# SiO¹⁸⁺: fourth level: bounds proved in Lean

## Problem

I want rigorous lower and upper bounds on the fourth lowest energy level, in hartree, of SiO¹⁸⁺ with its nuclei 1.5 bohr apart, among states with the symmetry ³Σ⁺ (total spin 1, orbital angular momentum 0 about the axis, even under reflection in a plane that contains the axis). Each multiplet counts as one level. The Hamiltonian is the nonrelativistic Coulomb one, with fixed point nuclei, and the energy includes their repulsion. The Lean file below gives their positions in bohr.

## Result

The exact value is between -176.42706618207 and -176.42483302605. The bounds differ by 0.0013% of the size of the lower one.

## The claim in Lean 4

```lean
import Mathlib

open MeasureTheory

abbrev Space := EuclideanSpace ℝ (Fin 3)

/-- `N` quantum particles: their masses, their potential energy, and a condition on their wave function. -/
structure Particles (N : ℕ) where
  mass : Fin N → ℝ
  potential : (Fin N → Space) → ℝ
  Allowed : ((Fin N → Space) → ℝ) → Prop

def Particles.IsState {N : ℕ} (S : Particles N) (ψ : (Fin N → Space) → ℝ) : Prop :=
  ContDiff ℝ (⊤ : ℕ∞) ψ ∧ HasCompactSupport ψ ∧ S.Allowed ψ ∧ ∫ x, ψ x ^ 2 = 1

noncomputable def kinetic {N : ℕ} (mass : Fin N → ℝ) (ψ : (Fin N → Space) → ℝ)
    (x : Fin N → Space) : ℝ :=
  ∑ i, ∑ k, fderiv ℝ ψ x (Pi.single i (EuclideanSpace.single k 1)) ^ 2 / (2 * mass i)

noncomputable def Particles.energy {N : ℕ} (S : Particles N) (ψ : (Fin N → Space) → ℝ) : ℝ :=
  ∫ x, (kinetic S.mass ψ x + S.potential x * ψ x ^ 2)

noncomputable def Particles.groundEnergy {N : ℕ} (S : Particles N) : ℝ :=
  sInf (S.energy '' {ψ | S.IsState ψ})

/-- The Pauli principle for electrons, of which the first `up` have spin up and the rest spin down. -/
def Pauli {N : ℕ} (up : ℕ) (ψ : (Fin N → Space) → ℝ) : Prop :=
  ∀ i j : Fin N, i ≠ j → (i.val < up ↔ j.val < up) → ∀ x, ψ (x ∘ Equiv.swap i j) = -ψ x

/-- The Coulomb energy of electrons at `x`, among nuclei given as (charge, position). -/
noncomputable def coulomb {N : ℕ} (nuclei : List (ℝ × Space)) (x : Fin N → Space) : ℝ :=
  ∑ i, ((∑ j ∈ Finset.Iio i, 1 / ‖x i - x j‖) - (nuclei.map fun n => n.1 / ‖x i - n.2‖).sum)

/-- The Coulomb repulsion of the nuclei, with each pair counted once. -/
noncomputable def nuclearRepulsion : List (ℝ × Space) → ℝ
  | [] => 0
  | n :: rest => (rest.map fun m => n.1 * m.1 / ‖n.2 - m.2‖).sum + nuclearRepulsion rest

/-- `N` electrons, `up` of them with spin up, among fixed nuclei. -/
noncomputable def molecule (N up : ℕ) (nuclei : List (ℝ × Space)) : Particles N where
  mass _ := 1
  potential x := coulomb nuclei x + nuclearRepulsion nuclei
  Allowed := Pauli up

/-- The same particles, with a further condition on their wave function. -/
def Particles.restrict {N : ℕ} (S : Particles N) (P : ((Fin N → Space) → ℝ) → Prop) : Particles N :=
  { S with Allowed := fun ψ => S.Allowed ψ ∧ P ψ }

/-- The same particles, with `V` added to their potential energy. -/
def Particles.perturb {N : ℕ} (S : Particles N) (V : (Fin N → Space) → ℝ) : Particles N :=
  { S with potential := fun x => S.potential x + V x }

/-- The energy levels, by the min-max principle. They are counted from 0, with multiplicity. -/
noncomputable def Particles.level {N : ℕ} (S : Particles N) (k : ℕ) : ℝ :=
  sInf {E | ∃ ψ : Fin (k + 1) → (Fin N → Space) → ℝ, ∀ c : Fin (k + 1) → ℝ, ∑ a, c a ^ 2 = 1 →
    S.IsState (∑ a, c a • ψ a) ∧ S.energy (∑ a, c a • ψ a) ≤ E}

noncomputable def mean {N : ℕ} (f ψ : (Fin N → Space) → ℝ) : ℝ :=
  ∫ x, f x * ψ x ^ 2

/-- The value of `A` in the ground state, or its least value if there are several: the lower limit of
`A ψ` as the energy of `ψ` tends to the lowest. -/
noncomputable def Particles.groundValue {N : ℕ} (S : Particles N) (A : ((Fin N → Space) → ℝ) → ℝ) : ℝ :=
  sSup {a | ∃ ε > 0, ∀ ψ, S.IsState ψ → S.energy ψ ≤ S.groundEnergy + ε → a ≤ A ψ}

/-- Fock's condition that the spin can't be raised. With `Pauli up`, it makes the total spin exactly `up - N / 2`. -/
def PureSpin {N : ℕ} (up : ℕ) (ψ : (Fin N → Space) → ℝ) : Prop :=
  ∀ j : Fin N, up ≤ j.val → ∀ x, ψ x = ∑ i : Fin N with i.val < up, ψ (x ∘ Equiv.swap i j)

/-- Applying `g` to all the positions at once multiplies `ψ` by `s`. -/
def HasSign {N : ℕ} (g : Space → Space) (s : ℝ) (ψ : (Fin N → Space) → ℝ) : Prop :=
  ∀ x, ψ (g ∘ x) = s * ψ x

noncomputable def rotateAboutZ (θ : ℝ) (r : Space) : Space :=
  !₂[Real.cos θ * r 0 - Real.sin θ * r 1, Real.sin θ * r 0 + Real.cos θ * r 1, r 2]

/-- `ψ` combines only the total orbital angular momenta `m` and `-m` about the z axis. -/
def HasAxialMomentum {N : ℕ} (m : ℕ) (ψ : (Fin N → Space) → ℝ) : Prop :=
  ∀ θ x, ψ (rotateAboutZ θ ∘ x) + ψ (rotateAboutZ (-θ) ∘ x) = 2 * Real.cos (m * θ) * ψ x

noncomputable def nuclei : List (ℝ × Space) :=
  [(14, !₂[0, 0, -0.545]), (8, !₂[0, 0, 0.955])]

noncomputable def states : Particles 4 :=
  (molecule 4 3 nuclei).restrict fun ψ =>
    PureSpin 3 ψ ∧
    HasAxialMomentum 0 ψ ∧
    HasSign (fun r => !₂[r 0, -r 1, r 2]) 1 ψ

noncomputable def quantity : ℝ :=
  states.level 3

def Claim (bound : ℝ) : Prop :=
  bound ≤ quantity
```

## Numerical facts

These assertions were checked in ball arithmetic. The proof assumes them, as the proposition `Facts` about exact real numbers, with their definitions in the namespace `Numerics`. A body of `...` stands for an array in the certificate.

```python
bits = 128

# ---------------------------------------------------------------------------
# Correlated Gaussians in k <= 3 electrons, centred on the axis.
# A Gaussian is exp(-sum A(a,b) y_a.y_b), where y_0 is the unit vector along z.
# ---------------------------------------------------------------------------
def size(k: Nat) -> Nat: ...
def par1(i: Nat, f: Nat) -> Real: ...
def par2(i: Nat, f: Nat) -> Real: ...
def par3(i: Nat, f: Nat) -> Real: ...
def cv(i: Nat) -> Real: ...

def par(k: Nat, i: Nat, f: Nat) -> Real:
    return 1 if k == 0 else par1(i, f) if k == 1 else par2(i, f) if k == 2 else par3(i, f)

def raw(k: Nat, i: Nat, a: Nat, b: Nat) -> Real:
    def z(c: Nat) -> Real:
        return par(k, i, k * (k + 1) // 2 + c)
    def g(c: Nat, d: Nat) -> Real:
        return 0 if c == d else par(k, i, k + c + d - 2)
    def pull(c: Nat) -> Real:
        return par(k, i, c) * (z(c) - 0.545) + sum(g(c, d + 1) * (z(c) - z(d + 1)) for d in range(k))
    return (0 if a < b else sum(pull(c + 1) * (z(c + 1) - 0.545) for c in range(k)) if a == 0 else -pull(a) if b == 0
            else par(k, i, a) + sum(g(a, d + 1) for d in range(k)) if a == b else -g(a, b))

@table(size(1) + 1, 2, 2)
def raw1(i: Nat, a: Nat, b: Nat) -> Real:
    return raw(1, i, a, b)
@table(size(2) + 1, 3, 3)
def raw2(i: Nat, a: Nat, b: Nat) -> Real:
    return raw(2, i, a, b)
@table(size(3) + 1, 4, 4)
def raw3(i: Nat, a: Nat, b: Nat) -> Real:
    return raw(3, i, a, b)

def lower(k: Nat, i: Nat, a: Nat, b: Nat) -> Real:
    return 0 if k == 0 else raw1(i, a, b) if k == 1 else raw2(i, a, b) if k == 2 else raw3(i, a, b)
def base(k: Nat, i: Nat, a: Nat, b: Nat) -> Real:
    return lower(k, i, max(a, b), min(a, b))
def trace(k: Nat, i: Nat) -> Real:
    return sum(base(k, i, c + 1, c + 1) for c in range(k))
# The kinetic energy multiplies the Gaussian by this quadratic form.
def lap(k: Nat, i: Nat, a: Nat, b: Nat) -> Real:
    return (3 * trace(k, i) if a == 0 and b == 0 else 0) - 2 * sum(base(k, i, c + 1, a) * base(k, i, c + 1, b) for c in range(k))
def wide(k: Nat, i: Nat) -> Real:
    return 0.2 / (trace(k, i) + 0.01)
def fine(k: Nat, i: Nat) -> Real:
    return wide(k, i) * (0.00000003 + 0.0000000001 * sqrt(sqrt(trace(k, i))))

assert all(0 < fine(k, i) and fine(k, i) < wide(k, i)
           and psd(k, lambda a, b: base(k, i, a + 1, b + 1) - wide(k, i) * lap(k, i, a + 1, b + 1) - (0.000001 if a == b else 0))
           and psd(k, lambda a, b: base(k, i, a + 1, b + 1) + wide(k, i) * lap(k, i, a + 1, b + 1) - (0.000001 if a == b else 0))
           for k in range(4) for i in range(size(k) + 1))

# A list is coded as arity + 4 * mode + 16 * count + 2^20 * offset.
# Mode 1 is a finite difference for its kinetic energy, and mode 2 bounds the error of that.
def mode(L: Nat) -> Nat:
    return L // 4 % 4
def count(L: Nat) -> Nat:
    return L // 16 % 65536
def length(L: Nat) -> Nat:
    return count(L) if mode(L) == 0 else 2 * count(L)
def entry(L: Nat, t: Nat) -> Nat:
    return min(L // 1048576 + t, size(L % 4))
def sign(t: Nat) -> Real:
    return 1 if t % 2 == 0 else -1
def coef(L: Nat, t: Nat) -> Real:
    k = L % 4
    i = entry(L, t // 2)
    return (par(k, entry(L, t), 0) if mode(L) == 0 else sign(t) * par(k, i, 0) / (2 * fine(k, i)) if mode(L) == 1
            else abs(par(k, i, 0)) * fine(k, i) ** 2 / (2 * wide(k, i) ** 3))
def mat(L: Nat, t: Nat, a: Nat, b: Nat) -> Real:
    k = L % 4
    i = entry(L, t // 2)
    return (base(k, entry(L, t), a, b) if mode(L) == 0
            else base(k, i, a, b) - sign(t) * (fine(k, i) if mode(L) == 1 else wide(k, i)) * lap(k, i, a, b))

# The digits of P say which variables of the integral the list's electrons are.
def pos(P: Nat, a: Nat) -> Nat:
    return 0 if a == 0 else P // 4 ** (a - 1) % 4 + 1
def placed(L: Nat, P: Nat, t: Nat, p: Nat, q: Nat) -> Real:
    return sum(sum(mat(L, t, a, b) if pos(P, b) == q else 0 for b in range(L % 4 + 1)) if pos(P, a) == p else 0 for a in range(L % 4 + 1))

# A faster boys(0, x), with a relative error below 1e-18.
@table(36100)
def node(i: Nat) -> Real:
    return 100 - i / 32
@table(36100, 8)
def taylor(i: Nat, n: Nat) -> Real:
    return boys(n, node(i)) / factorial(n)
def find(y: Real, i: Nat, w: Nat, d: Nat) -> Nat:
    return i if d == 0 else find(y, i if y < i + w else i + w, w // 2, d - 1)
def boys0(x: Real) -> Real:
    i = min(find(3200.4321 - 32 * x, 0, 32768, 16), 36000)
    h = node(i) - x
    return (taylor(i, 0) + h * (taylor(i, 1) + h * (taylor(i, 2) + h * (taylor(i, 3) + h * (taylor(i, 4) + h * (taylor(i, 5) + h * (taylor(i, 6) + h * taylor(i, 7)))))))
            if abs(h) < 0.02 else boys(0, x))
tworoot = 2 / sqrt(pi)

# Integrals of a Gaussian times 1/r^p, by eliminating one electron after another.
# The values 3 and 4 of p stand for 1 and 2, computed with boys0.
def k1(p: Nat, Z: Real, d: Real, b00: Real, b10: Real, b11: Real) -> Real:
    e = d * b11
    m = b10 / b11
    s = exp(m * b10 - b00) / (e * sqrt(e))
    def first(r: Real) -> Real:
        y = sqrt(b11) * r
        return erf(y) / r if 0.000000000001 < y else 2 / sqrt(pi) * sqrt(b11) * boys(0, y * y)
    def second(r: Real) -> Real:
        x = -(b11 * r * r)
        return 2 * b11 * exp(x) * boys(0, x)
    def quick1(r: Real) -> Real:
        q = sqrt(b11)
        y = q * r
        return tworoot * q * boys0(y * y) if y < 9.9 else first(r)
    def quick2(r: Real) -> Real:
        x = -(b11 * r * r)
        return 2 * b11 * exp(x) * boys0(x)
    return (s if p == 0 else s * first(abs(m + Z)) if p == 1 else s * second(m + Z) if p == 2
            else s * quick1(abs(m + Z)) if p == 3 else s * quick2(m + Z))
def k2n(p: Nat, Z: Real, d: Real, b00: Real, b10: Real, b11: Real, b20: Real, b21: Real, b22: Real) -> Real:
    t = b21 / b22
    return k1(p, Z, d, b00 - b20 / b22 * b20, b10 - t * b20, b11 - t * b21)
def k2(p: Nat, c: Nat, Z: Real, d: Real, b00: Real, b10: Real, b11: Real, b20: Real, b21: Real, b22: Real) -> Real:
    def shear(u: Real) -> Real:
        v = b22 + b21 + u
        return k2n(p, Z, d * v, b00, b10, b11, b20 + b10, u, v)
    return shear(b21 + b11) if c == 2 else k2n(p, Z, d * b22, b00, b10, b11, b20, b21, b22)
def k3(p: Nat, c: Nat, Z: Real, d: Real, b00: Real, b10: Real, b11: Real, b20: Real, b21: Real, b22: Real,
       b30: Real, b31: Real, b32: Real, b33: Real) -> Real:
    t = b31 / b33
    u = b32 / b33
    return k2(p, c, Z, d * b33, b00 - b30 / b33 * b30, b10 - t * b30, b11 - t * b31, b20 - u * b30, b21 - u * b31, b22 - u * b32)
def k4(p: Nat, c: Nat, Z: Real, d: Real, b00: Real, b10: Real, b11: Real, b20: Real, b21: Real, b22: Real,
       b30: Real, b31: Real, b32: Real, b33: Real, b40: Real, b41: Real, b42: Real, b43: Real, b44: Real) -> Real:
    t = b41 / b44
    u = b42 / b44
    v = b43 / b44
    return k3(p, c, Z, d * b44, b00 - b40 / b44 * b40, b10 - t * b40, b11 - t * b41, b20 - u * b40, b21 - u * b41, b22 - u * b42,
              b30 - v * b40, b31 - v * b41, b32 - v * b42, b33 - v * b43)

def centre(c: Nat) -> Real:
    return 0 if c == 2 else -0.545 if c == 0 else 0.955

# The integral over k electrons of a product of four lists and 1/r^p.
# Here r is the distance from electron 1 to nucleus c, or to electron 2 if c is 2.
def leaf(k: Nat, p: Nat, c: Nat, L1: Nat, P1: Nat, L2: Nat, P2: Nat, L3: Nat, P3: Nat, L4: Nat, P4: Nat) -> Real:
    Z = centre(c)
    one = real(1)
    n2 = length(L2)
    n4 = length(L4)
    n = length(L1) * n2
    m = length(L3) * n4
    @table(length(L1), k + 1, k + 1)
    def f1(t: Nat, a: Nat, b: Nat) -> Real:
        return placed(L1, P1, t, a, b)
    @table(n2, k + 1, k + 1)
    def f2(t: Nat, a: Nat, b: Nat) -> Real:
        return placed(L2, P2, t, a, b)
    @table(length(L3), k + 1, k + 1)
    def f3(t: Nat, a: Nat, b: Nat) -> Real:
        return placed(L3, P3, t, a, b)
    @table(n4, k + 1, k + 1)
    def f4(t: Nat, a: Nat, b: Nat) -> Real:
        return placed(L4, P4, t, a, b)
    @table(n, k + 1, k + 1)
    def X(t: Nat, a: Nat, b: Nat) -> Real:
        return f1(t // n2, a, b) + f2(t % n2, a, b)
    @table(m, k + 1, k + 1)
    def Y(t: Nat, a: Nat, b: Nat) -> Real:
        return f3(t // n4, a, b) + f4(t % n4, a, b)
    @table(n)
    def cx(t: Nat) -> Real:
        return coef(L1, t // n2) * coef(L2, t % n2)
    @table(m)
    def cy(t: Nat) -> Real:
        return coef(L3, t // n4) * coef(L4, t % n4)
    def ker(s: Nat, t: Nat) -> Real:
        def B(a: Nat, b: Nat) -> Real:
            return X(s, a, b) + Y(t, a, b)
        return (k1(p, Z, one, B(0, 0), B(1, 0), B(1, 1)) if k == 1
                else k2(p, c, Z, one, B(0, 0), B(1, 0), B(1, 1), B(2, 0), B(2, 1), B(2, 2)) if k == 2
                else k3(p, c, Z, one, B(0, 0), B(1, 0), B(1, 1), B(2, 0), B(2, 1), B(2, 2), B(3, 0), B(3, 1), B(3, 2), B(3, 3)) if k == 3
                else k4(p, c, Z, one, B(0, 0), B(1, 0), B(1, 1), B(2, 0), B(2, 1), B(2, 2), B(3, 0), B(3, 1), B(3, 2), B(3, 3),
                        B(4, 0), B(4, 1), B(4, 2), B(4, 3), B(4, 4)))
    return (pi * sqrt(pi)) ** k * (
        sum(cx(s) * (cy(s) * ker(s, s) + 2 * sum(cy(t) * ker(s, t) for t in range(s))) for s in range(n))
        if L1 == L3 and P1 == P3 and L2 == L4 and P2 == P4
        else sum(cx(s) * sum(cy(t) * ker(s, t) for t in range(m)) for s in range(n)))

# The sum of the norms of the terms of a product of two lists, with the weight 1/r^p.
def bulk(k: Nat, p: Nat, c: Nat, L1: Nat, P1: Nat, L2: Nat, P2: Nat) -> Real:
    Z = centre(c)
    one = real(1)
    n2 = length(L2)
    def ker(t: Nat) -> Real:
        def B(a: Nat, b: Nat) -> Real:
            X = placed(L1, P1, t // n2, a, b) + placed(L2, P2, t % n2, a, b)
            return X + X
        return (k1(p, Z, one, B(0, 0), B(1, 0), B(1, 1)) if k == 1
                else k2(p, c, Z, one, B(0, 0), B(1, 0), B(1, 1), B(2, 0), B(2, 1), B(2, 2)) if k == 2
                else k3(p, c, Z, one, B(0, 0), B(1, 0), B(1, 1), B(2, 0), B(2, 1), B(2, 2), B(3, 0), B(3, 1), B(3, 2), B(3, 3)) if k == 3
                else k4(p, c, Z, one, B(0, 0), B(1, 0), B(1, 1), B(2, 0), B(2, 1), B(2, 2), B(3, 0), B(3, 1), B(3, 2), B(3, 3),
                        B(4, 0), B(4, 1), B(4, 2), B(4, 3), B(4, 4)))
    return sum(abs(coef(L1, t // n2) * coef(L2, t % n2)) * sqrt((pi * sqrt(pi)) ** k * ker(t)) for t in range(length(L1) * n2))

def volume3(a: Real) -> Real:
    return pi * sqrt(pi) / (a * sqrt(a))

# Integrates electron k + 1 out of a product of two lists, and bounds the distance from the result to a third list,
# by cutting both into h + 1 pieces.
def cdist(k: Nat, h: Nat, L1: Nat, P1: Nat, L2: Nat, P2: Nat, L3: Nat, P3: Nat) -> Real:
    Z = centre(0)
    one = real(1)
    n2 = length(L2)
    n = length(L1) * n2
    m = length(L3)
    @table(length(L1), k + 2, k + 2)
    def f1(t: Nat, a: Nat, b: Nat) -> Real:
        return placed(L1, P1, t, a, b)
    @table(n2, k + 2, k + 2)
    def f2(t: Nat, a: Nat, b: Nat) -> Real:
        return placed(L2, P2, t, a, b)
    def X(t: Nat, a: Nat, b: Nat) -> Real:
        return f1(t // n2, a, b) + f2(t % n2, a, b)
    def piece(u: Nat, nu: Nat, v: Nat, nv: Nat) -> Real:
        @table(nu + nv, k + 1, k + 1)
        def Y(t: Nat, a: Nat, b: Nat) -> Real:
            return (X(u + t, a, b) - X(u + t, k + 1, a) / X(u + t, k + 1, k + 1) * X(u + t, k + 1, b) if t < nu
                    else placed(L3, P3, v + (t - nu), a, b))
        @table(nu + nv)
        def cy(t: Nat) -> Real:
            return coef(L1, (u + t) // n2) * coef(L2, (u + t) % n2) * volume3(X(u + t, k + 1, k + 1)) if t < nu else -coef(L3, v + (t - nu))
        def ker(s: Nat, t: Nat) -> Real:
            def B(a: Nat, b: Nat) -> Real:
                return Y(s, a, b) + Y(t, a, b)
            return (k1(0, Z, one, B(0, 0), B(1, 0), B(1, 1)) if k == 1
                    else k2(0, 0, Z, one, B(0, 0), B(1, 0), B(1, 1), B(2, 0), B(2, 1), B(2, 2)))
        return sqrt((pi * sqrt(pi)) ** k * sum(cy(s) * (cy(s) * ker(s, s) + 2 * sum(cy(t) * ker(s, t) for t in range(s))) for s in range(nu + nv)))
    return sum(piece(c * n // (h + 1), (c + 1) * n // (h + 1) - c * n // (h + 1), c * m // (h + 1), (c + 1) * m // (h + 1) - c * m // (h + 1))
               for c in range(h + 1))

# The same for two lists in one electron.
def ldist(h: Nat, L: Nat, M: Nat) -> Real:
    Z = centre(0)
    one = real(1)
    n = length(L)
    m = length(M)
    def piece(u: Nat, nu: Nat, v: Nat, nv: Nat) -> Real:
        @table(nu + nv, 2, 2)
        def Y(t: Nat, a: Nat, b: Nat) -> Real:
            return placed(L, 0, u + t, a, b) if t < nu else placed(M, 0, v + (t - nu), a, b)
        @table(nu + nv)
        def cy(t: Nat) -> Real:
            return coef(L, u + t) if t < nu else -coef(M, v + (t - nu))
        def ker(s: Nat, t: Nat) -> Real:
            return k1(0, Z, one, Y(s, 0, 0) + Y(t, 0, 0), Y(s, 1, 0) + Y(t, 1, 0), Y(s, 1, 1) + Y(t, 1, 1))
        return sqrt((pi * sqrt(pi)) ** 1 * sum(cy(s) * (cy(s) * ker(s, s) + 2 * sum(cy(t) * ker(s, t) for t in range(s))) for s in range(nu + nv)))
    return sum(piece(c * n // (h + 1), (c + 1) * n // (h + 1) - c * n // (h + 1), c * m // (h + 1), (c + 1) * m // (h + 1) - c * m // (h + 1))
               for c in range(h + 1))

# ---------------------------------------------------------------------------
# Counting the levels of one electron, in prolate spheroidal coordinates.
# Certificate c is a piecewise linear subsolution of a Riccati equation, which restarts at each node.
# ---------------------------------------------------------------------------
# A lower bound for the repulsion by an electron in the Si 1s orbital, at distance r from that nucleus.
def screen(r: Real) -> Real:
    return sum(abs(par1(i, 0)) * exp(-(abs(par1(i, 1)) * r ** 2)) for i in range(12))
# This is 0 if a separable potential lies below it.
def cells() -> Nat: ...
unscreened = sum(0 if (2 + (real(i) + 1) / 2000) * (1.32 - i / 2000 * screen(0.75 * ((real(i) + 1) / 2000))) < 0.177 / ((real(i) + 1) / 2000 + 0.5) ** 4
                 else 1 for i in range(cells()))
# The multiple of it that is added to the operator whose kinetic energy is reduced by a.
def boost(a: Real) -> Real:
    return 1.5 if a < 0.0505 else 0

def roff(c: Nat) -> Nat: ...
def rlen(c: Nat) -> Nat: ...
def rdat(i: Nat, f: Nat) -> Real: ...
def rflag(i: Nat) -> Nat: ...

def cell(s: Real, u0: Real, u1: Real, u2: Real, m: Real, t: Real, h: Real, u: Real, d: Real, l: Real) -> Real:
    p0 = s * (t * t - 1)
    p1 = 2 * s * t
    w = m * l * l + d + u * u
    c0 = u0 + u1 * t + u2 * t * t + m * (2 * l - l * l * 0.000001) - p1 * u - p0 * w
    c1 = u1 + 2 * u2 * t - p1 * d - 2 * s * u - p1 * w - p0 * 2 * u * d
    c2 = u2 - 2 * s * d - s * w - p1 * 2 * u * d - p0 * d * d
    c3 = -(s * 2 * u * d) - p1 * d * d
    c4 = -(s * d * d)
    return min(c0, c0 + c1 * h) - abs(c2) * h ** 2 - abs(c3) * h ** 3 - abs(c4) * h ** 4

# This is positive if step i of certificate c is valid.
def step(c: Nat, s: Real, u0: Real, u1: Real, u2: Real, m: Real, w: Real, i: Nat) -> Real:
    t = rdat(roff(c) + i, 0)
    h = rdat(roff(c) + (i + 1), 0) - t
    u = rdat(roff(c) + i, 1) if rflag(roff(c) + i) == 0 else rdat(roff(c) + i, 2)
    return min(h, cell(s, u0 - w / (max(0, abs(t + h / 2 - 1) - h / 2) + 0.5) ** 4, u1, u2, m, t, h, u, (rdat(roff(c) + (i + 1), 1) - u) / h, 1 / (s * ((t + h / 2) ** 2 - 1) + 0.000001)))

# The number of nodes, or at least 1000 if the certificate is not valid.
def nodes(c: Nat, s: Real, last: Real, u0: Real, u1: Real, u2: Real, m: Real, w: Real) -> Nat:
    return (sum(rflag(roff(c) + i) if 0 < step(c, s, u0, u1, u2, m, w, i) else 1000 for i in range(rlen(c)))
            if rdat(roff(c) + 0, 0) == s and rdat(roff(c) + rlen(c), 0) == last and 0 <= s * (last * last - 1) * rdat(roff(c) + rlen(c), 1)
            else 1000)

def beta(c: Nat, j: Nat) -> Real: ...

# A bound on the number of levels below E of (1 - a) T + V + u screen, with squared axial momentum m, if it is below 1000.
def levels(c: Nat, a: Real, u: Real, E: Real, m: Real) -> Nat:
    P1 = (33 - 1.485 * u) / (1 - a)
    P2 = -(9 * E) / (8 * (1 - a))
    P3 = (9 - 1.485 * u) / (1 - a)
    w = 0.199125 * u / (1 - a)
    return (sum(0 if nodes(40 * c + j, -1, 1, -(beta(c, j) + 0.000001), -P3, -P2, m, w) <= j and beta(c, j) <= beta(c, j + 1) else 1000 for j in range(11))
            + sum(nodes(40 * c + 20 + j, 1, 16, beta(c, j), -P1, P2, m, 0) for j in range(10))
            if a < 1 and E < -2 and P1 * P1 < 4 * P2 * beta(c, 10) and 0 <= u and unscreened == 0 and 34000 < cells() else 1000)

# Symmetry classes: 0 any, 1 even in x and y, 2 odd in x, 3 odd in y, 4 axial.
def counted(c: Nat, sym: Nat, a: Real, u: Real, E: Real) -> Nat:
    return (levels(2 * c, a, u, E, real(1) if sym == 2 or sym == 3 else 0)
            + 1000 * levels(2 * c + 1, a, u, E, real(1) if sym == 0 else real(100) if sym == 4 else 4))

def slope(k: Nat) -> Real: ...
def level(c: Nat) -> Real: ...
def spare(c: Nat) -> Real: ...
def kap(a: Nat, d: Nat) -> Real: ...
def core() -> Real: ...
def nmain() -> Nat: ...

# The same count, orthogonally to the two 1s orbitals, for (1 - a) T + V below level(c). It is 2 more than that.
def reduced(c: Nat, sym: Nat, a: Real) -> Nat:
    return (counted(c, sym, spare(c), boost(a), level(c) + 0.006 + 0.15 * boost(a))
            if 0 < a and a < spare(c) and spare(c) * a / (spare(c) - a) * 98.1 - 103.33 + 26.5 * boost(a) < level(c)
            and spare(c) * a / (spare(c) - a) * 32.1 - 41.35 + 0.85 * boost(a) < level(c) else 1000)

assert (all(reduced(k, 0, slope(k)) <= 2 for k in range(12))
        and reduced(12, 4, slope(3)) <= nmain() + 2 and nmain() < 100 and level(3) <= level(12)
        and reduced(13, 1, slope(1)) <= 5 and level(1) <= level(13)
        and counted(14, 2, slope(1), boost(slope(1)), level(14)) <= 0 and counted(15, 2, slope(1), boost(slope(1)), level(15)) <= 1 and level(14) <= level(15)
        and all(slope(k) < 0.0505 if k == 1 or k == 3 else 0.0505 < slope(k) for k in range(12)))

# Moments about the Si nucleus of the square of a list in one electron: 1, z and r^2.
def moment(L: Nat, k: Nat) -> Real:
    def term(s: Nat, t: Nat) -> Real:
        a = placed(L, 0, s, 1, 1) + placed(L, 0, t, 1, 1)
        b = placed(L, 0, s, 1, 0) + placed(L, 0, t, 1, 0)
        z = 0.545 - b / a
        return (coef(L, s) * coef(L, t) * (volume3(a) * exp(b / a * b - (placed(L, 0, s, 0, 0) + placed(L, 0, t, 0, 0))))
                * (1 if k == 0 else z if k == 1 else z ** 2 + 1.5 / a))
    return sum(term(t // length(L), t % length(L)) for t in range(length(L) * length(L)))

# ---------------------------------------------------------------------------
# Sectors: each electron is in the Si 1s orbital (0), the O 1s orbital (1) or neither (2).
# ---------------------------------------------------------------------------
def kind(a: Nat, b: Nat, c: Nat, d: Nat) -> Nat:
    return (1 if a == 0 or b == 0 or c == 0 else 0) + (2 if a == 1 or b == 1 or c == 1 else 0) + 4 * d
def eff(k: Nat) -> Real:
    return (level(16) - 0.000001 if k == 3
            else min(level(17) + level(18), level(14) + level(15)) / 2 - 0.000001 if k == 1 else level(k))
def orb(t: Nat, k: Nat) -> Real:
    u = 1.5 if k == 1 or k == 3 else 0
    return -103.33408 if t == 0 else -41.35589 + 0.54 * u if t == 1 else eff(k) - 0.061 * u
def wt(a: Nat, d: Nat) -> Real:
    return (core() if a == 0 and d == 0 else 0) - kap(a, d)
def wt3(a: Nat, b: Nat, c: Nat, d: Nat) -> Real:
    return 0 if b == 0 or c == 0 else wt(a, d)
def floor(a: Nat, b: Nat, c: Nat, d: Nat) -> Real:
    k = kind(a, b, c, d)
    return (1000000000000 if (a == b and a < 2) or (a == c and a < 2) or (b == c and b < 2)
            else orb(a, k) + orb(b, k) + orb(c, k) + orb(d, k) + (wt3(a, b, c, d) + wt3(b, a, c, d) + wt3(c, b, a, d)) - 0.036)
def orbit(a: Nat, b: Nat, c: Nat, d: Nat) -> Nat:
    return 4 ** a + 4 ** b + 4 ** c + 64 * d
def pick(i: Nat, a: Nat, b: Nat, c: Nat, d: Nat) -> Nat:
    return a if i == 0 else b if i == 1 else c if i == 2 else d
# This is 0 if all the electrons in the bit mask S are in neither orbital.
def outer(S: Nat, a: Nat, b: Nat, c: Nat, d: Nat) -> Nat:
    return sum(S // 2 ** i % 2 * (2 - pick(i, a, b, c, d)) for i in range(4))

# ---------------------------------------------------------------------------
# The values and error bounds that Solution.lean refers to, step by step.
# ---------------------------------------------------------------------------
def g0(a0: Nat, a1: Nat) -> Real: return leaf(1, 0, 0, a0, 0, 16, 0, a1, 0, 16, 0)
def g1(a0: Real) -> Real: return sqrt(a0)
def g2(a0: Real, a1: Real) -> Real: return (a0 / a1)
def g3(a0: Real, a1: Real) -> Real: return (a0 * a1)
def g4(a0: Real, a1: Real) -> Real: return (a0 - a1)
def g5(a0: Real) -> Real: return (-a0)
def g6(a0: Real, a1: Real) -> Real: return (a0 + a1)
def g7(a0: Real) -> Real: return abs(a0)
def g8(a0: Nat, a1: Nat, a2: Nat) -> Real: return leaf(2, 0, 0, a0, 1, 16, 0, a1, 0, a2, 1)
def g9(a0: Nat, a1: Nat, a2: Nat) -> Real: return leaf(2, 1, 0, a0, 0, a1, 1, a2, 4, 16, 0)
def g10(a0: Nat, a1: Nat, a2: Nat) -> Real: return leaf(2, 1, 0, a0, 0, a1, 1, a2, 1, 16, 0)
def g11(a0: Nat, a1: Nat, a2: Nat) -> Real: return leaf(2, 1, 2, a0, 0, a1, 1, a2, 1, 16, 0)
def g12(a0: Nat, a1: Nat, a2: Nat) -> Real: return leaf(2, 0, 0, a0, 0, a1, 1, a2, 1, 16, 0)
def g13(a0: Nat, a1: Nat, a2: Nat, a3: Nat) -> Real: return leaf(2, 3, 2, a0, 0, a1, 1, a2, 1, a3, 0)
# Left out here: 21 repetitive lines, which define g14, g15, g16, g17, g18, g19, g20, g21, g22, g23, g24, g25 and more.

def g35(a0: Nat) -> Real: return bulk(1, 2, 0, a0, 0, 16, 0)
def g36(a0: Nat, a1: Nat) -> Real: return leaf(1, 4, 1, a0, 0, 16, 0, a1, 0, 16, 0)
def g37(a0: Nat) -> Real: return bulk(1, 2, 1, a0, 0, 16, 0)
def g38(a0: Nat, a1: Nat) -> Real: return leaf(1, 1, 0, a0, 0, 16, 0, a1, 0, 16, 0)
def g39(a0: Nat, a1: Nat) -> Real: return leaf(1, 1, 1, a0, 0, 16, 0, a1, 0, 16, 0)
def g40(a0: Nat, a1: Nat) -> Real: return leaf(1, 0, 0, 16, 0, 16, 0, a0, 0, a1, 0)
def g41(a0: Nat, a1: Nat) -> Real: return leaf(1, 3, 0, a0, 0, 16, 0, a1, 0, 16, 0)
def g42(a0: Nat) -> Real: return bulk(1, 0, 0, a0, 0, 16, 0)
def g43(a0: Nat, a1: Nat) -> Real: return leaf(1, 3, 1, a0, 0, 16, 0, a1, 0, 16, 0)
def g44(a0: Nat) -> Real: return bulk(1, 0, 1, a0, 0, 16, 0)
def g45(a0: Nat, a1: Nat) -> Real: return leaf(1, 0, 0, a0, 0, 16, 0, 16, 0, a1, 0)
def g46(a0: Nat, a1: Nat, a2: Nat, a3: Nat) -> Real: return leaf(1, 0, 0, a0, 0, a1, 0, a2, 0, a3, 0)
def g47(a0: Nat, a1: Nat, a2: Nat) -> Real: return leaf(1, 0, 0, a0, 0, a1, 0, a2, 0, 16, 0)
def g48(a0: Nat, a1: Nat, a2: Nat, a3: Nat) -> Real: return leaf(2, 4, 2, a0, 0, a1, 1, a2, 0, a3, 1)
def g49(a0: Nat, a1: Nat, a2: Nat) -> Real: return leaf(2, 3, 2, a0, 0, a1, 1, a2, 1, 16, 0)
def g50(a0: Nat, a1: Nat) -> Real: return leaf(2, 0, 0, a0, 1, 16, 0, a1, 1, 16, 0)
def g51(a0: Nat, a1: Nat) -> Real: return leaf(2, 0, 0, a0, 1, 16, 0, a1, 4, 16, 0)
def g52(a0: Nat, a1: Nat) -> Real: return bulk(2, 2, 2, a0, 0, a1, 1)
# Left out here: 22 repetitive lines, which define g53, g54, g55, g56, g57, g58, g59, g60, g61, g62, g63, g64 and more.

def g75(a0: Nat, a1: Nat, a2: Nat) -> Real: return cdist(1, 3, a0, 1, a1, 1, a2, 0)
def g76(a0: Nat, a1: Nat, a2: Nat) -> Real: return cdist(1, 3, a0, 4, a1, 1, a2, 0)
def g77(a0: Nat, a1: Nat, a2: Nat) -> Real: return cdist(1, 13, a0, 1, a1, 1, a2, 0)
def g78(a0: Nat, a1: Nat, a2: Nat) -> Real: return cdist(1, 13, a0, 4, a1, 1, a2, 0)
def g79(a0: Nat, a1: Nat, a2: Nat) -> Real: return cdist(1, 1, a0, 1, a1, 1, a2, 0)
def g80(a0: Nat, a1: Nat, a2: Nat) -> Real: return cdist(1, 1, a0, 4, a1, 1, a2, 0)
def g81(a0: Nat, a1: Nat, a2: Nat) -> Real: return cdist(1, 8, a0, 4, a1, 1, a2, 0)
def g82(a0: Nat, a1: Nat) -> Real: return ldist(1, a0, a1)
def g83(a0: Nat, a1: Nat, a2: Nat) -> Real: return cdist(1, 4, a0, 1, a1, 1, a2, 0)
def g84(a0: Nat, a1: Nat, a2: Nat) -> Real: return cdist(1, 4, a0, 4, a1, 1, a2, 0)
def g85(a0: Nat, a1: Nat, a2: Nat, a3: Nat) -> Real: return leaf(2, 1, 2, a0, 0, a1, 1, a2, 1, a3, 0)
def g86(a0: Nat, a1: Nat, a2: Nat) -> Real: return cdist(1, 15, a0, 1, a1, 1, a2, 0)
def g87(a0: Nat, a1: Nat, a2: Nat) -> Real: return cdist(1, 15, a0, 4, a1, 1, a2, 0)
def g88(a0: Nat, a1: Nat, a2: Nat) -> Real: return cdist(1, 7, a0, 1, a1, 1, a2, 0)
def g89(a0: Nat, a1: Nat, a2: Nat) -> Real: return cdist(1, 7, a0, 4, a1, 1, a2, 0)
def g90(a0: Real, a1: Real) -> Real: return min(a0, a1)
# Left out here: 155 repetitive lines, which define g91, g92, g93, g94, g95, g96, g97, g98, g99, g100, g101, g102 and more.

def g246(a0: Real, a1: Real, a2: Real) -> Real: return g6(g3(a0, a1), a2)
def g247(a0: Real, a1: Real, a2: Real, a3: Real) -> Real: return g246(a0, a1, g3(a2, a3))
def g248(a0: Real, a1: Real, a2: Real) -> Real: return g6(g6(a0, a1), a2)
def g249(a0: Real, a1: Real, a2: Real) -> Real: return g3(g3(a0, a1), a2)
def g250(a0: Real, a1: Real, a2: Real, a3: Real, a4: Real, a5: Real) -> Real: return g246(a0, a1, g247(a2, a3, a4, a5))
def g251(a0: Real, a1: Real, a2: Real, a3: Real) -> Real: return g248(a0, a1, g6(a2, a3))
def g252(a0: Real, a1: Real, a2: Real) -> Real: return g3(a0, g3(a1, a2))
def g253(a0: Real, a1: Real) -> Real: return g5(g3(a0, a1))
def g254(a0: Real, a1: Real, a2: Real, a3: Real, a4: Real) -> Real: return g246(a0, a1, g246(a2, a3, a4))
def g255(a0: Real, a1: Real) -> Real: return g1(g6(a0, a1))
def g256(a0: Real, a1: Real, a2: Real, a3: Real) -> Real: return g247(a0, a1, a2, g7(a3))
def g257(a0: Real, a1: Real, a2: Real, a3: Real) -> Real: return g3(g249(a0, a1, a2), a3)
def g258(a0: Real, a1: Real, a2: Real) -> Real: return g1(g248(a0, a1, a2))
def g259(a0: Real, a1: Real) -> Real: return g6(a0, g5(a1))
def g260(a0: Real, a1: Nat, a2: Nat, a3: Real, a4: Real) -> Real: return g247(a0, g0(a1, a2), a3, a4)
def g261(a0: Real, a1: Real, a2: Real, a3: Real, a4: Real, a5: Real, a6: Real) -> Real: return g250(a0, a1, a2, a3, a4, g3(a5, a6))
def g262(a0: Real, a1: Real, a2: Real, a3: Real, a4: Real) -> Real: return g258(a0, g246(a1, a2, a3), a4)
def g263(a0: Real, a1: Real) -> Real: return g6(g7(a0), a1)
def g264(a0: Real, a1: Real, a2: Real, a3: Real, a4: Real) -> Real: return g249(g249(a0, a1, a2), a3, a4)
def g265(a0: Real, a1: Real, a2: Real) -> Real: return g6(a0, g6(a1, a2))
def g266(a0: Real, a1: Real, a2: Real, a3: Real) -> Real: return g246(a0, g3(a1, a2), a3)
def g267(a0: Real, a1: Real, a2: Nat, a3: Nat, a4: Real, a5: Real) -> Real: return g262(a0, a1, g0(a2, a3), a4, a5)
def g268(a0: Real, a1: Real, a2: Real, a3: Real, a4: Real, a5: Real, a6: Real) -> Real: return g256(a0, g256(a1, a2, a3, a4), a5, a6)
def g269(a0: Real, a1: Real, a2: Real, a3: Real, a4: Real) -> Real: return g247(a0, g3(a1, a2), a3, a4)
def g270(a0: Real, a1: Real, a2: Real, a3: Real) -> Real: return g248(a0, g6(a1, a2), a3)
def g271(a0: Real, a1: Nat, a2: Nat, a3: Real, a4: Nat, a5: Nat) -> Real: return g260(a0, a1, a2, a3, g0(a4, a5))
def g272(a0: Real, a1: Real, a2: Real, a3: Real, a4: Real, a5: Real, a6: Real, a7: Real) -> Real: return g261(a0, a1, a2, g3(a3, a4), a5, a6, a7)
def g273(a0: Real, a1: Real, a2: Real, a3: Real, a4: Real) -> Real: return g251(a0, a1, a2, g6(a3, a4))
def g274(a0: Real, a1: Real, a2: Real, a3: Real, a4: Real, a5: Nat, a6: Nat) -> Real: return g250(a0, a1, a2, a3, a4, g0(a5, a6))
def g275(a0: Real, a1: Real, a2: Real, a3: Real, a4: Real, a5: Real, a6: Real) -> Real: return g247(g247(a0, a1, a2, a3), a4, a5, a6)
def g276(a0: Real, a1: Real, a2: Real, a3: Real, a4: Real) -> Real: return g246(a0, g252(a1, a2, a3), a4)
def g277(a0: Real, a1: Real, a2: Real, a3: Real) -> Real: return g248(a0, g3(a1, a2), a3)
def g278(a0: Real, a1: Real, a2: Real, a3: Real, a4: Real) -> Real: return g6(a0, g247(a1, a2, a3, a4))
def g279(a0: Real, a1: Real, a2: Real, a3: Nat, a4: Nat, a5: Real, a6: Nat, a7: Nat) -> Real: return g274(a0, a1, a2, g0(a3, a4), a5, a6, a7)
def g280(a0: Real, a1: Real, a2: Real, a3: Real, a4: Real, a5: Real) -> Real: return g254(a0, g3(a1, a2), a3, a4, a5)
def g281(a0: Real, a1: Nat, a2: Nat) -> Real: return g253(a0, g0(a1, a2))
def g282(a0: Real, a1: Real, a2: Real, a3: Real) -> Real: return g247(a0, a1, g7(a2), a3)
def g283(a0: Real, a1: Real, a2: Real, a3: Real, a4: Real, a5: Real, a6: Real, a7: Real) -> Real: return g250(a0, a1, a2, a3, a4, g249(a5, a6, a7))
def g284(a0: Real, a1: Real, a2: Real, a3: Real) -> Real: return g6(a0, g252(a1, a2, a3))
def g285(a0: Real, a1: Real, a2: Real, a3: Real, a4: Real, a5: Real, a6: Real) -> Real: return g270(a0, a1, a2, g251(a3, a4, a5, a6))
def g286(a0: Real, a1: Real, a2: Real, a3: Real, a4: Real, a5: Real, a6: Real, a7: Real) -> Real: return g268(a0, a1, a2, a3, a4, a5, g3(a6, a7))
def g287(a0: Nat, a1: Nat, a2: Real) -> Real: return g263(g0(a0, a1), a2)
def g288(a0: Real, a1: Real, a2: Real, a3: Real, a4: Real, a5: Real, a6: Real, a7: Real, a8: Real, a9: Real) -> Real: return g275(a0, a1, a2, a3, a4, g247(a5, a6, a7, a8), a9)
def g289(a0: Real, a1: Real, a2: Real, a3: Real, a4: Real, a5: Real, a6: Real, a7: Real, a8: Real) -> Real: return g250(a0, a1, a2, a3, a4, g257(a5, a6, a7, a8))
def g290(a0: Real, a1: Real, a2: Real, a3: Real) -> Real: return g6(g248(a0, a1, a2), a3)
def g291(a0: Real, a1: Real, a2: Real, a3: Real, a4: Real, a5: Real) -> Real: return g269(a0, a1, a2, a3, g3(a4, a5))
def g292(a0: Nat, a1: Nat, a2: Real, a3: Nat, a4: Nat, a5: Real, a6: Real) -> Real: return g267(g0(a0, a1), a2, a3, a4, a5, a6)
def g293(a0: Real, a1: Real, a2: Real, a3: Real) -> Real: return g246(a0, a1, g6(a2, a3))
def g294(a0: Real, a1: Real, a2: Real, a3: Real, a4: Real, a5: Real, a6: Real, a7: Real) -> Real: return g261(a0, g3(a1, a2), a3, a4, a5, a6, a7)
def g295(a0: Real, a1: Nat, a2: Nat, a3: Real, a4: Nat, a5: Nat, a6: Real, a7: Nat, a8: Nat) -> Real: return g279(a0, g0(a1, a2), a3, a4, a5, a6, a7, a8)
def g296(a0: Real, a1: Real, a2: Real) -> Real: return g6(a0, g255(a1, a2))
def g297(a0: Real, a1: Real, a2: Real, a3: Real, a4: Real, a5: Real) -> Real: return g247(a0, g249(a1, a2, a3), a4, a5)
def g298(a0: Real, a1: Real, a2: Real, a3: Real, a4: Real, a5: Real, a6: Real, a7: Real, a8: Real) -> Real: return g286(a0, a1, a2, a3, g259(a4, a5), a6, a7, a8)
def g299(a0: Real, a1: Real, a2: Real, a3: Real, a4: Real, a5: Real) -> Real: return g251(a0, a1, a2, g246(a3, a4, a5))
def g300(a0: Real, a1: Real, a2: Real) -> Real: return g6(a0, g3(a1, a2))
def g301(a0: Real, a1: Real, a2: Real, a3: Real, a4: Real, a5: Real, a6: Real, a7: Real, a8: Real, a9: Real) -> Real: return g298(a0, a1, a2, a3, a4, a5, a6, a7, g259(a8, a9))
def g302(a0: Real, a1: Real, a2: Real, a3: Real, a4: Real, a5: Real, a6: Real) -> Real: return g247(a0, g257(a1, a2, a3, a4), a5, a6)
def g303(a0: Nat, a1: Nat, a2: Real) -> Real: return g255(g0(a0, a1), a2)
def g304(a0: Real, a1: Real, a2: Real, a3: Real) -> Real: return g6(a0, g246(a1, a2, a3))
def g305(a0: Real, a1: Real, a2: Real, a3: Real, a4: Real, a5: Real, a6: Real, a7: Real, a8: Real) -> Real: return g272(a0, g3(a1, a2), a3, a4, a5, a6, a7, a8)
def g306(a0: Real, a1: Real, a2: Real, a3: Real, a4: Real, a5: Real) -> Real: return g276(a0, a1, a2, g259(a3, a4), a5)
def g307(a0: Real, a1: Real, a2: Real, a3: Real, a4: Real, a5: Real, a6: Real, a7: Real, a8: Real) -> Real: return g250(a0, a1, g247(a2, a3, a4, a5), a6, a7, a8)
def g308(a0: Real, a1: Real, a2: Real, a3: Real, a4: Real, a5: Real, a6: Real, a7: Real, a8: Real, a9: Real, a10: Real, a11: Real, a12: Real, a13: Real, a14: Real) -> Real: return g301(a0, a1, g280(a2, a3, a4, a5, a6, a7), a8, a9, a10, a11, a12, a13, a14)
def g309(a0: Real, a1: Real, a2: Real, a3: Real, a4: Real) -> Real: return g247(a0, a1, a2, g3(a3, a4))
def g310(a0: Real, a1: Real, a2: Real, a3: Real, a4: Real, a5: Real) -> Real: return g273(a0, g6(a1, a2), a3, a4, a5)
def g311(a0: Real, a1: Real, a2: Real, a3: Real, a4: Real, a5: Real, a6: Real, a7: Real, a8: Real, a9: Real, a10: Real) -> Real: return g251(g272(a0, a1, a2, a3, a4, a5, a6, a7), a8, a9, a10)
def g312(a0: Nat, a1: Nat) -> Real: return g5(g51(a0, a1))
def g313(a0: Real, a1: Real, a2: Nat, a3: Nat, a4: Nat, a5: Nat, a6: Real) -> Real: return g267(a0, a1, a2, a3, g0(a4, a5), a6)
def g314(a0: Real, a1: Real, a2: Real, a3: Real, a4: Real, a5: Real, a6: Real, a7: Real, a8: Real) -> Real: return g277(a0, a1, a2, g250(a3, a4, a5, a6, a7, a8))
def g315(a0: Real, a1: Real, a2: Real, a3: Real, a4: Real, a5: Real) -> Real: return g248(g266(a0, a1, a2, a3), a4, a5)
def g316(a0: Real, a1: Real, a2: Real, a3: Real, a4: Real, a5: Real, a6: Real, a7: Real) -> Real: return g280(a0, a1, a2, a3, g252(a4, a5, a6), a7)
def g317(a0: Real, a1: Nat, a2: Nat, a3: Real, a4: Real, a5: Real) -> Real: return g304(a0, g303(a1, a2, a3), a4, a5)
def g318(a0: Real, a1: Real, a2: Real, a3: Real, a4: Real) -> Real: return g247(g3(a0, a1), a2, a3, a4)
def g319(a0: Real, a1: Real, a2: Real, a3: Real, a4: Real, a5: Real, a6: Real, a7: Real, a8: Real, a9: Real, a10: Real, a11: Real, a12: Real, a13: Real, a14: Real, a15: Real) -> Real: return g308(a0, a1, a2, a3, a4, a5, a6, g6(a7, a8), a9, a10, a11, a12, a13, a14, a15)
def g320(a0: Real, a1: Real, a2: Real, a3: Real, a4: Real, a5: Real, a6: Real, a7: Real, a8: Real, a9: Real, a10: Real, a11: Real) -> Real: return g262(a0, a1, a2, a3, g316(a4, a5, a6, a7, a8, a9, a10, a11))
def g321(a0: Real, a1: Real, a2: Real, a3: Real, a4: Real, a5: Real, a6: Real, a7: Real, a8: Real, a9: Real, a10: Real) -> Real: return g256(a0, g286(a1, a2, a3, a4, a5, a6, a7, a8), a9, a10)
def g322(a0: Nat, a1: Nat, a2: Nat, a3: Nat, a4: Real, a5: Real, a6: Real) -> Real: return g317(g0(a0, a1), a2, a3, a4, a5, a6)
def g323(a0: Real, a1: Real, a2: Real, a3: Real) -> Real: return g263(a0, g246(a1, a2, a3))
def g324(a0: Real, a1: Real, a2: Real, a3: Real, a4: Real, a5: Real, a6: Real, a7: Real, a8: Real, a9: Real) -> Real: return g283(a0, a1, a2, g249(a3, a4, a5), a6, a7, a8, a9)
def g325(a0: Real, a1: Real, a2: Real, a3: Real, a4: Real, a5: Real, a6: Real, a7: Real, a8: Real, a9: Real) -> Real: return g250(a0, a1, a2, a3, a4, g264(a5, a6, a7, a8, a9))
def g326(a0: Real, a1: Real, a2: Real, a3: Real) -> Real: return g282(g7(a0), a1, a2, a3)
def g327(a0: Real, a1: Real) -> Real: return g1(g3(a0, a1))
def g328(a0: Real, a1: Real, a2: Real, a3: Real, a4: Real, a5: Real, a6: Real, a7: Real, a8: Real, a9: Real, a10: Real, a11: Real, a12: Real) -> Real: return g321(a0, a1, a2, a3, a4, a5, a6, a7, a8, a9, g252(a10, a11, a12))
def g329(a0: Real, a1: Nat, a2: Nat, a3: Real, a4: Real, a5: Real, a6: Real, a7: Nat, a8: Nat) -> Real: return g271(a0, a1, a2, g247(a3, a4, a5, a6), a7, a8)
def g330(a0: Real, a1: Real, a2: Real, a3: Real) -> Real: return g6(a0, g258(a1, a2, a3))
def g331(a0: Real, a1: Real, a2: Real, a3: Real, a4: Real, a5: Real, a6: Real, a7: Real) -> Real: return g297(a0, a1, a2, a3, a4, g249(a5, a6, a7))
def g332(a0: Real, a1: Real, a2: Real, a3: Real, a4: Real, a5: Real, a6: Real, a7: Real, a8: Real, a9: Real, a10: Real, a11: Real) -> Real: return g289(a0, a1, a2, g257(a3, a4, a5, a6), a7, a8, a9, a10, a11)
def g333(a0: Real, a1: Nat, a2: Nat) -> Real: return g3(a0, g0(a1, a2))
def g334(a0: Real, a1: Nat, a2: Nat, a3: Nat, a4: Nat, a5: Real, a6: Real, a7: Real) -> Real: return g327(a0, g322(a1, a2, a3, a4, a5, a6, a7))
def g335(a0: Real, a1: Real, a2: Real, a3: Real, a4: Nat, a5: Nat, a6: Real, a7: Real) -> Real: return g260(g247(a0, a1, a2, a3), a4, a5, a6, a7)
def g336(a0: Real, a1: Real, a2: Real, a3: Real, a4: Real, a5: Real, a6: Real, a7: Real, a8: Real, a9: Real, a10: Real, a11: Real, a12: Real, a13: Real, a14: Real) -> Real: return g328(a0, a1, a2, g246(a3, a4, a5), a6, a7, a8, a9, a10, a11, a12, a13, a14)
def g337(a0: Real, a1: Real, a2: Real) -> Real: return g6(a0, g253(a1, a2))
def g338(a0: Real, a1: Real, a2: Real, a3: Real, a4: Real, a5: Real) -> Real: return g254(a0, a1, a2, g3(a3, a4), a5)
def g339(a0: Real, a1: Real, a2: Real, a3: Real) -> Real: return g6(g246(a0, a1, a2), a3)
def g340(a0: Real, a1: Real, a2: Real, a3: Real) -> Real: return g248(a0, g253(a1, a2), a3)
def g341(a0: Real, a1: Real, a2: Real, a3: Real, a4: Real, a5: Real, a6: Nat, a7: Nat) -> Real: return g275(a0, a1, a2, a3, a4, a5, g0(a6, a7))
def g342(a0: Real, a1: Real, a2: Real, a3: Real, a4: Real, a5: Real, a6: Real, a7: Real) -> Real: return g315(a0, a1, g252(a2, a3, a4), a5, a6, a7)
def g343(a0: Real, a1: Real, a2: Real, a3: Real, a4: Real, a5: Real, a6: Real, a7: Real, a8: Real, a9: Real, a10: Real, a11: Real, a12: Real) -> Real: return g289(a0, a1, a2, g264(a3, a4, a5, a6, a7), a8, a9, a10, a11, a12)
def g344(a0: Real, a1: Real, a2: Real, a3: Real, a4: Nat, a5: Nat, a6: Real, a7: Real, a8: Real, a9: Real, a10: Nat, a11: Nat) -> Real: return g329(g247(a0, a1, a2, a3), a4, a5, a6, a7, a8, a9, a10, a11)
def g345(a0: Real, a1: Real, a2: Real, a3: Real, a4: Real, a5: Real, a6: Real, a7: Real, a8: Real) -> Real: return g261(a0, a1, a2, g249(a3, a4, a5), a6, a7, a8)
def g346(a0: Real, a1: Real, a2: Real, a3: Real, a4: Real, a5: Real, a6: Real, a7: Real, a8: Real) -> Real: return g309(a0, g278(a1, a2, a3, a4, a5), a6, a7, a8)
def g347(a0: Real, a1: Nat, a2: Nat) -> Real: return g3(a0, g50(a1, a2))
def g348(a0: Real, a1: Real, a2: Real, a3: Real, a4: Real, a5: Real, a6: Real, a7: Nat, a8: Nat) -> Real: return g341(a0, a1, a2, a3, a4, g253(a5, a6), a7, a8)
def g349(a0: Real, a1: Real, a2: Real, a3: Real, a4: Real, a5: Real) -> Real: return g290(g248(a0, a1, a2), a3, a4, a5)
def g350(a0: Real, a1: Real, a2: Real, a3: Real, a4: Real, a5: Real, a6: Real) -> Real: return g251(a0, a1, g247(a2, a3, a4, a5), a6)
def g351(a0: Real, a1: Real, a2: Real, a3: Real, a4: Real) -> Real: return g6(g277(a0, a1, a2, a3), a4)
def g352(a0: Real, a1: Real, a2: Real, a3: Real, a4: Real, a5: Real, a6: Real, a7: Real, a8: Real, a9: Real) -> Real: return g302(a0, a1, a2, a3, a4, a5, g257(a6, a7, a8, a9))
def g353(a0: Real, a1: Real, a2: Real, a3: Real, a4: Real) -> Real: return g265(g246(a0, a1, a2), a3, a4)
def g354(a0: Real, a1: Real, a2: Real, a3: Real, a4: Real, a5: Real, a6: Real, a7: Real, a8: Real, a9: Real) -> Real: return g272(a0, g249(a1, a2, a3), a4, a5, a6, a7, a8, a9)
def g355(a0: Real, a1: Real, a2: Real, a3: Real, a4: Real, a5: Real, a6: Real, a7: Real, a8: Real, a9: Real) -> Real: return g307(g3(a0, a1), a2, a3, a4, a5, a6, a7, a8, a9)
def g356(a0: Real, a1: Real, a2: Real, a3: Real) -> Real: return g337(g253(a0, a1), a2, a3)
def g357(a0: Real, a1: Real, a2: Real, a3: Real, a4: Real) -> Real: return g265(g248(a0, a1, a2), a3, a4)
def g358(a0: Real, a1: Real, a2: Real, a3: Real, a4: Real, a5: Real, a6: Real, a7: Real) -> Real: return g6(g285(a0, a1, a2, a3, a4, a5, a6), a7)
def g359(a0: Nat, a1: Nat, a2: Nat, a3: Nat, a4: Real, a5: Real, a6: Real) -> Real: return g251(g13(a0, a1, a2, a3), a4, a5, a6)
def g360(a0: Real, a1: Real, a2: Real, a3: Real, a4: Real, a5: Real, a6: Real, a7: Real) -> Real: return g318(a0, a1, a2, g247(a3, a4, a5, a6), a7)
def g361(a0: Real, a1: Real, a2: Real, a3: Real, a4: Real, a5: Real, a6: Real, a7: Real, a8: Real) -> Real: return g302(a0, a1, a2, a3, a4, a5, g249(a6, a7, a8))
def g362(a0: Real, a1: Real, a2: Real, a3: Real, a4: Real, a5: Real, a6: Real, a7: Real, a8: Real) -> Real: return g283(a0, g3(a1, a2), a3, a4, a5, a6, a7, a8)
def g363(a0: Real, a1: Real, a2: Real, a3: Real, a4: Real, a5: Real, a6: Real, a7: Real, a8: Real, a9: Real, a10: Real) -> Real: return g248(g346(a0, a1, a2, a3, a4, a5, a6, a7, a8), a9, a10)
def g364(a0: Real, a1: Nat, a2: Nat, a3: Real, a4: Nat, a5: Nat, a6: Real, a7: Real, a8: Real, a9: Real) -> Real: return g251(a0, g292(a1, a2, a3, a4, a5, a6, a7), a8, a9)
def g365(a0: Real, a1: Real, a2: Real, a3: Real, a4: Real, a5: Real) -> Real: return g6(g273(a0, a1, a2, a3, a4), a5)
def g366(a0: Real, a1: Real, a2: Real, a3: Real, a4: Real, a5: Real, a6: Real) -> Real: return g296(g254(a0, a1, a2, a3, a4), a5, a6)
def g367(a0: Real, a1: Real, a2: Real, a3: Real, a4: Real, a5: Real) -> Real: return g257(g249(a0, a1, a2), a3, a4, a5)
def g368(a0: Real, a1: Real, a2: Real, a3: Real) -> Real: return g246(a0, g255(a1, a2), a3)
def g369(a0: Real, a1: Real, a2: Nat, a3: Nat, a4: Real, a5: Nat, a6: Nat) -> Real: return g271(g253(a0, a1), a2, a3, a4, a5, a6)
def g370(a0: Nat, a1: Nat, a2: Nat, a3: Nat) -> Real: return g281(g0(a0, a1), a2, a3)
def g371(a0: Real, a1: Nat, a2: Nat) -> Real: return g3(a0, g51(a1, a2))
def g372(a0: Real, a1: Real, a2: Real, a3: Real, a4: Real, a5: Real, a6: Real, a7: Real) -> Real: return g248(a0, a1, g250(a2, a3, a4, a5, a6, a7))
def g373(a0: Real, a1: Real, a2: Real, a3: Real, a4: Real, a5: Real, a6: Real, a7: Real, a8: Real, a9: Real) -> Real: return g294(a0, a1, a2, a3, g249(a4, a5, a6), a7, a8, a9)
def g374(a0: Real, a1: Real, a2: Real, a3: Real, a4: Real, a5: Real) -> Real: return g251(a0, a1, a2, g252(a3, a4, a5))
def g375(a0: Real, a1: Real, a2: Real, a3: Real, a4: Real, a5: Real, a6: Real, a7: Real, a8: Real, a9: Real, a10: Real, a11: Real, a12: Real, a13: Real, a14: Real, a15: Real, a16: Real) -> Real: return g319(a0, a1, a2, a3, a4, a5, g3(a6, a7), a8, a9, a10, a11, a12, a13, a14, a15, a16)
def g376(a0: Real, a1: Real, a2: Real, a3: Real, a4: Real) -> Real: return g248(a0, g252(a1, a2, a3), a4)
def g377(a0: Real, a1: Real, a2: Real, a3: Real, a4: Real, a5: Real) -> Real: return g246(a0, g251(a1, a2, a3, a4), a5)
def g378(a0: Real, a1: Real, a2: Real, a3: Real, a4: Real, a5: Real) -> Real: return g250(a0, a1, g7(a2), a3, a4, a5)
def g379(a0: Real, a1: Real, a2: Real, a3: Real, a4: Real, a5: Real) -> Real: return g277(a0, a1, g249(a2, a3, a4), a5)
def g380(a0: Real, a1: Real, a2: Real, a3: Real, a4: Real, a5: Real, a6: Real, a7: Real, a8: Real) -> Real: return g297(a0, a1, a2, a3, a4, g257(a5, a6, a7, a8))
def g381(a0: Real, a1: Real, a2: Real, a3: Real, a4: Real, a5: Real, a6: Real) -> Real: return g338(a0, a1, a2, a3, a4, g6(a5, a6))
def g382(a0: Real, a1: Real, a2: Real, a3: Nat, a4: Nat, a5: Real) -> Real: return g254(a0, a1, a2, g0(a3, a4), a5)
def g383(a0: Real, a1: Real, a2: Real, a3: Real) -> Real: return g3(a0, g249(a1, a2, a3))
def g384(a0: Real, a1: Real, a2: Nat, a3: Nat, a4: Real) -> Real: return g248(a0, g281(a1, a2, a3), a4)
def g385(a0: Real, a1: Real, a2: Real) -> Real: return g5(g252(a0, a1, a2))
def g386(a0: Real, a1: Real, a2: Real, a3: Real, a4: Real, a5: Real, a6: Real) -> Real: return g251(g251(a0, a1, a2, a3), a4, a5, a6)
def g387(a0: Real, a1: Real, a2: Real, a3: Real, a4: Real, a5: Real, a6: Real) -> Real: return g273(a0, a1, g246(a2, a3, a4), a5, a6)
def g388(a0: Real, a1: Real, a2: Real, a3: Nat, a4: Nat, a5: Real, a6: Real) -> Real: return g250(a0, a1, a2, g0(a3, a4), a5, a6)
def g389(a0: Real, a1: Real, a2: Real, a3: Real, a4: Real) -> Real: return g277(a0, a1, a2, g253(a3, a4))
def g390(a0: Real, a1: Real, a2: Real, a3: Real, a4: Real, a5: Real) -> Real: return g378(a0, a1, a2, a3, g7(a4), a5)
def g391(a0: Real, a1: Real, a2: Real, a3: Real, a4: Real, a5: Real, a6: Real, a7: Real, a8: Real, a9: Real, a10: Real, a11: Real, a12: Real, a13: Real, a14: Real, a15: Real, a16: Real, a17: Real, a18: Real) -> Real: return g311(a0, a1, a2, a3, a4, a5, a6, a7, g362(a8, a9, a10, a11, a12, a13, a14, a15, a16), a17, a18)
def g392(a0: Real, a1: Real, a2: Real, a3: Real, a4: Real, a5: Real, a6: Real, a7: Real, a8: Real, a9: Real, a10: Real, a11: Real, a12: Real, a13: Real, a14: Real, a15: Real) -> Real: return g363(a0, a1, a2, a3, a4, a5, a6, a7, a8, a9, g291(a10, a11, a12, a13, a14, a15))
def g393(a0: Real, a1: Nat, a2: Nat, a3: Real, a4: Nat, a5: Nat, a6: Real, a7: Nat, a8: Nat, a9: Real, a10: Real, a11: Real, a12: Real, a13: Real) -> Real: return g310(g295(a0, a1, a2, a3, a4, a5, a6, a7, a8), a9, a10, a11, a12, a13)
def g394(a0: Real, a1: Real, a2: Real, a3: Real, a4: Real, a5: Real, a6: Real, a7: Real, a8: Real, a9: Real, a10: Real, a11: Real, a12: Real, a13: Real) -> Real: return g358(a0, a1, a2, a3, a4, a5, a6, g285(a7, a8, a9, a10, a11, a12, a13))
def g395(a0: Real, a1: Real, a2: Real, a3: Real, a4: Real, a5: Real, a6: Real, a7: Real, a8: Real, a9: Real, a10: Real, a11: Real, a12: Real, a13: Real, a14: Real) -> Real: return g332(a0, g257(a1, a2, a3, a4), a5, a6, a7, a8, a9, a10, a11, a12, a13, a14)
def g396(a0: Real, a1: Real, a2: Real) -> Real: return g263(g3(a0, a1), a2)
def g397(a0: Real, a1: Real, a2: Real, a3: Real, a4: Real) -> Real: return g248(g246(a0, a1, a2), a3, a4)
def g398(a0: Real, a1: Real, a2: Real, a3: Real, a4: Real, a5: Real, a6: Real, a7: Real, a8: Real) -> Real: return g251(g306(a0, a1, a2, a3, a4, a5), a6, a7, a8)
def g399(a0: Real, a1: Real, a2: Real, a3: Real, a4: Real, a5: Real, a6: Real) -> Real: return g6(a0, g250(a1, a2, a3, a4, a5, a6))
def g400(a0: Nat, a1: Nat) -> Real: return g5(g0(a0, a1))
def g401(a0: Real, a1: Real, a2: Nat, a3: Nat, a4: Real, a5: Real) -> Real: return g260(g253(a0, a1), a2, a3, a4, a5)
def g402(a0: Nat, a1: Nat, a2: Nat, a3: Nat, a4: Real, a5: Nat, a6: Nat, a7: Real) -> Real: return g384(g188(a0, a1, a2, a3), a4, a5, a6, a7)
def g403(a0: Real, a1: Real, a2: Real, a3: Real, a4: Real, a5: Real, a6: Real) -> Real: return g255(g299(a0, a1, a2, a3, a4, a5), a6)
def g404(a0: Real, a1: Real, a2: Real, a3: Real, a4: Real, a5: Real, a6: Real, a7: Real, a8: Real, a9: Real, a10: Real, a11: Real, a12: Real) -> Real: return g351(a0, a1, a2, a3, g314(a4, a5, a6, a7, a8, a9, a10, a11, a12))
def g405(a0: Nat, a1: Nat, a2: Real, a3: Real) -> Real: return g3(g287(a0, a1, a2), a3)
def g406(a0: Real, a1: Real, a2: Real, a3: Real, a4: Real, a5: Real, a6: Real, a7: Real, a8: Real, a9: Real, a10: Real, a11: Real) -> Real: return g248(a0, a1, g355(a2, a3, a4, a5, a6, a7, a8, a9, a10, a11))
def g407(a0: Real, a1: Real, a2: Real, a3: Real, a4: Real, a5: Real, a6: Real, a7: Real, a8: Real, a9: Real, a10: Real, a11: Real, a12: Real, a13: Real) -> Real: return g398(a0, a1, a2, a3, a4, a5, a6, g306(a7, a8, a9, a10, a11, a12), a13)
def g408(a0: Real, a1: Real, a2: Real, a3: Real, a4: Real, a5: Real) -> Real: return g284(g246(a0, a1, a2), a3, a4, a5)
def g409(a0: Real, a1: Real, a2: Real, a3: Real, a4: Real) -> Real: return g6(g251(a0, a1, a2, a3), a4)
def g410(a0: Nat, a1: Nat, a2: Real) -> Real: return g255(g50(a0, a1), a2)
def g411(a0: Real, a1: Real, a2: Real, a3: Real, a4: Real, a5: Real, a6: Real, a7: Real, a8: Real, a9: Real, a10: Real) -> Real: return g294(a0, a1, a2, a3, g257(a4, a5, a6, a7), a8, a9, a10)
def g412(a0: Real, a1: Real, a2: Real, a3: Real, a4: Real) -> Real: return g327(a0, g304(a1, a2, a3, a4))
def g413(a0: Real, a1: Nat, a2: Nat) -> Real: return g259(a0, g51(a1, a2))
def g414(a0: Real, a1: Nat, a2: Nat, a3: Real) -> Real: return g252(a0, g52(a1, a2), a3)
def g415(a0: Real, a1: Real, a2: Real, a3: Real, a4: Real, a5: Real, a6: Real, a7: Real, a8: Real, a9: Real, a10: Real, a11: Real, a12: Real, a13: Real, a14: Real, a15: Real) -> Real: return g301(a0, a1, g381(a2, a3, a4, a5, a6, a7, a8), a9, a10, a11, a12, a13, a14, a15)
def g416(a0: Real, a1: Real, a2: Real, a3: Real, a4: Real, a5: Real, a6: Real, a7: Real, a8: Real, a9: Real) -> Real: return g283(a0, g249(a1, a2, a3), a4, a5, a6, a7, a8, a9)
def g417(a0: Nat, a1: Nat, a2: Real) -> Real: return g253(g0(a0, a1), a2)
def g418(a0: Real, a1: Real, a2: Real, a3: Nat, a4: Nat, a5: Real, a6: Nat, a7: Nat, a8: Real, a9: Real) -> Real: return g339(a0, a1, a2, g292(a3, a4, a5, a6, a7, a8, a9))
def g419(a0: Nat, a1: Nat, a2: Nat, a3: Nat, a4: Real, a5: Real, a6: Real, a7: Real, a8: Real, a9: Real, a10: Real, a11: Real, a12: Real, a13: Real, a14: Real) -> Real: return g320(g48(a0, a1, a2, a3), a4, a5, a6, a7, a8, a9, a10, a11, a12, a13, a14)
def g420(a0: Real, a1: Real, a2: Real, a3: Real, a4: Real, a5: Real, a6: Real) -> Real: return g280(a0, a1, a2, a3, g3(a4, a5), a6)
def g421(a0: Real, a1: Real, a2: Real, a3: Real, a4: Real, a5: Real) -> Real: return g248(a0, a1, g247(a2, a3, a4, a5))
def g422(a0: Real, a1: Real, a2: Real, a3: Nat, a4: Nat, a5: Real, a6: Nat, a7: Nat, a8: Real, a9: Real, a10: Real, a11: Real, a12: Real, a13: Real, a14: Real, a15: Real, a16: Real, a17: Real) -> Real: return g406(a0, g369(a1, a2, a3, a4, a5, a6, a7), a8, a9, a10, a11, a12, a13, a14, a15, a16, a17)
def g423(a0: Real, a1: Real, a2: Real, a3: Real, a4: Real, a5: Real) -> Real: return g246(a0, g266(a1, a2, a3, a4), a5)
def g424(a0: Real, a1: Real, a2: Real, a3: Real, a4: Real) -> Real: return g255(g251(a0, a1, a2, a3), a4)
def g425(a0: Real, a1: Real, a2: Real, a3: Real, a4: Real, a5: Real, a6: Real, a7: Real, a8: Real, a9: Real, a10: Real, a11: Real, a12: Real, a13: Real, a14: Real, a15: Real, a16: Real, a17: Real) -> Real: return g311(a0, a1, a2, a3, a4, a5, a6, a7, g294(a8, a9, a10, a11, a12, a13, a14, a15), a16, a17)
def g426(a0: Real, a1: Real, a2: Real, a3: Real, a4: Real, a5: Real) -> Real: return g270(a0, a1, g252(a2, a3, a4), a5)
def g427(a0: Real, a1: Nat, a2: Nat, a3: Real, a4: Real, a5: Real, a6: Nat, a7: Nat) -> Real: return g274(a0, g0(a1, a2), a3, a4, a5, a6, a7)
def g428(a0: Real, a1: Real, a2: Real, a3: Real, a4: Real, a5: Real) -> Real: return g390(g7(a0), a1, a2, a3, a4, a5)
def g429(a0: Real, a1: Real, a2: Real, a3: Real, a4: Real, a5: Real, a6: Real, a7: Real, a8: Real, a9: Real, a10: Real) -> Real: return g289(a0, a1, a2, g249(a3, a4, a5), a6, a7, a8, a9, a10)
def g430(a0: Real, a1: Real, a2: Real, a3: Real, a4: Real, a5: Real, a6: Real) -> Real: return g254(a0, a1, a2, g300(a3, a4, a5), a6)
def g431(a0: Real, a1: Real, a2: Real, a3: Real, a4: Real, a5: Real, a6: Real) -> Real: return g250(g3(a0, a1), a2, a3, a4, a5, a6)
def g432(a0: Real, a1: Real, a2: Real, a3: Real, a4: Real) -> Real: return g248(a0, a1, g258(a2, a3, a4))
def g433(a0: Real, a1: Real, a2: Real, a3: Real, a4: Real, a5: Real) -> Real: return g254(a0, a1, a2, g255(a3, a4), a5)
def g434(a0: Real, a1: Real, a2: Real, a3: Real, a4: Real, a5: Real, a6: Real, a7: Real, a8: Real, a9: Real, a10: Real, a11: Real, a12: Real) -> Real: return g355(a0, a1, a2, a3, a4, a5, a6, a7, g247(a8, a9, a10, a11), a12)
def g435(a0: Real, a1: Real, a2: Real, a3: Real, a4: Real) -> Real: return g266(a0, a1, a2, g6(a3, a4))
def g436(a0: Real, a1: Real, a2: Real, a3: Real, a4: Real) -> Real: return g251(a0, a1, a2, g253(a3, a4))
def g437(a0: Real, a1: Real, a2: Real, a3: Real, a4: Real, a5: Real) -> Real: return g277(a0, a1, a2, g246(a3, a4, a5))
def g438(a0: Real, a1: Real, a2: Real, a3: Real, a4: Real, a5: Real, a6: Real, a7: Real, a8: Real) -> Real: return g270(g306(a0, a1, a2, a3, a4, a5), a6, a7, a8)
def g439(a0: Real, a1: Nat, a2: Nat, a3: Real, a4: Nat, a5: Nat, a6: Real) -> Real: return g382(a0, g0(a1, a2), a3, a4, a5, a6)
def g440(a0: Real, a1: Real, a2: Nat, a3: Nat, a4: Real, a5: Real, a6: Real, a7: Real, a8: Real, a9: Real, a10: Real, a11: Real, a12: Real) -> Real: return g320(a0, a1, g41(a2, a3), a4, a5, a6, a7, a8, a9, a10, a11, a12)
def g441(a0: Real, a1: Real, a2: Real, a3: Real, a4: Real, a5: Real, a6: Real, a7: Real, a8: Real, a9: Real, a10: Real, a11: Real, a12: Real, a13: Real, a14: Real) -> Real: return g343(a0, g249(a1, a2, a3), a4, a5, a6, a7, a8, a9, a10, a11, a12, a13, a14)
def g442(a0: Nat, a1: Nat, a2: Nat, a3: Nat, a4: Real, a5: Nat, a6: Nat, a7: Nat, a8: Real, a9: Real, a10: Real, a11: Real, a12: Real, a13: Real, a14: Real, a15: Real, a16: Real) -> Real: return g419(a0, a1, a2, a3, a4, g49(a5, a6, a7), a8, a9, a10, a11, a12, a13, a14, a15, a16)
def g443(a0: Real, a1: Real, a2: Real, a3: Real, a4: Real, a5: Real, a6: Real, a7: Nat, a8: Nat) -> Real: return g294(a0, a1, a2, a3, a4, a5, a6, g171(a7, a8))
def g444(a0: Nat, a1: Nat, a2: Nat) -> Real: return g5(g12(a0, a1, a2))
def g445(a0: Real, a1: Real, a2: Real, a3: Real, a4: Real, a5: Real, a6: Real, a7: Real, a8: Real) -> Real: return g299(a0, g284(a1, a2, a3, a4), a5, a6, a7, a8)
def g446(a0: Real, a1: Real, a2: Real, a3: Real, a4: Real) -> Real: return g3(a0, g247(a1, a2, a3, a4))
def g447(a0: Real, a1: Real, a2: Real, a3: Real, a4: Real, a5: Real) -> Real: return g251(g248(a0, a1, a2), a3, a4, a5)
def g448(a0: Real, a1: Real, a2: Real, a3: Real, a4: Real, a5: Real, a6: Real, a7: Real, a8: Real, a9: Real, a10: Real, a11: Real, a12: Real, a13: Real) -> Real: return g438(a0, a1, a2, a3, a4, a5, a6, g306(a7, a8, a9, a10, a11, a12), a13)
def g449(a0: Real, a1: Real, a2: Real, a3: Real) -> Real: return g246(a0, a1, g253(a2, a3))
def g450(a0: Real, a1: Real, a2: Real, a3: Real, a4: Nat, a5: Nat, a6: Real, a7: Real) -> Real: return g403(a0, a1, a2, a3, g0(a4, a5), a6, a7)
def g451(a0: Real, a1: Real, a2: Nat, a3: Nat, a4: Real, a5: Real, a6: Real, a7: Real, a8: Real, a9: Real, a10: Real, a11: Nat, a12: Real) -> Real: return g440(a0, a1, a2, a3, a4, a5, a6, a7, a8, a9, a10, g42(a11), a12)
def g452(a0: Real, a1: Real, a2: Real, a3: Real, a4: Real, a5: Real, a6: Real) -> Real: return g338(a0, a1, a2, a3, g255(a4, a5), a6)
def g453(a0: Nat, a1: Nat, a2: Nat, a3: Nat, a4: Real, a5: Nat, a6: Nat, a7: Nat, a8: Real, a9: Real, a10: Real, a11: Real, a12: Real, a13: Real, a14: Real, a15: Nat, a16: Real) -> Real: return g442(a0, a1, a2, a3, a4, a5, a6, a7, a8, a9, a10, a11, a12, a13, a14, g53(a15), a16)
def g454(a0: Real, a1: Real, a2: Real, a3: Real, a4: Real, a5: Real, a6: Real, a7: Real) -> Real: return g262(a0, a1, a2, a3, g266(a4, a5, a6, a7))
def g455(a0: Real, a1: Real, a2: Real, a3: Real, a4: Real, a5: Real, a6: Real) -> Real: return g269(a0, a1, a2, g249(a3, a4, a5), a6)
def g456(a0: Nat, a1: Nat, a2: Nat, a3: Nat, a4: Real, a5: Real, a6: Real, a7: Real, a8: Real) -> Real: return g310(g188(a0, a1, a2, a3), a4, a5, a6, a7, a8)
def g457(a0: Real, a1: Real, a2: Real, a3: Real, a4: Real, a5: Real, a6: Real, a7: Real, a8: Nat, a9: Nat, a10: Real, a11: Real, a12: Real, a13: Real, a14: Real, a15: Real, a16: Real) -> Real: return g392(a0, a1, a2, a3, a4, a5, a6, a7, g182(a8, a9), a10, a11, a12, a13, a14, a15, a16)
def g458(a0: Real, a1: Real, a2: Real, a3: Nat, a4: Nat, a5: Nat, a6: Nat, a7: Real) -> Real: return g6(a0, g313(a1, a2, a3, a4, a5, a6, a7))
def g459(a0: Real, a1: Real, a2: Real, a3: Real, a4: Nat, a5: Nat, a6: Real, a7: Real, a8: Real) -> Real: return g335(a0, a1, a2, a3, a4, a5, g3(a6, a7), a8)
def g460(a0: Real, a1: Real, a2: Real, a3: Real, a4: Real, a5: Real, a6: Real) -> Real: return g248(g276(a0, a1, a2, a3, a4), a5, a6)
def g461(a0: Real, a1: Real, a2: Real, a3: Real, a4: Real, a5: Real, a6: Real, a7: Real, a8: Real, a9: Real) -> Real: return g350(a0, g247(a1, a2, a3, a4), a5, a6, a7, a8, a9)
def g462(a0: Real, a1: Nat, a2: Nat, a3: Real) -> Real: return g246(a0, g0(a1, a2), a3)
def g463(a0: Nat, a1: Nat, a2: Real, a3: Nat, a4: Nat, a5: Real, a6: Real, a7: Real, a8: Real, a9: Real, a10: Real, a11: Real, a12: Nat, a13: Real) -> Real: return g451(g34(a0, a1), a2, a3, a4, a5, a6, a7, a8, a9, a10, a11, a12, a13)
def g464(a0: Real, a1: Nat, a2: Nat, a3: Nat, a4: Nat, a5: Real, a6: Real, a7: Real, a8: Real) -> Real: return g334(a0, a1, a2, a3, a4, a5, g255(a6, a7), a8)
def g465(a0: Real, a1: Real, a2: Real, a3: Real, a4: Real, a5: Real, a6: Real, a7: Real, a8: Real, a9: Real, a10: Real, a11: Real, a12: Real) -> Real: return g251(g324(a0, a1, a2, a3, a4, a5, a6, a7, a8, a9), a10, a11, a12)
def g466(a0: Real, a1: Real, a2: Real, a3: Real, a4: Real, a5: Real, a6: Real) -> Real: return g266(a0, a1, a2, g284(a3, a4, a5, a6))
def g467(a0: Real, a1: Real, a2: Real, a3: Real, a4: Real, a5: Real, a6: Real, a7: Real, a8: Real) -> Real: return g261(a0, g249(a1, a2, a3), a4, a5, a6, a7, a8)
def g468(a0: Real, a1: Real, a2: Real, a3: Real, a4: Real, a5: Real, a6: Real, a7: Real, a8: Real, a9: Real) -> Real: return g445(a0, a1, a2, a3, a4, a5, a6, a7, g253(a8, a9))
def g469(a0: Real, a1: Real, a2: Real, a3: Real, a4: Real, a5: Real, a6: Real, a7: Real, a8: Real, a9: Real, a10: Real) -> Real: return g447(a0, a1, a2, a3, g426(a4, a5, a6, a7, a8, a9), a10)
def g470(a0: Real, a1: Real, a2: Real, a3: Real, a4: Real, a5: Real) -> Real: return g3(a0, g264(a1, a2, a3, a4, a5))
def g471(a0: Real, a1: Real, a2: Real, a3: Real, a4: Real) -> Real: return g248(g248(a0, a1, a2), a3, a4)
def g472(a0: Real, a1: Nat, a2: Nat, a3: Real, a4: Real) -> Real: return g247(a0, g45(a1, a2), a3, a4)
def g473(a0: Nat, a1: Nat, a2: Nat, a3: Nat) -> Real: return g333(g0(a0, a1), a2, a3)
def g474(a0: Real, a1: Real, a2: Real, a3: Real, a4: Real, a5: Real) -> Real: return g304(g246(a0, a1, a2), a3, a4, a5)
def g475(a0: Real, a1: Real, a2: Real, a3: Real, a4: Real, a5: Real, a6: Real, a7: Real, a8: Real, a9: Real, a10: Real, a11: Real, a12: Real, a13: Real, a14: Real, a15: Real, a16: Real, a17: Real, a18: Real, a19: Real) -> Real: return g469(a0, a1, a2, g468(a3, a4, a5, a6, a7, a8, a9, a10, a11, a12), a13, a14, a15, a16, a17, a18, a19)
def g476(a0: Real, a1: Real) -> Real: return g3(g7(a0), a1)
def g477(a0: Real, a1: Real, a2: Real, a3: Real, a4: Real) -> Real: return g248(a0, a1, g248(a2, a3, a4))
def g478(a0: Real, a1: Real, a2: Real, a3: Real, a4: Real, a5: Real, a6: Real, a7: Real, a8: Real, a9: Real, a10: Real, a11: Real) -> Real: return g307(g247(a0, a1, a2, a3), a4, a5, a6, a7, a8, a9, a10, a11)
def g479(a0: Real, a1: Real, a2: Real, a3: Real, a4: Real, a5: Real, a6: Real) -> Real: return g353(a0, a1, a2, a3, g246(a4, a5, a6))
def g480(a0: Real, a1: Real, a2: Nat, a3: Nat, a4: Real, a5: Real, a6: Real) -> Real: return g401(a0, a1, a2, a3, g3(a4, a5), a6)
def g481(a0: Real, a1: Real, a2: Real, a3: Real, a4: Real, a5: Real, a6: Real, a7: Real, a8: Real, a9: Real, a10: Real, a11: Real, a12: Real, a13: Real, a14: Real) -> Real: return g478(a0, a1, a2, a3, a4, a5, a6, a7, a8, a9, g247(a10, a11, a12, a13), a14)
def g482(a0: Real, a1: Real, a2: Real, a3: Real, a4: Real, a5: Real, a6: Real, a7: Real, a8: Real, a9: Real) -> Real: return g386(a0, a1, a2, a3, a4, g251(a5, a6, a7, a8), a9)
def g483(a0: Real, a1: Nat, a2: Nat, a3: Real, a4: Nat, a5: Nat, a6: Real, a7: Real) -> Real: return g388(a0, g0(a1, a2), a3, a4, a5, a6, a7)
def g484(a0: Real, a1: Real, a2: Real, a3: Real, a4: Real, a5: Real, a6: Real, a7: Real, a8: Real, a9: Real, a10: Real, a11: Real, a12: Real) -> Real: return g325(a0, a1, a2, g257(a3, a4, a5, a6), a7, a8, a9, a10, a11, a12)
def g485(a0: Real, a1: Real, a2: Real, a3: Real, a4: Real, a5: Real, a6: Real, a7: Real) -> Real: return g387(g253(a0, a1), a2, a3, a4, a5, a6, a7)
def g486(a0: Real, a1: Real, a2: Nat, a3: Nat, a4: Real, a5: Real, a6: Real, a7: Real, a8: Real, a9: Real, a10: Real, a11: Real, a12: Real) -> Real: return g320(a0, a1, g43(a2, a3), a4, a5, a6, a7, a8, a9, a10, a11, a12)
def g487(a0: Real, a1: Real, a2: Real, a3: Real, a4: Real, a5: Real) -> Real: return g290(a0, a1, a2, g248(a3, a4, a5))
def g488(a0: Real, a1: Real, a2: Real, a3: Real, a4: Real, a5: Real, a6: Real, a7: Real, a8: Real) -> Real: return g379(g266(a0, a1, a2, a3), a4, a5, a6, a7, a8)
def g489(a0: Real, a1: Real, a2: Real, a3: Nat, a4: Nat, a5: Real, a6: Real) -> Real: return g6(a0, g267(a1, a2, a3, a4, a5, a6))
def g490(a0: Real, a1: Real, a2: Real, a3: Real, a4: Real, a5: Real, a6: Real, a7: Real, a8: Real, a9: Real, a10: Real, a11: Real, a12: Real, a13: Real) -> Real: return g332(a0, g249(a1, a2, a3), a4, a5, a6, a7, a8, a9, a10, a11, a12, a13)
def g491(a0: Real, a1: Real, a2: Real, a3: Real, a4: Real, a5: Real, a6: Real, a7: Real) -> Real: return g372(a0, g5(a1), a2, a3, a4, a5, a6, a7)
def g492(a0: Nat, a1: Nat, a2: Real, a3: Nat, a4: Nat, a5: Real, a6: Real, a7: Real, a8: Real, a9: Real, a10: Real, a11: Nat, a12: Nat, a13: Real) -> Real: return g463(a0, a1, a2, a3, a4, a5, a6, a7, a8, a9, a10, g35(a11), a12, a13)
def g493(a0: Real, a1: Real, a2: Real, a3: Real, a4: Real) -> Real: return g246(a0, g258(a1, a2, a3), a4)
def g494(a0: Real, a1: Real, a2: Real, a3: Real, a4: Real) -> Real: return g277(a0, a1, a2, g3(a3, a4))
def g495(a0: Real, a1: Real, a2: Real, a3: Real, a4: Real, a5: Real, a6: Real, a7: Real, a8: Real, a9: Real, a10: Real) -> Real: return g485(a0, a1, g284(a2, a3, a4, a5), a6, a7, a8, a9, a10)
def g496(a0: Real, a1: Real, a2: Nat, a3: Nat, a4: Real, a5: Real, a6: Real, a7: Real, a8: Real, a9: Real, a10: Real, a11: Nat, a12: Real) -> Real: return g486(a0, a1, a2, a3, a4, a5, a6, a7, a8, a9, a10, g44(a11), a12)
def g497(a0: Real, a1: Real, a2: Real, a3: Real, a4: Real, a5: Real, a6: Real, a7: Real, a8: Real, a9: Real, a10: Real) -> Real: return g345(a0, g249(a1, a2, a3), a4, a5, a6, a7, a8, a9, a10)
def g498(a0: Real, a1: Real, a2: Real, a3: Real, a4: Real, a5: Real, a6: Real, a7: Real, a8: Real) -> Real: return g491(a0, a1, a2, g259(a3, a4), a5, a6, a7, a8)
def g499(a0: Real, a1: Real, a2: Real, a3: Real, a4: Real) -> Real: return g251(a0, g6(a1, a2), a3, a4)
def g500(a0: Real, a1: Real, a2: Real, a3: Real, a4: Real, a5: Real, a6: Real, a7: Real, a8: Real) -> Real: return g424(a0, a1, a2, a3, g493(a4, a5, a6, a7, a8))
def g501(a0: Real, a1: Real, a2: Real, a3: Real, a4: Real, a5: Real) -> Real: return g270(a0, a1, a2, g248(a3, a4, a5))
def g502(a0: Nat, a1: Nat, a2: Nat) -> Real: return g5(g25(a0, a1, a2))
def g503(a0: Real, a1: Real, a2: Real, a3: Real, a4: Real, a5: Real) -> Real: return g266(a0, a1, a2, g300(a3, a4, a5))
def g504(a0: Real, a1: Real, a2: Real, a3: Nat, a4: Nat, a5: Real, a6: Real, a7: Nat, a8: Nat, a9: Real, a10: Real, a11: Real, a12: Real, a13: Real, a14: Real, a15: Real, a16: Real, a17: Real, a18: Real) -> Real: return g422(a0, a1, a2, a3, a4, g253(a5, a6), a7, a8, a9, a10, a11, a12, a13, a14, a15, a16, a17, a18)
def g505(a0: Real, a1: Real, a2: Real, a3: Real, a4: Real, a5: Real) -> Real: return g246(a0, g257(a1, a2, a3, a4), a5)
def g506(a0: Real, a1: Nat, a2: Nat, a3: Real, a4: Nat, a5: Nat, a6: Real, a7: Real, a8: Real, a9: Real, a10: Real, a11: Real, a12: Real) -> Real: return g364(a0, a1, a2, a3, a4, a5, a6, a7, g282(a8, a9, a10, a11), a12)
def g507(a0: Real, a1: Real, a2: Real, a3: Real, a4: Real, a5: Real, a6: Real, a7: Real, a8: Real, a9: Real, a10: Real, a11: Real, a12: Real, a13: Real, a14: Real, a15: Real, a16: Real) -> Real: return g339(a0, g407(a1, a2, a3, a4, a5, a6, a7, a8, a9, a10, a11, a12, a13, a14), a15, a16)
def g508(a0: Real, a1: Real, a2: Real, a3: Real, a4: Real, a5: Real, a6: Real, a7: Real) -> Real: return g290(a0, a1, a2, g435(a3, a4, a5, a6, a7))
def g509(a0: Real, a1: Real, a2: Real, a3: Real, a4: Real, a5: Real, a6: Real) -> Real: return g250(a0, a1, a2, g3(a3, a4), a5, a6)
def g510(a0: Real, a1: Real, a2: Real, a3: Real, a4: Real, a5: Real, a6: Real, a7: Real, a8: Real, a9: Real, a10: Real, a11: Real) -> Real: return g495(a0, a1, a2, a3, a4, a5, a6, a7, a8, a9, g253(a10, a11))
def g511(a0: Real, a1: Real, a2: Real, a3: Real, a4: Real, a5: Real, a6: Real, a7: Real, a8: Real, a9: Real) -> Real: return g498(a0, a1, a2, a3, a4, a5, g259(a6, a7), a8, a9)
def g512(a0: Real, a1: Real, a2: Real, a3: Real, a4: Real, a5: Real, a6: Real, a7: Real, a8: Real, a9: Real) -> Real: return g500(a0, a1, a2, a3, g6(a4, a5), a6, a7, a8, a9)
def g513(a0: Nat, a1: Nat, a2: Real, a3: Nat, a4: Nat, a5: Real, a6: Real, a7: Real, a8: Real, a9: Real, a10: Real, a11: Real, a12: Nat, a13: Real) -> Real: return g496(g36(a0, a1), a2, a3, a4, a5, a6, a7, a8, a9, a10, a11, a12, a13)
def g514(a0: Real, a1: Real, a2: Real, a3: Real, a4: Real, a5: Real, a6: Real) -> Real: return g330(g251(a0, a1, a2, a3), a4, a5, a6)
def g515(a0: Real, a1: Real, a2: Real, a3: Real) -> Real: return g248(a0, a1, g255(a2, a3))
def g516(a0: Real, a1: Real, a2: Real, a3: Real, a4: Real, a5: Real, a6: Real, a7: Real, a8: Real, a9: Real, a10: Real) -> Real: return g289(a0, g249(a1, a2, a3), a4, a5, a6, a7, a8, a9, a10)
def g517(a0: Real, a1: Real, a2: Real, a3: Real, a4: Real, a5: Real, a6: Real, a7: Real, a8: Real, a9: Nat, a10: Nat) -> Real: return g443(a0, a1, a2, g246(a3, a4, a5), a6, a7, a8, a9, a10)
def g518(a0: Real, a1: Real, a2: Real, a3: Real, a4: Real, a5: Real, a6: Real, a7: Real, a8: Real, a9: Real) -> Real: return g294(a0, a1, a2, a3, g252(a4, a5, a6), a7, a8, a9)
def g519(a0: Real, a1: Real, a2: Real, a3: Real, a4: Real, a5: Real, a6: Real, a7: Real) -> Real: return g247(a0, g264(a1, a2, a3, a4, a5), a6, a7)
def g520(a0: Nat, a1: Nat, a2: Nat, a3: Nat, a4: Real, a5: Real, a6: Nat, a7: Nat, a8: Real) -> Real: return g359(a0, a1, a2, a3, a4, g281(a5, a6, a7), a8)
def g521(a0: Real, a1: Real, a2: Real) -> Real: return g265(a0, g5(a1), a2)
def g522(a0: Real, a1: Real, a2: Real, a3: Real, a4: Real, a5: Nat, a6: Nat, a7: Nat, a8: Nat, a9: Real, a10: Real, a11: Real) -> Real: return g254(a0, a1, g458(a2, a3, a4, a5, a6, a7, a8, a9), a10, a11)
def g523(a0: Real, a1: Real, a2: Real, a3: Real, a4: Real, a5: Real, a6: Real, a7: Real, a8: Real, a9: Real, a10: Real) -> Real: return g408(a0, g474(a1, a2, a3, a4, a5, a6), a7, a8, a9, a10)
def g524(a0: Real, a1: Real, a2: Real, a3: Real, a4: Real) -> Real: return g293(a0, a1, a2, g3(a3, a4))
def g525(a0: Real, a1: Real, a2: Real, a3: Real, a4: Real, a5: Real, a6: Real, a7: Real, a8: Real, a9: Real, a10: Real) -> Real: return g511(a0, a1, a2, a3, a4, a5, a6, a7, a8, g259(a9, a10))
def g526(a0: Real, a1: Real, a2: Real, a3: Real, a4: Real, a5: Real) -> Real: return g251(a0, a1, g246(a2, a3, a4), a5)
def g527(a0: Real, a1: Real, a2: Real, a3: Real, a4: Real, a5: Real, a6: Real, a7: Real, a8: Real, a9: Real, a10: Real) -> Real: return g301(a0, a1, g6(a2, a3), a4, a5, a6, a7, a8, a9, a10)
def g528(a0: Real, a1: Real, a2: Real) -> Real: return g248(a0, g5(a1), a2)
def g529(a0: Real, a1: Real, a2: Real, a3: Real, a4: Real, a5: Real) -> Real: return g247(g249(a0, a1, a2), a3, a4, a5)
def g530(a0: Real, a1: Real, a2: Real, a3: Real, a4: Real, a5: Real, a6: Real, a7: Real, a8: Real, a9: Real, a10: Real) -> Real: return g302(a0, a1, a2, a3, a4, a5, g264(a6, a7, a8, a9, a10))
def g531(a0: Real, a1: Real, a2: Real, a3: Real, a4: Real, a5: Real, a6: Real, a7: Real, a8: Real, a9: Real, a10: Real, a11: Real) -> Real: return g294(a0, a1, a2, a3, g278(a4, a5, a6, a7, a8), a9, a10, a11)
def g532(a0: Real, a1: Real, a2: Real, a3: Real, a4: Real, a5: Real, a6: Real) -> Real: return g436(a0, g252(a1, a2, a3), a4, a5, a6)
def g533(a0: Real, a1: Real, a2: Nat, a3: Nat, a4: Real) -> Real: return g462(g253(a0, a1), a2, a3, a4)
def g534(a0: Real, a1: Real, a2: Real, a3: Real, a4: Real, a5: Real, a6: Real, a7: Real, a8: Real, a9: Real, a10: Real, a11: Real, a12: Real, a13: Real, a14: Real, a15: Real, a16: Real, a17: Real) -> Real: return g523(a0, a1, g342(a2, a3, a4, a5, a6, a7, a8, a9), a10, a11, a12, a13, a14, a15, a16, a17)
def g535(a0: Real, a1: Real, a2: Real, a3: Real, a4: Real, a5: Real, a6: Real, a7: Real, a8: Real, a9: Real, a10: Real, a11: Real, a12: Real, a13: Real) -> Real: return g363(a0, a1, a2, a3, a4, a5, a6, a7, a8, g266(a9, a10, a11, a12), a13)
def g536(a0: Real, a1: Nat, a2: Nat, a3: Real, a4: Nat, a5: Nat, a6: Nat, a7: Nat) -> Real: return g439(a0, a1, a2, a3, a4, a5, g400(a6, a7))
def g537(a0: Nat, a1: Nat, a2: Real, a3: Real, a4: Real, a5: Real, a6: Real, a7: Real, a8: Real, a9: Real, a10: Real, a11: Real, a12: Real, a13: Real) -> Real: return g404(g0(a0, a1), a2, a3, a4, a5, a6, a7, a8, a9, a10, a11, a12, a13)
def g538(a0: Real, a1: Real, a2: Real, a3: Real, a4: Real, a5: Real) -> Real: return g318(a0, a1, a2, g3(a3, a4), a5)
def g539(a0: Real, a1: Real, a2: Real, a3: Real, a4: Real) -> Real: return g247(a0, g259(a1, a2), a3, a4)
def g540(a0: Real, a1: Real, a2: Real, a3: Real, a4: Real, a5: Real, a6: Real) -> Real: return g251(a0, g266(a1, a2, a3, a4), a5, a6)
def g541(a0: Nat, a1: Nat, a2: Nat, a3: Nat, a4: Real, a5: Real, a6: Real, a7: Real) -> Real: return g359(a0, a1, a2, a3, g6(a4, a5), a6, a7)
def g542(a0: Real, a1: Real, a2: Real, a3: Real, a4: Real) -> Real: return g252(a0, g249(a1, a2, a3), a4)
def g543(a0: Real, a1: Real, a2: Real, a3: Real, a4: Real, a5: Real, a6: Real, a7: Real, a8: Real, a9: Real, a10: Real, a11: Real, a12: Real, a13: Real, a14: Real, a15: Real, a16: Real, a17: Real, a18: Real) -> Real: return g535(a0, a1, a2, a3, a4, a5, a6, a7, a8, a9, a10, a11, a12, g503(a13, a14, a15, a16, a17, a18))
def g544(a0: Nat, a1: Nat, a2: Real, a3: Nat, a4: Nat, a5: Real, a6: Real, a7: Real, a8: Real, a9: Real, a10: Real, a11: Real, a12: Real, a13: Real, a14: Real) -> Real: return g537(a0, a1, a2, g0(a3, a4), a5, a6, a7, a8, a9, a10, a11, a12, a13, a14)
def g545(a0: Real, a1: Real, a2: Real, a3: Real, a4: Nat, a5: Nat, a6: Real) -> Real: return g299(a0, a1, a2, a3, g50(a4, a5), a6)
def g546(a0: Real, a1: Real, a2: Real, a3: Real, a4: Real, a5: Real, a6: Nat, a7: Nat, a8: Nat, a9: Nat, a10: Real) -> Real: return g278(a0, a1, a2, a3, g313(a4, a5, a6, a7, a8, a9, a10))
def g547(a0: Real, a1: Real, a2: Real, a3: Real, a4: Real, a5: Real, a6: Real, a7: Real, a8: Real, a9: Real, a10: Real, a11: Real, a12: Real) -> Real: return g286(a0, a1, g280(a2, a3, a4, a5, a6, a7), a8, a9, a10, a11, a12)
def g548(a0: Nat, a1: Nat, a2: Nat, a3: Nat, a4: Real, a5: Real, a6: Nat, a7: Nat, a8: Real, a9: Real, a10: Real) -> Real: return g456(a0, a1, a2, a3, a4, g281(a5, a6, a7), a8, a9, a10)
def g549(a0: Real, a1: Real, a2: Real, a3: Real, a4: Real, a5: Real, a6: Real, a7: Real, a8: Real, a9: Real, a10: Real, a11: Real, a12: Real, a13: Real, a14: Real) -> Real: return g377(a0, a1, g373(a2, a3, a4, a5, a6, a7, a8, a9, a10, a11), a12, a13, a14)
def g550(a0: Real, a1: Real, a2: Nat, a3: Nat, a4: Real, a5: Real) -> Real: return g260(g3(a0, a1), a2, a3, a4, a5)
def g551(a0: Real, a1: Nat, a2: Nat, a3: Real, a4: Nat, a5: Nat, a6: Real, a7: Real) -> Real: return g6(a0, g292(a1, a2, a3, a4, a5, a6, a7))
def g552(a0: Real, a1: Real) -> Real: return g259(g5(a0), a1)
def g553(a0: Real, a1: Real, a2: Real, a3: Real, a4: Real, a5: Real, a6: Real, a7: Real, a8: Real, a9: Real, a10: Real) -> Real: return g540(a0, a1, a2, a3, a4, a5, g269(a6, a7, a8, a9, a10))
def g554(a0: Nat, a1: Nat, a2: Real, a3: Nat, a4: Nat, a5: Real, a6: Nat, a7: Nat, a8: Real, a9: Real, a10: Real, a11: Real, a12: Real, a13: Real, a14: Real, a15: Real) -> Real: return g544(a0, a1, a2, a3, a4, a5, g0(a6, a7), a8, a9, a10, a11, a12, a13, a14, a15)
def g555(a0: Real, a1: Real, a2: Real, a3: Real, a4: Real, a5: Real, a6: Real) -> Real: return g278(a0, a1, g249(a2, a3, a4), a5, a6)
def g556(a0: Nat, a1: Nat, a2: Real, a3: Real, a4: Real) -> Real: return g252(g287(a0, a1, a2), a3, a4)
def g557(a0: Real, a1: Real, a2: Real, a3: Real, a4: Real, a5: Real, a6: Real, a7: Real) -> Real: return g330(g254(a0, a1, a2, a3, a4), a5, a6, a7)
def g558(a0: Real, a1: Real, a2: Real, a3: Real, a4: Real, a5: Real, a6: Nat, a7: Nat, a8: Real, a9: Real) -> Real: return g450(a0, g300(a1, a2, a3), a4, a5, a6, a7, a8, a9)
def g559(a0: Real, a1: Real, a2: Real, a3: Real, a4: Real, a5: Real, a6: Real, a7: Real, a8: Real, a9: Real, a10: Real, a11: Real, a12: Real, a13: Real, a14: Real, a15: Real, a16: Real) -> Real: return g343(a0, g264(a1, a2, a3, a4, a5), a6, a7, a8, a9, a10, a11, a12, a13, a14, a15, a16)
def g560(a0: Nat, a1: Nat, a2: Real) -> Real: return g253(g45(a0, a1), a2)
def g561(a0: Real, a1: Real, a2: Real, a3: Real, a4: Real, a5: Real, a6: Real, a7: Real, a8: Real, a9: Real, a10: Real, a11: Real) -> Real: return g256(a0, g488(a1, a2, a3, a4, a5, a6, a7, a8, a9), a10, a11)
def g562(a0: Real, a1: Real, a2: Real, a3: Real, a4: Real, a5: Real, a6: Real, a7: Real, a8: Real, a9: Real, a10: Real) -> Real: return g508(a0, a1, a2, a3, a4, a5, a6, g257(a7, a8, a9, a10))
def g563(a0: Real, a1: Real, a2: Real, a3: Real, a4: Real, a5: Real, a6: Real, a7: Real, a8: Real) -> Real: return g266(a0, a1, a2, g280(a3, a4, a5, a6, a7, a8))
def g564(a0: Real, a1: Real, a2: Real, a3: Real, a4: Real, a5: Real, a6: Real, a7: Real, a8: Real, a9: Real, a10: Real, a11: Nat, a12: Nat) -> Real: return g531(a0, a1, a2, a3, a4, a5, a6, a7, a8, a9, a10, g182(a11, a12))
def g565(a0: Real, a1: Real, a2: Real, a3: Real, a4: Real, a5: Real, a6: Real, a7: Real, a8: Real, a9: Real, a10: Real, a11: Real, a12: Real) -> Real: return g286(a0, a1, g338(a2, a3, a4, a5, a6, a7), a8, a9, a10, a11, a12)
def g566(a0: Real, a1: Real, a2: Real, a3: Real, a4: Real, a5: Real, a6: Real, a7: Real, a8: Real, a9: Real, a10: Real, a11: Real, a12: Real, a13: Real, a14: Real) -> Real: return g377(a0, a1, g354(a2, a3, a4, a5, a6, a7, a8, a9, a10, a11), a12, a13, a14)
def g567(a0: Real, a1: Real, a2: Real, a3: Real, a4: Real, a5: Real, a6: Real, a7: Real, a8: Real, a9: Real, a10: Real, a11: Real, a12: Real, a13: Real, a14: Real, a15: Real, a16: Real, a17: Real, a18: Real) -> Real: return g311(a0, a1, a2, a3, a4, a5, a6, a7, a8, a9, g362(a10, a11, a12, a13, a14, a15, a16, a17, a18))
def g568(a0: Real, a1: Real, a2: Real, a3: Real, a4: Real, a5: Real) -> Real: return g397(a0, a1, a2, a3, g255(a4, a5))
def g569(a0: Real, a1: Real, a2: Real, a3: Real, a4: Real, a5: Real, a6: Real, a7: Real, a8: Real, a9: Real) -> Real: return g285(a0, g247(a1, a2, a3, a4), a5, a6, a7, a8, a9)
def g570(a0: Real, a1: Real, a2: Real, a3: Real, a4: Real, a5: Real, a6: Real, a7: Real, a8: Real, a9: Real, a10: Real, a11: Real, a12: Real, a13: Real) -> Real: return g262(a0, a1, a2, a3, g518(a4, a5, a6, a7, a8, a9, a10, a11, a12, a13))
def g571(a0: Real, a1: Real, a2: Real, a3: Real, a4: Real, a5: Real, a6: Real, a7: Real, a8: Real) -> Real: return g479(a0, a1, a2, g246(a3, a4, a5), a6, a7, a8)
def g572(a0: Real, a1: Real, a2: Real, a3: Real) -> Real: return g3(a0, g252(a1, a2, a3))
def g573(a0: Nat, a1: Nat, a2: Nat, a3: Nat) -> Real: return g560(a0, a1, g45(a2, a3))
def g574(a0: Real, a1: Real, a2: Real, a3: Real) -> Real: return g293(a0, a1, g5(a2), a3)
def g575(a0: Real, a1: Real, a2: Nat, a3: Nat, a4: Real, a5: Nat, a6: Nat, a7: Real, a8: Real) -> Real: return g248(a0, a1, g292(a2, a3, a4, a5, a6, a7, a8))
def g576(a0: Real, a1: Real, a2: Real, a3: Real, a4: Real) -> Real: return g340(a0, a1, a2, g253(a3, a4))
def g577(a0: Real, a1: Real, a2: Real, a3: Real, a4: Real) -> Real: return g246(a0, g249(a1, a2, a3), a4)
def g578(a0: Real, a1: Real, a2: Real, a3: Real, a4: Real, a5: Real, a6: Real, a7: Real, a8: Real, a9: Real, a10: Real, a11: Real, a12: Real, a13: Real, a14: Real, a15: Real, a16: Real, a17: Real, a18: Real) -> Real: return g441(a0, g264(a1, a2, a3, a4, a5), a6, a7, a8, a9, a10, a11, a12, a13, a14, a15, a16, a17, a18)
def g579(a0: Real, a1: Real, a2: Real, a3: Real, a4: Real, a5: Real, a6: Real, a7: Real, a8: Real, a9: Real, a10: Real) -> Real: return g272(a0, g257(a1, a2, a3, a4), a5, a6, a7, a8, a9, a10)
def g580(a0: Real, a1: Real, a2: Real, a3: Real, a4: Real, a5: Real) -> Real: return g254(a0, g6(a1, a2), a3, a4, a5)
def g581(a0: Nat, a1: Nat, a2: Real, a3: Real, a4: Real, a5: Real) -> Real: return g266(g287(a0, a1, a2), a3, a4, a5)
def g582(a0: Real, a1: Real, a2: Real, a3: Real, a4: Real, a5: Real, a6: Real) -> Real: return g247(a0, a1, a2, g251(a3, a4, a5, a6))
def g583(a0: Real, a1: Nat, a2: Nat, a3: Real, a4: Real, a5: Nat, a6: Nat) -> Real: return g271(a0, a1, a2, g3(a3, a4), a5, a6)
def g584(a0: Real, a1: Real, a2: Real, a3: Real, a4: Real) -> Real: return g265(a0, a1, g252(a2, a3, a4))
def g585(a0: Real, a1: Real, a2: Real, a3: Real) -> Real: return g246(a0, g259(a1, a2), a3)
def g586(a0: Real, a1: Nat, a2: Nat, a3: Real, a4: Nat, a5: Nat, a6: Real, a7: Real, a8: Real, a9: Nat, a10: Nat, a11: Real, a12: Nat, a13: Nat, a14: Real, a15: Real) -> Real: return g364(a0, a1, a2, a3, a4, a5, a6, a7, a8, g292(a9, a10, a11, a12, a13, a14, a15))
def g587(a0: Real, a1: Real, a2: Real, a3: Real, a4: Real, a5: Real, a6: Real) -> Real: return g269(a0, a1, a2, a3, g249(a4, a5, a6))
def g588(a0: Real, a1: Real, a2: Real, a3: Real, a4: Real) -> Real: return g254(a0, a1, a2, a3, g5(a4))
def g589(a0: Real, a1: Real, a2: Real, a3: Real, a4: Real, a5: Real, a6: Real) -> Real: return g408(a0, g6(a1, a2), a3, a4, a5, a6)
def g590(a0: Real, a1: Real, a2: Real, a3: Real, a4: Real, a5: Real) -> Real: return g3(g254(a0, a1, a2, a3, a4), a5)
def g591(a0: Real, a1: Real, a2: Real, a3: Real, a4: Real, a5: Real) -> Real: return g340(a0, a1, a2, g252(a3, a4, a5))
def g592(a0: Real, a1: Real, a2: Real, a3: Real, a4: Real, a5: Real, a6: Real, a7: Real, a8: Real, a9: Real, a10: Real, a11: Real, a12: Real, a13: Real, a14: Real, a15: Real, a16: Real) -> Real: return g404(a0, a1, a2, g588(a3, a4, a5, a6, a7), a8, a9, a10, a11, a12, a13, a14, a15, a16)
def g593(a0: Real, a1: Real, a2: Real, a3: Real, a4: Real) -> Real: return g326(a0, a1, g3(a2, a3), a4)
def g594(a0: Real, a1: Real, a2: Nat, a3: Nat, a4: Real, a5: Real) -> Real: return g262(a0, a1, g45(a2, a3), a4, a5)
def g595(a0: Real, a1: Real, a2: Real, a3: Nat, a4: Nat, a5: Real, a6: Nat, a7: Nat, a8: Real, a9: Real, a10: Real, a11: Real) -> Real: return g568(a0, a1, a2, g292(a3, a4, a5, a6, a7, a8, a9), a10, a11)
def g596(a0: Real, a1: Real, a2: Real, a3: Real, a4: Real, a5: Real) -> Real: return g266(a0, a1, g252(a2, a3, a4), a5)
def g597(a0: Real, a1: Real, a2: Real, a3: Real, a4: Real, a5: Real, a6: Real) -> Real: return g247(a0, g256(a1, a2, a3, a4), a5, a6)
def g598(a0: Real, a1: Real, a2: Nat, a3: Nat, a4: Real, a5: Real) -> Real: return g265(a0, a1, g405(a2, a3, a4, a5))
def g599(a0: Real, a1: Real) -> Real: return g7(g253(a0, a1))
def g600(a0: Real, a1: Real, a2: Real, a3: Real, a4: Real, a5: Real, a6: Real, a7: Real, a8: Real, a9: Real) -> Real: return g261(a0, a1, a2, g257(a3, a4, a5, a6), a7, a8, a9)
def g601(a0: Real, a1: Real, a2: Real, a3: Nat, a4: Nat, a5: Real, a6: Real, a7: Nat, a8: Nat, a9: Real, a10: Real) -> Real: return g558(a0, a1, a2, g0(a3, a4), a5, a6, a7, a8, a9, a10)
def g602(a0: Real, a1: Real, a2: Real, a3: Real, a4: Real, a5: Real, a6: Real, a7: Real, a8: Real) -> Real: return g389(g389(a0, a1, a2, a3, a4), a5, a6, a7, a8)
def g603(a0: Real, a1: Real, a2: Real, a3: Real, a4: Real, a5: Real, a6: Real) -> Real: return g278(g248(a0, a1, a2), a3, a4, a5, a6)
def g604(a0: Real, a1: Real, a2: Real, a3: Real, a4: Real, a5: Real, a6: Real) -> Real: return g318(a0, a1, a2, a3, g249(a4, a5, a6))
def g605(a0: Real, a1: Real, a2: Real, a3: Nat, a4: Nat, a5: Real, a6: Nat, a7: Nat, a8: Real, a9: Real, a10: Real, a11: Real, a12: Real, a13: Real, a14: Real, a15: Real) -> Real: return g293(a0, a1, g506(a2, a3, a4, a5, a6, a7, a8, a9, a10, a11, a12, a13, a14), a15)
def g606(a0: Real, a1: Real, a2: Real, a3: Real, a4: Real, a5: Real, a6: Real, a7: Real, a8: Real, a9: Real, a10: Real) -> Real: return g284(a0, a1, a2, g342(a3, a4, a5, a6, a7, a8, a9, a10))
def g607(a0: Real, a1: Real, a2: Real, a3: Real, a4: Real, a5: Real, a6: Real, a7: Real) -> Real: return g431(a0, a1, a2, a3, a4, g3(a5, a6), a7)
def g608(a0: Real, a1: Real, a2: Real, a3: Real, a4: Real, a5: Real, a6: Real) -> Real: return g277(a0, a1, a2, g247(a3, a4, a5, a6))
def g609(a0: Real, a1: Real, a2: Nat, a3: Nat, a4: Real, a5: Real) -> Real: return g262(a0, a1, g50(a2, a3), a4, a5)
def g610(a0: Real, a1: Real, a2: Real, a3: Real, a4: Nat, a5: Nat, a6: Real, a7: Nat, a8: Nat, a9: Real, a10: Real, a11: Real, a12: Real, a13: Real, a14: Real, a15: Real, a16: Real, a17: Real, a18: Real) -> Real: return g515(a0, g605(a1, a2, a3, a4, a5, a6, a7, a8, a9, a10, a11, a12, a13, a14, a15, a16), a17, a18)
def g611(a0: Nat, a1: Nat, a2: Real, a3: Nat, a4: Nat, a5: Real, a6: Nat, a7: Nat, a8: Real, a9: Nat, a10: Nat, a11: Real, a12: Real, a13: Real, a14: Real, a15: Real, a16: Real) -> Real: return g554(a0, a1, a2, a3, a4, a5, a6, a7, a8, g0(a9, a10), a11, a12, a13, a14, a15, a16)
def g612(a0: Real, a1: Real, a2: Real, a3: Real, a4: Real, a5: Real) -> Real: return g273(a0, a1, a2, a3, g3(a4, a5))
def g613(a0: Real, a1: Real, a2: Real, a3: Real, a4: Nat, a5: Nat, a6: Real, a7: Real, a8: Real, a9: Nat, a10: Nat) -> Real: return g427(g247(a0, a1, a2, a3), a4, a5, a6, a7, a8, a9, a10)
def g614(a0: Real, a1: Real, a2: Real, a3: Real, a4: Real, a5: Real, a6: Real) -> Real: return g297(a0, a1, a2, a3, a4, g3(a5, a6))
def g615(a0: Real, a1: Real, a2: Real, a3: Nat, a4: Nat, a5: Real, a6: Real, a7: Nat, a8: Nat, a9: Real, a10: Real, a11: Real, a12: Real, a13: Real, a14: Real, a15: Real, a16: Real, a17: Real, a18: Real, a19: Real) -> Real: return g504(a0, a1, a2, a3, a4, a5, a6, a7, a8, a9, a10, a11, a12, a13, a14, a15, a16, g3(a17, a18), a19)
def g616(a0: Real, a1: Real, a2: Real, a3: Real, a4: Real, a5: Real) -> Real: return g353(a0, g259(a1, a2), a3, a4, a5)
def g617(a0: Real, a1: Nat, a2: Nat, a3: Real, a4: Nat, a5: Nat, a6: Real, a7: Real, a8: Real, a9: Real, a10: Real) -> Real: return g364(a0, a1, a2, a3, a4, a5, a6, a7, a8, g476(a9, a10))
def g618(a0: Real, a1: Real, a2: Real, a3: Real, a4: Nat, a5: Nat, a6: Real, a7: Nat, a8: Nat, a9: Real, a10: Nat, a11: Nat) -> Real: return g251(a0, a1, a2, g295(a3, a4, a5, a6, a7, a8, a9, a10, a11))
def g619(a0: Nat, a1: Nat, a2: Nat, a3: Nat, a4: Real, a5: Real, a6: Real, a7: Real, a8: Real, a9: Real, a10: Real) -> Real: return g454(g48(a0, a1, a2, a3), a4, a5, a6, a7, a8, a9, a10)
def g620(a0: Real, a1: Real, a2: Real, a3: Real, a4: Real, a5: Real, a6: Real, a7: Real, a8: Real, a9: Real) -> Real: return g6(a0, g571(a1, a2, a3, a4, a5, a6, a7, a8, a9))
def g621(a0: Real, a1: Real, a2: Real, a3: Real, a4: Real, a5: Real, a6: Real, a7: Real, a8: Real, a9: Real, a10: Real, a11: Real) -> Real: return g330(a0, g314(a1, a2, a3, a4, a5, a6, a7, a8, a9), a10, a11)
def g622(a0: Real, a1: Real, a2: Nat, a3: Nat, a4: Real, a5: Real) -> Real: return g270(a0, g281(a1, a2, a3), a4, a5)
def g623(a0: Real, a1: Real, a2: Real, a3: Real, a4: Real, a5: Real, a6: Real, a7: Real, a8: Real, a9: Real, a10: Real) -> Real: return g250(a0, g291(a1, a2, a3, a4, a5, a6), a7, a8, a9, a10)
def g624(a0: Real, a1: Real, a2: Real, a3: Real, a4: Real, a5: Real, a6: Real, a7: Real, a8: Real, a9: Real, a10: Real, a11: Real, a12: Real, a13: Real, a14: Real, a15: Real) -> Real: return g490(a0, a1, a2, a3, a4, g249(a5, a6, a7), a8, a9, a10, a11, a12, a13, a14, a15)
def g625(a0: Real, a1: Real, a2: Real, a3: Real, a4: Real, a5: Real, a6: Real, a7: Real, a8: Real, a9: Real, a10: Real, a11: Real, a12: Real, a13: Real) -> Real: return g325(a0, a1, a2, g264(a3, a4, a5, a6, a7), a8, a9, a10, a11, a12, a13)
def g626(a0: Real, a1: Real, a2: Real, a3: Real, a4: Real, a5: Real, a6: Real, a7: Real, a8: Real, a9: Real, a10: Real, a11: Real, a12: Real, a13: Real, a14: Real, a15: Real) -> Real: return g284(a0, a1, a2, g465(a3, a4, a5, a6, a7, a8, a9, a10, a11, a12, a13, a14, a15))
def g627(a0: Real, a1: Real, a2: Real, a3: Real, a4: Real, a5: Real, a6: Real, a7: Real, a8: Real) -> Real: return g365(a0, g247(a1, a2, a3, a4), a5, a6, a7, a8)
def g628(a0: Real, a1: Real, a2: Real, a3: Real, a4: Real) -> Real: return g265(a0, a1, g246(a2, a3, a4))
def g629(a0: Nat, a1: Nat, a2: Real, a3: Nat, a4: Nat, a5: Real, a6: Real) -> Real: return g594(g0(a0, a1), a2, a3, a4, a5, a6)
def g630(a0: Real, a1: Real, a2: Real, a3: Real, a4: Real, a5: Real, a6: Real, a7: Real) -> Real: return g269(a0, a1, a2, a3, g257(a4, a5, a6, a7))
def g631(a0: Real, a1: Real, a2: Real, a3: Nat, a4: Nat, a5: Nat, a6: Real, a7: Real) -> Real: return g526(a0, a1, a2, g12(a3, a4, a5), a6, a7)
def g632(a0: Real, a1: Real, a2: Real, a3: Real, a4: Real, a5: Nat, a6: Nat, a7: Real, a8: Real) -> Real: return g339(a0, a1, a2, g267(a3, a4, a5, a6, a7, a8))
def g633(a0: Real, a1: Real, a2: Real, a3: Real, a4: Real, a5: Real, a6: Real, a7: Nat, a8: Nat, a9: Real, a10: Real, a11: Real, a12: Real, a13: Real, a14: Real, a15: Real, a16: Real, a17: Real, a18: Real, a19: Real) -> Real: return g543(a0, a1, a2, a3, a4, a5, a6, g52(a7, a8), a9, a10, a11, a12, a13, a14, a15, a16, a17, a18, a19)
def g634(a0: Real, a1: Real, a2: Real) -> Real: return g300(g5(a0), a1, a2)
def g635(a0: Real, a1: Real, a2: Real, a3: Real, a4: Nat, a5: Nat, a6: Real, a7: Nat, a8: Nat, a9: Real, a10: Real) -> Real: return g418(a0, g255(a1, a2), a3, a4, a5, a6, a7, a8, a9, a10)
def g636(a0: Real, a1: Real, a2: Real, a3: Nat, a4: Nat, a5: Real, a6: Real, a7: Real, a8: Real) -> Real: return g603(a0, a1, a2, g287(a3, a4, a5), a6, a7, a8)
def g637(a0: Real, a1: Real, a2: Nat, a3: Nat, a4: Real, a5: Nat, a6: Nat, a7: Real, a8: Real, a9: Real) -> Real: return g471(a0, g271(a1, a2, a3, a4, a5, a6), a7, a8, a9)
def g638(a0: Real, a1: Real, a2: Real, a3: Real, a4: Real, a5: Real, a6: Real, a7: Real, a8: Real, a9: Real, a10: Real, a11: Real, a12: Real, a13: Real, a14: Real, a15: Real, a16: Real) -> Real: return g547(a0, a1, a2, a3, a4, a5, a6, g409(a7, a8, a9, a10, a11), a12, a13, a14, a15, a16)
def g639(a0: Real, a1: Real, a2: Nat, a3: Nat, a4: Real, a5: Real, a6: Real, a7: Real, a8: Real, a9: Real, a10: Real, a11: Real, a12: Real, a13: Real) -> Real: return g562(a0, g414(a1, a2, a3, a4), a5, a6, a7, a8, a9, a10, a11, a12, a13)
def g640(a0: Real, a1: Real, a2: Real, a3: Real) -> Real: return g249(a0, a1, g3(a2, a3))
def g641(a0: Real, a1: Real, a2: Real, a3: Real, a4: Real, a5: Real, a6: Real, a7: Real, a8: Real, a9: Real, a10: Real, a11: Real, a12: Real, a13: Real, a14: Real, a15: Real, a16: Real, a17: Real) -> Real: return g621(a0, a1, a2, a3, a4, a5, a6, a7, a8, a9, g399(a10, a11, a12, a13, a14, a15, a16), a17)
def g642(a0: Real, a1: Real, a2: Real, a3: Real, a4: Real, a5: Real, a6: Real, a7: Real, a8: Real, a9: Real, a10: Real, a11: Real, a12: Real, a13: Real, a14: Real, a15: Real) -> Real: return g623(a0, a1, a2, a3, a4, a5, a6, a7, g291(a8, a9, a10, a11, a12, a13), a14, a15)
def g643(a0: Real, a1: Real, a2: Real, a3: Real, a4: Real, a5: Real, a6: Real, a7: Real, a8: Real, a9: Real, a10: Real, a11: Real) -> Real: return g627(a0, a1, a2, a3, a4, g247(a5, a6, a7, a8), a9, a10, a11)
def g644(a0: Real, a1: Real, a2: Real, a3: Real) -> Real: return g259(g385(a0, a1, a2), a3)
def g645(a0: Real, a1: Real, a2: Real, a3: Real, a4: Real, a5: Real) -> Real: return g296(a0, g251(a1, a2, a3, a4), a5)
def g646(a0: Real, a1: Real, a2: Real, a3: Nat, a4: Nat, a5: Real, a6: Nat, a7: Nat) -> Real: return g265(a0, a1, g271(a2, a3, a4, a5, a6, a7))
def g647(a0: Real, a1: Real, a2: Real, a3: Real, a4: Real, a5: Real, a6: Real, a7: Real, a8: Real, a9: Real, a10: Real, a11: Real) -> Real: return g365(a0, a1, a2, a3, a4, g285(a5, a6, a7, a8, a9, a10, a11))
def g648(a0: Real, a1: Real, a2: Nat, a3: Nat, a4: Real) -> Real: return g284(a0, a1, g52(a2, a3), a4)
def g649(a0: Real, a1: Real, a2: Real, a3: Real, a4: Real, a5: Real, a6: Real, a7: Real, a8: Real, a9: Real, a10: Real) -> Real: return g283(a0, a1, a2, g257(a3, a4, a5, a6), a7, a8, a9, a10)
def g650(a0: Nat, a1: Nat, a2: Nat, a3: Nat, a4: Real, a5: Real, a6: Nat, a7: Nat, a8: Real, a9: Real) -> Real: return g541(a0, a1, a2, a3, a4, g281(a5, a6, a7), a8, a9)
def g651(a0: Real, a1: Real, a2: Real, a3: Real, a4: Real, a5: Real, a6: Real, a7: Real, a8: Real) -> Real: return g270(a0, a1, a2, g421(a3, a4, a5, a6, a7, a8))
def g652(a0: Nat, a1: Nat, a2: Real, a3: Real, a4: Real, a5: Real) -> Real: return g351(g0(a0, a1), a2, a3, a4, a5)
def g653(a0: Real, a1: Real, a2: Nat, a3: Nat, a4: Real, a5: Nat, a6: Nat, a7: Real, a8: Nat, a9: Nat, a10: Real, a11: Nat, a12: Nat, a13: Real, a14: Nat, a15: Nat, a16: Real, a17: Real) -> Real: return g637(a0, a1, a2, a3, a4, a5, a6, g295(a7, a8, a9, a10, a11, a12, a13, a14, a15), a16, a17)
def g654(a0: Real, a1: Real, a2: Real, a3: Real, a4: Real, a5: Real, a6: Real, a7: Real, a8: Real) -> Real: return g314(a0, a1, a2, a3, a4, a5, a6, a7, g7(a8))
def g655(a0: Real, a1: Real, a2: Real, a3: Real, a4: Real, a5: Real, a6: Real, a7: Real, a8: Real, a9: Real, a10: Real, a11: Real, a12: Real) -> Real: return g362(a0, a1, a2, a3, g264(a4, a5, a6, a7, a8), a9, a10, a11, a12)
def g656(a0: Real, a1: Nat, a2: Nat) -> Real: return g3(a0, g45(a1, a2))
def g657(a0: Real, a1: Real, a2: Real, a3: Real, a4: Real, a5: Real, a6: Real, a7: Real, a8: Real) -> Real: return g299(a0, a1, g247(a2, a3, a4, a5), a6, a7, a8)
def g658(a0: Real, a1: Real, a2: Real, a3: Real, a4: Real, a5: Real, a6: Real, a7: Real) -> Real: return g501(a0, a1, g265(a2, a3, a4), a5, a6, a7)
def g659(a0: Real, a1: Real, a2: Real, a3: Real, a4: Real, a5: Real, a6: Real, a7: Real) -> Real: return g412(a0, g251(a1, a2, a3, a4), a5, a6, a7)
def g660(a0: Real, a1: Real, a2: Real, a3: Nat, a4: Nat, a5: Real, a6: Real, a7: Real) -> Real: return g291(a0, a1, a2, g287(a3, a4, a5), a6, a7)
def g661(a0: Real, a1: Real, a2: Real, a3: Real, a4: Real, a5: Real, a6: Real, a7: Real, a8: Real, a9: Real, a10: Real, a11: Real, a12: Real) -> Real: return g600(a0, g257(a1, a2, a3, a4), a5, a6, a7, a8, a9, a10, a11, a12)
def g662(a0: Real, a1: Real, a2: Real, a3: Real, a4: Nat, a5: Nat, a6: Real, a7: Nat, a8: Nat) -> Real: return g279(a0, a1, g3(a2, a3), a4, a5, a6, a7, a8)
def g663(a0: Real, a1: Nat, a2: Nat, a3: Real, a4: Nat, a5: Nat, a6: Real, a7: Real, a8: Real, a9: Real, a10: Nat, a11: Nat, a12: Real, a13: Real, a14: Real, a15: Real, a16: Real) -> Real: return g393(a0, a1, a2, a3, a4, a5, g247(a6, a7, a8, a9), a10, a11, a12, a13, a14, a15, a16)
def g664(a0: Real, a1: Real, a2: Real, a3: Real, a4: Real, a5: Real, a6: Real, a7: Real) -> Real: return g251(a0, a1, g276(a2, a3, a4, a5, a6), a7)
def g665(a0: Real, a1: Real, a2: Real, a3: Real, a4: Real, a5: Real, a6: Real, a7: Real) -> Real: return g265(g374(a0, a1, a2, a3, a4, a5), a6, a7)
def g666(a0: Real, a1: Real, a2: Real, a3: Real, a4: Real, a5: Real, a6: Real) -> Real: return g616(a0, a1, a2, g259(a3, a4), a5, a6)
def g667(a0: Nat, a1: Nat, a2: Nat, a3: Nat, a4: Real, a5: Nat, a6: Nat, a7: Real, a8: Nat, a9: Nat, a10: Real) -> Real: return g520(a0, a1, a2, a3, g281(a4, a5, a6), a7, a8, a9, a10)
def g668(a0: Real, a1: Real, a2: Real, a3: Real, a4: Real, a5: Real, a6: Real) -> Real: return g269(a0, a1, a2, a3, g252(a4, a5, a6))
def g669(a0: Nat, a1: Nat, a2: Real) -> Real: return g6(g312(a0, a1), a2)
def g670(a0: Real, a1: Real, a2: Real, a3: Real, a4: Real) -> Real: return g255(a0, g368(a1, a2, a3, a4))
def g671(a0: Real, a1: Real, a2: Real, a3: Real, a4: Real, a5: Real, a6: Real, a7: Real, a8: Real) -> Real: return g273(a0, g278(a1, a2, a3, a4, a5), a6, a7, a8)
def g672(a0: Real, a1: Real, a2: Real, a3: Real, a4: Real, a5: Real, a6: Real, a7: Real, a8: Real, a9: Real) -> Real: return g576(g291(a0, a1, a2, a3, a4, a5), a6, a7, a8, a9)
def g673(a0: Real, a1: Real, a2: Real, a3: Real, a4: Real, a5: Real, a6: Real) -> Real: return g591(g253(a0, a1), a2, a3, a4, a5, a6)
def g674(a0: Nat, a1: Nat, a2: Nat, a3: Nat, a4: Real, a5: Real, a6: Real, a7: Real) -> Real: return g262(g46(a0, a1, a2, a3), a4, a5, a6, a7)
def g675(a0: Real, a1: Real, a2: Real, a3: Real, a4: Real, a5: Real, a6: Real) -> Real: return g282(a0, a1, g644(a2, a3, a4, a5), a6)
def g676(a0: Real, a1: Real, a2: Real, a3: Real, a4: Real, a5: Real, a6: Real, a7: Real, a8: Real) -> Real: return g593(g446(a0, a1, a2, a3, a4), a5, a6, a7, a8)
def g677(a0: Real, a1: Real, a2: Real, a3: Real, a4: Real, a5: Real, a6: Real, a7: Real, a8: Real, a9: Real) -> Real: return g285(a0, a1, a2, a3, a4, a5, g326(a6, a7, a8, a9))
def g678(a0: Real, a1: Real, a2: Real, a3: Real, a4: Real, a5: Real) -> Real: return g246(a0, a1, g284(a2, a3, a4, a5))
def g679(a0: Real, a1: Real, a2: Real, a3: Real, a4: Real, a5: Real, a6: Real, a7: Real, a8: Real, a9: Real) -> Real: return g256(a0, g555(a1, a2, a3, a4, a5, a6, a7), a8, a9)
def g680(a0: Real, a1: Real, a2: Real, a3: Real, a4: Real, a5: Real, a6: Real, a7: Real, a8: Real, a9: Real, a10: Real, a11: Real, a12: Real, a13: Real, a14: Real, a15: Real) -> Real: return g343(a0, g257(a1, a2, a3, a4), a5, a6, a7, a8, a9, a10, a11, a12, a13, a14, a15)
def g681(a0: Real, a1: Real, a2: Nat, a3: Nat, a4: Real, a5: Nat, a6: Nat, a7: Real, a8: Real, a9: Real, a10: Real, a11: Real, a12: Real, a13: Nat, a14: Nat, a15: Real, a16: Real, a17: Real, a18: Real) -> Real: return g437(a0, a1, g492(a2, a3, a4, a5, a6, a7, a8, a9, a10, a11, a12, a13, a14, a15), a16, a17, a18)
def g682(a0: Nat, a1: Nat, a2: Nat, a3: Nat, a4: Real, a5: Real) -> Real: return g248(g13(a0, a1, a2, a3), a4, a5)
def g683(a0: Real, a1: Real, a2: Real, a3: Real, a4: Real, a5: Real, a6: Real, a7: Real, a8: Real, a9: Real, a10: Real) -> Real: return g325(a0, a1, a2, g3(a3, a4), a5, a6, a7, a8, a9, a10)
def g684(a0: Real, a1: Real, a2: Real, a3: Real, a4: Real, a5: Real, a6: Real, a7: Real, a8: Real, a9: Real, a10: Real, a11: Real, a12: Real) -> Real: return g569(a0, a1, a2, a3, a4, a5, g247(a6, a7, a8, a9), a10, a11, a12)
def g685(a0: Real, a1: Real, a2: Real, a3: Real, a4: Real, a5: Real, a6: Real, a7: Real) -> Real: return g666(a0, a1, a2, a3, a4, a5, g552(a6, a7))
def g686(a0: Real, a1: Real, a2: Real, a3: Real, a4: Real, a5: Real) -> Real: return g265(g251(a0, a1, a2, a3), a4, a5)
def g687(a0: Real, a1: Real, a2: Real, a3: Real, a4: Real, a5: Real) -> Real: return g6(a0, g357(a1, a2, a3, a4, a5))
def g688(a0: Real, a1: Real, a2: Real, a3: Real, a4: Real, a5: Real, a6: Real, a7: Real, a8: Real, a9: Real) -> Real: return g284(g673(a0, a1, a2, a3, a4, a5, a6), a7, a8, a9)
def g689(a0: Nat, a1: Nat, a2: Nat, a3: Nat, a4: Real, a5: Nat, a6: Nat, a7: Nat, a8: Real, a9: Real) -> Real: return g674(a0, a1, a2, a3, a4, g47(a5, a6, a7), a8, a9)
def g690(a0: Real, a1: Real, a2: Real, a3: Real, a4: Real, a5: Real, a6: Real, a7: Real, a8: Real) -> Real: return g675(a0, a1, a2, a3, a4, g252(a5, a6, a7), a8)
def g691(a0: Real, a1: Real, a2: Real, a3: Real, a4: Real) -> Real: return g282(a0, a1, g253(a2, a3), a4)
def g692(a0: Real, a1: Real, a2: Real, a3: Real, a4: Real, a5: Real, a6: Real, a7: Real, a8: Real, a9: Real, a10: Real, a11: Real, a12: Real, a13: Real, a14: Real, a15: Real, a16: Real, a17: Real) -> Real: return g677(a0, a1, a2, a3, g676(a4, a5, a6, a7, a8, a9, a10, a11, a12), a13, a14, a15, a16, a17)
def g693(a0: Real, a1: Real, a2: Real, a3: Real, a4: Real, a5: Real, a6: Real, a7: Real, a8: Real, a9: Real, a10: Real, a11: Real) -> Real: return g664(g276(a0, a1, a2, a3, a4), a5, a6, a7, a8, a9, a10, a11)
def g694(a0: Real, a1: Real, a2: Real, a3: Real, a4: Real, a5: Real, a6: Real, a7: Real, a8: Real) -> Real: return g397(a0, g278(a1, a2, a3, a4, a5), a6, a7, a8)
def g695(a0: Real, a1: Real, a2: Real, a3: Real, a4: Real) -> Real: return g251(a0, a1, a2, g3(a3, a4))
def g696(a0: Real, a1: Real, a2: Real, a3: Real, a4: Nat, a5: Nat, a6: Real, a7: Real, a8: Real, a9: Real, a10: Real, a11: Real, a12: Nat, a13: Nat) -> Real: return g613(a0, a1, a2, a3, a4, a5, a6, a7, g247(a8, a9, a10, a11), a12, a13)
def g697(a0: Real, a1: Nat, a2: Nat, a3: Nat, a4: Nat, a5: Real, a6: Nat, a7: Nat, a8: Nat, a9: Real, a10: Real, a11: Real, a12: Real, a13: Real, a14: Real, a15: Real, a16: Real, a17: Real) -> Real: return g690(a0, g689(a1, a2, a3, a4, a5, a6, a7, a8, a9, a10), a11, a12, a13, a14, a15, a16, a17)
def g698(a0: Real, a1: Real, a2: Real, a3: Real, a4: Real, a5: Real, a6: Real, a7: Real) -> Real: return g282(a0, a1, g446(a2, a3, a4, a5, a6), a7)
def g699(a0: Real, a1: Nat, a2: Nat, a3: Real, a4: Nat, a5: Nat, a6: Real, a7: Nat, a8: Nat, a9: Real, a10: Real, a11: Real, a12: Real, a13: Real, a14: Real) -> Real: return g6(g393(a0, a1, a2, a3, a4, a5, a6, a7, a8, a9, a10, a11, a12, a13), a14)
def g700(a0: Real, a1: Real, a2: Real, a3: Real, a4: Real, a5: Real, a6: Real) -> Real: return g273(a0, a1, a2, a3, g252(a4, a5, a6))
def g701(a0: Real, a1: Real, a2: Real, a3: Real, a4: Real) -> Real: return g290(a0, g253(a1, a2), a3, a4)
def g702(a0: Real, a1: Real, a2: Real, a3: Real, a4: Real) -> Real: return g248(a0, g249(a1, a2, a3), a4)
def g703(a0: Nat, a1: Nat, a2: Real, a3: Real, a4: Real, a5: Nat, a6: Nat, a7: Real, a8: Real) -> Real: return g450(g0(a0, a1), a2, a3, a4, a5, a6, a7, a8)
def g704(a0: Real, a1: Real, a2: Real, a3: Real, a4: Real, a5: Real, a6: Real, a7: Real) -> Real: return g277(a0, a1, a2, g254(a3, a4, a5, a6, a7))
def g705(a0: Real, a1: Real, a2: Real, a3: Real, a4: Real, a5: Real, a6: Real, a7: Real, a8: Nat, a9: Nat, a10: Real, a11: Real, a12: Real, a13: Real) -> Real: return g557(a0, a1, a2, a3, a4, a5, g480(a6, a7, a8, a9, a10, a11, a12), a13)
def g706(a0: Real, a1: Real, a2: Real, a3: Real, a4: Real) -> Real: return g266(a0, g255(a1, a2), a3, a4)
def g707(a0: Real, a1: Real, a2: Real, a3: Real, a4: Real, a5: Real, a6: Real) -> Real: return g246(a0, g278(a1, a2, a3, a4, a5), a6)
def g708(a0: Real, a1: Real, a2: Real, a3: Real, a4: Real, a5: Real, a6: Real, a7: Real, a8: Real, a9: Real, a10: Real, a11: Real) -> Real: return g362(a0, a1, a2, a3, g257(a4, a5, a6, a7), a8, a9, a10, a11)
def g709(a0: Real, a1: Real, a2: Real, a3: Real, a4: Nat, a5: Nat, a6: Real, a7: Nat, a8: Nat, a9: Real, a10: Real, a11: Nat, a12: Nat, a13: Real, a14: Nat, a15: Nat) -> Real: return g646(g662(a0, a1, a2, a3, a4, a5, a6, a7, a8), a9, a10, a11, a12, a13, a14, a15)
def g710(a0: Real, a1: Real, a2: Real, a3: Real, a4: Real, a5: Nat, a6: Nat, a7: Real, a8: Real, a9: Real, a10: Real, a11: Real, a12: Real, a13: Real) -> Real: return g358(g274(a0, a1, a2, a3, a4, a5, a6), a7, a8, a9, a10, a11, a12, a13)
def g711(a0: Real, a1: Real, a2: Real, a3: Real, a4: Real, a5: Real, a6: Real, a7: Real, a8: Real, a9: Real, a10: Real, a11: Real, a12: Real, a13: Real) -> Real: return g432(a0, a1, g461(a2, a3, a4, a5, a6, a7, a8, a9, a10, a11), a12, a13)
def g712(a0: Real, a1: Real, a2: Real, a3: Real, a4: Real, a5: Real, a6: Real, a7: Real, a8: Real, a9: Real, a10: Real, a11: Real, a12: Real, a13: Real, a14: Real, a15: Real) -> Real: return g658(g314(a0, a1, a2, a3, a4, a5, a6, a7, a8), a9, a10, a11, a12, a13, a14, a15)
def g713(a0: Real, a1: Real, a2: Real, a3: Real, a4: Real, a5: Nat, a6: Nat) -> Real: return g353(a0, a1, a2, a3, g413(a4, a5, a6))
def g714(a0: Real, a1: Real, a2: Real, a3: Real, a4: Real, a5: Real, a6: Real, a7: Real, a8: Real) -> Real: return g687(a0, a1, g293(a2, a3, a4, a5), a6, a7, a8)
def g715(a0: Real, a1: Real, a2: Real, a3: Real, a4: Real, a5: Real, a6: Real, a7: Real, a8: Real, a9: Real, a10: Real) -> Real: return g285(a0, a1, a2, a3, a4, g539(a5, a6, a7, a8, a9), a10)
def g716(a0: Real, a1: Real, a2: Real, a3: Real, a4: Real, a5: Real, a6: Real, a7: Real, a8: Real, a9: Real, a10: Nat, a11: Nat, a12: Nat, a13: Nat) -> Real: return g564(a0, a1, a2, a3, a4, a5, a6, a7, a8, a9, g52(a10, a11), a12, a13)
def g717(a0: Real, a1: Real, a2: Real, a3: Real, a4: Real, a5: Real, a6: Real, a7: Real, a8: Real, a9: Real, a10: Real, a11: Real, a12: Real, a13: Real, a14: Real) -> Real: return g429(a0, g264(a1, a2, a3, a4, a5), a6, a7, a8, a9, a10, a11, a12, a13, a14)
def g718(a0: Real, a1: Real, a2: Real, a3: Real, a4: Real, a5: Real, a6: Real, a7: Real, a8: Real, a9: Nat, a10: Nat, a11: Real, a12: Real, a13: Real, a14: Real, a15: Real) -> Real: return g374(g517(a0, a1, a2, a3, a4, a5, a6, a7, a8, a9, a10), a11, a12, a13, a14, a15)
def g719(a0: Real, a1: Real, a2: Real, a3: Real, a4: Real, a5: Real, a6: Real, a7: Real) -> Real: return g302(a0, a1, a2, a3, a4, a5, g3(a6, a7))
def g720(a0: Real, a1: Real, a2: Real, a3: Real, a4: Real, a5: Real, a6: Nat, a7: Nat, a8: Real, a9: Real) -> Real: return g388(g247(a0, a1, a2, a3), a4, a5, a6, a7, a8, a9)
def g721(a0: Real, a1: Real, a2: Real, a3: Real, a4: Real, a5: Real, a6: Real, a7: Real) -> Real: return g251(g309(a0, a1, a2, a3, a4), a5, a6, a7)
def g722(a0: Nat, a1: Nat, a2: Real, a3: Nat, a4: Nat, a5: Real, a6: Nat, a7: Nat, a8: Real, a9: Real, a10: Nat, a11: Nat, a12: Real, a13: Real) -> Real: return g703(a0, a1, g271(a2, a3, a4, a5, a6, a7), a8, a9, a10, a11, a12, a13)
def g723(a0: Real, a1: Real, a2: Real, a3: Real, a4: Real, a5: Real, a6: Real, a7: Real, a8: Real, a9: Real, a10: Real, a11: Real) -> Real: return g482(a0, a1, a2, a3, g248(a4, a5, a6), a7, a8, a9, a10, a11)
def g724(a0: Real, a1: Real, a2: Real, a3: Real, a4: Real) -> Real: return g6(g266(a0, a1, a2, a3), a4)
def g725(a0: Nat, a1: Nat, a2: Real, a3: Nat, a4: Nat, a5: Real, a6: Nat, a7: Nat, a8: Real, a9: Nat, a10: Nat, a11: Real, a12: Nat, a13: Nat, a14: Real, a15: Nat, a16: Nat, a17: Real, a18: Real) -> Real: return g653(g0(a0, a1), a2, a3, a4, a5, a6, a7, a8, a9, a10, a11, a12, a13, a14, a15, a16, a17, a18)
def g726(a0: Real, a1: Real, a2: Real, a3: Real, a4: Real, a5: Nat, a6: Nat, a7: Real, a8: Real, a9: Nat, a10: Nat, a11: Real, a12: Real, a13: Nat, a14: Nat, a15: Real, a16: Real, a17: Real, a18: Real, a19: Real) -> Real: return g710(a0, a1, a2, a3, a4, a5, a6, a7, g583(a8, a9, a10, a11, a12, a13, a14), a15, a16, a17, a18, a19)
def g727(a0: Real, a1: Real, a2: Real, a3: Real, a4: Real, a5: Real) -> Real: return g254(a0, a1, a2, a3, g253(a4, a5))
def g728(a0: Real, a1: Real, a2: Real, a3: Real, a4: Real, a5: Real, a6: Real, a7: Real, a8: Real, a9: Real, a10: Real, a11: Real, a12: Real, a13: Real, a14: Real, a15: Real) -> Real: return g714(a0, a1, a2, a3, a4, a5, g372(a6, a7, a8, a9, a10, a11, a12, a13), a14, a15)
def g729(a0: Real, a1: Real, a2: Real, a3: Nat, a4: Nat, a5: Real, a6: Nat, a7: Nat, a8: Real, a9: Real, a10: Real, a11: Nat, a12: Nat, a13: Real, a14: Nat, a15: Nat, a16: Real, a17: Real) -> Real: return g586(g246(a0, a1, a2), a3, a4, a5, a6, a7, a8, a9, a10, a11, a12, a13, a14, a15, a16, a17)
def g730(a0: Real, a1: Real, a2: Real, a3: Real, a4: Real, a5: Real, a6: Real, a7: Real, a8: Real, a9: Real, a10: Real, a11: Real, a12: Real) -> Real: return g324(a0, g257(a1, a2, a3, a4), a5, a6, a7, a8, a9, a10, a11, a12)
def g731(a0: Real, a1: Real, a2: Real, a3: Real, a4: Real, a5: Real, a6: Real) -> Real: return g250(a0, g3(a1, a2), a3, a4, a5, a6)
def g732(a0: Real, a1: Nat, a2: Nat, a3: Real, a4: Real, a5: Real, a6: Real, a7: Nat, a8: Nat, a9: Real, a10: Real, a11: Real, a12: Real, a13: Nat, a14: Nat, a15: Real, a16: Real, a17: Real, a18: Real, a19: Real) -> Real: return g663(a0, a1, a2, g247(a3, a4, a5, a6), a7, a8, a9, a10, a11, a12, a13, a14, a15, a16, a17, a18, a19)
def g733(a0: Nat, a1: Nat, a2: Real, a3: Nat, a4: Nat, a5: Real, a6: Nat, a7: Nat, a8: Nat, a9: Nat, a10: Real, a11: Nat, a12: Nat, a13: Real, a14: Real) -> Real: return g722(a0, a1, a2, a3, a4, a5, a6, a7, g0(a8, a9), a10, a11, a12, a13, a14)
def g734(a0: Real, a1: Real, a2: Real, a3: Real, a4: Real) -> Real: return g248(a0, g265(a1, a2, a3), a4)
def g735(a0: Real, a1: Nat, a2: Nat, a3: Real, a4: Real, a5: Nat, a6: Nat) -> Real: return g271(a0, a1, a2, g253(a3, a4), a5, a6)
def g736(a0: Real, a1: Real, a2: Real, a3: Nat, a4: Nat, a5: Real, a6: Nat, a7: Nat, a8: Real, a9: Real, a10: Real, a11: Real, a12: Real, a13: Nat, a14: Nat, a15: Real, a16: Nat, a17: Nat, a18: Real, a19: Real) -> Real: return g729(a0, a1, a2, a3, a4, a5, a6, a7, a8, a9, g246(a10, a11, a12), a13, a14, a15, a16, a17, a18, a19)
def g737(a0: Real, a1: Real, a2: Real, a3: Real, a4: Real, a5: Real, a6: Real, a7: Real, a8: Real, a9: Real, a10: Real, a11: Real, a12: Real, a13: Real, a14: Real) -> Real: return g273(g525(a0, a1, a2, a3, a4, a5, a6, a7, a8, a9, a10), a11, a12, a13, a14)
def g738(a0: Nat, a1: Nat, a2: Nat, a3: Real, a4: Real, a5: Real, a6: Real, a7: Real, a8: Real, a9: Real, a10: Real, a11: Real, a12: Real, a13: Real) -> Real: return g643(g8(a0, a1, a2), a3, a4, a5, a6, a7, a8, a9, a10, a11, a12, a13)
def g739(a0: Real, a1: Real, a2: Real, a3: Real) -> Real: return g255(a0, g252(a1, a2, a3))
def g740(a0: Real, a1: Real, a2: Real, a3: Real, a4: Real, a5: Real, a6: Real, a7: Real, a8: Real, a9: Real) -> Real: return g285(g277(a0, a1, a2, a3), a4, a5, a6, a7, a8, a9)
def g741(a0: Real, a1: Real, a2: Real, a3: Real, a4: Real, a5: Real, a6: Real) -> Real: return g251(a0, a1, g251(a2, a3, a4, a5), a6)
def g742(a0: Real, a1: Real, a2: Real) -> Real: return g4(g4(a0, a1), a2)
def g743(a0: Real, a1: Real, a2: Real, a3: Real, a4: Real, a5: Real, a6: Real) -> Real: return g270(g293(a0, a1, a2, a3), a4, a5, a6)
def g744(a0: Nat, a1: Nat, a2: Nat, a3: Nat, a4: Real, a5: Nat, a6: Nat, a7: Nat, a8: Real, a9: Real, a10: Real, a11: Real, a12: Real) -> Real: return g619(a0, a1, a2, a3, a4, g11(a5, a6, a7), a8, a9, a10, a11, a12)
def g745(a0: Real, a1: Real, a2: Real, a3: Real, a4: Real, a5: Real, a6: Real, a7: Real, a8: Real, a9: Real, a10: Real) -> Real: return g519(a0, a1, a2, a3, a4, a5, a6, g257(a7, a8, a9, a10))
def g746(a0: Real, a1: Real, a2: Real, a3: Real, a4: Real, a5: Real, a6: Real, a7: Real, a8: Real, a9: Real, a10: Real, a11: Real, a12: Real, a13: Real) -> Real: return g721(a0, a1, a2, a3, a4, g420(a5, a6, a7, a8, a9, a10, a11), a12, a13)
def g747(a0: Real, a1: Real, a2: Real, a3: Real, a4: Real, a5: Real, a6: Real, a7: Real, a8: Real, a9: Real, a10: Real, a11: Real, a12: Real, a13: Real, a14: Real, a15: Real, a16: Real, a17: Real, a18: Real, a19: Real) -> Real: return g684(a0, a1, a2, a3, a4, a5, a6, a7, a8, a9, a10, g272(a11, a12, a13, a14, a15, a16, a17, a18), a19)
def g748(a0: Real, a1: Real, a2: Real, a3: Real, a4: Real, a5: Real, a6: Real, a7: Real, a8: Real, a9: Real, a10: Real, a11: Real, a12: Real, a13: Real, a14: Real, a15: Real, a16: Real, a17: Real) -> Real: return g711(a0, a1, a2, a3, a4, a5, a6, a7, a8, a9, a10, g309(a11, a12, a13, a14, a15), a16, a17)
def g749(a0: Real, a1: Nat, a2: Nat, a3: Real, a4: Nat, a5: Nat, a6: Real, a7: Real, a8: Real, a9: Real, a10: Real, a11: Real, a12: Nat, a13: Nat, a14: Real, a15: Real) -> Real: return g598(g617(a0, a1, a2, a3, a4, a5, a6, a7, a8, a9, a10), a11, a12, a13, a14, a15)
def g750(a0: Real, a1: Nat, a2: Nat, a3: Real, a4: Nat, a5: Nat, a6: Real, a7: Real, a8: Real, a9: Real) -> Real: return g290(a0, g292(a1, a2, a3, a4, a5, a6, a7), a8, a9)
def g751(a0: Nat, a1: Nat, a2: Nat, a3: Nat, a4: Real, a5: Real, a6: Real, a7: Real, a8: Real, a9: Real, a10: Real, a11: Real, a12: Real, a13: Real, a14: Real, a15: Real, a16: Real) -> Real: return g570(g231(a0, a1, a2, a3), a4, a5, a6, a7, a8, a9, a10, a11, a12, a13, a14, a15, a16)
def g752(a0: Real, a1: Real, a2: Real, a3: Real, a4: Real, a5: Real, a6: Real, a7: Real, a8: Real, a9: Real, a10: Real, a11: Real, a12: Real, a13: Real) -> Real: return g467(a0, a1, a2, a3, a4, g423(a5, a6, a7, a8, a9, a10), a11, a12, a13)
def g753(a0: Real, a1: Real, a2: Real, a3: Real, a4: Real) -> Real: return g340(a0, a1, a2, g3(a3, a4))
def g754(a0: Real, a1: Real, a2: Real, a3: Real, a4: Real, a5: Real, a6: Real, a7: Nat, a8: Nat, a9: Real, a10: Real) -> Real: return g720(a0, a1, a2, a3, a4, g253(a5, a6), a7, a8, a9, a10)
def g755(a0: Real, a1: Real, a2: Real, a3: Real, a4: Real, a5: Real, a6: Real, a7: Real, a8: Real, a9: Real, a10: Real, a11: Real) -> Real: return g657(a0, g247(a1, a2, a3, a4), a5, a6, a7, a8, a9, a10, a11)
def g756(a0: Real, a1: Real, a2: Nat, a3: Nat, a4: Real, a5: Real, a6: Real, a7: Real, a8: Real, a9: Real, a10: Real) -> Real: return g740(a0, a1, g0(a2, a3), a4, a5, a6, a7, a8, a9, a10)
def g757(a0: Real, a1: Real, a2: Real, a3: Real, a4: Real, a5: Real, a6: Real, a7: Real, a8: Real, a9: Real, a10: Real, a11: Real) -> Real: return g350(a0, a1, a2, a3, a4, a5, g250(a6, a7, a8, a9, a10, a11))
def g758(a0: Nat, a1: Nat, a2: Nat) -> Real: return g5(g8(a0, a1, a2))
def g759(a0: Real, a1: Real, a2: Real, a3: Real, a4: Real, a5: Real, a6: Real, a7: Real, a8: Real, a9: Real, a10: Real, a11: Real, a12: Real, a13: Real, a14: Real, a15: Real, a16: Real, a17: Real) -> Real: return g746(a0, a1, a2, a3, a4, a5, a6, a7, a8, a9, a10, a11, g309(a12, a13, a14, a15, a16), a17)
def g760(a0: Real, a1: Real, a2: Real, a3: Real, a4: Real, a5: Nat, a6: Nat, a7: Real, a8: Nat, a9: Nat, a10: Real, a11: Real, a12: Real, a13: Real, a14: Real, a15: Real) -> Real: return g366(a0, a1, a2, a3, g750(a4, a5, a6, a7, a8, a9, a10, a11, a12, a13), a14, a15)
def g761(a0: Nat, a1: Nat, a2: Nat, a3: Nat, a4: Real, a5: Nat, a6: Nat, a7: Nat, a8: Nat, a9: Real, a10: Real, a11: Real, a12: Real, a13: Real, a14: Real, a15: Real, a16: Real, a17: Real, a18: Real, a19: Real) -> Real: return g751(a0, a1, a2, a3, a4, g232(a5, a6, a7, a8), a9, a10, a11, a12, a13, a14, a15, a16, a17, a18, a19)
def g762(a0: Real, a1: Real, a2: Real, a3: Real, a4: Real, a5: Real, a6: Real) -> Real: return g256(a0, g290(a1, a2, a3, a4), a5, a6)
def g763(a0: Real, a1: Real, a2: Real, a3: Real, a4: Real, a5: Real, a6: Real, a7: Real, a8: Real, a9: Real, a10: Real, a11: Real) -> Real: return g516(a0, a1, a2, a3, a4, g3(a5, a6), a7, a8, a9, a10, a11)
def g764(a0: Real, a1: Real, a2: Real, a3: Real, a4: Real, a5: Real, a6: Real, a7: Real) -> Real: return g700(g253(a0, a1), a2, a3, a4, a5, a6, a7)
def g765(a0: Real, a1: Real, a2: Real, a3: Real, a4: Real, a5: Real, a6: Real, a7: Real, a8: Real, a9: Real, a10: Real, a11: Real, a12: Real, a13: Real, a14: Real, a15: Real, a16: Real, a17: Real, a18: Real) -> Real: return g728(a0, g247(a1, a2, a3, a4), a5, a6, a7, a8, a9, a10, a11, a12, a13, a14, a15, a16, a17, a18)
def g766(a0: Real, a1: Real) -> Real: return g7(g3(a0, a1))
def g767(a0: Real, a1: Real, a2: Real, a3: Real, a4: Real, a5: Real, a6: Real) -> Real: return g612(a0, a1, g253(a2, a3), a4, a5, a6)
def g768(a0: Real, a1: Real, a2: Real, a3: Nat, a4: Nat) -> Real: return g247(a0, a1, a2, g0(a3, a4))
def g769(a0: Real, a1: Real, a2: Real, a3: Real, a4: Real, a5: Real, a6: Real, a7: Real, a8: Real, a9: Real, a10: Real, a11: Real, a12: Real, a13: Real, a14: Real, a15: Real, a16: Real, a17: Real, a18: Real, a19: Real) -> Real: return g391(a0, a1, a2, a3, a4, a5, a6, a7, a8, a9, a10, a11, g3(a12, a13), a14, a15, a16, a17, a18, a19)
def g770(a0: Real, a1: Real, a2: Real, a3: Real, a4: Real, a5: Real, a6: Real, a7: Real, a8: Real, a9: Real, a10: Real, a11: Real, a12: Real, a13: Real, a14: Real, a15: Real, a16: Real, a17: Real, a18: Real, a19: Real) -> Real: return g765(a0, a1, a2, a3, a4, a5, a6, a7, g253(a8, a9), a10, a11, a12, a13, a14, a15, a16, a17, a18, a19)
def g771(a0: Real, a1: Real, a2: Real, a3: Real, a4: Real, a5: Real, a6: Real, a7: Real, a8: Real, a9: Real, a10: Real, a11: Real, a12: Real, a13: Real, a14: Real) -> Real: return g755(g247(a0, a1, a2, a3), a4, a5, a6, a7, a8, a9, a10, a11, a12, a13, a14)
def g772(a0: Real, a1: Real, a2: Real, a3: Real, a4: Real, a5: Real, a6: Real, a7: Real, a8: Real, a9: Real, a10: Real, a11: Real, a12: Real, a13: Real, a14: Real, a15: Real, a16: Real, a17: Real) -> Real: return g737(a0, a1, a2, a3, a4, a5, a6, a7, a8, a9, a10, a11, a12, a13, g574(a14, a15, a16, a17))
def g773(a0: Real, a1: Real, a2: Real, a3: Real, a4: Nat, a5: Nat) -> Real: return g293(a0, a1, a2, g333(a3, a4, a5))
def g774(a0: Real, a1: Real, a2: Real, a3: Real, a4: Real, a5: Real, a6: Real, a7: Real, a8: Real) -> Real: return g659(a0, a1, a2, a3, a4, g6(a5, a6), a7, a8)
def g775(a0: Real, a1: Real, a2: Real, a3: Real, a4: Nat, a5: Nat, a6: Nat, a7: Nat, a8: Real, a9: Real, a10: Real, a11: Real, a12: Real) -> Real: return g278(a0, a1, a2, g464(a3, a4, a5, a6, a7, a8, a9, a10, a11), a12)
def g776(a0: Real, a1: Real, a2: Real, a3: Real, a4: Nat, a5: Nat, a6: Real, a7: Nat, a8: Nat, a9: Real, a10: Real) -> Real: return g397(a0, a1, a2, a3, g292(a4, a5, a6, a7, a8, a9, a10))
def g777(a0: Nat, a1: Nat, a2: Nat, a3: Nat) -> Real: return g413(g50(a0, a1), a2, a3)
def g778(a0: Nat, a1: Nat, a2: Real, a3: Real, a4: Real, a5: Real, a6: Real, a7: Real) -> Real: return g652(a0, a1, a2, a3, a4, g248(a5, a6, a7))
def g779(a0: Real, a1: Real, a2: Real, a3: Real, a4: Real, a5: Real, a6: Real, a7: Real, a8: Real, a9: Real) -> Real: return g365(a0, a1, a2, a3, a4, g273(a5, a6, a7, a8, a9))
def g780(a0: Real, a1: Real, a2: Real, a3: Nat, a4: Nat, a5: Real, a6: Real, a7: Real, a8: Real, a9: Real, a10: Real, a11: Real, a12: Real) -> Real: return g452(g489(a0, a1, a2, a3, a4, a5, a6), a7, a8, a9, a10, a11, a12)
def g781(a0: Real, a1: Real, a2: Real, a3: Real, a4: Real, a5: Real, a6: Real, a7: Real, a8: Real, a9: Real, a10: Real, a11: Real) -> Real: return g399(g250(a0, a1, a2, a3, a4, a5), a6, a7, a8, a9, a10, a11)
def g782(a0: Real, a1: Nat, a2: Nat, a3: Real, a4: Real, a5: Real, a6: Real, a7: Real) -> Real: return g390(a0, g303(a1, a2, a3), a4, a5, a6, a7)
def g783(a0: Real, a1: Nat, a2: Nat, a3: Real, a4: Nat, a5: Nat, a6: Real, a7: Real, a8: Real, a9: Real, a10: Real, a11: Real, a12: Nat, a13: Nat, a14: Real, a15: Real, a16: Real, a17: Real) -> Real: return g691(a0, g492(a1, a2, a3, a4, a5, a6, a7, a8, a9, a10, a11, a12, a13, a14), a15, a16, a17)
def g784(a0: Nat, a1: Nat, a2: Real, a3: Nat, a4: Nat, a5: Real, a6: Real, a7: Real, a8: Real, a9: Real, a10: Real, a11: Nat, a12: Nat, a13: Real) -> Real: return g513(a0, a1, a2, a3, a4, a5, a6, a7, a8, a9, a10, g37(a11), a12, a13)
def g785(a0: Real, a1: Nat, a2: Nat, a3: Real, a4: Nat, a5: Nat, a6: Real, a7: Real) -> Real: return g622(g281(a0, a1, a2), a3, a4, a5, a6, a7)
def g786(a0: Real, a1: Real, a2: Real, a3: Real, a4: Real, a5: Real) -> Real: return g290(a0, a1, a2, g265(a3, a4, a5))
def g787(a0: Real, a1: Nat, a2: Nat, a3: Nat, a4: Nat) -> Real: return g414(a0, a1, a2, g171(a3, a4))
def g788(a0: Real, a1: Real, a2: Real, a3: Real, a4: Real, a5: Real, a6: Nat, a7: Nat, a8: Nat, a9: Real, a10: Real) -> Real: return g314(a0, a1, a2, a3, a4, a5, g14(a6, a7, a8), a9, a10)
def g789(a0: Real, a1: Real, a2: Real, a3: Real, a4: Real, a5: Real, a6: Real, a7: Real, a8: Real, a9: Real, a10: Real, a11: Real, a12: Real, a13: Real) -> Real: return g429(a0, g257(a1, a2, a3, a4), a5, a6, a7, a8, a9, a10, a11, a12, a13)
def g790(a0: Real, a1: Real, a2: Real, a3: Real, a4: Real, a5: Real, a6: Real, a7: Real, a8: Real, a9: Real, a10: Real, a11: Real, a12: Real, a13: Real, a14: Real, a15: Real, a16: Real, a17: Real, a18: Real) -> Real: return g582(a0, a1, a2, a3, a4, g661(a5, a6, a7, a8, a9, a10, a11, a12, a13, a14, a15, a16, a17), a18)
def g791(a0: Real, a1: Real, a2: Real, a3: Real, a4: Real, a5: Real, a6: Real, a7: Real, a8: Real, a9: Real, a10: Real) -> Real: return g305(a0, a1, a2, g246(a3, a4, a5), a6, a7, a8, a9, a10)
def g792(a0: Real, a1: Real, a2: Real, a3: Real, a4: Real, a5: Real, a6: Real, a7: Nat, a8: Nat, a9: Nat, a10: Nat, a11: Real, a12: Real, a13: Real, a14: Real, a15: Real, a16: Real, a17: Real) -> Real: return g457(a0, a1, a2, a3, a4, a5, a6, g52(a7, a8), a9, a10, a11, a12, a13, a14, a15, a16, a17)
def g793(a0: Real, a1: Real, a2: Real, a3: Real, a4: Real, a5: Real, a6: Real, a7: Real, a8: Real, a9: Real, a10: Real, a11: Real, a12: Real, a13: Real) -> Real: return g286(a0, a1, g420(a2, a3, a4, a5, a6, a7, a8), a9, a10, a11, a12, a13)
def g794(a0: Real, a1: Real, a2: Real, a3: Real, a4: Real, a5: Real, a6: Real, a7: Real, a8: Real, a9: Real, a10: Real, a11: Real, a12: Real, a13: Real) -> Real: return g665(a0, a1, a2, a3, a4, a5, a6, g455(a7, a8, a9, a10, a11, a12, a13))
def g795(a0: Real, a1: Real, a2: Real, a3: Real, a4: Real, a5: Real) -> Real: return g266(a0, a1, g249(a2, a3, a4), a5)
def g796(a0: Real, a1: Real, a2: Real, a3: Real, a4: Real, a5: Real, a6: Real, a7: Real, a8: Real, a9: Real, a10: Real, a11: Real, a12: Real) -> Real: return g694(g254(a0, a1, a2, a3, a4), a5, a6, a7, a8, a9, a10, a11, a12)
def g797(a0: Real, a1: Real, a2: Real, a3: Real, a4: Real, a5: Real, a6: Real, a7: Real, a8: Real, a9: Real, a10: Real, a11: Real, a12: Real, a13: Real, a14: Real, a15: Real, a16: Real, a17: Real, a18: Real, a19: Real) -> Real: return g567(a0, a1, a2, a3, a4, a5, a6, a7, a8, a9, a10, a11, a12, a13, g3(a14, a15), a16, a17, a18, a19)
def g798(a0: Real, a1: Real, a2: Real, a3: Real, a4: Real, a5: Real) -> Real: return g701(a0, a1, a2, a3, g253(a4, a5))
def g799(a0: Real, a1: Nat, a2: Nat, a3: Real, a4: Real, a5: Real, a6: Real, a7: Real, a8: Real, a9: Real, a10: Real, a11: Real, a12: Real, a13: Real, a14: Real, a15: Real, a16: Real) -> Real: return g782(a0, a1, a2, a3, g688(a4, a5, a6, a7, a8, a9, a10, a11, a12, a13), a14, a15, a16)
def g800(a0: Real, a1: Real, a2: Real, a3: Real, a4: Real, a5: Real, a6: Real, a7: Real, a8: Real, a9: Real) -> Real: return g280(a0, a1, a2, a3, g278(a4, a5, a6, a7, a8), a9)
def g801(a0: Real, a1: Real, a2: Real, a3: Real, a4: Real, a5: Real, a6: Real, a7: Real) -> Real: return g250(a0, a1, a2, g249(a3, a4, a5), a6, a7)
def g802(a0: Real, a1: Real, a2: Real, a3: Real, a4: Real, a5: Real, a6: Nat, a7: Nat, a8: Nat, a9: Real, a10: Nat, a11: Nat, a12: Nat) -> Real: return g788(a0, a1, a2, a3, a4, a5, a6, a7, a8, a9, g8(a10, a11, a12))
def g803(a0: Real, a1: Real, a2: Real, a3: Real, a4: Real, a5: Real, a6: Real, a7: Nat, a8: Nat, a9: Real, a10: Real, a11: Real, a12: Real, a13: Real, a14: Real, a15: Real, a16: Real) -> Real: return g392(a0, a1, a2, a3, a4, a5, a6, g52(a7, a8), a9, a10, a11, a12, a13, a14, a15, a16)
def g804(a0: Real, a1: Real, a2: Real, a3: Real) -> Real: return g265(a0, a1, g3(a2, a3))
def g805(a0: Real, a1: Real, a2: Real, a3: Real, a4: Real, a5: Real, a6: Real, a7: Real, a8: Real, a9: Real, a10: Real, a11: Real, a12: Real, a13: Real, a14: Real, a15: Real, a16: Real, a17: Real, a18: Real) -> Real: return g759(a0, a1, a2, a3, a4, a5, a6, a7, a8, a9, a10, g253(a11, a12), a13, a14, a15, a16, a17, a18)
def g806(a0: Real, a1: Nat, a2: Nat, a3: Real, a4: Real, a5: Real, a6: Real, a7: Real, a8: Real, a9: Real, a10: Real, a11: Real, a12: Real, a13: Real, a14: Real, a15: Real, a16: Real, a17: Real, a18: Real) -> Real: return g799(a0, a1, a2, a3, a4, a5, a6, a7, a8, a9, a10, a11, a12, a13, a14, g634(a15, a16, a17), a18)
def g807(a0: Real, a1: Real, a2: Real) -> Real: return g528(g5(a0), a1, a2)
def g808(a0: Real, a1: Real, a2: Real, a3: Real, a4: Real, a5: Real, a6: Real, a7: Real, a8: Real) -> Real: return g387(a0, a1, a2, a3, a4, g246(a5, a6, a7), a8)
def g809(a0: Real, a1: Real, a2: Nat, a3: Nat, a4: Real, a5: Nat, a6: Nat, a7: Real, a8: Nat, a9: Nat, a10: Real, a11: Nat, a12: Nat, a13: Real, a14: Real, a15: Real, a16: Real, a17: Real, a18: Real) -> Real: return g756(a0, a1, a2, a3, g295(a4, a5, a6, a7, a8, a9, a10, a11, a12), a13, a14, a15, a16, a17, a18)
def g810(a0: Real, a1: Real, a2: Real, a3: Real, a4: Real, a5: Real) -> Real: return g247(a0, g252(a1, a2, a3), a4, a5)
def g811(a0: Real, a1: Real, a2: Real, a3: Real, a4: Real, a5: Real, a6: Real, a7: Real, a8: Real) -> Real: return g251(a0, a1, g250(a2, a3, a4, a5, a6, a7), a8)
def g812(a0: Real, a1: Real, a2: Real, a3: Real, a4: Nat, a5: Nat, a6: Real) -> Real: return g299(a0, a1, a2, a3, g0(a4, a5), a6)
def g813(a0: Real, a1: Real, a2: Real, a3: Nat, a4: Nat, a5: Real, a6: Nat, a7: Nat, a8: Real, a9: Real) -> Real: return g293(a0, a1, a2, g292(a3, a4, a5, a6, a7, a8, a9))
def g814(a0: Real, a1: Nat, a2: Nat, a3: Real, a4: Nat, a5: Nat) -> Real: return g472(a0, a1, a2, a3, g45(a4, a5))
def g815(a0: Real, a1: Real, a2: Real, a3: Real, a4: Real, a5: Real, a6: Real, a7: Real, a8: Real, a9: Real) -> Real: return g607(a0, a1, a2, a3, g249(a4, a5, a6), a7, a8, a9)
def g816(a0: Real, a1: Real, a2: Real, a3: Real, a4: Real, a5: Real, a6: Real, a7: Real, a8: Real, a9: Real, a10: Real, a11: Real, a12: Real, a13: Real, a14: Real, a15: Real, a16: Real, a17: Real, a18: Real, a19: Real) -> Real: return g323(g592(a0, a1, a2, a3, a4, a5, a6, a7, a8, a9, a10, a11, a12, a13, a14, a15, a16), a17, a18, a19)
def g817(a0: Real, a1: Real, a2: Real, a3: Real, a4: Nat, a5: Nat, a6: Nat, a7: Nat) -> Real: return g545(a0, a1, a2, a3, a4, a5, g312(a6, a7))
def g818(a0: Real, a1: Real, a2: Real, a3: Real, a4: Real) -> Real: return g494(a0, g7(a1), a2, a3, a4)
def g819(a0: Real, a1: Real, a2: Real, a3: Real, a4: Real, a5: Real, a6: Real, a7: Real, a8: Real, a9: Real, a10: Real, a11: Real, a12: Real) -> Real: return g345(a0, g264(a1, a2, a3, a4, a5), a6, a7, a8, a9, a10, a11, a12)
def g820(a0: Real, a1: Real, a2: Real, a3: Real, a4: Real, a5: Real, a6: Real, a7: Real, a8: Real, a9: Real, a10: Real, a11: Real, a12: Real, a13: Real, a14: Nat, a15: Nat, a16: Nat, a17: Nat) -> Real: return g716(g254(a0, a1, a2, a3, a4), a5, a6, a7, a8, a9, a10, a11, a12, a13, a14, a15, a16, a17)
def g821(a0: Nat, a1: Nat, a2: Nat, a3: Nat, a4: Real, a5: Real) -> Real: return g248(g188(a0, a1, a2, a3), a4, a5)
def g822(a0: Real, a1: Real, a2: Nat, a3: Nat, a4: Real, a5: Nat, a6: Nat, a7: Real, a8: Real, a9: Real, a10: Real, a11: Real, a12: Real, a13: Real, a14: Real, a15: Real, a16: Real, a17: Real, a18: Real) -> Real: return g639(a0, a1, a2, a3, a4, g581(a5, a6, a7, a8, a9, a10), a11, a12, a13, a14, a15, a16, a17, a18)
def g823(a0: Real, a1: Real, a2: Real, a3: Real, a4: Real, a5: Real, a6: Real, a7: Real, a8: Real, a9: Real) -> Real: return g357(a0, a1, g291(a2, a3, a4, a5, a6, a7), a8, a9)
def g824(a0: Real, a1: Real, a2: Real, a3: Nat, a4: Nat, a5: Real, a6: Real, a7: Real, a8: Real, a9: Real, a10: Real) -> Real: return g651(a0, a1, g347(a2, a3, a4), a5, a6, a7, a8, a9, a10)
def g825(a0: Real, a1: Real, a2: Real, a3: Real, a4: Real, a5: Real, a6: Real, a7: Real, a8: Real) -> Real: return g270(a0, a1, a2, g437(a3, a4, a5, a6, a7, a8))
def g826(a0: Real, a1: Real, a2: Real, a3: Real, a4: Nat, a5: Nat, a6: Nat, a7: Nat, a8: Real, a9: Real, a10: Real, a11: Real) -> Real: return g278(a0, a1, a2, g334(a3, a4, a5, a6, a7, a8, a9, a10), a11)
def g827(a0: Real, a1: Real, a2: Real, a3: Real, a4: Real, a5: Real, a6: Real, a7: Real) -> Real: return g731(a0, a1, a2, a3, a4, a5, g255(a6, a7))
def g828(a0: Nat, a1: Nat, a2: Real, a3: Real, a4: Real, a5: Nat, a6: Nat, a7: Real, a8: Real) -> Real: return g778(a0, a1, a2, a3, a4, g400(a5, a6), a7, a8)
def g829(a0: Real, a1: Real, a2: Real, a3: Real, a4: Real, a5: Real, a6: Real, a7: Real, a8: Real) -> Real: return g315(a0, a1, a2, a3, g266(a4, a5, a6, a7), a8)
def g830(a0: Real, a1: Real, a2: Real, a3: Real, a4: Real, a5: Real, a6: Real, a7: Real, a8: Real, a9: Real) -> Real: return g477(a0, g727(a1, a2, a3, a4, a5, a6), a7, a8, a9)
def g831(a0: Real, a1: Real, a2: Real, a3: Real, a4: Real, a5: Real, a6: Real, a7: Real) -> Real: return g340(a0, a1, a2, g524(a3, a4, a5, a6, a7))
def g832(a0: Real, a1: Real, a2: Real, a3: Real, a4: Real, a5: Real, a6: Real, a7: Real, a8: Real, a9: Real, a10: Real, a11: Real, a12: Real) -> Real: return g786(g704(a0, a1, a2, a3, a4, a5, a6, a7), a8, a9, a10, a11, a12)
def g833(a0: Real, a1: Real, a2: Real, a3: Real, a4: Real) -> Real: return g585(a0, a1, a2, g259(a3, a4))
def g834(a0: Real, a1: Real, a2: Real, a3: Real, a4: Real, a5: Real, a6: Real, a7: Real, a8: Real, a9: Real, a10: Real, a11: Real, a12: Real) -> Real: return g715(a0, a1, g521(a2, a3, a4), a5, a6, a7, a8, a9, a10, a11, a12)
def g835(a0: Real, a1: Real, a2: Real, a3: Real, a4: Real, a5: Real, a6: Real, a7: Real, a8: Real, a9: Real, a10: Real, a11: Real, a12: Real, a13: Real, a14: Real, a15: Real, a16: Real) -> Real: return g561(a0, a1, a2, a3, a4, a5, a6, a7, a8, g538(a9, a10, a11, a12, a13, a14), a15, a16)
def g836(a0: Real, a1: Real, a2: Real, a3: Real, a4: Real, a5: Real, a6: Real, a7: Real, a8: Real, a9: Real, a10: Real, a11: Real, a12: Real, a13: Real) -> Real: return g479(a0, g342(a1, a2, a3, a4, a5, a6, a7, a8), a9, a10, a11, a12, a13)
def g837(a0: Real, a1: Real, a2: Real, a3: Real, a4: Real, a5: Real, a6: Real, a7: Real, a8: Real, a9: Real, a10: Real, a11: Real, a12: Real, a13: Real, a14: Real, a15: Real, a16: Real, a17: Real, a18: Real) -> Real: return g311(a0, a1, a2, a3, a4, a5, a6, a7, a8, g305(a9, a10, a11, a12, a13, a14, a15, a16, a17), a18)
def g838(a0: Real, a1: Real, a2: Real, a3: Real, a4: Real, a5: Real, a6: Real, a7: Real, a8: Real, a9: Real, a10: Real, a11: Real) -> Real: return g289(a0, g257(a1, a2, a3, a4), a5, a6, a7, a8, a9, a10, a11)
def g839(a0: Nat, a1: Nat, a2: Nat, a3: Nat, a4: Real, a5: Nat, a6: Nat, a7: Real) -> Real: return g384(g162(a0, a1, a2, a3), a4, a5, a6, a7)
def g840(a0: Real, a1: Real, a2: Real, a3: Real, a4: Real, a5: Real) -> Real: return g269(a0, a1, a2, g3(a3, a4), a5)
def g841(a0: Real, a1: Real, a2: Nat, a3: Nat, a4: Real, a5: Real, a6: Nat, a7: Nat) -> Real: return g369(a0, a1, a2, a3, g253(a4, a5), a6, a7)
def g842(a0: Real, a1: Real, a2: Real, a3: Real, a4: Real, a5: Real) -> Real: return g270(g246(a0, a1, a2), a3, a4, a5)
def g843(a0: Real, a1: Real, a2: Real, a3: Real, a4: Real, a5: Nat, a6: Nat, a7: Real, a8: Nat, a9: Nat, a10: Real, a11: Real, a12: Real, a13: Real, a14: Real, a15: Real, a16: Real, a17: Real, a18: Real, a19: Real) -> Real: return g760(a0, a1, a2, a3, a4, a5, a6, a7, a8, a9, a10, a11, a12, g818(a13, a14, a15, a16, a17), a18, a19)
def g844(a0: Real, a1: Nat, a2: Nat, a3: Real, a4: Real, a5: Nat, a6: Nat) -> Real: return g773(a0, g0(a1, a2), a3, a4, a5, a6)
def g845(a0: Real, a1: Real, a2: Real, a3: Real, a4: Real, a5: Real, a6: Real, a7: Real, a8: Real, a9: Real, a10: Real) -> Real: return g372(a0, g247(a1, a2, a3, a4), a5, a6, a7, a8, a9, a10)
def g846(a0: Real, a1: Real, a2: Real, a3: Real, a4: Real, a5: Real) -> Real: return g296(g293(a0, a1, a2, a3), a4, a5)
def g847(a0: Nat, a1: Nat) -> Real: return g5(g50(a0, a1))
def g848(a0: Real, a1: Real, a2: Real, a3: Real, a4: Real, a5: Real, a6: Real) -> Real: return g290(a0, a1, g251(a2, a3, a4, a5), a6)
def g849(a0: Real, a1: Real, a2: Real, a3: Real, a4: Real, a5: Real, a6: Real, a7: Real, a8: Real, a9: Real, a10: Real, a11: Real) -> Real: return g461(a0, a1, g252(a2, a3, a4), a5, a6, a7, a8, a9, a10, a11)
def g850(a0: Real, a1: Real, a2: Real, a3: Real, a4: Real, a5: Real, a6: Real) -> Real: return g376(a0, a1, g249(a2, a3, a4), a5, a6)
def g851(a0: Real, a1: Real, a2: Real, a3: Real, a4: Real, a5: Real, a6: Real, a7: Real) -> Real: return g420(a0, a1, a2, a3, a4, g255(a5, a6), a7)
def g852(a0: Real, a1: Real, a2: Real, a3: Real, a4: Real, a5: Real, a6: Real, a7: Real, a8: Real, a9: Real, a10: Real, a11: Real, a12: Real, a13: Real, a14: Real) -> Real: return g830(a0, a1, a2, a3, a4, a5, a6, a7, a8, g678(a9, a10, a11, a12, a13, a14))
def g853(a0: Real, a1: Nat, a2: Nat, a3: Real, a4: Real, a5: Real) -> Real: return g263(g472(a0, a1, a2, a3, a4), a5)
def g854(a0: Real, a1: Real, a2: Real, a3: Real, a4: Real, a5: Real, a6: Real, a7: Real, a8: Real, a9: Real, a10: Real, a11: Real, a12: Nat, a13: Nat, a14: Real, a15: Real, a16: Real, a17: Real, a18: Real) -> Real: return g832(a0, a1, a2, a3, a4, a5, a6, a7, g545(a8, a9, a10, a11, a12, a13, a14), a15, a16, a17, a18)
def g855(a0: Real, a1: Real, a2: Real, a3: Real, a4: Real) -> Real: return g323(a0, g6(a1, a2), a3, a4)
def g856(a0: Real, a1: Real, a2: Real, a3: Real, a4: Real, a5: Real, a6: Real, a7: Real, a8: Real, a9: Real, a10: Real, a11: Real, a12: Real, a13: Real, a14: Real, a15: Real, a16: Real) -> Real: return g834(a0, g833(a1, a2, a3, a4, a5), a6, a7, a8, a9, a10, a11, a12, a13, a14, a15, a16)
def g857(a0: Real, a1: Real, a2: Real, a3: Real, a4: Real, a5: Real, a6: Real, a7: Real, a8: Real, a9: Real, a10: Real, a11: Real, a12: Real, a13: Real, a14: Real, a15: Real, a16: Real, a17: Real, a18: Real, a19: Real) -> Real: return g836(a0, a1, a2, a3, a4, a5, a6, a7, a8, a9, a10, a11, g460(a12, a13, a14, a15, a16, a17, a18), a19)
def g858(a0: Real, a1: Real, a2: Real, a3: Real, a4: Real, a5: Real, a6: Real, a7: Real, a8: Real, a9: Real, a10: Real) -> Real: return g612(a0, g291(a1, a2, a3, a4, a5, a6), a7, a8, a9, a10)
def g859(a0: Real, a1: Real, a2: Real, a3: Real, a4: Real, a5: Nat, a6: Nat, a7: Real, a8: Real, a9: Real) -> Real: return g3(g632(a0, a1, a2, a3, a4, a5, a6, a7, a8), a9)
def g860(a0: Real, a1: Real, a2: Real, a3: Real) -> Real: return g265(a0, g253(a1, a2), a3)
def g861(a0: Real, a1: Nat, a2: Nat, a3: Real, a4: Nat, a5: Nat, a6: Real, a7: Real, a8: Real, a9: Real) -> Real: return g785(a0, a1, a2, a3, a4, a5, a6, g246(a7, a8, a9))
def g862(a0: Real, a1: Real, a2: Real, a3: Real, a4: Nat, a5: Nat, a6: Real, a7: Real, a8: Real) -> Real: return g272(a0, a1, a2, a3, g0(a4, a5), a6, a7, a8)
def g863(a0: Real, a1: Real, a2: Real, a3: Real, a4: Real, a5: Real, a6: Real, a7: Real, a8: Real, a9: Real, a10: Real, a11: Real, a12: Real, a13: Real) -> Real: return g849(a0, a1, a2, a3, a4, a5, g252(a6, a7, a8), a9, a10, a11, a12, a13)
def g864(a0: Real, a1: Real, a2: Real, a3: Real) -> Real: return g251(a0, a1, a2, g5(a3))
def g865(a0: Real, a1: Real, a2: Real, a3: Real, a4: Real) -> Real: return g323(g3(a0, a1), a2, a3, a4)
def g866(a0: Real, a1: Real, a2: Real, a3: Real, a4: Real, a5: Real, a6: Real, a7: Real, a8: Real, a9: Real, a10: Real, a11: Real, a12: Real, a13: Real, a14: Real, a15: Real, a16: Real, a17: Real, a18: Real, a19: Real) -> Real: return g246(a0, a1, g425(a2, a3, a4, a5, a6, a7, a8, a9, a10, a11, a12, a13, a14, a15, a16, a17, a18, a19))
def g867(a0: Real, a1: Real, a2: Real, a3: Real, a4: Real, a5: Real, a6: Real, a7: Real, a8: Real, a9: Real, a10: Real, a11: Real, a12: Real, a13: Real, a14: Real, a15: Real) -> Real: return g863(a0, a1, a2, a3, a4, a5, a6, a7, a8, a9, g252(a10, a11, a12), a13, a14, a15)
def g868(a0: Real, a1: Real, a2: Nat, a3: Nat, a4: Real, a5: Real, a6: Real, a7: Real, a8: Real) -> Real: return g454(a0, a1, g39(a2, a3), a4, a5, a6, a7, a8)
def g869(a0: Real, a1: Real, a2: Real, a3: Real, a4: Real, a5: Real, a6: Real) -> Real: return g248(a0, a1, g254(a2, a3, a4, a5, a6))
def g870(a0: Nat, a1: Nat, a2: Real, a3: Nat, a4: Nat, a5: Real, a6: Real) -> Real: return g609(g50(a0, a1), a2, a3, a4, a5, a6)
def g871(a0: Real, a1: Real, a2: Real, a3: Real, a4: Real, a5: Real, a6: Real) -> Real: return g251(a0, a1, a2, g247(a3, a4, a5, a6))
def g872(a0: Real, a1: Real, a2: Nat, a3: Nat, a4: Real, a5: Nat, a6: Nat, a7: Real, a8: Real, a9: Nat, a10: Nat, a11: Real) -> Real: return g812(a0, g271(a1, a2, a3, a4, a5, a6), a7, a8, a9, a10, a11)
def g873(a0: Nat, a1: Nat, a2: Nat) -> Real: return g5(g14(a0, a1, a2))
def g874(a0: Nat, a1: Nat, a2: Real, a3: Real, a4: Real, a5: Nat, a6: Nat, a7: Nat, a8: Nat, a9: Real) -> Real: return g828(a0, a1, a2, a3, a4, a5, a6, g0(a7, a8), a9)
def g875(a0: Real, a1: Real, a2: Real, a3: Real, a4: Real, a5: Real, a6: Real, a7: Real, a8: Real, a9: Real, a10: Real, a11: Real, a12: Real, a13: Real, a14: Nat, a15: Nat, a16: Real, a17: Real, a18: Real, a19: Real) -> Real: return g394(a0, a1, a2, a3, a4, a5, a6, a7, a8, a9, a10, a11, g480(a12, a13, a14, a15, a16, a17, a18), a19)
def g876(a0: Real, a1: Real, a2: Real, a3: Real, a4: Real, a5: Real, a6: Real, a7: Real, a8: Real) -> Real: return g431(a0, a1, a2, a3, a4, g249(a5, a6, a7), a8)
def g877(a0: Real, a1: Real, a2: Real, a3: Real, a4: Real, a5: Real, a6: Real, a7: Real, a8: Real, a9: Real, a10: Real, a11: Real, a12: Real) -> Real: return g272(a0, g291(a1, a2, a3, a4, a5, a6), a7, a8, a9, a10, a11, a12)
def g878(a0: Nat, a1: Nat, a2: Real, a3: Real, a4: Real, a5: Nat, a6: Nat, a7: Real, a8: Real, a9: Real) -> Real: return g660(g287(a0, a1, a2), a3, a4, a5, a6, a7, a8, a9)
def g879(a0: Real, a1: Real, a2: Real, a3: Real, a4: Real, a5: Real, a6: Real, a7: Real, a8: Real) -> Real: return g310(a0, a1, g266(a2, a3, a4, a5), a6, a7, a8)
def g880(a0: Real, a1: Real, a2: Real, a3: Real, a4: Real, a5: Real, a6: Real, a7: Real, a8: Real, a9: Real) -> Real: return g6(a0, g808(a1, a2, a3, a4, a5, a6, a7, a8, a9))
def g881(a0: Real, a1: Real, a2: Real, a3: Real, a4: Real, a5: Real, a6: Real, a7: Real, a8: Real, a9: Real, a10: Real, a11: Real, a12: Real, a13: Real, a14: Real, a15: Real, a16: Real, a17: Real, a18: Real) -> Real: return g852(g269(a0, a1, a2, a3, a4), a5, a6, a7, a8, a9, a10, a11, a12, a13, a14, a15, a16, a17, a18)
def g882(a0: Real, a1: Real, a2: Real, a3: Real, a4: Real, a5: Real, a6: Nat, a7: Nat, a8: Nat, a9: Real, a10: Real) -> Real: return g631(a0, g860(a1, a2, a3, a4), a5, a6, a7, a8, a9, a10)
def g883(a0: Real, a1: Real, a2: Real, a3: Real, a4: Real, a5: Real) -> Real: return g265(g282(a0, a1, a2, a3), a4, a5)
def g884(a0: Real, a1: Real, a2: Real, a3: Real, a4: Real, a5: Real, a6: Real, a7: Nat, a8: Nat, a9: Real, a10: Real, a11: Real, a12: Real, a13: Real, a14: Real) -> Real: return g366(a0, a1, a2, a3, g636(a4, a5, a6, a7, a8, a9, a10, a11, a12), a13, a14)
def g885(a0: Real, a1: Nat, a2: Nat, a3: Real, a4: Nat, a5: Nat, a6: Real, a7: Real, a8: Real, a9: Nat, a10: Nat, a11: Nat) -> Real: return g861(a0, a1, a2, a3, a4, a5, a6, a7, a8, g25(a9, a10, a11))
def g886(a0: Real, a1: Real, a2: Real, a3: Real, a4: Real, a5: Real, a6: Real, a7: Real, a8: Real, a9: Real) -> Real: return g256(a0, g268(a1, a2, a3, a4, a5, a6, a7), a8, a9)
def g887(a0: Real, a1: Real, a2: Real, a3: Real, a4: Real, a5: Real, a6: Real, a7: Real, a8: Real, a9: Real, a10: Real, a11: Real, a12: Real, a13: Real, a14: Real, a15: Real, a16: Real, a17: Real, a18: Real) -> Real: return g856(a0, a1, a2, a3, a4, a5, a6, a7, a8, a9, a10, a11, a12, a13, a14, a15, g521(a16, a17, a18))
def g888(a0: Real, a1: Real, a2: Real, a3: Real, a4: Real, a5: Real, a6: Real, a7: Real) -> Real: return g668(a0, g255(a1, a2), a3, a4, a5, a6, a7)
def g889(a0: Real, a1: Real, a2: Real, a3: Real, a4: Real, a5: Real, a6: Real, a7: Real, a8: Real, a9: Real, a10: Real, a11: Real, a12: Real, a13: Real, a14: Real, a15: Real) -> Real: return g823(a0, a1, a2, a3, a4, a5, a6, a7, a8, g455(a9, a10, a11, a12, a13, a14, a15))
def g890(a0: Real, a1: Real, a2: Real, a3: Nat, a4: Nat, a5: Real, a6: Nat, a7: Nat, a8: Real, a9: Real, a10: Real, a11: Real, a12: Real, a13: Real, a14: Real, a15: Real, a16: Real, a17: Real, a18: Real) -> Real: return g422(a0, a1, a2, a3, a4, a5, a6, a7, a8, a9, a10, a11, a12, a13, a14, a15, g3(a16, a17), a18)
def g891(a0: Real, a1: Real, a2: Real, a3: Real, a4: Real, a5: Real, a6: Real, a7: Real, a8: Real, a9: Real) -> Real: return g294(a0, a1, a2, g246(a3, a4, a5), a6, a7, a8, a9)
def g892(a0: Real, a1: Real, a2: Real, a3: Real, a4: Real, a5: Real, a6: Real, a7: Real, a8: Real, a9: Real, a10: Real, a11: Real, a12: Real, a13: Real, a14: Real, a15: Real, a16: Real, a17: Real) -> Real: return g867(a0, a1, a2, a3, a4, a5, a6, a7, a8, a9, a10, a11, a12, a13, g252(a14, a15, a16), a17)
def g893(a0: Real, a1: Nat, a2: Nat, a3: Real, a4: Nat, a5: Nat, a6: Real, a7: Real, a8: Real, a9: Real, a10: Nat, a11: Nat) -> Real: return g295(a0, a1, a2, a3, a4, a5, g247(a6, a7, a8, a9), a10, a11)
def g894(a0: Real, a1: Real, a2: Real, a3: Real, a4: Real, a5: Real) -> Real: return g248(g251(a0, a1, a2, a3), a4, a5)
def g895(a0: Nat, a1: Nat, a2: Nat) -> Real: return g5(g32(a0, a1, a2))
def g896(a0: Real, a1: Real, a2: Real, a3: Real, a4: Real, a5: Real, a6: Real, a7: Real, a8: Real, a9: Real) -> Real: return g519(a0, a1, a2, a3, a4, a5, a6, g249(a7, a8, a9))
def g897(a0: Real, a1: Real, a2: Real, a3: Real, a4: Real, a5: Real, a6: Nat, a7: Nat, a8: Nat, a9: Real, a10: Real, a11: Real, a12: Real, a13: Real, a14: Real, a15: Real) -> Real: return g882(a0, a1, a2, a3, a4, a5, a6, a7, a8, a9, g280(a10, a11, a12, a13, a14, a15))
def g898(a0: Real, a1: Real, a2: Real, a3: Nat, a4: Nat, a5: Nat, a6: Nat, a7: Real, a8: Real, a9: Real) -> Real: return g862(a0, a1, a2, g0(a3, a4), a5, a6, a7, a8, a9)
def g899(a0: Real, a1: Real, a2: Real, a3: Real, a4: Real, a5: Real, a6: Real, a7: Real, a8: Real, a9: Real, a10: Real, a11: Real, a12: Real) -> Real: return g886(a0, a1, a2, a3, a4, a5, a6, a7, a8, g383(a9, a10, a11, a12))
def g900(a0: Real, a1: Real, a2: Real, a3: Real, a4: Real, a5: Real, a6: Real, a7: Real, a8: Real, a9: Real, a10: Real, a11: Real, a12: Real, a13: Real, a14: Real) -> Real: return g647(g266(a0, a1, a2, a3), a4, a5, a6, a7, a8, a9, a10, a11, a12, a13, a14)
def g901(a0: Real, a1: Nat, a2: Nat, a3: Nat) -> Real: return g3(a0, g25(a1, a2, a3))
def g902(a0: Real, a1: Real, a2: Real, a3: Real, a4: Real, a5: Real, a6: Real) -> Real: return g273(a0, a1, a2, a3, g246(a4, a5, a6))
def g903(a0: Real, a1: Real, a2: Nat, a3: Nat) -> Real: return g252(a0, a1, g182(a2, a3))
def g904(a0: Nat, a1: Nat, a2: Nat) -> Real: return g5(g33(a0, a1, a2))
def g905(a0: Nat, a1: Nat, a2: Nat, a3: Nat, a4: Real, a5: Real, a6: Real) -> Real: return g251(g85(a0, a1, a2, a3), a4, a5, a6)
def g906(a0: Real, a1: Real, a2: Real, a3: Real, a4: Real, a5: Real, a6: Real, a7: Real, a8: Real) -> Real: return g247(a0, a1, a2, g487(a3, a4, a5, a6, a7, a8))
def g907(a0: Real, a1: Real, a2: Real, a3: Real, a4: Real, a5: Real, a6: Real, a7: Real, a8: Real, a9: Real, a10: Real, a11: Real, a12: Real, a13: Real, a14: Real) -> Real: return g899(a0, a1, a2, a3, a4, a5, a6, g249(a7, a8, a9), a10, a11, a12, a13, a14)
def g908(a0: Real, a1: Real, a2: Real, a3: Real, a4: Real, a5: Real, a6: Real) -> Real: return g529(a0, a1, a2, a3, g3(a4, a5), a6)
def g909(a0: Real, a1: Real, a2: Nat, a3: Nat) -> Real: return g252(a0, a1, g171(a2, a3))
def g910(a0: Real, a1: Real, a2: Real, a3: Real, a4: Real, a5: Real, a6: Real, a7: Real, a8: Real, a9: Real, a10: Real, a11: Real) -> Real: return g880(a0, g246(a1, a2, a3), a4, a5, a6, a7, a8, a9, a10, a11)
def g911(a0: Real, a1: Real, a2: Real, a3: Real, a4: Real, a5: Real, a6: Real, a7: Real, a8: Real, a9: Real, a10: Real, a11: Real, a12: Real, a13: Real, a14: Real, a15: Real) -> Real: return g251(a0, a1, g484(a2, a3, a4, a5, a6, a7, a8, a9, a10, a11, a12, a13, a14), a15)
def g912(a0: Real, a1: Real, a2: Real, a3: Real, a4: Nat, a5: Nat, a6: Real, a7: Real, a8: Real, a9: Real, a10: Real, a11: Real, a12: Real, a13: Nat, a14: Nat) -> Real: return g696(a0, a1, a2, a3, a4, a5, g3(a6, a7), a8, a9, a10, a11, a12, a13, a14)
def g913(a0: Real, a1: Real, a2: Real, a3: Real, a4: Real, a5: Real, a6: Real, a7: Real, a8: Real, a9: Real, a10: Real, a11: Real, a12: Real, a13: Real) -> Real: return g910(a0, a1, a2, a3, g246(a4, a5, a6), a7, a8, a9, a10, a11, a12, a13)
def g914(a0: Real, a1: Real, a2: Real, a3: Real, a4: Real, a5: Real, a6: Real, a7: Real, a8: Real, a9: Real, a10: Real, a11: Real, a12: Real, a13: Real, a14: Real, a15: Real, a16: Real) -> Real: return g900(a0, a1, a2, a3, a4, a5, a6, a7, a8, a9, g252(a10, a11, a12), a13, a14, a15, a16)
def g915(a0: Real, a1: Real, a2: Real, a3: Real, a4: Real, a5: Real, a6: Real, a7: Real, a8: Real) -> Real: return g283(a0, a1, a2, g3(a3, a4), a5, a6, a7, a8)
def g916(a0: Real, a1: Real, a2: Real, a3: Real, a4: Real, a5: Real, a6: Real, a7: Real, a8: Real, a9: Real, a10: Real, a11: Real, a12: Real, a13: Real, a14: Real, a15: Real) -> Real: return g913(a0, a1, a2, a3, a4, a5, a6, a7, a8, a9, a10, a11, a12, g246(a13, a14, a15))
# Left out here: 12 repetitive lines, which define g917, g918, g919, g920, g921, g922, g923, g924, g925, g926, g927, g928.

def g929(a0: Real, a1: Real, a2: Real, a3: Real, a4: Real, a5: Real, a6: Real, a7: Real, a8: Real, a9: Real, a10: Real, a11: Real) -> Real: return g325(a0, a1, a2, g249(a3, a4, a5), a6, a7, a8, a9, a10, a11)
def g930(a0: Real, a1: Real, a2: Real, a3: Real, a4: Real, a5: Real, a6: Nat, a7: Nat, a8: Nat, a9: Nat, a10: Real, a11: Real, a12: Real) -> Real: return g522(a0, g255(a1, a2), a3, a4, a5, a6, a7, a8, a9, a10, a11, a12)
def g931(a0: Real, a1: Real, a2: Real, a3: Real) -> Real: return g277(a0, a1, g7(a2), a3)
def g932(a0: Real, a1: Real, a2: Real, a3: Real, a4: Real, a5: Real, a6: Real, a7: Real, a8: Real, a9: Real, a10: Real, a11: Real, a12: Real, a13: Real, a14: Real, a15: Nat, a16: Nat, a17: Real, a18: Real, a19: Real) -> Real: return g394(a0, a1, a2, a3, a4, a5, a6, a7, a8, a9, a10, a11, a12, g480(a13, a14, a15, a16, a17, a18, a19))
def g933(a0: Real, a1: Real, a2: Real, a3: Real, a4: Real, a5: Real, a6: Real, a7: Real, a8: Real, a9: Real, a10: Real, a11: Real, a12: Real, a13: Real) -> Real: return g671(g428(a0, a1, a2, a3, a4, a5), a6, a7, a8, a9, a10, a11, a12, a13)
def g934(a0: Real, a1: Real, a2: Real, a3: Real, a4: Real) -> Real: return g270(a0, a1, a2, g476(a3, a4))
def g935(a0: Real, a1: Real, a2: Real, a3: Nat, a4: Nat, a5: Nat, a6: Nat, a7: Real, a8: Real, a9: Nat, a10: Nat) -> Real: return g898(a0, a1, a2, a3, a4, a5, a6, a7, a8, g0(a9, a10))
def g936(a0: Real, a1: Real, a2: Real, a3: Real, a4: Real, a5: Real, a6: Real, a7: Real, a8: Real, a9: Real, a10: Real, a11: Real, a12: Real, a13: Real, a14: Real, a15: Real, a16: Real) -> Real: return g779(g272(a0, a1, a2, a3, a4, a5, a6, a7), a8, a9, a10, a11, a12, a13, a14, a15, a16)
def g937(a0: Real, a1: Real, a2: Real, a3: Real, a4: Nat, a5: Nat, a6: Real, a7: Real) -> Real: return g509(a0, a1, a2, a3, g45(a4, a5), a6, a7)
def g938(a0: Nat, a1: Nat, a2: Nat, a3: Real, a4: Real, a5: Real, a6: Real, a7: Real, a8: Real, a9: Real, a10: Real, a11: Real, a12: Nat, a13: Nat, a14: Nat, a15: Nat, a16: Real) -> Real: return g738(a0, a1, a2, a3, a4, a5, a6, a7, a8, a9, a10, a11, g188(a12, a13, a14, a15), a16)
def g939(a0: Real, a1: Real, a2: Real, a3: Real, a4: Real, a5: Real, a6: Real, a7: Real) -> Real: return g532(a0, a1, a2, g259(a3, a4), a5, a6, a7)
def g940(a0: Real, a1: Real, a2: Real, a3: Real, a4: Real, a5: Real, a6: Real, a7: Real, a8: Real, a9: Real, a10: Real, a11: Real, a12: Real, a13: Real, a14: Real) -> Real: return g879(a0, a1, a2, a3, a4, a5, g466(a6, a7, a8, a9, a10, a11, a12), a13, a14)
def g941(a0: Real, a1: Real, a2: Real, a3: Real, a4: Real, a5: Real, a6: Real, a7: Real, a8: Real, a9: Real, a10: Real, a11: Real, a12: Real) -> Real: return g563(a0, a1, a2, g254(a3, a4, a5, a6, a7), a8, a9, a10, a11, a12)
def g942(a0: Real, a1: Real, a2: Real, a3: Nat, a4: Nat) -> Real: return g284(a0, a1, a2, g171(a3, a4))
def g943(a0: Real, a1: Real, a2: Real, a3: Real, a4: Real, a5: Real, a6: Real, a7: Nat, a8: Nat, a9: Real, a10: Real, a11: Real) -> Real: return g754(a0, a1, a2, a3, a4, a5, a6, a7, a8, g3(a9, a10), a11)
def g944(a0: Real, a1: Real, a2: Real, a3: Real, a4: Real, a5: Real, a6: Real) -> Real: return g248(a0, a1, g309(a2, a3, a4, a5, a6))
def g945(a0: Real, a1: Nat, a2: Nat, a3: Real, a4: Nat, a5: Nat, a6: Real, a7: Real, a8: Real, a9: Real, a10: Real, a11: Real, a12: Real, a13: Real) -> Real: return g923(a0, a1, a2, a3, a4, a5, a6, a7, g282(a8, a9, a10, a11), a12, a13)
def g946(a0: Real, a1: Real, a2: Real, a3: Real, a4: Real, a5: Real, a6: Real, a7: Real) -> Real: return g366(a0, a1, a2, a3, g6(a4, a5), a6, a7)
def g947(a0: Real, a1: Real, a2: Real, a3: Real, a4: Real, a5: Real) -> Real: return g290(g246(a0, a1, a2), a3, a4, a5)
def g948(a0: Real, a1: Real, a2: Real, a3: Real, a4: Real, a5: Real, a6: Real, a7: Real, a8: Nat, a9: Nat) -> Real: return g274(g247(a0, a1, a2, a3), a4, a5, a6, a7, a8, a9)
def g949(a0: Real, a1: Real, a2: Real, a3: Real, a4: Real, a5: Real, a6: Real, a7: Real, a8: Real, a9: Real, a10: Real, a11: Real) -> Real: return g723(a0, a1, a2, a3, a4, a5, a6, g5(a7), a8, a9, a10, a11)
def g950(a0: Real, a1: Real, a2: Real, a3: Real, a4: Real, a5: Nat, a6: Nat, a7: Real, a8: Nat, a9: Nat, a10: Real, a11: Real) -> Real: return g842(a0, a1, a2, a3, a4, g292(a5, a6, a7, a8, a9, a10, a11))
def g951(a0: Real, a1: Real, a2: Real, a3: Real, a4: Real, a5: Real, a6: Real, a7: Real) -> Real: return g724(a0, a1, a2, a3, g266(a4, a5, a6, a7))
def g952(a0: Real, a1: Real, a2: Real, a3: Real, a4: Real, a5: Real, a6: Real, a7: Real, a8: Real, a9: Real, a10: Real, a11: Real, a12: Real, a13: Real) -> Real: return g416(a0, a1, a2, a3, a4, g264(a5, a6, a7, a8, a9), a10, a11, a12, a13)
def g953(a0: Real, a1: Real, a2: Real, a3: Real, a4: Real, a5: Real) -> Real: return g931(a0, a1, a2, g249(a3, a4, a5))
def g954(a0: Real, a1: Real, a2: Real, a3: Real, a4: Real, a5: Real, a6: Real, a7: Nat, a8: Nat, a9: Real, a10: Real, a11: Real, a12: Real, a13: Real, a14: Real, a15: Real, a16: Real, a17: Real, a18: Real, a19: Real) -> Real: return g394(a0, a1, a2, a3, a4, g480(a5, a6, a7, a8, a9, a10, a11), a12, a13, a14, a15, a16, a17, a18, a19)
def g955(a0: Real, a1: Real, a2: Real, a3: Real, a4: Real, a5: Real, a6: Real, a7: Real, a8: Real, a9: Real, a10: Real, a11: Real, a12: Real, a13: Real, a14: Real, a15: Real, a16: Real) -> Real: return g933(a0, a1, a2, a3, a4, a5, g326(a6, a7, a8, a9), a10, a11, a12, a13, a14, a15, a16)
def g956(a0: Real, a1: Real, a2: Real, a3: Real, a4: Real, a5: Real, a6: Real, a7: Real, a8: Real, a9: Real) -> Real: return g934(a0, a1, g428(a2, a3, a4, a5, a6, a7), a8, a9)
def g957(a0: Real, a1: Real, a2: Real, a3: Real, a4: Real, a5: Real, a6: Real, a7: Real, a8: Real, a9: Real, a10: Real, a11: Real, a12: Real, a13: Real, a14: Real, a15: Real, a16: Real, a17: Real, a18: Real) -> Real: return g638(a0, a1, a2, a3, a4, a5, a6, a7, a8, a9, g265(a10, a11, a12), a13, a14, a15, a16, a17, a18)
def g958(a0: Real, a1: Real, a2: Real, a3: Real, a4: Real, a5: Real, a6: Real, a7: Real, a8: Real, a9: Real, a10: Real, a11: Real, a12: Real, a13: Real, a14: Real, a15: Real, a16: Real) -> Real: return g941(a0, a1, a2, a3, a4, a5, a6, a7, a8, a9, a10, g278(a11, a12, a13, a14, a15), a16)
def g959(a0: Nat, a1: Nat, a2: Nat, a3: Nat, a4: Real, a5: Real, a6: Real, a7: Nat, a8: Nat, a9: Real) -> Real: return g520(a0, a1, a2, a3, g253(a4, a5), a6, a7, a8, a9)
def g960(a0: Real, a1: Real, a2: Real, a3: Real, a4: Real, a5: Real, a6: Real, a7: Real, a8: Real, a9: Real, a10: Real, a11: Real, a12: Real) -> Real: return g272(a0, g423(a1, a2, a3, a4, a5, a6), a7, a8, a9, a10, a11, a12)
def g961(a0: Nat, a1: Nat, a2: Nat, a3: Nat, a4: Real, a5: Real, a6: Real) -> Real: return g270(g13(a0, a1, a2, a3), a4, a5, a6)
def g962(a0: Real, a1: Real, a2: Real, a3: Real, a4: Nat, a5: Nat, a6: Real, a7: Real, a8: Nat, a9: Nat, a10: Real, a11: Real, a12: Nat, a13: Nat, a14: Real, a15: Nat, a16: Nat) -> Real: return g709(a0, a1, a2, a3, a4, a5, g3(a6, a7), a8, a9, a10, a11, a12, a13, a14, a15, a16)
def g963(a0: Real, a1: Real, a2: Real, a3: Real, a4: Real, a5: Nat, a6: Nat, a7: Real, a8: Nat, a9: Nat, a10: Real, a11: Real, a12: Real, a13: Real, a14: Real, a15: Real, a16: Real, a17: Real, a18: Real, a19: Real) -> Real: return g366(a0, a1, a2, a3, g945(a4, a5, a6, a7, a8, a9, a10, a11, a12, a13, a14, a15, a16, a17), a18, a19)
def g964(a0: Real, a1: Real, a2: Real, a3: Real, a4: Real, a5: Real, a6: Real, a7: Real, a8: Real, a9: Real, a10: Real, a11: Real) -> Real: return g949(a0, a1, a2, a3, a4, a5, a6, a7, g5(a8), a9, a10, a11)
def g965(a0: Nat, a1: Nat, a2: Nat, a3: Nat, a4: Real) -> Real: return g6(g85(a0, a1, a2, a3), a4)
def g966(a0: Real, a1: Real, a2: Real, a3: Real, a4: Real, a5: Real, a6: Real, a7: Real, a8: Real) -> Real: return g247(a0, g291(a1, a2, a3, a4, a5, a6), a7, a8)
def g967(a0: Real, a1: Real, a2: Real, a3: Real, a4: Real, a5: Real, a6: Real, a7: Real, a8: Real, a9: Real, a10: Real) -> Real: return g246(a0, a1, g305(a2, a3, a4, a5, a6, a7, a8, a9, a10))
def g968(a0: Real, a1: Real, a2: Real, a3: Real, a4: Real, a5: Real, a6: Real, a7: Real, a8: Real, a9: Real) -> Real: return g297(a0, a1, a2, a3, a4, g264(a5, a6, a7, a8, a9))
def g969(a0: Real, a1: Real, a2: Real, a3: Real, a4: Real, a5: Real, a6: Real, a7: Real, a8: Real, a9: Real, a10: Real, a11: Real) -> Real: return g324(a0, g249(a1, a2, a3), a4, a5, a6, a7, a8, a9, a10, a11)
def g970(a0: Real, a1: Real, a2: Real, a3: Real, a4: Real, a5: Real, a6: Real, a7: Real, a8: Real, a9: Real, a10: Real, a11: Real, a12: Real, a13: Real, a14: Real, a15: Real, a16: Real) -> Real: return g955(a0, a1, a2, a3, a4, a5, a6, a7, a8, a9, g7(a10), a11, a12, a13, a14, a15, a16)
def g971(a0: Real, a1: Nat, a2: Nat, a3: Real, a4: Real, a5: Nat, a6: Nat, a7: Real, a8: Nat, a9: Nat) -> Real: return g295(a0, a1, a2, g3(a3, a4), a5, a6, a7, a8, a9)
def g972(a0: Real, a1: Real, a2: Real, a3: Real, a4: Real, a5: Real, a6: Real, a7: Real, a8: Real, a9: Real, a10: Real, a11: Real) -> Real: return g964(a0, a1, a2, a3, a4, a5, a6, a7, a8, a9, g5(a10), a11)
def g973(a0: Real, a1: Real, a2: Real, a3: Real, a4: Real, a5: Real, a6: Real, a7: Real, a8: Real, a9: Real, a10: Real, a11: Real, a12: Real, a13: Real) -> Real: return g966(a0, a1, a2, a3, a4, a5, a6, a7, g291(a8, a9, a10, a11, a12, a13))
def g974(a0: Real, a1: Real, a2: Real, a3: Real, a4: Real, a5: Real, a6: Real, a7: Real, a8: Real, a9: Real, a10: Real, a11: Real, a12: Real, a13: Real, a14: Real, a15: Real, a16: Real) -> Real: return g970(a0, a1, a2, a3, a4, a5, a6, a7, a8, a9, a10, a11, g7(a12), a13, a14, a15, a16)
def g975(a0: Real, a1: Real, a2: Real, a3: Real, a4: Real, a5: Real, a6: Real, a7: Real, a8: Real, a9: Nat, a10: Nat, a11: Nat, a12: Real, a13: Real, a14: Real, a15: Real, a16: Real, a17: Real, a18: Real) -> Real: return g897(g247(a0, a1, a2, a3), a4, a5, a6, a7, a8, a9, a10, a11, a12, a13, a14, a15, a16, a17, a18)
def g976(a0: Real, a1: Real, a2: Real, a3: Real, a4: Real, a5: Real, a6: Real, a7: Real) -> Real: return g883(a0, a1, a2, a3, a4, g249(a5, a6, a7))
def g977(a0: Nat, a1: Nat, a2: Nat, a3: Nat, a4: Real, a5: Real) -> Real: return g248(g85(a0, a1, a2, a3), a4, a5)
def g978(a0: Real, a1: Real, a2: Real, a3: Real, a4: Real, a5: Real, a6: Real, a7: Real, a8: Real, a9: Real, a10: Real, a11: Real) -> Real: return g246(a0, g815(a1, a2, a3, a4, a5, a6, a7, a8, a9, a10), a11)
def g979(a0: Real, a1: Real, a2: Real, a3: Real, a4: Real, a5: Nat, a6: Nat, a7: Real, a8: Nat, a9: Nat) -> Real: return g273(a0, a1, a2, a3, g271(a4, a5, a6, a7, a8, a9))
# Left out here: 11 repetitive lines, which define g980, g981, g982, g983, g984, g985, g986, g987, g988, g989, g990.

def g991(a0: Nat, a1: Nat, a2: Nat, a3: Nat, a4: Real, a5: Real, a6: Real, a7: Real, a8: Real) -> Real: return g359(a0, a1, a2, a3, g337(a4, a5, a6), a7, a8)
def g992(a0: Real, a1: Real, a2: Real, a3: Real, a4: Real, a5: Real, a6: Real, a7: Real, a8: Real, a9: Real, a10: Real, a11: Real, a12: Real, a13: Real, a14: Real) -> Real: return g374(g891(a0, a1, a2, a3, a4, a5, a6, a7, a8, a9), a10, a11, a12, a13, a14)
def g993(a0: Real, a1: Real, a2: Real, a3: Real, a4: Real, a5: Real, a6: Real, a7: Real, a8: Real, a9: Real, a10: Nat, a11: Nat) -> Real: return g791(a0, a1, a2, a3, a4, a5, a6, a7, a8, a9, g171(a10, a11))
def g994(a0: Nat, a1: Nat, a2: Nat, a3: Nat, a4: Real, a5: Nat, a6: Nat, a7: Real, a8: Real, a9: Real, a10: Real) -> Real: return g456(a0, a1, a2, a3, a4, g417(a5, a6, a7), a8, a9, a10)
def g995(a0: Real, a1: Real, a2: Real, a3: Real, a4: Real, a5: Real, a6: Real) -> Real: return g421(a0, g255(a1, a2), a3, a4, a5, a6)
def g996(a0: Real, a1: Real, a2: Real, a3: Real, a4: Real, a5: Real, a6: Real) -> Real: return g250(a0, a1, g3(a2, a3), a4, a5, a6)
def g997(a0: Real, a1: Real, a2: Real, a3: Real, a4: Real, a5: Real, a6: Real, a7: Real, a8: Real, a9: Real, a10: Real, a11: Real, a12: Real, a13: Real, a14: Real, a15: Real, a16: Real, a17: Real, a18: Real, a19: Real) -> Real: return g974(a0, a1, a2, a3, a4, a5, a6, a7, a8, a9, a10, a11, a12, a13, a14, g326(a15, a16, a17, a18), a19)
def g998(a0: Real, a1: Real, a2: Real, a3: Real, a4: Real, a5: Real, a6: Real) -> Real: return g276(a0, a1, a2, g249(a3, a4, a5), a6)
def g999(a0: Real, a1: Real, a2: Real, a3: Real, a4: Real, a5: Real, a6: Real, a7: Real, a8: Real, a9: Real, a10: Real, a11: Real, a12: Real, a13: Real, a14: Real, a15: Real, a16: Real) -> Real: return g907(a0, a1, a2, g246(a3, a4, a5), a6, a7, a8, a9, a10, a11, a12, a13, a14, a15, a16)
def g1000(a0: Real, a1: Real, a2: Real, a3: Nat, a4: Nat, a5: Real, a6: Nat, a7: Nat, a8: Real, a9: Nat, a10: Nat, a11: Real, a12: Nat, a13: Nat, a14: Real, a15: Nat, a16: Nat, a17: Real, a18: Nat, a19: Nat) -> Real: return g618(a0, a1, g295(a2, a3, a4, a5, a6, a7, a8, a9, a10), a11, a12, a13, a14, a15, a16, a17, a18, a19)
def g1001(a0: Real, a1: Real, a2: Real, a3: Real, a4: Real, a5: Real, a6: Real, a7: Real) -> Real: return g810(a0, a1, a2, a3, a4, g252(a5, a6, a7))
def g1002(a0: Nat, a1: Nat, a2: Real, a3: Nat, a4: Nat, a5: Real, a6: Nat, a7: Nat, a8: Real, a9: Real, a10: Nat, a11: Nat, a12: Real) -> Real: return g872(g0(a0, a1), a2, a3, a4, a5, a6, a7, a8, a9, a10, a11, a12)
def g1003(a0: Real, a1: Real, a2: Real, a3: Real, a4: Real, a5: Real) -> Real: return g248(g247(a0, a1, a2, a3), a4, a5)
def g1004(a0: Real, a1: Real, a2: Real, a3: Real, a4: Real, a5: Nat, a6: Nat) -> Real: return g291(a0, a1, a2, a3, a4, g171(a5, a6))
def g1005(a0: Real, a1: Real, a2: Real, a3: Real, a4: Real, a5: Real, a6: Real, a7: Real) -> Real: return g702(g282(a0, a1, a2, a3), a4, a5, a6, a7)
def g1006(a0: Real, a1: Real, a2: Real, a3: Real, a4: Real, a5: Real, a6: Real, a7: Real, a8: Real) -> Real: return g607(a0, a1, a2, g3(a3, a4), a5, a6, a7, a8)
def g1007(a0: Nat, a1: Nat, a2: Real, a3: Nat, a4: Nat, a5: Real, a6: Nat, a7: Nat, a8: Nat, a9: Nat, a10: Real, a11: Nat, a12: Nat, a13: Real) -> Real: return g1002(a0, a1, a2, a3, a4, a5, a6, a7, g0(a8, a9), a10, a11, a12, a13)
def g1008(a0: Real, a1: Real, a2: Real, a3: Real, a4: Real, a5: Real, a6: Real) -> Real: return g273(a0, g246(a1, a2, a3), a4, a5, a6)
def g1009(a0: Real, a1: Real, a2: Real, a3: Real, a4: Real, a5: Real) -> Real: return g248(a0, g266(a1, a2, a3, a4), a5)
def g1010(a0: Real, a1: Real, a2: Real, a3: Real, a4: Real, a5: Real, a6: Real, a7: Real, a8: Real, a9: Real, a10: Real, a11: Real, a12: Real, a13: Real, a14: Real, a15: Real, a16: Real, a17: Real) -> Real: return g680(a0, a1, a2, a3, a4, a5, a6, a7, a8, a9, a10, a11, g249(a12, a13, a14), a15, a16, a17)
def g1011(a0: Real, a1: Real, a2: Real, a3: Real, a4: Real, a5: Real, a6: Real, a7: Real) -> Real: return g275(a0, a1, a2, a3, a4, g3(a5, a6), a7)
def g1012(a0: Real, a1: Real, a2: Nat, a3: Nat) -> Real: return g249(a0, a1, g0(a2, a3))
def g1013(a0: Real, a1: Real, a2: Real, a3: Real, a4: Real) -> Real: return g246(a0, g265(a1, a2, a3), a4)
def g1014(a0: Real, a1: Real, a2: Real, a3: Real, a4: Real, a5: Real, a6: Real, a7: Real, a8: Real, a9: Real) -> Real: return g1009(a0, a1, a2, a3, a4, g376(a5, a6, a7, a8, a9))
def g1015(a0: Real, a1: Real, a2: Real, a3: Real, a4: Real, a5: Real, a6: Real) -> Real: return g798(a0, a1, a2, g253(a3, a4), a5, a6)
def g1016(a0: Real, a1: Nat, a2: Nat, a3: Nat, a4: Nat, a5: Real, a6: Nat, a7: Nat, a8: Real, a9: Real) -> Real: return g575(a0, g140(a1, a2), a3, a4, a5, a6, a7, a8, a9)
def g1017(a0: Real, a1: Real, a2: Real, a3: Real, a4: Real, a5: Real, a6: Real, a7: Real, a8: Real, a9: Real, a10: Real, a11: Real, a12: Real, a13: Real, a14: Real) -> Real: return g461(a0, a1, a2, a3, a4, a5, a6, a7, a8, g250(a9, a10, a11, a12, a13, a14))
def g1018(a0: Real, a1: Real, a2: Real, a3: Real, a4: Real, a5: Real, a6: Real, a7: Real) -> Real: return g409(a0, a1, a2, a3, g251(a4, a5, a6, a7))
def g1019(a0: Real, a1: Real, a2: Real, a3: Nat, a4: Nat, a5: Real, a6: Nat, a7: Nat) -> Real: return g983(a0, a1, a2, a3, a4, a5, g45(a6, a7))
def g1020(a0: Real, a1: Real, a2: Real, a3: Nat, a4: Nat, a5: Nat) -> Real: return g368(a0, a1, a2, g157(a3, a4, a5))
def g1021(a0: Real, a1: Real, a2: Real, a3: Real, a4: Real, a5: Real, a6: Real, a7: Real) -> Real: return g277(g494(a0, a1, a2, a3, a4), a5, a6, a7)
def g1022(a0: Real, a1: Nat, a2: Nat, a3: Real, a4: Real, a5: Real) -> Real: return g263(g260(a0, a1, a2, a3, a4), a5)
def g1023(a0: Real, a1: Real, a2: Real, a3: Real, a4: Real, a5: Real, a6: Real, a7: Real, a8: Real) -> Real: return g297(a0, a1, a2, a3, a4, g282(a5, a6, a7, a8))
def g1024(a0: Real, a1: Real, a2: Real, a3: Real) -> Real: return g248(a0, a1, g476(a2, a3))
def g1025(a0: Real, a1: Real, a2: Real, a3: Real, a4: Real) -> Real: return g266(a0, a1, g255(a2, a3), a4)
def g1026(a0: Real, a1: Real, a2: Real, a3: Real, a4: Real, a5: Real, a6: Real) -> Real: return g6(a0, g840(a1, a2, a3, a4, a5, a6))
def g1027(a0: Real, a1: Real, a2: Real, a3: Real) -> Real: return g252(a0, a1, g259(a2, a3))
def g1028(a0: Real, a1: Real, a2: Real, a3: Real, a4: Real, a5: Real, a6: Real, a7: Real, a8: Real, a9: Real, a10: Real, a11: Real, a12: Real, a13: Real, a14: Real) -> Real: return g399(g876(a0, a1, a2, a3, a4, a5, a6, a7, a8), a9, a10, a11, a12, a13, a14)
def g1029(a0: Real, a1: Real, a2: Real, a3: Real) -> Real: return g864(a0, g5(a1), a2, a3)
def g1030(a0: Real, a1: Nat, a2: Nat, a3: Real, a4: Real, a5: Real) -> Real: return g706(a0, g173(a1, a2), a3, a4, a5)
def g1031(a0: Real, a1: Real, a2: Real, a3: Real, a4: Real, a5: Real, a6: Real, a7: Real, a8: Real, a9: Real) -> Real: return g597(a0, a1, a2, a3, a4, a5, g257(a6, a7, a8, a9))
def g1032(a0: Real, a1: Real, a2: Real, a3: Real, a4: Real, a5: Real, a6: Real, a7: Real, a8: Real, a9: Real, a10: Real, a11: Real, a12: Real, a13: Real, a14: Real) -> Real: return g325(a0, a1, a2, g367(a3, a4, a5, a6, a7, a8), a9, a10, a11, a12, a13, a14)
def g1033(a0: Real, a1: Real, a2: Real, a3: Real, a4: Real, a5: Real, a6: Real, a7: Real, a8: Real, a9: Real, a10: Real, a11: Real, a12: Real, a13: Real, a14: Real) -> Real: return g649(a0, g264(a1, a2, a3, a4, a5), a6, a7, a8, a9, a10, a11, a12, a13, a14)
def g1034(a0: Real, a1: Real, a2: Real, a3: Real, a4: Real, a5: Real, a6: Real, a7: Real, a8: Real, a9: Real) -> Real: return g996(g247(a0, a1, a2, a3), a4, a5, a6, a7, a8, a9)
def g1035(a0: Real, a1: Real, a2: Real, a3: Real, a4: Nat, a5: Nat, a6: Nat, a7: Real, a8: Real, a9: Real) -> Real: return g831(a0, a1, a2, a3, g8(a4, a5, a6), a7, a8, a9)
def g1036(a0: Nat, a1: Nat, a2: Nat, a3: Nat, a4: Real, a5: Real, a6: Real, a7: Real, a8: Real, a9: Real, a10: Real) -> Real: return g939(g188(a0, a1, a2, a3), a4, a5, a6, a7, a8, a9, a10)
def g1037(a0: Real, a1: Real, a2: Real, a3: Nat, a4: Nat, a5: Real, a6: Real, a7: Real, a8: Real, a9: Real, a10: Real, a11: Real, a12: Real, a13: Real, a14: Real, a15: Real, a16: Real, a17: Real, a18: Real) -> Real: return g892(a0, a1, a2, g217(a3, a4), a5, a6, a7, a8, a9, a10, a11, a12, a13, a14, a15, a16, a17, a18)
def g1038(a0: Real, a1: Real, a2: Real, a3: Real, a4: Real, a5: Real, a6: Real, a7: Real) -> Real: return g299(a0, g300(a1, a2, a3), a4, a5, a6, a7)
def g1039(a0: Real, a1: Real, a2: Real, a3: Real, a4: Real, a5: Real, a6: Real, a7: Real, a8: Nat, a9: Nat, a10: Real, a11: Real, a12: Real, a13: Real, a14: Real, a15: Real, a16: Real, a17: Real, a18: Real, a19: Real) -> Real: return g543(a0, a1, a2, a3, a4, a5, a6, a7, g182(a8, a9), a10, a11, a12, a13, a14, a15, a16, a17, a18, a19)
def g1040(a0: Real, a1: Nat, a2: Nat, a3: Real, a4: Real, a5: Nat, a6: Nat, a7: Nat, a8: Real, a9: Real) -> Real: return g631(g281(a0, a1, a2), a3, a4, a5, a6, a7, a8, a9)
# Left out here: 10 repetitive lines, which define g1041, g1042, g1043, g1044, g1045, g1046, g1047, g1048, g1049, g1050.

def g1051(a0: Nat, a1: Nat, a2: Nat, a3: Nat, a4: Real, a5: Real, a6: Real, a7: Real) -> Real: return g359(a0, a1, a2, a3, a4, g253(a5, a6), a7)
def g1052(a0: Real, a1: Real, a2: Real, a3: Real, a4: Real, a5: Real, a6: Real, a7: Real, a8: Real, a9: Real, a10: Real, a11: Real, a12: Real, a13: Real, a14: Real, a15: Real) -> Real: return g332(a0, g264(a1, a2, a3, a4, a5), a6, a7, a8, a9, a10, a11, a12, a13, a14, a15)
def g1053(a0: Real, a1: Real, a2: Real, a3: Nat, a4: Nat, a5: Real, a6: Real, a7: Real, a8: Nat, a9: Nat, a10: Real, a11: Real, a12: Real, a13: Real, a14: Real, a15: Real, a16: Real, a17: Real, a18: Real, a19: Real) -> Real: return g1037(a0, a1, a2, a3, a4, a5, a6, a7, g210(a8, a9), a10, a11, a12, a13, a14, a15, a16, a17, a18, a19)
def g1054(a0: Real, a1: Nat, a2: Nat, a3: Real, a4: Real, a5: Nat, a6: Nat, a7: Nat, a8: Nat, a9: Nat, a10: Nat, a11: Real) -> Real: return g1040(a0, a1, a2, a3, a4, a5, a6, a7, g12(a8, a9, a10), a11)
def g1055(a0: Real, a1: Real, a2: Real, a3: Real, a4: Real, a5: Real, a6: Real, a7: Real, a8: Real, a9: Real, a10: Real, a11: Real) -> Real: return g467(a0, a1, a2, a3, a4, g257(a5, a6, a7, a8), a9, a10, a11)
def g1056(a0: Real, a1: Real, a2: Real, a3: Real, a4: Real, a5: Real, a6: Real, a7: Real) -> Real: return g509(a0, g3(a1, a2), a3, a4, a5, a6, a7)
def g1057(a0: Real, a1: Real, a2: Real, a3: Real, a4: Real, a5: Real, a6: Real, a7: Real, a8: Real, a9: Real, a10: Real, a11: Real, a12: Real, a13: Real, a14: Real, a15: Real, a16: Real) -> Real: return g336(a0, a1, a2, a3, a4, a5, g246(a6, a7, a8), a9, a10, a11, a12, a13, a14, a15, a16)
def g1058(a0: Real, a1: Nat, a2: Nat, a3: Real, a4: Nat, a5: Nat) -> Real: return g472(a0, a1, a2, a3, g0(a4, a5))
def g1059(a0: Real, a1: Real, a2: Real, a3: Real, a4: Real, a5: Real, a6: Real, a7: Real, a8: Real, a9: Real, a10: Real, a11: Real) -> Real: return g352(a0, g249(a1, a2, a3), a4, a5, a6, a7, a8, a9, a10, a11)
def g1060(a0: Real, a1: Real, a2: Real, a3: Real, a4: Real, a5: Real, a6: Real, a7: Real, a8: Real, a9: Real, a10: Real, a11: Nat, a12: Nat) -> Real: return g948(a0, a1, a2, a3, a4, a5, a6, g247(a7, a8, a9, a10), a11, a12)
def g1061(a0: Real, a1: Real, a2: Real, a3: Real, a4: Real, a5: Real, a6: Real, a7: Real, a8: Real, a9: Real, a10: Real, a11: Real, a12: Real, a13: Real) -> Real: return g565(a0, a1, a2, a3, a4, g255(a5, a6), a7, a8, a9, a10, a11, a12, a13)
def g1062(a0: Real, a1: Real, a2: Real, a3: Real, a4: Real, a5: Real, a6: Real, a7: Real, a8: Real, a9: Real, a10: Real, a11: Real, a12: Real, a13: Real, a14: Real, a15: Real, a16: Real) -> Real: return g625(a0, g257(a1, a2, a3, a4), a5, a6, a7, a8, a9, a10, a11, a12, a13, a14, a15, a16)
def g1063(a0: Real, a1: Nat, a2: Nat, a3: Nat) -> Real: return g3(a0, g12(a1, a2, a3))
def g1064(a0: Real, a1: Real, a2: Real) -> Real: return g1(g246(a0, a1, a2))
def g1065(a0: Real, a1: Real, a2: Real, a3: Real, a4: Real, a5: Real, a6: Real, a7: Real, a8: Real, a9: Real, a10: Real, a11: Real, a12: Real) -> Real: return g429(a0, g249(a1, a2, a3), a4, a5, a6, a7, a8, a9, a10, a11, a12)
def g1066(a0: Real, a1: Real, a2: Real, a3: Real) -> Real: return g3(a0, g296(a1, a2, a3))
def g1067(a0: Real, a1: Real, a2: Real) -> Real: return g246(g7(a0), a1, a2)
def g1068(a0: Real, a1: Real, a2: Real, a3: Real, a4: Real, a5: Real, a6: Real, a7: Real, a8: Real, a9: Real, a10: Real, a11: Real, a12: Real, a13: Real, a14: Real, a15: Real, a16: Real) -> Real: return g395(a0, a1, a2, a3, a4, a5, g249(a6, a7, a8), a9, a10, a11, a12, a13, a14, a15, a16)
def g1069(a0: Real, a1: Real, a2: Real, a3: Real, a4: Real, a5: Real, a6: Real, a7: Real, a8: Real, a9: Real, a10: Real) -> Real: return g355(a0, a1, a2, a3, a4, a5, a6, a7, g3(a8, a9), a10)
def g1070(a0: Real, a1: Real, a2: Real, a3: Real, a4: Real, a5: Real, a6: Real, a7: Real, a8: Real, a9: Real) -> Real: return g246(a0, a1, g272(a2, a3, a4, a5, a6, a7, a8, a9))
def g1071(a0: Real, a1: Real, a2: Real, a3: Real, a4: Real, a5: Real, a6: Real, a7: Real, a8: Real, a9: Real) -> Real: return g1042(a0, a1, a2, a3, a4, a5, a6, g249(a7, a8, a9))
def g1072(a0: Real, a1: Real, a2: Real) -> Real: return g3(a0, g6(a1, a2))
def g1073(a0: Real, a1: Real, a2: Real, a3: Real, a4: Real, a5: Real, a6: Real, a7: Real, a8: Real, a9: Real, a10: Real) -> Real: return g563(a0, a1, a2, a3, a4, a5, g246(a6, a7, a8), a9, a10)
def g1074(a0: Real, a1: Nat, a2: Nat) -> Real: return g3(a0, g131(a1, a2))
def g1075(a0: Real, a1: Nat, a2: Nat, a3: Real, a4: Nat, a5: Nat, a6: Real, a7: Real, a8: Real, a9: Real, a10: Real, a11: Real, a12: Real, a13: Real, a14: Nat, a15: Nat, a16: Real, a17: Real) -> Real: return g749(a0, a1, a2, a3, a4, a5, a6, a7, a8, a9, a10, g246(a11, a12, a13), a14, a15, a16, a17)
def g1076(a0: Real, a1: Real, a2: Real, a3: Real, a4: Real, a5: Real, a6: Real, a7: Real) -> Real: return g1015(g253(a0, a1), a2, a3, a4, a5, a6, a7)
def g1077(a0: Real, a1: Nat, a2: Nat, a3: Real) -> Real: return g296(a0, g0(a1, a2), a3)
def g1078(a0: Real, a1: Real, a2: Real, a3: Real) -> Real: return g1(g251(a0, a1, a2, a3))
def g1079(a0: Real, a1: Real, a2: Real, a3: Real, a4: Real, a5: Real, a6: Real, a7: Real) -> Real: return g263(a0, g430(a1, a2, a3, a4, a5, a6, a7))
def g1080(a0: Real, a1: Real, a2: Real, a3: Real) -> Real: return g90(a0, g300(a1, a2, a3))
def g1081(a0: Real, a1: Real, a2: Real, a3: Real, a4: Real, a5: Real) -> Real: return g248(a0, g247(a1, a2, a3, a4), a5)
def g1082(a0: Real, a1: Real, a2: Real, a3: Real) -> Real: return g476(a0, g252(a1, a2, a3))
def g1083(a0: Real, a1: Real, a2: Real, a3: Real, a4: Real, a5: Real, a6: Real) -> Real: return g277(a0, a1, a2, g293(a3, a4, a5, a6))
def g1084(a0: Real, a1: Real, a2: Real, a3: Real, a4: Real, a5: Real, a6: Real, a7: Real, a8: Real, a9: Real, a10: Real, a11: Real) -> Real: return g982(g449(a0, a1, a2, a3), a4, a5, a6, a7, a8, a9, a10, a11)
def g1085(a0: Real, a1: Nat, a2: Nat) -> Real: return g371(g5(a0), a1, a2)
def g1086(a0: Real, a1: Real, a2: Real, a3: Nat, a4: Nat, a5: Real) -> Real: return g254(a0, a1, a2, g45(a3, a4), a5)
def g1087(a0: Real, a1: Nat, a2: Nat, a3: Real, a4: Nat, a5: Nat, a6: Real, a7: Real, a8: Real, a9: Nat, a10: Nat, a11: Real, a12: Real, a13: Real, a14: Real) -> Real: return g636(a0, g292(a1, a2, a3, a4, a5, a6, a7), a8, a9, a10, a11, a12, a13, a14)
def g1088(a0: Real, a1: Real, a2: Real, a3: Real, a4: Nat, a5: Nat, a6: Nat, a7: Nat) -> Real: return g1004(a0, a1, a2, a3, g52(a4, a5), a6, a7)
def g1089(a0: Real, a1: Real, a2: Real, a3: Real, a4: Real, a5: Real, a6: Real, a7: Nat, a8: Nat, a9: Real, a10: Real) -> Real: return g645(a0, a1, a2, a3, g382(a4, a5, a6, a7, a8, a9), a10)
def g1090(a0: Real, a1: Real, a2: Real, a3: Real, a4: Real, a5: Real, a6: Real, a7: Real, a8: Nat, a9: Nat, a10: Real, a11: Real, a12: Real, a13: Real, a14: Real, a15: Real, a16: Real, a17: Real) -> Real: return g280(a0, a1, a2, a3, a4, g780(a5, a6, a7, a8, a9, a10, a11, a12, a13, a14, a15, a16, a17))
def g1091(a0: Real, a1: Real, a2: Real, a3: Real, a4: Nat, a5: Nat, a6: Real, a7: Nat, a8: Nat, a9: Real, a10: Real, a11: Real, a12: Real, a13: Real, a14: Real, a15: Real, a16: Real) -> Real: return g452(g635(a0, a1, a2, a3, a4, a5, a6, a7, a8, a9, a10), a11, a12, a13, a14, a15, a16)
def g1092(a0: Real, a1: Real, a2: Real, a3: Real, a4: Real, a5: Real, a6: Real, a7: Real, a8: Real, a9: Real, a10: Real, a11: Real, a12: Real, a13: Real, a14: Real, a15: Real) -> Real: return g1047(a0, a1, a2, a3, a4, a5, a6, a7, a8, a9, a10, a11, g249(a12, a13, a14), a15)
def g1093(a0: Real, a1: Real, a2: Real, a3: Real, a4: Real, a5: Real, a6: Real) -> Real: return g421(a0, a1, a2, g259(a3, a4), a5, a6)
def g1094(a0: Real, a1: Real, a2: Nat, a3: Nat, a4: Real, a5: Real, a6: Real, a7: Real) -> Real: return g310(a0, a1, g417(a2, a3, a4), a5, a6, a7)
def g1095(a0: Real, a1: Real, a2: Real, a3: Real, a4: Real, a5: Real, a6: Real, a7: Real, a8: Real, a9: Real, a10: Real, a11: Real) -> Real: return g285(a0, a1, a2, a3, a4, g291(a5, a6, a7, a8, a9, a10), a11)
def g1096(a0: Real, a1: Real, a2: Real, a3: Real, a4: Real, a5: Real) -> Real: return g265(a0, a1, g383(a2, a3, a4, a5))
def g1097(a0: Real, a1: Real, a2: Real, a3: Real, a4: Real, a5: Real, a6: Real, a7: Real, a8: Real, a9: Real, a10: Real, a11: Real, a12: Real) -> Real: return g679(a0, g266(a1, a2, a3, a4), a5, a6, a7, a8, a9, a10, a11, a12)
def g1098(a0: Real, a1: Real, a2: Real, a3: Real, a4: Real, a5: Real, a6: Real, a7: Real, a8: Real, a9: Real, a10: Real, a11: Real, a12: Real, a13: Real) -> Real: return g649(a0, g257(a1, a2, a3, a4), a5, a6, a7, a8, a9, a10, a11, a12, a13)
def g1099(a0: Real, a1: Nat, a2: Nat, a3: Real, a4: Nat, a5: Nat, a6: Real, a7: Real, a8: Real, a9: Real, a10: Real, a11: Real, a12: Real, a13: Nat, a14: Nat, a15: Real, a16: Real, a17: Real, a18: Real, a19: Real) -> Real: return g988(a0, a1, a2, a3, a4, a5, a6, a7, a8, g335(a9, a10, a11, a12, a13, a14, a15, a16), a17, a18, a19)
def g1100(a0: Real, a1: Real, a2: Nat, a3: Nat, a4: Real, a5: Real, a6: Nat, a7: Nat, a8: Real, a9: Real, a10: Real, a11: Real, a12: Real, a13: Real, a14: Real, a15: Real, a16: Real, a17: Real) -> Real: return g406(a0, g735(a1, a2, a3, a4, a5, a6, a7), a8, a9, a10, a11, a12, a13, a14, a15, a16, a17)
def g1101(a0: Real, a1: Nat, a2: Nat, a3: Real, a4: Nat, a5: Nat, a6: Real, a7: Nat, a8: Nat, a9: Real, a10: Real, a11: Nat, a12: Nat, a13: Real, a14: Real, a15: Real, a16: Real, a17: Real, a18: Real) -> Real: return g393(a0, a1, a2, a3, a4, a5, a6, a7, a8, g550(a9, a10, a11, a12, a13, a14), a15, a16, a17, a18)
def g1102(a0: Real, a1: Real, a2: Nat, a3: Nat, a4: Real, a5: Real, a6: Real, a7: Real, a8: Real) -> Real: return g509(a0, g333(a1, a2, a3), a4, a5, a6, a7, a8)
def g1103(a0: Real, a1: Real, a2: Real, a3: Real, a4: Real) -> Real: return g282(a0, g255(a1, a2), a3, a4)
def g1104(a0: Real, a1: Real, a2: Real, a3: Real, a4: Real, a5: Real, a6: Real, a7: Real, a8: Real, a9: Real, a10: Nat, a11: Nat) -> Real: return g443(a0, a1, a2, g368(a3, a4, a5, a6), a7, a8, a9, a10, a11)
def g1105(a0: Real, a1: Real, a2: Real, a3: Real, a4: Real, a5: Real, a6: Real, a7: Real, a8: Real, a9: Real, a10: Real, a11: Real) -> Real: return g762(a0, a1, a2, a3, g953(a4, a5, a6, a7, a8, a9), a10, a11)
def g1106(a0: Real, a1: Real, a2: Real, a3: Real, a4: Real, a5: Real, a6: Real, a7: Real, a8: Real) -> Real: return g270(g596(a0, a1, a2, a3, a4, a5), a6, a7, a8)
def g1107(a0: Real, a1: Real, a2: Real, a3: Real, a4: Real, a5: Real, a6: Real, a7: Real, a8: Real, a9: Real, a10: Real, a11: Real, a12: Real, a13: Real, a14: Real, a15: Real, a16: Real) -> Real: return g381(a0, a1, a2, a3, a4, a5, g858(a6, a7, a8, a9, a10, a11, a12, a13, a14, a15, a16))
def g1108(a0: Real, a1: Real, a2: Real, a3: Real, a4: Real, a5: Real, a6: Real, a7: Real, a8: Real, a9: Real, a10: Real, a11: Real, a12: Real, a13: Real) -> Real: return g467(a0, a1, a2, a3, a4, g367(a5, a6, a7, a8, a9, a10), a11, a12, a13)
def g1109(a0: Real, a1: Real, a2: Nat, a3: Nat, a4: Real, a5: Real, a6: Real, a7: Real, a8: Real, a9: Real, a10: Real, a11: Real, a12: Real, a13: Real, a14: Real, a15: Real, a16: Real, a17: Real, a18: Real) -> Real: return g889(a0, g414(a1, a2, a3, a4), a5, a6, a7, a8, a9, a10, a11, a12, a13, a14, a15, a16, a17, a18)
def g1110(a0: Nat, a1: Nat, a2: Nat, a3: Nat, a4: Real, a5: Nat, a6: Nat, a7: Real, a8: Real) -> Real: return g905(a0, a1, a2, a3, g281(a4, a5, a6), a7, a8)
def g1111(a0: Real, a1: Real, a2: Real, a3: Real, a4: Real, a5: Real, a6: Real, a7: Real, a8: Real, a9: Real, a10: Real, a11: Real, a12: Real, a13: Real, a14: Real, a15: Real, a16: Real, a17: Real, a18: Real, a19: Real) -> Real: return g1057(a0, a1, g323(a2, a3, a4, a5), a6, a7, a8, a9, a10, a11, a12, a13, a14, a15, a16, a17, a18, a19)
def g1112(a0: Real, a1: Real, a2: Real, a3: Real, a4: Real, a5: Real, a6: Real, a7: Real, a8: Real, a9: Real, a10: Real, a11: Real, a12: Real, a13: Real) -> Real: return g325(a0, g264(a1, a2, a3, a4, a5), a6, a7, a8, a9, a10, a11, a12, a13)
def g1113(a0: Real, a1: Real, a2: Real, a3: Real) -> Real: return g248(a0, a1, g3(a2, a3))
def g1114(a0: Real, a1: Nat, a2: Nat, a3: Real, a4: Nat, a5: Nat, a6: Real, a7: Real, a8: Real, a9: Real) -> Real: return g251(g439(a0, a1, a2, a3, a4, a5, a6), a7, a8, a9)
def g1115(a0: Real, a1: Real, a2: Real, a3: Real, a4: Real, a5: Real, a6: Real) -> Real: return g695(a0, g252(a1, a2, a3), a4, a5, a6)
def g1116(a0: Real, a1: Real, a2: Real, a3: Real, a4: Real, a5: Real, a6: Real, a7: Real, a8: Real, a9: Real, a10: Real, a11: Real, a12: Real, a13: Real, a14: Real, a15: Real, a16: Real, a17: Real) -> Real: return g1017(g247(a0, a1, a2, a3), a4, a5, a6, a7, a8, a9, a10, a11, a12, a13, a14, a15, a16, a17)
def g1117(a0: Real, a1: Nat, a2: Nat, a3: Real, a4: Nat, a5: Nat, a6: Real, a7: Real, a8: Real, a9: Real, a10: Real, a11: Real, a12: Nat, a13: Nat, a14: Real, a15: Real, a16: Real, a17: Real) -> Real: return g1087(a0, a1, a2, a3, a4, a5, a6, a7, g282(a8, a9, a10, a11), a12, a13, a14, a15, a16, a17)
def g1118(a0: Real, a1: Real, a2: Real, a3: Real, a4: Real, a5: Real, a6: Real, a7: Real, a8: Real, a9: Real, a10: Real, a11: Real, a12: Real, a13: Real, a14: Real) -> Real: return g1023(a0, a1, a2, a3, a4, g430(a5, a6, a7, a8, a9, a10, a11), a12, a13, a14)
def g1119(a0: Real, a1: Real, a2: Real, a3: Real, a4: Real) -> Real: return g256(g263(a0, a1), a2, a3, a4)
def g1120(a0: Real, a1: Real, a2: Real, a3: Real, a4: Real, a5: Real) -> Real: return g357(a0, a1, a2, a3, g253(a4, a5))
def g1121(a0: Real, a1: Real, a2: Real, a3: Real, a4: Real, a5: Real, a6: Real, a7: Real, a8: Real, a9: Real, a10: Real, a11: Real, a12: Real, a13: Real, a14: Real, a15: Real, a16: Real) -> Real: return g1028(a0, a1, a2, a3, a4, a5, a6, a7, a8, a9, a10, a11, a12, g249(a13, a14, a15), a16)
def g1122(a0: Real, a1: Real, a2: Real, a3: Real, a4: Real, a5: Real, a6: Real, a7: Real) -> Real: return g1093(a0, a1, a2, a3, a4, a5, g259(a6, a7))
def g1123(a0: Real, a1: Real, a2: Real, a3: Nat, a4: Nat, a5: Real) -> Real: return g309(a0, a1, a2, g52(a3, a4), a5)
def g1124(a0: Real, a1: Real, a2: Real, a3: Real, a4: Real, a5: Real, a6: Real, a7: Real, a8: Real, a9: Real, a10: Real, a11: Real, a12: Real, a13: Real) -> Real: return g285(a0, a1, a2, a3, a4, a5, g331(a6, a7, a8, a9, a10, a11, a12, a13))
def g1125(a0: Real, a1: Real, a2: Real, a3: Nat, a4: Nat, a5: Real, a6: Real, a7: Real, a8: Real, a9: Real, a10: Real) -> Real: return g310(a0, g550(a1, a2, a3, a4, a5, a6), a7, a8, a9, a10)
def g1126(a0: Real, a1: Nat, a2: Nat, a3: Real, a4: Nat, a5: Nat, a6: Real, a7: Real, a8: Real, a9: Real, a10: Real, a11: Real, a12: Real, a13: Real) -> Real: return g506(a0, a1, a2, a3, a4, a5, a6, a7, a8, g255(a9, a10), a11, a12, a13)
def g1127(a0: Real, a1: Real, a2: Real, a3: Real, a4: Real, a5: Real, a6: Real, a7: Real, a8: Real, a9: Real, a10: Real, a11: Real, a12: Real, a13: Real, a14: Real, a15: Real, a16: Real, a17: Real) -> Real: return g940(a0, a1, a2, a3, a4, a5, a6, a7, a8, a9, a10, a11, a12, a13, g266(a14, a15, a16, a17))
def g1128(a0: Real, a1: Real, a2: Real, a3: Real, a4: Real, a5: Real, a6: Real, a7: Real, a8: Real, a9: Real, a10: Real, a11: Real, a12: Real, a13: Real, a14: Real) -> Real: return g1105(a0, a1, a2, g383(a3, a4, a5, a6), a7, a8, a9, a10, a11, a12, a13, a14)
def g1129(a0: Real, a1: Real, a2: Real, a3: Real, a4: Real, a5: Real, a6: Real, a7: Real, a8: Real, a9: Real, a10: Real, a11: Real, a12: Real, a13: Real, a14: Real) -> Real: return g1106(a0, a1, a2, a3, a4, a5, a6, g998(a7, a8, a9, a10, a11, a12, a13), a14)
def g1130(a0: Nat, a1: Nat, a2: Real, a3: Nat, a4: Nat, a5: Real, a6: Nat, a7: Nat, a8: Real, a9: Nat, a10: Nat, a11: Real, a12: Real, a13: Real, a14: Nat, a15: Nat, a16: Real, a17: Real) -> Real: return g611(a0, a1, a2, a3, a4, a5, a6, a7, a8, a9, a10, a11, a12, a13, g0(a14, a15), a16, a17)
def g1131(a0: Nat, a1: Nat, a2: Nat, a3: Nat, a4: Real, a5: Nat, a6: Nat, a7: Real, a8: Real) -> Real: return g961(a0, a1, a2, a3, a4, g417(a5, a6, a7), a8)
def g1132(a0: Real, a1: Real, a2: Real, a3: Real, a4: Real, a5: Real, a6: Real, a7: Real, a8: Real, a9: Real, a10: Real, a11: Real, a12: Real, a13: Real, a14: Real, a15: Real, a16: Real, a17: Real) -> Real: return g796(a0, a1, a2, a3, a4, a5, a6, a7, a8, a9, a10, a11, g291(a12, a13, a14, a15, a16, a17))
def g1133(a0: Real, a1: Real, a2: Real, a3: Real, a4: Real, a5: Real, a6: Real, a7: Real, a8: Real, a9: Real, a10: Real, a11: Real, a12: Real, a13: Real, a14: Real, a15: Real) -> Real: return g987(a0, a1, a2, a3, a4, a5, g367(a6, a7, a8, a9, a10, a11), a12, a13, a14, a15)
def g1134(a0: Real, a1: Real, a2: Real, a3: Real, a4: Real, a5: Real) -> Real: return g3(a0, g278(a1, a2, a3, a4, a5))
def g1135(a0: Real, a1: Real, a2: Real, a3: Real, a4: Real, a5: Real, a6: Real, a7: Real, a8: Real) -> Real: return g251(g250(a0, a1, a2, a3, a4, a5), a6, a7, a8)
def g1136(a0: Real, a1: Real, a2: Real, a3: Real, a4: Real, a5: Real) -> Real: return g539(a0, a1, a2, a3, g259(a4, a5))
def g1137(a0: Real, a1: Real, a2: Real, a3: Real, a4: Real) -> Real: return g266(g263(a0, a1), a2, a3, a4)
def g1138(a0: Real, a1: Real, a2: Real, a3: Real, a4: Real, a5: Real, a6: Real, a7: Real, a8: Real, a9: Real, a10: Real, a11: Real, a12: Real, a13: Real, a14: Real) -> Real: return g343(a0, a1, a2, a3, a4, a5, a6, a7, a8, g249(a9, a10, a11), a12, a13, a14)
def g1139(a0: Real, a1: Real, a2: Real, a3: Nat, a4: Nat, a5: Real, a6: Real, a7: Real, a8: Real, a9: Real, a10: Real, a11: Real, a12: Real, a13: Real, a14: Real, a15: Real, a16: Real, a17: Real, a18: Real, a19: Real) -> Real: return g1125(a0, a1, a2, a3, a4, a5, a6, g288(a7, a8, a9, a10, a11, a12, a13, a14, a15, a16), a17, a18, a19)
def g1140(a0: Real, a1: Nat, a2: Nat, a3: Real, a4: Nat, a5: Nat, a6: Real, a7: Real, a8: Real, a9: Real, a10: Real, a11: Real, a12: Real, a13: Real, a14: Real, a15: Nat, a16: Nat, a17: Real, a18: Real) -> Real: return g749(a0, a1, a2, a3, a4, a5, a6, a7, a8, a9, a10, g282(a11, a12, a13, a14), a15, a16, a17, a18)
def g1141(a0: Real, a1: Real, a2: Real, a3: Real, a4: Real, a5: Real, a6: Real, a7: Real, a8: Real) -> Real: return g252(g743(a0, a1, a2, a3, a4, a5, a6), a7, a8)
def g1142(a0: Real, a1: Nat, a2: Nat, a3: Real, a4: Real, a5: Real, a6: Real, a7: Real, a8: Real, a9: Real, a10: Real, a11: Real, a12: Nat, a13: Nat) -> Real: return g564(a0, g52(a1, a2), a3, a4, a5, a6, a7, a8, a9, a10, a11, a12, a13)
def g1143(a0: Real, a1: Real, a2: Real, a3: Real, a4: Real, a5: Real, a6: Real, a7: Real, a8: Real, a9: Real, a10: Real, a11: Real) -> Real: return g683(a0, g3(a1, a2), a3, a4, a5, a6, a7, a8, a9, a10, a11)
def g1144(a0: Real, a1: Real, a2: Real, a3: Real, a4: Real, a5: Real, a6: Real, a7: Real, a8: Real, a9: Real) -> Real: return g251(g466(a0, a1, a2, a3, a4, a5, a6), a7, a8, a9)
def g1145(a0: Real, a1: Real, a2: Real, a3: Real, a4: Real, a5: Real, a6: Real, a7: Real, a8: Real, a9: Real, a10: Real, a11: Real, a12: Real, a13: Real, a14: Real, a15: Real, a16: Real, a17: Real) -> Real: return g914(a0, a1, a2, a3, a4, a5, a6, a7, a8, a9, a10, a11, a12, a13, g3(a14, a15), a16, a17)
def g1146(a0: Real, a1: Real, a2: Real, a3: Real, a4: Real, a5: Real, a6: Real, a7: Real, a8: Real, a9: Real, a10: Real, a11: Real, a12: Real, a13: Real, a14: Real, a15: Real, a16: Real, a17: Real, a18: Real) -> Real: return g1145(a0, a1, a2, a3, a4, a5, a6, a7, a8, a9, a10, a11, a12, a13, a14, a15, a16, g3(a17, a18))
def g1147(a0: Real, a1: Real, a2: Real, a3: Real, a4: Real) -> Real: return g247(a0, a1, g3(a2, a3), a4)
def g1148(a0: Real, a1: Real, a2: Real, a3: Real, a4: Real, a5: Real, a6: Real, a7: Real) -> Real: return g310(a0, a1, a2, g246(a3, a4, a5), a6, a7)
def g1149(a0: Real, a1: Real, a2: Real, a3: Real, a4: Real, a5: Real, a6: Real, a7: Real) -> Real: return g532(a0, a1, a2, a3, g253(a4, a5), a6, a7)
def g1150(a0: Real, a1: Real, a2: Real, a3: Real, a4: Real, a5: Real, a6: Real, a7: Real) -> Real: return g403(a0, a1, a2, a3, a4, a5, g6(a6, a7))
def g1151(a0: Real, a1: Real, a2: Nat, a3: Nat, a4: Real, a5: Nat, a6: Nat, a7: Real, a8: Nat, a9: Nat, a10: Nat, a11: Nat, a12: Real, a13: Nat, a14: Nat, a15: Real, a16: Real) -> Real: return g248(a0, a1, g733(a2, a3, a4, a5, a6, a7, a8, a9, a10, a11, a12, a13, a14, a15, a16))
def g1152(a0: Real, a1: Nat, a2: Nat, a3: Nat, a4: Nat, a5: Real, a6: Nat, a7: Nat, a8: Real, a9: Real) -> Real: return g575(a0, g82(a1, a2), a3, a4, a5, a6, a7, a8, a9)
def g1153(a0: Real, a1: Real, a2: Nat, a3: Nat, a4: Real, a5: Nat, a6: Nat, a7: Real, a8: Nat, a9: Nat, a10: Real, a11: Real, a12: Real, a13: Nat, a14: Nat, a15: Real, a16: Nat, a17: Nat) -> Real: return g979(a0, g295(a1, a2, a3, a4, a5, a6, a7, a8, a9), a10, a11, a12, a13, a14, a15, a16, a17)
def g1154(a0: Real, a1: Real, a2: Real, a3: Real, a4: Real, a5: Real, a6: Real) -> Real: return g273(a0, a1, a2, a3, g265(a4, a5, a6))
def g1155(a0: Real, a1: Real, a2: Real, a3: Real, a4: Real, a5: Real, a6: Real, a7: Real, a8: Real, a9: Real, a10: Real, a11: Real, a12: Real, a13: Real, a14: Real, a15: Real) -> Real: return g723(a0, a1, a2, a3, a4, a5, g309(a6, a7, a8, a9, a10), a11, a12, a13, a14, a15)
def g1156(a0: Nat, a1: Nat, a2: Nat, a3: Nat, a4: Real, a5: Nat, a6: Nat, a7: Nat, a8: Real, a9: Real, a10: Real, a11: Real, a12: Real, a13: Real, a14: Real, a15: Real, a16: Real) -> Real: return g419(a0, a1, a2, a3, a4, g137(a5, a6, a7), a8, a9, a10, a11, a12, a13, a14, a15, a16)
def g1157(a0: Real, a1: Real, a2: Real, a3: Real, a4: Real, a5: Real, a6: Real, a7: Real, a8: Real, a9: Real) -> Real: return g798(g389(a0, a1, a2, a3, a4), a5, a6, a7, a8, a9)
def g1158(a0: Real, a1: Real, a2: Real, a3: Real, a4: Real, a5: Real, a6: Real) -> Real: return g515(g293(a0, a1, a2, a3), a4, a5, a6)
def g1159(a0: Real, a1: Real, a2: Real, a3: Real) -> Real: return g277(a0, g7(a1), a2, a3)
def g1160(a0: Real, a1: Real, a2: Real, a3: Real, a4: Real, a5: Real, a6: Real) -> Real: return g270(a0, a1, a2, g270(a3, a4, a5, a6))
def g1161(a0: Real, a1: Real, a2: Real, a3: Nat, a4: Nat, a5: Real, a6: Real, a7: Real) -> Real: return g350(a0, a1, a2, g45(a3, a4), a5, a6, a7)
def g1162(a0: Real, a1: Real, a2: Real, a3: Real, a4: Real, a5: Real, a6: Real, a7: Real, a8: Real, a9: Nat, a10: Nat, a11: Real, a12: Real, a13: Nat, a14: Nat, a15: Real, a16: Real) -> Real: return g743(a0, a1, a2, a3, a4, a5, g601(a6, a7, a8, a9, a10, a11, a12, a13, a14, a15, a16))
def g1163(a0: Real, a1: Real, a2: Real, a3: Real, a4: Real, a5: Real, a6: Real, a7: Real, a8: Real) -> Real: return g251(a0, g291(a1, a2, a3, a4, a5, a6), a7, a8)
def g1164(a0: Real, a1: Real, a2: Real, a3: Real, a4: Real, a5: Real, a6: Real, a7: Real, a8: Real) -> Real: return g946(a0, a1, a2, g255(a3, a4), a5, a6, a7, a8)
def g1165(a0: Real, a1: Real, a2: Real, a3: Real, a4: Real, a5: Real) -> Real: return g318(a0, a1, a2, g263(a3, a4), a5)
def g1166(a0: Real, a1: Real, a2: Real, a3: Real, a4: Real, a5: Real, a6: Real, a7: Real, a8: Real, a9: Real, a10: Real, a11: Real, a12: Real) -> Real: return g379(g827(a0, a1, a2, a3, a4, a5, a6, a7), a8, a9, a10, a11, a12)
def g1167(a0: Real, a1: Real, a2: Real, a3: Real, a4: Real, a5: Real, a6: Real, a7: Real, a8: Real, a9: Real, a10: Real, a11: Real, a12: Real, a13: Real, a14: Real) -> Real: return g925(a0, a1, a2, a3, a4, g256(a5, a6, a7, a8), a9, a10, a11, a12, a13, a14)
def g1168(a0: Real, a1: Real, a2: Real, a3: Real, a4: Real, a5: Real, a6: Real, a7: Real, a8: Real, a9: Real, a10: Real, a11: Real, a12: Real, a13: Real) -> Real: return g811(g250(a0, a1, a2, a3, a4, a5), a6, a7, a8, a9, a10, a11, a12, a13)
def g1169(a0: Real, a1: Real, a2: Real, a3: Real, a4: Real, a5: Real, a6: Real, a7: Real, a8: Real, a9: Real, a10: Real, a11: Real) -> Real: return g972(a0, a1, a2, a3, a4, a5, a6, a7, a8, g5(a9), a10, a11)
def g1170(a0: Real, a1: Real, a2: Nat, a3: Nat, a4: Nat, a5: Nat, a6: Nat, a7: Real, a8: Nat, a9: Nat, a10: Real, a11: Real) -> Real: return g418(a0, a1, g167(a2, a3, a4), a5, a6, a7, a8, a9, a10, a11)
def g1171(a0: Real, a1: Real, a2: Nat, a3: Nat, a4: Nat, a5: Nat) -> Real: return g648(a0, a1, a2, a3, g171(a4, a5))
def g1172(a0: Real, a1: Real, a2: Nat, a3: Nat, a4: Real, a5: Real, a6: Real, a7: Real, a8: Real, a9: Real, a10: Real, a11: Real) -> Real: return g452(g267(a0, a1, a2, a3, a4, a5), a6, a7, a8, a9, a10, a11)
def g1173(a0: Real, a1: Real, a2: Real, a3: Real, a4: Real, a5: Real, a6: Real, a7: Real, a8: Real, a9: Real, a10: Real, a11: Real, a12: Real, a13: Real, a14: Real, a15: Real, a16: Real, a17: Real) -> Real: return g647(a0, a1, g850(a2, a3, a4, a5, a6, a7, a8), a9, a10, a11, a12, a13, a14, a15, a16, a17)
def g1174(a0: Real, a1: Real, a2: Real, a3: Real, a4: Real, a5: Real, a6: Real, a7: Real, a8: Real, a9: Real, a10: Real, a11: Real, a12: Real, a13: Real, a14: Real, a15: Real, a16: Real, a17: Real) -> Real: return g625(a0, g264(a1, a2, a3, a4, a5), a6, a7, a8, a9, a10, a11, a12, a13, a14, a15, a16, a17)
def g1175(a0: Real, a1: Real, a2: Real, a3: Real, a4: Real, a5: Real, a6: Real, a7: Real, a8: Real, a9: Real, a10: Real, a11: Real, a12: Real) -> Real: return g416(a0, a1, a2, a3, a4, g257(a5, a6, a7, a8), a9, a10, a11, a12)
def g1176(a0: Real, a1: Real, a2: Real, a3: Real, a4: Real, a5: Real, a6: Real, a7: Real, a8: Real, a9: Nat, a10: Nat) -> Real: return g288(a0, a1, a2, a3, a4, a5, a6, a7, a8, g0(a9, a10))
def g1177(a0: Real, a1: Real, a2: Real, a3: Real, a4: Real, a5: Real, a6: Real, a7: Real, a8: Real, a9: Real, a10: Real, a11: Real, a12: Nat, a13: Nat, a14: Real, a15: Real) -> Real: return g1089(g428(a0, a1, a2, a3, a4, a5), a6, a7, a8, a9, a10, a11, a12, a13, a14, a15)
def g1178(a0: Real, a1: Real, a2: Real, a3: Real, a4: Real, a5: Real, a6: Real, a7: Real, a8: Real, a9: Real, a10: Real, a11: Real) -> Real: return g1024(a0, g314(a1, a2, a3, a4, a5, a6, a7, a8, a9), a10, a11)
def g1179(a0: Real, a1: Nat, a2: Nat, a3: Real, a4: Nat, a5: Nat, a6: Real, a7: Real, a8: Real, a9: Real, a10: Real, a11: Real, a12: Real, a13: Nat, a14: Nat, a15: Real, a16: Real) -> Real: return g1126(a0, a1, a2, a3, a4, a5, a6, a7, a8, a9, a10, a11, a12, g405(a13, a14, a15, a16))
def g1180(a0: Real, a1: Real, a2: Real) -> Real: return g766(a0, g4(a1, a2))
def g1181(a0: Real, a1: Real, a2: Real, a3: Real, a4: Real, a5: Real, a6: Real, a7: Real) -> Real: return g855(g449(a0, a1, a2, a3), a4, a5, a6, a7)
def g1182(a0: Real, a1: Real, a2: Real, a3: Real, a4: Real, a5: Real, a6: Real, a7: Real, a8: Real) -> Real: return g254(a0, a1, g254(a2, a3, a4, a5, a6), a7, a8)
def g1183(a0: Real, a1: Real, a2: Real, a3: Real, a4: Real, a5: Nat, a6: Nat, a7: Nat, a8: Nat, a9: Real) -> Real: return g848(a0, a1, a2, a3, a4, g13(a5, a6, a7, a8), a9)
def g1184(a0: Real, a1: Nat, a2: Nat, a3: Real, a4: Real, a5: Real, a6: Real, a7: Real, a8: Real) -> Real: return g888(a0, g173(a1, a2), a3, a4, a5, a6, a7, a8)
def g1185(a0: Nat, a1: Nat, a2: Nat, a3: Real, a4: Real, a5: Real, a6: Real, a7: Real, a8: Real, a9: Real) -> Real: return g358(g14(a0, a1, a2), a3, a4, a5, a6, a7, a8, a9)
def g1186(a0: Real, a1: Real, a2: Real, a3: Real, a4: Real, a5: Real, a6: Real, a7: Real, a8: Real, a9: Real) -> Real: return g590(a0, a1, a2, a3, a4, g278(a5, a6, a7, a8, a9))
def g1187(a0: Real, a1: Real, a2: Real, a3: Real, a4: Real, a5: Real, a6: Real, a7: Real, a8: Real, a9: Real, a10: Real, a11: Real, a12: Real, a13: Real, a14: Real, a15: Real, a16: Real, a17: Real, a18: Real) -> Real: return g929(a0, g286(a1, a2, a3, a4, a5, a6, a7, a8), a9, a10, a11, a12, a13, a14, a15, a16, a17, a18)
def g1188(a0: Real, a1: Real, a2: Real, a3: Real, a4: Real, a5: Real, a6: Real) -> Real: return g524(g249(a0, a1, a2), a3, a4, a5, a6)
def g1189(a0: Real, a1: Real, a2: Real, a3: Real, a4: Real, a5: Real, a6: Real, a7: Real, a8: Real, a9: Real, a10: Real, a11: Real, a12: Real, a13: Real, a14: Real, a15: Real, a16: Real, a17: Real) -> Real: return g561(a0, a1, a2, a3, a4, a5, a6, a7, a8, g908(a9, a10, a11, a12, a13, a14, a15), a16, a17)
def g1190(a0: Real, a1: Real, a2: Real, a3: Real, a4: Real, a5: Real, a6: Real, a7: Real, a8: Real, a9: Real, a10: Real) -> Real: return g487(a0, g505(a1, a2, a3, a4, a5, a6), a7, a8, a9, a10)
def g1191(a0: Real, a1: Real, a2: Nat, a3: Nat, a4: Real, a5: Real, a6: Real, a7: Real, a8: Real, a9: Real, a10: Real, a11: Real, a12: Real, a13: Real, a14: Real, a15: Real, a16: Real) -> Real: return g794(a0, g414(a1, a2, a3, a4), a5, a6, a7, a8, a9, a10, a11, a12, a13, a14, a15, a16)
def g1192(a0: Nat, a1: Nat, a2: Nat, a3: Nat, a4: Real, a5: Nat, a6: Nat, a7: Real, a8: Real, a9: Real) -> Real: return g541(a0, a1, a2, a3, g281(a4, a5, a6), a7, a8, a9)
def g1193(a0: Real, a1: Real, a2: Real, a3: Real, a4: Real, a5: Real, a6: Real, a7: Real, a8: Real, a9: Real, a10: Real, a11: Real, a12: Real, a13: Real, a14: Real, a15: Real, a16: Real, a17: Real, a18: Real) -> Real: return g796(a0, a1, a2, a3, a4, a5, a6, a7, a8, a9, a10, a11, g455(a12, a13, a14, a15, a16, a17, a18))
def g1194(a0: Real, a1: Real, a2: Real) -> Real: return g3(g4(a0, a1), a2)
def g1195(a0: Real, a1: Real, a2: Real, a3: Real, a4: Real, a5: Real, a6: Real, a7: Real) -> Real: return g628(g247(a0, a1, a2, a3), a4, a5, a6, a7)
def g1196(a0: Real, a1: Real, a2: Nat, a3: Nat, a4: Real, a5: Real, a6: Real, a7: Real) -> Real: return g246(g267(a0, a1, a2, a3, a4, a5), a6, a7)
def g1197(a0: Real, a1: Real, a2: Real, a3: Real, a4: Real, a5: Real, a6: Real) -> Real: return g255(g310(a0, a1, a2, a3, a4, a5), a6)
def g1198(a0: Nat, a1: Nat, a2: Nat, a3: Nat, a4: Real, a5: Nat, a6: Nat, a7: Nat, a8: Real, a9: Real, a10: Real, a11: Real, a12: Real, a13: Real, a14: Real, a15: Nat, a16: Real) -> Real: return g1156(a0, a1, a2, a3, a4, a5, a6, a7, a8, a9, a10, a11, a12, a13, a14, g138(a15), a16)
def g1199(a0: Real, a1: Real) -> Real: return g7(g6(a0, a1))
def g1200(a0: Real, a1: Real, a2: Real, a3: Real, a4: Real) -> Real: return g277(g253(a0, a1), a2, a3, a4)
def g1201(a0: Real, a1: Real, a2: Real, a3: Real, a4: Nat, a5: Nat, a6: Real, a7: Nat, a8: Nat, a9: Real, a10: Nat, a11: Nat) -> Real: return g295(g356(a0, a1, a2, a3), a4, a5, a6, a7, a8, a9, a10, a11)
def g1202(a0: Real, a1: Real, a2: Real, a3: Real, a4: Real, a5: Real, a6: Real, a7: Real) -> Real: return g273(g251(a0, a1, a2, a3), a4, a5, a6, a7)
def g1203(a0: Real, a1: Real, a2: Real, a3: Real, a4: Real, a5: Real, a6: Real, a7: Real) -> Real: return g248(a0, g291(a1, a2, a3, a4, a5, a6), a7)
def g1204(a0: Real, a1: Real, a2: Real, a3: Real, a4: Real, a5: Real, a6: Real) -> Real: return g309(a0, g252(a1, a2, a3), a4, a5, a6)
def g1205(a0: Real, a1: Real, a2: Real, a3: Real, a4: Real, a5: Real, a6: Real, a7: Real, a8: Real, a9: Real, a10: Real, a11: Real, a12: Real, a13: Real, a14: Real, a15: Real, a16: Real) -> Real: return g1167(a0, a1, a2, a3, a4, a5, a6, a7, a8, g249(a9, a10, a11), a12, a13, a14, a15, a16)
def g1206(a0: Real, a1: Real, a2: Real, a3: Real) -> Real: return g290(a0, g5(a1), a2, a3)
def g1207(a0: Real, a1: Real, a2: Real, a3: Real, a4: Real, a5: Real) -> Real: return g855(g259(a0, a1), a2, a3, a4, a5)
def g1208(a0: Real, a1: Real, a2: Real, a3: Real, a4: Real, a5: Real, a6: Real, a7: Real, a8: Real, a9: Real, a10: Real, a11: Real, a12: Real, a13: Real, a14: Real, a15: Real, a16: Real) -> Real: return g484(a0, g264(a1, a2, a3, a4, a5), a6, a7, a8, a9, a10, a11, a12, a13, a14, a15, a16)
def g1209(a0: Nat, a1: Nat, a2: Nat, a3: Real, a4: Real, a5: Real, a6: Real, a7: Real, a8: Nat, a9: Nat, a10: Nat, a11: Nat, a12: Real) -> Real: return g1185(a0, a1, a2, a3, a4, a5, a6, a7, g13(a8, a9, a10, a11), a12)
def g1210(a0: Real, a1: Real, a2: Real, a3: Real, a4: Real, a5: Real, a6: Real, a7: Real, a8: Real, a9: Real, a10: Real, a11: Real, a12: Real) -> Real: return g762(a0, a1, a2, a3, g1188(a4, a5, a6, a7, a8, a9, a10), a11, a12)
def g1211(a0: Real, a1: Real, a2: Real, a3: Real, a4: Real, a5: Real, a6: Real, a7: Real, a8: Real, a9: Real, a10: Real, a11: Real, a12: Real, a13: Real, a14: Real, a15: Real, a16: Real) -> Real: return g561(a0, a1, a2, a3, a4, a5, a6, a7, a8, g297(a9, a10, a11, a12, a13, a14), a15, a16)
def g1212(a0: Real, a1: Real, a2: Real, a3: Real, a4: Real, a5: Real, a6: Real, a7: Real, a8: Real, a9: Real, a10: Real, a11: Real, a12: Real, a13: Real, a14: Real, a15: Real) -> Real: return g1190(a0, a1, a2, a3, a4, a5, a6, a7, a8, g505(a9, a10, a11, a12, a13, a14), a15)
def g1213(a0: Real, a1: Real, a2: Real, a3: Real, a4: Real, a5: Real, a6: Real, a7: Real) -> Real: return g304(a0, g254(a1, a2, a3, a4, a5), a6, a7)
def g1214(a0: Real, a1: Real, a2: Nat, a3: Nat, a4: Real) -> Real: return g293(a0, a1, g312(a2, a3), a4)
def g1215(a0: Real, a1: Real, a2: Real, a3: Real) -> Real: return g4(g1194(a0, a1, a2), a3)
def g1216(a0: Real, a1: Nat, a2: Nat) -> Real: return g3(a0, g125(a1, a2))
def g1217(a0: Real, a1: Real, a2: Real, a3: Real, a4: Real, a5: Real, a6: Real, a7: Real, a8: Real) -> Real: return g421(a0, a1, a2, g247(a3, a4, a5, a6), a7, a8)
def g1218(a0: Real, a1: Real, a2: Real, a3: Real, a4: Real, a5: Real, a6: Real, a7: Real) -> Real: return g6(a0, g902(a1, a2, a3, a4, a5, a6, a7))
def g1219(a0: Nat, a1: Nat, a2: Nat, a3: Real, a4: Real) -> Real: return g248(g132(a0, a1, a2), a3, a4)
def g1220(a0: Real, a1: Real, a2: Real, a3: Real, a4: Real, a5: Real) -> Real: return g246(a0, g256(a1, a2, a3, a4), a5)
def g1221(a0: Real, a1: Real, a2: Real, a3: Real, a4: Real, a5: Real, a6: Real, a7: Real, a8: Real, a9: Real, a10: Real, a11: Real, a12: Real, a13: Nat, a14: Nat, a15: Real, a16: Real) -> Real: return g1177(a0, a1, a2, a3, a4, a5, a6, a7, a8, a9, a10, g253(a11, a12), a13, a14, a15, a16)
def g1222(a0: Real, a1: Real, a2: Real, a3: Real, a4: Real, a5: Real, a6: Real, a7: Real, a8: Real, a9: Real, a10: Real, a11: Real) -> Real: return g1178(a0, a1, g7(a2), a3, a4, a5, a6, a7, a8, a9, a10, a11)
def g1223(a0: Real, a1: Real, a2: Real, a3: Real, a4: Real, a5: Real, a6: Real, a7: Real, a8: Real, a9: Real, a10: Real, a11: Real) -> Real: return g272(a0, g264(a1, a2, a3, a4, a5), a6, a7, a8, a9, a10, a11)
def g1224(a0: Real, a1: Real, a2: Real, a3: Real, a4: Real, a5: Real, a6: Real, a7: Real) -> Real: return g1122(a0, g5(a1), a2, a3, a4, a5, a6, a7)
def g1225(a0: Real, a1: Real, a2: Real, a3: Real, a4: Real, a5: Real, a6: Real, a7: Real, a8: Real, a9: Real, a10: Real, a11: Real, a12: Real, a13: Real, a14: Real, a15: Real, a16: Real, a17: Real, a18: Real) -> Real: return g251(a0, g624(a1, a2, a3, a4, a5, a6, a7, a8, a9, a10, a11, a12, a13, a14, a15, a16), a17, a18)
def g1226(a0: Nat, a1: Nat, a2: Nat, a3: Nat, a4: Real, a5: Nat, a6: Nat, a7: Real, a8: Real, a9: Real, a10: Real) -> Real: return g1094(g13(a0, a1, a2, a3), a4, a5, a6, a7, a8, a9, a10)
def g1227(a0: Real, a1: Real, a2: Real, a3: Real, a4: Real, a5: Real, a6: Real, a7: Real, a8: Real, a9: Real, a10: Real, a11: Real, a12: Real, a13: Real, a14: Real, a15: Real, a16: Real, a17: Real) -> Real: return g911(a0, a1, a2, g249(a3, a4, a5), a6, a7, a8, a9, a10, a11, a12, a13, a14, a15, a16, a17)
def g1228(a0: Real, a1: Real, a2: Real, a3: Real) -> Real: return g3(a0, g246(a1, a2, a3))
def g1229(a0: Real, a1: Real, a2: Real, a3: Real, a4: Real, a5: Real, a6: Real, a7: Real) -> Real: return g494(g247(a0, a1, a2, a3), a4, a5, a6, a7)
def g1230(a0: Real, a1: Real, a2: Real, a3: Real) -> Real: return g258(a0, g6(a1, a2), a3)
def g1231(a0: Real, a1: Real, a2: Real, a3: Real, a4: Real, a5: Real, a6: Real, a7: Real, a8: Real, a9: Real, a10: Real, a11: Real) -> Real: return g1222(a0, a1, a2, a3, g7(a4), a5, a6, a7, a8, a9, a10, a11)
def g1232(a0: Real, a1: Real, a2: Real, a3: Real, a4: Real, a5: Real, a6: Real) -> Real: return g248(a0, a1, g262(a2, a3, a4, a5, a6))
def g1233(a0: Real, a1: Real, a2: Real, a3: Real) -> Real: return g1067(g4(a0, a1), a2, a3)
def g1234(a0: Real, a1: Real, a2: Real, a3: Real) -> Real: return g3(a0, g300(a1, a2, a3))
def g1235(a0: Real, a1: Real, a2: Real, a3: Real, a4: Nat, a5: Nat) -> Real: return g333(g247(a0, a1, a2, a3), a4, a5)
def g1236(a0: Real, a1: Real) -> Real: return g5(g6(a0, a1))
def g1237(a0: Real, a1: Real, a2: Real, a3: Real, a4: Real, a5: Real, a6: Real, a7: Real, a8: Real, a9: Real, a10: Real, a11: Real) -> Real: return g1231(a0, a1, a2, a3, a4, a5, g7(a6), a7, a8, a9, a10, a11)
def g1238(a0: Real, a1: Real, a2: Real, a3: Real, a4: Real, a5: Real, a6: Real, a7: Real, a8: Real, a9: Real, a10: Real, a11: Real, a12: Real, a13: Real) -> Real: return g1044(g246(a0, a1, a2), a3, a4, a5, a6, a7, a8, a9, a10, a11, a12, a13)
def g1239(a0: Real, a1: Nat, a2: Nat, a3: Real, a4: Nat, a5: Nat, a6: Real, a7: Real, a8: Real) -> Real: return g483(a0, a1, a2, a3, a4, a5, g3(a6, a7), a8)
def g1240(a0: Real, a1: Real, a2: Real, a3: Real, a4: Real, a5: Real, a6: Real, a7: Real) -> Real: return g376(a0, a1, a2, a3, g247(a4, a5, a6, a7))
def g1241(a0: Real, a1: Real, a2: Real, a3: Real, a4: Real) -> Real: return g6(g270(a0, a1, a2, a3), a4)
def g1242(a0: Real, a1: Real, a2: Real, a3: Real, a4: Real, a5: Real, a6: Real, a7: Real, a8: Real, a9: Real, a10: Real, a11: Real) -> Real: return g1237(a0, a1, a2, a3, a4, a5, a6, a7, g7(a8), a9, a10, a11)
def g1243(a0: Real, a1: Real, a2: Real, a3: Real, a4: Real, a5: Real, a6: Real, a7: Real, a8: Real, a9: Real, a10: Real, a11: Real, a12: Real, a13: Real, a14: Real, a15: Real) -> Real: return g1210(a0, a1, a2, g1234(a3, a4, a5, a6), a7, a8, a9, a10, a11, a12, a13, a14, a15)
def g1244(a0: Real, a1: Real, a2: Real, a3: Real, a4: Real, a5: Nat, a6: Nat, a7: Real, a8: Nat, a9: Nat) -> Real: return g662(g3(a0, a1), a2, a3, a4, a5, a6, a7, a8, a9)
def g1245(a0: Nat, a1: Nat, a2: Nat, a3: Nat, a4: Real) -> Real: return g6(g162(a0, a1, a2, a3), a4)
def g1246(a0: Real, a1: Real, a2: Real, a3: Real, a4: Real, a5: Real, a6: Real, a7: Real, a8: Nat, a9: Nat, a10: Nat, a11: Nat, a12: Real) -> Real: return g1183(a0, g247(a1, a2, a3, a4), a5, a6, a7, a8, a9, a10, a11, a12)
def g1247(a0: Real, a1: Real) -> Real: return g7(g259(a0, a1))
def g1248(a0: Real, a1: Real, a2: Real, a3: Real, a4: Real, a5: Real, a6: Real, a7: Real) -> Real: return g707(a0, a1, g3(a2, a3), a4, a5, a6, a7)
def g1249(a0: Real, a1: Real, a2: Real, a3: Real, a4: Real, a5: Real, a6: Real, a7: Real, a8: Real, a9: Real, a10: Real, a11: Real, a12: Real, a13: Real, a14: Real, a15: Real, a16: Real) -> Real: return g1243(a0, a1, a2, a3, a4, a5, g1247(a6, a7), a8, a9, a10, a11, a12, a13, a14, a15, a16)
def g1250(a0: Nat, a1: Nat, a2: Real) -> Real: return g3(g0(a0, a1), a2)
def g1251(a0: Real, a1: Real, a2: Real, a3: Real, a4: Real, a5: Real, a6: Real, a7: Real, a8: Real, a9: Real, a10: Real, a11: Real, a12: Real, a13: Real, a14: Real, a15: Real, a16: Real) -> Real: return g1249(a0, a1, a2, a3, a4, a5, a6, a7, a8, a9, a10, a11, a12, a13, g7(a14), a15, a16)
def g1252(a0: Real, a1: Nat, a2: Nat, a3: Nat) -> Real: return g3(a0, g8(a1, a2, a3))
def g1253(a0: Real, a1: Real, a2: Real, a3: Real, a4: Real, a5: Real, a6: Nat, a7: Nat) -> Real: return g274(g3(a0, a1), a2, a3, a4, a5, a6, a7)
def g1254(a0: Real, a1: Nat, a2: Nat, a3: Nat) -> Real: return g3(a0, g14(a1, a2, a3))
def g1255(a0: Real, a1: Real, a2: Nat, a3: Nat, a4: Real, a5: Real, a6: Nat, a7: Nat, a8: Real, a9: Nat, a10: Nat) -> Real: return g971(g3(a0, a1), a2, a3, a4, a5, a6, a7, a8, a9, a10)
def g1256(a0: Real, a1: Nat, a2: Nat, a3: Nat, a4: Nat, a5: Real, a6: Real, a7: Real, a8: Real) -> Real: return g3(g334(a0, a1, a2, a3, a4, a5, a6, a7), a8)
def g1257(a0: Real, a1: Real, a2: Real, a3: Real, a4: Real, a5: Real, a6: Real, a7: Real, a8: Nat, a9: Nat, a10: Real, a11: Real, a12: Real, a13: Real, a14: Real, a15: Real) -> Real: return g884(a0, a1, a2, a3, a4, a5, g3(a6, a7), a8, a9, a10, a11, a12, a13, a14, a15)
def g1258(a0: Real, a1: Real, a2: Real, a3: Real, a4: Real, a5: Real, a6: Real, a7: Real, a8: Real, a9: Real, a10: Real, a11: Real, a12: Nat, a13: Nat) -> Real: return g1060(a0, a1, a2, a3, a4, g3(a5, a6), a7, a8, a9, a10, a11, a12, a13)
def g1259(a0: Real, a1: Real, a2: Real, a3: Real, a4: Real, a5: Real, a6: Real, a7: Real, a8: Real, a9: Real, a10: Real) -> Real: return g679(a0, a1, a2, a3, a4, a5, g3(a6, a7), a8, a9, a10)
def g1260(a0: Real, a1: Real, a2: Real, a3: Real, a4: Nat, a5: Nat, a6: Real, a7: Nat, a8: Nat) -> Real: return g279(g3(a0, a1), a2, a3, a4, a5, a6, a7, a8)
def g1261(a0: Real, a1: Real, a2: Real, a3: Real) -> Real: return g246(g3(a0, a1), a2, a3)
def g1262(a0: Real, a1: Real, a2: Real, a3: Nat, a4: Nat, a5: Real, a6: Real, a7: Real) -> Real: return g388(a0, a1, a2, a3, a4, g3(a5, a6), a7)
def g1263(a0: Real, a1: Real, a2: Real, a3: Real, a4: Real, a5: Real) -> Real: return g376(a0, a1, a2, a3, g3(a4, a5))
def g1264(a0: Real, a1: Real, a2: Real, a3: Real, a4: Real, a5: Nat, a6: Nat, a7: Real, a8: Real, a9: Nat, a10: Nat) -> Real: return g1244(a0, a1, a2, a3, a4, a5, a6, g3(a7, a8), a9, a10)
def g1265(a0: Real, a1: Real, a2: Real) -> Real: return g3(g263(a0, a1), a2)
def g1266(a0: Real, a1: Real, a2: Real, a3: Real, a4: Real, a5: Real, a6: Real, a7: Real, a8: Real, a9: Real, a10: Real, a11: Real, a12: Real, a13: Real, a14: Real, a15: Real, a16: Real, a17: Real) -> Real: return g1121(a0, a1, a2, g3(a3, a4), a5, a6, a7, a8, a9, a10, a11, a12, a13, a14, a15, a16, a17)
def g1267(a0: Real, a1: Real, a2: Real, a3: Real, a4: Real, a5: Real, a6: Real, a7: Real) -> Real: return g3(a0, g420(a1, a2, a3, a4, a5, a6, a7))
def g1268(a0: Real, a1: Real, a2: Real, a3: Real, a4: Real, a5: Real, a6: Real, a7: Real, a8: Real, a9: Real, a10: Real) -> Real: return g416(a0, a1, a2, a3, a4, g3(a5, a6), a7, a8, a9, a10)
def g1269(a0: Real, a1: Real, a2: Real, a3: Real, a4: Real, a5: Real, a6: Real, a7: Real, a8: Real, a9: Real) -> Real: return g289(a0, g3(a1, a2), a3, a4, a5, a6, a7, a8, a9)
def g1270(a0: Real, a1: Real, a2: Nat, a3: Nat, a4: Real, a5: Real, a6: Nat, a7: Nat, a8: Real, a9: Real, a10: Real, a11: Real, a12: Real, a13: Real, a14: Real, a15: Real, a16: Real, a17: Real, a18: Real) -> Real: return g1100(a0, a1, a2, a3, a4, a5, a6, a7, a8, a9, a10, a11, a12, a13, a14, a15, g3(a16, a17), a18)
def g1271(a0: Real, a1: Real, a2: Real, a3: Real, a4: Nat, a5: Nat, a6: Real, a7: Nat, a8: Nat, a9: Real, a10: Real, a11: Real, a12: Real, a13: Real, a14: Real, a15: Real, a16: Real, a17: Real, a18: Real, a19: Real) -> Real: return g610(a0, a1, a2, a3, a4, a5, a6, a7, a8, a9, a10, a11, a12, a13, a14, g3(a15, a16), a17, a18, a19)
def g1272(a0: Real, a1: Nat, a2: Nat, a3: Real, a4: Real, a5: Nat, a6: Nat, a7: Real, a8: Nat, a9: Nat, a10: Real, a11: Real, a12: Nat, a13: Nat, a14: Real, a15: Real, a16: Real, a17: Real, a18: Real, a19: Real) -> Real: return g1101(a0, a1, a2, g3(a3, a4), a5, a6, a7, a8, a9, a10, a11, a12, a13, a14, a15, a16, a17, a18, a19)
def g1273(a0: Real, a1: Real, a2: Real, a3: Real, a4: Real, a5: Real, a6: Real, a7: Real, a8: Real) -> Real: return g1248(a0, a1, a2, a3, a4, g3(a5, a6), a7, a8)
def g1274(a0: Real, a1: Nat, a2: Nat, a3: Nat) -> Real: return g3(a0, g32(a1, a2, a3))
def g1275(a0: Real, a1: Real, a2: Real, a3: Real, a4: Real) -> Real: return g270(a0, a1, g3(a2, a3), a4)
def g1276(a0: Real, a1: Nat, a2: Nat) -> Real: return g3(a0, g112(a1, a2))
def g1277(a0: Real, a1: Real, a2: Real, a3: Real, a4: Real) -> Real: return g251(a0, g3(a1, a2), a3, a4)
def g1278(a0: Real, a1: Real, a2: Real, a3: Real, a4: Real, a5: Real, a6: Real, a7: Real, a8: Real, a9: Real, a10: Real) -> Real: return g1157(a0, a1, a2, a3, a4, a5, a6, g3(a7, a8), a9, a10)
def g1279(a0: Real, a1: Real, a2: Nat, a3: Nat, a4: Real, a5: Real, a6: Nat, a7: Nat) -> Real: return g583(g3(a0, a1), a2, a3, a4, a5, a6, a7)
def g1280(a0: Real, a1: Real, a2: Real, a3: Real, a4: Real, a5: Real, a6: Real, a7: Real, a8: Real, a9: Real, a10: Real, a11: Real, a12: Real, a13: Real, a14: Nat, a15: Nat, a16: Real, a17: Real) -> Real: return g1221(a0, a1, a2, a3, a4, a5, a6, a7, a8, g3(a9, a10), a11, a12, a13, a14, a15, a16, a17)
def g1281(a0: Real, a1: Real, a2: Real, a3: Real, a4: Real, a5: Nat, a6: Nat, a7: Real, a8: Real, a9: Nat, a10: Nat, a11: Real, a12: Real, a13: Nat, a14: Nat, a15: Real, a16: Nat, a17: Nat) -> Real: return g962(g3(a0, a1), a2, a3, a4, a5, a6, a7, a8, a9, a10, a11, a12, a13, a14, a15, a16, a17)
def g1282(a0: Real, a1: Real, a2: Real, a3: Real, a4: Real, a5: Real, a6: Real, a7: Real, a8: Real, a9: Nat, a10: Nat, a11: Nat, a12: Nat, a13: Real) -> Real: return g1246(a0, a1, a2, a3, a4, a5, g3(a6, a7), a8, a9, a10, a11, a12, a13)
def g1283(a0: Nat, a1: Nat, a2: Nat, a3: Real, a4: Real, a5: Real, a6: Real, a7: Real, a8: Real, a9: Nat, a10: Nat, a11: Nat, a12: Nat, a13: Real) -> Real: return g1209(a0, a1, a2, a3, g3(a4, a5), a6, a7, a8, a9, a10, a11, a12, a13)
def g1284(a0: Nat, a1: Nat, a2: Nat, a3: Real, a4: Real, a5: Real, a6: Real, a7: Real, a8: Real, a9: Real, a10: Nat, a11: Nat, a12: Nat, a13: Nat, a14: Real) -> Real: return g1283(a0, a1, a2, a3, a4, a5, a6, g3(a7, a8), a9, a10, a11, a12, a13, a14)
def g1285(a0: Real, a1: Real, a2: Real, a3: Real, a4: Real, a5: Real, a6: Real, a7: Real, a8: Real, a9: Real, a10: Real, a11: Real, a12: Real, a13: Real, a14: Real, a15: Real, a16: Real, a17: Real) -> Real: return g3(a0, g1251(a1, a2, a3, a4, a5, a6, a7, a8, a9, a10, a11, a12, a13, a14, a15, a16, a17))
def g1286(a0: Real, a1: Real, a2: Real, a3: Real, a4: Real, a5: Real, a6: Real, a7: Real, a8: Real, a9: Real, a10: Real, a11: Real, a12: Real, a13: Real, a14: Real, a15: Real, a16: Real, a17: Real) -> Real: return g1211(a0, a1, a2, a3, a4, a5, a6, a7, a8, a9, a10, a11, a12, g3(a13, a14), a15, a16, a17)
r0 = real(0)
r1 = (1.5)
r2 = g0(12584225, 12584225)
r3 = g0(98568225, 12584225)
r4 = g0(98568225, 98568225)
r5 = real(1)
r6 = g2(r5, g1(r2))
r7 = g2(r5, g1(g4(r4, g2(g3(r3, r3), r2))))
r8 = g3(g5(g2(r3, r2)), r7)
r9 = cv(0)
r10 = cv(1)
r11 = cv(2)
r12 = cv(3)
r13 = cv(4)
r14 = cv(5)
r15 = cv(6)
r16 = cv(7)
r17 = cv(8)
r18 = cv(9)
r19 = cv(10)
r20 = cv(11)
r21 = cv(12)
r22 = cv(13)
r23 = cv(14)
r24 = g3(r6, r6)
r25 = g3(r24, r2)
r26 = g0(234881201, 246415425)
r27 = g0(250610177, 246415425)
r28 = g0(246415425, 284164129)
r29 = g249(r7, r7, r4)
r30 = g3(g247(r7, r8, r8, r7), r3)
r31 = g249(r8, r8, r2)
r32 = g265(r29, r30, r31)
r33 = g0(250610177, 286261313)
r34 = g0(290455681, 286261313)
r35 = cv(15)
r36 = cv(16)
r37 = cv(17)
r38 = cv(18)
r39 = g0(298844561, 325058689)
r40 = g0(333447377, 325058689)
r41 = g0(298844561, 347078801)
r42 = g0(333447377, 347078801)
r43 = g0(298844561, 356515889)
r44 = g0(356515889, 284164129)
r45 = g0(359661921, 286261313)
r46 = g0(382731617, 286261313)
r47 = g0(472907969, 485490769)
r48 = g0(490733921, 485490769)
r49 = g0(513802529, 485490769)
r50 = g0(532677985, 485490769)
r51 = g0(622854257, 485490769)
r52 = g0(532677985, 630194225)
r53 = g0(12584229, 12584225)
r54 = g3(r24, r53)
r55 = g303(12584233, 12584233, r0)
r56 = g255(r25, r0)
r57 = g246(g476(r6, r55), r56, r0)
r58 = g0(633341761, 12584225)
r59 = g3(r6, r58)
r60 = g0(754978705, 98568225)
r61 = g0(754978705, 12584225)
r62 = g247(r7, r60, r8, r61)
r63 = g8(1286, 1016070305, 1016070305)
r64 = real(14)
r65 = g5(r64)
r66 = g9(1016070305, 1016070305, 1282)
r67 = g10(1016070305, 1016070305, 1282)
r68 = real(8)
r69 = g5(r68)
r70 = leaf(2, 1, 1, 1016070305, 0, 1016070305, 1, 1282, 4, 16, 0)
r71 = leaf(2, 1, 1, 1016070305, 0, 1016070305, 1, 1282, 1, 16, 0)
r72 = g11(1016070305, 1016070305, 1282)
r73 = g370(633341761, 1016070305, 298844561, 1016070305)
r74 = g5(r17)
r75 = g12(1016070305, 1016070305, 1282)
r76 = g357(r63, r63, g250(r65, g6(r66, r67), r65, g6(r67, r66), r69, g6(r70, r71)), g918(r69, r71, r70, g248(r72, r72, g13(1026556305, 1016070305, 1026556305, 1016070305))), g804(r73, r73, r74, g6(r75, r75)))
r77 = g0(1052777137, 12584225)
r78 = g3(r6, r77)
r79 = g0(333447377, 356515889)
r80 = g0(1500512417, 1500512417)
r81 = g2(r5, r80)
r82 = g0(754978705, 1500512417)
r83 = g0(1510999233, 1500512417)
r84 = g0(382731617, 1500512417)
r85 = g0(1052777137, 1500512417)
r86 = g3(r59, r59)
r87 = g0(1590689905, 1590689905)
r88 = g0(1052777137, 1590689905)
r89 = g14(83888486, 1598030033, 1590689905)
r90 = g8(83888486, 1598030033, 1590689905)
r91 = g15(83888482, 1598030033, 1590689905)
r92 = g16(83888482, 1598030033, 1590689905)
r93 = g17(83888482, 1598030033, 1590689905)
r94 = g18(83888482, 1598030033, 1590689905)
r95 = g19(83888482, 1598030033, 1590689905)
r96 = g20(83888482, 1598030033, 1590689905)
r97 = g21(83888482, 1598030033, 1590689905)
r98 = g22(83888482, 1598030033, 1590689905)
r99 = g23(83888482, 1598030033, 1590689905)
r100 = g24(83888482, 1598030033, 1590689905)
r101 = g13(1611665249, 1598030033, 1869612081, 1590689905)
r102 = g13(1611665249, 1590689905, 1869612081, 1598030033)
r103 = g473(754978705, 1598030033, 382731617, 1590689905)
r104 = g1250(1510999233, 1598030033, r88)
r105 = g5(r0)
r106 = g473(382731617, 1598030033, 754978705, 1590689905)
r107 = g0(1052777137, 1598030033)
r108 = g333(r107, 1510999233, 1590689905)
r109 = g5(r18)
r110 = g14(83888482, 1598030033, 1590689905)
r111 = g8(83888482, 1598030033, 1590689905)
r112 = real(2)
r113 = g14(241174898, 1598030033, 1590689905)
r114 = g5(r112)
r115 = g8(241174898, 1598030033, 1590689905)
r116 = g25(1598030033, 1590689905, 399507986)
r117 = g12(1598030033, 1590689905, 399507986)
r118 = g772(r89, r90, r65, r91, r92, r65, r93, r94, r69, r95, r96, g685(r69, r97, r98, r99, r100, r101, r102, r103), g251(g5(r104), r105, r106, r108), g539(r109, r110, r111, r112, r113), r114, r115, r116, r117)
r119 = g772(r90, r89, r65, r94, r93, r65, r92, r91, r69, r98, r97, g685(r69, r96, r95, r100, r99, r102, r101, r106), g251(g5(r108), r105, r103, r104), g539(r109, r111, r110, r112, r115), r114, r113, r117, r116)
r120 = g2(r5, r87)
r121 = g0(633341761, 1590689905)
r122 = g0(490733921, 1590689905)
r123 = g0(513802529, 1590689905)
r124 = g3(r59, r62)
r125 = g0(633341761, 325058689)
r126 = g0(490733921, 325058689)
r127 = g0(513802529, 325058689)
r128 = g5(r19)
r129 = g738(434112790, 1939865745, 325058689, r65, g18(434112786, 1939865745, 325058689), r65, g16(434112786, 1939865745, 325058689), r69, g22(434112786, 1939865745, 325058689), r69, g20(434112786, 1939865745, 325058689), g24(434112786, 1939865745, 325058689), g13(1611665249, 325058689, 1026556305, 1939865745), g1148(g281(r125, 532677985, 1939865745), g281(r126, 633341761, 1939865745), g281(r127, 1052777137, 1939865745), r128, g8(434112786, 1939865745, 325058689), g12(1939865745, 325058689, 586154802), g12(1939865745, 325058689, 639631890), g26(325058689, 674234418, 1939865745)))
r130 = g0(633341761, 1598030033)
r131 = g738(434112790, 1598030033, 325058689, r65, g27(434112786, 1598030033, 325058689), r65, g28(434112786, 1598030033, 325058689), r69, g29(434112786, 1598030033, 325058689), r69, g30(434112786, 1598030033, 325058689), g31(434112786, 1598030033, 325058689), g13(1611665249, 325058689, 1026556305, 1598030033), g1148(g281(r125, 532677985, 1598030033), g253(r126, r130), g253(r127, r107), r128, g8(434112786, 1598030033, 325058689), g12(1598030033, 325058689, 586154802), g12(1598030033, 325058689, 639631890), g26(325058689, 674234418, 1598030033)))
r132 = g0(532677985, 1590689905)
r133 = g0(513802529, 347078801)
r134 = g643(g14(434112790, 347078801, 1949302881), r65, g15(434112786, 347078801, 1949302881), r65, g17(434112786, 347078801, 1949302881), r69, g19(434112786, 347078801, 1949302881), r69, g21(434112786, 347078801, 1949302881), g23(434112786, 347078801, 1949302881), g13(1611665249, 347078801, 1026556305, 1949302881), g499(g370(633341761, 347078801, 532677985, 1949302881), g370(490733921, 347078801, 633341761, 1949302881), g281(r133, 1052777137, 1949302881), g246(r128, g14(434112786, 347078801, 1949302881), g25(347078801, 1949302881, 586154802)), g25(347078801, 1949302881, 639631890)))
r135 = g0(12584225, 298844561)
r136 = g3(r6, r135)
r137 = g0(532677985, 12584225)
r138 = g3(r6, r137)
r139 = g1274(r6, 586154802, 246415425, 12584225)
r140 = g1274(r6, 639631890, 325058689, 12584225)
r141 = g0(98568229, 98568225)
r142 = g0(98568229, 12584225)
r143 = g6(g538(r7, r7, r141, r7, r8, r142), g550(r8, r7, 12584229, 98568225, g3(r8, r8), r53))
r144 = g303(98568233, 98568233, r0)
r145 = g326(r7, r144, r8, r55)
r146 = g255(r32, r0)
r147 = g246(r145, r146, r0)
r148 = g5(r20)
r149 = g14(434112786, 246415425, 630194225)
r150 = g8(586154802, 1955594433, 246415425)
r151 = g1149(g12(1968177553, 1994391761, 434112786), r148, r59, r149, r136, r149, r59, r150)
r152 = g5(r21)
r153 = g3(r6, g33(639631890, 2008023137, 12584225))
r154 = g532(g14(434112786, 325058689, 2014314609), r152, r59, r149, r105, r59, r153)
r155 = g5(r22)
r156 = g3(r155, r0)
r157 = g260(r7, 98568225, 532677985, r8, r137)
r158 = g8(1282, 485490769, 485490769)
r159 = g436(g8(1282, 1949302881, 2021654577), g14(1282, 1949302881, 2021654577), r156, r157, g6(r158, r158))
r160 = g300(r0, r23, r0)
r161 = g3(r148, r0)
r162 = g8(434112786, 246415425, 286261313)
r163 = g1274(r6, 586154802, 286261313, 12584225)
r164 = g436(g8(434112786, 325058689, 2014314609), r161, g253(r136, r162), r59, r163)
r165 = g14(639631890, 1598030033, 2024800289)
r166 = g532(g14(434112786, 1968177553, 2026897489), r152, r59, r162, r105, r59, r165)
r167 = g6(r156, r105)
r168 = g6(r0, r167)
r169 = g5(r168)
r170 = g6(r105, r105)
r171 = g248(r0, r161, r170)
r172 = g259(r169, r171)
r173 = g3(r152, r0)
r174 = g248(r0, r173, r170)
r175 = g5(r23)
r176 = g300(r105, r175, r0)
r177 = g919(r174, r169, r176)
r178 = g386(r151, r154, r159, r151, g248(r154, r159, r160), g807(r164, r166, r172), r177)
r179 = g248(r174, r168, r160)
r180 = g482(r164, r166, r168, r171, r179, g5(r151), g5(r154), g5(r159), g5(r151), g807(r154, r159, r176))
r181 = g0(633341761, 485490769)
r182 = g0(2032140481, 485490769)
r183 = g0(633341761, 2044723281)
r184 = g667(1869612081, 485490769, 1026556305, 2044723281, r181, 250610177, 2044723281, r182, 754978705, 2044723281, g417(485490769, 2049966145, r183))
r185 = g0(633341761, 246415425)
r186 = g359(1869612081, 2044723281, 1026556305, 246415425, g253(r27, r183), r105, g281(r185, 2044723281, 2049966145))
r187 = g0(12584225, 250610177)
r188 = g260(r7, 98568225, 250610177, r8, r187)
r189 = g0(2054162453, 12584225)
r190 = g260(r7, 2054162453, 98568225, r8, r189)
r191 = (-103.33408)
r192 = g253(r64, r6)
r193 = g34(12584225, 12584225)
r194 = g0(2189428865, 2189428865)
r195 = (0.000000000000000001)
r196 = g35(12584225)
r197 = g253(r68, r6)
r198 = g36(12584225, 12584225)
r199 = g0(2332033697, 2332033697)
r200 = g37(12584225)
r201 = g253(r191, r6)
r202 = g0(12584229, 12584229)
r203 = g248(g326(r6, r55, r192, g454(r193, r114, g38(2189428865, 12584225), r194, r195, r196, r196, r0)), g326(r197, g868(r198, r114, 12584225, 2332033697, r199, r195, r200, r200, r0), r201, r0), g424(g768(r24, r202, g247(r6, r192, r192, r6), 12584229, 2189428865), g478(r6, r197, r197, r6, g0(12584229, 2332033697), r6, r201, r201, r6, r53, g3(r192, r192), r194), g344(r192, r197, r197, r192, 2189428865, 2332033697, r192, r201, r201, r192, 2189428865, 12584225), g1069(r197, r197, r199, r197, r201, r201, r197, g0(12584225, 2332033697), r201, r201, r2), r0))
r204 = (-41.35589)
r205 = g296(r55, r202, r0)
r206 = g253(r64, r7)
r207 = g34(98568225, 98568225)
r208 = g0(2376075057, 2376075057)
r209 = g35(98568225)
r210 = g7(r114)
r211 = g739(r193, r195, r196, r196)
r212 = g253(r68, r7)
r213 = g36(98568225, 98568225)
r214 = g0(2496661761, 2496661761)
r215 = g37(98568225)
r216 = g739(r198, r195, r200, r200)
r217 = g253(r204, r7)
r218 = g253(r204, r8)
r219 = g40(2647654417, 2647654417)
r220 = g0(98568229, 98568229)
r221 = g296(g251(g326(r7, r144, r8, r205), g326(r206, g451(r207, r114, 98568225, 2376075057, r208, r195, r209, r209, r210, r195, r209, 2376075057, r0), g253(r64, r8), r211), g326(r212, g496(r213, r114, 2496661761, 98568225, r214, r195, r215, r215, r210, r195, g37(2496661761), 98568225, r0), g253(r68, r8), r216), g326(r217, r0, r218, g594(r2, r114, 12584225, 2647654417, r219, r0))), g285(g1260(r7, r7, r220, g247(r7, r206, r206, r7), 98568229, 2376075057, g247(r7, r212, r212, r7), 98568229, 2496661761), g288(r7, r217, r217, r7, r141, r7, r218, r218, r7, g45(98568229, 2647654417)), g360(r206, r206, r208, r206, r212, r212, r206, g0(2496661761, 2376075057)), g335(r206, r217, r217, r206, 98568225, 2376075057, g247(r206, r218, r218, r206), g45(2376075057, 2647654417)), g360(r212, r212, r214, r212, r217, r217, r212, g0(2496661761, 98568225)), g1011(r212, r218, r218, r212, g45(2496661761, 2647654417), r217, r217, r4), g1011(r217, r218, r218, r217, g45(98568225, 2647654417), r218, r218, r219)), r0)
r222 = g538(r7, r6, r142, r8, r6, r53)
r223 = g246(r145, r56, r0)
r224 = (6.18)
r225 = g46(12584225, 193, 12584225, 193)
r226 = g47(12584225, 193, 12584225)
r227 = g255(g250(r24, r225, g644(r6, r224, r6, g249(r224, r6, r6)), r226, g640(r224, r6, r224, r6), r2), r0)
r228 = (0.667)
r229 = g46(98568225, 193, 98568225, 193)
r230 = g3(r228, r7)
r231 = g3(r228, r8)
r232 = g424(g360(r7, r7, r229, r7, r8, r8, r7, g46(98568225, 193, 12584225, 193)), g247(g356(r7, r230, r230, r7), g47(98568225, 193, 98568225), g1076(r7, r231, r8, r230, r230, r8, r231, r7), g47(12584225, 193, 98568225)), g318(r8, r8, r225, g356(r8, r231, r231, r8), r226), g1069(r230, r230, r4, r230, r231, r231, r230, r3, r231, r231, r2), r0)
r233 = g48(2648703297, 2648703297, 2648703297, 2648703297)
r234 = g3(r114, g49(2648703297, 2648703297, 677384786))
r235 = g50(677384786, 677384786)
r236 = g51(677384786, 677384786)
r237 = g52(2648703297, 2648703297)
r238 = g572(r210, r195, r237, g53(677384786))
r239 = g0(633341765, 633341761)
r240 = g303(633341769, 633341769, r0)
r241 = g0(633341761, 633341761)
r242 = g255(r241, r0)
r243 = g412(r68, r239, r240, r242, r0)
r244 = g0(633341761, 2648703297)
r245 = g0(2648703297, 2648703297)
r246 = g262(r241, r114, r244, r245, r0)
r247 = g659(r68, r239, g400(633341765, 2648703297), g400(633341761, 2648703301), g0(2648703301, 2648703297), g1077(r240, 2648703305, 2648703305, r0), r246, r0)
r248 = g300(g247(r243, r246, r243, r246), r247, r246)
r249 = g6(g1150(r233, g6(r234, r234), r235, r112, r236, r235, g435(r195, r237, r237, r238, r238), r0), r248)
r250 = g410(1290, 1290, r0)
r251 = g7(r65)
r252 = g50(984617554, 984617554)
r253 = g54(1282)
r254 = g7(r112)
r255 = g55(1282)
r256 = g54(984617554)
r257 = g56(1282)
r258 = g57(1282)
r259 = g3(r251, g1150(g58(1282, 1282), g247(r112, g59(1282, 1282), r114, g60(984617554, 1282)), g61(1282, 1282), r114, g62(984617554, 1282), r252, g731(r195, r253, r253, r254, g252(r195, r255, r253), r210, g252(r195, r256, r257)), g316(r195, r255, r255, r210, r195, r256, r258, r0)))
r260 = g7(r69)
r261 = g63(1282, 1282)
r262 = g3(r112, g64(1282, 1282))
r263 = g65(1282, 1282)
r264 = g50(1291847186, 1291847186)
r265 = g66(1282)
r266 = g67(1282)
r267 = g572(r254, r195, r266, r265)
r268 = g3(r260, g1150(r261, g300(r262, r114, g68(1291847186, 1282)), r263, r114, leaf(2, 1, 1, 1291847186, 4, 16, 0, 1282, 1, 16, 0), r264, g435(r195, r265, r265, r267, r0), g266(r195, r266, r266, r0)))
r269 = g5(r5)
r270 = g6(r269, r269)
r271 = g5(g69(1393559058, 1282))
r272 = g5(r269)
r273 = g50(1393559058, 1393559058)
r274 = g51(1393559058, 1393559058)
r275 = g651(g70(1282, 1282), g71(1282, 1282), g3(r270, g72(1393559058, 1282)), r271, r271, r272, r273, r272, r274)
r276 = g73(1282)
r277 = g6(g420(r195, r276, r276, r195, r276, g74(1282), r0), r0)
r278 = g0(333447377, 333447377)
r279 = g267(r241, r114, 633341761, 333447377, r278, r0)
r280 = g0(298844561, 298844561)
r281 = g255(r280, r0)
r282 = g265(r249, g273(r250, r250, r259, r259, r268), g808(r268, g1078(r275, r275, r277, r277), r279, r281, r0, r279, r281, r0, g476(r74, r0)))
r283 = g410(1495275146, 1495275146, r0)
r284 = g347(r112, 677384786, 1286)
r285 = g51(677384786, 1286)
r286 = g3(r112, r65)
r287 = g371(r65, 677384786, 984617554)
r288 = g246(r286, g50(677384786, 984617554), r287)
r289 = g3(r112, r69)
r290 = g371(r69, 677384786, 1291847186)
r291 = g293(r289, g50(677384786, 1291847186), r290, g347(r112, 677384786, 1393559058))
r292 = g51(677384786, 1393559058)
r293 = g901(r270, 298844561, 333447377, 677384786)
r294 = g444(298844561, 333447377, 677384786)
r295 = g3(r112, r74)
r296 = g347(r295, 677384786, 1282)
r297 = g371(r74, 677384786, 1282)
r298 = g312(1495275142, 677384786)
r299 = g6(r285, g50(1286, 1286))
r300 = g371(r65, 984617554, 1286)
r301 = g304(g51(1286, 1286), r286, g50(984617554, 1286), r300)
r302 = g371(r69, 1286, 1291847186)
r303 = g51(1286, 1393559058)
r304 = g474(r289, g50(1286, 1291847186), r302, r112, g50(1286, 1393559058), r303)
r305 = g901(r270, 298844561, 333447377, 1286)
r306 = g444(298844561, 333447377, 1286)
r307 = g50(1286, 1282)
r308 = g51(1286, 1282)
r309 = g312(1495275142, 1286)
r310 = g3(r65, r65)
r311 = g247(r65, r69, r69, r65)
r312 = g51(984617554, 1291847186)
r313 = g250(r310, g51(984617554, 984617554), r311, g50(984617554, 1291847186), g3(r65, r69), r312)
r314 = g347(r286, 984617554, 1393559058)
r315 = g371(r65, 984617554, 1393559058)
r316 = g5(r65)
r317 = g300(r316, r269, r65)
r318 = g901(r317, 298844561, 333447377, 984617554)
r319 = g12(298844561, 333447377, 984617554)
r320 = g247(r65, r74, r74, r65)
r321 = g347(r320, 984617554, 1282)
r322 = g51(984617554, 1282)
r323 = g51(1495275142, 984617554)
r324 = g3(r69, r69)
r325 = g247(r324, r264, r324, g51(1291847186, 1291847186))
r326 = g371(r69, 1393559058, 1291847186)
r327 = g5(r69)
r328 = g300(r327, r269, r69)
r329 = g524(r289, g50(1393559058, 1291847186), r326, r328, g25(298844561, 333447377, 1291847186))
r330 = g12(298844561, 333447377, 1291847186)
r331 = g247(r69, r74, r74, r69)
r332 = g347(r331, 1291847186, 1282)
r333 = g51(1291847186, 1282)
r334 = g51(1495275142, 1291847186)
r335 = g804(r273, r274, r270, g25(298844561, 333447377, 1393559058))
r336 = g444(298844561, 333447377, 1393559058)
r337 = g347(r295, 1393559058, 1282)
r338 = g371(r74, 1393559058, 1282)
r339 = g312(1495275142, 1393559058)
r340 = g0(298844561, 333447377)
r341 = g901(g246(r269, r74, g5(r74)), 298844561, 333447377, 1282)
r342 = g12(298844561, 333447377, 1282)
r343 = g253(r112, r269)
r344 = g1252(r272, 1495275142, 298844561, 333447377)
r345 = g278(r297, r74, r308, g3(r74, r65), r322)
r346 = g50(1282, 1282)
r347 = g51(1282, 1282)
r348 = g51(1495275142, 1282)
r349 = g482(r329, g293(r327, r330, r332, g249(r69, r74, r333)), g254(r328, g50(1495275142, 1291847186), r327, r334, r292), g265(r303, r315, r326), g251(r335, g265(r336, r337, r338), g293(r270, g50(1495275142, 1393559058), r339, r294), g702(r306, r269, r65, r319, g1261(r269, r69, r330, r336))), g420(r272, r280, r278, r272, r340, r340, r341), g254(g3(r269, r74), r342, r343, g14(1495275142, 298844561, 333447377), r344), r345, g524(g3(r74, r69), r333, r338, g5(r74), r342), g251(g431(r74, r74, r346, g3(r74, r74), r347, g634(r74, r269, r74), g50(1495275142, 1282)), g293(g5(r74), r348, r298, r309), g254(g3(r269, r65), r323, g3(r269, r69), r334, r339), g421(r344, g249(r269, r74, r348), r272, g50(1495275142, 1495275142), r272, g51(1495275142, 1495275142))))
r350 = g248(g310(g499(r235, r236, r284, r285, r288), r291, g265(r292, r293, r294), g251(r296, g300(r297, r270, g50(1495275142, 677384786)), r298, r299), r301, r304), g273(g1275(r305, r306, r295, r307, g254(r74, r308, r270, g50(1495275142, 1286), r309)), g1275(r287, r300, r310, r252, r313), g270(r314, r315, r318, g293(r316, r319, r321, g249(r65, r74, r322))), g254(r317, g50(1495275142, 984617554), r316, r323, r290), g702(r302, r69, r65, r312, r325)), r349)
r351 = g270(r282, r283, r283, g258(r350, r350, r0))
r352 = g477(g310(g251(r235, r236, r284, r285), r288, r291, g273(r292, r293, r294, r296, r297), r299, r301), g251(r304, g869(r305, r306, r295, r307, r74, r308, r287), g277(r300, r310, r252, r313), g299(r314, r315, r318, r316, r319, r321)), g499(g1261(r65, r74, r322, r290), r302, g249(r69, r65, r312), r325, r329), g397(r327, r330, r332, g293(g3(r69, r74), r333, r292, r303), g248(r315, r326, r335)), g273(g273(r336, r337, r338, r294, r306), g265(g538(r269, r65, r319, r269, r69, r330), r336, g291(r272, r280, r278, r272, r340, r340)), g702(r341, r269, r74, r342, r345), g1261(r74, r69, r333, r338), g996(g5(r74), r342, r74, r74, r346, g3(r74, r74), r347)))
r353 = g330(r282, r352, r352, r0)
r354 = g253(r112, r6)
r355 = g0(325058689, 325058689)
r356 = g267(r25, r354, 12584225, 325058689, r355, r0)
r357 = g255(r355, r0)
r358 = g0(2669675361, 2669675361)
r359 = g0(2726298401, 2726298401)
r360 = g0(2778728305, 2778728305)
r361 = g0(2903509617, 2903509617)
r362 = g0(3078619857, 3078619857)
r363 = g0(3125807457, 3125807457)
r364 = g0(3283091761, 3283091761)
r365 = g0(3303014657, 3303014657)
r366 = g0(3319791921, 3319791921)
r367 = g0(3339714865, 3339714865)
r368 = g1043(r0, r278, r0)
r369 = g0(3359637905, 3359637905)
r370 = g1151(g75(1282, 325058689, 3385854081), g76(1282, 325058689, 3528460161), 3385854081, 3385854081, r112, 3385854081, 3528460161, r114, 3385854081, 3359637905, 3528460161, 3528460161, r114, 3528460161, 3359637905, r369, r0)
r371 = g447(g77(677384786, 325058689, 3654295201), g292(3654295201, 3654295201, r114, 3654295201, 2669675361, r358, r0), g586(g78(677384786, 325058689, 4168096097), 4168096097, 4168096097, r114, 4168096097, 2726298401, r359, r0, g79(1286, 325058689, 4593817153), 4593817153, 4593817153, r114, 4593817153, 2778728305, r360, r0), g421(g80(1286, 325058689, 4967109761), g292(4967109761, 4967109761, r114, 4967109761, 2903509617, r361, r0), r251, g551(g77(984617554, 325058689, 5311046849), 5311046849, 5311046849, r114, 5311046849, 3078619857, r362, r0), r251, g1152(g81(984617554, 325058689, 5927612513), 5927612513, 6739203425, 6739203425, 6739203425, r114, 6739203425, 3125807457, r363, r0)), g254(r260, g551(g83(1291847186, 325058689, 7097812945), 7097812945, 7097812945, r114, 7097812945, 3283091761, r364, r0), r260, g551(g84(1291847186, 325058689, 7228885585), 7228885585, 7228885585, r114, 7228885585, 3303014657, r365, r0), g551(g83(1393559058, 325058689, 7401899425), 7401899425, 7401899425, r114, 7401899425, 3319791921, r366, r0)), g265(g617(g84(1393559058, 325058689, 7496271345), 7496271345, 7496271345, r114, 7496271345, 3339714865, r367, r0, r368, r39, r0), g282(r0, r281, r40, r0), g476(r74, r370)))
r372 = g253(r112, r39)
r373 = g253(r112, r40)
r374 = g265(g809(r358, r112, 2669675361, 2726298401, r112, 2778728305, 2669675361, r112, 2903509617, 2669675361, r286, 2669675361, 3078619857, g295(r286, 3125807457, 2669675361, r289, 2669675361, 3283091761, r289, 2669675361, 3303014657), g295(r112, 2669675361, 3319791921, r112, 2669675361, 3339714865, r372, 2669675361, 333447377), g271(r373, 2669675361, 298844561, r295, 2669675361, 3359637905), g6(r359, g271(r112, 2778728305, 2726298401, r112, 2903509617, 2726298401)), g295(r286, 2726298401, 3078619857, r286, 3125807457, 2726298401, r289, 2726298401, 3283091761), g295(r289, 2726298401, 3303014657, r112, 2726298401, 3319791921, r112, 2726298401, 3339714865)), g1000(g271(r372, 2726298401, 333447377, r373, 2726298401, 298844561), g844(r295, 2726298401, 3359637905, r360, r112, 2903509617, 2778728305), r286, 2778728305, 3078619857, r286, 3125807457, 2778728305, r289, 2778728305, 3283091761, r289, 2778728305, 3303014657, r112, 2778728305, 3319791921, r112, 2778728305, 3339714865), g499(g295(r372, 2778728305, 333447377, r373, 2778728305, 298844561, r295, 2778728305, 3359637905), r361, g271(r286, 2903509617, 3078619857, r286, 2903509617, 3125807457), g295(r289, 2903509617, 3283091761, r289, 2903509617, 3303014657, r112, 2903509617, 3319791921), g295(r112, 2903509617, 3339714865, r372, 2903509617, 333447377, r373, 2903509617, 298844561)))
r375 = g3(r112, r310)
r376 = g356(r65, r39, r39, r65)
r377 = g356(r65, r40, r40, r65)
r378 = g3(r112, r324)
r379 = g356(r69, r39, r39, r69)
r380 = g356(r69, r40, r40, r69)
r381 = g386(g260(r295, 2903509617, 3359637905, r310, r362), g295(r375, 3125807457, 3078619857, r311, 3078619857, 3283091761, r311, 3078619857, 3303014657), g295(r286, 3078619857, 3319791921, r286, 3078619857, 3339714865, r376, 3078619857, 333447377), g483(r377, 3078619857, 298844561, r320, 3078619857, 3359637905, r310, r363), g618(g295(r311, 3125807457, 3283091761, r311, 3125807457, 3303014657, r286, 3125807457, 3319791921), g295(r286, 3125807457, 3339714865, r376, 3125807457, 333447377, r377, 3125807457, 298844561), g427(r320, 3125807457, 3359637905, r324, r364, r378, 3283091761, 3303014657), r289, 3283091761, 3319791921, r289, 3283091761, 3339714865, r379, 3283091761, 333447377), g979(g271(r380, 298844561, 3283091761, r331, 3359637905, 3283091761), g279(r324, r365, r289, 3319791921, 3303014657, r289, 3339714865, 3303014657), g295(r379, 3303014657, 333447377, r380, 298844561, 3303014657, r331, 3359637905, 3303014657), r366, r112, 3319791921, 3339714865, r372, 3319791921, 333447377), g1114(r373, 298844561, 3319791921, r295, 3359637905, 3319791921, r367, g295(r372, 3339714865, 333447377, r373, 298844561, 3339714865, r295, 3359637905, 3339714865), g1253(r39, r39, r278, g247(r39, r40, r40, r39), r340, g356(r39, r74, r74, r39), 3359637905, 333447377), g1262(g3(r40, r40), r280, g356(r40, r74, r74, r40), 298844561, 3359637905, r74, r74, r369)))
r382 = g557(r356, r353, r282, r357, r371, r374, r381, r0)
r383 = g0(12584225, 356515889)
r384 = g0(356515889, 356515889)
r385 = g262(r25, r354, r383, r384, r0)
r386 = g0(12584225, 246415425)
r387 = g0(246415425, 246415425)
r388 = g262(r25, r354, r386, r387, r0)
r389 = g255(r387, r0)
r390 = g255(r384, r0)
r391 = g0(1026556305, 1026556305)
r392 = g267(r241, r114, 633341761, 1026556305, r391, r0)
r393 = g433(r392, r242, r392, r391, r0, r0)
r394 = g1079(g357(g8(1286, 246415425, 356515889), g14(1286, 246415425, 356515889), g250(r65, g6(g18(1282, 246415425, 356515889), g17(1282, 246415425, 356515889)), r65, g6(g16(1282, 246415425, 356515889), g15(1282, 246415425, 356515889)), r69, g6(g22(1282, 246415425, 356515889), g21(1282, 246415425, 356515889))), g918(r69, g20(1282, 246415425, 356515889), g19(1282, 246415425, 356515889), g248(g24(1282, 246415425, 356515889), g23(1282, 246415425, 356515889), g85(1026556305, 246415425, 1026556305, 356515889))), g804(g253(r185, r43), g370(298844561, 246415425, 633341761, 356515889), r74, g6(g8(1282, 246415425, 356515889), g14(1282, 246415425, 356515889)))), r385, r382, r388, r382, r353, r385, g290(g266(r250, r389, r390, r0), g266(r250, r389, r390, r0), r0, g270(r0, r0, g266(r393, g334(r68, 356515893, 356515889, 356515897, 356515897, r0, r390, r0), r389, r0), r0)))
r395 = g253(r112, r7)
r396 = g253(r112, r8)
r397 = g0(347078801, 347078801)
r398 = g601(r29, r30, r395, 98568225, 347078801, r31, r396, 12584225, 347078801, r397, r0)
r399 = g255(r397, r0)
r400 = g0(7595884625, 7595884625)
r401 = g0(7601127521, 7601127521)
r402 = g0(7607419201, 7607419201)
r403 = g0(7628390673, 7628390673)
r404 = g0(7646216273, 7646216273)
r405 = g0(7651459361, 7651459361)
r406 = g0(7670333521, 7670333521)
r407 = g447(g86(677384786, 347078801, 7675577345), g292(7675577345, 7675577345, r114, 7675577345, 7595884625, r400, r0), g586(g87(677384786, 347078801, 7742686209), 7742686209, 7742686209, r114, 7742686209, 7601127521, r401, r0, g88(1286, 347078801, 7809796353), 7809796353, 7809796353, r114, 7809796353, 7607419201, r402, r0), g421(g89(1286, 347078801, 7960790785), g292(7960790785, 7960790785, r114, 7960790785, 7628390673, r403, r0), r251, g551(g86(984617554, 347078801, 8078230785), 8078230785, 8078230785, r114, 8078230785, 7646216273, r404, r0), r251, g551(g87(984617554, 347078801, 8162118913), 8162118913, 8162118913, r114, 8162118913, 7651459361, r405, r0)), g254(r260, g83(1291847186, 347078801, 8380219473), r260, g84(1291847186, 347078801, 8385462353), g83(1393559058, 347078801, 8390705233)), g251(g84(1393559058, 347078801, 8395948113), g300(r368, g7(r41), r0), g282(r0, r281, r42, r0), g476(r74, g1151(g75(1282, 347078801, 8401191233), g76(1282, 347078801, 8422162753), 8401191233, 8401191233, r112, 8401191233, 8422162753, r114, 8401191233, 7670333521, 8422162753, 8422162753, r114, 8422162753, 7670333521, r406, r0))))
# Left out here: 9 repetitive lines.

def r417(x: Nat, y: Nat, z: Nat, w: Nat) -> Real: return (g90((g90(r353, (g90(r382, r394) if pick(3, x, y, z, w) == 0 else r382)) if pick(0, x, y, z, w) == 0 else r353), r416) if pick(0, x, y, z, w) == 1 else (g90(r353, (g90(r382, r394) if pick(3, x, y, z, w) == 0 else r382)) if pick(0, x, y, z, w) == 0 else r353))
def r418(x: Nat, y: Nat, z: Nat, w: Nat) -> Real: return (g90((g90(r417(x, y, z, w), r382) if pick(3, x, y, z, w) == 0 else r417(x, y, z, w)), r416) if pick(3, x, y, z, w) == 1 else (g90(r417(x, y, z, w), r382) if pick(3, x, y, z, w) == 0 else r417(x, y, z, w)))
r419 = g0(754978705, 754978705)
r420 = g255(r419, r0)
r421 = g396(r6, r61, r0)
r422 = g255(g845(r419, g385(r112, r62, r7), r60, g385(r112, r62, r8), r61, g640(r62, r7, r62, r7), r4, g291(g3(r62, r7), r62, r8, g3(r62, r8), r62, r7), r3, g640(r62, r8, r62, r8), r2), r0)
r423 = g7(r62)
def r424(x: Nat, y: Nat, z: Nat, w: Nat) -> Real: return g1080((g90(r420, r421) if pick(1, x, y, z, w) == 0 else r420), r422, r423, (r5 if pick(1, x, y, z, w) == 1 else r0))
r425 = g0(1052777137, 1052777137)
r426 = g255(r425, r0)
r427 = g263(r78, r0)
r428 = g260(r7, 1052777137, 98568225, r8, r77)
r429 = g263(r428, r0)
def r430(x: Nat, y: Nat, z: Nat, w: Nat) -> Real: return (g90((g90(r426, r427) if pick(2, x, y, z, w) == 0 else r426), r429) if pick(2, x, y, z, w) == 1 else (g90(r426, r427) if pick(2, x, y, z, w) == 0 else r426))
r431 = g0(8443136177, 8443136177)
r432 = g35(633341761)
r433 = g0(8588886577, 8588886577)
r434 = g37(633341761)
r435 = g6(r0, r0)
r436 = g5(r11)
r437 = g273(r240, g247(r251, g492(633341761, 633341761, r114, 8443136177, 633341761, r431, r195, r432, r432, r210, r195, 8443136177, 633341761, r0), r260, g920(633341761, 633341761, r114, 633341761, 8588886577, r433, r195, r434, r434, r0)), r435, r0, g476(r436, r0))
r438 = g0(633341761, 298844561)
r439 = g0(513802529, 513802529)
r440 = g0(633341761, 513802529)
r441 = g0(2032140481, 2032140481)
r442 = g0(633341761, 2032140481)
r443 = g290(g251(g0(633341765, 633341765), g271(r286, 633341765, 8443136177, r289, 633341765, 8588886577), g271(r112, 633341765, 298844561, r112, 633341765, 513802529), g260(r112, 633341765, 2032140481, g3(r112, r436), r239)), g265(g279(r310, r431, r311, 8443136177, 8588886577, r286, 8443136177, 298844561), g271(r286, 8443136177, 513802529, r286, 8443136177, 2032140481), g335(r65, r436, r436, r65, 8443136177, 633341761, r324, r433)), g393(r289, 8588886577, 298844561, r289, 8588886577, 513802529, r289, 8588886577, 2032140481, g462(g247(r69, r436, r436, r69), 633341761, 8588886577, r280), g271(r112, 298844561, 513802529, r112, 298844561, 2032140481), g773(g3(r112, r436), r438, r439, r112, 513802529, 2032140481), g1261(r112, r436, r440, r441), g538(r112, r436, r442, r436, r436, r241)), r0)
r444 = g6(r437, g1(r443))
r445 = g0(633341765, 12584225)
r446 = g0(8443136177, 12584225)
r447 = g0(12584225, 8588886577)
r448 = g0(12584225, 513802529)
r449 = g0(12584225, 2032140481)
r450 = g323(g6(g272(r6, r445, r65, r6, r446, r69, r6, r447), g608(r136, r6, r448, r6, r449, r436, r59)), r437, r56, r0)
r451 = g260(r7, 98568225, 298844561, r8, r135)
r452 = g260(r7, 98568225, 513802529, r8, r448)
r453 = g260(r7, 98568225, 2032140481, r8, r449)
r454 = g333(r7, 98568225, 633341761)
r455 = g323(g1081(g260(r7, 633341765, 98568225, r8, r445), r65, g260(r7, 8443136177, 98568225, r8, r446), r69, g260(r7, 98568225, 8588886577, r8, r447), g695(r451, r452, r453, r436, g300(r454, r8, r58))), r437, r146, r0)
def r456(x: Nat, y: Nat, z: Nat, w: Nat) -> Real: return (g90((g90(r444, r450) if pick(0, x, y, z, w) == 0 else r444), r455) if pick(0, x, y, z, w) == 1 else (g90(r444, r450) if pick(0, x, y, z, w) == 0 else r444))
r457 = g263(g300(r454, r8, r58), r0)
r458 = g258(r241, g247(g385(r112, r59, r6), r58, g640(r59, r6, r59, r6), r2), r0)
r459 = g7(r59)
def r460(x: Nat, y: Nat, z: Nat, w: Nat) -> Real: return g1080((g90(r242, r457) if pick(3, x, y, z, w) == 1 else r242), r458, r459, (r5 if pick(3, x, y, z, w) == 0 else r0))
def r461(x: Nat, y: Nat, z: Nat, w: Nat) -> Real: return g3(r456(x, y, z, w), r460(x, y, z, w))
def r462(x: Nat, y: Nat, z: Nat, w: Nat) -> Real: return g3(r461(x, y, z, w), r424(x, y, z, w))
def r463(x: Nat, y: Nat, z: Nat, w: Nat) -> Real: return (g90((g90(r444, r450) if pick(3, x, y, z, w) == 0 else r444), r455) if pick(3, x, y, z, w) == 1 else (g90(r444, r450) if pick(3, x, y, z, w) == 0 else r444))
def r464(x: Nat, y: Nat, z: Nat, w: Nat) -> Real: return (r5 if pick(0, x, y, z, w) == 0 else r0)
def r465(x: Nat, y: Nat, z: Nat, w: Nat) -> Real: return g1080((g90(r242, r457) if pick(0, x, y, z, w) == 1 else r242), r458, r459, r464(x, y, z, w))
def r466(x: Nat, y: Nat, z: Nat, w: Nat) -> Real: return g3(r465(x, y, z, w), r424(x, y, z, w))
def r467(x: Nat, y: Nat, z: Nat, w: Nat) -> Real: return g572(r254, r463(x, y, z, w), r466(x, y, z, w), r430(x, y, z, w))
r468 = g91(434112786, 622854257, 434112786, 622854257)
r469 = g249(r112, r148, g92(434112786, 622854257, 434112786, 622854257))
r470 = g3(r114, g92(434112786, 622854257, 434112786, 8625586257))
r471 = g3(r114, g92(434112786, 8630829121, 586154802, 622854257))
r472 = g50(434112786, 434112786)
r473 = g0(622854257, 622854257)
r474 = g980(g253(r112, r148), r472, 622854257, 8625586257)
r475 = g50(434112786, 586154802)
r476 = g0(622854257, 8630829121)
r477 = g0(8625586257, 8625586257)
r478 = g980(r112, r475, 8625586257, 8630829121)
r479 = g50(586154802, 586154802)
r480 = g0(8630829121, 8630829121)
r481 = g93(6835, 6835)
r482 = g94(434112786, 622854257)
r483 = g1082(g3(r112, r148), r195, r482, g95(434112786, 622854257))
r484 = g572(r210, r195, r482, g95(434112786, 8625586257))
r485 = g94(434112786, 8630829121)
r486 = g572(r210, r195, r485, g95(586154802, 622854257))
r487 = g50(434112790, 434112786)
r488 = g410(434112794, 434112794, r0)
r489 = g255(r472, r0)
r490 = g412(r68, r487, r488, r489, r0)
r491 = g0(633341761, 622854257)
r492 = g262(r241, r114, r491, r473, r0)
r493 = g7(r148)
r494 = g267(r280, r114, 298844561, 8625586257, r477, r0)
r495 = g0(633341761, 8630829121)
r496 = g262(r241, r114, r495, r480, r0)
r497 = g255(r479, r0)
r498 = g1195(r490, r492, r493, g246(r492, r489, r0), g246(r494, r489, r0), r496, r497, r0)
r499 = g6(g258(g270(r468, r469, r470, g277(r471, r114, g96(434112786, 622854257, 6835), g266(g3(r148, r148), r472, r473, r474))), g657(g269(g253(r112, r148), r475, r476, g253(r112, r148), g97(434112786, 622854257, 6835)), g246(r472, r477, r478), r112, g97(434112786, 8625586257, 6835), r479, r480, r112, g98(6835, 586154802, 8630829121), r481), g315(r195, r482, r482, g6(r483, r484), g277(r486, r210, g252(r195, r482, g99(6835)), r0), r0)), r498)
r500 = g100(434112786, 622854257, 434112786, 622854257)
r501 = g249(r112, r152, g101(434112786, 622854257, 434112786, 622854257))
r502 = g3(r114, g101(434112786, 622854257, 434112786, 8635023393))
r503 = g3(r114, g101(434112786, 8630829121, 639631890, 622854257))
r504 = g980(g253(r112, r152), r472, 622854257, 8635023393)
r505 = g50(434112786, 639631890)
r506 = g0(8635023393, 8635023393)
r507 = g980(r112, r505, 8630829121, 8635023393)
r508 = g50(639631890, 639631890)
r509 = g93(447747811, 447747811)
r510 = g102(434112786, 622854257)
r511 = g1082(g3(r112, r152), r195, r510, g103(434112786, 622854257))
r512 = g572(r210, r195, r510, g103(434112786, 8635023393))
r513 = g102(434112786, 8630829121)
r514 = g572(r210, r195, r513, g103(639631890, 622854257))
r515 = g7(r152)
r516 = g255(r508, r0)
r517 = g1195(r490, r492, r515, g246(r492, r489, r0), g1196(r439, r114, 513802529, 8635023393, r506, r0, r489, r0), r496, r516, r0)
r518 = g6(g258(g270(r500, r501, r502, g277(r503, r114, g104(434112786, 622854257, 447747811), g266(g3(r152, r152), r472, r473, r504))), g657(g269(g253(r112, r152), r505, r476, g253(r112, r152), g105(434112786, 622854257, 447747811)), g246(r472, r506, r507), r112, g106(447747811, 434112786, 8635023393), r508, r480, r112, g106(447747811, 639631890, 8630829121), r509), g315(r195, r510, r510, g6(r511, r512), g277(r514, r210, g252(r195, r510, g99(447747811)), r0), r0)), r517)
r519 = g91(1872757394, 8637121025, 1872757394, 8637121025)
r520 = g3(r112, g107(1872757394, 8637121025, 1872757394, 8637121025))
r521 = g249(r112, r155, g92(1872757394, 8637121025, 1872757394, 8637121025))
r522 = real(4)
r523 = g249(r522, r155, g108(1872757394, 8637121025, 1872757394, 8637121025))
r524 = g5(r522)
r525 = g247(r114, g92(1872757394, 8637121025, 1872757394, 8670675393), r524, g108(1872757394, 8637121025, 1872757394, 8670675393))
r526 = g100(1872757394, 8637121025, 1872757394, 8637121025)
r527 = g249(r112, r155, g101(1872757394, 8637121025, 1872757394, 8637121025))
r528 = g3(r114, g101(1872757394, 8637121025, 1872757394, 8670675393))
r529 = g50(1872757394, 1872757394)
r530 = g0(8637121025, 8637121025)
r531 = g640(r155, r155, r529, r530)
r532 = g51(1872757394, 1872757394)
r533 = g0(8637121025, 8670675393)
r534 = g291(g253(r112, r155), r529, r533, g253(r522, r155), r532, r533)
r535 = g284(r531, g253(r112, r155), r529, r533)
r536 = g0(8670675393, 8670675393)
r537 = g93(831525459, 831525459)
r538 = g94(1872757394, 8637121025)
r539 = g102(1872757394, 8637121025)
r540 = g572(r254, r195, r539, r538)
r541 = g95(1872757394, 8637121025)
r542 = g1082(g3(r112, r155), r195, r538, r541)
r543 = g1082(g3(r522, r155), r195, r539, r541)
r544 = g95(1872757394, 8670675393)
r545 = g7(r524)
r546 = g1001(r210, r195, r538, r544, r545, r195, r539, r544)
r547 = g99(831525459)
r548 = g1082(g3(r112, r155), r195, r539, g103(1872757394, 8637121025))
r549 = g572(r210, r195, r539, g103(1872757394, 8670675393))
r550 = g0(1052777141, 1052777137)
r551 = g303(1052777145, 1052777145, r0)
r552 = g412(r68, r550, r551, r426, r0)
r553 = g312(1282, 1872757394)
r554 = g824(r346, r347, r270, 1282, 1872757394, r553, r553, r272, r529, r272, r532)
r555 = g258(r554, r554, r0)
r556 = g50(1872757398, 1872757394)
r557 = g51(1872757398, 1872757394)
r558 = g410(1872757402, 1872757402, r0)
r559 = g424(r529, r532, r529, r532, r0)
r560 = g774(r68, r556, r557, r557, r556, r558, r558, r559, r0)
r561 = g267(r425, r114, 1052777137, 8637121025, r530, r0)
r562 = g7(r155)
r563 = g0(532677985, 532677985)
r564 = g255(r563, r0)
r565 = g704(g247(r552, r555, r560, r561), r562, g254(r555, r426, r561, r559, r0), r555, r564, g267(r563, r114, 532677985, 8670675393, r536, r0), r559, r0)
r566 = g6(g255(g248(g499(r519, r520, r521, r523, r525), g628(g293(r114, g96(1872757394, 8637121025, 831525459), r526, r527), r528, r114, g104(1872757394, 8637121025, 831525459), r531), g902(g266(g252(r112, r155, r155), r532, r530, r534), g246(g253(r112, r155), g97(1872757394, 8637121025, 831525459), r535), g261(g253(r112, r155), g105(1872757394, 8637121025, 831525459), r529, r536, r112, r532, r536), g247(r112, g97(1872757394, 8670675393, 831525459), r529, r536), r112, g105(1872757394, 8670675393, 831525459), r537)), g6(g310(g435(r195, r538, r538, r540, r542), r543, r546, g338(r210, g252(r195, r538, r547), r195, r539, r539, r548), r549, g276(r210, r195, r539, r547, r0)), r0)), r565)
# Left out here: 80 repetitive lines.

r647 = g741(g273(g310(r481, r585, r586, r587, r588, r589), g273(r590, g300(r591, r592, r593), g247(r592, r594, r114, g109(6835, 6835)), r595, r596), g310(r597, r598, r599, r600, r601, g3(r602, r603)), g293(r602, r604, r509, r605), g251(r588, r606, r607, r608)), g273(g299(r609, g247(r592, r610, r592, r611), r595, r114, g109(447747811, 447747811), r612), g651(r613, r614, r615, r616, r617, r602, r618, r602, r619), g310(r537, r589, r607, r620, r621, r622), g254(r592, r623, r592, r624, r596), g1277(r612, r114, g111(831525459, 831525459), r625, r626)), g270(r627, r628, r629, g254(r602, r630, r602, r631, r481)), g825(r585, r586, r591, r590, r592, r594, r592, r593, r597), g273(r613, g300(r625, r114, g110(6835, 6835)), r632, r633, r634), g1081(r635, r602, r636, r602, r637, g251(r509, r605, r609, r608)), g686(g254(r592, r611, r592, r610, r598), g265(r614, r626, r632), g293(r114, g111(447747811, 447747811), r638, r639), g437(r640, r602, r641, r602, r642, r537), g387(r622, g300(r621, r592, r624), r592, r623, r599, r615, r627), g651(r633, r638, g3(r114, g110(831525459, 831525459)), r643, r644, r602, r645, r602, r646)))
r648 = g0(8630829121, 8700035137)
r649 = g347(r648, 1922040098, 1915748450)
r650 = g371(r648, 1922040098, 1915748450)
r651 = g3(r114, g118(1915748450, 8700035137, 1915748450, 8700035137))
r652 = leaf(3, 0, 0, 1922040098, 1, 8630829121, 2, 1915748450, 2, 8700035137, 1)
r653 = leaf(3, 0, 0, 1922040098, 1, 8630829121, 2, 1915748450, 6, 8700035137, 0)
r654 = leaf(3, 0, 0, 1922040098, 1, 8630829121, 2, 1915748450, 8, 8700035137, 1)
r655 = leaf(3, 0, 0, 1922040098, 1, 8630829121, 2, 1915748450, 9, 8700035137, 0)
r656 = g5(r592)
r657 = g247(r23, r175, r175, r23)
r658 = g3(r657, g118(1922040098, 8630829121, 1922040098, 8630829121))
r659 = g447(g509(r568, r574, r112, r569, r574, r592, r649), g293(r592, r650, r600, r616), g285(r628, r634, r639, r643, g3(r114, g119(1915748450, 8700035137, 1915748450, 8700035137)), r651, g3(r602, r652)), g248(g250(r602, r653, r568, r574, r592, r650), g293(r592, r649, r601, r617), g651(r629, r635, r640, r644, r651, r114, g120(1915748450, 8700035137, 1915748450, 8700035137), r602, r654)), g902(g272(r602, r655, g3(r23, r23), r480, r579, g252(r112, r23, r23), r480, r580), g250(r656, r603, r656, r618, r656, r630), g250(r656, r636, r656, r641, r656, r645), g247(r656, r652, r656, r654), r657, g119(1922040098, 8630829121, 1922040098, 8630829121), r658), g811(g431(r23, r23, g3(r480, r579), r656, r604, r656, r619), g250(r656, r631, r656, r637, r656, r642), r656, r646, r656, r653, r656, r655, g1277(r658, r657, g120(1922040098, 8630829121, 1922040098, 8630829121), r481, r585)))
r660 = g5(r602)
r661 = g409(g310(r586, r587, r588, r589, r590, r591), g6(g254(r660, r593, r660, r594, r509), g251(r605, r588, r606, r607)), g1275(r608, r609, r660, r610, g293(r660, r611, r537, r589)), g825(r607, r620, r621, r622, r660, r623, r660, r624, r481), g386(r585, g6(r586, r591), r590, g247(r660, r594, r660, r593), g825(r509, r605, r609, r608, r660, r611, r660, r610, r537), g350(r622, g300(r621, r660, r624), r660, r623, r574, r568, g269(r112, r574, r569, r660, r649)), g265(g250(r660, r650, r574, r568, r660, r650), g309(r660, r649, g3(r175, r175), r480, r579), g291(g252(r112, r175, r175), r480, r580, g3(r175, r175), r480, r579))))
r662 = g330(g482(r499, r518, r566, r499, g695(r518, r566, g254(r571, r573, r575, r576, r0), r577, g254(g258(r581, r581, r0), r242, r496, g424(r579, r580, r579, r580, r0), r0)), r499, r518, r566, r499, g695(r518, r566, g433(r575, r582, r571, r574, r0, r0), r583, g254(r496, r582, g258(r581, r581, r0), r584, r0))), r647, g6(r659, r661), r0)
r663 = g6(g258(g273(r468, r469, r470, r471, g640(r148, r148, r472, r473)), g376(r474, g253(r112, r148), r475, r476, g524(r472, r477, r478, r479, r480)), g315(r195, r482, r482, r483, g265(r484, r486, r0), r0)), r498)
r664 = g50(1940918930, 1940918930)
r665 = g981(r385, r663, r499, r390, g121(6835, 356515889, 2252351138), g870(2252351138, 2252351138, r114, 2252351138, 1940918930, r664, r0))
r666 = g0(2024800289, 2024800289)
r667 = g267(r25, r354, 12584225, 2024800289, r666, r0)
r668 = g6(g258(g273(r500, r501, r502, r503, g640(r152, r152, r472, r473)), g376(r504, g253(r112, r152), r505, r476, g524(r472, r506, r507, r508, r480)), g315(r195, r510, r510, r511, g265(r512, r514, r0), r0)), r517)
r669 = g50(2900362482, 2900362482)
r670 = g433(r667, r668, r518, r666, r0, g6(cdist(2, 1, 447747811, 36, 2024800289, 2, 2983204258, 4), g870(2983204258, 2983204258, r114, 2983204258, 2900362482, r669, r0)))
r671 = g6(g1197(g251(r519, r520, r521, r523), r525, g265(r526, r527, r528), g248(r531, g640(r112, g3(r155, r155), r532, r530), r534), r535, g509(r529, r536, r112, r532, r536, r529, r536), g409(g266(r195, r538, r538, r540), g6(r542, r543), r546, g435(r195, r539, r539, r548, r549), r0)), r565)
r672 = g1043(r566, r666, r0)
r673 = g50(3346008258, 3346008258)
r674 = g246(r667, r671, g265(r672, cdist(2, 0, 831525459, 18, 2024800289, 2, 3492809474, 4), g870(3492809474, 3492809474, r114, 3492809474, 3346008258, r673, r0)))
r675 = g50(3677362322, 3677362322)
r676 = g981(r385, r663, r499, r390, g122(6835, 356515889, 4089458210), g870(4089458210, 4089458210, r114, 4089458210, 3677362322, r675, r0))
r677 = g50(4863300946, 4863300946)
r678 = g981(r385, r668, r518, r390, g123(447747811, 356515889, 5220867362), g870(5220867362, 5220867362, r114, 5220867362, 4863300946, r677, r0))
r679 = g124(5709496338, 5709496338)
r680 = g246(r667, r671, g265(r672, cdist(2, 0, 831525459, 36, 2024800289, 2, 5710545570, 4), g262(g50(5710545570, 5710545570), r114, g125(5710545570, 5709496338), r679, r0)))
r681 = g0(8704229569, 8704229569)
r682 = g267(r25, r354, 12584225, 8704229569, r681, r0)
r683 = g126(1282, 8704229569, 8716815265)
r684 = g127(1282, 8704229569, 8911850497)
r685 = g0(8716815265, 8716815265)
r686 = g333(r112, 8911850497, 8716815265)
r687 = g333(r114, 8716815265, 9113174433)
r688 = g0(8911850497, 8911850497)
r689 = g333(r114, 8911850497, 9113174433)
r690 = g0(9113174433, 9113174433)
r691 = g846(r682, r582, r683, r684, g310(r685, r686, r687, r688, r689, r690), r0)
r692 = g296(r691, r690, r0)
r693 = g50(5754587234, 5754587234)
r694 = g981(r385, r668, r518, r390, g128(447747811, 356515889, 5895098370), g870(5895098370, 5895098370, r114, 5895098370, 5754587234, r693, r0))
r695 = g313(r25, r354, 12584225, 9140437201, 9140437201, 9140437201, r0)
r696 = g0(9154069409, 9154069409)
r697 = g418(r695, r489, g129(434112786, 9140437201, 9214895745), 9214895745, 9214895745, r114, 9214895745, 9154069409, r696, r0)
r698 = g296(r697, r696, r0)
r699 = g0(9860808881, 9860808881)
r700 = g267(r25, r354, 12584225, 9860808881, r699, r0)
r701 = g0(9872343969, 9872343969)
r702 = g418(r700, r497, g130(586154802, 9860808881, 9933162993), 9933162993, 9933162993, r114, 9933162993, 9872343969, r701, r0)
r703 = g296(r702, r701, r0)
r704 = g278(g309(r243, r698, r493, r698, r242), r698, r281, r703, r242)
r705 = g50(6163530530, 6163530530)
r706 = g246(r667, r671, g265(r672, cdist(2, 0, 831525459, 24, 2024800289, 2, 6215959426, 4), g870(6215959426, 6215959426, r114, 6215959426, 6163530530, r705, r0)))
r707 = g0(12584225, 490733921)
r708 = g396(r6, r707, r0)
r709 = g371(r112, 1940918930, 2900362482)
r710 = g371(r112, 1940918930, 3346008258)
r711 = g347(r112, 3677362322, 1940918930)
r712 = g371(r112, 4863300946, 1940918930)
r713 = g1216(r112, 1940918930, 5709496338)
r714 = g347(r114, 1940918930, 5754587234)
r715 = g371(r114, 1940918930, 6163530530)
r716 = g371(r114, 1940918930, 5754587234)
r717 = g347(r114, 1940918930, 6163530530)
r718 = g3(r175, r59)
r719 = g3(r112, r718)
r720 = g51(1940918930, 1282)
r721 = g50(1940918930, 1282)
r722 = g347(r112, 3346008258, 2900362482)
r723 = g371(r112, 3677362322, 2900362482)
r724 = g347(r112, 4863300946, 2900362482)
r725 = g1074(r112, 2900362482, 5709496338)
r726 = g371(r114, 5754587234, 2900362482)
r727 = g347(r114, 2900362482, 6163530530)
r728 = g347(r114, 5754587234, 2900362482)
r729 = g371(r114, 2900362482, 6163530530)
r730 = g50(1282, 2900362482)
r731 = g51(1282, 2900362482)
r732 = g371(r112, 3677362322, 3346008258)
r733 = g347(r112, 4863300946, 3346008258)
r734 = g1074(r112, 3346008258, 5709496338)
r735 = g371(r114, 3346008258, 5754587234)
r736 = g347(r114, 3346008258, 6163530530)
r737 = g347(r114, 3346008258, 5754587234)
r738 = g371(r114, 3346008258, 6163530530)
r739 = g50(3346008258, 1282)
r740 = g51(3346008258, 1282)
r741 = g247(r112, g51(3677362322, 4863300946), r112, g125(3677362322, 5709496338))
r742 = g347(r114, 3677362322, 5754587234)
r743 = g371(r114, 3677362322, 6163530530)
r744 = g371(r114, 3677362322, 5754587234)
r745 = g347(r114, 3677362322, 6163530530)
r746 = g51(3677362322, 1282)
r747 = g50(3677362322, 1282)
r748 = g1074(r112, 4863300946, 5709496338)
r749 = g371(r114, 4863300946, 5754587234)
r750 = g347(r114, 4863300946, 6163530530)
r751 = g347(r114, 4863300946, 5754587234)
r752 = g371(r114, 4863300946, 6163530530)
r753 = g50(4863300946, 1282)
r754 = g51(4863300946, 1282)
r755 = g1216(r114, 5754587234, 5709496338)
r756 = g1074(r114, 6163530530, 5709496338)
r757 = g1074(r114, 5754587234, 5709496338)
r758 = g1216(r114, 6163530530, 5709496338)
r759 = g131(1282, 5709496338)
r760 = g125(1282, 5709496338)
r761 = g371(r112, 5754587234, 6163530530)
r762 = g371(r112, 5754587234, 5754587234)
r763 = g347(r112, 5754587234, 6163530530)
r764 = g51(5754587234, 1282)
r765 = g50(5754587234, 1282)
r766 = g371(r112, 6163530530, 6163530530)
r767 = g50(1282, 6163530530)
r768 = g51(1282, 6163530530)
r769 = g251(g386(r664, r709, r710, r711, g273(r712, r713, r714, r715, r716), g1083(r717, r719, r720, r719, r721, r669, r722), g273(r723, r724, r725, r726, r727)), g1154(g869(r728, r729, r719, r730, r719, r731, r673), g273(r732, r733, r734, r735, r736), g869(r737, r738, r719, r739, r719, r740, r675), r741, r742, r743, r744), g248(g437(r745, r719, r746, r719, r747, r677), g273(r748, r749, r750, r751, r752), g477(g247(r719, r753, r719, r754), g265(r679, r755, r756), r757, r758, g254(r719, r759, r719, r760, r693))), g273(g871(r761, r762, r763, g5(r719), r764, g5(r719), r765), g871(r705, r763, r766, g5(r719), r767, g5(r719), r768), g869(r693, r761, g5(r719), r765, g5(r719), r764, r705), g247(g5(r719), r768, g5(r719), r767), g607(r718, r718, r346, g252(r112, r718, r718), r347, r718, r718, r346)))
r770 = g296(g1155(r665, r670, r674, r676, r678, r680, r692, r573, r577, r692, r242, r694, r704, r706, r704, g1217(r694, r706, r583, r0, r582, r459, r0, r708, r582)), r769, r0)
r771 = g50(6274679314, 6274679314)
r772 = g52(10099884129, 1949302881)
r773 = g327(r68, g6(r54, r57))
r774 = g0(633341761, 10099884129)
r775 = g0(10099884129, 10099884129)
r776 = g262(r241, r114, r774, r775, r0)
r777 = g255(r775, r0)
r778 = g334(r68, 10099884133, 10099884129, 10099884137, 10099884137, r0, r777, r0)
r779 = g0(12584225, 1949302881)
r780 = g0(1949302881, 1949302881)
r781 = g262(r25, r354, r779, r780, r0)
r782 = g278(g619(10099884129, 1949302881, 10099884129, 1949302881, r114, g132(10099884129, 1949302881, 6274679314), r771, r195, r772, r772, r0), r773, r776, r778, r781)
r783 = g458(r0, r696, r114, 9154069409, 10106176193, 10106176193, 10106176193, r0)
r784 = g0(10152312881, 10152312881)
r785 = g8(434112786, 246415425, 356515889)
r786 = g0(10155461505, 10155461505)
r787 = g418(r695, r489, g75(434112786, 9140437201, 10348404481), 10348404481, 10348404481, r114, 10348404481, 10155461505, r786, r0)
r788 = g296(r787, r786, r0)
r789 = g430(r385, r698, r388, r788, r489, r385, r0)
r790 = g0(472907969, 472907969)
r791 = g267(r241, r114, 633341761, 472907969, r790, r0)
r792 = g1115(g280(r697, r243, r56, r782, g255(r696, r0), g635(r783, r771, r0, g81(6274679314, 10106176193, 10868491537), 10868491537, 10868491537, r114, 10868491537, 10152312881, r784, r0)), r493, g263(r785, r789), r242, g282(g246(r388, r703, r0), r242, r139, r791), g263(r785, r789), r281)
r793 = g52(1590689905, 622854257)
r794 = g0(622854261, 622854257)
r795 = g303(622854265, 622854265, r0)
r796 = g255(r473, r0)
r797 = g412(r68, r794, r795, r796, r0)
r798 = g0(12584225, 1590689905)
r799 = g262(r25, r354, r798, r87, r0)
r800 = g0(10953424993, 10953424993)
r801 = g0(10959717105, 10959717105)
r802 = g418(r700, r516, g80(639631890, 9860808881, 11009000577), 11009000577, 11009000577, r114, 11009000577, 10959717105, r801, r0)
r803 = g296(r802, r801, r0)
r804 = g3(r698, r56)
r805 = g255(r439, r0)
r806 = g1115(g280(r787, r243, r56, g278(g619(1590689905, 622854257, 1590689905, 622854257, r114, g24(6309282610, 1590689905, 622854257), g50(6309282610, 6309282610), r195, r793, r793, r0), r773, r492, r797, r799), g255(r786, r0), g575(cdist(1, 54, 6309282610, 4, 10155461505, 1, 11084512737, 0), g133(11084512737, 12122589729), 12122589729, 12122589729, r114, 12122589729, 10953424993, r800, r0)), r515, g263(r785, r789), r242, g282(g246(r356, r803, r0), r242, r140, r791), r804, r805)
r807 = g50(6362761106, 6362761106)
r808 = g52(12292458017, 1939865745)
r809 = g0(1939865745, 1939865745)
r810 = g267(r25, r354, 12584225, 1939865745, r809, r0)
r811 = g464(r68, 1939865749, 1939865745, 1939865753, 1939865753, r0, r809, r0, r0)
r812 = g0(1052777137, 12292458017)
r813 = g0(12292458017, 12292458017)
r814 = g262(r425, r114, r812, r813, r0)
r815 = g278(g453(12292458017, 1939865745, 12292458017, 1939865745, r114, 12292458017, 1939865745, 6362761106, r807, r195, r808, r808, r210, r195, r808, 6362761106, r0), r552, r810, r811, r814)
r816 = g0(12395217553, 12395217553)
r817 = g635(r700, r807, r0, g89(6362761106, 9860808881, 12438213377), 12438213377, 12438213377, r114, 12438213377, 12395217553, r816, r0)
r818 = g312(1282, 6489637682)
r819 = g50(6489637682, 6489637682)
r820 = g51(6489637682, 6489637682)
r821 = g824(r346, r347, r270, 1282, 6489637682, r818, r818, r272, r819, r272, r820)
r822 = g258(r821, r821, r0)
r823 = g0(12756975889, 12756975889)
r824 = g584(g280(r815, r582, r56, r817, r582, g846(r822, g255(r816, r0), g134(6489637682, 12395217553, 12774804865), g135(6489637682, 12395217553, 13001297089), g1007(12774804865, 12774804865, r112, 12774804865, 13001297089, r114, 12774804865, 12756975889, 13001297089, 13001297089, r114, 13001297089, 12756975889, r823), r0)), g282(r0, r692, r138, r691), r562, r427, r692)
r825 = g50(6543116178, 6543116178)
r826 = g52(9154069409, 622854257)
r827 = g464(r68, 9154069413, 9154069409, 9154069417, 9154069417, r0, r696, r0, r0)
r828 = g0(13215203985, 13215203985)
r829 = g871(g813(g524(r243, r697, g453(9154069409, 622854257, 9154069409, 622854257, r114, 9154069409, 622854257, 6543116178, r825, r195, r826, r826, r210, r195, r826, 6543116178, r0), r827, r492), r56, g368(r388, r825, r0, g136(6543116178, 246415425, 13258196817)), 13258196817, 13258196817, r114, 13258196817, 13215203985, r828, r0), g446(r493, r0, r698, r459, r697), g282(r0, r698, r136, r697), r0, r703, r459, r702)
# Left out here: 43 repetitive lines.

r873 = g1155(r852, r860, r872, r852, r860, r872, g6(r867, r871), r573, r577, g6(r867, r871), r242, r829, r839, r846, r792, g1217(r806, r824, r583, r0, r845, r459, r840, r708, r845))
r874 = g3(r148, r59)
r875 = g3(r152, r59)
r876 = g3(r68, g528(r874, r136, r875))
r877 = g0(10155461505, 14738787057)
r878 = g253(r68, r59)
r879 = g0(14738787057, 14922286673)
r880 = g0(14738787057, 16674457425)
r881 = g0(14738787057, 16797140881)
r882 = g0(14738787057, 17289969889)
r883 = g0(14738787057, 13215203985)
r884 = g3(r522, g919(r874, r136, g5(r875)))
r885 = g0(14738787057, 9154069409)
r886 = g3(r522, r59)
r887 = g0(14738787057, 9872343969)
r888 = g0(14738787057, 13584302945)
r889 = g0(14738787057, 10959717105)
r890 = g0(14738787057, 14667481265)
r891 = g1228(r522, r112, r138, r718)
r892 = g0(14738787057, 9113174433)
r893 = g0(14738787057, 10152312881)
r894 = g0(14738787057, 472907969)
r895 = g0(14738787057, 10953424993)
r896 = g0(14738787057, 12756975889)
r897 = g921(g602(g449(r874, r874, r874, r136), r874, r875, r136, r874, r136, r136, r136, r875), r875, r874, r875, r136, r875, r875)
r898 = g337(g602(g253(r874, r59), r136, r59, r59, r874, r59, r136, r59, r875), r875, r59)
r899 = g0(10155461505, 14922286673)
r900 = g538(r522, r897, r786, r522, r898, r899)
r901 = g0(10155461505, 16674457425)
r902 = g1278(g253(r874, r59), r136, r59, r875, r59, r59, r874, r59, r136, r59, r875)
r903 = g0(10155461505, 16797140881)
r904 = g0(10155461505, 17289969889)
r905 = g0(10155461505, 13215203985)
r906 = g0(10155461505, 9154069409)
r907 = g249(r522, g602(g602(g253(r874, r874), r874, r136, r874, r875, r136, r874, r136, r136), r136, r875, r875, r874, r875, r136, r875, r875), r906)
r908 = g3(r112, g1084(r874, r59, r136, r59, r875, r59, r59, r874, r59, r136, r59, r875))
r909 = g0(10155461505, 9872343969)
r910 = g0(10155461505, 13584302945)
r911 = g0(10155461505, 10959717105)
r912 = g0(10155461505, 14667481265)
r913 = g0(10155461505, 9113174433)
r914 = g0(10155461505, 10152312881)
r915 = g0(10155461505, 472907969)
r916 = g0(10155461505, 10953424993)
r917 = g0(10155461505, 12756975889)
r918 = g0(16674457425, 14922286673)
r919 = g0(16797140881, 14922286673)
r920 = g0(14922286673, 17289969889)
r921 = g0(14922286673, 13215203985)
r922 = g251(g318(r112, g753(g1263(g376(g1263(g248(g269(r112, r874, r138, r874, r718), g385(r112, r136, r138), g253(r136, r718)), r112, r875, r138, r875, r718), r112, r138, r874, g385(r112, r138, r136)), r112, r138, r875, r718, r874), r718, r136, r718, r875), r913, r884, r914), g431(r112, g982(g389(g494(g576(g247(r874, r139, r874, r140), r136, r139, r136, r140), r875, r139, r875, r140), r139, r874, r139, r136), r139, r875, r140, r874, r140, r136, r140, r875), r915, r884, r916, r884, r917), g318(r522, r86, r850, r878, r918), g431(r68, r86, r919, r878, r920, r886, r921))
r923 = g3(r112, g1084(r59, r874, r59, r136, r59, r875, r874, r59, r136, r59, r875, r59))
r924 = g0(14922286673, 9154069409)
r925 = g253(r522, r86)
r926 = g0(14922286673, 9872343969)
r927 = g0(14922286673, 13584302945)
r928 = g0(14922286673, 10959717105)
r929 = g0(14922286673, 14667481265)
r930 = g3(r112, g798(g385(r112, r59, r138), r59, r718, g385(r112, r138, r59), r718, r59))
r931 = g0(14922286673, 9113174433)
r932 = g0(14922286673, 10152312881)
r933 = g3(r112, g1076(r59, r139, r59, r140, r139, r59, r140, r59))
# Left out here: 48 repetitive lines.

r982 = g3(r112, g259(g253(r112, r138), r718))
r983 = g0(13215203985, 9113174433)
r984 = g0(13215203985, 10152312881)
r985 = g3(r112, g552(r139, r140))
r986 = g0(13215203985, 472907969)
r987 = g0(13215203985, 10953424993)
r988 = g0(13215203985, 12756975889)
r989 = g0(9154069409, 9872343969)
r990 = g0(9154069409, 13584302945)
r991 = g0(9154069409, 10959717105)
r992 = g0(9154069409, 14667481265)
r993 = g0(9154069409, 9113174433)
r994 = g0(9154069409, 10152312881)
r995 = g0(9154069409, 472907969)
r996 = g247(r974, r994, g1278(g576(g389(g753(g253(r874, r139), r874, r140, r136, r139), r136, r140, r875, r139), r875, r140, r139, r874), r139, r136, r139, r875, r140, r874, r140, r136, r140, r875), r995)
r997 = g0(9154069409, 10953424993)
r998 = g0(9154069409, 12756975889)
r999 = g0(9872343969, 13584302945)
r1000 = g3(r112, r86)
r1001 = g0(9872343969, 10959717105)
r1002 = g0(9872343969, 14667481265)
r1003 = g1263(g269(r112, r59, r138, r59, r718), r112, r138, r59, r718, r59)
r1004 = g0(9872343969, 9113174433)
r1005 = g0(9872343969, 10152312881)
r1006 = g251(g1116(r524, r963, r884, r964, r886, r965, r524, r966, r886, r967, r524, r968, r891, r969, r524, r970, g1072(r522, r139, r140), r971), g922(r524, r972, r524, r973, g278(r828, r974, r975, r977, r978), r112, r979, r977, r980, r112, r981, r982, r983, r112, r984), g1116(r985, r986, r112, r987, r112, r988, r897, r696, r898, r989, r974, r990, r902, r991, r974, r992, g349(g340(g277(g591(g385(r112, r874, r138), r874, r718, r112, r136, r138), r136, r718, g385(r112, r875, r138)), r875, r718, g385(r112, r138, r874)), g252(r112, r138, r136), g385(r112, r138, r875), g253(r718, r874), g3(r718, r136), g253(r718, r875)), r993), g757(r996, g250(r974, r997, r974, r998, r86, r701), r977, r999, r1000, r1001, r977, r1002, r1003, r1004, r977, r1005))
r1007 = g1229(r59, r139, r59, r140, r139, r59, r140, r59)
r1008 = g0(9872343969, 472907969)
r1009 = g0(9872343969, 10953424993)
r1010 = g0(9872343969, 12756975889)
r1011 = g0(13584302945, 10959717105)
r1012 = g0(13584302945, 14667481265)
r1013 = g0(13584302945, 9113174433)
r1014 = g0(13584302945, 10152312881)
r1015 = g0(13584302945, 472907969)
r1016 = g0(13584302945, 10953424993)
r1017 = g0(13584302945, 12756975889)
r1018 = g0(10959717105, 14667481265)
r1019 = g0(10959717105, 9113174433)
r1020 = g0(10959717105, 10152312881)
r1021 = g0(10959717105, 472907969)
r1022 = g0(10959717105, 10953424993)
r1023 = g0(10959717105, 12756975889)
r1024 = g0(9113174433, 14667481265)
r1025 = g0(14667481265, 10152312881)
r1026 = g0(472907969, 14667481265)
r1027 = g0(14667481265, 10953424993)
r1028 = g0(12756975889, 14667481265)
r1029 = g0(9113174433, 10152312881)
r1030 = g284(g291(r112, r138, r139, r112, r138, r140), r112, r139, r138)
r1031 = g0(9113174433, 472907969)
r1032 = g0(9113174433, 10953424993)
r1033 = g0(9113174433, 12756975889)
r1034 = g0(472907969, 10152312881)
r1035 = g0(10953424993, 10152312881)
r1036 = g0(12756975889, 10152312881)
r1037 = g3(g1229(r139, r139, r139, r140, r140, r139, r140, r140), r790)
r1038 = g0(472907969, 10953424993)
r1039 = g0(12756975889, 472907969)
r1040 = g0(12756975889, 10953424993)
r1041 = g273(g922(r1007, r1008, r977, r1009, g246(r977, r1010, r838), r977, r1011, r112, r1012, r982, r1013, r112, r1014, r985, r1015), g350(g247(r112, r1016, r112, r1017), g250(r86, r801, r977, r1018, r1003, r1019), r977, r1020, r1007, r1021, g254(r977, r1022, r977, r1023, r844)), g922(r982, r1024, r112, r1025, g250(r985, r1026, r112, r1027, r112, r1028), g1263(g291(r522, r138, r138, r112, r138, r718), r112, r718, r138, r718, r718), r690, r982, r1029, g300(g494(g277(r1030, r139, r718, g252(r112, r140, r138)), r140, r718, r718, r139), r718, r140), r1031, r982, r1032, r982, r1033), g704(r784, r985, r1034, r112, r1035, r112, r1036, r1037), g1195(r985, r1038, r985, r1039, r800, r112, r1040, r823))
r1042 = g330(r873, r962, g6(r1006, r1041), r0)
def r1043(x: Nat, y: Nat, z: Nat, w: Nat) -> Real: return (g90(r662, (g90((g90(r770, r848) if pick(2, x, y, z, w) == 0 else r770), r1042) if pick(3, x, y, z, w) == 0 else (g90(r770, r848) if pick(2, x, y, z, w) == 0 else r770))) if pick(0, x, y, z, w) == 0 else r662)
r1044 = g0(98568225, 630194225)
r1045 = g0(12584225, 630194225)
r1046 = g0(630194225, 630194225)
r1047 = g403(r29, g300(r30, r395, r1044), r31, r396, r1045, r1046, r0)
r1048 = g255(r1046, r0)
r1049 = g254(r1047, r663, r499, r1048, g121(6835, 630194225, 7177502770))
r1050 = g601(r29, r30, r395, 98568225, 1968177553, r31, r396, 12584225, 1968177553, g0(1968177553, 1968177553), r0)
r1051 = g0(17411605009, 17411605009)
r1052 = g418(r1050, r489, g143(434112786, 1968177553, 17446216897), 17446216897, 17446216897, r114, 17446216897, 17411605009, r1051, r0)
r1053 = g296(r1052, r1051, r0)
r1054 = g0(18062770529, 18062770529)
r1055 = g601(r29, r30, r395, 98568225, 18062770529, r31, r396, 12584225, 18062770529, r1054, r0)
r1056 = g0(18085839201, 18085839201)
r1057 = g595(r1055, r516, g75(639631890, 18062770529, 18108908737), 18108908737, 18108908737, r114, 18108908737, 18085839201, r1056, r0, r1056, r0)
r1058 = g278(g309(r243, r1053, r515, r1053, r242), r1053, r805, r1057, r242)
r1059 = g254(r1047, r671, r566, r1048, g128(831525459, 630194225, 7180648482))
r1060 = g254(r1047, r663, r499, r1048, g122(6835, 630194225, 7182745650))
r1061 = g254(r1047, r668, r518, r1048, g123(447747811, 630194225, 7185891362))
r1062 = g135(1282, 1968177553, 18188600641)
r1063 = g134(1282, 1968177553, 18276680833)
r1064 = g0(18188600641, 18188600641)
r1065 = g333(r112, 18188600641, 18276680833)
r1066 = g333(r114, 18188600641, 18352177281)
r1067 = g0(18276680833, 18276680833)
r1068 = g333(r114, 18276680833, 18352177281)
r1069 = g0(18352177281, 18352177281)
r1070 = g1158(r1050, r582, r1062, r1063, g1197(r1064, r1065, r1066, r1067, r1068, r1069, r0), r1069, r0)
r1071 = g509(r552, r1070, r562, r1070, r426, r1070, r564)
r1072 = g1158(r1050, r582, r1063, r1062, g1197(r1067, r1065, r1068, r1064, r1066, r1069, r0), r1069, r0)
r1073 = g50(7187988690, 7187988690)
r1074 = g981(r1047, r663, r499, r1048, cdist(2, 2, 6835, 36, 630194225, 2, 7201621458, 4), g870(7201621458, 7201621458, r114, 7201621458, 7187988690, r1073, r0))
r1075 = g254(r1047, r668, r518, r1048, g128(447747811, 630194225, 7299137570))
r1076 = g124(7301234706, 7301234706)
r1077 = g981(r1047, r671, r566, r1048, g123(831525459, 630194225, 7302283586), g262(g50(7302283586, 7302283586), r114, g125(7302283586, 7301234706), r1076, r0))
# Left out here: 50 repetitive lines.

r1128 = g1072(r112, g253(r112, r138), r847)
r1129 = g315(r112, r59, r138, g253(r59, r847), g252(r112, r138, r59), g253(r847, r59))
r1130 = g265(g684(g608(r828, r974, r975, r977, r978, r112, r979), r977, r980, r112, r981, g250(r1128, r983, r112, r984, r985, r986), r112, r987, r112, r988, g250(r524, r883, r884, r905, r886, r921), g247(r524, r939, r886, r951), g250(r524, r963, r897, r696, r898, r989)), g251(g247(r974, r990, r902, r991), g247(r974, r992, g921(g376(g277(g340(g277(g385(r112, r874, r138), r874, r847, g252(r112, r136, r138)), r136, r847, g385(r112, r875, r138)), r875, r847, g385(r112, r138, r874)), r112, r138, r136, g385(r112, r138, r875)), r847, r874, r847, r136, r847, r875), r993), r996, g250(r974, r997, r974, r998, r884, r885)), g265(g314(r907, r908, r924, r884, r940, r908, r952, r884, r964), g247(r86, r701, r977, r999), g250(r1000, r1001, r977, r1002, r1129, r1004)))
r1131 = g1228(r522, r112, r138, g5(r847))
r1132 = g1234(r112, g277(g385(r112, r138, r59), r847, r59, g385(r112, r59, r138)), r59, r847)
r1133 = g922(r886, r956, r524, r968, g250(g315(r522, r138, r138, g385(r112, r138, r847), g385(r112, r847, r138), g3(r847, r847)), r690, r1128, r1029, g1015(g591(r1030, r139, r847, r112, r140, r138), r140, r847, r847, r139, r847, r140), r1031), r1128, r1032, r1128, r1033, r1131, r892, g3(r112, g376(g1113(g376(g389(g315(r112, r138, r874, g385(r112, r138, r136), g252(r112, r138, r875), g253(r847, r874)), r847, r136, r847, r875), r112, r874, r138, g253(r874, r847)), g385(r112, r136, r138), r136, r847), r112, r875, r138, g253(r875, r847))), r913, r1132, r931)
# Left out here: 21 repetitive lines, which define r1138.

r1155 = g409(g248(r675, r741, g251(r711, r723, r732, g312(3677362322, 3677362322))), g285(r1140, r1141, r1142, r1143, r1144, r677, r748), g285(r712, r724, r733, r1140, g312(4863300946, 4863300946), r1145, r1146), g285(r1147, r1148, r679, r713, r725, r734, r1141), g273(g285(r1145, g5(g144(5709496338, 5709496338)), r1149, r1150, r1151, r664, r709), g285(r710, r1142, r1146, r1149, g312(1940918930, 1940918930), r1152, r1153), g285(r669, r722, r1143, r1147, r1150, r1152, g312(2900362482, 2900362482)), g251(r1154, r673, r1144, r1148), g251(r1151, r1153, r1154, g312(3346008258, 3346008258))))
r1156 = g330(g1155(r676, r678, r680, r665, r670, r674, r845, r573, r577, r845, r242, r676, r678, r680, r665, g944(r670, r674, r845, r573, r583, r845, r242)), r1155, r1155, r0)
def r1157(x: Nat, y: Nat, z: Nat, w: Nat) -> Real: return (g90((g90(r1138(x, y, z, w), r1139) if pick(2, x, y, z, w) == 1 else r1138(x, y, z, w)), r1156) if pick(3, x, y, z, w) == 0 else (g90(r1138(x, y, z, w), r1139) if pick(2, x, y, z, w) == 1 else r1138(x, y, z, w)))
r1158 = g847(7182745650, 7185891362)
r1159 = g312(7182745650, 7177502770)
r1160 = g847(7182745650, 7180648482)
r1161 = g847(7177502770, 7185891362)
r1162 = g312(7185891362, 7180648482)
r1163 = g847(7177502770, 7180648482)
r1164 = g251(g310(r1098, r1099, r1081, r1090, g312(7182745650, 7182745650), r1158), g285(r1159, r1160, r1106, r1082, r1091, r1158, g312(7185891362, 7185891362)), g310(r1161, r1162, r1079, r1080, r1159, r1161), g285(g312(7177502770, 7177502770), r1163, r1089, r1160, r1162, r1163, g312(7180648482, 7180648482)))
r1165 = g330(g1155(r1060, r1061, r1049, r1071, r1059, r1058, r1070, r573, r577, r1070, r242, r1060, r1061, r1049, r1071, g944(r1059, r1058, r1070, r573, r583, r1070, r242)), r1164, r1164, r0)
def r1166(x: Nat, y: Nat, z: Nat, w: Nat) -> Real: return g3((g90(r1157(x, y, z, w), r1165) if pick(3, x, y, z, w) == 1 else r1157(x, y, z, w)), r424(x, y, z, w))
def r1167(x: Nat, y: Nat, z: Nat, w: Nat) -> Real: return g435(r254, r462(x, y, z, w), r430(x, y, z, w), r467(x, y, z, w), r1166(x, y, z, w))
def r1168(x: Nat, y: Nat, z: Nat, w: Nat) -> Real: return g276((r351 if outer(9, x, y, z, w) == 0 else r418(x, y, z, w)), r254, r424(x, y, z, w), r430(x, y, z, w), r1167(x, y, z, w))
def r1169(x: Nat, y: Nat, z: Nat, w: Nat) -> Real: return g349(r1168(x, y, z, w), r1168(y, x, z, w), r1168(z, y, x, w), r1168(x, z, y, w), r1168(y, z, x, w), r1168(z, x, y, w))
r1170 = g50(1495275142, 1495275138)
r1171 = g51(1495275142, 1495275138)
r1172 = g6(g50(1495275138, 1495275138), g51(1495275138, 1495275138))
r1173 = g512(r1170, r1171, r1171, r1170, r283, r283, r1172, r1172, r0, r0)
def r1174(x: Nat, y: Nat, z: Nat, w: Nat) -> Real: return g6((g572(r1173, r254, r424(x, y, z, w), r430(x, y, z, w)) if outer(9, x, y, z, w) == 0 else r0), r0)
def r1175(x: Nat, y: Nat, z: Nat, w: Nat) -> Real: return g349(r1174(x, y, z, w), r1174(y, x, z, w), r1174(z, y, x, w), r1174(x, z, y, w), r1174(y, z, x, w), r1174(z, x, y, w))
r1176 = g0(18360570897, 18360570897)
r1177 = g35(1052777137)
r1178 = g0(18697163953, 18697163953)
r1179 = g37(1052777137)
r1180 = g3(r254, r0)
r1181 = g3(r112, r11)
r1182 = g5(g742(r9, r1181, r12))
r1183 = g7(r1182)
r1184 = g5(r15)
r1185 = g5(r16)
r1186 = g0(754978705, 19044237409)
r1187 = g0(19044237409, 19044237409)
r1188 = g262(r419, r114, r1186, r1187, r0)
r1189 = g265(g437(r551, r251, g463(1052777137, 1052777137, r114, 1052777137, 18360570897, r1176, r195, r1177, r1177, r210, r195, r1177, 18360570897, r0), r260, g513(1052777137, 1052777137, r114, 1052777137, 18697163953, r1178, r195, r1179, r1179, r210, r195, r1179, 18697163953, r0), r1180), r435, g390(r1183, r0, r1184, r834, r1185, r1188))
r1190 = g0(1052777141, 1052777141)
r1191 = g333(r286, 1052777141, 18360570897)
r1192 = g333(r289, 1052777141, 18697163953)
r1193 = g333(r522, 1052777141, 532677985)
r1194 = g333(r114, 1052777141, 490733921)
r1195 = g333(r112, 1052777141, 382731617)
r1196 = g3(r112, r1182)
r1197 = g1012(r112, r1184, 1052777141, 234881201)
r1198 = g1012(r112, r1185, 1052777141, 19044237409)
r1199 = g333(r311, 18697163953, 18360570897)
r1200 = g3(r522, r65)
r1201 = g333(r1200, 18360570897, 532677985)
r1202 = g5(r286)
r1203 = g333(r1202, 18360570897, 490733921)
r1204 = g333(r286, 18360570897, 382731617)
r1205 = g247(r65, r1182, r1182, r65)
r1206 = g333(r1205, 1052777137, 18360570897)
r1207 = g1235(r65, r1184, r1184, r65, 18360570897, 234881201)
r1208 = g1235(r65, r1185, r1185, r65, 18360570897, 19044237409)
r1209 = g3(r522, r69)
r1210 = g333(r1209, 18697163953, 532677985)
r1211 = g5(r289)
r1212 = g333(r1211, 18697163953, 490733921)
r1213 = g333(r289, 18697163953, 382731617)
r1214 = g247(r69, r1182, r1182, r69)
r1215 = g333(r1214, 1052777137, 18697163953)
r1216 = g1235(r69, r1184, r1184, r69, 18697163953, 234881201)
r1217 = g1235(r69, r1185, r1185, r69, 18697163953, 19044237409)
r1218 = g0(532677985, 490733921)
r1219 = g274(r522, r563, r524, r1218, r522, 532677985, 382731617)
r1220 = g3(r522, r1182)
r1221 = g0(1052777137, 532677985)
r1222 = g1012(r522, r1184, 532677985, 234881201)
r1223 = g1012(r522, r1185, 532677985, 19044237409)
r1224 = g5(r1196)
r1225 = g0(1052777137, 490733921)
r1226 = g6(r572, g260(r114, 382731617, 490733921, r1224, r1225))
r1227 = g333(g253(r112, r1184), 490733921, 234881201)
r1228 = g333(g253(r112, r1185), 490733921, 19044237409)
r1229 = g0(382731617, 382731617)
r1230 = g971(r1196, 1052777137, 382731617, r112, r1184, 382731617, 234881201, g3(r112, r1185), 382731617, 19044237409)
r1231 = g3(r1182, r1182)
r1232 = g344(r1182, r1184, r1184, r1182, 1052777137, 234881201, r1182, r1185, r1185, r1182, 1052777137, 19044237409)
r1233 = g1235(r1184, r1185, r1185, r1184, 234881201, 19044237409)
r1234 = g330(r1189, g251(g273(r1190, r1191, r1192, r1193, r1194), g299(r1195, g246(r1196, r550, r1197), r1198, r310, r1176, r1199), g273(r1201, r1203, r1204, r1206, r1207), g1008(r1208, r324, r1178, r1210, r1212, r1213, r1215)), g310(g248(r1216, r1217, r1219), g293(r1220, r1221, r1222, r1223), r1226, g270(r1227, r1228, r1229, r1230), g246(r1231, r425, r1232), g293(g3(r1184, r1184), r833, r1233, g249(r1185, r1185, r1187))), r0)
r1235 = g0(1052777141, 12584225)
r1236 = g0(18360570897, 12584225)
r1237 = g0(18697163953, 12584225)
r1238 = g0(382731617, 12584225)
r1239 = g0(12584225, 234881201)
r1240 = g0(12584225, 19044237409)
r1241 = g323(g248(g309(r6, r1235, r65, r6, r1236), g269(r69, r6, r1237, r112, r138), g1200(r6, r707, r6, r1238, g272(r1182, r78, r1184, r6, r1239, r1185, r6, r1240))), r1189, r56, r0)
r1242 = g260(r7, 98568225, 19044237409, r8, r1240)
r1243 = g323(g351(g260(r7, 1052777141, 98568225, r8, r1235), r65, g260(r7, 18360570897, 98568225, r8, r1236), g247(r69, g260(r7, 18697163953, 98568225, r8, r1237), r112, r157), g372(g5(r1078), g260(r7, 98568225, 382731617, r8, r1238), r1182, r428, r1184, g260(r7, 98568225, 234881201, r8, r1239), r1185, r1242)), r1189, r146, r0)
def r1244(x: Nat, y: Nat, z: Nat, w: Nat) -> Real: return (g90((g90(r1234, r1241) if pick(2, x, y, z, w) == 0 else r1234), r1243) if pick(2, x, y, z, w) == 1 else (g90(r1234, r1241) if pick(2, x, y, z, w) == 0 else r1234))
def r1245(x: Nat, y: Nat, z: Nat, w: Nat) -> Real: return g3(r465(x, y, z, w), r460(x, y, z, w))
def r1246(x: Nat, y: Nat, z: Nat, w: Nat) -> Real: return g3(r1245(x, y, z, w), r424(x, y, z, w))
r1247 = g48(12292458017, 19050529169, 12292458017, 19050529169)
r1248 = g5(leaf(2, 4, 2, 12292458017, 0, 19050529169, 1, 12292458017, 1, 19050529169, 0))
r1249 = g137(12292458017, 19050529169, 7323267410)
r1250 = g50(7323267410, 7323267410)
r1251 = g51(7323267410, 7323267410)
r1252 = g825(r1247, r1248, g3(r270, g49(12292458017, 19050529169, 7323267410)), r1249, r272, r1249, r272, r1250, g5(r1251))
r1253 = g52(12292458017, 19050529169)
r1254 = g252(r195, r1253, bulk(2, 2, 2, 12292458017, 1, 19050529169, 0))
r1255 = g252(r195, r1253, g138(7323267410))
r1256 = g6(g503(r195, r1253, r1253, r1254, g7(r270), g252(r195, r1253, g53(7323267410))), g1159(r1255, r272, r1255, r0))
r1257 = g52(19076744113, 19138609345)
r1258 = g52(19050529169, 19138609345)
r1259 = g0(19076744113, 19076744113)
r1260 = g267(r419, r114, 754978705, 19076744113, r1259, r0)
r1261 = g0(19050529169, 19050529169)
r1262 = g52(1611665249, 19151192145)
r1263 = g52(12292458017, 19151192145)
r1264 = g0(754978709, 754978705)
r1265 = g303(754978713, 754978713, r0)
r1266 = g412(r68, r1264, r1265, r420, r0)
r1267 = g0(1611665249, 1611665249)
r1268 = g267(r425, r114, 1052777137, 1611665249, r1267, r0)
r1269 = g0(19151192149, 19151192145)
r1270 = g303(19151192153, 19151192153, r0)
r1271 = g0(754978705, 19151192145)
r1272 = g0(19151192145, 19151192145)
r1273 = g262(r419, r114, r1271, r1272, r0)
r1274 = g267(r1267, r114, 1611665249, 12292458017, r813, r0)
r1275 = g871(g570(g48(19076744113, 19138609345, 19076744113, 19138609345), r114, g48(19076744113, 19138609345, 19050529169, 19138609345), g48(19050529169, 19138609345, 19050529169, 19138609345), r195, r1257, r1257, r210, r195, r1257, r1258, r195, r1258, r1258), g247(r552, r1260, g659(r68, r550, g400(1052777141, 19138609345), g400(1052777137, 19138609349), g0(19138609349, 19138609345), g1077(r551, 19138609353, 19138609353, r0), g313(r425, r114, 1052777137, 19138609345, 19138609345, 19138609345, r0), r0), g267(r1259, r114, 19076744113, 19050529169, r1261, r0)), g570(g48(1611665249, 19151192145, 1611665249, 19151192145), r114, g48(1611665249, 19151192145, 12292458017, 19151192145), g48(12292458017, 19151192145, 12292458017, 19151192145), r195, r1262, r1262, r210, r195, r1262, r1263, r195, r1263, r1263), r1266, r1268, g774(r68, r1264, g400(754978709, 19151192145), g400(754978705, 19151192149), r1269, r1265, r1270, r1273, r0), r1274)
r1276 = g0(754978705, 19050529169)
r1277 = g262(r419, r114, r1276, r1261, r0)
r1278 = g300(r1275, g659(r68, r1264, g400(754978709, 19050529169), g400(754978705, 19050529173), g0(19050529173, 19050529169), g1077(r1265, 19050529177, 19050529177, r0), r1277, r0), r814)
r1279 = g265(g1078(r1252, r1252, r1256, r1256), r1278, r1278)
r1280 = g410(83888490, 83888490, r0)
r1281 = g50(8150595970, 8150595970)
r1282 = g54(83888482)
r1283 = g55(83888482)
r1284 = g54(8150595970)
r1285 = g56(83888482)
r1286 = g57(83888482)
r1287 = g3(r251, g1150(g58(83888482, 83888482), g247(r114, g59(83888482, 83888482), r114, g60(8150595970, 83888482)), g61(83888482, 83888482), r112, g62(8150595970, 83888482), r1281, g731(r195, r1282, r1282, r210, g252(r195, r1283, r1282), r210, g252(r195, r1284, r1285)), g316(r195, r1283, r1283, r254, r195, r1284, r1286, r0)))
r1288 = g50(9115291186, 9115291186)
r1289 = g66(83888482)
r1290 = g67(83888482)
r1291 = g66(9115291186)
r1292 = g145(83888482)
r1293 = g146(83888482)
r1294 = g3(r260, g1150(g63(83888482, 83888482), g247(r114, g64(83888482, 83888482), r114, leaf(2, 3, 1, 9115291186, 4, 16, 0, 83888482, 4, 16, 0)), g65(83888482, 83888482), r112, leaf(2, 3, 1, 9115291186, 4, 16, 0, 83888482, 1, 16, 0), r1288, g731(r195, r1289, r1289, r210, g252(r195, r1290, r1289), r210, g252(r195, r1291, r1292)), g316(r195, r1290, r1290, r254, r195, r1291, r1293, r0)))
r1295 = g147(10427042754, 83888482)
r1296 = g50(10427042754, 10427042754)
r1297 = g51(10427042754, 10427042754)
r1298 = g825(g70(83888482, 83888482), g5(g71(83888482, 83888482)), g3(r270, g148(10427042754, 83888482)), r1295, r272, r1295, r272, r1296, g5(r1297))
r1299 = g73(83888482)
r1300 = g73(10427042754)
r1301 = g53(83888482)
r1302 = g138(83888482)
r1303 = g265(g1056(r195, r1299, r1299, r195, r1299, g74(83888482), g7(r270), g252(r195, r1300, r1301)), g668(r195, r1300, r1302, g7(r272), r195, r1300, r1302), r0)
r1304 = g0(359661921, 359661921)
r1305 = g267(r419, r114, 754978705, 359661921, r1304, r0)
r1306 = g255(r1229, r0)
r1307 = g0(1510999233, 1510999233)
r1308 = g255(r1307, r0)
r1309 = g0(633341761, 284164129)
r1310 = g0(284164129, 284164129)
r1311 = g262(r241, r114, r1309, r1310, r0)
r1312 = g0(19156435153, 19156435153)
r1313 = g255(r1312, r0)
r1314 = g1218(r1279, g251(r1280, r1280, r1287, r1287), g902(r1294, r1294, g1078(r1298, r1298, r1303, r1303), g246(r1305, r1306, r0), r561, r1308, r0), g299(g246(r1311, r1313, r0), g246(r1305, r1306, r0), g246(r561, r1308, r0), r1311, r1313, r0), g1067(r109, r0, r1180), r210, r0, r435)
r1315 = g410(10624184330, 10624184330, r0)
r1316 = g347(r112, 7323267410, 83888486)
r1317 = g371(r114, 7323267410, 83888486)
r1318 = g347(r286, 8150595970, 7323267410)
r1319 = g371(r1202, 8150595970, 7323267410)
r1320 = g347(r289, 9115291186, 7323267410)
r1321 = g371(r1211, 9115291186, 7323267410)
r1322 = g347(r112, 7323267410, 10427042754)
r1323 = g371(r114, 7323267410, 10427042754)
r1324 = g1063(r114, 382731617, 359661921, 7323267410)
r1325 = g247(r114, g25(1510999233, 8637121025, 7323267410), r114, g8(7323267410, 19156435153, 284164129))
# Left out here: 53 repetitive lines.

r1379 = g371(g356(r65, r109, r109, r65), 8150595970, 83888482)
r1380 = g50(8150595970, 241174898)
r1381 = g247(r65, r114, r114, r65)
r1382 = g51(8150595970, 241174898)
r1383 = g347(r1202, 8150595970, 399507986)
r1384 = g371(r286, 8150595970, 399507986)
r1385 = g347(r1202, 10624184326, 8150595970)
r1386 = g371(r286, 10624184326, 8150595970)
r1387 = g246(g356(r65, r114, r114, r65), r1380, r1384)
r1388 = g1085(r378, 9115291186, 9115291186)
r1389 = g347(r289, 9115291186, 10427042754)
r1390 = g371(r1211, 9115291186, 10427042754)
r1391 = g1063(r1211, 382731617, 359661921, 9115291186)
r1392 = g901(r1211, 1510999233, 8637121025, 9115291186)
r1393 = g1252(r1211, 9115291186, 19156435153, 284164129)
r1394 = g901(r289, 382731617, 359661921, 9115291186)
r1395 = g1063(r289, 1510999233, 8637121025, 9115291186)
r1396 = g1254(r289, 9115291186, 19156435153, 284164129)
r1397 = g247(r69, r109, r109, r69)
r1398 = g347(r1397, 9115291186, 83888482)
r1399 = g371(g356(r69, r109, r109, r69), 9115291186, 83888482)
r1400 = g50(9115291186, 241174898)
r1401 = g247(r69, r114, r114, r69)
r1402 = g51(9115291186, 241174898)
r1403 = g347(r1211, 9115291186, 399507986)
r1404 = g371(r289, 9115291186, 399507986)
r1405 = g347(r1211, 10624184326, 9115291186)
r1406 = g371(r289, 10624184326, 9115291186)
r1407 = g6(r1363, g251(g386(r1347, r1352, r1353, r1354, g871(r1349, r1350, r1351, r1331, r1356, r1329, r1355), r1364, g248(r1362, r1361, g293(r310, r1281, r1365, r1366))), g386(r1369, r1370, r1371, r1372, g251(r1373, r1374, r1375, r1376), g869(r1378, r1379, r1200, r1380, r1381, r1382, r1383), g299(r1384, r1385, r1386, r310, r1281, r1369)), g386(r1366, r1371, r1370, r1375, g6(r1376, g265(r1372, r1373, r1374)), g248(r1379, r1378, g246(g5(r1200), r1382, r1387)), g299(r1383, r1386, r1385, r324, r1288, r1388)), g386(r1389, r1390, r1391, r1392, g273(r1393, r1394, r1395, r1396, r1398), g1083(r1399, r1209, r1400, r1401, r1402, r1403, r1404), g248(r1405, r1406, g293(r324, r1288, r1390, r1389)))))
r1408 = g246(g356(r69, r114, r114, r69), r1400, r1404)
r1409 = g1063(r114, 382731617, 359661921, 10427042754)
r1410 = g901(r114, 1510999233, 8637121025, 10427042754)
r1411 = g1252(r114, 10427042754, 19156435153, 284164129)
r1412 = g901(r112, 382731617, 359661921, 10427042754)
r1413 = g1063(r112, 1510999233, 8637121025, 10427042754)
r1414 = g1254(r112, 10427042754, 19156435153, 284164129)
r1415 = g347(r1329, 10427042754, 83888482)
r1416 = g371(r1331, 10427042754, 83888482)
r1417 = g50(10427042754, 241174898)
r1418 = g51(10427042754, 241174898)
r1419 = g347(r114, 10427042754, 399507986)
r1420 = g371(r112, 10427042754, 399507986)
r1421 = g347(r114, 10624184326, 10427042754)
r1422 = g371(r112, 10624184326, 10427042754)
r1423 = g421(r1416, r1415, r524, r1418, r1340, r1417)
r1424 = g0(1510999233, 359661921)
r1425 = g0(382731617, 8637121025)
r1426 = g980(r112, g0(382731617, 19156435153), 359661921, 284164129)
# Left out here: 30 repetitive lines.

r1457 = g804(g266(r114, r1453, r1453, r1454), r1455, r524, r1456)
r1458 = g14(241174898, 19156435153, 284164129)
r1459 = g1252(r112, 399507986, 19156435153, 284164129)
r1460 = g1254(r114, 399507986, 19156435153, 284164129)
r1461 = g1252(r112, 10624184326, 19156435153, 284164129)
r1462 = g1254(r114, 10624184326, 19156435153, 284164129)
r1463 = g50(83888482, 83888482)
r1464 = g249(r109, r109, r1463)
r1465 = g51(83888482, 83888482)
r1466 = g50(241174898, 83888482)
r1467 = g247(r109, r114, r114, r109)
r1468 = g51(241174898, 83888482)
r1469 = g50(83888482, 399507986)
r1470 = g51(83888482, 399507986)
r1471 = g347(r1331, 10624184326, 83888482)
r1472 = g371(r1329, 10624184326, 83888482)
r1473 = g3(g356(r109, r114, r114, r109), r1466)
r1474 = g50(241174898, 241174898)
r1475 = g1147(r522, r1474, r522, r114, g51(241174898, 241174898))
r1476 = g50(241174898, 399507986)
r1477 = g51(241174898, 399507986)
r1478 = g50(10624184326, 241174898)
r1479 = g51(10624184326, 241174898)
r1480 = g50(399507986, 399507986)
r1481 = g371(r114, 399507986, 399507986)
r1482 = g347(r112, 10624184326, 399507986)
r1483 = g371(r114, 10624184326, 399507986)
r1484 = g50(10624184326, 10624184326)
r1485 = g251(g1160(r1457, g246(r1340, r1458, r1459), g265(r1460, r1461, r1462), g309(r1229, r1304, r112, r1425, r1424), r1426, r1433, g1083(r1432, r522, r1435, r1334, r1434, r1437, r1436)), g447(r1439, r1438, g246(r1307, r530, r1441), g869(r1445, r1444, r522, r1447, r1334, r1446, r1449), g299(r1448, r1451, r1450, r1312, r1310, r1455), g1083(r1454, r522, r1458, r1334, r1456, r1460, r1459)), g386(r1462, r1461, r1464, g3(g385(r112, r109, r109), r1465), g6(g318(r522, r109, r1466, r1467, r1468), g254(r1331, r1469, r1329, r1470, r1471)), g248(r1472, r1464, g524(g253(r522, r109), r1468, r1473, r1329, r1470)), g353(r1331, r1469, r1472, r1471, r1475)), g686(g247(r524, r1476, r522, r1477), g247(r524, r1478, r522, r1479), g318(r114, r114, r1474, r1340, r1477), g250(r1334, r1476, r1340, r1479, r1334, r1478), g273(r1480, r1481, r1482, r1483, r1480), g299(r1483, r1482, r1484, r114, g51(10624184326, 10624184326), r1484)))
r1486 = g270(r1314, r1315, r1315, g1230(r1407, r1452, r1485, r0))
r1487 = g273(g285(g248(r1250, g246(r114, r1251, r1316), g251(r1317, r1318, r1319, r1320)), g251(r1321, r1322, r1323, r1324), g265(r1325, r1326, r1327), g695(r1328, r1330, r1332, r522, r1333), g353(r1334, r1335, r1336, r1337, r1250), g251(r1317, r1316, r1319, r1318), g251(r1321, r1320, r1323, r1322)), g290(g251(r1326, r1327, r1328, r1324), g265(r1325, r1332, r1330), g285(g247(r524, r1335, r1340, r1333), r1337, r1336, r1341, r1342, r1343, r1344), g386(r1345, r1346, r1347, r1348, g251(r1349, r1350, r1351, r1352), g421(r1353, r1354, r1329, r1355, r1331, r1356), g265(g247(r522, r1357, r1334, r1358), r1359, r1360))), g285(g285(r1341, r1344, r1343, r1346, r1345, r1348, r1347), g251(r1352, r1353, r1354, r1349), g421(r1350, r1351, r1331, r1356, r1329, r1355), r1364, g353(r310, r1281, r1365, r1366, r1369), g251(r1370, r1371, r1372, r1373), g248(r1374, r1375, r1376)), g741(g421(r1378, r1379, r1200, r1380, r1381, r1382), g248(r1383, r1384, g246(r310, r1281, r1369)), r1366, r1371, r1370, r1375, g265(r1376, r1372, r1373)), g482(r1374, r1379, r1378, g3(g5(r1200), r1382), g804(r1387, r1383, r324, r1288), r1388, r1389, r1390, r1391, g251(r1392, r1393, r1394, r1395)))
r1488 = g285(g482(r1429, g252(r114, r1442, r1442), r1443, r1444, g437(r1445, r524, r1446, r1340, r1447, r1448), r1449, g3(r1312, r1310), r1431, r1443, r1457), g273(g246(r1340, r1458, r1459), g300(r1460, r1229, r1304), g266(r112, r1425, r1424, r1426), r1433, r1432), g1148(g247(r522, r1435, r1334, r1434), r1437, r1436, r1307, r530, r1441, r1445, r1444), g1148(g247(r522, r1447, r1334, r1446), r1449, r1448, r1312, r1310, r1455, r1454, g3(r522, r1458)), g350(g246(r1334, r1456, r1460), g6(r1459, r1464), g385(r112, r109, r109), r1465, g3(r522, r109), r1466, g247(r1467, r1468, r1331, r1469)), g350(g246(r1329, r1470, r1464), g246(g253(r522, r109), r1468, r1473), r1329, r1470, r1331, r1469, r1475), g387(g247(r524, r1476, r522, r1477), g318(r114, r114, r1474, r1340, r1477), r1334, r1476, r1480, r1481, r1480))
r1489 = g330(r1314, r1487, g270(g477(g310(r1396, r1398, r1399, g247(r1209, r1400, r1401, r1402), r1403, r1404), g285(g246(r324, r1288, r1390), r1389, r1394, r1395, r1396, r1391, r1392), g695(r1393, r1399, r1398, g5(r1209), r1402), g265(r1408, r1403, r1296), g285(g246(r114, r1297, r1409), r1410, r1411, r1412, r1413, r1414, r1415)), g741(g437(r1416, r522, r1417, r1334, r1418, r1419), g251(r1420, r1296, r1412, r1413), r1414, r1409, r1410, r1411, r1423), g447(r1420, r1419, g309(r1229, r1304, r112, r1424, r1425), g251(r1426, g252(r114, r1427, r1427), r1429, r1431), g421(r1432, r1433, r524, r1434, r1340, r1435), g248(r1436, r1437, g246(r1307, r530, r1441))), r1488), r0)
r1490 = g0(19170066865, 19170066865)
r1491 = g0(19198378449, 19198378449)
r1492 = g0(19228787425, 19228787425)
r1493 = g0(19277022145, 19277022145)
r1494 = g0(19339936737, 19339936737)
r1495 = g0(19404947697, 19404947697)
r1496 = g40(19420676113, 19420676113)
r1497 = g0(19421725137, 19421725137)
r1498 = g0(19452133441, 19452133441)
r1499 = g0(19456327713, 19456327713)
r1500 = g657(g586(g77(7323267410, 356515889, 19458430433), 19458430433, 19458430433, r114, 19458430433, 19170066865, r1490, r0, g78(7323267410, 356515889, 19825431809), 19825431809, 19825431809, r114, 19825431809, 19198378449, r1491, r0), g477(g83(83888486, 356515889, 20177750609), g292(20177750609, 20177750609, r114, 20177750609, 19228787425, r1492, r0), g84(83888486, 356515889, 20350767329), g292(20350767329, 20350767329, r114, 20350767329, 19277022145, r1493, r0), g3(r251, g1016(g86(8150595970, 356515889, 20633890305), 20633890305, 21405634449, 21405634449, 21405634449, r114, 21405634449, 19339936737, r1494, r0))), g7(r316), g551(g87(8150595970, 356515889, 21666734849), 21666734849, 21666734849, r114, 21666734849, 19404947697, r1495, r0), r260, g6(g149(9115291186, 356515889, 22253934081), g629(22253934081, 22253934081, r114, 22253934081, 19420676113, r1496, r0)), g7(r327), g575(g150(9115291186, 356515889, 22623043745), g151(22623043745, 23707260545), 23707260545, 23707260545, r114, 23707260545, 19421725137, r1497, r0), g586(g136(10427042754, 356515889, 24084742529), 24084742529, 24084742529, r114, 24084742529, 19452133441, r1498, r0, g130(10427042754, 356515889, 24109908161), 24109908161, 24109908161, r114, 24109908161, 19456327713, r1499, r0))
r1501 = g255(r1304, r0)
r1502 = g255(r530, r0)
r1503 = g0(24122491377, 24122491377)
r1504 = g255(r1474, r0)
r1505 = g0(24154997921, 24154997921)
r1506 = g595(r700, r1504, g152(241174898, 9860808881, 24232597761), 24232597761, 24232597761, r114, 24232597761, 24154997921, r1505, r0, r1505, r0)
r1507 = g255(r1310, r0)
r1508 = g0(24652021889, 24652021889)
r1509 = g255(r1480, r0)
r1510 = g246(r1314, r390, g265(r1500, g421(g282(r0, r1313, r44, r0), g247(g287(382731617, 356515889, r0), r1501, g287(8637121025, 356515889, r0), r1308), g287(359661921, 356515889, r0), r1306, g287(1510999233, 356515889, r0), r1502), g314(g247(g7(r109), g1151(g136(83888482, 356515889, 24660411665), g130(83888482, 356515889, 24745346945), 24660411665, 24660411665, r114, 24745346945, 24660411665, r114, 24660411665, 24122491377, 24745346945, 24745346945, r112, 24745346945, 24122491377, r1503, r0), r254, g300(r1506, r1504, r385)), g287(19156435153, 356515889, r0), r1507, r210, g418(g609(r1474, r114, 241174898, 11429479954, g50(11429479954, 11429479954), r0), r390, g80(11429479954, 356515889, 24871174561), 24871174561, 24871174561, r114, 24871174561, 24652021889, r1508, r0), r1509, r390, r1509, r390)))
r1511 = g3(r112, r316)
r1512 = g3(r112, r327)
r1513 = g5(r1511)
r1514 = g5(r1512)
r1515 = g265(g809(r1490, r114, 19198378449, 19170066865, r112, 19228787425, 19170066865, r114, 19277022145, 19170066865, r286, 19339936737, 19170066865, g427(r1511, 19170066865, 19404947697, r289, g45(19170066865, 19420676113), r1512, 19421725137, 19170066865), g295(r112, 19170066865, 19452133441, r114, 19170066865, 19456327713, g253(r112, r44), 19170066865, 19156435153), g271(r1329, 24122491377, 19170066865, r1334, 19170066865, 24652021889), g6(r1491, g271(r114, 19228787425, 19198378449, r112, 19277022145, 19198378449)), g483(r1202, 19339936737, 19198378449, r1513, 19198378449, 19404947697, r1211, g45(19198378449, 19420676113)), g295(r1514, 19198378449, 19421725137, r114, 19198378449, 19452133441, r112, 19198378449, 19456327713)), g618(g271(g3(r112, r44), 19198378449, 19156435153, r1331, 24122491377, 19198378449), g844(r1340, 19198378449, 24652021889, r1492, r114, 19277022145, 19228787425), g483(r286, 19339936737, 19228787425, r1511, 19228787425, 19404947697, r289, g45(19228787425, 19420676113)), r1512, 19228787425, 19421725137, r112, 19228787425, 19452133441, r114, 19228787425, 19456327713), g499(g295(g253(r112, r44), 19228787425, 19156435153, r1329, 19228787425, 24122491377, r1334, 19228787425, 24652021889), r1493, g271(r1202, 19339936737, 19277022145, r1513, 19277022145, 19404947697), g279(r1211, g45(19277022145, 19420676113), r1514, 19277022145, 19421725137, r114, 19277022145, 19452133441), g971(r112, 19277022145, 19456327713, r112, r44, 19277022145, 19156435153, r1331, 19277022145, 24122491377)))
r1516 = g409(g260(r1340, 19277022145, 24652021889, r310, r1494), g696(r65, r316, r316, r65, 19339936737, 19404947697, r311, g45(19339936737, 19420676113), r65, r327, r327, r65, 19339936737, 19421725137), g295(r286, 19339936737, 19452133441, r1202, 19339936737, 19456327713, g356(r65, r44, r44, r65), 19339936737, 19156435153), g1239(r1377, 19339936737, 24122491377, r1381, 19339936737, 24652021889, r316, r316, r1495), g811(g279(g247(r316, r69, r69, r316), g45(19404947697, 19420676113), g247(r316, r327, r327, r316), 19421725137, 19404947697, r1511, 19404947697, 19452133441), g893(r1513, 19404947697, 19456327713, g356(r316, r44, r44, r316), 19404947697, 19156435153, r316, r109, r109, r316, 24122491377, 19404947697), g247(r316, r114, r114, r316), g0(19404947697, 24652021889), r324, r1496, g247(r69, r327, r327, r69), g45(19421725137, 19420676113), g1019(r289, g45(19452133441, 19420676113), r1211, 19456327713, 19420676113, g356(r69, r44, r44, r69), 19156435153, 19420676113)))
r1517 = g365(g814(r1397, 24122491377, 19420676113, r1401, 24652021889, 19420676113), g1260(r327, r327, r1497, r1512, 19421725137, 19452133441, r1514, 19421725137, 19456327713), g893(g356(r327, r44, r44, r327), 19421725137, 19156435153, g247(r327, r109, r109, r327), 24122491377, 19421725137, r327, r114, r114, r327, 19421725137, 24652021889), r1498, g735(r114, 19452133441, 19456327713, r112, r44, 19156435153, 19452133441), g1114(r1329, 24122491377, 19452133441, r1334, 24652021889, 19452133441, r1499, g295(g3(r112, r44), 19156435153, 19456327713, r1331, 24122491377, 19456327713, r1340, 24652021889, 19456327713), g1260(r44, r44, r1312, g356(r44, r109, r109, r44), 24122491377, 19156435153, g356(r44, r114, r114, r44), 19156435153, 24652021889), g1262(g3(r109, r109), r1503, r1467, 24122491377, 24652021889, r114, r114, r1508)))
r1518 = g330(g246(r385, r1489, r1510), r1515, g6(r1516, r1517), r0)
r1519 = g0(98568225, 286261313)
r1520 = g0(286261313, 286261313)
r1521 = g558(r29, r30, r395, r1519, r31, r396, 12584225, 286261313, r1520, r0)
# Left out here: 17 repetitive lines.

r1539 = g776(r1055, r1504, g141(241174898, 18062770529, 39396067137), g82(39396067137, 40591431489), 40591431489, 40591431489, r114, 40591431489, 39198919617, r1538, r0)
r1540 = g296(r1539, r1538, r0)
r1541 = g0(40981496097, 40981496097)
r1542 = g253(r112, r45)
r1543 = g253(r112, r46)
r1544 = g265(g756(r1523, r114, 25062017569, 24898439617, g271(r112, 24898439617, 25231886497, r114, 25376590817, 24898439617), g271(r286, 24898439617, 25575818721, r1511, 24898439617, 25674385841), g271(r289, 25836915249, 24898439617, r1512, 26007833617, 24898439617), g271(r112, 24898439617, 26210206321, r114, 24898439617, 26251100769), g583(r1542, 24898439617, 382731617, r112, r46, 24898439617, 359661921), g271(r1329, 24898439617, 39059458129, r1334, 24898439617, 40981496097), g1086(r114, g45(24898439617, 41000370193), r112, 24898439617, 41001418769, r1524)), g251(g271(r114, 25062017569, 25231886497, r112, 25376590817, 25062017569), g271(r1202, 25062017569, 25575818721, r1513, 25062017569, 25674385841), g271(r1211, 25836915249, 25062017569, r1514, 26007833617, 25062017569), g271(r114, 25062017569, 26210206321, r112, 25062017569, 26251100769)), g979(g271(g3(r112, r45), 25062017569, 382731617, r1543, 25062017569, 359661921), g271(r1331, 25062017569, 39059458129, r1340, 25062017569, 40981496097), g814(r112, 25062017569, 41000370193, r114, 25062017569, 41001418769), r1525, r114, 25376590817, 25231886497, r286, 25231886497, 25575818721))
r1545 = g482(g271(r1511, 25674385841, 25231886497, r289, 25836915249, 25231886497), g271(r1512, 26007833617, 25231886497, r112, 25231886497, 26210206321), g271(r114, 25231886497, 26251100769, r1542, 25231886497, 382731617), g271(g3(r112, r46), 25231886497, 359661921, r1329, 25231886497, 39059458129), g618(g1046(r1334, 25231886497, 40981496097, r114, 25231886497, 41000370193), g246(r112, g45(25231886497, 41001418769), r1526), g271(r1202, 25376590817, 25575818721, r1513, 25376590817, 25674385841), r1211, 25376590817, 25836915249, r1514, 26007833617, 25376590817, r114, 25376590817, 26210206321), g583(r112, 25376590817, 26251100769, r112, r45, 25376590817, 382731617), g271(r1543, 25376590817, 359661921, r1331, 25376590817, 39059458129), g1046(r1340, 25376590817, 40981496097, r112, 25376590817, 41000370193), g472(r114, 25376590817, 41001418769, r310, r1527), g618(g271(g247(r65, r316, r316, r65), 25674385841, 25575818721, r311, 25836915249, 25575818721), g271(g247(r65, r327, r327, r65), 26007833617, 25575818721, r286, 25575818721, 26210206321), g271(r1202, 25575818721, 26251100769, g356(r65, r45, r45, r65), 25575818721, 382731617), g247(r65, r46, r46, r65), 25575818721, 359661921, r1377, 39059458129, 25575818721, r1381, 25575818721, 40981496097))
r1546 = g386(g814(r1202, 25575818721, 41000370193, r286, 25575818721, 41001418769), g360(r316, r316, r1528, r316, r69, r69, r316, g0(25836915249, 25674385841)), g271(g247(r316, r327, r327, r316), 26007833617, 25674385841, r1511, 25674385841, 26210206321), g271(r1513, 25674385841, 26251100769, g356(r316, r45, r45, r316), 25674385841, 382731617), g1161(g344(r316, r46, r46, r316, 25674385841, 359661921, r316, r109, r109, r316, 25674385841, 39059458129), g335(r316, r114, r114, r316, 25674385841, 40981496097, r1513, g45(25674385841, 41000370193)), r1511, 25674385841, 41001418769, r324, r1529, g295(g247(r69, r327, r327, r69), 26007833617, 25836915249, r289, 25836915249, 26210206321, r1211, 25836915249, 26251100769)), g1161(g329(g356(r69, r45, r45, r69), 25836915249, 382731617, r69, r46, r46, r69, 25836915249, 359661921), g271(r1397, 25836915249, 39059458129, r1401, 25836915249, 40981496097), r1211, 25836915249, 41000370193, r289, g45(25836915249, 41001418769), g318(r327, r327, r1530, r1512, g0(26007833617, 26210206321))), g251(g271(r1514, 26007833617, 26251100769, g356(r327, r45, r45, r327), 26007833617, 382731617), g344(r327, r46, r46, r327, 26007833617, 359661921, r327, r109, r109, r327, 26007833617, 39059458129), g335(r327, r114, r114, r327, 26007833617, 40981496097, r1514, g45(26007833617, 41000370193)), g773(r1512, g45(26007833617, 41001418769), r1531, r114, 26210206321, 26251100769)))
r1547 = g741(g273(g583(r1542, 382731617, 26210206321, r112, r46, 26210206321, 359661921), g271(r1329, 39059458129, 26210206321, r1334, 26210206321, 40981496097), g814(r114, 26210206321, 41000370193, r112, 26210206321, 41001418769), r1532, g1012(r112, r45, 382731617, 26251100769)), g1161(g271(r1543, 26251100769, 359661921, r1331, 39059458129, 26251100769), g1046(r1340, 26251100769, 40981496097, r112, 26251100769, 41000370193), r114, 26251100769, 41001418769, g3(r45, r45), r1229, g279(g356(r45, r46, r46, r45), r1427, g356(r45, r109, r109, r45), 39059458129, 382731617, g356(r45, r114, r114, r45), 382731617, 40981496097)), g318(r112, r45, g45(382731617, 41000370193), r1542, g45(382731617, 41001418769)), g360(r46, r46, r1304, r46, r109, r109, r46, g0(39059458129, 359661921)), g335(r46, r114, r114, r46, 359661921, 40981496097, r1543, g45(359661921, 41000370193)), g538(r112, r46, g45(359661921, 41001418769), r109, r109, r1537), g902(g1046(r1467, 39059458129, 40981496097, r1331, 39059458129, 41000370193), g472(r1329, 39059458129, 41001418769, g3(r114, r114), r1541), g814(r1340, 40981496097, 41000370193, r1334, 40981496097, 41001418769), g40(41000370193, 41000370193), r114, g40(41001418769, 41000370193), g40(41001418769, 41001418769)))
r1548 = g366(r1521, r1489, r1314, r1522, g265(r1533, g277(g282(r0, r1306, r45, r0), r1535, r1502, g494(g282(r0, r1501, r46, r0), g287(8637121025, 286261313, r0), r1308, r1536, r1313)), g1083(g247(g7(r109), g1151(g142(83888482, 286261313, 41002469505), g80(83888482, 286261313, 41145076385), 41002469505, 41002469505, r114, 41145076385, 41002469505, r114, 41002469505, 39059458129, 41145076385, 41145076385, r112, 41145076385, 39059458129, r1537, r0), r254, g300(r1540, r1504, r1521)), g287(19156435153, 286261313, r0), r1507, r210, g551(g76(241174898, 286261313, 41323333313), 41323333313, 41323333313, r114, 41323333313, 40981496097, r1541, r0), g142(399507986, 286261313, 41000370193), g157(399507986, 286261313, 41001418769))), g251(r1544, r1545, r1546, r1547), r0)
def r1549(x: Nat, y: Nat, z: Nat, w: Nat) -> Real: return (g90((g90(r1489, r1518) if pick(1, x, y, z, w) == 0 else r1489), r1548) if pick(1, x, y, z, w) == 1 else (g90(r1489, r1518) if pick(1, x, y, z, w) == 0 else r1489))
def r1550(x: Nat, y: Nat, z: Nat, w: Nat) -> Real: return (g90((g90(r1549(x, y, z, w), r1518) if pick(2, x, y, z, w) == 0 else r1549(x, y, z, w)), r1548) if pick(2, x, y, z, w) == 1 else (g90(r1549(x, y, z, w), r1518) if pick(2, x, y, z, w) == 0 else r1549(x, y, z, w)))
r1551 = g48(12292458017, 2648703297, 12292458017, 2648703297)
r1552 = g50(11531207442, 11531207442)
r1553 = g52(12292458017, 2648703297)
r1554 = g52(1611665249, 41436577873)
r1555 = g52(12292458017, 41436577873)
r1556 = g0(633341761, 41436577873)
r1557 = g0(41436577873, 41436577873)
r1558 = g262(r241, r114, r1556, r1557, r0)
r1559 = g300(g246(r552, r246, g278(g570(g48(1611665249, 41436577873, 1611665249, 41436577873), r114, g48(1611665249, 41436577873, 12292458017, 41436577873), g48(12292458017, 41436577873, 12292458017, 41436577873), r195, r1554, r1554, r210, r195, r1554, r1555, r195, r1555, r1555), r243, r1268, g659(r68, g0(1611665253, 1611665249), g400(1611665253, 12292458017), g400(1611665249, 12292458021), g0(12292458021, 12292458017), g1077(g303(1611665257, 1611665257, r0), 12292458025, 12292458025, r0), r1274, r0), r1558)), r247, r814)
r1560 = g6(g320(r1551, r114, g49(12292458017, 2648703297, 11531207442), r1552, r195, r1553, r1553, r210, r195, r1553, g53(11531207442), r0), r1559)
r1561 = g50(12656323154, 12656323154)
r1562 = g54(434112786)
r1563 = g56(434112786)
r1564 = g50(13366201282, 13366201282)
r1565 = g55(434112786)
r1566 = g57(434112786)
r1567 = g50(13563332114, 13563332114)
r1568 = g66(434112786)
r1569 = g50(13665044850, 13665044850)
r1570 = g67(434112786)
r1571 = g146(434112786)
r1572 = g50(13823380418, 13823380418)
r1573 = g73(434112786)
r1574 = g53(434112786)
r1575 = g320(g70(434112786, 434112786), r114, g148(13823380418, 434112786), r1572, r195, r1573, r1573, r210, r195, g73(13823380418), r1574, r0)
r1576 = g0(41441821073, 41441821073)
r1577 = g267(r425, r114, 1052777137, 41441821073, r1576, r0)
r1578 = g7(r128)
r1579 = g265(r1560, g869(r488, g247(r251, g320(g58(434112786, 434112786), r114, g60(12656323154, 434112786), r1561, r195, r1562, r1562, r210, r195, g54(12656323154), r1563, r0), r251, g320(g61(434112786, 434112786), r114, leaf(2, 3, 0, 13366201282, 1, 16, 0, 434112786, 1, 16, 0), r1564, r195, r1565, r1565, r210, r195, g55(13366201282), r1566, r0)), r260, g454(g63(434112786, 434112786), r114, g68(434112786, 13563332114), r1567, r195, r1568, r1568, r0), r260, g320(g65(434112786, 434112786), r114, leaf(2, 3, 1, 13665044850, 1, 16, 0, 434112786, 1, 16, 0), r1569, r195, r1570, r1570, r210, r195, g67(13665044850), r1571, r0), r1575), g526(g246(r791, r564, r0), g474(r492, r573, r0, r1577, r805, r0), r1578, r0, r0, r435))
# Left out here: 132 repetitive lines.

r1712 = g246(r695, r1711, g157(674234418, 9140437201, 42010149041))
r1713 = g0(42010149041, 42010149041)
r1714 = g296(r1712, r1713, r0)
r1715 = g6(g350(g575(g160(11531207442, 485490769, 42021710337), g133(42021710337, 43800076257), 43800076257, 43800076257, r114, 43800076257, 41468036241, r1700, r0), g1113(g157(434112790, 485490769, 44334847057), g292(44334847057, 44334847057, r114, 44334847057, 41544582833, r1701, r0), r251, g1152(g135(12656323154, 485490769, 44675644225), 44675644225, 45669683649, 45669683649, 45669683649, r114, 45669683649, 41656780817, r1702, r0)), r251, g551(g127(13366201282, 485490769, 45967479489), 45967479489, 45967479489, r114, 45967479489, 41792046001, r1703, r0), r260, g551(g130(13563332114, 485490769, 46282048881), 46282048881, 46282048881, r114, 46282048881, 41853911345, r1704, r0), g813(r260, g551(g76(13665044850, 485490769, 46373275393), 46373275393, 46373275393, r114, 46373275393, 41873834385, r1705, r0), g127(13823380418, 485490769, 46490716897), 46490716897, 46490716897, r114, 46490716897, 41900048801, r1706, r0)), g251(g282(r0, r1707, r50, r0), g300(g282(r0, r573, r51, r0), g287(41441821073, 485490769, r0), r805), g813(r1578, g551(g76(434112786, 485490769, 46673169857), 46673169857, 46673169857, r114, 46673169857, 41927312049, r1708, r0), g80(586154802, 485490769, 46903853697), 46903853697, 46903853697, r114, 46903853697, 41972400417, r1709, r0), g364(g157(639631890, 485490769, 46945796401), 46945796401, 46945796401, r114, 46945796401, 41991274785, r1710, r0, r1714, g3(r1711, r870))))
# Left out here: 15 repetitive lines.

r1731 = g3(g601(r29, r30, r395, 98568225, 47066382657, r31, r396, 12584225, 47066382657, g0(47066382657, 47066382657), r0), r497)
r1732 = g0(47087354401, 47087354401)
r1733 = g290(r1731, g127(586154802, 47066382657, 47123007745), g292(47123007745, 47123007745, r114, 47123007745, 47087354401, r1732, r0), g255(r1732, r0))
r1734 = g0(47274000865, 47274000865)
r1735 = g0(47305457921, 47305457921)
r1736 = g595(r1050, r1711, g157(674234418, 1968177553, 47322235089), 47322235089, 47322235089, r114, 47305457921, 47322235089, r1735, r0, r1735, r0)
r1737 = g569(g477(g153(11531207442, 630194225, 47335875489), g292(47335875489, 47335875489, r114, 47335875489, 46965719249, r1725, r0), g84(434112790, 630194225, 47933557729), g292(47933557729, 47933557729, r114, 47933557729, 46979351009, r1726, r0), g3(r251, g551(g135(12656323154, 630194225, 48132790849), 48132790849, 48132790849, r114, 48132790849, 47010808193, r1727, r0))), r251, g551(g130(13366201282, 630194225, 48573186289), 48573186289, 48573186289, r114, 48573186289, 47035973697, r1728, r0), r260, g80(13563332114, 630194225, 48588914817), g246(r260, g551(g130(13665044850, 630194225, 48597303873), 48597303873, 48597303873, r114, 48597303873, 47040168097, r1729, r0), g130(13823380418, 630194225, 48635052081)), g282(r0, r1707, r52, r0), g247(g287(622854257, 630194225, r0), r573, g287(41441821073, 630194225, r0), r805), g524(r1578, g551(g130(434112786, 630194225, 48638198769), 48638198769, 48638198769, r114, 48638198769, 47050653937, r1730, r0), r1733, r497, r1047), g695(g595(r1055, r516, g76(639631890, 18062770529, 48704259585), 48704259585, 48704259585, r114, 48704259585, 47274000865, r1734, r0, r1734, r0), g3(r516, r1047), r1736, r1711, r1047))
# Left out here: 30 repetitive lines, which define r1742.

r1768 = g557(r870, r1698, r1579, r1699, r1756, r1763, g894(g260(r286, 49568287217, 50153390849, r324, r1747), g295(r378, 49794778481, 49735009169, r289, 49735009169, 49886003985, r1764, 532677985, 49735009169), g295(r1765, 49735009169, 622854257, r1766, 49735009169, 41441821073, r1638, 49937386001, 49735009169), g483(r289, 49735009169, 50106204881, r289, 49735009169, 50153390849, r324, r1748), g618(g295(r289, 49794778481, 49886003985, r1764, 49794778481, 532677985, r1765, 49794778481, 622854257), g295(r1766, 49794778481, 41441821073, r1638, 49937386001, 49794778481, r289, 49794778481, 50106204881), g844(r289, 49794778481, 50153390849, r1749, r1757, 532677985, 49886003985), r1758, 49886003985, 622854257, r1759, 49886003985, 41441821073, r1590, 49937386001, 49886003985), r1767), r0)
r1769 = g40(55320772625, 55320772625)
r1770 = g40(55321821201, 55321821201)
r1771 = g0(55322870049, 55322870049)
r1772 = g1077(g246(r1050, r1711, g142(674234418, 1968177553, 55341744161)), 55341744161, 55341744161, r0)
r1773 = g287(513802529, 286261313, r0)
r1774 = g265(g285(g608(r1769, r112, g45(55343841361, 55320772625), r286, g40(55321821201, 55320772625), r286, g45(55349084225, 55320772625)), g814(r289, 55353278497, 55320772625, r289, 55355375681, 55320772625), g1086(r112, g45(55359569985, 55320772625), r1590, 55363764321, 55320772625, g0(55343841361, 55343841361)), g1058(r286, 55343841361, 55321821201, r286, 55343841361, 55349084225), g271(r289, 55343841361, 55353278497, r289, 55343841361, 55355375681), g271(r112, 55343841361, 55359569985, r1590, 55363764321, 55343841361), g1019(r310, r1770, r375, 55349084225, 55321821201, r311, 55353278497, 55321821201)), g618(g814(r311, 55355375681, 55321821201, r286, 55359569985, 55321821201), g1058(r1616, 55363764321, 55321821201, r310, 55349084225, 55349084225), g271(r311, 55349084225, 55353278497, r311, 55349084225, 55355375681), r286, 55349084225, 55359569985, r1616, 55363764321, 55349084225, r324, 55353278497, 55353278497), g979(g271(r378, 55355375681, 55353278497, r289, 55359569985, 55353278497), g271(r1638, 55363764321, 55353278497, r324, 55355375681, 55355375681), g271(r289, 55355375681, 55359569985, r1638, 55363764321, 55355375681), g0(55359569985, 55359569985), r1590, 55363764321, 55359569985, r1683, 55363764321, 55363764321))
r1775 = g366(r1521, r1698, r1579, r1522, g270(g695(cdist(1, 24, 11531207442, 1, 286261313, 1, 55370056081, 0), g629(55370056081, 55370056081, r114, 55370056081, 55320772625, r1769, r0), g83(434112790, 286261313, 55343841361), r251, g6(g86(12656323154, 286261313, 55396270337), g629(55396270337, 55396270337, r114, 55396270337, 55321821201, r1770, r0))), g247(r251, g75(13366201282, 286261313, 55349084225), r260, g79(13563332114, 286261313, 55353278497)), g246(r260, g75(13665044850, 286261313, 55355375681), g75(13823380418, 286261313, 55359569985)), g372(g246(r1578, g136(434112786, 286261313, 55363764321), g471(r1731, g126(586154802, 47066382657, 55413049313), g292(55413049313, 55413049313, r114, 55413049313, 55322870049, r1771, r0), g255(r1771, r0), g3(r497, r1521))), g695(r1057, g3(r516, r1521), r1772, r1711, r1521), g287(472907969, 286261313, r0), r564, g287(490733921, 286261313, r0), r796, r1773, g255(r1576, r0))), r1774, r0)
def r1776(x: Nat, y: Nat, z: Nat, w: Nat) -> Real: return g3(r254, r466(x, y, z, w))
r1777 = g312(11531207442, 11531207442)
r1778 = g312(11531207442, 434112790)
r1779 = g371(r316, 11531207442, 12656323154)
r1780 = g371(r316, 11531207442, 13366201282)
r1781 = g371(r327, 11531207442, 13563332114)
r1782 = g371(r327, 11531207442, 13665044850)
r1783 = g312(11531207442, 13823380418)
r1784 = g14(11531207442, 532677985, 472907969)
r1785 = g8(11531207442, 490733921, 622854257)
r1786 = g14(11531207442, 41441821073, 513802529)
r1787 = g5(r128)
r1788 = g371(r1787, 11531207442, 434112786)
r1789 = g312(11531207442, 586154802)
r1790 = g312(11531207442, 639631890)
r1791 = g312(11531207442, 674234418)
r1792 = g51(11531207442, 14020517574)
r1793 = g312(434112790, 434112790)
r1794 = g371(r316, 12656323154, 434112790)
r1795 = g371(r316, 434112790, 13366201282)
r1796 = g371(r327, 434112790, 13563332114)
r1797 = g371(r327, 434112790, 13665044850)
r1798 = g312(434112790, 13823380418)
r1799 = g25(532677985, 472907969, 434112790)
r1800 = g8(434112790, 490733921, 622854257)
r1801 = g25(41441821073, 513802529, 434112790)
r1802 = g51(434112790, 434112786)
r1803 = g312(434112790, 586154802)
r1804 = g312(434112790, 639631890)
r1805 = g312(434112790, 674234418)
r1806 = g51(14020517574, 434112790)
r1807 = g304(g247(r317, r1613, r317, r1614), r317, r1615, r1617)
r1808 = g265(r1779, r1794, g1085(r310, 12656323154, 12656323154))
r1809 = g1085(r310, 12656323154, 13366201282)
r1810 = g51(12656323154, 13563332114)
r1811 = g51(12656323154, 13665044850)
r1812 = g371(r316, 12656323154, 13823380418)
r1813 = g25(532677985, 472907969, 12656323154)
r1814 = g277(r1809, r1367, r1810, g524(r1367, r1811, r1812, r65, r1813))
r1815 = g8(12656323154, 490733921, 622854257)
r1816 = g14(12656323154, 41441821073, 513802529)
r1817 = g51(12656323154, 434112786)
r1818 = g371(r316, 12656323154, 586154802)
r1819 = g371(r316, 12656323154, 639631890)
r1820 = g371(r316, 12656323154, 674234418)
r1821 = g894(g273(r1552, r1581, r1582, r1583, r1584), g372(r1585, r1586, r270, r1587, r270, r1588, r270, r1589), g612(r1591, r1592, r1593, r1594, r270, r1595), g310(r1777, r1778, r1779, r1780, r1781, r1782), g1154(g273(r1783, r1784, r1785, r1786, r1788), g310(r1789, r1790, r1791, r1792, r1596, r1597), g612(r1598, r1599, r1600, r1601, r270, r1602), g250(r270, r1603, r270, r1604, r1590, r487), r1605, r1606, r1607), g270(g397(r270, r1608, r1778, g265(r1793, r1794, r1795), g273(r1796, r1797, r1798, r1799, r1800)), g273(r1801, g3(r1787, r1802), r1803, r1804, r1805), g1008(r1806, r310, r1561, r1609, r1610, r1611, r1612), g1154(r1807, g1275(r1618, r1619, r317, r1620, r1808), r1814, g250(r65, r1815, r65, r1816, g253(r65, r128), r1817), r1818, r1819, r1820)))
r1822 = g51(14020517574, 12656323154)
r1823 = g51(13366201282, 13563332114)
r1824 = g247(g5(r310), g51(13366201282, 13366201282), r1367, r1823)
r1825 = g51(13366201282, 13665044850)
r1826 = g371(r316, 13823380418, 13366201282)
r1827 = g25(532677985, 472907969, 13366201282)
r1828 = g8(13366201282, 490733921, 622854257)
r1829 = g25(41441821073, 513802529, 13366201282)
r1830 = g51(13366201282, 434112786)
r1831 = g371(r316, 13366201282, 586154802)
r1832 = g371(r316, 13366201282, 639631890)
r1833 = g371(r316, 13366201282, 674234418)
r1834 = g51(14020517574, 13366201282)
r1835 = g1085(r324, 13563332114, 13563332114)
r1836 = g1085(r324, 13665044850, 13563332114)
r1837 = g371(r327, 13823380418, 13563332114)
r1838 = g25(532677985, 472907969, 13563332114)
r1839 = g12(490733921, 622854257, 13563332114)
r1840 = g25(41441821073, 513802529, 13563332114)
r1841 = g51(434112786, 13563332114)
r1842 = g371(r327, 13563332114, 586154802)
r1843 = g371(r327, 13563332114, 639631890)
r1844 = g371(r327, 13563332114, 674234418)
r1845 = g51(14020517574, 13563332114)
r1846 = g1085(r324, 13665044850, 13665044850)
r1847 = g371(r327, 13823380418, 13665044850)
r1848 = g25(532677985, 472907969, 13665044850)
r1849 = g12(490733921, 622854257, 13665044850)
r1850 = g25(41441821073, 513802529, 13665044850)
r1851 = g51(13665044850, 434112786)
r1852 = g250(r69, r1849, r69, r1850, g253(r69, r128), r1851)
# Left out here: 14 repetitive lines.

r1867 = g269(r343, r1663, r1664, g246(r269, r128, r1787), r1666)
# Left out here: 27 repetitive lines.

r1895 = g247(g253(r128, r65), r1830, g253(r128, r69), r1841)
r1896 = g51(434112786, 434112786)
r1897 = g51(434112786, 586154802)
r1898 = g51(434112786, 639631890)
r1899 = g51(434112786, 674234418)
r1900 = g51(14020517574, 434112786)
r1901 = g312(586154802, 639631890)
r1902 = g669(586154802, 586154802, r1901)
r1903 = g312(586154802, 674234418)
r1904 = g51(14020517574, 586154802)
r1905 = g312(639631890, 639631890)
r1906 = g312(639631890, 674234418)
r1907 = g51(14020517574, 639631890)
r1908 = g1277(r1892, r1787, r1899, r1903, g413(r1906, 674234418, 674234418))
r1909 = g51(14020517574, 674234418)
r1910 = g357(g251(g247(r1590, r1685, g300(r1787, r269, r128), r1686), g278(r1788, r1787, r1802, g253(r128, r65), r1817), r1895, g524(g253(r128, r69), r1851, r1862, r128, r1874)), g251(g247(r128, r1882, r128, r1889), g250(g5(r1683), r1896, r1787, r1897, r1787, r1898), g254(r1787, r1899, r128, r1900, r479), g804(r1687, r1688, r270, r1689)), g477(g273(r1789, r1803, r1818, r1831, r1842), g310(r1853, r1863, r1875, r1883, r1890, g3(r1787, r1897)), r1902, g265(r1903, r1904, r508), g1008(r1690, r270, r1691, r1790, r1804, r1819, r1832)), g251(g273(r1843, r1854, r1864, r1876, r1884), g1008(r1891, r1787, r1898, r1901, r1905, r1906, r1907), g273(r1692, g3(r270, r1693), r1791, r1805, r1820), g310(r1833, r1844, r1855, r1865, r1877, r1885)), g248(r1908, g845(r1909, r272, r1694, r272, r1792, r272, r1806, r1868, r1822, r1868, r1834), g477(g247(r1869, r1845, r1869, r1856), g293(r272, r1866, r1878, r1886), r1893, g247(r1873, r1900, r272, r1904), g254(r272, r1907, r272, r1909, g312(14020517574, 14020517574)))))
r1911 = g514(r1579, r1580, r1579, r1580, g251(r1821, r1857, r1894, r1910), g251(r1821, r1857, r1894, r1910), r0)
# Left out here: 23 repetitive lines, which define r1919, r1922.

r1935 = g365(g344(r69, r1928, r1928, r69, 55708748881, 8630829121, r69, r1929, r1929, r69, 55708748881, 41441821073), g279(r522, r1931, r524, 250610177, 2049966145, r522, 1510999233, 250610177), g1264(r522, r1927, r1932, r522, r1928, 250610177, 8630829121, r522, r1929, 250610177, 41441821073), r1933, g735(r114, 1510999233, 2049966145, r112, r1927, 754978705, 2049966145), g1114(g253(r112, r1928), 8630829121, 2049966145, g253(r112, r1929), 41441821073, 2049966145, r1307, g1264(r112, r1927, r1934, r112, r1928, 1510999233, 8630829121, r112, r1929, 1510999233, 41441821073), g1260(r1927, r1927, r419, g247(r1927, r1928, r1928, r1927), 754978705, 8630829121, g247(r1927, r1929, r1929, r1927), 754978705, 41441821073), g1069(r1928, r1928, r480, r1928, r1929, r1929, r1928, g0(41441821073, 8630829121), r1929, r1929, r1576)))
r1936 = g330(r1930, g809(g0(754978709, 754978709), r286, 754978709, 55545170369, r289, 754978709, 55708748881, r522, 754978709, 250610177, r114, 754978709, 2049966145, g427(r112, 754978709, 1510999233, g3(r112, r1927), r1264, g3(r112, r1928), 754978709, 8630829121), g427(g3(r112, r1929), 754978709, 41441821073, r310, r1923, r311, 55708748881, 55545170369), g271(r1200, 55545170369, 250610177, r1202, 55545170369, 2049966145), g893(r286, 55545170369, 1510999233, g247(r65, r1927, r1927, r65), 754978705, 55545170369, r65, r1928, r1928, r65, 55545170369, 8630829121), g613(r65, r1929, r1929, r65, 55545170369, 41441821073, r324, r1925, r1209, 55708748881, 250610177), g893(r1211, 55708748881, 2049966145, r289, 55708748881, 1510999233, r69, r1927, r1927, r69, 754978705, 55708748881)), r1935, r0)
r1937 = g0(754978709, 12584225)
r1938 = g0(55545170369, 12584225)
r1939 = g0(55708748881, 12584225)
r1940 = g0(12584225, 2049966145)
r1941 = g0(12584225, 1510999233)
r1942 = g0(12584225, 8630829121)
r1943 = g0(12584225, 41441821073)
r1944 = g323(g1203(g309(r6, r1937, r65, r6, r1938), r69, r6, r1939, r112, r6, r187, g1200(r6, r1940, r6, r1941, g305(r1927, r6, r61, r1928, r6, r1942, r1929, r6, r1943))), r1930, r56, r0)
r1945 = g260(r7, 98568225, 2049966145, r8, r1940)
r1946 = g323(g351(g260(r7, 754978709, 98568225, r8, r1937), r65, g260(r7, 55545170369, 98568225, r8, r1938), g247(r69, g260(r7, 55708748881, 98568225, r8, r1939), r112, r188), g372(g5(r1945), g260(r7, 98568225, 1510999233, r8, r1941), r1927, r62, r1928, g260(r7, 98568225, 8630829121, r8, r1942), r1929, g260(r7, 98568225, 41441821073, r8, r1943))), r1930, r146, r0)
def r1947(x: Nat, y: Nat, z: Nat, w: Nat) -> Real: return (g90((g90(r1936, r1944) if pick(1, x, y, z, w) == 0 else r1936), r1946) if pick(1, x, y, z, w) == 1 else (g90(r1936, r1944) if pick(1, x, y, z, w) == 0 else r1936))
r1948 = g5(r1465)
r1949 = g424(r1463, r1948, r1463, r1948, r0)
r1950 = g161(83888482, 8704229569, 55915318897)
r1951 = g129(83888482, 8704229569, 56157544705)
r1952 = g0(55915318897, 55915318897)
r1953 = g333(r114, 56157544705, 55915318897)
r1954 = g0(56157544705, 56157544705)
r1955 = g0(56711185393, 56711185393)
r1956 = g846(r682, r1949, r1950, r1951, g812(r1952, g300(r1953, r114, g0(55915318897, 56711185393)), r1954, r112, 56157544705, 56711185393, r1955), r0)
r1957 = g296(r1956, r1955, r0)
r1958 = g149(83888482, 1968177553, 56777265441)
r1959 = g150(83888482, 1968177553, 58138312513)
r1960 = g82(56777265441, 59199460801)
r1961 = g82(58138312513, 59564363489)
r1962 = g0(59199460801, 59199460801)
r1963 = g333(r114, 59199460801, 59564363489)
r1964 = g0(59564363489, 59564363489)
r1965 = g0(59813923841, 59813923841)
r1966 = g1162(r1050, r1949, r1958, r1959, r1960, r1961, r1962, r1963, r114, 59199460801, 59813923841, r1964, r112, 59564363489, 59813923841, r1965, r0)
r1967 = g296(r1966, r1965, r0)
def r1968(x: Nat, y: Nat, z: Nat, w: Nat) -> Real: return (g90((g90(r1949, r1957) if pick(1, x, y, z, w) == 0 else r1949), r1967) if pick(1, x, y, z, w) == 1 else (g90(r1949, r1957) if pick(1, x, y, z, w) == 0 else r1949))
r1969 = g0(60015248529, 60015248529)
r1970 = g1158(r682, r1949, r1951, r1950, g601(r1954, r1953, r114, 56157544705, 60015248529, r1952, r112, 55915318897, 60015248529, r1969, r0), r1969, r0)
r1971 = g0(60091796465, 60091796465)
r1972 = g1162(r1050, r1949, r1959, r1958, r1961, r1960, r1964, r1963, r114, 59564363489, 60091796465, r1962, r112, 59199460801, 60091796465, r1971, r0)
r1973 = g296(r1972, r1971, r0)
def r1974(x: Nat, y: Nat, z: Nat, w: Nat) -> Real: return (g90((g90(r1968(x, y, z, w), r1970) if pick(2, x, y, z, w) == 0 else r1968(x, y, z, w)), r1973) if pick(2, x, y, z, w) == 1 else (g90(r1968(x, y, z, w), r1970) if pick(2, x, y, z, w) == 0 else r1968(x, y, z, w)))
def r1975(x: Nat, y: Nat, z: Nat, w: Nat) -> Real: return g810(r254, r1947(x, y, z, w), r1245(x, y, z, w), r430(x, y, z, w), r418(x, y, z, w), r1974(x, y, z, w))
def r1976(x: Nat, y: Nat, z: Nat, w: Nat) -> Real: return (g90((g90(r582, r692) if pick(0, x, y, z, w) == 0 else r582), r1072) if pick(0, x, y, z, w) == 1 else (g90(r582, r692) if pick(0, x, y, z, w) == 0 else r582))
def r1977(x: Nat, y: Nat, z: Nat, w: Nat) -> Real: return (g90((g90(r1976(x, y, z, w), r845) if pick(3, x, y, z, w) == 0 else r1976(x, y, z, w)), r1070) if pick(3, x, y, z, w) == 1 else (g90(r1976(x, y, z, w), r845) if pick(3, x, y, z, w) == 0 else r1976(x, y, z, w)))
def r1978(x: Nat, y: Nat, z: Nat, w: Nat) -> Real: return g572(r254, r1947(x, y, z, w), r1977(x, y, z, w), r430(x, y, z, w))
def r1979(x: Nat, y: Nat, z: Nat, w: Nat) -> Real: return g3(r1977(x, y, z, w), r424(x, y, z, w))
def r1980(x: Nat, y: Nat, z: Nat, w: Nat) -> Real: return g252(r254, r1244(x, y, z, w), r1979(x, y, z, w))
r1981 = g48(60292072081, 2648703297, 60292072081, 2648703297)
r1982 = g50(14536412850, 14536412850)
r1983 = g52(60292072081, 2648703297)
r1984 = g52(19076744113, 622854257)
r1985 = g52(60292072081, 622854257)
r1986 = g0(60292072081, 60292072081)
r1987 = g0(754978705, 60292072081)
r1988 = g262(r419, r114, r1987, r1986, r0)
r1989 = g300(g246(r1266, r246, g278(g570(g48(19076744113, 622854257, 19076744113, 622854257), r114, g48(19076744113, 622854257, 60292072081, 622854257), g48(60292072081, 622854257, 60292072081, 622854257), r195, r1984, r1984, r210, r195, r1984, r1985, r195, r1985, r1985), r243, r1260, g774(r68, r239, g400(633341765, 622854257), g400(633341761, 622854261), r794, r240, r795, r492, r0), g267(r1259, r114, 19076744113, 60292072081, r1986, r0))), r247, r1988)
r1990 = g6(g320(r1981, r114, g49(60292072081, 2648703297, 14536412850), r1982, r195, r1983, r1983, r210, r195, r1983, g53(14536412850), r0), r1989)
r1991 = g255(r1931, r0)
r1992 = g0(290455681, 290455681)
r1993 = g267(r419, r114, 754978705, 290455681, r1992, r0)
r1994 = g255(r441, r0)
r1995 = g255(r1933, r0)
r1996 = g620(r1990, r834, r1991, r0, r1993, r1994, r0, r1311, r1995, r0)
r1997 = g0(2032140481, 234881201)
r1998 = g0(234881201, 2049966145)
r1999 = g641(r1996, r1982, r114, g12(250610177, 234881201, 14536412850), r114, g14(14536412850, 2032140481, 290455681), r114, g14(14536412850, 2049966145, 284164129), r833, r1931, g291(r112, r1997, g0(250610177, 290455681), r112, r1998, g0(250610177, 284164129)), r441, r1992, r112, g473(2032140481, 2049966145, 290455681, 284164129), r1933, r1310, r0)
r2000 = g0(60335064673, 60335064673)
r2001 = g255(r1992, r0)
r2002 = g705(r388, r1999, r1996, r389, g1117(g136(14536412850, 246415425, 60442021441), 60442021441, 60442021441, r114, 60442021441, 60335064673, r2000, r0, r0, r1991, r26, r0, 2032140481, 246415425, r0, r2001, g287(246415425, 2049966145, r0), r1507), r2000, r112, r26, 60335064673, 250610177, r26, r26, r1931, r0)
r2003 = g0(2049966145, 286261313)
r2004 = g366(r1521, r1999, r1996, r1522, g608(g126(14536412850, 286261313, 60681093217), g287(234881201, 286261313, r0), r1991, g287(2032140481, 286261313, r0), r2001, g263(r2003, r0), r1507), g0(60681093217, 60681093217), r0)
def r2005(x: Nat, y: Nat, z: Nat, w: Nat) -> Real: return (g90((g90(r1999, r2002) if pick(0, x, y, z, w) == 0 else r1999), r2004) if pick(0, x, y, z, w) == 1 else (g90(r1999, r2002) if pick(0, x, y, z, w) == 0 else r1999))
r2006 = g0(60687384785, 60687384785)
r2007 = g255(r833, r0)
r2008 = g963(r388, r1999, r1996, r389, g127(14536412850, 246415425, 60701017505), 60701017505, 60701017505, r114, 60701017505, 60687384785, r2006, r0, r0, r2007, r27, r0, g282(r0, r1995, r28, r0), g405(290455681, 246415425, r0, r1994), g615(r2006, r112, r27, 60687384785, 234881201, r112, r28, 60687384785, 2049966145, r27, r27, r833, r27, r28, r28, r27, r1998, r28, r28, r1933), r0)
r2009 = g0(60795388753, 60795388753)
r2010 = g963(r1521, r1999, r1996, r1522, g127(14536412850, 286261313, 60850966081), 60850966081, 60850966081, r114, 60850966081, 60795388753, r2009, r0, r0, r2007, r33, r0, g282(r0, r1994, r34, r0), g3(r1536, r1995), g615(r2009, r112, r33, 60795388753, 234881201, r112, r34, 60795388753, 2032140481, r33, r33, r833, r33, r34, r34, r33, r1997, r34, r34, r441), r0)
def r2011(x: Nat, y: Nat, z: Nat, w: Nat) -> Real: return (g90((g90(r2005(x, y, z, w), r2008) if pick(1, x, y, z, w) == 0 else r2005(x, y, z, w)), r2010) if pick(1, x, y, z, w) == 1 else (g90(r2005(x, y, z, w), r2008) if pick(1, x, y, z, w) == 0 else r2005(x, y, z, w)))
r2012 = g91(1872757394, 61090037953, 1872757394, 61090037953)
r2013 = g3(r112, g107(1872757394, 61090037953, 1872757394, 61090037953))
r2014 = g5(r35)
r2015 = g100(1872757394, 61090037953, 1872757394, 61090037953)
r2016 = g0(61090037953, 61090037953)
r2017 = g0(61090037953, 61102620817)
r2018 = g0(61102620817, 61102620817)
r2019 = g94(1872757394, 61090037953)
r2020 = g102(1872757394, 61090037953)
r2021 = g95(1872757394, 61090037953)
r2022 = g95(1872757394, 61102620817)
r2023 = g357(g248(r2012, r2013, g538(r112, r2014, g92(1872757394, 61090037953, 1872757394, 61090037953), r522, r2014, g108(1872757394, 61090037953, 1872757394, 61090037953))), g265(g247(r114, g92(1872757394, 61090037953, 1872757394, 61102620817), r524, g108(1872757394, 61090037953, 1872757394, 61102620817)), r2015, g318(r112, r2014, g101(1872757394, 61090037953, 1872757394, 61090037953), r114, g101(1872757394, 61090037953, 1872757394, 61102620817))), g1163(g291(g3(r2014, r2014), r529, r2016, g252(r112, r2014, r2014), r532, r2016), g253(r112, r2014), r529, r2017, g253(r522, r2014), r532, r2017, g291(g3(r2014, r2014), r529, r2016, g253(r112, r2014), r529, r2017), g509(r529, r2018, r112, r532, r2018, r529, r2018)), g350(g668(r195, r2019, r2019, r254, r195, r2020, r2019), g593(g3(r112, r2014), g252(r195, r2019, r2021), r522, r2014, g252(r195, r2020, r2021)), r210, g252(r195, r2019, r2022), r545, g252(r195, r2020, r2022), g378(r195, g3(r2020, r2020), g3(r112, r2014), g252(r195, r2020, g103(1872757394, 61090037953)), r210, g252(r195, r2020, g103(1872757394, 61102620817)))), r0)
r2024 = g0(754978705, 61090037953)
r2025 = g262(r419, r114, r2024, r2016, r0)
r2026 = g7(r2014)
r2027 = g0(250610177, 61102620817)
r2028 = g6(g1(r2023), g704(g247(r1266, r555, r560, r2025), r2026, g254(r555, r420, r2025, r559, r0), r555, r1991, g262(r1931, r114, r2027, r2018, r0), r559, r0))
r2029 = g0(61112058081, 61102620817)
r2030 = g0(61112058081, 61112058081)
r2031 = g0(61126737985, 61126737985)
r2032 = g52(61112058081, 325058689)
r2033 = g267(r419, r114, 754978705, 61112058081, r2030, r0)
r2034 = g826(g255(g845(g48(61112058081, 325058689, 61112058081, 325058689), r114, g162(61112058081, 325058689, 61102620817, 325058689), r114, g162(61112058081, 325058689, 61112058081, 61126737985), r355, r2018, r112, g333(r2029, 325058689, 61126737985), r2030, r2031), g724(r195, r2032, r2032, r0, r0)), r1266, r356, r68, 325058693, 325058689, 325058697, 325058697, r0, r357, r0, r2033)
r2035 = g312(1282, 14782824642)
r2036 = g50(14782824642, 14782824642)
r2037 = g51(14782824642, 14782824642)
r2038 = g824(r346, r347, r270, 1282, 14782824642, r2035, r2035, r272, r2036, r272, r2037)
r2039 = g258(r2038, r2038, r0)
r2040 = g0(61130932433, 61130932433)
r2041 = g846(r2039, g255(r2031, r0), g142(14782824642, 61126737985, 61144563937), g157(14782824642, 61126737985, 61159243953), g1007(61144563937, 61144563937, r112, 61144563937, 61159243953, r114, 61144563937, 61130932433, 61159243953, 61159243953, r114, 61130932433, 61159243953, r2040), r0)
r2042 = g255(r2030, r0)
r2043 = g426(g293(r2034, r582, g433(r0, g296(r370, r369, r0), r370, r2018, r0, r0), g254(r0, g296(r2041, r2040, r0), r2041, r2042, r0)), g254(r0, r692, r691, r1991, r0), r2026, r692, r420, g258(g862(r369, r2018, r112, r2029, 3359637905, 61130932433, r114, g0(9113174433, 3359637905), r2027), g250(r2030, r2040, r114, g473(250610177, 61112058081, 9113174433, 61130932433), r1931, r690), r0))
r2044 = g50(14795407714, 14795407714)
r2045 = g52(359661921, 9860808881)
r2046 = g775(g744(359661921, 9860808881, 359661921, 9860808881, r114, 359661921, 9860808881, 14795407714, r2044, r195, r2045, r2045, r0), r1266, r700, r68, 9860808885, 9860808881, 9860808889, 9860808889, r0, r699, r0, r0, r1305)
r2047 = g396(r6, r187, r0)
r2048 = g6(g731(r2046, r582, r56, g1020(r356, r2044, r0, 14795407714, 325058689, 61170778161), r582, r582, g303(61170778161, 61170778161, r0)), g269(r2026, r421, r692, r2047, r692))
r2049 = g50(14818476130, 14818476130)
r2050 = g52(9113174433, 61090037953)
r2051 = g426(g524(r1266, r840, g744(9113174433, 61090037953, 9113174433, 61090037953, r114, 9113174433, 61090037953, 14818476130, r2049, r195, r2050, r2050, r0), r843, r2025), g254(r0, r845, r840, r1991, r0), r2026, r845, r420, g258(r2049, g247(r114, g12(9113174433, 14818476130, 250610177), r1931, r690), r0))
r2052 = g3(r2051, r56)
def r2053(x: Nat, y: Nat, z: Nat, w: Nat) -> Real: return (g90(r2028, (g90((g90(r2043, r2048) if pick(1, x, y, z, w) == 0 else r2043), r2052) if pick(3, x, y, z, w) == 0 else (g90(r2043, r2048) if pick(1, x, y, z, w) == 0 else r2043))) if pick(0, x, y, z, w) == 0 else r2028)
r2054 = g509(r1266, r1070, r2026, r1070, r420, r1070, r1991)
def r2055(x: Nat, y: Nat, z: Nat, w: Nat) -> Real: return (g90((g90(r2053(x, y, z, w), r2051) if pick(3, x, y, z, w) == 0 else r2053(x, y, z, w)), r2054) if pick(3, x, y, z, w) == 1 else (g90(r2053(x, y, z, w), r2051) if pick(3, x, y, z, w) == 0 else r2053(x, y, z, w)))
r2056 = g100(83888482, 61173923969, 83888482, 61173923969)
r2057 = g3(r114, g107(83888482, 61173923969, 83888482, 61173923969))
r2058 = g5(r36)
r2059 = g3(r112, r2058)
r2060 = g3(r2059, g101(83888482, 61173923969, 83888482, 61173923969))
r2061 = g3(g253(r522, r2058), g108(83888482, 61173923969, 83888482, 61173923969))
r2062 = g3(r114, g163(83888482, 61173923969, 14824767842, 61182312497))
r2063 = g3(r114, g101(83888482, 61173923969, 241174898, 8630829121))
r2064 = g91(83888482, 61173923969, 83888482, 61173923969)
r2065 = g3(r2059, g92(83888482, 61173923969, 83888482, 61173923969))
r2066 = g247(r112, g164(83888482, 61173923969, 14824767842, 61182312497), r112, g165(83888482, 61173923969, 241174898, 8630829121))
r2067 = g0(61173923969, 61173923969)
r2068 = g640(r2058, r2058, r1463, r2067)
r2069 = g252(g385(r112, r2058, r2058), r1465, r2067)
r2070 = g3(g5(r2059), g120(83888482, 61182312497, 14824767842, 61173923969))
r2071 = g0(61173923969, 8630829121)
r2072 = g309(r2059, leaf(3, 0, 0, 83888482, 1, 61182312497, 1, 14824767842, 8, 61173923969, 2), r2059, r1468, r2071)
r2073 = g0(61182312497, 61182312497)
r2074 = g50(14824767842, 14824767842)
r2075 = g3(r112, g120(241174898, 61182312497, 14824767842, 8630829121))
r2076 = g102(83888482, 61173923969)
r2077 = g94(83888482, 61173923969)
r2078 = g572(r210, r195, r2076, r2077)
r2079 = g1082(r2059, r195, r2076, g103(83888482, 61173923969))
r2080 = g95(83888482, 61173923969)
r2081 = g1082(g253(r522, r2058), r195, r2076, r2080)
r2082 = g166(14824767842, 61182312497)
r2083 = g103(241174898, 8630829121)
r2084 = g1001(r254, r195, r2077, r2082, r254, r195, r2077, r2083)
r2085 = g774(r68, r1355, g5(r1356), g5(r1356), r1355, r1280, r1280, r1949, r0)
r2086 = g267(r241, r114, 633341761, 61173923969, r2067, r0)
r2087 = g7(r2058)
r2088 = g0(633341761, 61182312497)
r2089 = g262(r241, r114, r2088, r2073, r0)
r2090 = g255(r2073, r0)
r2091 = g1195(r2085, r2086, r2087, g246(r2086, r1949, r0), g254(r2089, r1509, g609(r1480, r114, 399507986, 14824767842, r2074, r0), r2090, r0), r496, r1504, r0)
r2092 = g6(g255(g273(g273(r2056, r2057, r2060, r2061, r2062), g251(r2063, r2064, r2065, r2066), g251(r2068, r2069, r2070, g266(g5(r2059), r1466, r2071, r2068)), r2072, g524(r2073, r2074, r2075, r1474, r480)), g409(g266(r195, r2076, r2076, r2078), g265(r2079, r2081, g572(r210, r195, r2076, r2082)), g1204(r210, r195, r2076, r2083, r195, r2077, r2077), g276(g7(r2059), r195, r2077, r2080, r2084), r0)), r2091)
r2093 = g99(1138760515)
r2094 = g6(g424(g310(r2056, r2057, r2060, r2061, r2062, r2063), g628(g293(r114, g104(83888482, 61173923969, 1138760515), r2064, r2065), r2066, r112, g96(83888482, 61173923969, 1138760515), r2068), g526(r2069, g284(r2070, g5(r2059), r1466, r2071), g5(r2059), g105(83888482, 61173923969, 1138760515), r2068, r2072), g628(g254(r2059, g97(83888482, 61173923969, 1138760515), r2073, r2074, r2075), g247(r112, g116(1138760515, 14824767842, 61182312497), r1474, r480), r112, g105(241174898, 8630829121, 1138760515), g93(1138760515, 1138760515)), g365(g435(r195, r2076, r2076, r2078, r2079), g278(r2081, r210, g252(r195, r2076, r2082), r210, g252(r195, r2076, r2083)), g509(r210, g252(r195, r2076, r2093), r195, r2077, r2077, g7(r2059), g252(r195, r2077, r2080)), r2084, g276(r254, r195, r2077, r2093, r0), r0)), r2091)
r2095 = g50(14847841042, 14847841042)
r2096 = g1164(r667, r2092, r2094, r666, r0, g123(1138760515, 2024800289, 15167660034), g870(15167660034, 15167660034, r114, 15167660034, 14847841042, r2095, r0), r2095, r0)
r2097 = g50(15704524690, 15704524690)
r2098 = g52(59813923841, 10099884129)
r2099 = g0(61185459777, 61185459777)
r2100 = g1274(r6, 399507986, 61290315905, 12584225)
r2101 = g0(98568225, 61290315905)
r2102 = g0(12584225, 61290315905)
r2103 = g0(61290315905, 61290315905)
r2104 = g403(r29, g300(r30, r395, r2101), r31, r396, r2102, r2103, r0)
r2105 = g266(r2104, r56, r1509, r0)
r2106 = g350(g813(g524(r243, r1966, g453(59813923841, 10099884129, 59813923841, 10099884129, r114, 59813923841, 10099884129, 15704524690, r2097, r195, r2098, r2098, r210, r195, r2098, 15704524690, r0), g464(r68, 59813923845, 59813923841, 59813923849, 59813923849, r0, r1965, r0, r0), r776), r56, g368(r667, r2097, r0, g142(15704524690, 2024800289, 61298706049)), 61298706049, 61298706049, r114, 61298706049, 61185459777, r2099, r0), g446(r2087, r0, r1967, r459, r1966), r0, r1540, r459, r1539, g1265(r2100, r2105, r242))
r2107 = g0(59813923841, 61185459777)
r2108 = g0(39198919617, 61185459777)
r2109 = g252(r59, r2058, r59)
r2110 = g552(g249(r2058, r59, r59), r2109)
r2111 = g0(59813923841, 39198919617)
r2112 = g296(r2106, g845(r2099, g252(r112, r2058, r59), r2107, r977, r2108, g640(r2058, r59, r2058, r59), r1965, r2110, r2111, r86, r1538), r0)
r2113 = g50(15831400882, 15831400882)
r2114 = g52(18062770529, 234881201)
r2115 = g0(61407757969, 61407757969)
r2116 = g0(61517858417, 61517858417)
r2117 = g776(r1055, r1504, g139(241174898, 18062770529, 61625873537), g82(61625873537, 62506667297), 62506667297, 62506667297, r114, 62506667297, 61517858417, r2116, r0)
r2118 = g296(r2117, r2116, r0)
r2119 = g350(g280(g775(g619(18062770529, 234881201, 18062770529, 234881201, r114, g132(18062770529, 234881201, 15831400882), r2113, r195, r2114, r2114, r0), r243, r1055, r68, 18062770533, 18062770529, 18062770537, 18062770537, r0, r1054, r0, r0, r834), r1949, r56, g635(r810, r2113, r0, g157(15831400882, 1939865745, 62726865553), 62726865553, 62726865553, r114, 62726865553, 62769857153, g0(62769857153, 62769857153), r0), r1949, g296(g251(cdist(1, 34, 83888482, 4, 62769857153, 1, 62811815793, 0), cdist(1, 34, 83888482, 1, 62769857153, 1, 63876124913, 0), g151(62811815793, 65234015233), g140(63876124913, 65569559953)), g1007(65234015233, 65234015233, r114, 65569559953, 65234015233, r114, 65234015233, 61407757969, 65569559953, 65569559953, r112, 65569559953, 61407757969, r2115), r0)), g446(r2087, r0, r1973, r459, r1972), r0, r2118, r459, r2117, g249(r457, r1509, r56))
r2120 = g0(60091796465, 61407757969)
r2121 = g0(61407757969, 61517858417)
r2122 = g0(60091796465, 61517858417)
r2123 = g296(r2119, g845(r2115, g252(r112, r2058, r59), r2120, r977, r2121, g640(r2058, r59, r2058, r59), r1971, r2110, r2122, r86, r2116), r0)
def r2124(x: Nat, y: Nat, z: Nat, w: Nat) -> Real: return (g90(r2092, (g90((g90(r2096, r2112) if pick(1, x, y, z, w) == 1 else r2096), r2123) if pick(2, x, y, z, w) == 1 else (g90(r2096, r2112) if pick(1, x, y, z, w) == 1 else r2096))) if pick(0, x, y, z, w) == 0 else r2092)
r2125 = g366(r1047, r2092, r2094, r1048, g122(1138760515, 630194225, 15859712050), g50(15859712050, 15859712050), r0)
r2126 = g327(r68, g6(r143, r147))
r2127 = g50(15862859666, 15862859666)
r2128 = g52(56711185393, 61290315905)
r2129 = g464(r68, 56711185397, 56711185393, 56711185401, 56711185401, r0, r1955, r0, r0)
r2130 = g1240(g433(g524(r2126, r1956, g453(56711185393, 61290315905, 56711185393, 61290315905, r114, 56711185393, 61290315905, 15862859666, r2127, r195, r2128, r2128, r210, r195, r2128, 15862859666, r0), r2129, r2104), r242, r2089, r2127, r0, g79(15862859666, 61182312497, 65931313185)), r2087, r457, r1957, g396(r6, g33(399507986, 61290315905, 12584225), r2105), r242, r457, r1506)
r2131 = g0(65931313185, 65931313185)
r2132 = g296(r2130, r2131, r0)
r2133 = g601(r29, r30, r395, 98568225, 65933410881, r31, r396, 12584225, 65933410881, g0(65933410881, 65933410881), r0)
r2134 = g0(65971159121, 65971159121)
r2135 = g51(83888482, 15989735618)
r2136 = g825(r1463, r1948, g347(r270, 83888482, 15989735618), r2135, r272, r2135, r272, g50(15989735618, 15989735618), g312(15989735618, 15989735618))
r2137 = g0(98568225, 2044723281)
r2138 = g0(2044723281, 2044723281)
r2139 = g558(r29, r30, r395, r2137, r31, r396, 12584225, 2044723281, r2138, r0)
r2140 = g0(65976403361, 65976403361)
r2141 = g595(r700, r1504, g167(241174898, 9860808881, 66070780961), 66070780961, 66070780961, r114, 66070780961, 65976403361, r2140, r0, r2140, r0)
r2142 = g1115(g266(r835, r1949, r146, g433(g635(r2133, r830, r0, cdist(1, 25, 6669993874, 4, 65933410881, 1, 66542635041, 0), 66542635041, 66542635041, r114, 66542635041, 65971159121, r2134, r0), r1949, g258(r2136, r2136, r0), r2134, r0, g6(g157(15989735618, 65971159121, 66678947857), g142(15989735618, 65971159121, 66679996433)))), r2087, r457, r1970, g269(r0, r1509, r146, r459, g246(r2139, r1509, g157(399507986, 2044723281, 66681045009))), r457, r2141)
r2143 = g40(66678947857, 66678947857)
r2144 = g40(66679996433, 66678947857)
r2145 = g40(66681045009, 66678947857)
r2146 = g40(66679996433, 66679996433)
r2147 = g40(66681045009, 66679996433)
r2148 = g40(66681045009, 66681045009)
r2149 = g645(r2142, r2143, g247(r114, r2144, r977, r2145), r2146, g247(r976, r2147, r86, r2148), r0)
def r2150(x: Nat, y: Nat, z: Nat, w: Nat) -> Real: return (g90(r2124(x, y, z, w), (g90((g90(r2125, r2132) if pick(1, x, y, z, w) == 0 else r2125), r2149) if pick(2, x, y, z, w) == 0 else (g90(r2125, r2132) if pick(1, x, y, z, w) == 0 else r2125))) if pick(0, x, y, z, w) == 1 else r2124(x, y, z, w))
r2151 = g50(16002318770, 16002318770)
r2152 = g52(56711185393, 8630829121)
r2153 = g246(r388, r1509, g142(399507986, 246415425, 66682093585))
r2154 = g40(66682093585, 66682093585)
r2155 = g514(g524(r243, r1956, g744(56711185393, 8630829121, 56711185393, 8630829121, r114, 56711185393, 8630829121, 16002318770, r2151, r195, r2152, r2152, r0), r2129, r496), g252(r2087, r1957, r242), g254(r1311, g296(r2153, r2154, r0), r2153, r1507, r0), g3(r1506, r242), r2151, g247(r114, g8(16002318770, 284164129, 66682093585), r1310, r2154), r0)
r2156 = g50(16030629954, 16030629954)
r2157 = g52(61290315905, 41436577873)
r2158 = g255(r1557, r0)
r2159 = g334(r68, 41436577877, 41436577873, 41436577881, 41436577881, r0, r2158, r0)
r2160 = g14(83888482, 485490769, 630194225)
r2161 = g8(83888482, 485490769, 630194225)
r2162 = g430(r1047, r1957, r870, r1973, r1949, r1047, r0)
r2163 = g14(241174898, 485490769, 630194225)
r2164 = g430(r1047, r1506, r870, r2118, r1504, r1047, r0)
r2165 = g315(r1956, r2126, r242, g433(g278(g744(61290315905, 41436577873, 61290315905, 41436577873, r114, 61290315905, 41436577873, 16030629954, r2156, r195, r2157, r2157, r0), r2126, r1558, r2159, r2104), g255(r1955, r0), g458(r0, r1955, r114, 56711185393, 66683142641, 66683142641, 66683142641, r0), r2156, r0, g157(16030629954, 66683142641, 66715648017)), g252(r2087, g263(g259(r2160, r2161), r2162), r242), g1165(r457, r1509, r56, r2163, r2164, r242))
r2166 = g40(66715648017, 66715648017)
r2167 = g296(r2165, r2166, r0)
def r2168(x: Nat, y: Nat, z: Nat, w: Nat) -> Real: return (g90(r2150(x, y, z, w), (g90(r2155, r2167) if pick(2, x, y, z, w) == 1 else r2155)) if pick(1, x, y, z, w) == 0 else r2150(x, y, z, w))
r2169 = g278(g309(r243, r1967, r2087, r1967, r242), g3(r242, r1509), r146, r1540, r242)
r2170 = g40(66716696593, 66716696593)
r2171 = g430(r1047, r1970, r870, r1967, r1949, r1047, r0)
r2172 = g14(241174898, 347078801, 356515889)
r2173 = g430(r398, r2141, r385, r1540, r1504, r398, r0)
r2174 = g1115(g280(r1966, r243, r56, r782, g255(r1965, r0), g6(cdist(1, 36, 6274679314, 4, 59813923841, 1, 66717752257, 0), g629(66717752257, 66717752257, r114, 66717752257, 66716696593, r2170, r0))), r2087, g263(g259(r2161, r2160), r2171), r242, g269(r0, r1509, r146, r459, g246(r2139, r1509, g142(399507986, 2044723281, 67183313025))), g263(r2172, r2173), r242)
r2175 = g45(67183313025, 66716696593)
r2176 = g0(67183313025, 67183313025)
r2177 = g330(r2174, r2170, g247(r977, r2175, r86, r2176), r0)
def r2178(x: Nat, y: Nat, z: Nat, w: Nat) -> Real: return (g90(r2168(x, y, z, w), (g90(r2169, r2177) if pick(2, x, y, z, w) == 0 else r2169)) if pick(1, x, y, z, w) == 1 else r2168(x, y, z, w))
r2179 = g50(16034825042, 16034825042)
r2180 = g1164(r667, r2092, r2094, r666, r0, g128(1138760515, 2024800289, 16090402242), g870(16090402242, 16090402242, r114, 16090402242, 16034825042, r2179, r0), r2179, r0)
r2181 = g50(16321085650, 16321085650)
r2182 = g946(r1047, r2092, r2094, r1048, g121(1138760515, 630194225, 16334719666), g870(16334719666, 16334719666, r114, 16334719666, 16321085650, r2181, r0), r2181, r0)
r2183 = g91(434112786, 290455681, 434112786, 290455681)
r2184 = g0(67191701585, 67191701585)
r2185 = g94(434112786, 290455681)
r2186 = g7(g5(r37))
r2187 = g246(r1993, r489, r0)
r2188 = g628(g255(g372(r2183, g318(r112, g5(r37), g92(434112786, 290455681, 434112786, 290455681), r114, g92(434112786, 290455681, 434112786, 67191701585)), g3(g5(r37), g5(r37)), g3(r472, r1992), g253(r112, g5(r37)), g333(r472, 290455681, 67191701585), r472, r2184), g6(g378(r195, g3(r2185, r2185), g3(r112, g5(r37)), g252(r195, r2185, g95(434112786, 290455681)), r210, g252(r195, r2185, g95(434112786, 67191701585))), r0)), g247(r490, r1993, r2186, r2187), g267(r1931, r114, 250610177, 67191701585, r2184, r0), r489, r0)
r2189 = g609(r472, r114, 434112786, 16514024082, g50(16514024082, 16514024082), r0)
r2190 = g0(67196944689, 67196944689)
r2191 = g635(r2189, r2031, r0, g142(16514024082, 61126737985, 67216867601), 67216867601, 67216867601, r114, 67196944689, 67216867601, r2190, r0)
r2192 = g248(g524(r2034, r489, g254(r0, g296(r2191, r2190, r0), r2191, r2042, r0), g300(r788, r489, r356), g255(r2018, r0)), g269(r2186, r788, r420, r788, r1991), g1064(r2030, r2190, r0))
r2193 = g3(g1020(r2104, r2044, r0, 14795407714, 61290315905, 67234693297), r489)
r2194 = g0(67246228577, 67246228577)
r2195 = g6(r423, r0)
r2196 = g584(g266(r2046, r489, r146, g265(r2193, g168(434112786, 67234693297, 67319635697), g292(67319635697, 67319635697, r114, 67319635697, 67246228577, r2194, r0))), g282(r0, r788, r188, r787), r2186, r788, r2195)
r2197 = g0(10155461505, 67246228577)
r2198 = g330(r2196, r2194, g1147(g253(r112, r188), r2197, r188, r188, r786), r0)
r2199 = g0(67838673681, 67838673681)
r2200 = g418(r1050, r489, g169(434112786, 1968177553, 67890063873), 67890063873, 67890063873, r114, 67890063873, 67838673681, r2199, r0)
r2201 = g50(16557015106, 16557015106)
r2202 = g52(68594696337, 1949302881)
r2203 = g0(754978705, 68594696337)
r2204 = g0(68594696337, 68594696337)
r2205 = g262(r419, r114, r2203, r2204, r0)
r2206 = g255(r2204, r0)
r2207 = g334(r68, 68594696341, 68594696337, 68594696345, 68594696345, r0, r2206, r0)
r2208 = g296(r2200, r2199, r0)
r2209 = g430(r1047, r788, r388, r2208, r489, r1047, r0)
r2210 = g555(g266(r2200, r1266, r56, g433(g278(g619(68594696337, 1949302881, 68594696337, 1949302881, r114, g132(68594696337, 1949302881, 16557015106), r2201, r195, r2202, r2202, r0), r773, r2205, r2207, r781), g255(r2199, r0), g458(r0, r2199, r114, 67838673681, 68604133521, 68604133521, 68604133521, r0), r2201, r0, g157(16557015106, 68604133521, 68613570577))), r2186, r788, r420, r146, g263(r149, r2209), r1991)
r2211 = g40(68613570577, 68613570577)
r2212 = g296(r2210, r2211, r0)
def r2213(x: Nat, y: Nat, z: Nat, w: Nat) -> Real: return (g90(r2188, (g90((g90(r2192, r2198) if pick(1, x, y, z, w) == 1 else r2192), r2212) if pick(2, x, y, z, w) == 1 else (g90(r2192, r2198) if pick(1, x, y, z, w) == 1 else r2192))) if pick(0, x, y, z, w) == 0 else r2188)
r2214 = g50(16561209378, 16561209378)
r2215 = g52(10106176193, 19151192145)
r2216 = g255(r1272, r0)
r2217 = g412(r68, r1269, r1270, r2216, r0)
r2218 = g568(r1266, r697, g278(g744(10106176193, 19151192145, 10106176193, 19151192145, r114, 10106176193, 19151192145, 16561209378, r2214, r195, r2215, r2215, r0), r827, r1273, r2217, r783), g269(r2186, r698, r420, r698, r1991), r2214, r0)
r2219 = g100(434112786, 290455681, 434112786, 290455681)
r2220 = g5(r38)
r2221 = g0(68614619249, 68614619249)
r2222 = g0(68621959201, 68621959201)
r2223 = g102(434112786, 290455681)
r2224 = g7(r2220)
r2225 = g267(r419, r114, 754978705, 68621959201, r2222, r0)
r2226 = g6(g258(g702(r2219, r112, r2220, g101(434112786, 290455681, 434112786, 290455681), g261(r114, g101(434112786, 290455681, 434112786, 68614619249), r114, leaf(3, 1, 2, 434112786, 2, 68621959201, 1, 290455681, 1, 674234418, 2), g3(r2220, r2220), r472, r1992)), g399(g291(g253(r112, r2220), r472, g0(290455681, 68614619249), g253(r112, r2220), r1685, g0(290455681, 68621959201)), r472, r2221, r112, g333(r1685, 68614619249, 68621959201), r1692, r2222), g248(g668(r195, r2223, r2223, g766(r112, r2220), r195, r2223, g103(434112786, 290455681)), g276(r210, r195, r2223, g103(434112786, 68614619249), r0), r0)), g1195(r490, r1993, r2224, r2187, g1196(r1307, r114, 1510999233, 68614619249, r2221, r0, r489, r0), r2225, r1711, r0))
r2227 = g50(16563307314, 16563307314)
r2228 = g52(10155461505, 19044237409)
r2229 = g290(g524(r1266, r787, g744(10155461505, 19044237409, 10155461505, 19044237409, r114, 10155461505, 19044237409, 16563307314, r2227, r195, r2228, r2228, r0), r855, r1188), g252(r2224, r788, r420), g247(r788, r1308, r1755, r420), g255(r2227, r0))
r2230 = g50(16616785810, 16616785810)
r2231 = g52(10155461505, 290455681)
r2232 = g300(g453(10155461505, 290455681, 10155461505, 290455681, r114, 10155461505, 290455681, 16616785810, r2230, r195, r2231, r2231, r210, r195, r2231, 16616785810, r0), r855, r1993)
r2233 = g0(68624056353, 68624056353)
r2234 = g601(r29, r30, r395, 98568225, 68624056353, r31, r396, 12584225, 68624056353, r2233, r0)
r2235 = g0(68626154929, 68626154929)
r2236 = g350(g813(g246(r1266, r787, r2232), r146, g368(r2234, r2230, r0, g142(16616785810, 68624056353, 68721575329)), 68721575329, 68721575329, r114, 68626154929, 68721575329, r2235, r0), g252(r2224, r788, r2195), r0, r1755, r423, r1754, g249(r788, r1308, r146))
r2237 = g0(68626154929, 50203721969)
r2238 = g330(r2236, r2235, g1147(g253(r112, r62), r2237, r62, r62, r1753), r0)
r2239 = g40(68815945745, 68815945745)
r2240 = g403(r29, g300(r30, r395, g45(98568225, 68815945745)), r31, r396, g45(12584225, 68815945745), r2239, r0)
r2241 = g488(r787, r1266, r146, g433(r2232, r146, r2240, r2230, r0, g157(16616785810, 68815945745, 68816994321)), r2224, r788, r420, r146, g318(r788, r1308, r146, g865(r6, g170(12584225, 674234418, 630194225), r1047, r1755, r0), r420))
r2242 = g40(68816994321, 68816994321)
r2243 = g296(r2241, r2242, r0)
def r2244(x: Nat, y: Nat, z: Nat, w: Nat) -> Real: return (g90(r2226, (g90((g90(r2229, r2238) if pick(1, x, y, z, w) == 1 else r2229), r2243) if pick(2, x, y, z, w) == 1 else (g90(r2229, r2238) if pick(1, x, y, z, w) == 1 else r2229))) if pick(0, x, y, z, w) == 0 else r2226)
r2245 = g278(g309(r1266, r1053, r2224, r1053, r420), r1053, r1308, r1772, r420)
r2246 = g50(16743661602, 16743661602)
r2247 = g52(17411605009, 68818042929)
r2248 = g0(68818042929, 68818042929)
r2249 = g267(r419, r114, 754978705, 68818042929, r2248, r0)
r2250 = g300(g744(17411605009, 68818042929, 17411605009, 68818042929, r114, 17411605009, 68818042929, 16743661602, r2246, r195, r2247, r2247, r0), g464(r68, 17411605013, 17411605009, 17411605017, 17411605017, r0, r1051, r0, r0), r2249)
r2251 = g924(g247(g246(r1266, r1052, r2250), r56, r56, g255(r2246, r0)), r2224, r421, r1053, r1053, r56, r1308, r421, r1772)
r2252 = g1166(r1052, r1266, r56, r2250, r56, r56, r2246, r0, r2224, r1053, r420, r56, g538(r1053, r56, r1308, r1772, r420, r56))
def r2253(x: Nat, y: Nat, z: Nat, w: Nat) -> Real: return (g90(r2244(x, y, z, w), (g90((g90(r2245, r2251) if pick(1, x, y, z, w) == 0 else r2245), r2252) if pick(2, x, y, z, w) == 0 else (g90(r2245, r2251) if pick(1, x, y, z, w) == 0 else r2245))) if pick(0, x, y, z, w) == 1 else r2244(x, y, z, w))
r2254 = g1020(r2189, r2031, r0, 16514024082, 61126737985, 68821188705)
r2255 = g0(68821188705, 68821188705)
r2256 = g290(g524(r2034, r489, g254(r0, g296(r2254, r2255, r0), r2254, r2042, r0), g300(r698, r489, r356), g255(r2018, r0)), g252(r2224, r698, r420), g247(r698, r1308, r1714, r420), g1064(r2030, r2255, r0))
r2257 = bulk(4, 2, 2, 16745759730, 8, 16811819170, 13)
r2258 = bulk(4, 2, 2, 16745759730, 2, 16811819170, 13)
r2259 = bulk(4, 2, 2, 16745759730, 8, 16811819170, 7)
r2260 = bulk(4, 2, 2, 16745759730, 2, 16811819170, 7)
r2261 = g312(1282, 16811819170)
r2262 = g50(16811819170, 16811819170)
r2263 = g51(16811819170, 16811819170)
r2264 = g824(r346, r347, r270, 1282, 16811819170, r2261, r2261, r272, r2262, r272, r2263)
r2265 = g258(r2264, r2264, r0)
r2266 = g847(83888486, 16745759730)
r2267 = g51(83888486, 16745759730)
r2268 = g847(83888482, 16745759734)
r2269 = g51(83888482, 16745759734)
r2270 = g50(16745759734, 16745759730)
r2271 = g312(16745759734, 16745759730)
r2272 = g410(16745759738, 16745759738, r0)
r2273 = g51(83888482, 16745759730)
r2274 = g825(r1463, r1948, g347(r270, 83888482, 16745759730), r2273, r272, r2273, r272, g50(16745759730, 16745759730), g312(16745759730, 16745759730))
r2275 = g424(r2262, r2263, r2262, r2263, r0)
r2276 = g278(g258(g608(leaf(4, 4, 2, 16745759730, 8, 16811819170, 13, 16745759730, 8, 16811819170, 13), r114, leaf(4, 4, 2, 16745759730, 2, 16811819170, 13, 16745759730, 8, 16811819170, 13), r112, leaf(4, 4, 2, 16745759730, 8, 16811819170, 7, 16745759730, 8, 16811819170, 13), r524, leaf(4, 4, 2, 16745759730, 2, 16811819170, 7, 16745759730, 8, 16811819170, 13)), g299(leaf(4, 4, 2, 16745759730, 2, 16811819170, 13, 16745759730, 2, 16811819170, 13), g3(r112, leaf(4, 4, 2, 16745759730, 2, 16811819170, 7, 16745759730, 2, 16811819170, 13)), leaf(4, 4, 2, 16745759730, 8, 16811819170, 7, 16745759730, 8, 16811819170, 7), r114, leaf(4, 4, 2, 16745759730, 2, 16811819170, 7, 16745759730, 8, 16811819170, 7), leaf(4, 4, 2, 16745759730, 2, 16811819170, 7, 16745759730, 2, 16811819170, 7)), g251(g668(r195, r2257, r2257, r210, r195, r2258, r2257), g1001(r254, r195, r2259, r2257, r545, r195, r2260, r2257), g668(r195, r2258, r2258, r254, r195, r2260, r2258), g518(r195, r2259, r2259, r210, r195, r2260, r2259, r195, r2260, r2260))), r2085, r2265, g412(r68, g482(r1355, g5(r1356), r2266, r2267, g251(g5(r1356), r1355, r2267, r2266), r2268, r2269, r2270, r2271, g251(r2269, r2268, r2271, r2270)), g251(r1280, r1280, r2272, r2272), g258(r2274, r2274, r0), r0), r2275)
r2277 = g3(r2276, r56)
r2278 = g249(r773, r1957, r582)
r2279 = g249(r773, r1967, r582)
def r2280(x: Nat, y: Nat, z: Nat, w: Nat) -> Real: return (g90((g90(r2277, r2278) if pick(1, x, y, z, w) == 0 else r2277), r2279) if pick(1, x, y, z, w) == 1 else (g90(r2277, r2278) if pick(1, x, y, z, w) == 0 else r2277))
r2281 = g262(r25, r354, leaf(1, 0, 0, 12584225, 0, 16, 0, 68827480129, 0, 68831674385, 0), g46(68827480129, 68831674385, 68827480129, 68831674385), r0)
r2282 = g303(68827480129, 68827480129, r0)
r2283 = g262(leaf(2, 0, 0, 83888482, 1, 68831674385, 0, 83888482, 1, 68831674385, 0), r114, leaf(2, 0, 0, 83888482, 1, 68831674385, 0, 83888482, 4, 68831674385, 0), leaf(2, 0, 0, 83888482, 1, 68831674385, 1, 83888482, 1, 68831674385, 1), r0)
r2284 = g247(r2281, r2277, g249(r773, r2282, r2283), r582)
r2285 = g249(r2085, r56, r845)
def r2286(x: Nat, y: Nat, z: Nat, w: Nat) -> Real: return (g90((g90(r2280(x, y, z, w), r2284) if pick(2, x, y, z, w) == 0 else r2280(x, y, z, w)), r2285) if pick(3, x, y, z, w) == 0 else (g90(r2280(x, y, z, w), r2284) if pick(2, x, y, z, w) == 0 else r2280(x, y, z, w)))
r2287 = g249(r2085, r56, r1070)
def r2288(x: Nat, y: Nat, z: Nat, w: Nat) -> Real: return (g90(r2276, (g90(r2286(x, y, z, w), r2287) if pick(3, x, y, z, w) == 1 else r2286(x, y, z, w))) if pick(0, x, y, z, w) == 0 else r2276)
r2289 = g3(r2276, r146)
r2290 = g249(r2126, r1957, r582)
r2291 = g249(r2126, r1967, r582)
def r2292(x: Nat, y: Nat, z: Nat, w: Nat) -> Real: return (g90((g90(r2289, r2290) if pick(1, x, y, z, w) == 0 else r2289), r2291) if pick(1, x, y, z, w) == 1 else (g90(r2289, r2290) if pick(1, x, y, z, w) == 0 else r2289))
r2293 = g247(r2281, r2289, g249(r2126, r2282, r2283), r582)
r2294 = g249(r2126, r1949, r845)
def r2295(x: Nat, y: Nat, z: Nat, w: Nat) -> Real: return (g90((g90(r2292(x, y, z, w), r2293) if pick(2, x, y, z, w) == 0 else r2292(x, y, z, w)), r2294) if pick(3, x, y, z, w) == 0 else (g90(r2292(x, y, z, w), r2293) if pick(2, x, y, z, w) == 0 else r2292(x, y, z, w)))
r2296 = g249(r2126, r1949, r1070)
def r2297(x: Nat, y: Nat, z: Nat, w: Nat) -> Real: return (g90(r2288(x, y, z, w), (g90(r2295(x, y, z, w), r2296) if pick(3, x, y, z, w) == 1 else r2295(x, y, z, w))) if pick(0, x, y, z, w) == 1 else r2288(x, y, z, w))
# Left out here: 20 repetitive lines, which define r2302, r2305, r2309, r2311, r2314, r2317.

def r2318(x: Nat, y: Nat, z: Nat, w: Nat) -> Real: return g3(r254, (g90((g90(r2317(x, y, z, w), r2312) if pick(3, x, y, z, w) == 0 else r2317(x, y, z, w)), r2303) if pick(3, x, y, z, w) == 1 else (g90(r2317(x, y, z, w), r2312) if pick(3, x, y, z, w) == 0 else r2317(x, y, z, w))))
# Left out here: 8 repetitive lines, which define r2319, r2320, r2321, r2322, r2323, r2324, r2325, r2326.

def r2327(x: Nat, y: Nat, z: Nat, w: Nat) -> Real: return (g90(r2326(x, y, z, w), r2043) if pick(3, x, y, z, w) == 0 else r2326(x, y, z, w))
# Left out here: 15 repetitive lines, which define r2328, r2329, r2330, r2331, r2333, r2334, r2335, r2336, r2340.

def r2343(x: Nat, y: Nat, z: Nat, w: Nat) -> Real: return (g90(r2276, (g90((g90(r2340(x, y, z, w), r2341) if pick(2, x, y, z, w) == 1 else r2340(x, y, z, w)), r2342) if pick(3, x, y, z, w) == 1 else (g90(r2340(x, y, z, w), r2341) if pick(2, x, y, z, w) == 1 else r2340(x, y, z, w)))) if pick(0, x, y, z, w) == 0 else r2276)
r2344 = g3(r2085, r1072)
r2345 = g249(r2126, r1072, r1949)
r2346 = g249(r2126, r1949, r1072)
def r2347(x: Nat, y: Nat, z: Nat, w: Nat) -> Real: return (g90(r2343(x, y, z, w), (g90((g90(r2344, r2345) if pick(2, x, y, z, w) == 1 else r2344), r2346) if pick(3, x, y, z, w) == 1 else (g90(r2344, r2345) if pick(2, x, y, z, w) == 1 else r2344))) if pick(0, x, y, z, w) == 1 else r2343(x, y, z, w))
def r2348(x: Nat, y: Nat, z: Nat, w: Nat) -> Real: return (g90(r2347(x, y, z, w), (g90((g90(r2302(x, y, z, w), r2278) if pick(3, x, y, z, w) == 0 else r2302(x, y, z, w)), r2290) if pick(3, x, y, z, w) == 1 else (g90(r2302(x, y, z, w), r2278) if pick(3, x, y, z, w) == 0 else r2302(x, y, z, w)))) if pick(1, x, y, z, w) == 0 else r2347(x, y, z, w))
def r2349(x: Nat, y: Nat, z: Nat, w: Nat) -> Real: return (g90(r2348(x, y, z, w), (g90((g90(r2309(x, y, z, w), r2279) if pick(3, x, y, z, w) == 0 else r2309(x, y, z, w)), r2291) if pick(3, x, y, z, w) == 1 else (g90(r2309(x, y, z, w), r2279) if pick(3, x, y, z, w) == 0 else r2309(x, y, z, w)))) if pick(1, x, y, z, w) == 1 else r2348(x, y, z, w))
def r2350(x: Nat, y: Nat, z: Nat, w: Nat) -> Real: return g3(r254, (g90(r2349(x, y, z, w), (g90((g90(r2277, r2284) if pick(3, x, y, z, w) == 0 else r2277), r2293) if pick(3, x, y, z, w) == 1 else (g90(r2277, r2284) if pick(3, x, y, z, w) == 0 else r2277))) if pick(2, x, y, z, w) == 0 else r2349(x, y, z, w)))
def r2351(x: Nat, y: Nat, z: Nat, w: Nat) -> Real: return g284(r2350(x, y, z, w), r463(x, y, z, w), r465(x, y, z, w), r1974(x, y, z, w))
def r2352(x: Nat, y: Nat, z: Nat, w: Nat) -> Real: return (g90((g90(r489, r698) if pick(2, x, y, z, w) == 0 else r489), r2208) if pick(2, x, y, z, w) == 1 else (g90(r489, r698) if pick(2, x, y, z, w) == 0 else r489))
def r2353(x: Nat, y: Nat, z: Nat, w: Nat) -> Real: return (g90((g90(r2352(x, y, z, w), r788) if pick(3, x, y, z, w) == 0 else r2352(x, y, z, w)), r1053) if pick(3, x, y, z, w) == 1 else (g90(r2352(x, y, z, w), r788) if pick(3, x, y, z, w) == 0 else r2352(x, y, z, w)))
def r2354(x: Nat, y: Nat, z: Nat, w: Nat) -> Real: return g383(r254, r456(x, y, z, w), r424(x, y, z, w), r2353(x, y, z, w))
def r2355(x: Nat, y: Nat, z: Nat, w: Nat) -> Real: return g572(r254, r1947(x, y, z, w), r465(x, y, z, w), r2353(x, y, z, w))
r2356 = g290(g5(r9), r18, g3(r522, r36), r1181)
r2357 = g7(r2356)
r2358 = g300(g1021(g494(g5(r9), r112, r17, r112, r22), r112, r12, r112, g742(r9, r1181, r12), r522, r35, g5(r9)), r112, r22)
r2359 = g7(r2358)
def r2360(x: Nat, y: Nat, z: Nat, w: Nat) -> Real: return g1080((g90(r420, r421) if pick(0, x, y, z, w) == 0 else r420), r422, r423, (r5 if pick(0, x, y, z, w) == 1 else r0))
def r2361(x: Nat, y: Nat, z: Nat, w: Nat) -> Real: return (g90((g90(r426, r427) if pick(1, x, y, z, w) == 0 else r426), r429) if pick(1, x, y, z, w) == 1 else (g90(r426, r427) if pick(1, x, y, z, w) == 0 else r426))
def r2362(x: Nat, y: Nat, z: Nat, w: Nat) -> Real: return (g90((g90(r582, r692) if pick(2, x, y, z, w) == 0 else r582), r1072) if pick(2, x, y, z, w) == 1 else (g90(r582, r692) if pick(2, x, y, z, w) == 0 else r582))
def r2363(x: Nat, y: Nat, z: Nat, w: Nat) -> Real: return (g90((g90(r2362(x, y, z, w), r845) if pick(3, x, y, z, w) == 0 else r2362(x, y, z, w)), r1070) if pick(3, x, y, z, w) == 1 else (g90(r2362(x, y, z, w), r845) if pick(3, x, y, z, w) == 0 else r2362(x, y, z, w)))
def r2364(x: Nat, y: Nat, z: Nat, w: Nat) -> Real: return g383(r2359, r2360(x, y, z, w), r2361(x, y, z, w), r2363(x, y, z, w))
def r2365(x: Nat, y: Nat, z: Nat, w: Nat) -> Real: return g248(r2354(x, y, z, w), r2355(x, y, z, w), g420(r254, r2011(x, y, z, w), r2353(x, y, z, w), r2357, r1245(x, y, z, w), r1974(x, y, z, w), r2364(x, y, z, w)))
r2366 = g6(g5(r9), r17)
r2367 = g1199(r2366, r18)
def r2368(x: Nat, y: Nat, z: Nat, w: Nat) -> Real: return (g90((g90(r1949, r1957) if pick(0, x, y, z, w) == 0 else r1949), r1967) if pick(0, x, y, z, w) == 1 else (g90(r1949, r1957) if pick(0, x, y, z, w) == 0 else r1949))
def r2369(x: Nat, y: Nat, z: Nat, w: Nat) -> Real: return (g90((g90(r2368(x, y, z, w), r1970) if pick(1, x, y, z, w) == 0 else r2368(x, y, z, w)), r1973) if pick(1, x, y, z, w) == 1 else (g90(r2368(x, y, z, w), r1970) if pick(1, x, y, z, w) == 0 else r2368(x, y, z, w)))
def r2370(x: Nat, y: Nat, z: Nat, w: Nat) -> Real: return g252(r2367, r2369(x, y, z, w), r2363(x, y, z, w))
r2371 = g277(g277(g471(g253(r112, r9), r19, r20, r21, g3(r112, r37)), r112, r38, r1181), r112, r12, g5(g248(r128, r148, r152)))
r2372 = g7(r2371)
def r2373(x: Nat, y: Nat, z: Nat, w: Nat) -> Real: return (g90((g90(r489, r698) if pick(1, x, y, z, w) == 0 else r489), r2208) if pick(1, x, y, z, w) == 1 else (g90(r489, r698) if pick(1, x, y, z, w) == 0 else r489))
def r2374(x: Nat, y: Nat, z: Nat, w: Nat) -> Real: return (g90((g90(r2373(x, y, z, w), r788) if pick(2, x, y, z, w) == 0 else r2373(x, y, z, w)), r1053) if pick(2, x, y, z, w) == 1 else (g90(r2373(x, y, z, w), r788) if pick(2, x, y, z, w) == 0 else r2373(x, y, z, w)))
def r2375(x: Nat, y: Nat, z: Nat, w: Nat) -> Real: return g383(r2372, r2360(x, y, z, w), r460(x, y, z, w), r2374(x, y, z, w))
r2376 = g277(g277(g1113(g1200(r112, r9, r112, r19, r20), r21, r112, r37), r112, r38, r1181), r112, r12, g1236(r148, r152))
r2377 = g7(r2376)
def r2378(x: Nat, y: Nat, z: Nat, w: Nat) -> Real: return g284(r2375(x, y, z, w), r2377, r466(x, y, z, w), r2353(x, y, z, w))
r2379 = g1199(g5(g300(r175, r112, r15)), r23)
def r2380(x: Nat, y: Nat, z: Nat, w: Nat) -> Real: return g3(r466(x, y, z, w), r2363(x, y, z, w))
r2381 = g0(12584225, 19156435153)
r2382 = g396(r6, r2381, r0)
r2383 = g1022(r7, 98568225, 19156435153, r8, r2381, r0)
# Left out here: 10 repetitive lines, which define r2384, r2385, r2386, r2387, r2388, r2391, r2393.

def r2394(x: Nat, y: Nat, z: Nat, w: Nat) -> Real: return g420(r254, r1977(x, y, z, w), r1509, r210, r2388(x, y, z, w), r2391(x, y, z, w), r2393(x, y, z, w))
r2395 = g396(r6, r448, r0)
r2396 = g263(r452, r0)
def r2397(x: Nat, y: Nat, z: Nat, w: Nat) -> Real: return g249(r2369(x, y, z, w), r460(x, y, z, w), (g90((g90(r805, r2395) if pick(2, x, y, z, w) == 0 else r805), r2396) if pick(2, x, y, z, w) == 1 else (g90(r805, r2395) if pick(2, x, y, z, w) == 0 else r805)))
r2398 = g396(r6, r449, r0)
r2399 = g263(r453, r0)
def r2400(x: Nat, y: Nat, z: Nat, w: Nat) -> Real: return g249(r2369(x, y, z, w), r460(x, y, z, w), (g90((g90(r1994, r2398) if pick(2, x, y, z, w) == 0 else r1994), r2399) if pick(2, x, y, z, w) == 1 else (g90(r1994, r2398) if pick(2, x, y, z, w) == 0 else r1994)))
def r2401(x: Nat, y: Nat, z: Nat, w: Nat) -> Real: return g383(r210, (g90((g90(r2319(x, y, z, w), r698) if pick(1, x, y, z, w) == 0 else r2319(x, y, z, w)), r2208) if pick(1, x, y, z, w) == 1 else (g90(r2319(x, y, z, w), r698) if pick(1, x, y, z, w) == 0 else r2319(x, y, z, w))), r460(x, y, z, w), (g90((g90(r1995, r2389) if pick(2, x, y, z, w) == 0 else r1995), r2390) if pick(2, x, y, z, w) == 1 else (g90(r1995, r2389) if pick(2, x, y, z, w) == 0 else r1995)))
r2402 = g766(r112, r14)
def r2403(x: Nat, y: Nat, z: Nat, w: Nat) -> Real: return g331(r2402, r2387(x, y, z, w), r460(x, y, z, w), r2374(x, y, z, w), r254, r465(x, y, z, w), r2374(x, y, z, w), (g90((g90(r1995, r2389) if pick(3, x, y, z, w) == 0 else r1995), r2390) if pick(3, x, y, z, w) == 1 else (g90(r1995, r2389) if pick(3, x, y, z, w) == 0 else r1995)))
def r2404(x: Nat, y: Nat, z: Nat, w: Nat) -> Real: return g283(g3(r465(x, y, z, w), r1974(x, y, z, w)), (g90((g90(r805, r2395) if pick(3, x, y, z, w) == 0 else r805), r2396) if pick(3, x, y, z, w) == 1 else (g90(r805, r2395) if pick(3, x, y, z, w) == 0 else r805)), g3(r465(x, y, z, w), r1974(x, y, z, w)), (g90((g90(r1994, r2398) if pick(3, x, y, z, w) == 0 else r1994), r2399) if pick(3, x, y, z, w) == 1 else (g90(r1994, r2398) if pick(3, x, y, z, w) == 0 else r1994)), r2402, r465(x, y, z, w), r2361(x, y, z, w), r2353(x, y, z, w))
def r2405(x: Nat, y: Nat, z: Nat, w: Nat) -> Real: return g477(g251(r1975(x, y, z, w), g293(r1550(x, y, z, w), r1977(x, y, z, w), r1978(x, y, z, w), r1980(x, y, z, w)), g272(r254, g252(r2011(x, y, z, w), r460(x, y, z, w), r430(x, y, z, w)), r254, r2055(x, y, z, w), r430(x, y, z, w), r254, (g90((g90(r2178(x, y, z, w), r2180) if pick(2, x, y, z, w) == 0 else r2178(x, y, z, w)), r2182) if pick(2, x, y, z, w) == 1 else (g90(r2178(x, y, z, w), r2180) if pick(2, x, y, z, w) == 0 else r2178(x, y, z, w))), r460(x, y, z, w)), g420(r254, (g90(r2213(x, y, z, w), r2218) if pick(2, x, y, z, w) == 0 else r2213(x, y, z, w)), r460(x, y, z, w), r254, (g90(r2253(x, y, z, w), r2256) if pick(2, x, y, z, w) == 0 else r2253(x, y, z, w)), r460(x, y, z, w), r2318(x, y, z, w))), g273(g246(r461(x, y, z, w), r1974(x, y, z, w), r2321(x, y, z, w)), g265(r2322(x, y, z, w), r2325(x, y, z, w), g572(r254, r2324(x, y, z, w), r465(x, y, z, w), r430(x, y, z, w))), g420(r254, r2327(x, y, z, w), r430(x, y, z, w), r254, (g90((g90(r2331(x, y, z, w), r2096) if pick(3, x, y, z, w) == 0 else r2331(x, y, z, w)), r2125) if pick(3, x, y, z, w) == 1 else (g90(r2331(x, y, z, w), r2096) if pick(3, x, y, z, w) == 0 else r2331(x, y, z, w))), r465(x, y, z, w), r2334(x, y, z, w)), r2336(x, y, z, w), r2351(x, y, z, w)), r2365(x, y, z, w), g248(r2370(x, y, z, w), r2378(x, y, z, w), g293(r2379, r2380(x, y, z, w), r2384(x, y, z, w), r2386(x, y, z, w))), g251(r2394(x, y, z, w), g265(r2397(x, y, z, w), r2400(x, y, z, w), r2401(x, y, z, w)), g266(r2392, r1245(x, y, z, w), r2374(x, y, z, w), r2403(x, y, z, w)), r2404(x, y, z, w)))
def r2406(x: Nat, y: Nat, z: Nat, w: Nat) -> Real: return g249(r464(x, y, z, w), (r5 if pick(1, x, y, z, w) == 1 else r0), (r5 if pick(3, x, y, z, w) == 0 else r0))
r2407 = g303(2054162457, 2054162457, r0)
r2408 = g0(2054162453, 2054162453)
r2409 = g296(r2407, r2408, r0)
r2410 = g865(r6, r189, r2407, r56, r0)
r2411 = g323(r190, r2407, r146, r0)
def r2412(x: Nat, y: Nat, z: Nat, w: Nat) -> Real: return (g90((g90(r2409, r2410) if pick(2, x, y, z, w) == 0 else r2409), r2411) if pick(2, x, y, z, w) == 1 else (g90(r2409, r2410) if pick(2, x, y, z, w) == 0 else r2409))
def r2413(x: Nat, y: Nat, z: Nat, w: Nat) -> Real: return g804(g494(g269(r254, r1244(x, y, z, w), r1246(x, y, z, w), (r1486 if outer(6, x, y, z, w) == 0 else r1550(x, y, z, w)), r1245(x, y, z, w)), (r1696 if outer(12, x, y, z, w) == 0 else (g90((g90(r1742(x, y, z, w), r1768) if pick(3, x, y, z, w) == 0 else r1742(x, y, z, w)), r1775) if pick(3, x, y, z, w) == 1 else (g90(r1742(x, y, z, w), r1768) if pick(3, x, y, z, w) == 0 else r1742(x, y, z, w)))), r1776(x, y, z, w), (r1911 if outer(5, x, y, z, w) == 0 else (g90((g90(r1919(x, y, z, w), r1920) if pick(2, x, y, z, w) == 0 else r1919(x, y, z, w)), r1921) if pick(2, x, y, z, w) == 1 else (g90(r1919(x, y, z, w), r1920) if pick(2, x, y, z, w) == 0 else r1919(x, y, z, w)))), r1922(x, y, z, w)), r2405(x, y, z, w), r2406(x, y, z, w), r2412(x, y, z, w))
def r2414(x: Nat, y: Nat, z: Nat, w: Nat) -> Real: return g349(r2413(x, y, z, w), r2413(y, x, z, w), r2413(z, y, x, w), r2413(x, z, y, w), r2413(y, z, x, w), r2413(z, x, y, w))
r2415 = g50(10624184326, 10624184322)
r2416 = g312(10624184326, 10624184322)
r2417 = g777(10624184322, 10624184322, 10624184322, 10624184322)
r2418 = g512(r2415, r2416, r2416, r2415, r1315, r1315, r2417, r2417, r0, r0)
r2419 = g50(14020517574, 14020517570)
r2420 = g50(14020517570, 14020517570)
r2421 = g670(r2419, r1580, r2420, r0, r0)
r2422 = g312(14020517574, 14020517570)
r2423 = g413(r2420, 14020517570, 14020517570)
r2424 = g512(r2419, r2422, r2422, r2419, r1580, r1580, r2423, r2423, r0, r0)
def r2425(x: Nat, y: Nat, z: Nat, w: Nat) -> Real: return g471(r0, (g3(r2418, r1245(x, y, z, w)) if outer(6, x, y, z, w) == 0 else r0), (g3(r2421, r1776(x, y, z, w)) if outer(12, x, y, z, w) == 0 else r0), (g3(r2424, r1922(x, y, z, w)) if outer(5, x, y, z, w) == 0 else r0), r0)
def r2426(x: Nat, y: Nat, z: Nat, w: Nat) -> Real: return g349(r2425(x, y, z, w), r2425(y, x, z, w), r2425(z, y, x, w), r2425(x, z, y, w), r2425(y, z, x, w), r2425(z, x, y, w))
def r2427(x: Nat, y: Nat, z: Nat, w: Nat) -> Real: return g6(r2414(x, y, z, w), r1169(x, y, z, w))
def r2428(x: Nat, y: Nat, z: Nat, w: Nat) -> Real: return g6(r2426(x, y, z, w), r1175(x, y, z, w))
r2429 = g0(68832727169, 68832727169)
r2430 = g263(g538(r6, r7, r3, r6, r8, r2), r0)
r2431 = g367(r2430, r56, r56, r56, r146, r2409)
r2432 = g252(r25, r25, r32)
r2433 = g252(r25, r25, r190)
r2434 = g0(69109552513, 69109552513)
r2435 = g330(g273(g282(r0, g264(r56, r56, r146, r146, r2409), r25, g282(r0, g249(r146, r146, r2409), r25, g282(r0, r2409, r32, g489(r2407, r2408, r114, 68832727169, 2054162453, r2429, r0)))), g247(g257(r2430, r2430, r56, r56), r2409, g263(r25, r0), g252(g263(r32, r0), r2410, r56)), g282(r0, g264(r56, r56, r146, r2409, r146), r25, g282(r0, g249(r146, r2409, r146), r25, g282(g246(r2407, r146, r0), r146, r190, r2240))), r2431, r2431), g1253(r2432, r2432, r2429, g356(r2432, r2433, r2433, r2432), g45(68832727169, 68815945745), g253(r112, r2432), 69109552513, 68832727169), g1086(g3(r2433, r2433), r2239, g3(r112, r2433), 69109552513, 68815945745, r2434), r0)
r2436 = g6(r459, r0)
r2437 = g0(69470265153, 69470265153)
r2438 = g330(r1189, g499(g310(r1190, r1191, r1192, r1193, r1194, r1195), g293(r1196, r550, r1197, r1198), g265(g260(r114, 1052777141, 69470265153, r310, r1176), r1199, r1201), g501(r1203, r1204, r1206, r1207, r1208, g260(r1202, 69470265153, 18360570897, r324, r1178)), g285(r1210, r1212, r1213, r1215, r1216, r1217, g333(r1211, 69470265153, 18697163953))), g409(r1219, g353(r1220, r1221, r1222, r1223, g333(r524, 69470265153, 532677985)), r1226, g248(r1227, r1228, g462(r112, 69470265153, 490733921, r1229)), g310(r1230, g260(r114, 69470265153, 382731617, r1231, r425), r1232, g254(r1224, g0(69470265153, 1052777137), g3(r1184, r1184), r833, r1233), g480(r112, r1184, 69470265153, 234881201, r1185, r1185, r1187), g533(r112, r1185, 69470265153, 19044237409, r2437))), r0)
r2439 = g249(r421, r457, r2436)
r2440 = g0(98568225, 2008023137)
r2441 = g0(2008023137, 2008023137)
r2442 = g558(r29, r30, r395, r2440, r31, r396, 12584225, 2008023137, r2441, r0)
r2443 = g255(r2441, r0)
r2444 = g845(g297(r0, r2436, r2195, r1234, r459, g269(r0, r2195, r1234, r459, g247(r0, r1234, r423, r2438))), r2439, r1234, r2436, g252(r2195, g323(g778(1052777141, 485490769, r65, g38(1052777137, 485490769), g247(r69, g39(1052777137, 485490769), r112, r50), g5(r48), g0(382731617, 485490769), g427(r1182, 1052777137, 485490769, r1184, r181, r1185, 754978705, 485490769)), r870, r1234, g947(r551, r1699, r0, r0, r0, r0)), r242), r2436, g252(r2436, g323(g874(1052777141, 2008023137, r65, g38(1052777137, 2008023137), g768(r69, g39(1052777137, 2008023137), r112, 532677985, 2008023137), 490733921, 2008023137, 382731617, 2008023137, g295(r1182, 1052777137, 2008023137, r1184, 633341761, 2008023137, r1185, 754978705, 2008023137)), r2442, r1234, g947(r551, r2443, r0, r0, r0, r0)), r420), g257(r457, r2436, r420, r56), r1234, g257(r421, r2436, r242, r146), r1234)
# Left out here: 47 repetitive lines.

r2492 = g875(g948(r2468, r2472, r2472, r2468, g45(70153928785, 70144491537), g3(r112, r2468), g45(70956089441, 70144491537), g3(r2468, r2468), 70884786337, 70884786337), g271(r2487, 70884786337, 70145540145, r2487, 70884786337, 70148685905), g271(r2488, 298844561, 70884786337, r2489, 333447377, 70884786337), g583(g247(r2468, r2472, r2472, r2468), 70884786337, 70153928785, r112, r2468, 70884786337, 70956089441), g768(r2473, r2459, r2474, 70148685905, 70145540145), g271(r2477, 298844561, 70145540145, r2478, 333447377, 70145540145), g271(r2479, 70153928785, 70145540145, r2480, 70956089441, 70145540145), g279(r2473, r2460, r2477, 298844561, 70148685905, r2478, 333447377, 70148685905), g271(r2479, 70148685905, 70153928785, r2480, 70956089441, 70148685905), g360(r2470, r2470, r280, r2470, r2471, r2471, r2470, r340), g735(g356(r2470, r2472, r2472, r2470), 298844561, 70153928785, r112, r2470, 298844561, 70956089441), g318(r2471, r2471, r278, g356(r2471, r2472, r2472, r2471), g0(333447377, 70153928785)), r112, r2471, 333447377, 70956089441, r2472, r2472, r2461, g462(g3(r112, r2472), 70956089441, 70153928785, r2491))
r2493 = g0(70962384721, 70962384721)
r2494 = g0(71219285745, 71219285745)
r2495 = g0(71469892897, 71469892897)
r2496 = g0(71555876289, 71555876289)
r2497 = g0(71652349681, 71652349681)
r2498 = g0(72037177617, 72037177617)
r2499 = g0(72457653793, 72457653793)
r2500 = g1151(g79(83888482, 1500512417, 72694633857), g130(83888482, 1500512417, 73055343777), 72694633857, 72694633857, r114, 72694633857, 73055343777, r114, 72694633857, 72457653793, 73055343777, 73055343777, r112, 73055343777, 72457653793, r2499, r0)
r2501 = g0(73401370561, 73401370561)
r2502 = g0(73531393041, 73531393041)
r2503 = g0(73599549745, 73599549745)
r2504 = g365(g368(r1280, r80, r0, g575(g136(83888486, 1500512417, 73619487985), g154(73619487985, 74641839185), 74641839185, 74641839185, r114, 71652349681, 74641839185, r2497, r0)), g278(g368(r1280, r80, r0, g575(g130(83888486, 1500512417, 74982636737), g154(74982636737, 76001842257), 76001842257, 76001842257, r114, 72037177617, 76001842257, r2498, r0)), r0, r1306, g7(r82), r0), g282(r0, r426, r83, r2451), g282(r0, r420, r84, r1993), g405(633341761, 1500512417, r0, r1313), g461(g282(r0, r1308, r85, r0), g7(r109), r2500, g287(19156435153, 1500512417, r0), r242, r254, g551(g126(241174898, 1500512417, 76342632801), 76342632801, 76342632801, r114, 76342632801, 73401370561, r2501, r0), r210, g551(g81(241174898, 1500512417, 76902570609), 76902570609, 76902570609, r114, 76902570609, 73531393041, r2502, r0), g248(g79(399507986, 1500512417, 77346112097), g292(77346112097, 77346112097, r114, 77346112097, 73599549745, r2503, r0), g80(399507986, 1500512417, 77385957409))))
r2505 = g0(77388055649, 77388055649)
r2506 = g0(77461456721, 77461456721)
r2507 = real(196)
r2508 = real(224)
r2509 = real(28)
r2510 = real(64)
r2511 = real(16)
r2512 = g0(77584141329, 77584141329)
r2513 = g0(77786515361, 77786515361)
r2514 = g35(72457653793)
r2515 = g0(77914441329, 77914441329)
r2516 = g37(72457653793)
r2517 = g326(r64, g463(72457653793, 72457653793, r114, 72457653793, 77786515361, r2513, r195, r2514, r2514, r210, r195, r2514, 77786515361, r0), r68, g513(72457653793, 72457653793, r114, 72457653793, 77914441329, r2515, r195, r2516, r2516, r210, r195, r2516, 77914441329, r0))
r2518 = g0(77786515361, 77914441329)
r2519 = g300(g246(g330(g326(r64, g262(g172(1500512417, 1500512417), r114, g38(77388055649, 1500512417), r2505, r0), r68, g262(g173(1500512417, 1500512417), r114, g39(77461456721, 1500512417), r2506, r0)), g279(r2507, r2505, r2508, 77461456721, 77388055649, g5(r2509), 78022445377, 77388055649), g382(r2510, r2506, g5(r2511), 78022445377, 77461456721, g0(78022445377, 78022445377)), r0), r1949, g848(cdist(1, 130, 83888482, 1, 78022445377, 1, 78177688849, 0), cdist(1, 130, 83888482, 4, 78022445377, 1, 81886495873, 0), g174(78177688849, 85183181473), g82(85183181473, 86032522049), ldist(11, 81886495873, 86489712065), g82(86489712065, 87659910145), g733(86032522049, 86032522049, r114, 86032522049, 87659910145, r114, 86032522049, 77584141329, 87659910145, 87659910145, r112, 87659910145, 77584141329, r2512, r0))), g7(r81), g984(r0, r2517, g250(r2507, r2513, r2508, r2518, r2510, r2515), r0, r80, r2517))
r2520 = g3(r112, r82)
r2521 = g3(r112, r83)
r2522 = g3(r81, r80)
r2523 = g3(r2509, r2522)
r2524 = g3(r2511, r2522)
r2525 = g253(r112, r84)
r2526 = g253(r112, r85)
r2527 = g265(g809(r2493, r114, 70962384721, 71219285745, r112, 70962384721, 71469892897, r114, 70962384721, 71555876289, r112, 71652349681, 70962384721, g295(r114, 72037177617, 70962384721, g5(r2520), 70962384721, 382731617, g5(r2521), 70962384721, 69994545233), g1255(r112, r84, 70962384721, 290455681, r112, r85, 70962384721, 1510999233, r1329, 70962384721, 72457653793), g295(r522, 70962384721, 73401370561, r1334, 70962384721, 73531393041, r114, 70962384721, 73599549745), g295(r112, 70962384721, 77385957409, r114, 70962384721, 77584141329, g5(r2523), 70962384721, 77786515361), g439(g5(r2524), 70962384721, 77914441329, r114, 87995454417, 70962384721, r2494), g295(r114, 71219285745, 71469892897, r112, 71219285745, 71555876289, r114, 71652349681, 71219285745)), g1000(g295(r112, 72037177617, 71219285745, r2520, 71219285745, 382731617, r2521, 71219285745, 69994545233), g295(r2525, 71219285745, 290455681, r2526, 71219285745, 1510999233, r1331, 71219285745, 72457653793), r524, 71219285745, 73401370561, r1340, 71219285745, 73531393041, r112, 71219285745, 73599549745, r114, 71219285745, 77385957409, r112, 71219285745, 77584141329, r2523, 71219285745, 77786515361), g1000(g439(r2524, 71219285745, 77914441329, r112, 87995454417, 71219285745, r2495), g295(r114, 71555876289, 71469892897, r112, 71652349681, 71469892897, r114, 72037177617, 71469892897), g5(r2520), 382731617, 71469892897, g5(r2521), 71469892897, 69994545233, g3(r112, r84), 71469892897, 290455681, g3(r112, r85), 71469892897, 1510999233, r1329, 72457653793, 71469892897, r522, 73401370561, 71469892897))
r2528 = g482(g295(r1334, 71469892897, 73531393041, r114, 71469892897, 73599549745, r112, 71469892897, 77385957409), g295(r114, 77584141329, 71469892897, g5(r2523), 77786515361, 71469892897, g5(r2524), 77914441329, 71469892897), g844(r114, 87995454417, 71469892897, r2496, r114, 71652349681, 71555876289), g295(r112, 72037177617, 71555876289, r2520, 71555876289, 382731617, r2521, 71555876289, 69994545233), g251(g295(r2525, 71555876289, 290455681, r2526, 71555876289, 1510999233, r1331, 72457653793, 71555876289), g295(r524, 73401370561, 71555876289, r1340, 71555876289, 73531393041, r112, 71555876289, 73599549745), g295(r114, 71555876289, 77385957409, r112, 77584141329, 71555876289, r2523, 77786515361, 71555876289), g439(r2524, 77914441329, 71555876289, r112, 87995454417, 71555876289, r2497)), g295(r114, 72037177617, 71652349681, g5(r2520), 71652349681, 382731617, g5(r2521), 71652349681, 69994545233), g1255(r112, r84, 71652349681, 290455681, r112, r85, 71652349681, 1510999233, r1329, 71652349681, 72457653793), g295(r522, 71652349681, 73401370561, r1334, 71652349681, 73531393041, r114, 71652349681, 73599549745), g295(r112, 71652349681, 77385957409, r114, 71652349681, 77584141329, g5(r2523), 71652349681, 77786515361), g1000(g439(g5(r2524), 71652349681, 77914441329, r114, 71652349681, 87995454417, r2498), g295(r2520, 72037177617, 382731617, r2521, 72037177617, 69994545233, r2525, 72037177617, 290455681), r2526, 72037177617, 1510999233, r1331, 72037177617, 72457653793, r524, 72037177617, 73401370561, r1340, 72037177617, 73531393041, r112, 72037177617, 73599549745, r114, 72037177617, 77385957409))
r2529 = g0(382731617, 69994545233)
r2530 = g0(1510999233, 69994545233)
r2531 = g409(g271(r112, 72037177617, 77584141329, r2523, 72037177617, 77786515361), g1239(r2524, 72037177617, 77914441329, r112, 72037177617, 87995454417, r82, r82, r1229), g720(r82, r83, r83, r82, r2529, g356(r82, r84, r84, r82), 382731617, 290455681, g356(r82, r85, r85, r82), r1428), g1201(r82, r109, r109, r82, 72457653793, 382731617, g253(r522, r82), 73401370561, 382731617, g356(r82, r114, r114, r82), 382731617, 73531393041), g618(g295(r2520, 382731617, 73599549745, g5(r2520), 382731617, 77385957409, r2520, 77584141329, 382731617), g295(g446(r64, r82, r2522, r2522, r82), 77786515361, 382731617, g446(r68, r82, r2522, r2522, r82), 77914441329, 382731617, r2520, 87995454417, 382731617), g388(g3(r83, r83), r2450, g356(r83, r84, r84, r83), 290455681, 69994545233, g356(r83, r85, r85, r83), r2530), g356(r83, r109, r109, r83), 72457653793, 69994545233, g253(r522, r83), 73401370561, 69994545233, g356(r83, r114, r114, r83), 73531393041, 69994545233))
r2532 = g0(1510999233, 290455681)
r2533 = g356(r84, r2522, r2522, r84)
r2534 = g409(g295(r2521, 73599549745, 69994545233, g5(r2521), 69994545233, 77385957409, r2521, 77584141329, 69994545233), g295(g446(r64, r83, r2522, r2522, r83), 77786515361, 69994545233, g446(r68, r83, r2522, r2522, r83), 77914441329, 69994545233, r2521, 87995454417, 69994545233), g1253(r84, r84, r1992, g247(r84, r85, r85, r84), r2532, g247(r84, r109, r109, r84), 72457653793, 290455681), g295(g3(r522, r84), 73401370561, 290455681, g247(r84, r114, r114, r84), 73531393041, 290455681, r2525, 73599549745, 290455681), g618(g295(g3(r112, r84), 290455681, 77385957409, r2525, 77584141329, 290455681, g3(r64, r2533), 77786515361, 290455681), g1239(g3(r68, r2533), 77914441329, 290455681, r2525, 87995454417, 290455681, r85, r85, r1307), g893(g247(r85, r109, r109, r85), 72457653793, 1510999233, g3(r522, r85), 73401370561, 1510999233, r85, r114, r114, r85, 1510999233, 73531393041), r2526, 1510999233, 73599549745, g3(r112, r85), 1510999233, 77385957409, r2526, 77584141329, 1510999233))
r2535 = g356(r85, r2522, r2522, r85)
r2536 = g356(r109, r2522, r2522, r109)
r2537 = real(56)
r2538 = real(32)
r2539 = g356(r114, r2522, r2522, r114)
r2540 = g0(87995454417, 87995454417)
r2541 = g386(g1255(r64, r2535, 77786515361, 1510999233, r68, r2535, 77914441329, 1510999233, r2526, 87995454417, 1510999233), g1244(r109, r109, r2499, r522, r109, 72457653793, 73401370561, r1467, 72457653793, 73531393041), g295(r1331, 72457653793, 73599549745, r1329, 72457653793, 77385957409, r1331, 72457653793, 77584141329), g1255(r64, r2536, 72457653793, 77786515361, r68, r2536, 72457653793, 77914441329, r1331, 87995454417, 72457653793), g618(g662(r522, r2501, r522, r114, 73401370561, 73531393041, r524, 73401370561, 73599549745), g295(r522, 73401370561, 77385957409, r524, 77584141329, 73401370561, g253(r2537, r2522), 73401370561, 77786515361), g1239(g253(r2538, r2522), 73401370561, 77914441329, r524, 87995454417, 73401370561, r114, r114, r2502), r1340, 73531393041, 73599549745, r1334, 73531393041, 77385957409, r1340, 77584141329, 73531393041), g393(g3(r64, r2539), 77786515361, 73531393041, g3(r68, r2539), 77914441329, 73531393041, r1340, 87995454417, 73531393041, r2503, g271(r114, 73599549745, 77385957409, r112, 77584141329, 73599549745), g295(r2523, 77786515361, 73599549745, r2524, 77914441329, 73599549745, r112, 87995454417, 73599549745), g0(77385957409, 77385957409), g271(r114, 77584141329, 77385957409, g5(r2523), 77786515361, 77385957409)), g1114(g5(r2524), 77914441329, 77385957409, r114, 87995454417, 77385957409, r2512, g295(r2523, 77584141329, 77786515361, r2524, 77584141329, 77914441329, r112, 87995454417, 77584141329), g274(g252(r2507, r2522, r2522), r2513, g252(r2508, r2522, r2522), r2518, r2523, 87995454417, 77786515361), g382(g252(r2510, r2522, r2522), r2515, r2524, 87995454417, 77914441329, r2540)))
r2542 = g471(g368(g6(r1279, g1078(r1298, r1298, r1303, r1303)), r80, r0, g248(g270(cdist(1, 28, 7323267410, 1, 1500512417, 1, 88327894337, 0), g151(88327894337, 91368732417), g154(91368732417, 92291469969), g292(92291469969, 92291469969, r114, 92291469969, 70962384721, r2493, r0)), g1016(g156(7323267410, 1500512417, 92602926273), 92602926273, 94830078513, 94830078513, 94830078513, r114, 94830078513, 71219285745, r2494, r0), g586(g161(10427042754, 1500512417, 95537865137), 95537865137, 95537865137, r114, 95537865137, 71469892897, r2495, r0, g175(10427042754, 1500512417, 96103047041), 96103047041, 96103047041, r114, 96103047041, 71555876289, r2496, r0))), r2504, r2519, g255(g477(r2527, r2528, r2531, r2534, r2541), r0), g3(g601(r29, r30, r395, 98568225, 1500512417, r31, r396, 12584225, 1500512417, r80, r0), r1489))
r2543 = g984(r0, r2542, r2540, r0, r86, r2542)
r2544 = g0(1598030033, 1598030033)
r2545 = g601(r29, r30, r395, 98568225, 1598030033, r31, r396, 12584225, 1598030033, r2544, r0)
r2546 = g255(r87, r0)
r2547 = g706(r1280, r2544, r0, r2546, r0)
r2548 = g0(1869612081, 1869612081)
r2549 = g267(r419, r114, 754978705, 1869612081, r2548, r0)
r2550 = g433(r2549, r426, r1268, r2548, r0, r0)
r2551 = g464(r68, 1598030037, 1598030033, 1598030041, 1598030041, r0, r2544, r0, r0)
r2552 = g1088(r2550, r2551, r2546, r195, 1611665249, 1598030033, 1869612081, 1590689905)
r2553 = g1088(r2550, r2551, r2546, r195, 1611665249, 1590689905, 1869612081, 1598030033)
r2554 = g284(r0, g263(r130, r0), r1313, r2546)
r2555 = g284(r0, g287(1598030033, 19156435153, r0), r242, r2546)
r2556 = g3(r86, r86)
r2557 = g3(r59, r118)
r2558 = g3(r59, r119)
r2559 = g0(96631526913, 96631526913)
r2560 = g330(g310(r2543, g1118(r0, r1548, r56, r242, r459, r2545, r1518, r799, r1548, r1489, r2545, g1160(g248(r2547, r2547, r0), r0, g265(r2552, r2553, r0), r2554, r0, r2555, r0), r242, r118, r1311), g249(r457, r1518, r2436), r2543, g1118(r0, r1548, r56, r242, r459, r2545, r1518, r799, r1548, r1489, r2545, g1160(g248(r2547, r2547, r0), r0, g265(r2553, r2552, r0), r2555, r0, r2554, r0), r242, r119, r1311), g249(r457, r1518, r2436)), g1244(r522, r2556, r2540, r112, g921(g253(r86, r2557), r86, r2558, r2557, r86, r2558, r86), 87995454417, 284164129, r925, 96631526913, 87995454417), g382(g753(g449(r2557, r2557, r2557, r2558), r2558, r2557, r2558, r2558), r1310, g3(r112, g259(r2557, r2558)), 96631526913, 284164129, r2559), r0)
r2561 = g0(97000624865, 97000624865)
r2562 = g0(97317291185, 97317291185)
r2563 = g0(97395938337, 97395938337)
r2564 = g0(97733577521, 97733577521)
r2565 = g551(g79(434112786, 1590689905, 97921274497), 97921274497, 97921274497, r114, 97921274497, 97733577521, r2564, r0)
# Left out here: 25 repetitive lines.

r2591 = g265(r2589, g248(g295(r112, 98308195569, 98231649425, r112, 98231649425, 103240695873, r114, 98572438817, 98231649425), g295(r2583, 98792638481, 98231649425, r2584, 98927904257, 98231649425, r114, 106362310913, 98231649425), g872(r2567, r112, 98308195569, 103240695873, r114, 98572438817, 98308195569, g271(r2583, 98792638481, 98308195569, r2584, 98927904257, 98308195569), r114, 106362310913, 98308195569, g0(103240695873, 103240695873))), g393(r114, 98572438817, 103240695873, r2583, 98792638481, 103240695873, r2584, 98927904257, 103240695873, g462(r114, 106362310913, 103240695873, r2571), g1279(r2509, r2582, 98572438817, 98792638481, r2511, r2582, 98572438817, 98927904257), g250(r112, g0(106362310913, 98572438817), g252(r2507, r2582, r2582), r2572, g252(r2508, r2582, r2582), r2577), g550(r2509, r2582, 106362310913, 98792638481, g252(r2510, r2582, r2582), r2574), g462(g3(r2511, r2582), 106362310913, 98927904257, r2590)))
r2592 = g1113(r2578, g255(g248(g653(r2561, r112, 97000624865, 97317291185, r112, 97395938337, 97000624865, r2579, 97000624865, 532677985, r2580, 97000624865, 41436577873, r2581, 97000624865, 69994545233, g646(g295(r1590, 97000624865, 97733577521, r112, 97000624865, 98231649425, r112, 97000624865, 98308195569), g271(r112, 97000624865, 103240695873, r114, 97000624865, 98572438817), r2583, 97000624865, 98792638481, r2584, 97000624865, 98927904257), g1153(g844(r114, 97000624865, 106362310913, r2562, r112, 97395938337, 97317291185), r2579, 532677985, 97317291185, r2580, 97317291185, 41436577873, r2581, 97317291185, 69994545233, g295(r1590, 97733577521, 97317291185, r112, 97317291185, 98231649425, r112, 98308195569, 97317291185), g271(r112, 97317291185, 103240695873, r114, 98572438817, 97317291185), r2583, 98792638481, 97317291185, r2584, 98927904257, 97317291185)), r2586, r2591), r0), r799, r1698)
r2593 = g984(r0, r2592, r2590, r0, r124, r2592)
r2594 = g433(r392, r426, r1268, r391, r0, r0)
r2595 = g52(1611665249, 325058689)
r2596 = g1118(r0, r1741, r56, r420, r459, r2545, r1768, r356, r1741, r1698, r2545, g6(g892(g1025(r488, r357, r2544, r0, r0), r251, r195, r1562, g178(1598030033, 325058689), r251, r195, r1565, g179(1598030033, 325058689), r260, r195, r1568, g180(1598030033, 325058689), r260, r195, r1570, g181(1598030033, 325058689), g305(r195, r1573, g182(1598030033, 325058689), r2594, r2551, r357, r195, r2595, g171(1026556305, 1598030033))), r0), r420, r131, r1993)
r2597 = g3(r62, r129)
r2598 = g3(r59, r131)
r2599 = g0(106362310913, 290455681)
r2600 = g253(r112, r124)
r2601 = g0(106647523825, 106647523825)
r2602 = g1089(g499(r2593, g1118(r0, r1724, r56, r242, r423, r356, r1724, r810, r1768, r1698, r356, g365(g1025(r488, r357, r809, r0, r0), r0, r0, r0, g1004(r2594, r811, r357, r195, r2595, 1026556305, 1939865745), r0), r242, r129, r1558), g249(r421, r457, r1768), r2596, g529(r457, r1724, r56, r420, g249(r421, r1741, r56), r242)), g318(r124, r124, r2590, g356(r124, r2597, r2597, r124), r2587), g1262(g356(r124, r2598, r2598, r124), r2599, r2600, 106647523825, 106362310913, r2597, r2597, r1557), g583(g247(r2597, r2598, r2598, r2597), 290455681, 41436577873, r112, r2597, 106647523825, 41436577873), g3(r2598, r2598), r1992, g3(r112, r2598), 106647523825, 290455681, r2601, r0)
# Left out here: 24 repetitive lines.

r2627 = g1118(r0, r1775, r56, r420, r459, r398, r1724, r781, r1775, r1698, r398, g265(g273(g266(r488, r399, r2626, r0), r0, r0, r0, g1088(r2594, g334(r68, 347078805, 347078801, 347078809, 347078809, r0, r399, r0), r2626, r195, 1611665249, 347078801, 1026556305, 1949302881)), r0, g804(r0, r0, g300(r1772, r1711, r398), r2626)), r420, r134, r1993)
r2628 = g333(g385(r112, r124, r124), 106362310913, 114226628465)
r2629 = g3(r59, r134)
r2630 = g0(114226628465, 290455681)
r2631 = g0(114351411201, 114351411201)
r2632 = g0(114619846913, 114619846913)
r2633 = g251(g310(r2593, r2625, g249(r421, r1775, r2436), r2596, r2627, g249(r421, r1741, r2436)), g255(g350(g1261(r124, r124, r2590, r2628), g1262(g921(g253(r124, r2598), r124, r2629, r2598, r124, r2629, r124), r2599, r2600, 106362310913, 114351411201, r124, r124, r2622), g389(g449(r124, r2598, r124, r2629), r2598, r124, r2629, r124), r2630, g3(r112, r124), g0(114351411201, 114226628465), g382(g753(g449(r2598, r2598, r2598, r2629), r2629, r2598, r2629, r2629), r1992, g3(r112, g259(r2598, r2629)), 114351411201, 290455681, r2631)), r0), g310(r2625, r2593, g249(r421, r1741, r2436), r2627, r2596, g249(r421, r1775, r2436)), g255(g350(g1261(r124, r124, r2622, r2628), g1262(g921(g253(r124, r2629), r124, r2598, r2629, r124, r2598, r124), r2630, r2600, 114619846913, 114226628465, r124, r124, r2590), g389(g449(r124, r2629, r124, r2598), r2629, r124, r2598, r124), r2599, g3(r112, r124), g0(106362310913, 114619846913), g382(g753(g449(r2629, r2629, r2629, r2598), r2598, r2629, r2598, r2598), r1992, g3(r112, g259(r2629, r2598)), 114619846913, 290455681, r2632)), r0))
r2634 = g0(1994391761, 1994391761)
r2635 = g601(r29, r30, r395, 98568225, 1955594433, r31, r396, 12584225, 1955594433, g0(1955594433, 1955594433), r0)
r2636 = g251(g1090(r835, r2208, r56, r837, r2208, r0, r836, r114, 13380878705, 1994391761, r2634, r0, r2208, r1050, r489, r2634, r0, r0), g917(r493, r2436, r2209, r0, r149), g1119(r136, r0, r2209, r0, r149), g256(r2436, g430(r2635, g296(r851, r850, r0), r388, r1733, r497, r2635, r0), r0, r150))
r2637 = g50(16822304930, 16822304930)
r2638 = g52(114905055457, 61173923969)
r2639 = g0(114905055457, 114905055457)
r2640 = g775(g619(114905055457, 61173923969, 114905055457, 61173923969, r114, g132(114905055457, 61173923969, 16822304930), r2637, r195, r2638, r2638, r0), r243, g601(r29, r30, r395, 98568225, 114905055457, r31, r396, 12584225, 114905055457, r2639, r0), r68, 114905055461, 114905055457, 114905055465, 114905055465, r0, r2639, r0, r0, r2086)
r2641 = g1020(r388, r2637, r0, 16822304930, 246415425, 2014314609)
r2642 = g303(2014314609, 2014314609, r0)
r2643 = g1205(r2640, r788, r56, g338(r2641, r788, r356, r489, r2642, r0), r515, r2436, r2209, r0, r149, r788, r805, r146, r56, r2436, g246(r2442, r859, r0), r0, r153)
# Left out here: 25 repetitive lines.

r2669 = g1084(r62, r2666, r62, r2667, r62, r2668, r2666, r62, r2667, r62, r2668, r62)
r2670 = g3(r62, r59)
r2671 = g356(r62, r2670, r2670, r62)
r2672 = g5(r2665)
r2673 = g3(r68, g1278(g253(r62, r2666), r62, r2667, r62, r2668, r2666, r62, r2667, r62, r2668, r62))
r2674 = g446(r68, r62, r2670, r2670, r62)
r2675 = g3(r62, r138)
r2676 = g3(r62, r718)
r2677 = g3(r62, r847)
r2678 = g3(r522, g389(g591(g269(r522, r62, r2675, r62, r2676), r62, r2677, r522, r2675, r62), r2676, r62, r2677, r62))
r2679 = g3(r62, r139)
r2680 = g3(r62, r140)
r2681 = g3(r68, g1229(r62, r2679, r62, r2680, r2679, r62, r2680, r62))
r2682 = g3(r522, g921(g253(r62, r178), r62, r180, r178, r62, r180, r62))
r2683 = g921(g602(g449(r2666, r2666, r2666, r2667), r2666, r2668, r2667, r2666, r2667, r2667, r2667, r2668), r2668, r2666, r2668, r2667, r2668, r2668)
r2684 = g337(g602(g253(r2666, r2670), r2667, r2670, r2670, r2666, r2670, r2667, r2670, r2668), r2668, r2670)
r2685 = g494(g389(g449(r2666, r62, r2667, r62), r62, r2666, r62, r2667), r62, r2668, r2668, r62)
r2686 = g1278(g253(r2666, r2670), r2667, r2670, r2668, r2670, r2670, r2666, r2670, r2667, r2670, r2668)
r2687 = g1084(r2666, r62, r2667, r62, r2668, r62, r62, r2666, r62, r2667, r62, r2668)
r2688 = g3(r68, g1278(g253(r2666, r62), r2667, r62, r2668, r62, r62, r2666, r62, r2667, r62, r2668))
r2689 = g3(r68, g1084(r2666, r2670, r2667, r2670, r2668, r2670, r2670, r2666, r2670, r2667, r2670, r2668))
r2690 = g781(r2688, r912, g3(r522, g389(g602(g248(g591(g1263(g753(g340(g269(r522, r2666, r2675, r2666, r2676), r2666, r2677, g385(r522, r2667, r2675)), r2667, r2676, r2667, r2677), r522, r2668, r2675, r2668, r2676), r2668, r2677, r522, r2675, r2666), g385(r522, r2675, r2667), g252(r522, r2675, r2668)), r2676, r2666, r2676, r2667, r2676, r2668, r2677, r2666), r2677, r2667, r2677, r2668)), r913, r2688, r914, g3(r68, g982(g389(g494(g576(g247(r2666, r2679, r2666, r2680), r2667, r2679, r2667, r2680), r2668, r2679, r2668, r2680), r2679, r2666, r2679, r2667), r2679, r2668, r2680, r2666, r2680, r2667, r2680, r2668)), r915, r2688, r916, r2688, r917)
r2691 = g356(r2670, r62, r62, r2670)
r2692 = g446(r68, r2670, r62, r62, r2670)
r2693 = g3(r68, g1084(r2670, r2666, r2670, r2667, r2670, r2668, r2666, r2670, r2667, r2670, r2668, r2670))
r2694 = g385(r2511, r2670, r2670)
r2695 = g290(g607(r2511, r2687, r904, r2688, r905, r2511, g602(g602(g253(r2666, r2666), r2666, r2667, r2666, r2668, r2667, r2666, r2667, r2667), r2667, r2668, r2668, r2666, r2668, r2667, r2668, r2668), r906), g250(r2689, r909, r2688, r910, r2689, r911), r2690, g811(g483(g3(r522, g921(g602(g576(g494(g253(r2666, r178), r2666, r180, r2667, r178), r2667, r180, r2668, r178), r2668, r180, r178, r2666, r178, r2667, r178, r2668), r180, r2666, r180, r2667, r180, r2668)), 10155461505, 290455681, g3(r68, g919(r2666, r2667, g5(r2668))), 10155461505, 115041371681, g252(r2511, r2670, r2670), r850), g607(r2511, r2691, r918, g252(r2538, r2670, r2670), r919, r2511, r2691, r920), r2692, r921, r2693, r924, r2694, r926, g250(r2692, r927, r2694, r928, r2692, r929)))
r2696 = g3(r522, g290(g753(g385(r522, r2670, r2675), r2670, r2676, r2670, r2677), g385(r522, r2675, r2670), g253(r2676, r2670), g3(r2677, r2670)))
r2697 = g3(r68, g1076(r2670, r2679, r2670, r2680, r2679, r2670, r2680, r2670))
r2698 = g3(r522, g389(g449(r2670, r178, r2670, r180), r178, r2670, r180, r2670))
# Left out here: 15 repetitive lines.

r2714 = g251(g279(r2712, r1033, g290(g753(g340(g494(g376(g385(r522, r2675, r178), r522, r2675, r180, g253(r2676, r178)), r2676, r180, r2677, r178), r2677, r180, g385(r522, r178, r2675)), r178, r2676, r178, r2677), g252(r522, r180, r2675), g3(r180, r2676), g253(r180, r2677)), 9113174433, 290455681, g3(r112, g528(g253(r522, r2675), r2676, r2677)), 115041371681, 9113174433), g250(r2700, r784, r2703, r1034, r2701, r1035), g279(r2701, r1036, r2704, 290455681, 10152312881, r2705, 115041371681, 10152312881), g1006(r522, g1229(r2679, r2679, r2679, r2680, r2680, r2679, r2680, r2680), r790, r522, g1076(r2679, r62, r62, r2679, r62, r2680, r2680, r62), r1038, r522, g1076(r2679, r62, r2680, r62, r62, r2679, r62, r2680), r1039))
r2715 = g0(115041371681, 115041371681)
r2716 = g386(g279(r2701, r1017, r2704, 13584302945, 290455681, r2705, 115041371681, 13584302945), g250(g252(r522, r2670, r2670), r801, r2708, r1018, r2709, r1019), g250(r2708, r1020, r2710, r1021, r2708, r1022), g279(r2708, r1023, r2711, 10959717105, 290455681, g253(r522, r2670), 115041371681, 10959717105), r2713, r2714, g251(g483(g3(r112, g701(g602(g253(r2679, r178), r2679, r180, r2680, r178, r2680, r180, r178, r2679), r178, r2680, g3(r180, r2679), g3(r180, r2680))), 472907969, 290455681, g3(r522, g552(r2679, r2680)), 115041371681, 472907969, r2700, r800), g279(r2701, r1040, r2704, 290455681, 10953424993, r2705, 115041371681, 10953424993), g279(r2700, r823, r2704, 12756975889, 290455681, r2705, 115041371681, 12756975889), g382(g753(g449(r178, r178, r178, r180), r180, r178, r180, r180), r1992, g3(r112, g259(r178, r180)), 115041371681, 290455681, r2715)))
r2717 = g447(g811(g1147(r2665, r849, r2511, r2669, r877), g607(r2511, r2671, r879, g252(r2538, r62, r62), r880, r2511, r2671, r881), g252(r2538, r62, r62), r882, r2672, r883, r2673, r885, g250(r2674, r887, r2672, r888, r2674, r889)), g1135(r2672, r890, r2678, r892, r2672, r893, g250(r2681, r894, r2672, r895, r2672, r896), g1239(r2682, 14738787057, 290455681, g253(r68, r62), 14738787057, 115041371681, r2511, r2683, r786), g1006(r2511, r2684, r899, r2511, r2685, r901, r2511, r2686, r903)), r2695, r2699, g894(g247(r2672, r972, r2672, r973), g483(r2682, 17289969889, 290455681, g253(r68, r62), 115041371681, 17289969889, r2700, r828), g431(r522, r2669, r975, g3(r522, r2671), r978, r2701, r979), g431(r522, r2671, r980, r2701, r981, r2702, r983), r2706, g285(r2707, g250(g252(r522, r2670, r2670), r701, r2708, r999, g252(r68, r2670, r2670), r1001), g250(r2708, r1002, r2709, r1004, r2708, r1005), g250(r2710, r1008, r2708, r1009, r2708, r1010), g483(r2711, 9872343969, 290455681, g253(r522, r2670), 115041371681, 9872343969, r2700, r838), g431(r522, r2671, r1011, r2701, r1012, r2702, r1013), g250(r2701, r1014, r2703, r1015, r2701, r1016))), r2716)
r2718 = g572(r2436, r2195, g323(g1081(g0(633341765, 485490769), r65, g38(633341761, 485490769), r69, g39(633341761, 485490769), g695(g0(298844561, 485490769), r49, r182, r436, r181)), r870, r444, g397(r240, r1699, r0, r0, r0)), r426)
r2719 = g1113(g310(g269(r0, r770, r56, r423, r873), g269(r0, r1126, r56, r423, r1127), g249(r421, r1123, r56), g282(g1202(r2636, r2643, r2648, r2636, g248(r2643, r2648, g269(g263(r1078, r0), r692, r56, r577, r2649)), r2662, r2663, g529(r1072, r573, r56, r56, r583, r2664)), r420, r178, r1993), g282(g741(r2662, g278(r2663, g249(r1072, r573, r56), r56, r577, r2664), r2636, r2643, r2648, r2636, g248(r2643, r2648, g269(g263(r1078, r0), r692, r56, r583, r2649))), r420, r180, r1993), g249(r421, r1139, r56)), g255(r2717, r0), r254, g845(r2718, g257(r421, r457, r426, r444), r56, g257(r427, r2195, r242, r444), r56, g257(r429, r2436, r420, r444), r56, g257(r457, r427, r420, r444), r56, g257(r421, r429, r242, r444), r56))
r2720 = g1006(r692, r1548, r56, r1072, r1518, r56, r845, r1548, r56)
r2721 = g437(r2719, r254, g845(r2718, g257(r421, r2436, r426, r444), r146, g249(r427, r2436, r2195), r444, g257(r429, r2436, r420, r444), r56, g257(r427, r2436, r420, r444), r146, g249(r421, r429, r2436), r444), r254, g781(r2436, g252(r2436, g323(g778(754978709, 286261313, r65, g38(754978705, 286261313), g247(r69, g39(754978705, 286261313), r112, r33), g5(r2003), r1534, g295(r1927, 754978705, 286261313, r1928, 633341761, 286261313, r1929, 1052777137, 286261313)), r1521, r1936, g947(r1265, r1522, r0, r0, r0, r0)), r426), g257(r457, r2436, r426, r56), r1936, g257(r427, r2436, r242, r146), r1936, g249(r429, r2436, r2436), r1936, g249(r457, r427, r2436), r1936, g257(r429, r2436, r242, r56), r1936), g251(g1006(r1967, r382, r56, r1957, r416, r56, r1967, r382, r56), g1006(r1973, r382, r56, r1970, r416, r56, r1973, r382, r56), r2720, r2720))
r2722 = g247(r59, r2109, r2109, r59)
r2723 = g356(r59, r86, r86, r59)
r2724 = g250(r86, r2099, r2722, r2107, r2723, r2108)
r2725 = g5(r1000)
r2726 = g247(r59, r86, r86, r59)
r2727 = g333(r2725, 61407757969, 61185459777)
r2728 = g333(g356(r59, r2109, r2109, r59), 60091796465, 61185459777)
r2729 = g333(r2726, 61517858417, 61185459777)
r2730 = g356(r2109, r86, r86, r2109)
r2731 = g356(r2109, r59, r59, r2109)
r2732 = g247(r2109, r86, r86, r2109)
r2733 = g333(r2731, 59813923841, 61407757969)
r2734 = g271(g385(r112, r2109, r2109), 59813923841, 60091796465, r2732, 59813923841, 61517858417)
r2735 = g247(r2109, r59, r59, r2109)
r2736 = g247(r86, r59, r59, r86)
r2737 = g253(r112, r2556)
r2738 = g333(r2736, 39198919617, 61407757969)
r2739 = g1235(r86, r2109, r2109, r86, 60091796465, 39198919617)
r2740 = g333(r2737, 39198919617, 61517858417)
r2741 = g356(r86, r59, r59, r86)
r2742 = g447(r2724, g427(r2725, 61185459777, 65931313185, r2725, g45(61185459777, 66716696593), r2726, 61185459777, 67183313025), g1161(r2727, g6(r2728, r2729), r1000, 61185459777, 66678947857, r2725, g45(61185459777, 66679996433), g814(r2723, 61185459777, 66681045009, r1000, 61185459777, 66715648017)), g248(g996(r977, g0(61185459777, 115144131601), r2109, r2109, r1965, r2730, r2111), g427(r2731, 59813923841, 65931313185, r2731, g45(59813923841, 66716696593), r2732, 59813923841, 67183313025), g1161(r2733, r2734, r2735, 59813923841, 66678947857, r2731, g45(59813923841, 66679996433), g814(r2730, 59813923841, 66681045009, r2735, 59813923841, 66715648017))), g248(g427(g253(r112, r2109), 59813923841, 115144131601, r2556, r1538, r2736, 39198919617, 65931313185), g382(r2736, g45(39198919617, 66716696593), r2737, 39198919617, 67183313025, r2738), g1161(r2739, g300(r2740, r2741, g45(39198919617, 66678947857)), r2736, 39198919617, 66679996433, g3(r112, r2556), g45(39198919617, 66681045009), g1058(r2741, 39198919617, 66715648017, r1000, 39198919617, 115144131601))), g273(g274(r86, r2131, r1000, g45(65931313185, 66716696593), r2723, 67183313025, 65931313185), g295(r1000, 61407757969, 65931313185, r2722, 60091796465, 65931313185, r2723, 61517858417, 65931313185), g1019(r2725, g45(65931313185, 66678947857), r1000, 65931313185, 66679996433, r2726, 65931313185, 66681045009), g1058(r2725, 65931313185, 66715648017, r976, 115144131601, 65931313185), g247(r86, r2170, r2723, r2175)))
# Left out here: 7 repetitive lines.

r2750 = g731(g775(g453(115212288321, 115233259809, 115212288321, 115233259809, r114, 115212288321, 115233259809, 16959670162, r2745, r195, r2746, r2746, r210, r195, r2746, 16959670162, r0), r1266, g601(r29, r30, r395, 98568225, 115233259809, r31, r396, 12584225, 115233259809, r2747, r0), r68, 115233259813, 115233259809, 115233259817, 115233259817, r0, r2747, r0, r0, r2749), r489, r56, g368(r2446, r2745, r0, g175(16959670162, 1016070305, 115252134001)), r489, r489, g303(115252134001, 115252134001, r0))
r2751 = g50(17086546082, 17086546082)
r2752 = g52(67838673681, 68594696337)
r2753 = g3(g644(r59, r59, r188, g249(r59, r188, r59)), r2197)
r2754 = g656(r2725, 67246228577, 68613570577)
r2755 = g656(g309(g3(r59, r188), r59, r59, r59, r188), 10155461505, 68613570577)
r2756 = g0(115259473953, 115259473953)
r2757 = g296(g273(g269(r0, r2192, r146, r459, r2196), g1147(r2436, g1026(r2750, r2186, r421, r1053, r1053, r56, r1991), r2218, r2436, r146), g269(r0, r2192, r146, r459, r2210), g269(r0, r2332, r56, r459, g6(g433(g524(r1266, r2200, g744(67838673681, 68594696337, 67838673681, 68594696337, r114, 67838673681, 68594696337, 17086546082, r2751, r195, r2752, r2752, r0), g464(r68, 67838673685, 67838673681, 67838673689, 67838673689, r0, r2199, r0, r0), r2205), r56, r667, r2751, r0, g142(17086546082, 2024800289, 115261571089)), g269(r2186, r421, r2208, r2047, r2208))), g249(r2218, r2436, r146)), g285(g293(r86, r2194, r2753, r2754), g1058(r1000, 67246228577, 115261571089, r977, 67246228577, 115259473953), g246(g640(r59, r188, r59, r188), r786, r2755), g1058(g552(g249(r59, r188, r59), g252(r59, r59, r188)), 10155461505, 115261571089, g252(r112, r59, r188), 10155461505, 115259473953), g247(r86, r2211, r2725, g40(68613570577, 115261571089)), g472(r976, 115259473953, 68613570577, r86, g40(115261571089, 115261571089)), g246(r977, g45(115259473953, 115261571089), r2756)), r0)
r2758 = g3(r2014, r0)
r2759 = g50(17097031922, 17097031922)
r2760 = g52(115212288321, 1939865745)
r2761 = g278(g744(115212288321, 1939865745, 115212288321, 1939865745, r114, 115212288321, 1939865745, 17097031922, r2759, r195, r2760, r2760, r0), r1266, r810, r811, r2749)
r2762 = g1020(r2139, r2759, r0, 17097031922, 2044723281, 115262619793)
r2763 = g303(115262619793, 115262619793, r0)
r2764 = g249(r692, r2195, r56)
r2765 = g1265(g436(g12(1016070305, 115262619793, 1282), g25(1016070305, 115262619793, 1282), r2758, r188, g6(r158, r158)), g399(g266(r2761, r845, r146, g338(r2762, r845, r2446, r582, r2763, r0)), r2026, r2764, g263(r188, r0), r871, r0, r867), r426)
r2766 = g7(g265(r0, r2758, r105))
r2767 = g50(17112762258, 17112762258)
r2768 = g52(114979504385, 115272057089)
r2769 = g0(115272057089, 115272057089)
r2770 = g267(r419, r114, 754978705, 115272057089, r2769, r0)
r2771 = g278(g1198(114979504385, 115272057089, 114979504385, 115272057089, r114, 114979504385, 115272057089, 17112762258, r2767, r195, r2768, r2768, r210, r195, r2768, 17112762258, r0), r1266, r2656, r2657, r2770)
r2772 = g368(r799, r2767, r0, g84(17112762258, 1590689905, 115288834129))
r2773 = g303(115288834129, 115288834129, r0)
r2774 = g249(r421, r1072, r56)
r2775 = g433(r392, r420, r2549, r391, r0, r0)
r2776 = g255(r2138, r0)
r2777 = g334(r68, 2044723285, 2044723281, 2044723289, 2044723289, r0, r2776, r0)
r2778 = g1118(r0, r2002, r146, r426, r459, r2139, r2002, r870, r2010, r1999, r2139, g248(g1088(r2775, r2777, r1699, r195, 1869612081, 485490769, 1026556305, 2044723281), r0, r0), r426, r184, r2451)
r2779 = g247(r254, g1092(r2764, r1234, r2774, r1234, r845, r2195, r56, r1234, g257(r692, r420, r56, r146), r1234, g257(r1072, r420, r56, r56), r1234, r421, r845, r146, r1234), r254, g1241(r2778, g1118(r0, r2004, r56, r426, r459, r2139, r2008, r388, r2004, r1999, r2139, g248(g1088(r2775, r2777, r389, r195, 1869612081, 2044723281, 1026556305, 246415425), r0, g581(754978705, 246415425, r0, r1994, r2776, r0)), r426, r186, r2451), g249(r427, r2010, r2436), g1006(r429, r2002, r2436, r427, r2004, r2436, r429, r2008, r2436), g1064(g315(g3(r59, r184), r59, r184, g5(g640(r59, r184, r59, r186)), g5(g640(r59, r186, r59, r184)), g640(r59, r186, r59, r186)), r2450, r0)))
r2780 = g437(g247(r254, g330(g310(g269(r0, r2096, r146, r459, r2106), g269(r0, r2155, r146, r459, r2130), g269(r0, r2180, r146, r459, r2174), g269(r0, r2182, r56, r459, r2119), g269(r0, r2125, r56, r459, r2142), g269(r0, r2155, r146, r459, r2165)), r2742, r2744, r0), r254, r2757), r254, g845(r2765, g265(r2766, g731(r2771, r845, r56, r2772, r845, r845, r2773), g309(r2026, r2774, r2047, r1072, r56)), r426, g3(r427, r2051), r146, g3(r429, r2051), r56, g3(r427, r2051), r146, g3(r429, r2051), r56), r254, g1092(g257(r692, r426, r56, r146), r1936, g257(r1072, r426, r56, r56), r1936, r427, r845, r146, r1936, g249(r429, r692, r56), r1936, g249(r1072, r427, r56), r1936, r429, r845, r56, r1936), r2779)
r2781 = g0(115294077041, 115294077041)
r2782 = g3(r59, r124)
r2783 = g247(r86, r2235, g337(g5(r2782), r124, r59), r2237)
r2784 = g656(r2725, 68626154929, 68816994321)
r2785 = g656(g246(r124, r59, r2782), 50203721969, 68816994321)
r2786 = g0(115301417057, 115301417057)
r2787 = g514(g269(r0, r2229, r146, r459, r2236), g300(g269(r0, r2256, r146, r459, g350(g266(r2046, r489, r146, g265(r2193, g81(434112786, 67234693297, 115307712593), g292(115307712593, 115307712593, r114, 115307712593, 115294077041, r2781, r0))), g252(r2224, r698, r2195), r0, r1714, r423, r1712, g249(r698, r1308, r146))), r2436, r2251), g269(r0, r2229, r146, r459, r2241), g247(r2436, r2252, r2436, g924(r2750, r2224, r421, r2208, r2208, r56, r1308, r421, r1736)), g251(r2783, g439(r2725, 68626154929, 115294077041, g300(r2782, r124, r59), 68626154929, 42010149041, r2784), g260(r977, 68626154929, 115301417057, g3(r124, r124), r1753), g439(g246(r124, r59, r2782), 50203721969, 115294077041, g385(r112, r124, r124), 50203721969, 42010149041, r2785)), g251(g550(r112, r124, 50203721969, 115301417057, r86, r2781), g427(g337(g5(r2782), r124, r59), 42010149041, 115294077041, r1000, g45(115294077041, 68816994321), r976, 115294077041, 115301417057), g1253(r124, r124, r1713, g259(g253(r124, r59), r2782), g45(42010149041, 68816994321), r2600, 42010149041, 115301417057), g1086(r86, r2242, r976, 115301417057, 68816994321, r2786)), r0)
# Left out here: 8 repetitive lines.

r2796 = g247(r254, g330(r2794, g273(r2724, g251(r2727, r2728, r2729, g333(r977, 61185459777, 115591873489)), g254(g3(r2109, r2109), r1965, r2730, r2111, r2733), r2734, g401(r112, r2109, 59813923841, 115591873489, r2556, r1538)), g409(r2738, g6(r2739, r2740), g260(r1000, 39198919617, 115591873489, r86, r2115), g247(r2722, r2120, r2723, r2121), g265(g996(r976, g0(61407757969, 115591873489), r2109, r2109, r1971, r2730, r2122), g550(r112, r2109, 60091796465, 115591873489, r2556, r2116), g462(r2725, 61517858417, 115591873489, r2795))), r0), r254, g845(r2765, g265(r2766, g827(r2761, r1070, r56, g1020(r667, r2759, r0, 17097031922, 2024800289, 115655835665), r1070, r1070, g40(115655835665, 115655835665), r0), g614(r2026, r421, r1070, r56, r2047, r1070, r56)), r426, g3(r427, r2043), r146, g3(r429, r2051), r56, g3(r427, r2054), r56, g3(r429, r2043), r56))
r2797 = g3(g5(r37), r0)
r2798 = g6(r2797, r105)
r2799 = g0(115656884257, 115656884257)
r2800 = g3(r2220, r0)
r2801 = g0(115658981441, 115658981441)
r2802 = g296(g251(g269(r0, r2229, r146, r459, r2236), g1165(r457, r2229, r56, g251(g8(434112786, 115262619793, 1590689905), g252(r2220, r62, r785), r105, g385(r62, r24, g12(12584225, 674234418, 12584225))), g437(g266(r2761, r788, r146, g338(r2762, r788, r799, r489, r2763, r0)), r2224, g256(r2195, r789, r0, r785), g3(r804, r1308), r146, r0), r242), g269(r0, r2229, r146, r459, r2241), g1165(r457, r2229, r56, g248(r0, r2800, r170), g379(g731(r2771, r788, r56, r2772, r788, r788, r2773), r2224, r421, r788, r146, g908(r788, r1308, r146, r56, r421, r1736, r56)), r242)), g501(r2783, r2784, g260(r977, 68626154929, 115658981441, g3(r124, r124), r1753), r2785, g1012(r112, r124, 50203721969, 115658981441), g1086(r86, r2242, r976, 115658981441, 68816994321, r2801)), r0)
r2803 = g250(r254, g296(g251(g269(r0, r2192, r146, r459, r2196), g318(r457, r2192, r56, g249(r2218, r56, r242), r146), g269(r0, r2192, r146, r459, r2210), g1165(r457, r2218, r56, g6(r0, r2798), g555(g827(r2761, r2208, r56, g1020(r388, r2759, r0, 17097031922, 246415425, 115663175697), r2208, r2208, g40(115663175697, 115663175697), r0), r2186, r421, r788, r146, r2047, g3(r788, r146)), r242)), g501(g246(r86, r2194, r2753), r2754, g260(r977, 67246228577, 115656884257, g640(r59, r188, r59, r188), r786), r2755, g1012(r112, g3(r59, r188), 10155461505, 115656884257), g1086(r86, r2211, r976, 115656884257, 68613570577, r2799)), r0), r254, r2802, r254, g1266(r773, r1967, r692, r773, r1957, r1072, r773, r56, r1967, r582, g249(r2126, r56, r692), r1949, g249(r2085, r56, r1072), r56, r2126, r56, r1957, r582))
# Left out here: 8 repetitive lines.

r2812 = g471(r2434, g369(r522, r2782, 69470265153, 69109552513, r524, 69109552513, 70956089441), g295(r114, 96631526913, 69109552513, r524, 69109552513, 106647523825, r114, 69109552513, 114351411201), g646(g295(r112, 69109552513, 114619846913, r114, 69109552513, 115041371681, r524, 69109552513, 115144131601), g271(r524, 69109552513, 115259473953, r524, 69109552513, 115301417057), r524, 69109552513, 115591873489, r524, 69109552513, 115656884257), g1153(g427(r524, 69109552513, 115658981441, g252(r522, r2782, r2782), r2437, r2811, 69470265153, 70956089441), g3(r522, r2782), 69470265153, 96631526913, r2811, 69470265153, 106647523825, g3(r522, r2782), 69470265153, 114351411201, g971(g253(r522, r2782), 69470265153, 114619846913, r522, r2782, 69470265153, 115041371681, r2811, 69470265153, 115144131601), g271(r2811, 69470265153, 115259473953, r2811, 69470265153, 115301417057), r2811, 69470265153, 115591873489, r2811, 69470265153, 115656884257))
r2813 = g333(r522, 115041371681, 115144131601)
r2814 = g333(r522, 115041371681, 115259473953)
r2815 = g333(r522, 115041371681, 115301417057)
r2816 = g333(r522, 115041371681, 115591873489)
r2817 = g271(r522, 115041371681, 115656884257, r522, 115041371681, 115658981441)
r2818 = g265(g279(r522, r2743, r68, 115144131601, 115259473953, r68, 115144131601, 115301417057), g271(r68, 115144131601, 115591873489, r68, 115144131601, 115656884257), g260(r68, 115144131601, 115658981441, r522, r2756))
r2819 = g393(r68, 115301417057, 115259473953, r68, 115591873489, 115259473953, r68, 115259473953, 115656884257, g260(r68, 115658981441, 115259473953, r522, r2786), g271(r68, 115591873489, 115301417057, r68, 115301417057, 115656884257), g427(r68, 115301417057, 115658981441, r522, r2795, r68, 115591873489, 115656884257), g260(r68, 115591873489, 115658981441, r522, r2799), g260(r68, 115658981441, 115656884257, r522, r2801))
r2820 = g734(r2812, g1153(g427(r2811, 69470265153, 115658981441, r522, r2491, r522, 96631526913, 70956089441), r68, 106647523825, 70956089441, r522, 114351411201, 70956089441, r524, 114619846913, 70956089441, g295(r522, 115041371681, 70956089441, r68, 115144131601, 70956089441, r68, 70956089441, 115259473953), g271(r68, 70956089441, 115301417057, r68, 115591873489, 70956089441), r68, 70956089441, 115656884257, r68, 70956089441, 115658981441), g248(r2559, g271(r522, 96631526913, 106647523825, r112, 96631526913, 114351411201), g295(r114, 96631526913, 114619846913, r112, 96631526913, 115041371681, r522, 96631526913, 115144131601)), g265(g295(r522, 96631526913, 115259473953, r522, 96631526913, 115301417057, r522, 96631526913, 115591873489), g271(r522, 96631526913, 115656884257, r522, 96631526913, 115658981441), g768(r522, r2601, r522, 106647523825, 114351411201)), g477(g1153(g295(r524, 106647523825, 114619846913, r522, 106647523825, 115041371681, r68, 106647523825, 115144131601), r68, 106647523825, 115259473953, r68, 106647523825, 115301417057, r68, 106647523825, 115591873489, g439(r68, 106647523825, 115656884257, r68, 106647523825, 115658981441, r2631), g271(r114, 114619846913, 114351411201, r112, 114351411201, 115041371681), r522, 114351411201, 115144131601, r522, 114351411201, 115259473953), g273(g295(r522, 114351411201, 115301417057, r522, 114351411201, 115591873489, r522, 114351411201, 115656884257), g844(r522, 114351411201, 115658981441, r2632, r114, 114619846913, 115041371681), g295(r524, 114619846913, 115144131601, r524, 114619846913, 115259473953, r524, 114619846913, 115301417057), g271(r524, 114619846913, 115591873489, r524, 114619846913, 115656884257), g462(r524, 114619846913, 115658981441, r2715)), g499(r2813, r2814, r2815, r2816, r2817), r2818, r2819))
r2821 = g471(r2435, g247(r254, r2444, r254, g645(g270(g1023(r0, r382, r56, r426, r423, r2448, r426, r76, r2451), g269(r0, r427, r382, r423, g282(r0, r382, r78, g254(r385, r353, r282, r390, r2462))), g257(r421, r416, r56, r426), g731(r429, g263(r76, r2448), r420, g249(r427, r416, r420), r56, g3(r421, r429), r382)), r2481, r2482, r2490, r2492, r0)), g277(r2560, r254, r2602, r2633), r2810, g255(r2820, r0))
def r2822(x: Nat, y: Nat, z: Nat, w: Nat) -> Real: return (r2821 if orbit(x, y, z, w) == 21 else r2427(x, y, z, w))
r2823 = g1265(r86, r0, g1159(r2500, r81, g984(r0, r0, r2499, r0, r80, r0), g1064(g753(r5, r112, r2522, r2522, r2522), r2499, r0)))
r2824 = g753(r5, r112, r2582, r2582, r2582)
r2825 = g1265(r124, r0, g1159(r2565, r120, g984(r0, r0, r2564, r0, r87, r0), g1064(r2824, r2564, r0)))
r2826 = g1265(r124, r0, g1159(r2607, r120, g984(r0, r0, r2606, r0, r87, r0), g1064(r2824, r2606, r0)))
r2827 = g285(r2823, r2823, g3(r254, r2825), r2825, r2826, r2826, r2825)
r2828 = g446(g1(r68), r251, r2827, r260, r2827)
def r2829(x: Nat, y: Nat, z: Nat, w: Nat) -> Real: return (r2828 if orbit(x, y, z, w) == 21 else r2428(x, y, z, w))
def r2830(x: Nat, y: Nat, z: Nat, w: Nat) -> Real: return g3((r0 if outer(4, x, y, z, w) == 0 else r2412(x, y, z, w)), r2406(x, y, z, w))
def r2831(x: Nat, y: Nat, z: Nat, w: Nat) -> Real: return g349(r2830(x, y, z, w), r2830(y, x, z, w), r2830(z, y, x, w), r2830(x, z, y, w), r2830(y, z, x, w), r2830(z, x, y, w))
r2832 = g303(2054162453, 2054162449, g246(r2407, g303(2054162449, 2054162449, r0), r0))
def r2833(x: Nat, y: Nat, z: Nat, w: Nat) -> Real: return (g3(r2832, r2406(x, y, z, w)) if outer(4, x, y, z, w) == 0 else r0)
def r2834(x: Nat, y: Nat, z: Nat, w: Nat) -> Real: return g349(r2833(x, y, z, w), r2833(y, x, z, w), r2833(z, y, x, w), r2833(x, z, y, w), r2833(y, z, x, w), r2833(z, x, y, w))
def r2835(x: Nat, y: Nat, z: Nat, w: Nat) -> Real: return g6(r2822(x, y, z, w), r2831(x, y, z, w))
def r2836(x: Nat, y: Nat, z: Nat, w: Nat) -> Real: return g6(r2829(x, y, z, w), r2834(x, y, z, w))
r2837 = slope(3)
# Left out here: 526 repetitive lines.

r3364 = level(12)
# Left out here: 46 repetitive lines.

r3411 = g433(r3410, g296(r3410, r3377, r0), r3410, r3377, r0, r0)
r3412 = g3(r3376, r7)
r3413 = g0(125976969969, 125976969969)
r3414 = g0(126026254945, 126026254945)
r3415 = g35(125252405345)
r3416 = g0(126200317153, 126200317153)
r3417 = g37(125252405345)
r3418 = g5(r3407)
r3419 = g672(r3407, r3375, r6, r3407, r3376, r8, r3408, r6, r3409, r8)
r3420 = g262(r2, r114, r798, r87, r0)
r3421 = g449(r3407, r3412, r3409, r7)
r3422 = g692(g428(r3391, g303(125252405353, 125252405353, r0), g688(r3375, r6, r3376, r8, r3369, r3375, r6, r3369, r3376, r8), r205, g634(r3412, r3369, r3412), r2906), g697(r2907, 125252405345, 193, 125252405345, 193, r114, 125976969969, 193, 125252405345, r3413, r0, r1, r3375, r6, r1, r3376, r8, r2909), g783(r251, 125252405345, 125252405345, r114, 126026254945, 125252405345, r3414, r195, r3415, r3415, r210, r195, 126026254945, 125252405345, r0, r1, r3412, r2912), g698(r260, g920(125252405345, 125252405345, r114, 125252405345, 126200317153, r3416, r195, r3417, r3417, r0), r68, r3375, r6, r3376, r8, r216), r64, r3375, r6, r3376, r8, r211, r64, r3412, r2915, g593(r3418, r0, r68, r3412, r2917), r3419, r3420, r3421, r3292)
r3423 = g699(g3(r3391, r3391), 125252405349, 125252405349, r3402, 125252405349, 125976969969, r3403, 125252405349, 126026254945, g329(r3404, 125252405349, 126200317153, r3391, r3418, r3418, r3391, 125252405349, 125252405345), g344(r3391, r3419, r3419, r3391, 125252405349, 1590689905, r3391, r3421, r3421, r3391, 125252405349, 630194225), g279(r2927, r3413, r2928, 126026254945, 125976969969, r2929, 126200317153, 125976969969), g344(r1, r3418, r3418, r1, 125252405345, 125976969969, r1, r3419, r3419, r1, 125976969969, 1590689905), g335(r1, r3421, r3421, r1, 125976969969, 630194225, r310, r3414), g732(r311, 126026254945, 126200317153, r65, r3418, r3418, r65, 126026254945, 125252405345, r65, r3419, r3419, r65, 126026254945, 1590689905, g335(r65, r3421, r3421, r65, 126026254945, 630194225, r324, r3416), g344(r69, r3418, r3418, r69, 125252405345, 126200317153, r69, r3419, r3419, r69, 126200317153, 1590689905), g912(r69, r3421, r3421, r69, 126200317153, 630194225, r3418, r3418, r3377, r3418, r3419, r3419, r3418, 125252405345, 1590689905), g459(r3418, r3421, r3421, r3418, 125252405345, 630194225, r3419, r3419, r87), g459(r3419, r3421, r3421, r3419, 1590689905, 630194225, r3421, r3421, r1046)))
# Left out here: 24 repetitive lines.

r3448 = g254(r3430, g296(r3410, r3377, r0), r3410, r3431, r0)
r3449 = level(13)
r3450 = level(17)
r3451 = level(1)
r3452 = level(18)
r3453 = cv(76)
r3454 = g72(17239638978, 17239638978)
r3455 = g304(r3454, r112, g69(17239638978, 17239638978), r3454)
r3456 = g0(325058689, 485490769)
r3457 = g5(g69(17239638978, 17302553234))
r3458 = g50(17302553234, 17302553234)
r3459 = g51(17302553234, 17302553234)
r3460 = g651(g70(17239638978, 17239638978), g71(17239638978, 17239638978), g3(r270, g72(17239638978, 17302553234)), r3457, r3457, r272, r3458, r272, r3459)
r3461 = g73(17239638978)
r3462 = g6(g420(r195, r3461, r3461, r195, r3461, g74(17239638978), r0), r0)
r3463 = g5(r3453)
r3464 = g300(g1078(r3460, r3460, r3462, r3462), g7(r3463), g254(r356, r56, r356, r357, r0))
r3465 = g249(r112, r3463, g12(325058689, 325058689, 17302553234))
r3466 = g296(r3464, g1008(r3458, r112, r3459, r3465, r3458, r3465, g640(r3463, r3463, r355, r355)), r0)
r3467 = g0(126602969377, 126602969377)
r3468 = g551(g142(17302553234, 485490769, 126621843745), 126621843745, 126621843745, r114, 126602969377, 126621843745, r3467, r0)
r3469 = g0(126640718081, 126640718081)
r3470 = g551(g157(17302553234, 485490769, 126657495281), 126657495281, 126657495281, r114, 126640718081, 126657495281, r3469, r0)
r3471 = g476(r3463, g282(r0, r357, r3456, r0))
r3472 = g333(r112, 126602969377, 126640718081)
r3473 = g1012(r112, g3(r3463, r3456), 126602969377, 325058689)
r3474 = g1012(r112, g3(r3463, r3456), 126640718081, 325058689)
r3475 = g366(r870, r3466, r3464, r1699, g265(r3468, r3470, r3471), g310(r3467, r3472, r3473, r3469, r3474, g257(r3463, r3456, g3(r3463, r3456), r355)), r0)
r3476 = g24(17239638978, 1949302881, 1949302881)
r3477 = g366(r870, r3466, r3464, r1699, g265(r3470, r3468, r3471), g310(r3469, r3472, r3474, r3467, r3473, g257(r3463, r3456, g3(r3463, r3456), r355)), r0)
r3478 = g1079(g248(r3476, r3476, g383(r3463, r6, r779, g3(r6, r779))), r781, r3477, r781, r3475, r3466, r781, r0)
r3479 = g24(17239638978, 61290315905, 1590689905)
r3480 = g23(17239638978, 61290315905, 1590689905)
r3481 = g255(r2103, r0)
r3482 = g263(g248(r3479, r3480, g383(r3463, r6, r798, g3(r6, r2102))), g338(r2104, r3475, r799, r3481, r3466, r0))
def r3483(x: Nat, y: Nat, z: Nat, w: Nat) -> Real: return (g90(r3466, (g90((g90(r3475, r3478) if pick(3, x, y, z, w) == 0 else r3475), r3482) if pick(3, x, y, z, w) == 1 else (g90(r3475, r3478) if pick(3, x, y, z, w) == 0 else r3475))) if pick(0, x, y, z, w) == 0 else r3466)
r3484 = g255(r2645, r0)
r3485 = g79(17302553234, 114919735409, 126673223713)
r3486 = g80(17302553234, 114919735409, 126675320865)
r3487 = g252(g7(r3463), g287(325058689, 114919735409, r0), r357)
r3488 = g0(126673223713, 126673223713)
r3489 = g333(r112, 126675320865, 126673223713)
r3490 = g0(126675320865, 126675320865)
r3491 = g557(r2646, r3466, r3464, r3484, g265(r3485, r3486, r3487), r3488, g6(r3489, r3490), r0)
r3492 = g263(g248(r3480, r3479, g383(r3463, r6, r798, g3(r6, r2102))), g338(r2104, r3477, r799, r3481, r3466, r0))
r3493 = g557(r2646, r3466, r3464, r3484, g265(r3486, r3485, r3487), r3490, g6(r3489, r3488), r0)
r3494 = g0(126677418161, 126677418161)
r3495 = g263(g1113(g24(17239638978, 126677418161, 630194225), g23(17239638978, 126677418161, 630194225), r3463, r0), g338(r1047, r3493, g601(r29, r30, r395, 98568225, 126677418161, r31, r396, 12584225, 126677418161, r3494, r0), r1048, r3466, g300(r0, g7(r3463), g252(g396(r6, r1045, r0), r56, g255(r3494, r0)))))
def r3496(x: Nat, y: Nat, z: Nat, w: Nat) -> Real: return (g90(r3483(x, y, z, w), (g90((g90(r3491, r3492) if pick(3, x, y, z, w) == 0 else r3491), r3495) if pick(3, x, y, z, w) == 1 else (g90(r3491, r3492) if pick(3, x, y, z, w) == 0 else r3491))) if pick(0, x, y, z, w) == 1 else r3483(x, y, z, w))
def r3497(x: Nat, y: Nat, z: Nat, w: Nat) -> Real: return (g90((g90(r3496(x, y, z, w), r3477) if pick(3, x, y, z, w) == 0 else r3496(x, y, z, w)), r3493) if pick(3, x, y, z, w) == 1 else (g90(r3496(x, y, z, w), r3477) if pick(3, x, y, z, w) == 0 else r3496(x, y, z, w)))
r3498 = real(6)
r3499 = g926(1052777141, 17228104625, r65, g38(1052777137, 17228104625), g768(r69, g39(1052777137, 17228104625), r112, 532677985, 17228104625), 17228104625, 490733921, 382731617, 17228104625, r1182, r863, r1184, 633341761, 17228104625, r1185, 754978705, 17228104625)
r3500 = g3(r114, r0)
r3501 = g3(r112, r0)
r3502 = g6(r3500, r3501)
r3503 = g6(r3501, r3500)
r3504 = g6(r3501, r3501)
r3505 = g6(r3503, r3504)
r3506 = g6(r3500, r3500)
r3507 = g6(r3502, r3506)
r3508 = g248(r3503, r3503, r3507)
r3509 = g6(r3500, r3502)
r3510 = g6(r3509, r3505)
r3511 = g6(r3504, r3504)
r3512 = g248(r3506, r3506, r3511)
r3513 = g6(r3510, r3512)
r3514 = g12(2648703297, 2648703297, 1286)
r3515 = g184(2648703297, 2648703297, 1282)
r3516 = g185(2648703297, 2648703297, 1282)
r3517 = g186(2648703297, 2648703297, 1282)
r3518 = g187(2648703297, 2648703297, 1282)
r3519 = g49(2648703297, 2648703297, 1282)
r3520 = g281(r244, 298844561, 2648703297)
r3521 = g12(2648703297, 2648703297, 1282)
r3522 = g444(2648703297, 2648703297, 17345546610)
r3523 = g265(g270(g372(r3514, r3514, r65, g6(r3515, r3516), r65, g6(r3516, r3515), r69, g6(r3517, r3518)), g293(r69, g6(r3518, r3517), r3519, r3519), g804(r3520, r3520, r74, g6(r3521, r3521)), g188(2648703297, 2648703297, 2648703297, 2648703297)), g251(g25(633341761, 41436577873, 17345546610), g873(17345546610, 2648703297, 41436577873), g12(633341761, 41436577873, 17345546610), g758(17345546610, 2648703297, 41436577873)), g251(g12(633341761, 2648703297, 17345546610), r3522, g25(633341761, 2648703297, 17345546610), r3522))
r3524 = g189(1282, 1282)
r3525 = g3(r112, leaf(2, 1, 0, 1282, 1, 16, 0, 1282, 4, 16, 0))
r3526 = g190(1282, 1282)
r3527 = g68(1282, 1282)
r3528 = g3(r112, leaf(2, 1, 1, 1282, 1, 16, 0, 1282, 4, 16, 0))
r3529 = g191(1282, 1282)
r3530 = g72(1282, 1282)
r3531 = g49(1026556305, 1026556305, 1282)
r3532 = g32(1282, 126688952561, 633341761)
r3533 = g33(1282, 126688952561, 633341761)
r3534 = g304(r346, r112, r347, r346)
r3535 = g386(r307, r308, r308, r307, g250(r65, g265(r3524, r3525, r3526), r65, g265(r3526, r3525, r3524), r69, g265(r3527, r3528, r3529)), g1013(r69, r3529, r3528, r3527, g251(r3530, g246(r112, g69(1282, 1282), r3530), r3531, r3531)), g521(g1236(r3532, r3533), g6(r3533, r3532), g3(r74, r3534)))
r3536 = g357(g25(126704681617, 126747672929, 1286), g12(126704681617, 126747672929, 1286), g250(r65, g6(g184(126704681617, 126747672929, 1282), g185(126704681617, 126747672929, 1282)), r65, g6(g192(126704681617, 126747672929, 1282), g193(126704681617, 126747672929, 1282)), r69, g6(g186(126704681617, 126747672929, 1282), g187(126704681617, 126747672929, 1282))), g918(r69, g194(126704681617, 126747672929, 6489637682), g195(126704681617, 126747672929, 6489637682), g1219(126704681617, 126747672929, 6489637682, g11(126704681617, 126747672929, 6489637682), g13(126704681617, 2648703297, 126747672929, 2648703297))), g804(g370(633341761, 126747672929, 126704681617, 298844561), g370(298844561, 126747672929, 633341761, 126704681617), r74, g6(g25(126704681617, 126747672929, 1282), g12(126704681617, 126747672929, 1282))))
r3537 = g3(r69, r0)
r3538 = g357(g25(126770741841, 41436577873, 1286), g12(126770741841, 41436577873, 1286), g580(r65, g9(126770741841, 41436577873, 1282), g10(126770741841, 41436577873, 1282), r65, g6(leaf(2, 1, 0, 126770741841, 1, 41436577873, 0, 1282, 1, 16, 0), leaf(2, 1, 0, 126770741841, 1, 41436577873, 0, 1282, 4, 16, 0)), r3537), g918(r69, g194(126770741841, 41436577873, 1282), g195(126770741841, 41436577873, 1282), g1219(126770741841, 41436577873, 17503879698, g11(126770741841, 41436577873, 17503879698), g188(126809538817, 126809538817, 126770741841, 41436577873))), g804(g281(r1556, 126770741841, 298844561), g370(298844561, 41436577873, 633341761, 126770741841), r74, g6(g25(126770741841, 41436577873, 1282), g12(126770741841, 41436577873, 1282))))
r3539 = g32(399507986, 19050529169, 12292458017)
r3540 = g33(399507986, 19050529169, 12292458017)
r3541 = g251(g310(g1122(g12(12292458017, 19050529169, 83888486), g502(12292458017, 19050529169, 83888486), r65, g193(12292458017, 19050529169, 83888482), g192(12292458017, 19050529169, 83888482), r65, g185(12292458017, 19050529169, 83888482), g184(12292458017, 19050529169, 83888482)), g1136(r69, g196(12292458017, 19050529169, 83888482), g197(12292458017, 19050529169, 83888482), r69, g187(12292458017, 19050529169, 83888482), g186(12292458017, 19050529169, 83888482)), g251(g49(12292458017, 19050529169, 83888482), g5(g137(12292458017, 19050529169, 83888482)), g281(r1276, 12292458017, 382731617), g281(r812, 1510999233, 19050529169)), r105, g539(r109, g12(12292458017, 19050529169, 83888482), g25(12292458017, 19050529169, 83888482), r112, g12(12292458017, 19050529169, 241174898)), g574(r114, g25(12292458017, 19050529169, 241174898), r3539, r3540)), g259(g188(12292458017, 19050529169, 12292458017, 19050529169), g13(12292458017, 19050529169, 12292458017, 19050529169)), g248(g25(754978705, 126826316353, 17538488034), g444(126826316353, 19050529169, 17538488034), g5(g259(g12(754978705, 126826316353, 17538488034), g25(126826316353, 19050529169, 17538488034)))), g248(g32(17538488034, 19050529169, 1052777137), g444(12292458017, 19050529169, 17538488034), g5(g259(g33(17538488034, 19050529169, 1052777137), g25(12292458017, 19050529169, 17538488034)))))
r3542 = g189(83888482, 83888482)
r3543 = g3(r114, g198(83888482, 83888482))
r3544 = g190(83888482, 83888482)
r3545 = g68(83888482, 83888482)
r3546 = g3(r114, g199(83888482, 83888482))
r3547 = g191(83888482, 83888482)
r3548 = g72(83888482, 83888482)
r3549 = g49(1611665249, 1869612081, 83888482)
r3550 = g137(1611665249, 1869612081, 83888482)
r3551 = g25(19076744113, 126864065425, 83888482)
r3552 = g12(19076744113, 126864065425, 83888482)
r3553 = g12(126923835137, 127041274305, 83888482)
r3554 = g25(126923835137, 127041274305, 83888482)
r3555 = g304(r1463, r114, r1465, r1463)
r3556 = g409(g528(r1355, r1356, g5(g259(r1356, r1355))), g250(r65, g265(r3542, r3543, r3544), r65, g265(r3544, r3543, r3542), r69, g265(r3545, r3546, r3547)), g293(r69, g265(r3547, r3546, r3545), r3548, g246(r114, g147(83888482, 83888482), r3548)), g1029(r3549, r3550, g5(g259(r3550, r3549)), g259(r3551, r3552)), g357(g5(g259(r3553, r3554)), r105, g1029(r3552, r3551, r3554, r3553), g247(r109, r3555, r112, g259(r1466, r1468)), g574(r114, g259(r1468, r1466), g259(r1469, r1470), g259(r1470, r1469))))
r3557 = g8(83888486, 127070634289, 284164129)
r3558 = g14(83888486, 127070634289, 284164129)
r3559 = g18(83888482, 127070634289, 284164129)
r3560 = g17(83888482, 127070634289, 284164129)
r3561 = g16(83888482, 127070634289, 284164129)
r3562 = g15(83888482, 127070634289, 284164129)
r3563 = g22(83888482, 127070634289, 284164129)
r3564 = g21(83888482, 127070634289, 284164129)
r3565 = g20(83888482, 127070634289, 284164129)
r3566 = g19(83888482, 127070634289, 284164129)
r3567 = g24(17922262546, 127070634289, 284164129)
r3568 = g23(17922262546, 127070634289, 284164129)
r3569 = g13(359661921, 127070634289, 127090558145, 284164129)
r3570 = g85(127090558145, 127070634289, 359661921, 284164129)
r3571 = g8(83888482, 127070634289, 284164129)
r3572 = g14(83888482, 127070634289, 284164129)
r3573 = g251(g525(r3557, r3558, r65, r3559, r3560, r65, r3561, r3562, r69, r3563, r3564), g339(r69, g259(r3565, r3566), g259(r3567, r3568), g521(r3569, r3570, r105)), r170, g616(r109, r3571, r3572, r3501, r3500, r105))
r3574 = g251(g525(r3558, r3557, r65, r3562, r3561, r65, r3560, r3559, r69, r3566, r3565), g339(r69, g259(r3564, r3563), g259(r3568, r3567), g521(r3570, r3569, r105)), r170, g616(r109, r3572, r3571, r3501, r3500, r105))
r3575 = g6(r3500, r3506)
r3576 = g349(g12(12292458017, 2648703297, 434112790), g247(r65, g193(12292458017, 2648703297, 434112786), r65, g185(12292458017, 2648703297, 434112786)), g254(r69, g196(12292458017, 2648703297, 434112786), r69, g187(12292458017, 2648703297, 434112786), g49(12292458017, 2648703297, 434112786)), g1094(g281(r244, 12292458017, 532677985), r105, 2648703297, 513802529, r812, g246(r128, g12(12292458017, 2648703297, 434112786), g32(586154802, 2648703297, 12292458017)), g32(639631890, 2648703297, 12292458017), g158(12292458017, 2648703297, 674234418)), g188(12292458017, 2648703297, 12292458017, 2648703297), g251(g33(18023973682, 127170248865, 633341761), g502(2648703297, 127170248865, 18023973682), g12(1052777137, 2648703297, 18077458210), g444(12292458017, 2648703297, 18077458210)))
r3577 = g3(r65, r0)
r3578 = g365(g8(434112790, 127180735489, 284164129), g246(r65, g27(434112786, 127180735489, 284164129), r3577), g246(r69, g29(434112786, 127180735489, 284164129), r3537), g11(127180735489, 284164129, 18599642098), g188(127180735489, 333447377, 126923835137, 284164129), g1113(g281(r1309, 532677985, 127180735489), r170, r128, g8(434112786, 127180735489, 284164129)))
r3579 = g643(r487, r65, g189(434112786, 434112786), r65, g190(434112786, 434112786), r69, g68(434112786, 434112786), r69, g191(434112786, 434112786), g72(434112786, 434112786), g49(1611665249, 1026556305, 434112786), g387(g444(532677985, 126809538817, 434112786), g552(g8(434112786, 127247843489, 8700035137), g12(126704681617, 127258329153, 434112786)), r128, r472, r475, r505, r1685))
r3580 = g487(g14(434112790, 127262523489, 68818042929), g247(r65, g15(434112786, 127262523489, 68818042929), r65, g17(434112786, 127262523489, 68818042929)), g1277(r3537, r69, g21(434112786, 127262523489, 68818042929), g23(18665702930, 127262523489, 68818042929), g85(127268816897, 127262523489, 127403032801, 68818042929)), g370(532677985, 68818042929, 633341761, 127262523489), r170, g1254(r128, 434112786, 127262523489, 68818042929))
r3581 = g0(633341761, 12292458017)
r3582 = g349(g25(12292458017, 2648703297, 434112790), g247(r65, g184(12292458017, 2648703297, 434112786), r65, g192(12292458017, 2648703297, 434112786)), g254(r69, g186(12292458017, 2648703297, 434112786), r69, g197(12292458017, 2648703297, 434112786), g137(12292458017, 2648703297, 434112786)), g1148(g417(532677985, 2648703297, r3581), g281(r244, 12292458017, 490733921), r105, r128, g25(12292458017, 2648703297, 434112786), g33(586154802, 2648703297, 12292458017), g33(639631890, 2648703297, 12292458017), g159(12292458017, 2648703297, 674234418)), g13(12292458017, 2648703297, 12292458017, 2648703297), g251(g32(18023973682, 127170248865, 633341761), g444(2648703297, 127170248865, 18023973682), g25(1052777137, 2648703297, 18077458210), g502(12292458017, 2648703297, 18077458210)))
r3583 = g3(r65, g198(434112786, 434112786))
r3584 = g3(r69, g199(434112786, 434112786))
r3585 = g358(r1802, r3583, r3583, r3584, r3584, g147(434112786, 434112786), g137(1611665249, 1026556305, 434112786), g387(g502(127417712929, 127403032801, 434112786), g552(g14(434112786, 127436587153, 127446024305), g25(8637121025, 127453364369, 434112786)), r128, r1896, r1897, r1898, r1899))
r3586 = g1081(g0(633341765, 234881201), r65, g38(633341761, 234881201), r69, g39(633341761, 234881201), g695(g0(298844561, 234881201), g0(513802529, 234881201), r1997, r436, r832))
r3587 = g3(r112, g290(g596(r112, r241, r419, r425, r3586, r3502), r3505, r3508, r3513))
r3588 = g474(r112, g290(g596(r112, r241, r241, r419, r3499, r3502), r3505, r3508, r3513), g580(r112, g270(g276(r112, r425, r419, r3523, r3502), g276(r112, r425, r419, r3535, r3500), r3504, r3508), g248(r3509, g376(r3501, r114, r419, r3536, r3504), g315(r114, r419, r3538, r3500, r3506, r3511)), r112, g249(r241, r241, g6(r3541, r3541)), g358(g276(r112, r241, r241, r3556, r3503), r3504, r3503, r3501, g266(r114, r241, r3573, r3500), r3503, r3506, g686(r3500, g284(r3501, r112, r241, r3574), r3502, r3503, r3575, r3511))), r112, g357(g276(r112, r241, r419, r3576, r3502), g584(r3503, r3501, r112, r419, r3578), g460(r112, r241, r419, r3579, r3500, r3503, r3507), r3510, g426(r3506, r3500, r114, r241, r3580, r3511)), g270(g734(g306(r112, r241, r419, r3576, r3582, r3502), r3503, r3501, g572(r112, r241, r419, g259(r3579, r3585)), r3508), g248(r3500, g306(r114, r241, r419, r3582, r3576, r3501), r3505), g398(r114, r241, r419, r3585, r3579, r3500, g266(r114, r241, g6(r3580, r105), r3500), r3504, g266(r112, r241, g259(r0, r3580), r3501)), r3587))
r3589 = g12(8637121025, 41436577873, 434112786)
r3590 = g32(586154802, 127436587153, 127462803745)
r3591 = g1120(g32(434112786, 127615893745, 127631625601), g32(434112786, 127858114753, 127631625601), g252(r148, r241, r3589), g253(r438, r3589), r241, r3590)
r3592 = g32(639631890, 234881201, 127870698305)
r3593 = g532(g12(127925225665, 126809538817, 434112786), r152, r241, r3589, r105, r241, r3592)
r3594 = g6(g8(1282, 127247843489, 8630829121), g14(1282, 127247843489, 8630829121))
r3595 = g436(g12(1026556305, 128072024177, 1282), g25(1026556305, 128072024177, 1282), r156, r1221, r3594)
r3596 = g14(434112786, 128079364385, 61173923969)
r3597 = g25(128098239201, 61173923969, 586154802)
r3598 = g1149(g25(128146473921, 126809538817, 434112786), r148, r241, r3596, r438, r3596, r241, r3597)
r3599 = g33(639631890, 234881201, 127462803745)
r3600 = g1120(g33(434112786, 128209387937, 127631625601), g33(434112786, 128236650897, 127631625601), g252(r152, r241, r3596), r105, r241, r3599)
r3601 = g0(633341761, 532677985)
r3602 = g12(127247843489, 128262865041, 1282)
r3603 = g25(127247843489, 128262865041, 1282)
r3604 = g927(r0, r156, r3601, g6(r3602, r3603))
r3605 = g0(1052777137, 298844561)
r3606 = g8(434112786, 10099884129, 284164129)
r3607 = g251(g8(434112786, 472907969, 128272302225), r161, g253(r3605, r3606), r105)
r3608 = g290(g8(434112786, 128281739489, 127247843489), g12(128296419617, 127247843489, 434112786), r173, r170)
r3609 = g436(g32(1282, 128315294817, 128388696673), g33(1282, 128315294817, 128388696673), r156, r3601, g6(r3603, r3602))
r3610 = g1169(r3591, r3593, r3595, r3591, r3593, r3595, r160, r3598, r3600, r3604, r3607, g374(g5(r3608), g5(r3609), r105, r175, r241, g6(r3602, r3603)))
r3611 = g132(128562758513, 41436577873, 16811819170)
r3612 = g11(128562758513, 41436577873, 16811819170)
r3613 = g12(8637121025, 128620429393, 434112786)
r3614 = g357(r3611, r3612, r161, g1236(r0, r3613), r105)
r3615 = g200(434112786, 10099884129, 8637121025, 18767413682)
r3616 = g201(434112786, 10099884129, 8637121025, 18767413682)
r3617 = leaf(3, 3, 2, 8637121025, 0, 18767413682, 9, 8637121025, 0, 18767413682, 9)
r3618 = g3(r112, leaf(3, 3, 2, 8637121025, 0, 18767413682, 6, 8637121025, 0, 18767413682, 9))
r3619 = leaf(3, 3, 2, 8637121025, 0, 18767413682, 6, 8637121025, 0, 18767413682, 6)
r3620 = g270(r3617, r3618, r3619, g266(r155, r425, r3534, g253(r1221, r3534)))
r3621 = g357(r3612, r3611, r161, g5(r3613), r105)
r3622 = g293(r112, r347, r346, r346)
r3623 = g270(r3618, r3617, r3619, g266(r155, r425, r3622, g253(r1221, r3622)))
r3624 = g202(434112786, 10099884129, 8637121025, 18767413682)
r3625 = g203(434112786, 10099884129, 8637121025, 18767413682)
r3626 = g357(r3624, r3625, r161, g502(8637121025, 128625672321, 434112786), r105)
r3627 = g290(g132(128634062449, 61173923969, 17503879698), g11(128634062449, 61173923969, 17503879698), r173, r170)
r3628 = leaf(3, 3, 2, 8637121025, 0, 18767413682, 6, 8637121025, 1, 18767413682, 8)
r3629 = g25(126826316353, 128742064353, 6489637682)
r3630 = g12(126826316353, 128742064353, 6489637682)
r3631 = g409(leaf(3, 3, 2, 8637121025, 0, 18767413682, 9, 8637121025, 1, 18767413682, 8), r3628, r3628, leaf(3, 3, 2, 8637121025, 0, 18767413682, 6, 8637121025, 1, 18767413682, 2), g259(r156, g6(r3629, r3630)))
r3632 = g204(434112786, 10099884129, 8637121025, 18767413682)
r3633 = g205(434112786, 10099884129, 8637121025, 18767413682)
r3634 = g51(434112786, 1282)
r3635 = g50(434112786, 1282)
r3636 = g357(r3632, r3633, r161, g253(r3605, g6(r3634, r3635)), r105)
r3637 = g6(g206(434112786, 10099884129, 8637121025, 18767413682), g207(434112786, 10099884129, 8637121025, 18767413682))
r3638 = g864(g132(126923835137, 126747672929, 6489637682), g11(126923835137, 126747672929, 6489637682), r156, g6(r3630, r3629))
r3639 = g251(g25(128756744545, 128779812961, 1282), g12(128756744545, 128779812961, 1282), g25(41441821073, 128786104401, 1282), g12(41441821073, 128786104401, 1282))
r3640 = g482(r3614, g290(r3615, r3616, r173, r170), r3620, r3621, g278(g471(r3616, r3615, r173, r170, r3623), r1225, r3534, r23, r0), g5(r3626), g5(r3627), g5(r3631), g5(r3636), g695(g5(g248(r3637, r173, r170)), g5(r3638), g5(r3639), r175, r0))
r3641 = g1149(g92(434112786, 10099884129, 434112786, 10099884129), r148, r241, r472, r438, r472, r241, r475)
r3642 = g532(g101(434112786, 10099884129, 434112786, 10099884129), r152, r241, r472, r105, r241, r505)
r3643 = g248(g208(434112786, 10099884129, 434112786, 10099884129), r161, r170)
r3644 = g248(g11(128791350097, 8630829121, 18599642098), r173, r170)
r3645 = g108(434112786, 10099884129, 434112786, 10099884129)
r3646 = g1149(r3645, r148, r241, r1896, r438, r1896, r241, r1897)
r3647 = g532(r3645, r152, r241, r1896, r105, r241, r1898)
r3648 = g209(434112786, 10099884129, 434112786, 10099884129)
r3649 = g1219(128791350097, 8630829121, 18599642098, r173, r170)
r3650 = g972(r3641, r3642, r168, r3643, r3644, g248(r3616, r3615, r167), r160, r3646, r3647, r169, g248(r3648, r161, r170), g807(r3649, g248(r3625, r3624, r167), r176))
r3651 = g248(g11(128981140609, 284164129, 18795724994), r161, r170)
r3652 = g927(r3637, r156, r3601, g6(r3634, r3635))
r3653 = g1219(128981140609, 284164129, 18795724994, r161, r170)
r3654 = g248(g163(434112786, 10099884129, 434112786, 10099884129), r173, r170)
r3655 = g436(r3633, r3632, r156, r3601, g6(r3635, r3634))
r3656 = g1169(r3643, r3644, g248(r3616, r3615, r167), r3641, r3642, r168, r160, r3651, g248(r3648, r173, r170), r3652, r3653, g374(g5(r3654), g5(r3655), r105, r175, r241, g6(r3634, r3635)))
r3657 = g482(r3598, r3600, r3604, r3607, g374(r3608, r3609, r0, r23, r241, g6(r3602, r3603)), g5(r3591), g5(r3593), g5(r3595), g5(r3591), g807(r3593, r3595, r176))
r3658 = g482(r3626, r3627, r3631, r3636, g447(r3637, r173, r170, r3638, r3639, g3(r23, r0)), g5(r3614), g5(g290(r3615, r3616, r173, r170)), g5(r3620), g5(r3621), g695(g5(g290(r3616, r3615, r173, r170)), g5(r3623), g253(r1225, r3534), r175, r0))
r3659 = g972(r3646, r3647, r168, g248(r3648, r161, r170), r3649, g248(r3625, r3624, r167), r160, r3641, r3642, r169, r3643, g807(r3644, g248(r3616, r3615, r167), r176))
r3660 = g482(r3651, g248(r3648, r173, r170), r3652, r3653, g374(r3654, r3655, r0, r23, r241, g6(r3634, r3635)), g5(r3643), g5(r3644), g5(g248(r3616, r3615, r167)), g5(r3641), g919(r3642, r169, r176))
r3661 = g965(128756744545, 41436577873, 129056637057, 68621959201, r167)
r3662 = g552(r171, r174)
r3663 = g965(129056637057, 8630829121, 129065025633, 129071317057, r167)
r3664 = g265(g315(r112, r419, r3610, r3502, g584(g266(r112, r419, r3640, r3500), r3501, r112, r419, r3650), g315(r112, r419, r3656, r3500, r3503, r3507)), g1014(r3500, r114, r419, r3657, r3501, r3501, r114, r419, r3658, r3504), g871(g291(r114, r419, r3659, r114, r419, r3660), g247(r114, g477(g251(r171, r174, r168, r171), g248(r174, r3661, r160), r3662, r172, r177), r114, g477(g251(r171, r174, r3661, r171), r179, r3662, g552(r3663, r171), r177)), r3504, r112, g894(r171, r174, r168, r171, r179, g477(r3662, r172, g5(r174), g5(r3661), r176)), r112, g477(g251(r171, r174, r3663, r171), r179, r3662, g552(r3661, r171), r177)))
r3665 = g0(1510999233, 61090037953)
r3666 = g828(754978709, 61090037953, r65, g38(754978705, 61090037953), g768(r69, g39(754978705, 61090037953), r112, 250610177, 61090037953), 61090037953, 2049966145, r3665, g279(r1927, r2024, r1928, 633341761, 61090037953, r1929, 1052777137, 61090037953))
r3667 = g8(83888486, 69994545233, 129071317057)
r3668 = g14(83888486, 69994545233, 129071317057)
r3669 = g18(83888482, 69994545233, 129071317057)
r3670 = g17(83888482, 69994545233, 129071317057)
r3671 = g16(83888482, 69994545233, 129071317057)
r3672 = g15(83888482, 69994545233, 129071317057)
r3673 = g22(83888482, 69994545233, 129071317057)
r3674 = g21(83888482, 69994545233, 129071317057)
r3675 = g20(83888482, 69994545233, 129071317057)
r3676 = g19(83888482, 69994545233, 129071317057)
r3677 = g24(17922262546, 69994545233, 129071317057)
r3678 = g23(17922262546, 69994545233, 129071317057)
r3679 = g13(12292458017, 129071317057, 19050529169, 69994545233)
r3680 = g13(12292458017, 69994545233, 19050529169, 129071317057)
r3681 = g0(754978705, 129071317057)
r3682 = g0(1510999233, 129071317057)
r3683 = g473(754978705, 69994545233, 382731617, 129071317057)
r3684 = g8(83888482, 69994545233, 129071317057)
r3685 = g14(83888482, 69994545233, 129071317057)
r3686 = g251(g525(r3667, r3668, r65, r3669, r3670, r65, r3671, r3672, r69, r3673, r3674), g339(r69, g259(r3675, r3676), g259(r3677, r3678), g521(r3679, r3680, g253(r2529, r3681))), g248(g253(r2449, r3682), r105, r3683), g616(r109, r3684, r3685, r3501, r3500, r105))
r3687 = g248(g525(r3668, r3667, r65, r3672, r3671, r65, r3670, r3669, r69, r3676, r3675), g685(r69, r3674, r3673, r3678, r3677, r3680, r3679, r3683), g387(r170, g247(r2529, r3681, r2449, r3682), r109, g259(r3685, r3684), r3501, r3500, r105))
r3688 = g471(r3501, r3502, r3505, r3508, r3513)
r3689 = g3(r112, r3688)
r3690 = g6(g785(r244, 60292072081, 250610177, r1987, 2648703297, 2032140481, r105, g188(60292072081, 2648703297, 60292072081, 2648703297)), g864(g170(633341761, 18808308146, 68621959201), g502(2648703297, 68621959201, 18808308146), g158(754978705, 2648703297, 18836619394), g26(2648703297, 18836619394, 60292072081)))
r3691 = g6(g276(r112, r241, r425, r3690, r3502), r3505)
r3692 = g1241(r105, r105, g281(r244, 60292072081, 2049966145), g13(60292072081, 2648703297, 60292072081, 2648703297), g251(g158(633341761, 18808308146, 68621959201), g444(2648703297, 68621959201, 18808308146), g159(754978705, 2648703297, 18836619394), g444(2648703297, 18836619394, 60292072081)))
r3693 = g436(g12(2648703297, 129075511409, 1282), g25(2648703297, 129075511409, 1282), r2758, r1932, r3594)
r3694 = leaf(3, 1, 2, 18767413682, 8, 290455681, 1, 18767413682, 8, 290455681, 1)
r3695 = g3(r112, g108(18767413682, 290455681, 18767413682, 290455681))
r3696 = leaf(3, 1, 2, 18767413682, 2, 290455681, 1, 18767413682, 2, 290455681, 1)
r3697 = g436(r3694, g6(r3695, r3696), r2758, r1932, r3534)
r3698 = g376(r3501, r114, r425, g265(r0, r2758, r105), r3503)
r3699 = g209(18767413682, 290455681, 18767413682, 290455681)
r3700 = g686(g208(18767413682, 290455681, 18767413682, 290455681), r3699, r3699, g163(18767413682, 290455681, 18767413682, 290455681), r2758, r105)
r3701 = g12(129082851777, 68594696337, 83888482)
r3702 = g25(129082851777, 68594696337, 83888482)
r3703 = g12(8637121025, 129112211969, 241174898)
r3704 = g1120(g12(129145767265, 129235944257, 83888482), g502(129145767265, 129235944257, 83888482), g1027(r2058, r241, r3701, r3702), r105, r241, r3703)
r3705 = g25(17228104625, 61090037953, 241174898)
r3706 = g1120(g33(83888482, 129290469761, 128388696673), g895(83888482, 129290469761, 128388696673), g1027(r2058, r241, r3702, r3701), r105, r241, r3705)
r3707 = g1120(g101(83888482, 10099884129, 83888482, 10099884129), g246(r114, g108(83888482, 10099884129, 83888482, 10099884129), g92(83888482, 10099884129, 83888482, 10099884129)), g252(r2058, r241, r3555), r105, r241, g259(r1466, r1468))
r3708 = g305(r112, r241, r3704, r114, r241, r3706, r112, r241, r3707)
r3709 = g3(r2058, r0)
r3710 = g248(g11(129315638017, 61182312497, 18845008402), r3709, r170)
r3711 = g284(r3501, r114, r241, g248(r0, r3709, r170))
r3712 = g1206(g49(129500185697, 41436577873, 17922262546), g137(129500185697, 41436577873, 17922262546), r3709, r170)
r3713 = g259(g101(434112786, 290455681, 83888482, 10099884129), g108(434112786, 290455681, 83888482, 10099884129))
r3714 = g357(g25(129573585473, 129611333841, 83888482), g444(129573585473, 129611333841, 83888482), r3709, g253(r241, r3539), r105)
r3715 = g251(r0, r3709, g253(r241, r3540), r105)
r3716 = g209(83888482, 10099884129, 83888482, 10099884129)
r3717 = g386(r3716, g5(g163(83888482, 10099884129, 83888482, 10099884129)), g5(g208(83888482, 10099884129, 83888482, 10099884129)), r3716, r3709, g253(r241, g259(r1470, r1469)), r105)
r3718 = g1219(129315638017, 61182312497, 18845008402, r3709, r170)
r3719 = g164(434112786, 290455681, 83888482, 10099884129)
r3720 = g208(434112786, 290455681, 83888482, 10099884129)
r3721 = g252(r114, r241, g1206(r3719, r3720, r3709, r170))
r3722 = g259(g163(434112786, 290455681, 83888482, 10099884129), g209(434112786, 290455681, 83888482, 10099884129))
r3723 = g165(434112786, 290455681, 83888482, 10099884129)
r3724 = g92(434112786, 290455681, 83888482, 10099884129)
r3725 = g247(r112, g6(g310(g266(r112, r425, r3693, r3502), g266(r112, r425, r3697, r3500), r3504, r3698, g266(r114, r425, r3700, r3501), r3506), g248(r3509, g437(r3501, r114, g927(g188(126704681617, 19044237409, 129624965377, 61090037953), r2758, r1932, r0), r112, g265(g13(126704681617, 61090037953, 129624965377, 19044237409), r2758, r105), r3501), r3512)), r112, g357(r3708, g584(r3503, r3501, r112, r241, r3710), g700(r3711, g291(r112, r241, g248(r0, r3709, r170), r114, r241, r3712), r3502, r3500, r114, r241, g248(r3713, r3709, r170)), g1163(r3500, r114, r241, r3714, r112, r241, r3715, g266(r112, r241, r3717, r3500), r3504), g985(g266(r114, r241, r3718, r3500), r3721, r3500, g266(r112, r241, g248(r3722, r3709, r170), r3501), r112, r241, g1206(r3723, r3724, r3709, r170), r3501)))
r3726 = g927(g12(126923835137, 129641742465, 434112786), r2797, r1932, r3589)
r3727 = g0(1052777137, 250610177)
r3728 = g14(434112786, 8630829121, 68621959201)
r3729 = g927(g8(434112786, 68594696337, 129650131041), r2797, r3727, r3728)
r3730 = g305(r112, r241, r3726, r114, r241, r3729, r112, r241, g528(r3720, r3719, r2798))
r3731 = g927(g92(18665702930, 129071317057, 18665702930, 129071317057), r2797, r1932, r472)
r3732 = g6(g208(18665702930, 129071317057, 18665702930, 129071317057), r2798)
r3733 = g927(g25(129656423249, 126809538817, 434112786), r2797, r1932, r3596)
r3734 = g248(g8(434112786, 472907969, 129711997105), g8(434112786, 472907969, 129723531425), r2798)
r3735 = g528(g132(128981140609, 68621959201, 18879611234), g11(128981140609, 68621959201, 18879611234), r2798)
r3736 = g165(434112786, 129071317057, 18665702930, 129071317057)
r3737 = g6(g132(129734017441, 129071317057, 18599642098), r2798)
r3738 = g6(g11(129734017441, 129071317057, 18599642098), r2798)
r3739 = g164(434112786, 129071317057, 18665702930, 129071317057)
r3740 = g159(633341761, 8637121025, 674234418)
r3741 = g532(g12(129761281329, 126809538817, 434112786), r2220, r419, r3589, r105, r419, r3740)
r3742 = g248(g12(129848312177, 472907969, 434112786), r2800, r170)
r3743 = g1206(g49(128791350097, 19044237409, 17922262546), g137(128791350097, 19044237409, 17922262546), r2800, r170)
r3744 = g305(r112, r241, r3741, r114, r241, r3742, r112, r241, r3743)
r3745 = g532(g101(434112786, 129071317057, 434112786, 129071317057), r2220, r419, r472, r105, r419, r1685)
r3746 = g252(r114, r241, g248(r0, r2800, r170))
r3747 = g252(r112, r241, g248(r0, r2800, r170))
r3748 = g158(633341761, 129082851777, 674234418)
r3749 = g532(g25(126923835137, 129872429361, 434112786), r2220, r419, r3596, r105, r419, r3748)
r3750 = g532(r3736, r2220, r419, r1896, r105, r419, r1899)
r3751 = g248(g163(434112786, 129071317057, 434112786, 129071317057), r2800, r170)
r3752 = g254(r112, g686(r3730, g584(r3503, r3501, r112, r241, r3731), g376(r3501, r114, r241, g6(r0, r2798), g291(r112, r241, g6(r0, r2798), r114, r241, g528(r3724, r3723, r2798))), g584(r3502, r3500, r114, r241, r3732), g1163(r3500, r114, r241, r3733, r112, r241, r3734, g266(r112, r241, r3735, r3500), r3504), g540(g266(r114, r241, g927(r3736, r2797, r1932, r1896), r3500), r114, r241, r3737, r3500, g266(r112, r241, r3738, r3501), g266(r112, r241, g6(r3739, r2798), r3501))), r112, g686(r3744, g584(r3503, r3501, r112, r241, r3745), g374(r3501, r3746, r3747, r114, r241, g248(r3713, r2800, r170)), g265(r3502, r3500, r3746), g540(r3500, r114, r241, r3749, r3747, g266(r112, r241, g248(r3722, r2800, r170), r3500), r3504), g273(g266(r114, r241, r3750, r3500), g266(r114, r241, r3751, r3500), g266(r112, r241, g248(r3739, r2800, r170), r3501), r3747, r3501)), r3689)
r3753 = g436(r3695, g6(r3694, r3696), r2758, r1932, r3622)
r3754 = g251(g11(129892352097, 19151192145, 18902679682), g132(129892352097, 19151192145, 18902679682), r2758, r105)
r3755 = g248(r3588, g285(r3587, r3664, g3(r112, g290(g596(r112, r241, r241, r425, r3666, r3502), r3505, r3508, r3513)), g894(r3501, g284(r3500, r112, r3555, r3523), r3503, g266(r112, r3555, r3535, r3501), r3508, r3513), g894(r3501, r3502, g291(r112, r3534, r3686, r114, r3534, r3687), r3504, r3508, r3513), r3689, r3689), g397(r112, g270(r3691, g277(r3501, r114, g252(r241, r425, r3692), r3503), r3507, r3513), r3725, r3752, g270(r3688, r3689, r3689, g608(r3689, r112, g248(r3691, r3508, r3513), r112, g6(g310(g266(r112, r425, r3693, r3502), g266(r112, r425, r3753, r3500), r3504, r3698, g266(r114, r425, r3754, r3501), r3506), g248(r3509, g437(r3501, r114, g927(g162(129898643713, 19151192145, 129898643713, 19151192145), r2758, r1932, r0), r112, g265(r0, r2758, r105), r3501), r3512)), r112, g357(r3708, r3505, g315(r112, r241, r3710, r3500, r3503, r3507), r3510, g270(r3506, r3500, r3721, r3511))))))
r3756 = g248(g270(r3501, r3500, g572(r112, r241, r241, r3555), r3505), r3508, r3513)
r3757 = g572(r114, r241, r419, r3596)
r3758 = g572(r112, r241, r419, r3589)
r3759 = g572(r112, r241, r419, r472)
r3760 = g270(g248(r3758, r3502, r3505), g248(r3759, r3500, r3503), r3507, r3513)
r3761 = g252(r114, r241, r0)
r3762 = g252(r112, r241, r0)
r3763 = g786(g254(r112, g357(r3730, r3505, g315(r112, r241, r3731, r3500, r3503, r3507), r3510, g426(r3506, r3500, r114, r241, r3737, r3511)), r112, g357(r3744, r3505, g315(r112, r241, r3745, r3500, r3503, r3507), r3510, g426(r3506, r3500, r114, r241, r3751, r3511)), r3689), g265(r3688, r3689, r3689), g461(r3689, r2356, r3756, r2358, r3688, g6(r2366, r18), r3688, r2371, g447(r3501, r3502, r3505, g786(r3501, r3757, r3503, r3502, r3500, g572(r114, r241, r419, r1896)), g270(r3500, r3500, r3758, r3505), g273(r3506, r3506, r3504, r3759, r3501)), g247(r2376, r3760, g6(g5(g300(r175, r112, r15)), r23), r3688)), g350(r3689, g246(r524, r3688, r3689), r114, r3688, g3(r112, r13), r3688, g552(g477(g270(r3501, r3761, r3501, r3505), g270(r3503, r3762, r3500, r3507), r3509, g248(r3762, r3500, r3504), r3512), g251(g270(r3762, r3761, r3501, r3505), g409(r3501, r3761, r3762, r3500, r3507), g501(r3500, r3761, r3762, r3762, r3500, r3504), g501(r3506, r3761, r3500, r3762, r3501, r3504)))), g996(r114, r3688, r112, r13, r3688, g3(r112, r14), r3688), g251(r3689, g5(g248(g270(r3501, r3500, r3762, r3505), r3508, r3513)), g5(g248(g270(r3762, r3761, r3762, r3505), r3508, r3513)), g249(r112, r14, r3688)))
# Left out here: 61 repetitive lines.

r3825 = g296(g1162(r1277, r1949, r3770, r3769, r3772, r3771, r3775, r3774, r114, 132717221361, 135304055569, r3773, r112, 132360705345, 135304055569, r3824, r0), r3824, r0)
r3826 = g249(r3825, r242, r242)
r3827 = g3(r3815, r3825)
r3828 = g0(128981140609, 128981140609)
r3829 = g1170(r791, r489, 434112786, 472907969, 135489659489, 135489659489, 135489659489, r114, 135489659489, 128981140609, r3828, r0)
# Left out here: 24 repetitive lines.

r3854 = g1150(r233, g6(r3851, r3851), r3852, r112, g51(17345546610, 17345546610), r3852, g435(r195, r237, r237, r3853, r3853), r0)
r3855 = g706(r1558, r3852, r0, r246, r0)
r3856 = g262(r241, r354, r58, r25, r0)
r3857 = g300(r382, r353, r3856)
r3858 = g1241(g829(r250, r3845, r3845, r0, r250, r3845, r3845, r0, g642(r251, r195, r3846, r257, r195, r3846, r258, r251, r195, r3846, r258, r195, r3846, r257, r260, g291(r195, r3847, r3848, r195, r3847, r3849))), g877(r260, r195, r3847, r3849, r195, r3847, r3848, r195, r237, r3850, r195, r237, r3850), r0, g903(r195, r237, 2648703297, 2648703297), g829(r3854, r246, r242, g6(r3855, r3855), r3854, r3845, r246, r0, g247(r246, r3857, r246, g300(r3857, r353, r246))))
r3859 = g0(127170248865, 127170248865)
r3860 = g267(r425, r114, 1052777137, 127170248865, r3859, r0)
r3861 = g313(r425, r114, 1052777137, 127870698305, 127870698305, 127870698305, r0)
r3862 = g212(83888482, 127870698305, 136842342433)
r3863 = g213(83888482, 127870698305, 138723489985)
r3864 = g151(136842342433, 140749314433)
r3865 = g151(138723489985, 141177134657)
r3866 = g0(140749314433, 140749314433)
r3867 = g333(r114, 141177134657, 140749314433)
r3868 = g0(141177134657, 141177134657)
r3869 = g0(141684639681, 141684639681)
r3870 = g296(g1162(r3861, r1949, r3862, r3863, r3864, r3865, r3866, r3867, r114, 140749314433, 141684639681, r3868, r112, 141177134657, 141684639681, r3869, r0), r3869, r0)
r3871 = g572(r254, g1079(g259(g8(83888482, 127170248865, 290455681), g14(83888482, 127170248865, 290455681)), r3860, r3779, r1993, r3870, r1949, r3860, r0), r3857, r242)
r3872 = g414(r195, 1026556305, 1026556305, r3850)
r3873 = g313(r280, r114, 298844561, 126688952561, 126688952561, 126688952561, r0)
r3874 = g947(r250, r582, r0, g246(r250, r582, r0), r0, g1148(r0, r0, g293(r393, r2298, r3872, r3872), r3873, r3815, r0, g246(r3873, r3789, r0), r0))
r3875 = g0(128562758513, 128562758513)
r3876 = g950(r865, r489, g139(434112786, 17228104625, 141814706561), g214(141814706561, 144792628961), g82(144792628961, 145579051777), 145579051777, 145579051777, r114, 145579051777, 128562758513, r3875, r0)
r3877 = g296(r3876, r3875, r0)
r3878 = g255(g1081(r419, r395, r60, r396, r61, r32), r0)
r3879 = g300(r416, r353, r3878)
r3880 = g3(r3823, r3857)
r3881 = g134(1282, 19050529169, 145763599297)
r3882 = g135(1282, 19050529169, 145826514049)
r3883 = g0(145763599297, 145763599297)
r3884 = g333(r112, 145826514049, 145763599297)
r3885 = g333(r114, 145763599297, 129892352097)
r3886 = g0(145826514049, 145826514049)
r3887 = g333(r114, 145826514049, 129892352097)
r3888 = g0(129892352097, 129892352097)
r3889 = g255(r3888, r0)
r3890 = g248(g293(r1277, r582, r3881, r3882), g1197(r3883, r3884, r3885, r3886, r3887, r3888, r0), r3889)
r3891 = g3(r3799, r3877)
r3892 = g3(r3803, r3767)
r3893 = g215(1282, 127870698305, 145902015745)
r3894 = g216(1282, 127870698305, 146254338049)
r3895 = g0(145902015745, 145902015745)
r3896 = g333(r112, 146254338049, 145902015745)
r3897 = g333(r114, 145902015745, 126747672929)
r3898 = g0(146254338049, 146254338049)
r3899 = g333(r114, 146254338049, 126747672929)
r3900 = g0(126747672929, 126747672929)
r3901 = g846(r3861, r582, r3893, r3894, g310(r3895, r3896, r3897, r3898, r3899, r3900), r0)
r3902 = g0(126704681617, 126704681617)
r3903 = g267(r425, r114, 1052777137, 126704681617, r3902, r0)
r3904 = g255(r3900, r0)
r3905 = g1025(r250, r3904, r3902, r0, r0)
r3906 = g210(126704681617, 126747672929)
r3907 = g217(126704681617, 126747672929)
r3908 = g211(126704681617, 126747672929)
r3909 = g464(r68, 126704681621, 126704681617, 126704681625, 126704681625, r0, r3902, r0, r0)
r3910 = g6(r3901, r3904)
r3911 = g265(g655(r210, r3891, r3879, r210, r3803, r3857, r426, r420, r420, r254, r3892, r3879, r242), g297(r254, r3803, r3825, r3857, r210, g256(r3766, g420(r3901, r353, r426, r3903, r3904, r353, g357(r3905, r3905, g642(r251, r195, r3906, r257, r195, r3906, r258, r251, r195, r3907, r258, r195, r3907, r257, r260, g291(r195, r3908, r3848, r195, r3908, r3849)), g293(r260, g1030(r822, 126747672929, 126747672929, r0, g255(r3902, r0), r0), g266(r822, r3909, r3904, r0), g1088(g254(r246, r242, r246, r3845, r0), r3909, r3904, r195, 126704681617, 2648703297, 126747672929, 2648703297)), r0)), r0, r3536)), g331(r254, r3767, r3879, r3910, r254, r3825, r3910, r353))
# Left out here: 23 repetitive lines.

r3935 = g825(r1247, r1248, g3(r270, g49(12292458017, 19050529169, 17538488034)), r3933, r272, r3933, r272, r3934, g312(17538488034, 17538488034))
r3936 = g252(r195, r1253, g138(17538488034))
r3937 = g6(g503(r195, r1253, r1253, r1254, g7(r270), g252(r195, r1253, g53(17538488034))), g1159(r3936, r272, r3936, r0))
r3938 = g0(126826316353, 126826316353)
r3939 = g267(r425, r114, 1052777137, 126826316353, r3938, r0)
r3940 = g706(r3939, r3934, r0, r1277, r0)
r3941 = g300(r1548, r1489, r3878)
r3942 = g471(g829(r1280, r3927, r3928, r0, r1280, r3928, r3927, r0, g973(r251, r195, r3929, r1285, r195, r3929, r1286, r251, r195, r3930, r1286, r195, r3930, r1285)), g265(g973(r260, r195, r3931, r1292, r195, r3931, r1293, r260, r195, r3932, r1293, r195, r3932, r1292), g291(r195, r1253, r1301, r195, r1253, r1302), r0), g1203(g878(633341761, 19050529169, r0, r1313, r3928, 754978705, 12292458017, r0, r1306, r3927), g287(1052777137, 19050529169, r0), r1308, r3928, g263(r3581, r0), r1313, r3927, r0), g1004(r195, r1253, g182(12292458017, 19050529169), r195, r1253, 12292458017, 19050529169), g829(g1078(r3935, r3935, r3937, r3937), r1277, r426, g6(r3940, r3940), g1078(r3935, r3935, r3937, r3937), r3927, r814, r0, g247(r814, r3941, r1277, g247(r1489, r426, r1489, r814))))
r3943 = g1072(r251, r0, g276(r210, r195, r1283, r1285, r0))
r3944 = g1072(r260, r0, g276(r210, r195, r1290, r1292, r0))
r3945 = g52(1611665249, 1869612081)
r3946 = g0(126864065425, 126864065425)
r3947 = g267(r1229, r114, 382731617, 126864065425, r3946, r0)
r3948 = g1025(r1260, r1949, r3946, r0, r0)
r3949 = g0(127041274305, 127041274305)
r3950 = g267(r1307, r114, 1510999233, 127041274305, r3949, r0)
r3951 = g313(r425, r114, 1052777137, 126923835137, 126923835137, 126923835137, r0)
r3952 = g1025(r3951, r1949, r3949, r0, r0)
r3953 = g0(150813542337, 150813542337)
r3954 = g296(g1162(r3861, r1949, r3863, r3862, r3865, r3864, r3868, r3867, r114, 141177134657, 150813542337, r3866, r112, 140749314433, 150813542337, r3953, r0), r3953, r0)
r3955 = g0(150943564849, 150943564849)
r3956 = g1158(r791, r1949, r3806, r3805, g601(r3809, r3808, r114, 134207249809, 150943564849, r3807, r112, 133907354081, 150943564849, r3955, r0), r3955, r0)
r3957 = g249(r3789, r3941, r242)
r3958 = g300(r1518, r1489, r3856)
r3959 = g265(g272(r254, g286(r3765, r3765, g251(g1008(g246(r1280, r1949, r0), r1280, r1949, r0, r3943, r3943, r3944), g310(r3944, r0, g276(r210, r195, r1299, r1302, r0), g272(r2550, r2085, r195, r3945, r1301, r195, r3945, r1302), g272(r2550, r2085, r195, r3945, r1302, r195, r3945, r1301), g246(r3947, r3779, r3948)), g808(g246(r3950, r3870, r3952), g3(r3813, r1313), r3947, r3825, r3948, r3950, r3954, r3952, g3(r3956, r1313)), r0), r0, r3556, r0, r241, r3556), r254, r3957, r426, r210, r3957, r426), g380(r254, r3790, r1949, r1489, r254, r3797, r3941, r242, r242), g530(r254, r3797, r3941, r242, r242, r210, r3799, r3958, r426, r242, r242))
r3960 = g0(127070634289, 127070634289)
r3961 = g3(g489(r0, r3810, r114, 129500185697, 127070634289, r3960, r0), r3958)
r3962 = g255(r3960, r0)
r3963 = g829(r1280, r1507, r3962, r0, r1280, r1507, r3962, r0, r0)
r3964 = g51(83888482, 17922262546)
r3965 = g50(17922262546, 17922262546)
r3966 = g312(17922262546, 17922262546)
r3967 = g825(r1463, r1948, g347(r270, 83888482, 17922262546), r3964, r272, r3964, r272, r3965, r3966)
r3968 = g258(r3967, r3967, r0)
r3969 = g1256(r68, 127070634293, 127070634289, 127070634297, 127070634297, r0, r3962, r0, r1507)
r3970 = g590(r1305, r426, g313(r425, r114, 1052777137, 127090558145, 127090558145, 127090558145, r0), r1501, r0, r3969)
r3971 = g1171(r3970, r195, 359661921, 127070634289, 127090558145, 284164129)
r3972 = g556(754978705, 284164129, r0, r1306, r3962)
r3973 = g455(g263(r1440, r0), r426, r3962, r242, r1313, r1507, r3962)
r3974 = g455(g287(1052777137, 284164129, r0), r1308, r3962, r242, r1313, r1507, r3962)
r3975 = g0(151013819649, 151013819649)
r3976 = g595(r834, r1504, g152(241174898, 234881201, 151097709409), 151097709409, 151097709409, r114, 151097709409, 151013819649, r3975, r0, r3975, r0)
r3977 = g0(151422764529, 151422764529)
r3978 = g595(r834, r1504, g167(241174898, 234881201, 151522386049), 151522386049, 151522386049, r114, 151522386049, 151422764529, r3977, r0, r3977, r0)
r3979 = g538(r1509, r1507, r3962, r1509, r1507, r3962)
r3980 = g3(r3799, r489)
r3981 = g310(g250(r210, g264(r3803, r3941, r242, r242, r242), r254, g264(r3799, r3958, r426, r242, r242), r254, g256(r3765, g293(r3811, r3958, r3961, g266(r1311, r3962, r1489, g248(r3963, g248(r0, g246(r3968, r3969, r0), g374(r3970, r0, r3971, g263(r1430, r0), r420, r3962)), g270(r3974, r3972, r3973, g376(r0, r254, g300(r3978, r1504, r1311), r3962, g266(r210, g300(r3976, r1504, r1311), r3962, r3979)))))), r0, r3574)), g668(r210, r3818, r3941, r254, r3816, r1489, r426), g630(r254, r3819, r1489, r210, r3831, r3941, r242, r242), g395(r210, r3831, r3941, r242, r242, r210, r3797, r3941, r242, r242, r210, r3797, r3941, r242, r242), g352(r254, r3831, r3941, r242, r242, r254, r3831, r3941, r242, r242), g719(r254, r3980, r242, r242, r1489, r254, r3842, r3958))
r3982 = g217(12292458017, 2648703297)
r3983 = g210(12292458017, 2648703297)
r3984 = g218(12292458017, 2648703297)
r3985 = g145(434112786)
r3986 = g211(12292458017, 2648703297)
r3987 = g50(18077458210, 18077458210)
r3988 = g320(r1551, r114, g49(12292458017, 2648703297, 18077458210), r3987, r195, r1553, r1553, r210, r195, r1553, g53(18077458210), r0)
r3989 = g951(r3988, r246, r426, g851(r3860, g255(r3987, r0), r246, g609(r3987, r114, 18077458210, 18023973682, g50(18023973682, 18023973682), r0), r246, r3859, r0, r0), r3988, r3845, r814, r0)
r3990 = g300(r1768, r1698, r3856)
r3991 = g357(g315(r488, r3845, r3928, r0, g1001(r251, r195, r3982, r1563, r251, r195, r3983, r1566), g261(r260, g252(r195, r3984, r3985), r260, g252(r195, r3986, r1571), r195, r1553, r1574)), g248(r0, g581(490733921, 2648703297, r0, r242, r3928, r0), r0), g903(r195, r1553, 12292458017, 2648703297), r3989, g247(r814, r3990, r246, g247(r1698, r426, r1698, r814)))
r3992 = g300(r1741, r1698, r3878)
r3993 = g0(127180735489, 127180735489)
r3994 = g255(r3993, r0)
r3995 = g35(127180735489)
r3996 = g37(127180735489)
r3997 = g50(18599642098, 18599642098)
r3998 = g609(r472, r114, 434112786, 18599642098, r3997, r0)
r3999 = g1256(r68, 127180735493, 127180735489, 127180735497, 127180735497, r0, r3994, r0, r1507)
r4000 = g0(152067638897, 152067638897)
r4001 = g595(r834, r497, g79(586154802, 234881201, 152175643137), 152175643137, 152175643137, r114, 152175643137, 152067638897, r4000, r0, r4000, r0)
r4002 = g0(152343414689, 152343414689)
r4003 = g595(r834, r516, g142(639631890, 234881201, 152471340833), 152471340833, 152471340833, r114, 152343414689, 152471340833, r4002, r0, r4002, r0)
r4004 = g0(152590876913, 152590876913)
r4005 = g595(r791, r1711, g142(674234418, 472907969, 152606605521), 152606605521, 152606605521, r114, 152590876913, 152606605521, r4004, r0, r4004, r0)
r4006 = g338(g489(r0, r3794, r114, 128791350097, 127180735489, r3993, r0), r3990, r1311, r3994, r1698, g365(g266(r488, r1507, r3994, r0), g1204(r251, r195, r1562, g178(127180735489, 284164129), r251, g739(g34(127180735489, 127180735489), r195, r3995, r3995), g300(r3797, r489, r1311)), g1204(r260, r195, r1568, g180(127180735489, 284164129), r260, g739(g36(127180735489, 127180735489), r195, r3996, r3996), g300(r3797, r489, r1311)), g246(r3998, r3999, r0), g1123(g433(r279, r426, r3951, r278, r0, r0), r3999, r195, 127180735489, 333447377, g182(126923835137, 284164129)), g248(r0, g878(490733921, 284164129, r0, r242, r3994, 513802529, 284164129, r0, r426, r3994), g608(r0, g300(r4001, r497, r1311), r3994, g300(r4003, r516, r1311), r3994, g300(r4005, r1711, r1311), r3994))))
# Left out here: 31 repetitive lines.

r4038 = g257(r3815, g247(r1698, r426, r1698, r426), r420, r420)
# Left out here: 16 repetitive lines.

r4055 = g3(r254, g336(r3765, r3766, r3844, r834, r444, g397(r240, r2007, r0, r0, r0), r0, r3586, r0, r425, r3586, r0, r419, r425, r3586))
# Left out here: 33 repetitive lines.

r4089 = g947(r865, r497, g156(586154802, 17228104625, 153062754881), g151(153062754881, 154308449921), g292(154308449921, 154308449921, r114, 154308449921, 152994579473, r4088, r0), g255(r4088, r0))
r4090 = g526(g266(r249, r3877, r242, g474(g635(r2086, r235, r0, g78(677384786, 61173923969, 154685934209), 154685934209, 154685934209, r114, 154685934209, 152958927153, r4079, r0), r3877, g780(r0, r4079, r114, 152958927153, 127615893745, r4080, r0, r3877, r4081, r489, r4080, r0, r0), g635(r2086, r235, r0, g77(677384786, 61173923969, 154862095425), 154862095425, 154862095425, r114, 154862095425, 152978850033, r4082, r0), r3877, g780(r0, r4082, r114, 152978850033, 127858114753, r4083, r0, r3877, r4081, r489, r4083, r0, r0))), g1228(r493, r3765, r4084, r4085), r4086, r4084, r4085, g256(r3765, g430(r4087, r4001, r4044, r4089, r497, r4087, r0), r0, r3590))
r4091 = g255(r1552, r0)
r4092 = g0(127925225665, 127925225665)
r4093 = g950(r492, r4091, g219(11531207442, 622854257, 155067661057), ldist(6, 155067661057, 158204967249), g154(158204967249, 159166499729), 159166499729, 159166499729, r114, 159166499729, 127925225665, r4092, r0)
r4094 = g0(159360483969, 159360483969)
r4095 = g595(r865, r516, g129(639631890, 17228104625, 159402430241), 159402430241, 159402430241, r114, 159402430241, 159360483969, r4094, r0, r4094, r0)
r4096 = g925(r1560, r3797, r242, g452(r4093, r3797, r3923, r489, r4092, r0, r0), r515, g246(r3765, r4084, r4085), g263(r440, r0), g3(r3877, r242), r3765, g430(r3861, r4003, r834, r4095, r516, r3861, r0), r0, r3592)
# Left out here: 25 repetitive lines.

r4122 = g6(r4117, g248(g250(r1560, r4064, g950(r4097, r4091, cdist(1, 138, 11531207442, 1, 128756744545, 1, 166333567105, 0), ldist(19, 166333567105, 169831577665), g174(169831577665, 170775285665), 170775285665, 170775285665, r114, 170775285665, 166330368049, r4118, r0), r3815, r3815, g255(r4118, r0)), g731(r562, r3818, r426, g263(r3601, r0), r4120, r0, g1199(r3602, r3603)), g1048(g246(r1560, r3832, g452(g418(r1558, r4091, g160(11531207442, 41436577873, 171037436417), 171037436417, 171037436417, r114, 171037436417, 128272302225, r4121, r0), r3831, r791, r489, r4121, r0, r0)), r493, r3803, r3831, r242, g1119(r3605, r0, g430(r1311, r3831, r776, r3797, r489, r1311, r0), r0, r3606), g249(r3803, r4108, r242))))
r4123 = g1043(g313(r425, r114, 1052777137, 171742069809, 171742069809, 171742069809, r0), r235, r0)
# Left out here: 17 repetitive lines.

r4141 = g246(r3876, r4136, g280(r2265, r243, g255(r3875, r0), g368(r1558, r3875, r0, r0), r4140, r0))
r4142 = g0(181547302961, 181547302961)
r4143 = g3(g267(r280, r114, 298844561, 181547302961, r4142, r0), r582)
r4144 = g312(1282, 18902679682)
r4145 = g50(18902679682, 18902679682)
r4146 = g51(18902679682, 18902679682)
r4147 = g824(r346, r347, r270, 1282, 18902679682, r4144, r4144, r272, r4145, r272, r4146)
r4148 = g258(r4147, r4147, r0)
r4149 = g157(18902679682, 181547302961, 181550448705)
r4150 = g142(18902679682, 181547302961, 128620429393)
r4151 = g3(r3877, g303(181550448705, 181550448705, r0))
r4152 = g266(r561, r489, g303(128620429393, 128620429393, r0), r0)
r4153 = g312(1282, 18767413682)
r4154 = g50(18767413682, 18767413682)
r4155 = g51(18767413682, 18767413682)
r4156 = g824(r346, r347, r270, 1282, 18767413682, r4153, r4153, r272, r4154, r272, r4155)
r4157 = g258(r4156, r4156, r0)
r4158 = g424(r4154, r4155, r4154, r4155, r0)
r4159 = g254(r4157, r426, r561, r4158, r0)
r4160 = g300(g739(r500, r195, r510, r510), r490, r492)
r4161 = g246(r776, r489, r0)
r4162 = g334(r68, 8637121029, 8637121025, 8637121033, 8637121033, r0, r1502, r0)
r4163 = g102(434112786, 10099884129)
r4164 = g221(8637121025, 18767413682)
r4165 = g222(8637121025, 18767413682)
r4166 = g278(g1230(r519, r520, r526, g466(r195, r538, r538, r540, r195, r539, r539)), r552, r555, r560, r561)
r4167 = g50(18767413686, 18767413682)
r4168 = g51(18767413686, 18767413682)
r4169 = g410(18767413690, 18767413690, r0)
r4170 = g774(r68, r4167, r4168, r4168, r4167, r4169, r4169, r4158, r0)
r4171 = g278(r4166, r552, r4157, r4170, r561)
r4172 = g223(8637121025, 18767413682)
r4173 = g224(8637121025, 18767413682)
r4174 = g477(g1115(r4141, r493, r3815, r3877, g293(g6(r4143, g293(r4148, g255(r4142, r0), r4149, r4150)), r3877, r4151, r4152), r3815, r4089), g924(g967(r4159, r4160, r4161, r4162, r4158, r195, r4163, r4164, r195, r4163, r4165), r515, r3815, r3877, r3877, r805, r582, r3815, r4095), g254(r4159, r4166, r4159, r4171, g518(r195, r4172, r4165, r254, r195, r4173, r4165, r195, r4173, r4164)), r0, g1115(r4141, r493, r3789, r3877, g293(g6(r4143, g293(r4148, g255(r4142, r0), r4150, r4149)), r3877, r4152, r4151), r3789, r4089))
r4175 = g1070(r4161, r4166, r4159, g300(r4160, r490, r776), r195, r4163, r4165, r195, r4163, r4164)
r4176 = g357(r4175, g252(r515, r3789, r3877), g318(r3877, r805, r582, r3789, r4095), g280(r4159, r552, r582, g254(r561, r582, r4157, r1502, r0), r4171, g272(r254, g252(r195, r4173, r4165), r195, r4172, r4165, r195, r4173, r4164)), r0)
r4177 = g300(g739(r468, r195, r482, r482), r490, r492)
r4178 = g94(434112786, 10099884129)
r4179 = g3(r3815, r3924)
r4180 = g312(1282, 18911068514)
r4181 = g50(18911068514, 18911068514)
r4182 = g51(18911068514, 18911068514)
r4183 = g824(r346, r347, r270, 1282, 18911068514, r4180, r4180, r272, r4181, r272, r4182)
r4184 = g258(r4183, r4183, r0)
r4185 = g0(128625672321, 128625672321)
r4186 = g1164(r494, r582, r4184, r477, r0, g157(18911068514, 8625586257, 181554643073), g142(18911068514, 8625586257, 181563031697), g1007(181554643073, 181554643073, r112, 181563031697, 181554643073, r114, 128625672321, 181554643073, 181563031697, 181563031697, r114, 181563031697, 128625672321, r4185), r0)
r4187 = g50(17503879702, 17503879698)
r4188 = g51(17503879702, 17503879698)
r4189 = g410(17503879706, 17503879706, r0)
r4190 = g225(8637121025, 18767413682)
r4191 = g226(8637121025, 18767413682)
r4192 = g0(181572469025, 181572469025)
r4193 = g846(r555, r564, g143(1872757394, 532677985, 181591348145), g169(1872757394, 532677985, 181921648913), g1007(181591348145, 181591348145, r112, 181591348145, 181921648913, r114, 181591348145, 181572469025, 181921648913, 181921648913, r114, 181921648913, 181572469025, r4192), r0)
r4194 = g0(128742064353, 128742064353)
r4195 = g489(r0, r4192, r114, 181572469025, 128742064353, r4194, r0)
r4196 = g851(r3939, r582, g255(r4194, r0), r822, g255(r4194, r0), r3938, r0, r0)
r4197 = g477(g695(g967(r4159, r4177, r4161, r4162, r4158, r195, r4178, r4164, r195, r4178, r4165), g3(r493, r4179), g452(r4186, r3924, r561, r489, r4185, r0, r0), r3815, r4110), g277(g246(r3913, r4136, g280(r3921, r243, g255(r3912, r0), g368(r2086, r3912, r0, r0), g774(r68, r4187, r4188, r4188, r4187, r4189, r4189, g424(r3918, r3919, r3918, r3919, r0), r0), r0)), r515, r4179, g318(r3924, r805, r582, r3815, r4116)), g981(g254(r561, r582, r4157, r1502, r0), r4166, r4159, g278(r4166, r2298, r561, r4162, r4157), g291(r195, r4172, r4190, r195, r4173, r4190), g291(r195, r4173, r4190, r195, r4173, r4191)), g266(r562, r3910, r3910, g254(r4193, r3910, r4195, r3910, r4196)), g1048(g967(r4159, r4177, r4161, r4162, r4158, r195, r4178, r4191, r195, r4178, r4190), r493, r3803, r489, r582, r0, g249(r3803, r497, r582)))
r4198 = g1070(r4159, r4160, r4161, r4171, r195, r4163, r4190, r195, r4163, r4191)
r4199 = g50(6489637686, 6489637682)
r4200 = g51(6489637686, 6489637682)
r4201 = g410(6489637690, 6489637690, r0)
r4202 = g265(g379(r4198, r515, r3803, r489, r582, g840(g287(1052777137, 513802529, r0), r489, r582, r3803, r516, r582)), g1073(r4128, r2298, r426, r822, r552, r3904, r3951, r3904, r0, g774(r68, r4199, r4200, r4200, r4199, r4201, r4201, g424(r819, r820, r819, r820, r0), r0), r0), g266(r562, r3910, r4129, g254(r4193, r4129, r4195, r4129, r4196)))
r4203 = g0(182207905873, 182207905873)
r4204 = g293(g433(g267(r572, r114, 490733921, 182207905873, r4203, r0), r582, r2265, r4203, r0, g6(g142(16811819170, 182207905873, 128779812961), g157(16811819170, 182207905873, 128786104401))), r3910, g266(r4097, r582, g303(128779812961, 128779812961, r0), r0), g266(r1577, r582, g303(128786104401, 128786104401, r0), r0))
r4205 = g1234(r4161, r4177, r490, r776)
r4206 = g95(434112786, 10099884129)
r4207 = g397(r4161, r4177, g284(r4205, r195, r4178, r4206), r0, r0)
r4208 = g1234(r4161, r4160, r490, r776)
r4209 = g397(r4161, r4160, g284(r4208, r195, r4163, g103(434112786, 10099884129)), r0, g246(g249(r242, r805, r489), r489, r0))
r4210 = g607(r552, r3815, r489, r562, g3(r3815, r3877), r3815, r564, r489)
r4211 = g227(434112786, 10099884129)
r4212 = g0(182213148705, 182213148705)
r4213 = g3(g267(r280, r114, 298844561, 182213148705, r4212, r0), r489)
r4214 = g350(g678(r4161, r4177, r4205, r195, r4178, r4211), g252(r493, r3797, r3797), g304(r4213, r2189, g255(r4212, r0), g142(16514024082, 182213148705, 182215245857)), r3797, r3797, g303(182215245857, 182215245857, r0), g3(r3797, r4001))
r4215 = g334(r68, 128791350101, 128791350097, 128791350105, 128791350105, r0, r3796, r0)
r4216 = g412(r68, g50(18599642102, 18599642098), g410(18599642106, 18599642106, r0), g255(r3997, r0), r0)
r4217 = g1073(r3795, r490, r242, r3998, r4215, r242, r496, r3796, r0, r4216, r0)
# Left out here: 9 repetitive lines.

r4227 = g1073(r3829, r490, r242, g609(r472, r114, 434112786, 18795724994, r4226, r0), r243, r3830, r1311, r3830, r0, g412(r68, g50(18795724998, 18795724994), g410(18795725002, 18795725002, r0), g255(r4226, r0), r0), r0)
r4228 = g290(g277(r4227, r493, r4222, g318(r3831, r281, r489, r4108, r3797)), g277(r4221, r515, r4222, g318(r3831, r805, r489, r3797, r4114)), g248(r4198, g577(r562, r3803, r489, r582, r0), g924(r4227, r493, r3831, r3831, r3831, r281, r489, r3831, r4108)), g270(g924(g678(r4161, r4160, r4208, r195, r4163, g166(434112786, 10099884129)), r515, r3831, r3831, r3831, r805, r489, r3831, r4114), g1070(r4159, r4177, r4161, r4171, r195, r4178, r4190, r195, r4178, r4191), g577(r562, r3803, r582, r489, r0), g266(r4134, r489, r582, r0)))
r4229 = g383(r3838, r420, r242, r662)
r4230 = g1256(r68, 136066368245, 136066368241, 136066368249, 136066368249, r0, r3839, r0, r242)
r4231 = g278(g318(r4230, r3840, r242, r493, g257(r3840, r242, r242, r3839)), g249(r3840, r242, r281), r3839, g249(r4027, r242, r242), r3839)
r4232 = g6(g739(r1981, r195, r1983, r1983), r1989)
r4233 = g257(r4232, r489, r242, r3839)
r4234 = g850(r4233, r515, r3840, r242, r242, r3839, g529(r3840, r242, r805, r3839, g249(r4029, r242, r242), r3839))
r4235 = g509(g249(r552, r3839, r3815), r420, r562, r4039, r3839, g3(r4051, r564), r3839)
r4236 = g6(g739(r233, r195, r237, r237), r248)
r4237 = g278(g604(r4236, r3840, r3839, r493, r3833, r242, r3839), g3(r3833, r281), r3839, g249(r4027, r242, r242), r3839)
r4238 = g278(g604(r4232, r3797, r3839, r515, r3833, r242, r3839), g3(r3833, r805), r3839, g249(r4003, r420, r242), r3839)
r4239 = g0(182219440433, 182219440433)
r4240 = g0(129056637057, 129056637057)
r4241 = g252(g1164(g489(r0, r3837, r114, 136066368241, 182219440433, r4239, r0), r582, r2265, r4239, r0, g157(16811819170, 182219440433, 182239363217), g142(16811819170, 182219440433, 182248800385), g1007(182239363217, 182239363217, r112, 182239363217, 182248800385, r114, 182239363217, 129056637057, 182248800385, 182248800385, r114, 182248800385, 129056637057, r4240), r0), r4232, r426)
r4242 = g255(r4240, r0)
r4243 = g6(g739(r1551, r195, r1553, r1553), r1559)
r4244 = g248(r4241, g1044(g254(r1558, r426, r4097, r2158, r0), r1266, r4242, r2225, r4242, r0, r4243, r552, r1558, r2159, r4097, r0), g840(r562, r3792, r3839, r4072, r564, r3839))
r4245 = g249(r4051, r573, r3839)
r4246 = g0(182257189089, 182257189089)
r4247 = g318(r3835, r281, r3839, g249(g595(r2749, r497, g126(586154802, 115212288321, 182271870657), 182271870657, 182271870657, r114, 182271870657, 182257189089, r4246, r0, r4246, r0), r242, r242), r3839)
# Left out here: 14 repetitive lines.

r4262 = g278(g597(r210, r3766, g741(r4223, g584(r4224, r4220, r577, r3815, r3797), r4207, r4209, r4210, r4214, g374(r4218, r4219, r4220, r583, r3815, r3831)), r0, r3659, r210, g256(r3766, g265(r4228, g251(r4214, r4218, r4219, r4207), g944(r4209, r4210, g3(r3789, r573), r489, r583, r3789, r3831)), r0, r3660)), r210, g6(r4229, g386(r4231, r4234, r4235, r4237, g374(r4238, r4244, r4245, r577, r3816, r3839), r4251, g1096(r4254, r4245, r583, r4051, r242, r3839))), r210, g577(r3838, r242, r420, r662, g1202(r4237, r4238, r4244, r4231, g944(r4234, r4235, g3(r4072, r573), r3839, r577, r4255, r3839), r4260, r4261, g529(r3890, r242, r573, r3839, r583, g257(r3890, r242, r242, r3839)))))
# Left out here: 18 repetitive lines.

r4281 = g826(r4250, r1266, r2451, r68, 69994545237, 69994545233, 69994545241, 69994545241, r0, r4278, r0, r4257)
r4282 = g590(r1277, r426, r814, r3927, r0, r4281)
r4283 = g1171(r4282, r195, 12292458017, 129071317057, 19050529169, 69994545233)
r4284 = g1171(r4282, r195, 12292458017, 69994545233, 19050529169, 129071317057)
r4285 = g284(r0, g287(19156435153, 69994545233, r0), r242, r4279)
r4286 = g660(g263(r2530, r0), r426, r4279, 633341761, 69994545233, r0, r1313, r4279)
r4287 = g0(182475295745, 182475295745)
r4288 = g947(r1305, r1504, g141(241174898, 359661921, 182676637185), g82(182676637185, 183851030113), g292(183851030113, 183851030113, r114, 183851030113, 182475295745, r4287, r0), g255(r4287, r0))
r4289 = g0(184226416113, 184226416113)
r4290 = g947(r1305, r1504, g139(241174898, 359661921, 184326043393), g82(184326043393, 185248779649), g292(185248779649, 185248779649, r114, 185248779649, 184226416113, r4289, r0), g255(r4289, r0))
r4291 = g538(r1509, r4278, r4279, r1509, r4278, r4279)
r4292 = g3(r582, r582)
r4293 = g555(g597(r254, g263(r3534, r0), g254(r2451, r3941, r4257, g247(r1489, r426, r1489, r2451), g248(r4280, g1008(r0, r3968, r4281, r0, r4283, r4284, r0), g270(r4285, r0, r4286, g376(r0, r254, g300(r4288, r1504, r4257), r4278, g266(r210, g300(r4290, r1504, r4257), r4278, r4291))))), r0, r3686, r210, g1119(r3534, r0, g254(r2451, r3941, r4257, g247(r1489, r426, r1489, r2451), g248(r4280, g1008(r0, r3968, r4281, r0, r4284, r4283, r0), g270(r4286, r0, r4285, g376(r0, r254, g300(r4290, r1504, r4257), r4278, g266(r210, g300(r4288, r1504, r4257), r4278, r4291))))), r0, r3687)), r254, r4292, r1949, r1489, r254, g249(r3815, r3941, r489))
# Left out here: 11 repetitive lines.

r4305 = g454(r1981, r114, g11(60292072081, 2648703297, 18808308146), r4304, r195, r1983, r1983, r0)
r4306 = g6(g420(r4305, r246, r420, r2225, g255(r4304, r0), r246, r0), g420(r4305, r3845, r1988, g609(r4304, r114, 18808308146, 18836619394, g50(18836619394, 18836619394), r0), r1988, r3845, r0))
r4307 = g300(r2002, r1999, r3856)
r4308 = g300(r2010, r1999, r3878)
r4309 = g343(r254, g286(r3765, r3844, g265(g426(r0, r0, r4303, r1995, r3845, g903(r195, r1983, 60292072081, 2648703297)), r4306, g247(r1988, r4307, r246, g300(r4308, r1999, r1988))), r0, r3690, r0, r425, r3690), r210, r3767, r4307, r426, r242, r242, r254, r3870, r4307, r242, r242)
# Left out here: 13 repetitive lines.

r4323 = g343(r254, g256(r3844, g339(g278(g744(61112058081, 61173923969, 61112058081, 61173923969, r114, 61112058081, 61173923969, 18934136994, r4316, r195, r4317, r4317, r0), r1266, r2086, r4319, r2033), r4051, g338(g1020(r4257, r4316, r0, 18934136994, 129071317057, 129075511409), r3815, r246, r582, g303(129075511409, 129075511409, r0), r0), g250(r2026, r4321, r4322, r4100, r0, g7(r3594))), r0, r3693), r210, r3767, r242, r242, r426, r2028, r254, r3870, r242, r242, r2028)
r4324 = g254(r4157, r420, r1993, r4158, r0)
r4325 = g278(g1230(r2012, r2013, r2015, g518(r195, r2019, r2019, r254, r195, r2020, r2019, r195, r2020, r2020)), r1266, r555, r560, r2025)
r4326 = g102(18767413682, 290455681)
r4327 = g276(r254, r195, r4326, g95(18767413682, 290455681), r0)
r4328 = g505(r2026, r420, r420, r582, r582, r0)
r4329 = g542(r254, r3877, r242, r420, r2028)
r4330 = g3(r114, g11(61090037953, 61090037953, 18944623602))
r4331 = g50(18944623602, 18944623602)
r4332 = g52(61090037953, 61090037953)
r4333 = g334(r68, 61090037957, 61090037953, 61090037961, 61090037961, r0, r4264, r0)
r4334 = g278(g403(g48(61090037953, 61090037953, 61090037953, 61090037953), g6(r4330, r4330), r4331, r112, g51(18944623602, 18944623602), r4331, g724(r195, r4332, r4332, r0, r0)), r1266, r2025, r4333, r2025)
r4335 = g287(633341761, 250610177, r0)
r4336 = g334(r68, 290455685, 290455681, 290455689, 290455689, r0, r2001, r0)
r4337 = g227(18767413682, 290455681)
r4338 = g542(r210, r3877, r420, r242, r2028)
r4339 = g265(g277(r4329, r210, g247(r3844, g278(g266(r4334, r3815, r242, g278(g247(g368(r776, r4331, r0, g80(18944623602, 10099884129, 185475268641)), r3815, r3815, g303(185475268641, 185475268641, r0)), g368(r776, r4331, r0, g79(18944623602, 10099884129, 185477365793)), r3815, r3815, g303(185477365793, 185477365793, r0))), r2026, r3817, r4335, r4051), r0, r2766), g745(r254, r3767, r426, r242, r242, r2028, r210, r3870, r242, r242, r2028)), g1031(r210, r3844, g278(g981(g254(r1993, r582, r4157, r2001, r0), r4325, r4324, g278(r4325, r2298, r1993, r4336, r4157), g291(r195, g94(18767413682, 290455681), r4337, r195, r4326, r4337), g291(r195, r4326, r4337, r195, r4326, g166(18767413682, 290455681))), r2026, r4299, g3(r3890, r582), r1991), r0, r3700, r254, r3767, r426, r582, r2028), g577(r210, r3870, r582, r2028, r4338))
r4340 = g3(r3803, r420)
r4341 = g249(r3803, r242, r2028)
r4342 = g0(185479463249, 185479463249)
r4343 = g252(g846(r3921, r3904, g76(17503879698, 126747672929, 185501484033), g75(17503879698, 126747672929, 185568593089), g1007(185501484033, 185501484033, r112, 185568593089, 185501484033, r114, 185501484033, 185479463249, 185568593089, 185568593089, r114, 185568593089, 185479463249, r4342), r0), r4250, r420)
r4344 = g252(g254(r2025, r426, r3903, r4264, r0), r1266, g255(r4342, r0))
r4345 = g255(r1187, r0)
r4346 = g1134(g930(r1188, r4342, r0, r0, r4342, r114, 185479463249, 129624965377, 129624965377, 129624965377, r0, r4345, r0), r4250, r552, r2025, r4333, r3903)
r4347 = g3(r0, g7(r0))
r4348 = g542(r254, r3767, r242, r489, r2028)
r4349 = g409(r4338, g745(r210, r3803, r426, r242, r420, r2028, r254, r4340, r242, r426, r2028), g269(r254, r4341, r1949, r210, g577(r3901, r426, r420, r2028, g734(r4343, r4344, r4346, g414(r195, 126704681617, 19044237409, g182(129624965377, 61090037953)), g338(r2026, g257(r3910, r420, r420, r3904), r4322, r3910, r3904, r4347)))), g247(r254, g577(r3901, r420, r426, r2028, g734(r4343, r4344, r4346, g787(r195, 126704681617, 61090037953, 129624965377, 19044237409), g297(r2026, r3767, r3890, r3904, g249(r3890, r426, r1991), r3904))), r254, g249(r3910, r1949, r2028)), g477(g361(r210, r3924, r242, r420, r2028, r210, r4340, r489, r2028), g352(r210, r3767, r242, r489, r2028, r210, r3767, r242, r2028, r489), r4348, r4348, g361(r254, r3924, r420, r242, r2028, r254, r4340, r2028, r489)))
r4350 = g0(129145767265, 129145767265)
r4351 = g0(129082851777, 129082851777)
r4352 = g267(r425, r114, 1052777137, 129082851777, r4351, r0)
r4353 = g0(129112211969, 129112211969)
r4354 = g267(r419, r114, 754978705, 129112211969, r4353, r0)
r4355 = g0(185648285217, 185648285217)
r4356 = g947(r865, r1504, g228(241174898, 17228104625, 185751079873), g183(185751079873, 188095671041), g292(188095671041, 188095671041, r114, 188095671041, 185648285217, r4355, r0), g255(r4355, r0))
r4357 = g255(r1982, r0)
r4358 = g0(188817080881, 188817080881)
r4359 = g0(129290469761, 129290469761)
r4360 = g0(188853782993, 188853782993)
r4361 = g947(r865, r1504, g229(241174898, 17228104625, 189018439361), g174(189018439361, 191144929201), g292(191144929201, 191144929201, r114, 191144929201, 188853782993, r4360, r0), g255(r4360, r0))
r4362 = g246(r776, r1949, r0)
r4363 = g300(g1230(r2056, r2057, r2064, g466(r195, r2076, r2076, r2078, r195, r2077, r2077)), r2085, r2086)
r4364 = g102(83888482, 10099884129)
r4365 = g103(83888482, 10099884129)
r4366 = g95(83888482, 10099884129)
r4367 = g94(83888482, 10099884129)
r4368 = g597(r210, r3765, g654(g1090(r1990, r3954, r242, g418(r492, r4357, g152(14536412850, 622854257, 191810769121), 191810769121, 191810769121, r114, 191810769121, 188817080881, r4358, r0), r3954, r0, r4358, r114, 188817080881, 129290469761, r4359, r0, r3954, r4132, r1949, r4359, r0, r0), r2087, g256(r3765, g430(r4352, r3825, r2205, r3954, r1949, r4352, r0), r0, g259(r3702, r3701)), g249(r3799, r426, r242), r1509, r3765, g430(r865, r4290, r2025, r4361, r1504, r865, r0), r0, r3705), r0, r3706, r254, g256(r3765, g248(g430(r4362, r4363, r4362, r4363, r2085, r776, g518(r195, r4364, r4365, r210, r195, r4364, r4366, r195, r4367, r4366)), r0, g1261(r3956, r242, r1509, r0)), r0, r3707))
r4369 = g1220(r254, r3765, g654(g1090(r1560, r3779, r242, r4093, r3779, r0, r4092, r114, 127925225665, 129145767265, r4350, r0, r3779, g313(r419, r114, 754978705, 129235944257, 129235944257, 129235944257, r0), r1949, r4350, r0, r0), r2087, g256(r3765, g430(r4352, r3779, r2205, r3870, r1949, r4352, r0), r0, g259(r3701, r3702)), g3(r4340, r242), r1509, r3765, g430(r561, r4288, r4354, r4356, r1504, r561, r0), r0, r3703), r0, r3704, r4368)
r4370 = g50(18845008402, 18845008402)
r4371 = g334(r68, 129315638021, 129315638017, 129315638025, 129315638025, r0, r3778, r0)
r4372 = g1073(r3777, r490, r242, g609(r472, r114, 434112786, 18845008402, r4370, r0), r4371, r242, r2089, r3778, r0, g412(r68, g50(18845008406, 18845008402), g410(18845008410, 18845008410, r0), g255(r4370, r0), r0), r0)
r4373 = g917(r254, r3765, g1240(r4372, r2087, r3779, r3797, r4259, r1509, r4288, r3797), r0, r3710)
r4374 = g0(192093880497, 192093880497)
r4375 = g267(r419, r114, 754978705, 192093880497, r4374, r0)
r4376 = g40(192105414673, 192105414673)
r4377 = g249(r3803, r242, r420)
r4378 = g3(r0, g7(g248(r0, r3709, r170)))
r4379 = g40(192106463249, 192106463249)
r4380 = g50(17922262550, 17922262546)
r4381 = g312(17922262550, 17922262546)
r4382 = g410(17922262554, 17922262554, r0)
r4383 = g774(r68, r4380, r4381, r4381, r4380, r4382, r4382, g424(r3965, r3966, r3965, r3966, r0), r0)
r4384 = g52(129500185697, 41436577873)
r4385 = g53(17922262546)
r4386 = g138(17922262546)
r4387 = g278(g297(r254, r3833, r242, r2092, r210, g246(r3765, g1166(r1560, r3813, r420, g339(r4375, r4091, g177(11531207442, 192093880497, 192107518433), g629(192107518433, 192107518433, r114, 192107518433, 192105414673, r4376, r0)), r3813, r3813, r4376, r0, r2087, r3799, r3870, r242, g1147(r4377, r1509, r3799, r3976, r426)), r4378)), r254, g246(r3765, g1166(r1990, r3813, r426, g339(r561, r4357, g219(14536412850, 8637121025, 192541626497), g629(192541626497, 192541626497, r114, 192541626497, 192106463249, r4379, r0)), r3813, r3813, r4379, r0, r2087, r3803, r3825, r242, g538(r4058, r426, r1509, r3803, r3976, r420)), r4378), r210, g256(r3765, g924(g420(r3811, r2085, r242, r3968, g334(r68, 129500185701, 129500185697, 129500185705, 129500185705, r0, r3812, r0), r242, g272(g246(r1558, r3812, r0), r4383, r195, r4384, r4385, r195, r4384, r4386)), r2087, r3813, r3813, r3956, r242, r1509, r3813, r3976), r0, r3712))
r4388 = g967(g246(r1993, r1949, r0), r4160, r4161, r4336, r1949, r195, r2223, r4365, r195, r2223, r4366)
# Left out here: 23 repetitive lines.

r4412 = g597(r210, r3765, g399(g1090(r1560, r3840, r420, g776(r2033, r4091, g220(11531207442, 61112058081, 192869853313), g214(192869853313, 194623052033), 194623052033, 194623052033, r114, 194623052033, 192852000993, r4406, r0), r3840, r0, r4406, r114, 192852000993, 129650131041, r4407, r0, r3840, r2205, r489, r4407, r0, r0), r2186, g249(r3767, r3797, r420), g263(r3727, r0), g430(r2225, r3797, r496, r3840, r489, r2225, r0), r0, g7(r3728)), r0, r3729, r254, g256(r3765, g399(g266(r2187, r2085, r242, g272(r4362, g300(r4400, r490, r1993), r195, r2185, r4396, r195, r2185, r4397)), r2186, g3(r3779, r3797), g1164(g267(r1931, r114, 250610177, 192866680865, r4408, r0), r1949, g258(r4410, r4410, r0), r4408, r0, g142(19010683170, 192866680865, 195042476193), g157(19010683170, 192866680865, 195052961921), g299(g0(195042476193, 195042476193), g1046(r114, 195042476193, 195052961921, r114, 195042476193, 192868778001), g0(195052961921, 195052961921), r112, g45(195052961921, 192868778001), r4411), r0), r3797, r3797, g255(r4411, r0)), r0, g528(r3720, r3719, r2798)))
r4413 = g1220(r254, r3765, g724(r1990, r3877, r420, g452(g418(r1273, r4357, g175(14536412850, 19151192145, 195061351521), 195061351521, 195061351521, r114, 195061351521, 129641742465, r4405, r0), r3877, r3951, r489, r4405, r0, r0), g254(r2186, g257(r3877, r242, r420, r420), r4322, r4084, r4085)), r0, r3726, r4412)
r4414 = g433(r4021, r420, r4257, r4020, r0, r0)
r4415 = g247(r1266, r4021, g412(r68, g50(18665702934, 18665702930), g410(18665702938, 18665702938, r0), g255(r4020, r0), r0), r4257)
r4416 = g94(18665702930, 129071317057)
r4417 = g505(r2186, r420, r420, r489, r489, r0)
r4418 = g917(r254, r3765, g6(g261(r4414, r4400, r4414, g6(r4400, r4415), r195, r4416, g95(18665702930, 129071317057)), r4417), r0, r3731)
r4419 = g3(r0, g1199(r0, r2798))
r4420 = g40(195134750737, 195134750737)
r4421 = g278(g302(r254, r3797, r242, r420, r2188, r210, g918(r3765, g731(r1990, r3877, r420, g246(r1273, r4357, g230(14536412850, 19151192145, 195135799409)), r3877, r3877, g303(195135799409, 195135799409, r0)), g291(r2186, r3822, r426, r4335, r3821, r426), r4419)), r254, g246(r3765, g555(g827(r1560, r3840, r420, g397(r2033, r4091, cdist(1, 87, 11531207442, 1, 61112058081, 1, 195143153409, 0), g174(195143153409, 196065887249), g629(196065887249, 196065887249, r114, 196065887249, 195134750737, r4420, r0)), r3840, r3840, r4420, r0), r2186, r3799, r3924, r420, r4335, g3(r3924, r420)), r4419), r210, g256(r3765, g278(g967(g246(r1993, r1949, r0), r4177, r4161, r4336, r1949, r195, r2185, r4366, r195, r2185, r4365), r2186, r4389, r4335, g3(r1949, r489)), r0, g528(r3724, r3723, r2798)))
r4422 = g590(r4257, r489, r4021, r4279, r0, r4400)
r4423 = g247(r490, r4257, g334(r68, 129071317061, 129071317057, 129071317065, 129071317065, r0, r4279, r0), r4021)
# Left out here: 17 repetitive lines.

r4441 = g252(r195, r4440, g103(18665702930, 129071317057))
r4442 = g542(r210, r3797, r242, r420, r2188)
r4443 = g563(r3838, r490, r420, r3998, r1266, r3839, g522(r4257, r3839, r0, r3837, r114, 136066368241, 129734017441, 129734017441, 129734017441, r0, r4279, r0), r4216, r0)
r4444 = g917(r210, r3765, g1026(r4443, r2186, r3840, r3840, r3840, r489, r1991), r0, r3737)
# Left out here: 15 repetitive lines.

r4460 = g917(r254, r3765, g248(g261(r4439, r4402, r4439, g300(r4402, r490, r4257), r195, r4458, g103(434112786, 129071317057)), r0, r4459), r0, r3745)
r4461 = g287(633341761, 1510999233, r0)
r4462 = g1077(g246(r1277, r1711, g142(674234418, 19050529169, 197137530913)), 197137530913, 197137530913, r0)
r4463 = g3(r0, g7(g248(r0, r2800, r170)))
r4464 = g40(197139628049, 197139628049)
r4465 = g278(g302(r254, r3797, r242, r420, r2226, r210, g246(r3765, g376(g250(r4426, r3835, g368(r1558, r4424, r0, g76(19029559186, 41436577873, 197140676673)), r3821, r3821, g303(197140676673, 197140676673, r0)), r2224, r3822, r426, g840(r4461, r3821, r426, r3799, r4462, r426)), r4463)), r254, g246(r3765, g1166(r1990, r3924, r420, g339(r2205, r4357, g134(14536412850, 68594696337, 197144871105), g629(197144871105, 197144871105, r114, 197144871105, 197139628049, r4464, r0)), r3924, r3924, r4464, r0, r2224, r3799, r3924, r420, g840(r4461, r3924, r420, r3799, g1077(g246(r865, r1711, g142(674234418, 17228104625, 197157453969)), 197157453969, 197157453969, r0), r420)), r4463), r210, g256(r3765, g277(r4388, r2224, r4389, g840(r4461, r1949, r489, r3799, r1949, r1711)), r0, g248(r3713, r2800, r170)))
# Left out here: 14 repetitive lines.

r4480 = g250(r254, g365(r4413, g304(g331(r254, r4064, r420, r2188, r210, r4051, r426, r2188), r254, g249(r3815, r1949, r2188), r4418), r4421, g331(r210, r4051, r426, r2188, r254, r4064, r420, r2188), g297(r210, r3815, r1949, r2188, r210, g256(r3765, g248(r4422, g309(r4414, g6(r4400, r4423), r195, r4416, g227(18665702930, 129071317057)), g840(r2186, r3821, r3821, r3821, r489, r1991)), r0, r3732)), r4446), r254, g365(r4457, g304(g331(r254, r4064, r420, r2226, r210, r4051, r426, r2226), r254, g249(r3815, r1949, r2226), r4460), r4465, g331(r210, r4051, r426, r2226, r254, r4064, r420, r2226), g297(r210, r3815, r1949, r2226, r210, g1248(r3765, g309(g3(r1266, r3821), r489, r2224, r3821, r3821), r3821, r489, r1308, r3821, r4462, r4463)), r4476), r254, r4479)
r4481 = g264(r3825, r426, r242, r242, r242)
r4482 = g269(r210, r4481, r444, r254, g367(r1949, r1949, r242, r242, r242, r444))
# Left out here: 11 repetitive lines.

r4494 = g278(r4266, r210, g264(r3833, r242, r242, r426, r1936), r254, g264(r3797, r1949, r242, r242, r1936))
r4495 = g928(r254, r489, r489, r242, r242, r420, r1936)
r4496 = g249(r3821, r3797, r242)
r4497 = g470(r210, r3840, r489, r242, r242, r1936)
r4498 = g394(r4494, g630(r254, r4295, r1936, r210, r3815, r3840, r426, r1936), g505(r254, r3815, r489, r1949, r1936, r4495), g530(r254, r3797, r3797, r420, r1936, r210, r3835, r426, r242, r242, r1936), g1059(r254, r3924, r242, r420, r242, r242, r1936, r210, g249(r1949, r489, r242), r242, r242, r1936), g361(r210, r3815, r3821, r1936, r426, r254, r4179, r1936, r420), g530(r210, r3815, r1936, r1949, r489, r210, r3821, r489, r242, r242, r1936), g503(r210, r4496, r1936, r4269, r254, g264(r3835, r242, r242, r426, r1936)), g896(r254, r3831, r1949, r242, r242, r1936, r210, r4179, r420, r1936), g352(r254, r3815, r3821, r426, r1936, r254, r3815, r489, r1949, r1936), g361(r210, g249(r489, r242, r242), r420, r489, r1936, r210, r4222, r420, r1936), g284(r4497, r210, g249(r3797, r3797, r1936), r420), g745(r254, r3840, r489, r242, r242, r1936, r254, r3797, r3840, r242, r1936), g309(r254, g264(r3821, r489, r242, r242, r1936), r254, r4496, r1936))
r4499 = g278(r4310, r210, g257(r3797, r4307, r420, r426), r254, g249(r3797, r4307, r1949))
# Left out here: 10 repetitive lines.

r4510 = g254(r1273, r3904, g489(r0, r3900, r114, 126747672929, 129898643713, r4509, r0), r2216, r0)
# Left out here: 56 repetitive lines.

r4567 = g256(r3765, g246(r3766, r4104, r4105), r0, g3(r419, r3596))
# Left out here: 10 repetitive lines.

r4578 = g394(g1174(r254, r4064, r242, r242, r420, r1313, r210, r4051, r242, r242, r426, r1313, r254, r3815, r242, r242, r1313, r1949), g352(r254, r3789, r3910, r420, r1313, r210, r3789, r3890, r426, r1313), g352(r254, r3789, r582, r1949, r1313, r254, r3815, r3797, r420, r1313), g1059(r254, r582, r242, r242, r420, r489, r1313, r210, r3816, r426, r242, r1313), g361(r254, r3818, r420, r242, r1313, r210, r3819, r242, r1313), g361(r210, r3799, r3910, r582, r1313, r254, r4014, r582, r1313), g331(r210, r4512, r1313, r582, r210, r3816, r489, r1313), g680(r210, r4300, r242, r489, r1313, r210, r3803, r3789, r242, r420, r1313, r254, r4255, r242, r426, r1313), g530(r254, r3789, r3813, r242, r1313, r210, r3803, r582, r582, r420, r1313), g361(r254, r4300, r582, r426, r1313, r254, r4512, r582, r1313), g352(r210, r3815, r3831, r420, r1313, r210, r3789, r3831, r420, r1313), g530(r210, r3815, r3797, r420, r1313, r210, r3890, r242, r242, r1313, r489), g352(r254, r3815, r3831, r420, r1313, r254, r3890, r3831, r242, r1313), g331(r254, r3816, r489, r1313, r254, r4255, r1313, r489))
r4579 = g394(g1098(r254, r3789, r4288, r242, r426, r210, r3789, r4361, r242, r420, r254, r3790, r1949, r1504), g352(r254, r4288, r582, r582, r426, r210, r4361, r582, r582, r420), g331(r254, r4292, r1949, r1504, r254, r3815, r4288, r489), g380(r254, r3789, r4288, r489, r210, r3815, r3976, r420, r426), g361(r254, r3815, r3976, r426, r420, r210, r3815, r3976, r1949), g331(r210, r3890, r4356, r582, r254, r3910, r4290, r582), g331(r210, r4292, r1949, r1504, r210, r4051, r1504, r489), g490(r210, r3890, r3976, r489, r210, r3815, r4288, r426, r242, r254, r3815, r4361, r420, r242), g331(r254, r3815, r3978, r1949, r210, r4288, r3910, r582), g331(r254, r3890, r4361, r582, r254, r4292, r1949, r1504), g380(r210, r3815, r4288, r489, r210, r4288, r582, r242, r489), g331(r210, r3815, r4290, r489, r210, r3789, r4290, r489), g380(r254, r3815, r4290, r489, r254, r3976, r582, r420, r489), g331(r254, r4051, r489, r1504, r254, r3890, r3978, r489))
r4580 = g394(g1175(r254, r4320, r1509, r426, r210, r3790, r426, r1509, r420, r254, r3790, r1509, r1949), g352(r254, r4292, r426, r420, r1509, r210, r4292, r426, r1509, r420), g331(r254, r4292, r1509, r1949, r254, r4051, r1509, r489), g380(r254, r4072, r1509, r489, r210, r4051, r242, r1509, r426), g352(r254, r4064, r242, r1509, r420, r210, r3815, r242, r1949, r1509), g361(r210, r3890, r582, r426, r1509, r254, r4296, r1509, r420), g331(r210, r4292, r1509, r1949, r210, r4051, r1509, r489), g395(r210, r3890, r242, r489, r1509, r210, r4064, r242, r420, r1509, r254, r4051, r242, r426, r1509), g361(r254, r3815, r242, r1949, r1509, r210, r4296, r420, r1509), g361(r254, r3890, r582, r426, r1509, r254, r4292, r1949, r1509), g968(r210, r4051, r489, r1509, r210, r582, r242, r420, r489, r1509), g331(r210, r4051, r1509, r489, r210, r4072, r1509, r489), g968(r254, r4051, r489, r1509, r254, r582, r242, r420, r489, r1509), g380(r254, r4051, r489, r1509, r254, r3890, r242, r489, r1509))
r4581 = g394(g1098(r254, r3818, r426, r1995, r420, r210, r3818, r420, r1995, r426, r254, r3818, r1949, r1995), g352(r254, r3910, r3910, r1995, r420, r210, r3890, r3910, r1995, r426), g331(r254, r4296, r1995, r1949, r254, r4179, r1995, r420), g745(r254, r3803, r582, r420, r489, r1995, r210, r4039, r426, r242, r1995), g896(r254, r4051, r242, r1995, r426, r426, r210, r4486, r242, r1995), g530(r210, r3767, r3910, r582, r1995, r254, r3890, r582, r1995, r426, r426), g361(r210, r3954, r582, r1995, r582, r210, r4039, r489, r1995), g559(r210, r3767, r582, r242, r489, r1995, r210, r3790, r426, r426, r1995, r420, r254, r3792, r242, r1995, r426), g530(r254, r3789, r3954, r242, r1995, r210, r4292, r426, r426, r1995, r420), g745(r254, r3767, r582, r582, r1995, r426, r254, r3954, r582, r582, r1995), g352(r210, r3815, r3877, r1995, r420, r210, r3789, r3877, r1995, r420), g331(r210, r4179, r420, r1995, r210, r4014, r489, r1995), g630(r254, r4295, r1995, r254, r3890, r3877, r242, r1995), g331(r254, r4039, r489, r1995, r254, r3792, r489, r1995))
r4582 = g394(g987(r254, r4039, r426, r242, r242, r210, g264(r4051, r242, r242, r426, r426), r254, r4486, r242, r242), g630(r254, r3792, r3910, r210, r3789, r3890, r426, r426), g614(r254, r3789, r3954, r582, r254, r4039, r3797), g896(r254, r3767, r582, r242, r242, r489, r210, r3804, r3815, r426), g719(r254, r3803, r3803, r3815, r420, r210, r3818, r3813), g614(r210, r3799, r3910, r3910, r254, r4014, r3910), g614(r210, r3813, r3910, r582, r210, r3816, r3924), g1065(r210, r3804, r582, r489, r210, r3892, r3789, r242, r254, r4255, r242, r426, r426), g361(r254, r3789, r3870, r242, r242, r210, r3892, r582, r582), g352(r254, r4300, r582, r426, r426, r254, r3870, r582, r582, r242), g291(r210, r4039, r3831, r210, r3792, r3831), g630(r210, r4295, r242, r210, r3890, r3877, r242, r242), g719(r254, r3815, r3831, r420, r426, r254, r4014, r3831), g291(r254, r3816, r3877, r254, r4255, r3877))
r4583 = g287(754978705, 513802529, r0)
r4584 = g928(r254, r3779, r242, r426, r242, r242, r805)
r4585 = g3(r254, g276(r3765, g263(r440, r0), r1949, r1949, r4347))
# Left out here: 71 repetitive lines.

r4657 = g394(g481(r4633, r4639, r4639, r4633, r3187, r4633, r4640, r4640, r4633, r3185, r4633, r4641, r4641, r4633, r3183), g348(r4633, r4642, r4642, r4633, r3181, r112, r4633, 116381453297, 198190302417), g360(r4634, r4634, r2861, r4634, r4635, r4635, r4634, r3161), g288(r4634, r4636, r4636, r4634, r3159, r4634, r4637, r4637, r4634, r3157), g288(r4634, r4638, r4638, r4634, r3155, r4634, r4639, r4639, r4634, r3153), g288(r4634, r4640, r4640, r4634, r3151, r4634, r4641, r4641, r4634, r3149), g348(r4634, r4642, r4642, r4634, r3147, r112, r4634, 116581731745, 198190302417), g434(r4635, r4635, r2865, r4635, r4636, r4636, r4635, r3124, r4635, r4637, r4637, r4635, r3122), g288(r4635, r4638, r4638, r4635, r3120, r4635, r4639, r4639, r4635, r3118), g288(r4635, r4640, r4640, r4635, r3116, r4635, r4641, r4641, r4635, r3114), g348(r4635, r4642, r4642, r4635, r3112, r112, r4635, 116810320785, 198190302417), g360(r4636, r4636, r2869, r4636, r4637, r4637, r4636, r3090), g288(r4636, r4638, r4638, r4636, r3088, r4636, r4639, r4639, r4636, r3086), g288(r4636, r4640, r4640, r4636, r3084, r4636, r4641, r4641, r4636, r3082))
r4658 = g0(198190302417, 198190302417)
r4659 = g875(g943(r4636, r4642, r4642, r4636, r3080, r112, r4636, 117004307377, 198190302417, r4637, r4637, r2873), g288(r4637, r4638, r4638, r4637, r3059, r4637, r4639, r4639, r4637, r3057), g288(r4637, r4640, r4640, r4637, r3055, r4637, r4641, r4641, r4637, r3053), g348(r4637, r4642, r4642, r4637, r3051, r112, r4637, 117200390897, 198190302417), g360(r4638, r4638, r2877, r4638, r4639, r4639, r4638, r3030), g288(r4638, r4640, r4640, r4638, r3028, r4638, r4641, r4641, r4638, r3026), g348(r4638, r4642, r4642, r4638, r3024, r112, r4638, 117383891777, 198190302417), g434(r4639, r4639, r2881, r4639, r4640, r4640, r4639, r3003, r4639, r4641, r4641, r4639, r3001), g348(r4639, r4642, r4642, r4639, r2999, r112, r4639, 117572636177, 198190302417), g360(r4640, r4640, r2885, r4640, r4641, r4641, r4640, r2976), g348(r4640, r4642, r4642, r4640, r2974, r112, r4640, 117808565137, 198190302417), g360(r4641, r4641, r2889, r4641, r4642, r4642, r4641, r2952), r112, r4641, 118002553713, 198190302417, r4642, r4642, r2893, g533(r112, r4642, 118328659089, 198190302417, r4658))
r4660 = g645(g997(r4629, r3323, r4630, r3280, r4631, r3240, r4632, r3202, r4633, r3166, r4634, r3129, r4635, r3095, g428(r4636, r3064, r4637, r3035, r4638, r3008), r4639, r2981, r4640, r2957, g326(r4641, r2937, r4642, r2900)), r4655, r4656, r4657, r4659, r0)
r4661 = g956(g681(r4645, r251, 197555915873, 197555915873, r114, 197763534161, 197555915873, r4646, r195, r4647, r4647, r210, r195, 197763534161, 197555915873, r0, r260, g513(197555915873, 197555915873, r114, 197555915873, 197986880545, r4648, r195, r4649, r4649, r210, r195, r4649, 197986880545, r0), r4650), r4651, r4652, r492, r4653, r2205, r4654, r0, r4654, r4660)
r4662 = g0(197555915877, 197555915873)
r4663 = g0(197763534161, 197555915873)
r4664 = g0(197555915873, 197986880545)
r4665 = g725(197555915877, 197555915877, r286, 197555915877, 197763534161, r289, 197555915877, 197986880545, r522, 197555915877, 197483562065, r114, 197555915877, 197469929681, r112, 197555915877, 197421695713, g962(r1196, r4662, r112, r4652, 197555915877, 622854257, r112, r4653, 197555915877, 68594696337, g550(r112, r4654, 197555915877, 198190302417, r310, r4646), r311, 197763534161, 197986880545, r1200, 197763534161, 197483562065), g1099(r1202, 197763534161, 197469929681, r286, 197763534161, 197421695713, r1205, r4663, g344(r65, r4652, r4652, r65, 197763534161, 622854257, r65, r4653, r4653, r65, 197763534161, 68594696337), r65, r4654, r4654, r65, 197763534161, 198190302417, r324, r4648, g295(r1209, 197986880545, 197483562065, r1211, 197986880545, 197469929681, r289, 197986880545, 197421695713), g768(r1214, r4664, g247(r69, r4652, r4652, r69), 197986880545, 622854257), g344(r69, r4653, r4653, r69, 197986880545, 68594696337, r69, r4654, r4654, r69, 197986880545, 198190302417)))
r4666 = g0(197483562065, 197483562065)
r4667 = g0(197483562065, 197469929681)
r4668 = g0(197555915873, 197483562065)
r4669 = g0(197469929681, 197469929681)
r4670 = g0(197555915873, 197469929681)
r4671 = g0(197421695713, 197421695713)
r4672 = g0(197555915873, 197421695713)
r4673 = g0(197555915873, 197555915873)
r4674 = g0(197555915873, 622854257)
r4675 = g0(197555915873, 68594696337)
r4676 = g0(197555915873, 198190302417)
r4677 = g0(68594696337, 622854257)
r4678 = g726(r522, r4666, r524, r4667, r522, 197483562065, 197421695713, g768(r1220, r4668, g3(r522, r4652), 197483562065, 622854257), g3(r522, r4653), 197483562065, 68594696337, r522, r4654, 198190302417, 197483562065, r4669, g260(r114, 197421695713, 197469929681, r1224, r4670), g841(r112, r4652, 197469929681, 622854257, r112, r4653, 197469929681, 68594696337), g533(r112, r4654, 198190302417, 197469929681, r4671), g1139(g662(r1196, r4672, r112, r4652, 197421695713, 622854257, g3(r112, r4653), 197421695713, 68594696337), r112, r4654, 198190302417, 197421695713, r1231, r4673, r1182, r4652, r4652, r1182, r4674, r1182, r4653, r4653, r1182, r4675, g1049(r1182, r4654, r4654, r1182, r4676, r4652, r4652, r473, r4652, r4653, r4653, r4652, r4677), g459(r4652, r4654, r4654, r4652, 198190302417, 622854257, r4653, r4653, r2204), g459(r4653, r4654, r4654, r4653, 198190302417, 68594696337, r4654, r4654, r4658)))
r4679 = g330(r4661, r4665, r4678, r0)
r4680 = g0(197555915877, 12584225)
r4681 = g0(197763534161, 12584225)
r4682 = g0(197986880545, 12584225)
r4683 = g0(12584225, 197483562065)
r4684 = g0(12584225, 197469929681)
r4685 = g0(12584225, 197421695713)
r4686 = g0(197555915873, 12584225)
r4687 = g0(12584225, 622854257)
r4688 = g3(r6, r4687)
r4689 = g0(12584225, 68594696337)
r4690 = g3(r6, r4689)
r4691 = g0(12584225, 198190302417)
r4692 = g323(g805(r6, r4680, r65, r6, r4681, r69, r6, r4682, r112, r6, r4683, r6, r4684, r6, r4685, r1182, r6, r4686, g261(r4652, r4688, r4653, r4690, r4654, r6, r4691)), r4661, r56, r0)
# Left out here: 26 repetitive lines, which define r4700.

r4719 = g916(r4706, r4708, r1308, r0, r4710, r4711, r0, r1188, r4713, r0, r1188, r4713, r0, r4716, r4718, r0)
r4720 = g410(19695403546, 19695403546, r0)
r4721 = g25(1510999233, 198361219425, 19537070450)
r4722 = g12(197421695713, 197411209377, 19537070450)
r4723 = g14(19537070450, 198400016401, 198401064977)
r4724 = g312(19537070450, 19537070450)
r4725 = g12(1510999233, 198361219425, 19537070450)
r4726 = g25(197421695713, 197411209377, 19537070450)
r4727 = g8(19537070450, 198400016401, 198401064977)
r4728 = g51(19537070450, 19695403542)
r4729 = g0(1510999233, 197411209377)
r4730 = g1250(197421695713, 198361219425, r4729)
r4731 = g45(1510999233, 198400016401)
r4732 = g3(g45(198361219425, 198401064977), r4731)
# Left out here: 24 repetitive lines.

r4757 = g1066(r2442, r4719, g747(g802(r4701, r114, r4721, r114, r4722, r114, 19537070450, 198384287985, 19044237409, r114, 19537070450, 198384287985, 19044237409), r114, r4723, r1307, r4707, g935(r112, r4730, r112, 1510999233, 198384287985, 198361219425, 19044237409, r112, r4750, 198361219425, 198384287985), r112, r4732, r4671, r4709, g1056(r112, r4751, r4752, r112, r4753, r4754, r112, r4738), r1187, r4712, r112, r4755, r4755, r112, g45(19044237409, 198401064977), g45(198384287985, 198400016401), g509(r1187, r4712, r112, g45(198384287985, 198401064977), r4756, r4717, r4715)), r0)
r4758 = g0(198402115233, 198402115233)
r4759 = g287(1510999233, 2008023137, r0)
r4760 = g255(r4715, r0)
r4761 = g405(198384287985, 2008023137, r0, r4345)
# Left out here: 31 repetitive lines, which define r4769.

r4793 = g748(r4778, r4779, r4770, r114, r4780, r114, r4781, r114, r4782, r114, r4783, r2067, r4666, r112, r4784, r4785, g771(r112, r4787, r112, r4788, r1557, r4669, r112, r4789, r112, r4790, r439, r4776, r112, r4791, r4792), r0)
r4794 = g641(r4778, r4770, r114, r4780, r114, r4781, r114, r4782, r2067, r4666, g269(r112, r4784, r4785, r112, r4787), r1557, r4669, r112, r4789, r439, r4776, r0)
r4795 = g0(199049085457, 199049085457)
r4796 = g3(r0, r4318)
r4797 = g476(r4626, r0)
r4798 = g253(r112, r4626)
r4799 = g3(r4626, r4626)
r4800 = g366(r870, r4794, r4778, r1699, g1075(g127(19730009026, 485490769, 199083691297), 199083691297, 199083691297, r114, 199083691297, 199049085457, r4795, r0, r4796, r4625, r0, r0, r4775, r4797, 199034405089, 485490769, r0, r805), g422(r4795, r112, r4625, 199049085457, 61173923969, r4798, 199049085457, 197469929681, r4625, r4625, r2067, r4625, r4626, r4626, r4625, r4784, r4799, r4669), r0)
r4801 = g0(199303890833, 199303890833)
r4802 = g476(r4623, r0)
r4803 = g3(r0, r2158)
r4804 = g263(r49, r0)
r4805 = g253(r112, r4623)
r4806 = g843(r870, r4794, r4778, r1699, g136(19730009026, 485490769, 199430771297), 199430771297, 199430771297, r114, 199430771297, 199303890833, r4801, r0, g246(r0, r4774, r4802), r4803, r4624, r0, r4804, g255(r4776, r0), g1270(r4801, r4805, 199303890833, 197483562065, r112, r4624, 199303890833, 41436577873, r4623, r4623, r4666, r4623, r4624, r4624, r4623, r4785, r4624, r4624, r1557), r0)
def r4807(x: Nat, y: Nat, z: Nat, w: Nat) -> Real: return (g90((g90(r4794, r4800) if pick(2, x, y, z, w) == 0 else r4794), r4806) if pick(3, x, y, z, w) == 0 else (g90(r4794, r4800) if pick(2, x, y, z, w) == 0 else r4794))
r4808 = g40(199739047953, 199739047953)
r4809 = g287(61173923969, 114919735409, r0)
r4810 = g287(513802529, 114919735409, r0)
r4811 = g1257(r2646, r4794, r4778, r3484, g88(19730009026, 114919735409, 199740096897), g629(199740096897, 199740096897, r114, 199740096897, 199739047953, r4808, r0), r4809, r4774, 197469929681, 114919735409, r0, r2158, r4810, g255(r4776, r0), r4808, r0)
# Left out here: 36 repetitive lines, which define r4834, r4835, r4838, r4839, r4840, r4841, r4842, r4843.

r4848 = g278(g761(199765262657, 16811819170, 199765262657, 16811819170, r112, 199765262657, 16811819170, 199765262657, 16811819170, g233(199765262657, 16811819170, 199765262657, 16811819170), r195, r4844, r4844, r254, r195, r4845, r4844, r195, r4845, r4845), r4704, r2265, r4140, r4847)
r4849 = g3(r4848, r56)
r4850 = g3(r114, g11(1590689905, 1590689905, 19961741970))
r4851 = g50(19961741970, 19961741970)
r4852 = g52(1590689905, 1590689905)
r4853 = g826(g403(g48(1590689905, 1590689905, 1590689905, 1590689905), g6(r4850, r4850), r4851, r112, g51(19961741970, 19961741970), r4851, g724(r195, r4852, r4852, r0, r0)), r773, r799, r68, 1590689909, 1590689905, 1590689913, 1590689913, r0, r2546, r0, r799)
r4854 = g0(199786234369, 199786234369)
r4855 = g267(r4673, r114, 197555915873, 199786234369, r4854, r0)
r4856 = g255(r4851, r0)
r4857 = g0(199819788369, 199819788369)
r4858 = g0(199825031249, 199825031249)
r4859 = g859(r4853, r4703, g736(r4855, r4856, g89(19961741970, 199786234369, 199830274561), 199830274561, 199830274561, r114, 199830274561, 199819788369, r4857, r0, r4855, r4856, g88(19961741970, 199786234369, 199863829249), 199863829249, 199863829249, r114, 199863829249, 199825031249, r4858, r0), r4857, r112, 199819788369, 199825031249, r4858, r0, r582)
r4860 = g3(r4704, r845)
r4861 = g7(r4644)
r4862 = g263(g300(r59, g5(r24), r2), r0)
r4863 = g263(g608(r454, g253(r7, r6), r3, r8, r58, g253(r8, r6), r2), r0)
def r4864(x: Nat, y: Nat, z: Nat, w: Nat) -> Real: return (g90((g90(r3856, r4862) if pick(0, x, y, z, w) == 0 else r3856), r4863) if pick(0, x, y, z, w) == 1 else (g90(r3856, r4862) if pick(0, x, y, z, w) == 0 else r3856))
def r4865(x: Nat, y: Nat, z: Nat, w: Nat) -> Real: return g3(r1922(x, y, z, w), r4864(x, y, z, w))
r4866 = g296(r4660, r4658, r0)
r4867 = g865(r6, r4691, r4660, r56, r0)
r4868 = g323(r4698, r4660, r146, r0)
def r4869(x: Nat, y: Nat, z: Nat, w: Nat) -> Real: return (g90((g90(r4866, r4867) if pick(2, x, y, z, w) == 0 else r4866), r4868) if pick(2, x, y, z, w) == 1 else (g90(r4866, r4867) if pick(2, x, y, z, w) == 0 else r4866))
def r4870(x: Nat, y: Nat, z: Nat, w: Nat) -> Real: return (g90((g90(r3856, r4862) if pick(3, x, y, z, w) == 0 else r3856), r4863) if pick(3, x, y, z, w) == 1 else (g90(r3856, r4862) if pick(3, x, y, z, w) == 0 else r3856))
r4871 = g263(g250(r6, r61, g253(r6, r7), r3, g253(r6, r8), r2), r0)
r4872 = g263(g399(g247(r7, r60, g253(r7, r7), r4), g356(r7, r8, r8, r7), r3, r8, r61, g253(r8, r8), r2), r0)
def r4873(x: Nat, y: Nat, z: Nat, w: Nat) -> Real: return g249(r464(x, y, z, w), (g90((g90(r3878, r4871) if pick(1, x, y, z, w) == 0 else r3878), r4872) if pick(1, x, y, z, w) == 1 else (g90(r3878, r4871) if pick(1, x, y, z, w) == 0 else r3878)), (r5 if pick(3, x, y, z, w) == 0 else r0))
r4874 = g766(r112, g290(r2366, r12, g3(r112, r35), g742(r9, r1181, r12)))
def r4875(x: Nat, y: Nat, z: Nat, w: Nat) -> Real: return g3(r2360(x, y, z, w), r2363(x, y, z, w))
def r4876(x: Nat, y: Nat, z: Nat, w: Nat) -> Real: return (g90((g90(r4703, r4836) if pick(1, x, y, z, w) == 0 else r4703), r4837) if pick(1, x, y, z, w) == 1 else (g90(r4703, r4836) if pick(1, x, y, z, w) == 0 else r4703))
def r4877(x: Nat, y: Nat, z: Nat, w: Nat) -> Real: return g3(r465(x, y, z, w), r2363(x, y, z, w))
r4878 = g45(12584225, 198401064977)
r4879 = g396(r6, r4878, r0)
r4880 = g853(r7, 98568225, 198401064977, r8, r4878, r0)
def r4881(x: Nat, y: Nat, z: Nat, w: Nat) -> Real: return g3(r1245(x, y, z, w), r2361(x, y, z, w))
def r4882(x: Nat, y: Nat, z: Nat, w: Nat) -> Real: return g3(r1977(x, y, z, w), r2391(x, y, z, w))
r4883 = g396(r6, r4683, r0)
r4884 = g263(r4693, r0)
r4885 = g396(r6, r4684, r0)
r4886 = g263(r4694, r0)
r4887 = g599(r112, r4627)
def r4888(x: Nat, y: Nat, z: Nat, w: Nat) -> Real: return g936(r4769(x, y, z, w), r1977(x, y, z, w), r254, r4835(x, y, z, w), r4838(x, y, z, w), r254, r462(x, y, z, w), r4838(x, y, z, w), g305(r254, r4839(x, y, z, w), r4838(x, y, z, w), r254, r4840(x, y, z, w), r4838(x, y, z, w), r254, r4841(x, y, z, w), r4838(x, y, z, w)), g305(r254, r4842(x, y, z, w), r4838(x, y, z, w), r254, r4843(x, y, z, w), r4838(x, y, z, w), r254, r2055(x, y, z, w), r4838(x, y, z, w)), g291(r254, r2327(x, y, z, w), r4838(x, y, z, w), r254, r4700(x, y, z, w), r1979(x, y, z, w)), g291(r254, (g90((g90(r4848, (g90(r4849, r4859) if pick(2, x, y, z, w) == 0 else r4849)) if pick(0, x, y, z, w) == 0 else r4848), r4860) if pick(3, x, y, z, w) == 0 else (g90(r4848, (g90(r4849, r4859) if pick(2, x, y, z, w) == 0 else r4849)) if pick(0, x, y, z, w) == 0 else r4848)), r424(x, y, z, w), r254, (g90(r4848, r4860) if pick(0, x, y, z, w) == 0 else r4848), r424(x, y, z, w)), g411(r4861, r4865(x, y, z, w), r4869(x, y, z, w), r4861, r464(x, y, z, w), r424(x, y, z, w), r4869(x, y, z, w), r4870(x, y, z, w), r4861, r1979(x, y, z, w), r4869(x, y, z, w)), g305(r4861, r4873(x, y, z, w), r4869(x, y, z, w), r4874, r4875(x, y, z, w), r4876(x, y, z, w), r254, r4877(x, y, z, w), (g90((g90(r4718, r4879) if pick(1, x, y, z, w) == 0 else r4718), r4880) if pick(1, x, y, z, w) == 1 else (g90(r4718, r4879) if pick(1, x, y, z, w) == 0 else r4718))), g305(r2402, r4881(x, y, z, w), r4838(x, y, z, w), r254, r4882(x, y, z, w), r4838(x, y, z, w), r2392, r4877(x, y, z, w), r4876(x, y, z, w)), g291(r2402, r2388(x, y, z, w), r4876(x, y, z, w), r545, r4875(x, y, z, w), (g90((g90(r4774, r4883) if pick(1, x, y, z, w) == 0 else r4774), r4884) if pick(1, x, y, z, w) == 1 else (g90(r4774, r4883) if pick(1, x, y, z, w) == 0 else r4774))), g269(r254, r4875(x, y, z, w), (g90((g90(r4775, r4885) if pick(1, x, y, z, w) == 0 else r4775), r4886) if pick(1, x, y, z, w) == 1 else (g90(r4775, r4885) if pick(1, x, y, z, w) == 0 else r4775)), r4887, r2380(x, y, z, w)))
# Left out here: 82 repetitive lines, which define r4889, r4890, r4901, r4902.

r4971 = g323(g805(r6, r4962, r65, r6, r4963, r69, r6, r4964, r112, r6, r4965, r6, r4966, r6, r4967, r1182, r6, r4968, g272(r4932, r4688, r4933, r6, r4969, r4934, r6, r4970)), r4941, r56, r0)
# Left out here: 43 repetitive lines, which define r4978.

r5015 = g854(r4979, r270, r4994, r270, r4995, r270, r4996, r4997, r4998, r4999, r5000, r270, 20004734178, 20086522390, r5001, g852(g291(r272, r1307, r4985, r343, r2532, r5002), r343, r5003, r272, r4998, r5004, r5004, r5005, r5006, r343, g33(20086522390, 200740438337, 1510999233), r5007, r272, r1992, r4952), g975(r343, r5009, r272, r4999, r5005, r5010, r5010, r5011, r343, 199914160817, 290455681, 20086522390, r5012, r272, r4715, r4990, r272, r5000, r5006), g1035(r5011, r5013, r5013, r343, 20086522390, 200763506705, 198400016401, r5014, r272, r5001), g817(r5007, r5012, r5014, r272, 20086522390, 20086522390, 20086522390, 20086522390))
# Left out here: 58 repetitive lines, which define r5036, r5072.

r5074 = g884(r2104, r5063, r5047, r3481, g161(20121128626, 61290315905, 202299671761), g292(202299671761, 202299671761, r114, 202299671761, 202293379169, r5073, r0), g405(127436587153, 61290315905, r0, r5043), 199959249169, 61290315905, r0, r777, g287(513802529, 61290315905, r0), r5070, r5073, r0)
# Left out here: 41 repetitive lines, which define r5096, r5099, r5115.

def r5116(x: Nat, y: Nat, z: Nat, w: Nat) -> Real: return g249(r464(x, y, z, w), r424(x, y, z, w), r4870(x, y, z, w))
# Left out here: 130 repetitive lines, which define r5117, r5126, r5127, r5128, r5139, r5140, r5212.

r5247 = g656(g45(61090037953, 198400016401), 202563912657, 203708956689)
# Left out here: 733 repetitive lines, which define r5272, r5304, r5327, r5330, r5345, r5346, r5355, r5356, r5357, r5368, r5369, r5434 and more.

r5981 = g3(g313(r5845, r114, 212653311921, 215416308369, 215416308369, 215416308369, r0), r4856)
# Left out here: 318 repetitive lines, which define r5990, r5991, r6001, r6002, r6003, r6014, r6015, r6079, r6080, r6131, r6160, r6183 and more.

r6300 = g916(r6293, g267(r6267, r114, 218162530929, 219170210449, r6294, r0), r1308, r0, r4710, r6295, r0, r1188, r6297, r0, r1188, r6297, r0, r4716, r6299, r0)
# Left out here: 401 repetitive lines, which define r6337, r6366, r6389, r6392, r6407, r6408, r6417, r6418, r6419, r6430, r6431, r6497 and more.

r6702 = g323(g805(r6, r6693, r65, r6, r6694, r69, r6, r6695, r112, r6, r6696, r6, r6697, r6, r6698, r1182, r6, r6699, g305(r6671, r6, r6700, r6672, r6, r1240, r6673, r6, r6701)), r6680, r56, r0)
# Left out here: 50 repetitive lines, which define r6709, r6710.

r6753 = g1066(r2442, r6723, g747(g802(r6711, r114, r6725, r114, r6726, r114, 24324869810, 227899605153, 19151192145, r114, 24324869810, 227899605153, 19151192145), r114, r6727, r1307, r6716, g935(r112, r6733, r112, 1510999233, 227899605153, 227837739953, 19151192145, r112, r6749, 227837739953, 227899605153), r112, r6734, r4709, r6686, g1102(r112, r6750, 226650752113, 19151192145, r112, g0(197411209377, 19151192145), r6751, r112, r6739), r1272, r6719, r112, r6752, r6752, r112, g45(227899605153, 198400016401), g45(19151192145, 227910090769), g937(r1272, r6719, r112, g45(19151192145, 198400016401), 227899605153, 227910090769, r4715, r6721)), r0)
# Left out here: 30 repetitive lines, which define r6762.

r6784 = g711(r6770, r6771, r6763, r114, r6772, r114, r6773, r114, r6774, r114, r6775, g247(r2067, r6683, r112, r6777), g771(r112, r6778, r112, r6779, r480, r6685, r112, r6780, r112, r6781, r439, r6768, r112, r6782, r6783), r0)
r6785 = g641(r6770, r6763, r114, r6772, r114, r6773, r114, r6774, r2067, r6683, g247(r112, r6777, r112, r6778), r480, r6685, r112, r6780, r439, r6768, r0)
r6786 = g0(229008998881, 229008998881)
r6787 = g476(r6647, r0)
r6788 = g253(r112, r6647)
r6789 = g366(r388, r6785, r6770, r389, g1075(g81(24605890274, 246415425, 229040461297), 229040461297, 229040461297, r114, 229040461297, 229008998881, r6786, r0, r4796, r6646, r0, r0, r6767, r6787, 228982784401, 246415425, r0, r805), g890(r6786, r112, r6646, 229008998881, 61173923969, r6788, 229008998881, 227707715777, r6646, r6646, r2067, r6646, r6647, r6647, r6646, r6776, r6647, r6647, r6685), r0)
r6790 = g0(229408508833, 229408508833)
r6791 = g287(513802529, 246415425, r0)
r6792 = g255(r6768, r0)
r6793 = g705(r388, r6785, r6770, r389, g1117(g136(24605890274, 246415425, 229603547329), 229603547329, 229603547329, r114, 229603547329, 229408508833, r6790, r0, r0, r6766, r6645, r0, 227707715777, 246415425, r0, r584, r6791, r6792), r6790, r112, r6645, 229408508833, 226725201505, r6645, r6645, r6683, r0)
# Left out here: 186 repetitive lines, which define r6794, r6819, r6822, r6837, r6838, r6847, r6848, r6849, r6860, r6861, r6945, r6951.

r6980 = g726(r522, r6970, r524, r6971, r522, 230877561745, 230667846193, g538(r522, r6957, r6972, r522, r6958, g0(230877561745, 61173923969)), g3(r522, r6959), 230877561745, 231995343137, r522, r6962, 232014218609, 230877561745, r6973, g260(r114, 230667846193, 230853443953, g253(r112, r6957), r6974), g841(r112, r6958, 230853443953, 61173923969, r112, r6959, 230853443953, 231995343137), g533(r112, r6962, 232014218609, 230853443953, r6975), g1139(g1264(r112, r6957, r6976, r112, r6958, 230667846193, 61173923969, r112, r6959, 230667846193, 231995343137), r112, r6962, 232014218609, 230667846193, g3(r6957, r6957), r6905, r6957, r6958, r6958, r6957, r6977, r6957, r6959, r6959, r6957, r6978, g1258(r6957, r6962, r6962, r6957, r6979, r6958, r6958, r2067, r6958, r6959, r6959, r6958, 231995343137, 61173923969), g459(r6958, r6962, r6962, r6958, 232014218609, 61173923969, r6959, r6959, r6960), g459(r6959, r6962, r6962, r6959, 232014218609, 231995343137, r6962, r6962, r6963)))
# Left out here: 37 repetitive lines, which define r6997, r7001.

r7018 = g1196(r6923, r114, 230937331457, 230739149057, r7015, r0, r7017, r0)
r7019 = g0(230704545921, 230704545921)
r7020 = g255(r7019, r0)
r7021 = g1218(r7008, g246(r7010, r7011, r0), g246(r7013, r7014, r0), r7018, r7018, r1558, r7020, r0)
# Left out here: 45 repetitive lines.

r7067 = g809(r7065, g253(r112, r6866), 232172553473, 230755926337, g253(r112, r6867), 232172553473, 230667846193, g253(r112, r6868), 232172553473, 230739149057, g253(r112, r6869), 232172553473, 230638485953, g480(r112, r6870, 232172553473, 230704545921, r6866, r6866, r7009), g481(r6866, r6867, r6867, r6866, r7031, r6866, r6868, r6868, r6866, r7052, r6866, r6869, r6869, r6866, r7053), g1011(r6866, r6870, r6870, r6866, r7034, r6867, r6867, r6975), g481(r6867, r6868, r6868, r6867, r7056, r6867, r6869, r6869, r6867, r7057, r6867, r6870, r6870, r6867, r7040), g434(r6868, r6868, r7015, r6868, r6869, r6869, r6868, r7059, r6868, r6870, r6870, r6868, r7061), g1069(r6869, r6869, r7016, r6869, r6870, r6870, r6869, r7062, r6870, r6870, r7019))
# Left out here: 10 repetitive lines.

r7078 = g557(r2104, r7064, r7021, r3481, g6(g1179(g237(25024272098, 61290315905, 234434336337), 234434336337, 234434336337, r114, 234434336337, 234401825265, r7077, r0, r0, r7012, r0, r6864, r0, 230755926337, 61290315905, r0, r7011), g270(r7074, r4803, g476(r6865, r0), r7075)), g314(r7077, g253(r112, r6864), g0(234401825265, 230712934801), g253(r112, r6863), g0(234401825265, 230739149057), g253(r112, r6865), g0(234401825265, 41436577873), g3(r6864, r6864), r7012), g6(g288(r6864, r6863, r6863, r6864, r7058, r6864, r6865, r6865, r6864, r7041), g1069(r6863, r6863, r7015, r6863, r6865, r6865, r6863, r7063, r6865, r6865, r1557)), r0)
# Left out here: 103 repetitive lines, which define r7080, r7083, r7115, r7145, r7177.

r7182 = g705(r398, r7172, r7157, r399, g1117(g134(25674387122, 347078801, 237262341057), 237262341057, 237262341057, r114, 237262341057, 237257097297, r7181, r0, r0, r7152, r6878, r0, 230853443953, 347078801, r0, r796, g263(r133, r0), r7179), r7181, r112, r6878, 230877561745, 237257097297, r6878, r6878, r6970, r0)
# Left out here: 64 repetitive lines, which define r7203, r7216, r7218, r7229, r7232, r7236, r7241, r7244, r7245.

def r7247(x: Nat, y: Nat, z: Nat, w: Nat) -> Real: return g3(r464(x, y, z, w), (r5 if pick(3, x, y, z, w) == 0 else r0))
# Left out here: 27 repetitive lines, which define r7251, r7256, r7258, r7273, r7274.

def r7275(x: Nat, y: Nat, z: Nat, w: Nat) -> Real: return g376(g376(g494(g1001(r254, r6945(x, y, z, w), r1245(x, y, z, w), r6951(x, y, z, w), r254, r6997(x, y, z, w), r1245(x, y, z, w), r7001(x, y, z, w)), (r7048 if outer(6, x, y, z, w) == 0 else r7083(x, y, z, w)), r1245(x, y, z, w), (r7108 if outer(10, x, y, z, w) == 0 else (g90((g90(r7115(x, y, z, w), r7119) if pick(3, x, y, z, w) == 0 else r7115(x, y, z, w)), r7122) if pick(3, x, y, z, w) == 1 else (g90(r7115(x, y, z, w), r7119) if pick(3, x, y, z, w) == 0 else r7115(x, y, z, w)))), g252(r254, r465(x, y, z, w), r6951(x, y, z, w))), (r7140 if outer(3, x, y, z, w) == 0 else (g90((g90(r7145(x, y, z, w), r7146) if pick(1, x, y, z, w) == 0 else r7145(x, y, z, w)), r7147) if pick(1, x, y, z, w) == 1 else (g90(r7145(x, y, z, w), r7146) if pick(1, x, y, z, w) == 0 else r7145(x, y, z, w)))), r460(x, y, z, w), r6951(x, y, z, w), g572((r7171 if outer(12, x, y, z, w) == 0 else (g90((g90(r7177(x, y, z, w), r7180) if pick(3, x, y, z, w) == 0 else r7177(x, y, z, w)), r7182) if pick(3, x, y, z, w) == 1 else (g90(r7177(x, y, z, w), r7180) if pick(3, x, y, z, w) == 0 else r7177(x, y, z, w)))), r254, r465(x, y, z, w), r7001(x, y, z, w))), (r7198 if outer(5, x, y, z, w) == 0 else (g90((g90(r7203(x, y, z, w), r7204) if pick(2, x, y, z, w) == 0 else r7203(x, y, z, w)), r7205) if pick(2, x, y, z, w) == 1 else (g90(r7203(x, y, z, w), r7204) if pick(2, x, y, z, w) == 0 else r7203(x, y, z, w)))), r460(x, y, z, w), r7001(x, y, z, w), r7274(x, y, z, w))
def r7276(x: Nat, y: Nat, z: Nat, w: Nat) -> Real: return g349(r7275(x, y, z, w), r7275(y, x, z, w), r7275(z, y, x, w), r7275(x, z, y, w), r7275(y, z, x, w), r7275(z, x, y, w))
r7277 = g50(25408045590, 25408045586)
r7278 = g312(25408045590, 25408045586)
r7279 = g777(25408045586, 25408045586, 25408045586, 25408045586)
r7280 = g512(r7277, r7278, r7278, r7277, r7022, r7022, r7279, r7279, r0, r0)
r7281 = g50(25639780886, 25639780882)
r7282 = g50(25639780882, 25639780882)
r7283 = g670(r7281, r7094, r7282, r0, r0)
r7284 = g312(25639780886, 25639780882)
r7285 = g413(r7282, 25639780882, 25639780882)
r7286 = g512(r7281, r7284, r7284, r7281, r7094, r7094, r7285, r7285, r0, r0)
r7287 = g50(25920799254, 25920799250)
r7288 = g50(25920799250, 25920799250)
r7289 = g670(r7287, r7158, r7288, r0, r0)
r7290 = g312(25920799254, 25920799250)
r7291 = g413(r7288, 25920799250, 25920799250)
r7292 = g512(r7287, r7290, r7290, r7287, r7158, r7158, r7291, r7291, r0, r0)
def r7293(x: Nat, y: Nat, z: Nat, w: Nat) -> Real: return g248(g471(r0, (g3(r7280, r1245(x, y, z, w)) if outer(6, x, y, z, w) == 0 else r0), (g572(r7283, r254, r465(x, y, z, w), r6951(x, y, z, w)) if outer(10, x, y, z, w) == 0 else r0), (g252(r7286, r460(x, y, z, w), r6951(x, y, z, w)) if outer(3, x, y, z, w) == 0 else r0), (g572(r7289, r254, r465(x, y, z, w), r7001(x, y, z, w)) if outer(12, x, y, z, w) == 0 else r0)), (g252(r7292, r460(x, y, z, w), r7001(x, y, z, w)) if outer(5, x, y, z, w) == 0 else r0), r0)
# Left out here: 73 repetitive lines, which define r7294.

r7367 = g816(g271(r7, 237825427237, 98568225, r8, 237825427237, 12584225), r65, g271(r7, 237944966241, 98568225, r8, 237944966241, 12584225), r69, g271(r7, 98568225, 238152583025, r8, 238152583025, 12584225), r112, r7360, r7362, g271(r7, 98568225, 237597884833, r8, 12584225, 237597884833), r7332, r7364, r7333, r6994, r7334, g271(r7, 98568225, 238427308225, r8, 12584225, 238427308225), r7338, r7366, r7341, r146, r0)
# Left out here: 154 repetitive lines, which define r7373, r7417, r7421, r7494, r7497.

r7522 = g748(r7507, r7508, r7498, r114, r7509, r114, r7510, r114, r7511, r114, r7512, r4043, r7346, r112, r7513, r7514, g755(g269(r112, r7515, r7516, r112, r7517), r775, r7349, r112, r7518, r112, r7519, r441, r7505, r112, r7520, r7521), r0)
r7523 = g641(r7507, r7498, r114, r7509, r114, r7510, r114, r7511, r4043, r7346, g291(r112, r7513, r7514, r112, r7515, r7516), r775, r7349, r112, r7518, r441, r7505, r0)
# Left out here: 68 repetitive lines, which define r7529, r7557, r7588.

r7592 = g366(r2646, r7582, r7567, r3484, g608(g126(26490177906, 114919735409, 242729615457), r4809, r7563, g287(237746782465, 114919735409, r0), r2158, r4810, r7590), g0(242729615457, 242729615457), r0)
# Left out here: 240 repetitive lines, which define r7613, r7628, r7630, r7643, r7649, r7654, r7657, r7662, r7667, r7669, r7683, r7684 and more.

r7833 = g368(g267(r7752, r114, 243275925281, 244622295201, r7831, r0), r7832, r0, r0)
r7834 = g0(244652703857, 244652703857)
r7835 = g255(r7834, r0)
r7836 = g1218(r7826, g368(r7828, r7751, r0, r0), g368(r7830, r7799, r0, r0), r7833, r7833, r496, r7835, r0)
# Left out here: 32 repetitive lines.

r7869 = g405(244622295201, 485490769, r0, g255(r7832, r0))
r7870 = g405(244632781105, 485490769, r0, g255(r7831, r0))
r7871 = g557(r870, r7866, r7836, r1699, g6(g506(g168(26683118162, 485490769, 244742890497), 244742890497, 244742890497, r114, 244742890497, 244660045041, r7867, r0, r0, r7868, r7707, r0, g1103(r0, r7799, r0, r7708, r0)), g248(g282(r0, r7835, r7709, r0), r7869, r7870)), g314(r7867, g253(r112, r7707), g0(244660045041, 244601323841), g253(r112, r7708), g0(244660045041, 243034751569), g253(r112, r7709), g0(244660045041, 244652703857), g3(r7707, r7707), r7827), g6(g288(r7707, r7708, r7708, r7707, r7846, r7707, r7709, r7709, r7707, r7848), g1069(r7708, r7708, r7799, r7708, r7709, r7709, r7708, r7854, r7709, r7709, r7834)), r0)
r7872 = g0(245346861953, 245346861953)
r7873 = g705(r870, r7866, r7836, r1699, g6(g1179(g81(26683118162, 485490769, 245405588369), 245405588369, 245405588369, r114, 245405588369, 245346861953, r7872, r0, r0, r7829, r0, r7710, r0, 244601323841, 485490769, r0, g255(r7751, r0)), g598(r7869, r7870, 244652703857, 485490769, r0, r584)), r7872, r112, r7710, 245346861953, 243096617313, r7710, r7710, r7829, r0)
r7874 = g6(r7871, r7873)
r7875 = g0(245868003745, 245868003745)
r7876 = g405(244632781105, 2008023137, r0, g255(r7831, r0))
r7877 = g405(244622295201, 2008023137, r0, g255(r7832, r0))
r7878 = g760(r2442, r7866, r7836, r2443, g152(26683118162, 2008023137, 245895270785), 245895270785, 245895270785, r114, 245895270785, 245868003745, r7875, r0, g247(g287(243073548641, 2008023137, r0), r7868, g287(243096617313, 2008023137, r0), g255(r7799, r0)), g598(r7876, r7877, 2008023137, 8630829121, r0, r7835), r7875, r0)
# Left out here: 73 repetitive lines, which define r7882, r7885, r7915, r7921, r7942, r7945.

r7952 = g620(r7948, r2086, r7949, r0, r1558, r7950, r0, g267(r7739, r114, 243738347729, 247857152161, r7951, r0), r805, r0)
# Left out here: 188 repetitive lines, which define r7972, r7977, r7998, r8001, r8012, r8014, r8026, r8032, r8037, r8040, r8045, r8050 and more.

r8141 = g772(r8120, r8121, r65, r8122, r8123, r65, r8124, r8125, r69, r8126, r8127, g685(r69, r8128, r8129, r8130, r8131, r8132, r8133, r8134), r170, g539(r109, r8135, r8136, r112, r8137), r114, r8138, r8139, r8140)
r8142 = g856(g525(r8121, r8120, r65, r8125, r8124, r65, r8123, r8122, r69, r8129, r8128), r69, r8127, r8126, r8131, r8130, r8133, r8132, r105, r170, r8134, r109, r8136, r8135, r112, r8138, g574(r114, r8137, r8140, r8139))
r8143 = g989(434112790, 249326207377, 622854257, r65, 249326207377, 622854257, 434112786, r65, g185(249326207377, 622854257, 434112786), r69, g196(249326207377, 622854257, 434112786), r69, g187(249326207377, 622854257, 434112786), g49(249326207377, 622854257, 434112786), 249352424401, 622854257, 249326207377, 2648703297, g387(g281(r491, 532677985, 249326207377), r170, r128, g12(249326207377, 622854257, 434112786), g12(249326207377, 622854257, 586154802), g12(249326207377, 622854257, 639631890), g158(249326207377, 622854257, 674234418)))
r8144 = g0(532677985, 10099884129)
r8145 = g643(g14(434112790, 249550602529, 10099884129), r65, g238(434112786, 249550602529, 10099884129), r65, g239(434112786, 249550602529, 10099884129), r69, g240(434112786, 249550602529, 10099884129), r69, g241(434112786, 249550602529, 10099884129), g242(434112786, 249550602529, 10099884129), g13(128388696673, 249569476897, 249550602529, 10099884129), g990(r8144, 633341761, 249550602529, r774, 490733921, 249550602529, r105, r128, 434112786, 249550602529, 10099884129, 249550602529, 10099884129, 639631890))
r8146 = g248(r3501, r3503, r3575)
r8147 = g1072(r112, r8146, r8118)
r8148 = g8(434112786, 249588351089, 10099884129)
r8149 = g12(199786234369, 622854257, 586154802)
r8150 = g1149(g162(249595691985, 10099884129, 622854257, 622854257), r148, r241, r8148, r438, r8148, r241, r8149)
r8151 = g12(199034405089, 622854257, 639631890)
r8152 = g532(g188(249659656081, 284164129, 249326207377, 41436577873), r152, r241, r8148, r105, r241, r8151)
r8153 = g8(434112786, 61173923969, 249317818449)
r8154 = g25(249786532001, 622854257, 586154802)
r8155 = g436(r0, r161, g253(r438, r8153), r241, r8154)
r8156 = g25(199786234369, 622854257, 639631890)
r8157 = g436(g162(249797020017, 10099884129, 622854257, 622854257), r173, r105, r241, r8156)
r8158 = g682(128791350097, 8630829121, 198361219425, 8630829121, r173, r170)
r8159 = g6(g13(17228104625, 127247843489, 249955353265, 127247843489), r167)
r8160 = g386(r8150, r8152, r168, r8150, g248(r8152, r168, r160), g807(r8155, r8157, r172), g807(r8158, r8159, r176))
r8161 = g132(250000441681, 61182312497, 1915748450)
r8162 = g11(250000441681, 61182312497, 1915748450)
r8163 = g357(r8161, r8162, r161, g873(434112786, 128625672321, 250022461569), r105)
r8164 = g290(g200(434112786, 8630829121, 250030850305, 14782824642), g201(434112786, 8630829121, 250030850305, 14782824642), r173, r170)
r8165 = g686(g205(18911068514, 199765262657, 128756744545, 14782824642), g204(18911068514, 199765262657, 128756744545, 14782824642), g206(18911068514, 199765262657, 128756744545, 14782824642), g207(18911068514, 199765262657, 128756744545, 14782824642), r156, g253(r8113, r3534))
r8166 = g357(r8162, r8161, r161, g758(434112786, 250022461569, 250047627377), r105)
r8167 = g290(leaf(3, 3, 2, 250030850305, 0, 14782824642, 9, 18599642098, 2, 61182312497, 1), leaf(3, 3, 2, 250030850305, 0, 14782824642, 6, 18599642098, 2, 61182312497, 1), r173, r170)
r8168 = g686(g204(18767413682, 199765262657, 129082851777, 14782824642), g205(18767413682, 199765262657, 129082851777, 14782824642), g207(18767413682, 199765262657, 129082851777, 14782824642), g206(18767413682, 199765262657, 129082851777, 14782824642), r156, g253(r8113, r3622))
r8169 = g357(g202(434112786, 8630829121, 249550602529, 14782824642), g203(434112786, 8630829121, 249550602529, 14782824642), r161, g758(434112786, 128625672321, 250022461569), r105)
r8170 = g290(g132(250054968033, 61182312497, 1915748450), g11(250054968033, 61182312497, 1915748450), r173, r170)
r8171 = g14(1282, 250103201937, 250112639089)
r8172 = g8(1282, 250103201937, 250112639089)
r8173 = g409(g203(18911068514, 128756744545, 199765262657, 14782824642), g202(18911068514, 128756744545, 199765262657, 14782824642), g201(18911068514, 128756744545, 199765262657, 14782824642), g200(18911068514, 128756744545, 199765262657, 14782824642), g259(r156, g6(r8171, r8172)))
r8174 = g290(g204(434112786, 8630829121, 249326207377, 27492614386), g205(434112786, 8630829121, 249326207377, 27492614386), r161, r170)
r8175 = g290(g206(434112786, 8630829121, 249326207377, 27492614386), g207(434112786, 8630829121, 249326207377, 27492614386), r173, r170)
r8176 = g864(g11(250119979505, 129082851777, 18902679682), g132(250119979505, 129082851777, 18902679682), r156, g6(r8172, r8171))
r8177 = g1169(r8163, r8164, r8165, r8166, r8167, r8168, r160, r8169, r8170, r8173, r8174, g807(r8175, r8176, r176))
r8178 = g972(r8155, r8157, r168, r171, r8158, r8159, r160, r8150, r8152, r169, r8150, g919(r8152, r169, r176))
r8179 = g1169(r8169, r8170, r8173, r8174, r8175, r8176, r160, r8163, r8164, r8165, r8166, g807(r8167, r8168, r176))
r8180 = g6(r8147, r8147)
r8181 = g14(83888482, 61090037953, 249317818449)
r8182 = g8(83888482, 61090037953, 249317818449)
r8183 = g14(241174898, 68594696337, 250152484961)
r8184 = g1036(250158778257, 284164129, 199765262657, 8630829121, r2058, r241, r8181, r8182, r105, r241, r8183)
r8185 = g1050(250285654753, 284164129, 198361219425, 129071317057, r3709, r170)
r8186 = g12(198361219425, 19151192145, 399507986)
r8187 = g905(129315638017, 61182312497, 250030850305, 61182312497, r3709, g253(r241, r8186), r105)
r8188 = g25(249550602529, 68594696337, 241174898)
r8189 = g1036(250333889953, 10099884129, 359661921, 472907969, r2058, r241, r8182, r8181, r105, r241, r8188)
r8190 = g977(250428260849, 8630829121, 249317818449, 129071317057, r3709, r170)
r8191 = g25(198361219425, 19151192145, 399507986)
r8192 = g1051(250333889953, 472907969, 359661921, 472907969, r3709, r241, r8191, r105)
r8193 = g965(250460766465, 68818042929, 290455681, 10099884129, r2798)
r8194 = g1245(250460766465, 68818042929, 290455681, 10099884129, r2798)
r8195 = g6(r3500, g266(r114, r241, g6(r0, r2798), r3500))
# Left out here: 26 repetitive lines.

r8222 = g824(r346, r347, r270, 1282, 27488419906, r8221, r8221, r272, g50(27488419906, 27488419906), r272, g51(27488419906, 27488419906))
# Left out here: 12 repetitive lines.

r8235 = g1134(g433(r1988, r426, r4132, r1986, r0, r0), r8234, r4704, r2205, r2207, r4847)
r8236 = g1171(r8235, r195, 128388696673, 68594696337, 60292072081, 199765262657)
r8237 = g1171(r8235, r195, 128388696673, 199765262657, 60292072081, 68594696337)
r8238 = g660(g263(r5673, r0), r426, r8227, 633341761, 68594696337, r0, r1313, r8227)
r8239 = g556(382731617, 68594696337, r0, r420, r8227)
r8240 = g878(1052777137, 68594696337, r0, r1308, r8227, 19156435153, 68594696337, r0, r242, r8227)
r8241 = g257(r3799, r3958, r242, r242)
r8242 = g3(r3816, r1489)
r8243 = g391(r254, g957(r3765, r3765, r2205, r4703, r1489, r4847, g300(r3941, r1489, r2205), r8228, g642(r251, r195, r8229, r1285, r195, r8229, r1286, r251, r195, r8230, r1286, r195, r8230, r1285, r260, g291(r195, r8231, r1292, r195, r8231, r1293)), g877(r260, r195, r8232, r1293, r195, r8232, r1292, r195, r8233, r1301, r195, r8233, r1302), r8236, r8237, r0, g270(r8238, r8239, r8240, r0), r0, r8141, r0, r241, r8141), r254, r3957, r4703, r210, r8241, r4703, r210, r8242, r4703, r210, g264(r8210, r3941, r242, r242, r242), r210, r8210, r3815, r3941, g683(r210, g957(r3765, r3765, r2205, r4703, r1489, r4847, g300(r3941, r1489, r2205), r8228, g642(r251, r195, r8230, r1285, r195, r8230, r1286, r251, r195, r8229, r1286, r195, r8229, r1285, r260, g291(r195, r8232, r1292, r195, r8232, r1293)), g877(r260, r195, r8231, r1293, r195, r8231, r1292, r195, r8233, r1302, r195, r8233, r1301), r8237, r8236, r8239, g270(r8240, r0, r8238, r0), r0, r8142, r0, r241, r8142), r210, r3957, r4703, r254, r8210, r3941, r242, r242, r242), g354(r254, r8210, r3815, r3941, r254, r8241, r4703, r254, r8242, r4703))
r8244 = g0(249326207377, 249326207377)
r8245 = g267(r4673, r114, 197555915873, 249326207377, r8244, r0)
r8246 = g255(r8244, r0)
r8247 = g254(r246, r426, g313(r425, r114, 1052777137, 249352424401, 249352424401, 249352424401, r0), r3845, r0)
# Left out here: 29 repetitive lines.

r8277 = g251(g1073(r8270, r4236, r242, r8271, r243, r8272, r776, r8272, r0, r8273, r0), g917(r493, r3765, r8276, r0, r8148), g256(r4086, r8276, r0, r8148), g256(r3765, g452(r4855, r4001, r492, r497, r4854, r0, r0), r0, r8149))
# Left out here: 20 repetitive lines.

r8298 = g246(r8270, r4136, g280(r571, r243, r8272, g522(r2089, r8272, r0, r8269, r114, 249595691985, 250000441681, 250000441681, 250000441681, r0, r2090, r0), r8297, r0))
r8299 = g313(r4673, r114, 197555915873, 250022461569, 250022461569, 250022461569, r0)
r8300 = g6(g851(r4186, r489, r4703, r8299, r489, r4185, r0, r0), g249(r3815, r497, r4703))
r8301 = g0(250030850305, 250030850305)
r8302 = g267(r4673, r114, 197555915873, 250030850305, r8301, r0)
r8303 = g424(r2036, r2037, r2036, r2037, r0)
r8304 = g246(r496, r489, r0)
r8305 = g908(r582, r489, r805, r4703, r3815, r516, r4703)
r8306 = g424(r4181, r4182, r4181, r4182, r0)
r8307 = g590(r4184, r426, r4097, r8306, r0, r4848)
r8308 = g50(18911068518, 18911068514)
r8309 = g51(18911068518, 18911068514)
r8310 = g410(18911068522, 18911068522, r0)
r8311 = g278(r4166, r552, r4184, g774(r68, r8308, r8309, r8309, r8308, r8310, r8310, r8306, r0), r4097)
# Left out here: 27 repetitive lines.

r8339 = g254(g258(r8321, r8321, r0), r242, r496, r8338, r0)
# Left out here: 9 repetitive lines.

r8349 = g789(r210, r8214, r420, r582, r2028, r210, r4377, r2028, r4703, r210, r3910, r420, r2028, r4703)
# Left out here: 9 repetitive lines.

r8359 = g3(g464(r68, 250285654757, 250285654753, 250285654761, 250285654761, r0, r8357, r0, r0), r1507)
# Left out here: 21 repetitive lines.

r8381 = g433(r2225, r3796, g489(r0, r3794, r114, 128791350097, 250503759409, r8380, r0), r2222, r0, r0)
r8382 = g1043(g464(r68, 68621959205, 68621959201, 68621959209, 68621959209, r0, r2222, r0, r0), r8380, r0)
r8383 = g917(r254, r3765, g925(r3795, r8234, r420, g1182(r8381, r8234, r4257, r4703, r4847, r4279, r0, r8382, r0), r2224, g249(r3833, r420, r4703), g3(r3833, r1308), r4703, r3766, g246(r8275, r4005, r0), r0, r8199), r0, r8200)
r8384 = g383(r254, r4051, r2226, r4703)
r8385 = g383(r210, r4051, r2226, r4703)
r8386 = g958(r8283, r4232, r420, r776, r420, r5226, r777, r0, r1266, r8284, g522(r2249, r8284, r0, r8282, r114, 249797020017, 250607567377, 250607567377, 250607567377, r0, r4019, r0), r4232, r1266, r776, r778, r5226, r0)
# Left out here: 9 repetitive lines, which define r8392, r8393, r8394, r8395.

r8396 = g254(r3498, g265(r8226, r8243, r8268), r3498, g6(r8353, g353(r254, r8370, r8388, r8389, r8391)), sum(g3(r8393(x, y, z, w), g349(r8395(x, y, z, w), r8395(y, x, z, w), r8395(z, y, x, w), r8395(x, z, y, w), r8395(y, z, x, w), r8395(z, x, y, w))) for w in range(3) for z in range(3) for y in range(3) for x in range(3)))
r8397 = g592(r4662, r65, r4663, r69, r4664, r112, r4668, r4670, r4672, r1182, r4673, r4652, r4674, r4653, r4675, r4654, r4676)
r8398 = g281(r1186, 249326207377, 198384287985)
r8399 = g548(198271042913, 19044237409, 249326207377, 61112058081, r105, r1186, 197421695713, 249326207377, r105, r8398, r105)
r8400 = g650(268429166593, 249326207377, 19050529169, 19044237409, r105, r4751, 754978705, 249326207377, r8398, r170)
r8401 = g402(198271042913, 10099884129, 268563382849, 127247843489, r774, 197483562065, 268563382849, r170)
r8402 = g402(198271042913, 41436577873, 249326207377, 127436587153, r1556, 197483562065, 249326207377, r170)
r8403 = g667(268601132801, 472907969, 249326207377, 41436577873, r4785, 633341761, 249326207377, r1556, 249326207377, 197469929681, r105)
r8404 = g0(633341761, 198190302417)
r8405 = g534(r3498, r112, r112, r241, r241, r419, r8397, r3503, r3575, r8118, g407(r112, r241, r241, r8399, r8400, r3503, r3575, r114, r241, r241, r8400, r8399, r3502, r8117), r112, g460(r112, r241, r419, r8401, r3503, r3575, r8118), g448(r112, r241, r419, r8402, r8403, r3503, r3500, r114, r241, r419, r8403, r8402, r3500, r8118), r0, r3498, r4644, g1129(r112, r59, r59, r62, r4676, r3503, r3500, r114, r59, r62, r6, r4686, r8404, r3500, r8118))
r8406 = g3(r4345, r4749)
r8407 = g254(r2033, r4703, r4705, r2042, r0)
r8408 = g334(r68, 19044237413, 19044237409, 19044237417, 19044237417, r0, r4345, r0)
r8409 = g52(198271042913, 19044237409)
r8410 = g263(r4750, r0)
r8411 = g263(r4755, r0)
r8412 = g249(r242, r4345, r4718)
r8413 = g1039(r8407, r8234, r4704, r1188, r8408, r8245, r195, r8409, 249326207377, 61112058081, r8410, r4703, r8246, r0, r8411, r420, r8246, r0, r8412, r8246)
r8414 = g246(r1277, r4345, r0)
r8415 = g1256(r68, 249326207381, 249326207377, 249326207385, 249326207385, r0, r8246, r0, r4703)
r8416 = g313(r4673, r114, 197555915873, 268429166593, 268429166593, 268429166593, r0)
r8417 = g3(r8408, r3927)
r8418 = g171(19050529169, 19044237409)
r8419 = g263(r8115, r0)
r8420 = g553(g261(r8414, r8415, g246(r8416, r8246, r0), r8417, r195, g52(268429166593, 249326207377), r8418), r8419, r1308, r8246, r0, r0, r8411, r420, r8246, r8412, r8246)
# Left out here: 13 repetitive lines.

r8434 = g457(r8430, r8248, r4704, r1558, r2159, r8245, r195, r8431, 249326207377, 127436587153, r0, r8432, r242, r8246, r8433, r4703, r8246)
r8435 = g246(r791, r2158, r0)
r8436 = g313(r4673, r114, 197555915873, 268601132801, 268601132801, 268601132801, r0)
r8437 = g278(r4236, r243, r791, r8366, r1558)
r8438 = g52(268601132801, 472907969)
r8439 = g287(197555915873, 41436577873, r0)
r8440 = g374(g261(r8435, r8415, g246(r8436, r8246, r0), r8437, r195, r8438, g171(249326207377, 41436577873)), r0, r0, r8439, r805, r8246)
r8441 = g257(r3799, r420, r242, r242)
r8442 = g465(r254, g415(r3765, r3766, r8245, r8429, r1558, r8246, r4831, r8434, r8440, r0, r8402, r8403, r0, r419, r8402, r8403), r254, r4061, r4703, r4831, r210, r8441, r4703, r4831, g416(r210, r4061, r4703, r4831, r210, g415(r3765, r3766, r8245, r8429, r1558, r8246, r4831, r8440, r8434, r0, r8403, r8402, r0, r419, r8403, r8402), r210, r4061, r4703, r4831), g649(r210, g367(r8212, r242, r420, r242, r242, r4831), r210, r8212, r3815, r420, r4831, r254, r8441, r4703, r4831), g624(r254, r4061, r4703, r4831, r254, r8212, r420, r242, r242, r242, r4831, r254, r8212, r3815, r420, r4831))
def r8443(x: Nat, y: Nat, z: Nat, w: Nat) -> Real: return g349(r4888(x, y, z, w), r4888(y, x, z, w), r4888(z, y, x, w), r4888(x, z, y, w), r4888(y, z, x, w), r4888(z, x, y, w))
r8444 = g246(r3498, g304(g377(r254, g324(r254, g336(r3765, r3765, r3766, r4661, r4703, r0, r0, r8397, r0, r419, r8397, r0, r241, r419, r8397), r254, r4321, r4703, r4679, r210, r3802, r4703, r4679), g683(r210, g249(r3817, r4703, r4679), r210, r8211, r4679, r210, r8210, r3815, r420, r420, r4679), g1138(r210, g3(r8213, r4679), r210, r8212, r3789, r242, r420, r4679, r254, r3799, r8210, r242, r242, r420, r4679), g1052(r254, r8210, r3815, r420, r420, r4679, r254, g249(r3799, r8212, r242), r242, r242, r4679, r254, r3799, r8212, r3815, r4679), r8421), r254, r8428, r8442), sum(g3(r8393(x, y, z, w), r8443(x, y, z, w)) for w in range(3) for z in range(3) for y in range(3) for x in range(3)))
r8445 = g465(r254, g336(r2436, r2436, r2195, r4660, r4703, r0, r0, r4676, r0, r62, r4676, r0, r59, r62, r4676), r254, r2764, r4703, r4866, r210, r2439, r4703, r4866, g516(r210, r2774, r4703, r4866, r210, g999(r2436, r2195, r4836, r4660, r242, r0, r0, r8404, r0, r6, r4686, r8404, r0, r62, r6, r4686, r8404), r210, r4836, r845, r2195, r4866), g1174(r210, r4837, r2436, r2436, r420, r4866, r210, r4837, r692, r420, r56, r4866, r254, r457, r4836, r2436, r420, r4866), g559(r254, r1072, r4836, r420, r56, r4866, r254, r421, r4837, r2436, r242, r4866, r254, r421, r4837, r845, r4866))
r8446 = g284(r8444, r3498, r4861, r8445)
r8447 = g0(200046282945, 532677985)
r8448 = g0(1052777137, 200046282945)
r8449 = g1045(1052777141, 200046282945, r65, 18360570897, 200046282945, g260(r69, 18697163953, 200046282945, r112, r8447), 200046282945, 490733921, 200046282945, 382731617, r1182, r8448, r1184, 200046282945, 234881201, r1185, 200046282945, 19044237409)
r8450 = g8(83888486, 201139945681, 202556571761)
r8451 = g14(83888486, 201139945681, 202556571761)
r8452 = g18(83888482, 201139945681, 202556571761)
r8453 = g17(83888482, 201139945681, 202556571761)
r8454 = g16(83888482, 201139945681, 202556571761)
r8455 = g15(83888482, 201139945681, 202556571761)
r8456 = g22(83888482, 201139945681, 202556571761)
r8457 = g21(83888482, 201139945681, 202556571761)
r8458 = g20(83888482, 201139945681, 202556571761)
r8459 = g19(83888482, 201139945681, 202556571761)
r8460 = g24(83888482, 201139945681, 202556571761)
r8461 = g23(83888482, 201139945681, 202556571761)
r8462 = g13(126923835137, 202556571761, 268718571969, 201139945681)
r8463 = g13(126923835137, 201139945681, 268718571969, 202556571761)
r8464 = g1250(382731617, 201139945681, r5224)
r8465 = g0(382731617, 202556571761)
r8466 = g1250(754978705, 201139945681, r8465)
r8467 = g0(1052777137, 202556571761)
r8468 = g1250(1510999233, 201139945681, r8467)
r8469 = g8(83888482, 201139945681, 202556571761)
r8470 = g14(83888482, 201139945681, 202556571761)
r8471 = g14(241174898, 201139945681, 202556571761)
r8472 = g12(201139945681, 202556571761, 399507986)
r8473 = g25(201139945681, 202556571761, 399507986)
r8474 = g248(g525(r8450, r8451, r65, r8452, r8453, r65, r8454, r8455, r69, r8456, r8457), g685(r69, r8458, r8459, r8460, r8461, r8462, r8463, r8464), g499(r170, r8466, r8468, g585(r109, r8469, r8470, r3501), g574(r114, r8471, r8472, r8473)))
r8475 = g737(r8451, r8450, r65, r8455, r8454, r65, r8453, r8452, r69, r8459, r8458, g685(r69, r8457, r8456, r8461, r8460, r8463, r8462, r8466), g919(r8468, r105, r8464), g539(r109, r8470, r8469, r112, r8471), g521(r3500, r8473, r8472))
# Left out here: 21 repetitive lines.

r8497 = g409(g205(18911068514, 202380411137, 128756744545, 14782824642), g204(18911068514, 202380411137, 128756744545, 14782824642), g206(18911068514, 202380411137, 128756744545, 14782824642), g207(18911068514, 202380411137, 128756744545, 14782824642), r167)
r8498 = g357(r8492, r8491, r161, g1236(r8494, r8493), r105)
r8499 = g290(g201(27508344034, 61182312497, 201139945681, 14782824642), g200(27508344034, 61182312497, 201139945681, 14782824642), r173, r170)
r8500 = g409(g204(18767413682, 202380411137, 129082851777, 14782824642), g205(18767413682, 202380411137, 129082851777, 14782824642), g207(18767413682, 202380411137, 129082851777, 14782824642), g206(18767413682, 202380411137, 129082851777, 14782824642), r167)
r8501 = g357(g202(434112786, 8630829121, 269089767649, 14782824642), g203(434112786, 8630829121, 269089767649, 14782824642), r161, g1236(g14(1282, 269104447777, 269123321873), g8(1282, 269104447777, 269123321873)), r105)
# Left out here: 45 repetitive lines.

r8547 = g433(g267(r419, r114, 754978705, 268718571969, r8546, r0), r426, r3951, r8546, r0, r0)
r8548 = g296(r4984, r4979, r0)
r8549 = g334(r68, 201139945685, 201139945681, 201139945689, 201139945689, r0, r5070, r0)
r8550 = g1134(r8547, r8548, r1266, r5046, r8549, r5226)
r8551 = g52(126923835137, 202556571761)
r8552 = g942(r8550, r195, r8551, 268718571969, 201139945681)
r8553 = g171(268718571969, 202556571761)
r8554 = g648(r8550, r195, 126923835137, 201139945681, r8553)
# Left out here: 16 repetitive lines.

r8571 = g338(r8566, r4015, r776, r8567, r1698, g1146(r488, r777, r8567, r0, r0, g1030(r260, 268747931841, 268747931841, r0, r8568, r0), r0, g346(r8569, r8559, r4982, r776, r778, r8566, r195, g52(127462803745, 268747931841), r8570), r0, r0, r8260, r805, r8567, r0, r8261, r8567, r0, r8262, r8567))
# Left out here: 25 repetitive lines.

r8597 = g743(r5041, r582, g160(1282, 201069691953, 281487092737), cdist(1, 31, 1282, 1, 201069691953, 1, 282225289729, 0), g151(281487092737, 282929924609), r0, g733(282929924609, 282929924609, r112, 282225289729, 282929924609, r114, 282929924609, 269006930737, 282225289729, 282225289729, r114, 282225289729, 269006930737, r8596, r0))
r8598 = g265(g488(r3795, r8559, r242, g517(g254(r496, r242, r496, r584, r0), r4982, r3796, r4986, r3796, r0, g278(r4236, r243, r496, r4258, r496), r195, r8287, 200740438337, 8630829121), r515, r8533, r3831, r242, g538(r3832, r805, r4981, r8533, r4003, r242)), g266(r8597, r4243, r242, g1104(r8290, r552, g255(r8596, r0), r865, r8596, r0, r0, r8291, r195, r8292, 269006930737, 127247843489)), g297(r562, r3803, r3789, r4981, g3(r3790, r564), r4981))
r8599 = g246(r8575, r4136, g254(r4148, r8578, g522(r496, r8577, r0, r8574, r114, 268766807009, 269060407649, 269060407649, 269060407649, r0, r584, r0), r4507, r0))
r8600 = g420(r8575, r582, r281, g458(r0, r8574, r114, 268766807009, 269083476065, 269083476065, 269083476065, r0), r281, r582, r0)
# Left out here: 39 repetitive lines.

r8640 = g6(g1038(r8631, r8632, r210, g246(r3765, g376(r8633, r2087, r3814, r4981, g908(r8533, r242, r420, r1509, r3799, r3976, r4981)), r4378), r8634, r210, g256(r3765, g1048(g958(r3777, r8559, r242, r2089, r242, r2089, r2090, r0, r4982, r3778, g246(r5046, r3778, r0), r4236, r243, r2089, r8324, r2089, r0), r2087, r8533, r3779, r242, g256(r3765, g266(r1273, r4981, r1509, r0), r0, r8516), g249(r8533, r4288, r242)), r0, r8517), r8634), g1038(r8639, r8634, r254, g246(r3765, g379(r8633, r2087, r8533, r3825, r242, g538(r4058, r1509, r4981, r8533, r3976, r420)), r4378), r8632, r254, g256(r3765, g357(r8637, g1104(r8576, r8638, r420, r4710, r8636, r0, r0, r8579, r195, g52(269302629121, 61173923969), 197411209377, 61173923969), g383(r2087, r3799, r3956, r4981), g256(r3765, g266(r1273, r4981, r1509, r0), r0, r8520), g249(r3799, r3978, r4981)), r0, r8521), r8632))
# Left out here: 5 repetitive lines.

r8646 = g917(r254, r3765, g399(g604(r8548, r3797, r420, r2224, r3833, r420, r4981), g3(r3833, r1308), r4981, r3766, g246(r8581, r4005, r0), r0, g7(r8526)), r0, r8527)
r8647 = g383(r254, r4051, r2226, r4981)
r8648 = g383(r210, r4051, r2226, r4981)
r8649 = g254(r492, r420, r4710, r796, r0)
r8650 = g278(r4232, r1266, r492, r797, r4710)
r8651 = g563(r8591, r4232, r420, r8649, r1266, r8592, g522(r2249, r8592, r0, r8590, r114, 268844403121, 269370786641, 269370786641, 269370786641, r0, r4019, r0), r8650, r0)
r8652 = g3(r210, g1273(r3765, g604(r8548, r3797, r420, r2224, r8535, r3797, r420), r3833, r1308, r4981, r8535, r4031, r242, r4463))
# Left out here: 11 repetitive lines, which define r8657, r8658, r8659, r8660, r8661.

r8664 = g1130(197555915877, 200046282945, r65, 197763534161, 200046282945, g536(r69, 197986880545, 200046282945, r112, 200046282945, 197483562065, 200046282945, 197469929681), 200046282945, 197421695713, r1182, 197555915873, 200046282945, r4652, r4956, r4653, 200046282945, 68594696337, r4654, r8663)
r8665 = g281(r1186, 269201965409, 198384287985)
r8666 = g548(286015881873, 19044237409, 269201965409, 197411209377, r105, r1186, 197421695713, 269201965409, r105, r8665, r105)
r8667 = g650(268429166593, 269201965409, 19050529169, 19044237409, r105, r4751, 754978705, 269201965409, r8665, r170)
r8668 = g402(198931645985, 10099884129, 202397188545, 234881201, r774, 197483562065, 202397188545, r170)
r8669 = g402(198271042913, 41436577873, 200740438337, 127247843489, r1556, 197483562065, 200740438337, r170)
r8670 = g667(268601132801, 472907969, 200740438337, 41436577873, r4785, 633341761, 200740438337, r1556, 200740438337, 197469929681, r105)
r8671 = g6(r3500, g276(r114, r59, r62, r0, r3500))
r8672 = g534(r3498, r112, r112, r241, r241, r419, r8664, r3503, r3575, r8118, g407(r112, r241, r241, r8666, r8667, r3503, r3575, r114, r241, r241, r8667, r8666, r3502, r8117), r112, g460(r112, r241, r419, r8668, r3503, r3575, r8118), g448(r112, r241, r419, r8669, r8670, r3503, r3500, r114, r241, r419, r8670, r8669, r3500, r8118), r0, r3498, r4644, g342(r112, r59, r59, r62, r8663, r3503, r8671, r8118))
r8673 = g3(r4321, r4679)
r8674 = g3(r3802, r4679)
r8675 = g3(r3817, r4679)
r8676 = g255(r8622, r0)
r8677 = g633(g254(r4710, r4703, g313(r4673, r114, 197555915873, 286015881873, 286015881873, 286015881873, r0), r4765, r0), r8548, r4982, r1188, r8408, r8623, r195, 286015881873, 19044237409, g182(269201965409, 197411209377), r8410, r4703, r8676, r0, r8411, r420, r8676, r0, r8412, r8676)
r8678 = g553(g891(r8414, r4704, r8676, r8416, r8676, r0, r8417, r195, g52(268429166593, 269201965409), r8418), r8419, r1308, r8676, r0, r0, r8411, r420, r8676, r8412, r8676)
r8679 = g3(r4320, r4749)
r8680 = g3(r4267, r4749)
r8681 = g311(r254, g319(r3765, r3765, r1188, r4981, r4749, r8623, r8406, r8677, r8678, r0, r8666, r8667, r0, r241, r8666, r8667), r254, r8679, r4981, r210, r8680, r4981, g624(r210, r3816, r4981, r4749, r210, r8533, r420, r242, r242, r242, r4749, r210, r8533, r3815, r420, r4749), g324(r210, g319(r3765, r3765, r1188, r4981, r4749, r8623, r8406, r8678, r8677, r0, r8667, r8666, r0, r241, r8667, r8666), r210, r4320, r4981, r4749, r254, r8654, r242, r4749), g915(r254, g257(r8533, r3815, r420, r4749), r254, r8680, r4981, r254, r3816, r4981, r4749))
r8682 = g52(198931645985, 10099884129)
r8683 = g287(197469929681, 10099884129, r0)
r8684 = g3(r3801, r4794)
r8685 = g264(r8535, r242, r420, r242, r242)
r8686 = g911(g345(r254, g565(r3765, r3766, r5106, r8424, r776, r8583, r4794, g457(g254(r834, r4703, r4772, r2007, r0), r8559, r4982, r776, r778, r5106, r195, r8682, 202397188545, 234881201, r0, r8683, r242, r8583, r8427, r4703, r8583), r0, r8668, r0, r419, r8668), r254, r4073, r4981, r4794, r210, r8684, r4981), g1108(r210, r4013, r4981, r4794, r210, r8533, r242, r242, r420, r420, r4794, r210, r8564, r4794), r210, g3(r8685, r4794), r210, r8535, r3789, r420, r4794, r254, r3799, r8533, r242, r420, r4794, g838(r254, r8533, r3890, r420, r4794, r254, g3(r8540, r4794), r254, r3799, r8535, r582, r4794))
r8687 = g457(r8425, r8559, r4982, r1558, r2159, r4986, r195, r8431, 200740438337, 127247843489, r0, r8432, r242, r5028, r8433, r4703, r5028)
r8688 = g718(r8435, r4704, r5028, r8436, r5028, r0, r8437, r195, r8438, 200740438337, 41436577873, r0, r0, r8439, r805, r5028)
# Left out here: 10 repetitive lines.

r8699 = g456(200740438337, 192093880497, 286058873489, 19151192145, r105, g253(r1271, r5002), r105, g253(r1271, r5020), r105)
r8700 = g0(199914160817, 19151192145)
r8701 = g650(286101866241, 200740438337, 19050529169, 19151192145, r105, r8700, 754978705, 200740438337, g253(r1271, r5020), r170)
r8702 = g402(201069691953, 622854257, 286219305473, 234881201, r491, 199977075745, 286219305473, r170)
r8703 = g402(200678572977, 41436577873, 286252859793, 127247843489, r1556, 199977075745, 286252859793, r170)
r8704 = g0(199977075745, 41436577873)
r8705 = g667(286279075169, 472907969, 286252859793, 41436577873, r8704, 633341761, 286252859793, r1556, 286252859793, 199959249169, r105)
r8706 = g0(633341761, 200600978593)
r8707 = g534(r3498, r112, r112, r241, r241, r419, r8698, r3503, r3575, r8118, g407(r112, r241, r241, r8699, r8701, r3503, r3575, r114, r241, r241, r8701, r8699, r3502, r8117), r112, g460(r112, r241, r419, r8702, r3503, r3575, r8118), g448(r112, r241, r419, r8703, r8705, r3503, r3500, r114, r241, r419, r8705, r8703, r3500, r8118), r0, r3498, r4926, g1129(r112, r59, r59, r62, r4958, r3503, r3500, r114, r59, r62, r6, r4968, r8706, r3500, r8118))
r8708 = g3(r2216, r5018)
r8709 = g313(r4955, r114, 200046282945, 286058873489, 286058873489, 286058873489, r0)
r8710 = g182(286058873489, 19151192145)
r8711 = g263(r6749, r0)
r8712 = g287(19151192145, 200761409569, r0)
r8713 = g249(r242, r2216, r4991)
r8714 = g633(g254(r4375, r4981, r8709, r5915, r0), r8548, r4982, r1273, r2217, r4986, r195, 200740438337, 192093880497, r8710, r8711, r4981, r5028, r0, r8712, r420, r5028, r0, r8713, r5028)
# Left out here: 22 repetitive lines.

r8737 = g718(r8435, g334(r68, 286252859797, 286252859793, 286252859801, 286252859801, r0, r8729, r0), r4981, r8734, r8729, r0, r8437, r195, r8735, 286252859793, 41436577873, r0, r0, r8736, r805, r8729)
# Left out here: 28 repetitive lines, which define r8739.

r8766 = g887(g525(r8746, r8745, r65, r8750, r8749, r65, r8748, r8747, r69, r8754, r8753), r69, r8752, r8751, r8756, r8755, r8758, r8757, r105, r170, r8759, r109, r8761, r8760, r112, r8762, r3500, r8764, r8763)
# Left out here: 53 repetitive lines, which define r8818, r8819.

r8820 = g296(r2810, g248(g501(r2715, r2813, r2814, r2815, r2816, r2817), r2818, r2819), r0)
def r8821(x: Nat, y: Nat, z: Nat, w: Nat) -> Real: return g6(r1167(x, y, z, w), r2405(x, y, z, w))
def r8822(x: Nat, y: Nat, z: Nat, w: Nat) -> Real: return (r8820 if orbit(x, y, z, w) == 21 else g349(r8821(x, y, z, w), r8821(y, x, z, w), r8821(z, y, x, w), r8821(x, z, y, w), r8821(y, z, x, w), r8821(z, x, y, w)))
r8823 = g1013(r3498, r8780, r8806, r8817, sum(g3(r8819(x, y, z, w), r8822(x, y, z, w)) for w in range(3) for z in range(3) for y in range(3) for x in range(3)))
r8824 = g0(202734832369, 198190302417)
r8825 = g611(197555915877, 202734832369, r65, 197763534161, 202734832369, g536(r69, 197986880545, 202734832369, r112, 202734832369, 197483562065, 202734832369, 197469929681), 202734832369, 197421695713, r1182, 197555915873, 202734832369, r4652, r5193, r4653, r5194, r4654, r8824)
r8826 = g281(r1186, 206219248353, 198384287985)
r8827 = g548(206219248353, 115272057089, 198271042913, 19044237409, r105, r1186, 206219248353, 197421695713, r105, r8826, r105)
r8828 = g0(754978705, 206219248353)
r8829 = g991(268429166593, 19050529169, 206219248353, 19044237409, r105, r4751, r8828, r8826, r170)
r8830 = g402(198931645985, 10099884129, 286416438081, 234881201, r774, 197483562065, 286416438081, r170)
r8831 = g402(206219248353, 127247843489, 198271042913, 41436577873, r1556, 197483562065, 206219248353, r170)
r8832 = g0(633341761, 206219248353)
r8833 = g959(268601132801, 472907969, 206219248353, 41436577873, r4785, r8832, r1556, 206219248353, 197469929681, r105)
r8834 = g534(r3498, r112, r112, r241, r241, r419, r8825, r3503, r3575, r8118, g407(r112, r241, r241, r8827, r8829, r3503, r3575, r114, r241, r241, r8829, r8827, r3502, r8117), r112, g460(r112, r241, r419, r8830, r3503, r3575, r8118), g448(r112, r241, r419, r8831, r8833, r3503, r3500, r114, r241, r419, r8833, r8831, r3500, r8118), r0, r3498, r4644, g342(r112, r59, r59, r62, r8824, r3503, r8671, r8118))
r8835 = g182(198271042913, 19044237409)
r8836 = g255(r5335, r0)
r8837 = g633(g433(r2770, r4703, r4705, r2769, r0, r0), r8792, r5216, r1188, r8408, r5336, r195, 206219248353, 115272057089, r8835, r8410, r4703, r8836, r0, r8411, r420, r8836, r0, r8412, r8836)
r8838 = g52(268429166593, 19050529169)
r8839 = g171(206219248353, 19044237409)
r8840 = g553(g891(r8414, r4704, r8836, r8416, r8836, r0, r8417, r195, r8838, r8839), r8419, r1308, r8836, r0, r0, r8411, r420, r8836, r8412, r8836)
r8841 = g264(r8770, r420, r242, r242, r242)
r8842 = g264(r8770, r242, r420, r242, r242)
r8843 = g246(r254, g769(r254, g336(r3765, r3765, r3766, r4661, r5215, r0, r0, r8825, r0, r419, r8825, r0, r241, r419, r8825), r254, r8673, r5215, r210, r8674, r5215, r210, r8675, r5215, r210, r8771, r4679, r210, r8776, r420, r4679, g305(r210, r8773, r4679, r210, r8774, r4679, r254, r8775, r4679), g497(r254, r8776, r420, r4679, r254, r8777, r242, r4679, r254, r8778, r4679)), g797(r254, g319(r3765, r3765, r1188, r5215, r4749, r5336, r8406, r8837, r8840, r0, r8827, r8829, r0, r241, r8827, r8829), r254, r8679, r5215, r210, r8680, r5215, g354(r210, r3816, r5215, r4749, r210, r8841, r4749, r210, r8776, r4749), g345(r210, g319(r3765, r3765, r1188, r5215, r4749, r5336, r8406, r8840, r8837, r0, r8829, r8827, r0, r241, r8829, r8827), r210, r4320, r5215, r4749, r254, r8842, r4749), r254, r8776, r4749, r254, r8680, r5215, r254, r3816, r5215, r4749))
r8844 = g0(286416438081, 286416438081)
r8845 = g267(r5192, r114, 202734832369, 286416438081, r8844, r0)
r8846 = g255(r8844, r0)
r8847 = g264(r8770, r242, r242, r420, r420)
r8848 = g264(r8772, r242, r420, r242, r242)
r8849 = g257(r3799, r8770, r242, r420)
r8850 = g52(206219248353, 127247843489)
r8851 = g182(198271042913, 41436577873)
r8852 = g392(r8425, r8810, r5216, r1558, r2159, r5336, r195, r8850, r8851, r0, r8432, r242, r8836, r8433, r4703, r8836)
r8853 = g171(206219248353, 41436577873)
r8854 = g992(r8435, r4704, r8836, r8436, r8836, r0, r8437, r195, r8438, r8853, r0, r0, r8439, r805, r8836)
# Left out here: 22 repetitive lines.

r8877 = g553(g791(r8715, r4982, r8809, r8716, r8809, r0, r2217, r3927, r195, g52(286101866241, 286390223249), r8717), r8718, r1308, r8809, r0, r0, r8712, r420, r8809, r8713, r8809)
# Left out here: 23 repetitive lines.

r8901 = g520(204990318337, 234881201, 203663868353, 41436577873, r105, r1556, 203663868353, 202627875073, r105)
r8902 = g0(203430037441, 633341761)
r8903 = g534(r3498, r112, r112, r241, r241, r419, r8894, r3503, r3575, r8118, g407(r112, r241, r241, r8896, r8898, r3503, r3575, r114, r241, r241, r8898, r8896, r3502, r8117), r112, g460(r112, r241, r419, r8899, r3503, r3575, r8118), g448(r112, r241, r419, r8900, r8901, r3503, r3500, r114, r241, r419, r8901, r8900, r3500, r8118), r0, r3498, r5165, g1129(r112, r59, r59, r62, r5195, r3503, r3500, r114, r59, r62, r6, r5204, r8902, r3500, r8118))
r8904 = g3(r4345, r5256)
r8905 = g287(203693228273, 19044237409, r0)
r8906 = g249(r242, r4345, r5230)
r8907 = g633(g254(r2025, r5215, r5219, r4264, r0), r8792, r5216, r1188, r8408, r5336, r195, 206219248353, 61090037953, g182(203560060257, 19044237409), r8410, r5215, r8836, r0, r8905, r420, r8836, r0, r8906, r8836)
r8908 = g246(r1305, r4345, r0)
r8909 = g263(r8743, r0)
r8910 = g553(g791(r8908, g334(r68, 206219248357, 206219248353, 206219248361, 206219248361, r0, r8836, r0), r5215, r5277, r8836, r0, r8408, r1501, r195, g52(204990318337, 359661921), r8839), r8909, r1308, r8836, r0, r0, r8905, r420, r8836, r8906, r8836)
r8911 = g377(r254, g324(r254, g336(r3765, r3765, r3766, r5180, r5215, r0, r0, r8894, r0, r419, r8894, r0, r241, r419, r8894), r254, r4321, r5215, r5197, r210, r3802, r5215, r5197), g1268(r210, r3817, r5215, r5197, r210, r8771, r5197, r210, r8776, r420, r5197), g305(r210, r8773, r5197, r210, r8774, r5197, r254, r8775, r5197), g497(r254, r8776, r420, r5197, r254, r8777, r242, r5197, r254, r8778, r5197), g465(r254, g319(r3765, r3765, r1188, r5215, r5256, r5336, r8904, r8907, r8910, r0, r8896, r8898, r0, r241, r8896, r8898), r254, r4320, r5215, r5256, r210, r4267, r5215, r5256, g354(r210, r3816, r5215, r5256, r210, r8841, r5256, r210, r8776, r5256), g345(r210, g319(r3765, r3765, r1188, r5215, r5256, r5336, r8904, r8910, r8907, r0, r8898, r8896, r0, r241, r8898, r8896), r210, r4320, r5215, r5256, r254, r8842, r5256), g324(r254, g3(r8776, r5256), r254, r4267, r5215, r5256, r254, r3816, r5215, r5256)))
r8912 = g3(r242, r5298)
r8913 = g52(203560060257, 10099884129)
r8914 = g263(r5316, r0)
r8915 = g3(r242, r5324)
r8916 = g254(r2086, r5215, r5219, r4318, r0)
r8917 = g287(633341761, 203663868353, r0)
r8918 = g792(r8916, r8810, r5216, r1558, r2159, r5222, r195, 203560060257, 41436577873, 203663868353, 61173923969, r0, r8917, r2158, r5280, r8433, r5215, r5264)
r8919 = g246(r834, r2158, r0)
r8920 = g826(r4236, r243, r834, r68, 234881205, 234881201, 234881209, 234881209, r0, r2007, r0, r1558)
r8921 = g52(204990318337, 234881201)
r8922 = g287(202734832369, 41436577873, r0)
r8923 = g718(r8919, r5216, r5264, r5277, r5264, r0, r8920, r195, r8921, 203663868353, 41436577873, g252(r8917, r2158, r5279), r0, r8922, r805, r5264)
# Left out here: 5 repetitive lines, which define r8925.

r8929 = g1045(1052777141, 206624000289, r65, 18360570897, 206624000289, g271(r69, 18697163953, 206624000289, r112, 206624000289, 532677985), 206624000289, 490733921, 206624000289, 382731617, r1182, r8928, r1184, 206624000289, 234881201, r1185, 206624000289, 19044237409)
# Left out here: 80 repetitive lines, which define r8992, r8993.

r9010 = g553(g517(r8414, r9009, r4703, r8416, r9007, r0, r8417, r195, r8838, 286470963777, 19044237409), r8419, r1308, r9007, r0, r0, r8411, r420, r9007, r8412, r9007)
r9011 = g264(r8955, r420, r242, r242, r242)
r9012 = g264(r8955, r242, r420, r242, r242)
r9013 = g246(r254, g769(r254, g336(r3765, r3765, r3766, r4661, r5438, r0, r0, r8996, r0, r419, r8996, r0, r241, r419, r8996), r254, r8673, r5438, r210, r8674, r5438, r210, r8675, r5438, r210, r8956, r4679, r210, r8961, r420, r4679, g305(r210, r8958, r4679, r210, r8959, r4679, r254, r8960, r4679), g497(r254, r8961, r420, r4679, r254, r8962, r242, r4679, r254, r8963, r4679)), g797(r254, g319(r3765, r3765, r1188, r5438, r4749, r9006, r8406, r9008, r9010, r0, r8998, r8999, r0, r241, r8998, r8999), r254, r8679, r5438, r210, r8680, r5438, g354(r210, r3816, r5438, r4749, r210, r9011, r4749, r210, r8961, r4749), g345(r210, g319(r3765, r3765, r1188, r5438, r4749, r9006, r8406, r9010, r9008, r0, r8999, r8998, r0, r241, r8999, r8998), r210, r4320, r5438, r4749, r254, r9012, r4749), r254, r8961, r4749, r254, r8680, r5438, r254, r3816, r5438, r4749))
r9014 = g255(r5550, r0)
r9015 = g52(209471931441, 127247843489)
r9016 = g182(198271042913, 10099884129)
r9017 = g264(r8955, r242, r242, r420, r420)
r9018 = g264(r8957, r242, r420, r242, r242)
r9019 = g257(r3799, r8955, r242, r420)
r9020 = g0(286508712449, 286508712449)
r9021 = g267(r5414, r114, 206624000289, 286508712449, r9020, r0)
r9022 = g255(r9020, r0)
r9023 = g457(g254(r2086, r4703, r4705, r4318, r0), r8983, r5439, r1558, r2159, r9021, r195, r8431, 286508712449, 61173923969, r0, r8432, r242, r9022, r8433, r4703, r9022)
# Left out here: 13 repetitive lines.

r9037 = g554(200046282949, 206624000289, r65, 200193085137, 206624000289, g536(r69, 200441596289, 206624000289, r112, 206624000289, 199977075745, 206624000289, 199959249169), 206624000289, 199914160817, r1182, r0, r4932, r5415, r4933, g0(206624000289, 68818042929), r4934, r9036)
r9038 = g281(r1271, 207498510785, 200761409569)
r9039 = g548(207498510785, 203650236625, 200678572977, 19151192145, r105, r1271, 199914160817, 207498510785, r105, r9038, r105)
r9040 = g650(286101866241, 19050529169, 207498510785, 19151192145, r105, r8700, 754978705, 207498510785, r9038, r170)
r9041 = g402(209471931441, 127247843489, 201069691953, 622854257, r491, 209471931441, 199977075745, r170)
r9042 = g402(200678572977, 41436577873, 286470963777, 61173923969, r1556, 199977075745, 286470963777, r170)
r9043 = g667(286279075169, 472907969, 286470963777, 41436577873, r8704, 633341761, 286470963777, r1556, 286470963777, 199959249169, r105)
r9044 = g534(r3498, r112, r112, r241, r241, r419, r9037, r3503, r3575, r8118, g407(r112, r241, r241, r9039, r9040, r3503, r3575, r114, r241, r241, r9040, r9039, r3502, r8117), r112, g460(r112, r241, r419, r9041, r3503, r3575, r8118), g448(r112, r241, r419, r9042, r9043, r3503, r3500, r114, r241, r419, r9043, r9042, r3500, r8118), r0, r3498, r4926, g342(r112, r59, r59, r62, r9036, r3503, r8671, r8118))
r9045 = g433(r5218, r4981, r4983, r5217, r0, r0)
r9046 = g633(r9045, r8973, r5439, r1273, r2217, r5442, r195, 207498510785, 203650236625, r8875, r8711, r4981, r5480, r0, r8712, r420, r5480, r0, r8713, r5480)
# Left out here: 10 repetitive lines.

r9057 = g554(202734832373, 206624000289, r65, 202918334481, 206624000289, g536(r69, 203187818097, 206624000289, r112, 206624000289, 202644653409, 206624000289, 202627875073), 206624000289, 202563912657, r1182, r0, r5171, r5415, r5172, r5416, r5173, r9056)
# Left out here: 38 repetitive lines.

r9096 = g287(754978705, 203430037441, g246(r5179, r420, r0))
r9097 = g3(r0, g766(r59, r0))
r9098 = g589(r3498, r9080, r9091, sum(g3(r8993(x, y, z, w), r8925(x, y, z, w)) for w in range(3) for z in range(3) for y in range(3) for x in range(3)), r3498, r5341, g425(r254, g336(r2436, r2436, r2195, r5179, r5438, r0, r0, r9056, r0, r62, r9056, r0, r59, r62, r9056), r254, r9092, r5438, r210, r9093, r5438, r210, r9094, r5438, r210, g423(r2436, r2195, r9095, r5543, r4347, r8696), r210, r9029, r5342, g960(r210, r2436, r2436, r9096, r5544, r4347, r9097, r210, r9030, r5342, r254, r9031, r5342), g305(r254, r9032, r5342, r254, r9033, r5342, r254, r9034, r5342)))
r9099 = g0(207248951489, 633341761)
r9100 = g0(754978705, 207248951489)
r9101 = g284(r0, r3498, r5392, g499(g596(r112, r59, r59, r62, r5417, r3503), r3500, g998(r114, r59, r62, r6, r5426, r9099, r3500), g596(r114, r59, r59, r5431, r9100, r3502), r8117))
def r9102(x: Nat, y: Nat, z: Nat, w: Nat) -> Real: return g269(r254, (g90(r5517(x, y, z, w), r5521) if pick(3, x, y, z, w) == 1 else r5517(x, y, z, w)), r466(x, y, z, w), r5542(x, y, z, w), r1922(x, y, z, w))
def r9103(x: Nat, y: Nat, z: Nat, w: Nat) -> Real: return g351(r5435(x, y, z, w), r5488(x, y, z, w), r1245(x, y, z, w), r9102(x, y, z, w), r5570(x, y, z, w))
# Left out here: 83 repetitive lines, which define r9104, r9171, r9172.

r9187 = g1039(g254(r2025, r4703, r8362, r4264, r0), r9156, r5654, r1188, r8408, r5657, r195, r9186, 264063943601, 19044237409, r8410, r4703, r5697, r0, r8411, r420, r5697, r0, r8412, r5697)
r9188 = g334(r68, 210658918917, 210658918913, 210658918921, 210658918921, r0, r5697, r0)
r9189 = g52(268429166593, 359661921)
r9190 = g171(210658918913, 19044237409)
r9191 = g553(g791(r8908, r9188, r4703, r8416, r5697, r0, r8408, r1501, r195, r9189, r9190), r8419, r1308, r5697, r0, r0, r8411, r420, r5697, r8412, r5697)
# Left out here: 34 repetitive lines.

r9226 = g553(g993(r9224, r9188, r4981, r8716, r5697, r0, r2217, r1501, r195, r9225, 210658918913, 19151192145), r8718, r1308, r5697, r0, r0, r8712, r420, r5697, r8713, r5697)
# Left out here: 27 repetitive lines.

r9254 = g992(g246(r4009, r2158, r0), r9188, r5215, r5277, r5697, r0, r9253, r195, r5274, r9201, r0, r0, r8922, r805, r5697)
# Left out here: 10 repetitive lines.

r9265 = g284(r0, r3498, r5607, g1129(r112, r59, r59, r62, r5631, r3503, r3500, r114, r59, r62, r6, r5640, r9264, r3500, r8118))
# Left out here: 57 repetitive lines, which define r9266, r9267, r9268.

r9323 = g338(r5874, r3990, r776, r5911, r1698, g643(g266(r488, r777, r5911, r0), r251, g252(r195, g217(213449179537, 10099884129), r1563), r251, g252(r195, g210(213449179537, 10099884129), r1566), r260, g252(r195, g218(213449179537, 10099884129), r3985), r260, g252(r195, g211(213449179537, 10099884129), r1571), g707(r4021, r9322, r5871, r776, r778, r5874, r0), g346(r8569, r9322, r5871, r776, r778, r5874, r195, r8984, g182(213449179537, 126809538817)), g858(r0, r8561, r242, r5911, r8427, r426, r5911, r0, r0, r8562, r5911)))
# Left out here: 37 repetitive lines, which define r9331, r9332.

r9361 = g792(g254(r2086, r4703, r8362, r4318, r0), r9322, r5871, r1558, r2159, r9359, r195, 264063943601, 41436577873, 286997348801, 61173923969, r0, r8432, r242, r9360, r8433, r4703, r9360)
# Left out here: 44 repetitive lines.

r9406 = g718(g246(r4009, r2158, r0), r9383, r5215, r5277, r5911, r0, r9253, r195, r5274, 213449179537, 41436577873, r0, r0, r8922, r805, r5911)
# Left out here: 138 repetitive lines, which define r9420, r9421, r9422, r9488, r9489.

r9545 = g803(g254(r4044, r4981, r4983, r5039, r0), r9481, r6084, r1558, r2159, r9504, r195, 287160926785, 127436587153, r8883, r0, r8732, r242, r9505, r8433, r4981, r9505)
# Left out here: 97 repetitive lines, which define r9579, r9580, r9581.

r9643 = g338(r6344, r4015, r776, r6364, r1698, g1146(r488, r777, r6364, r0, g888(r251, g172(221352296897, 221352296897), r0, r8568, r251, r195, g217(221352296897, 10099884129), r1566), g1184(r260, 221352296897, 221352296897, r0, r8568, r260, r195, g218(221352296897, 10099884129), r1571), g346(r4021, r9639, r6292, r776, r778, r6344, r195, g52(221352296897, 10099884129), g138(18665702930)), g346(r8988, r9639, r6292, r776, r778, r6344, r195, r8989, g171(221352296897, 10099884129)), r0, r0, r8260, r805, r6364, r0, r8261, r6364, r0, r8262, r6364))
# Left out here: 30 repetitive lines, which define r9645, r9646.

r9674 = g803(r8430, r9639, r6292, r1558, r2159, r9672, r195, 287450334017, 127436587153, r8851, r0, r8432, r242, r9673, r8433, r4703, r9673)
# Left out here: 144 repetitive lines, which define r9740, r9741, r9742, r9803, r9804.

r9819 = g633(r9817, r9788, r6502, r1188, r8408, r9816, r195, 287553094705, 61090037953, g182(286685922353, 19044237409), r8410, r4703, r9818, r0, r8411, r420, r9818, r0, r8412, r9818)
# Left out here: 73 repetitive lines.

r9893 = g626(sum(g3(r9804(x, y, z, w), r9581(x, y, z, w)) for w in range(3) for z in range(3) for y in range(3) for x in range(3)), r3498, r6196, r254, g336(r2436, r2436, r2195, r6050, r6501, r0, r0, r9891, r0, r62, r9891, r0, r59, r62, r9891), r254, r2764, r6197, r6501, r210, r2439, r6197, r6501, g752(r210, r2774, r6197, r6501, r210, r2436, r2195, r9736, r6599, r4347, r8696, r210, r9836, r6197), g960(r210, r2436, r2436, g287(754978705, 216301307889, g246(r6050, r420, r0)), r6600, r4347, r9097, r210, r9837, r6197, r254, r9838, r6197), g305(r254, r9839, r6197, r254, r9840, r6197, r254, r9841, r6197))
# Left out here: 145 repetitive lines, which define r9900, r9901, r9902, r9969, r9970.

r10039 = g553(g261(r9074, r10038, g246(r5277, r6755, r0), r9075, r195, r9076, g171(227837739953, 19044237409)), r8909, r1308, r6755, r0, r0, r8905, r420, r6755, r8906, r6755)
r10040 = g246(r254, g769(r254, g336(r3765, r3765, r3766, r5180, r6713, r0, r0, r10029, r0, r419, r10029, r0, r241, r419, r10029), r254, r9067, r6713, r210, r9068, r6713, r210, r9069, r6713, r210, r9933, r5197, r210, r9938, r420, r5197, g305(r210, r9935, r5197, r210, r9936, r5197, r254, r9937, r5197), g497(r254, r9938, r420, r5197, r254, r9939, r242, r5197, r254, r9940, r5197)), g797(r254, g319(r3765, r3765, r1188, r6713, r5256, r6717, r8904, r10037, r10039, r0, r10031, r10032, r0, r241, r10031, r10032), r254, r9078, r6713, r210, r9079, r6713, g354(r210, r3816, r6713, r5256, r210, r9990, r5256, r210, r9938, r5256), g345(r210, g319(r3765, r3765, r1188, r6713, r5256, r6717, r8904, r10039, r10037, r0, r10032, r10031, r0, r241, r10032, r10031), r210, r4320, r6713, r5256, r254, r9991, r5256), r254, r9938, r5256, r254, r9079, r6713, r254, r3816, r6713, r5256))
r10041 = g792(r9084, r9960, r6714, r1558, r2159, r6717, r195, 227837739953, 622854257, 286542267585, 41436577873, r0, r9086, r242, r6755, r8433, r5215, r6755)
r10042 = g374(g261(r8919, r10038, g246(r5277, r6755, r0), r8920, r195, r8921, r9997), r0, r0, r8922, r805, r6755)
# Left out here: 49 repetitive lines, which define r10065, r10066.

r10092 = g528(r10068, r10069, g310(g1224(r10070, r10071, r65, r10072, r10073, r65, r10074, r10075), g1136(r69, r10076, r10077, r69, r10078, r10079), g1029(r10080, r10081, r105, r10082), g695(r105, r10083, r10084, r10085, r0), g539(r109, r10086, r10087, r112, r10088), g574(r114, r10089, r10090, r10091)))
# Left out here: 23 repetitive lines.

r10116 = g254(r3498, g265(r8180, g693(r112, r241, r241, r10092, r3503, r3575, r114, r241, r241, r10093, r3502, r8117), r10094), r3498, r10115, r0)
# Left out here: 27 repetitive lines.

r10144 = g377(r254, g1052(r254, r10117, r3990, r242, r242, r6946, r254, r10117, r3789, r1698, r6946, r210, r3799, r10118, r3990, r6946), g395(r210, r10118, r3890, r1698, r6946, r210, r10120, r10117, r4015, r242, r210, r10120, r10117, r582, r1698), g1052(r210, r10121, r3990, r242, r242, r6998, r210, r10121, r3789, r1698, r6998, r254, r3799, r10120, r3990, r6998), g395(r254, r10120, r3890, r1698, r6998, r254, r10118, r10121, r4015, r242, r254, r10118, r10121, r582, r1698), g251(g1033(r254, r10117, r4037, r242, r242, r6946, r254, r10117, r3815, r1916, r6946, r210, r10142, r6998, r6946), g441(r210, r10143, r6998, r6946, r210, r10117, r4053, r242, r242, r6946, r210, r10117, r3815, r1916, r6946), g1033(r210, r10121, r4037, r242, r242, r6998, r210, r10121, r3815, r1916, r6998, r254, r10142, r6946, r6998), g441(r254, r10143, r6946, r6998, r254, r10121, r4053, r242, r242, r6998, r254, r10121, r3815, r1916, r6998)))
# Left out here: 9 repetitive lines.

r10154 = g730(r210, r10123, r582, r2028, r6998, r210, r4341, r6946, r6998, r210, r10153, r6946, r6998)
# Left out here: 50 repetitive lines.

r10205 = g776(r10164, r489, cdist(1, 18, 434112786, 1, 288052216161, 1, 301285260433, 0), g82(301285260433, 302301319137), 302301319137, 302301319137, r114, 302301319137, 301167806209, r10204, r0)
# Left out here: 17 repetitive lines, which define r10219, r10220, r10221, r10222.

r10223 = g580(r3498, r10125, r10145, r3498, r10218, sum(g3(r10220(x, y, z, w), r10222(x, y, z, w)) for w in range(3) for z in range(3) for y in range(3) for x in range(3)))
r10224 = g0(754978705, 297838575809)
r10225 = g417(198384287985, 237325254817, r10224)
r10226 = g541(286685922353, 237325254817, 61090037953, 297838575809, g370(1510999233, 237325254817, 197555915873, 297838575809), r105, r10225, r170)
r10227 = g1226(286685922353, 61090037953, 297838575809, 237325254817, r105, 197421695713, 237325254817, r10224, r105, r10225, r105)
r10228 = g507(r3498, r112, r241, r241, r10226, r10227, r3503, r3575, r114, r241, r241, r10227, r10226, r3502, r8117, r0, r0)
r10229 = g255(r10184, r0)
r10230 = g3(r9817, g775(r10169, r7004, r7209, r68, 237325254821, 237325254817, 237325254825, 237325254825, r0, r7208, r0, r0, r10185))
r10231 = g287(754978705, 237325254817, r0)
r10232 = g257(r242, r4718, g255(r7208, r0), r10229)
r10233 = g665(r10230, g787(r195, 286685922353, 237325254817, 61090037953, 297838575809), r0, r10231, r4711, r10229, r0, g266(r10231, r4713, r10229, r10232))
r10234 = g508(r10230, g909(r195, r9986, 297838575809, 237325254817), g581(197555915873, 237325254817, r0, r1308, r10229, r0), r10231, r4713, r10229, r0, r10232)
r10235 = g3(r10215, r242)
r10236 = g3(r10119, r6946)
r10237 = g3(r10216, r242)
r10238 = g3(r10122, r6998)
r10239 = g3(r3790, r6946)
r10240 = g3(r3498, g251(g649(r254, g375(r3765, r3765, r10185, r6998, r4749, r7209, r10229, r4749, r10233, r10234, r0, r10226, r10227, r0, r241, r10226, r10227), r254, r3790, r6998, r4749, r6946, r210, r10235, r4749, r6946), g373(r210, r10236, r4749, r210, r10237, r4749, r6998, r210, r10238, r4749), g324(r210, g375(r3765, r3765, r10185, r6998, r4749, r7209, r10229, r4749, r10234, r10233, r0, r10227, r10226, r0, r241, r10227, r10226), r210, r10239, r4749, r6998, r254, r10237, r4749, r6998), g373(r254, r10238, r4749, r254, r10235, r4749, r6946, r254, r10236, r4749)))
def r10241(x: Nat, y: Nat, z: Nat, w: Nat) -> Real: return g6(g1056(r254, r4700(x, y, z, w), r1246(x, y, z, w), r254, (g90(r4807(x, y, z, w), r4811) if pick(3, x, y, z, w) == 1 else r4807(x, y, z, w)), r466(x, y, z, w), r4834(x, y, z, w), r1922(x, y, z, w)), r4888(x, y, z, w))
def r10242(x: Nat, y: Nat, z: Nat, w: Nat) -> Real: return g349(r10241(x, y, z, w), r10241(y, x, z, w), r10241(z, y, x, w), r10241(x, z, y, w), r10241(y, z, x, w), r10241(z, x, y, w))
def r10243(x: Nat, y: Nat, z: Nat, w: Nat) -> Real: return g252(r4861, r2406(x, y, z, w), r4869(x, y, z, w))
def r10244(x: Nat, y: Nat, z: Nat, w: Nat) -> Real: return g349(r10243(x, y, z, w), r10243(y, x, z, w), r10243(z, y, x, w), r10243(x, z, y, w), r10243(y, z, x, w), r10243(z, x, y, w))
r10245 = g248(r10240, sum(g3(r10220(x, y, z, w), r10242(x, y, z, w)) for w in range(3) for z in range(3) for y in range(3) for x in range(3)), sum(g3(r10220(x, y, z, w), r10244(x, y, z, w)) for w in range(3) for z in range(3) for y in range(3) for x in range(3)))
r10246 = g0(1510999233, 234863198353)
r10247 = g6(r105, r170)
r10248 = g622(g13(200678572977, 234863198353, 61090037953, 288158122129), r10246, 200046282945, 288158122129, r105, r10247)
r10249 = g682(200678572977, 288158122129, 61090037953, 234863198353, r170, r10247)
r10250 = g507(r3498, r112, r241, r241, r10248, r10249, r3503, r3575, r114, r241, r241, r10249, r10248, r3502, r8117, r0, r0)
r10251 = g334(r68, 234863198357, 234863198353, 234863198361, 234863198361, r0, r7118, r0)
r10252 = g278(r10169, r7004, r7092, r10251, r10171)
r10253 = g590(r2025, r4981, r4983, r4264, r0, r10252)
r10254 = g287(754978705, 234863198353, r0)
r10255 = g556(234863198353, 200761409569, r0, r420, r10173)
r10256 = g794(r10253, g787(r195, 200678572977, 234863198353, 61090037953, 288158122129), r0, r10254, r4987, r10173, r10255, r10254, r4989, r10173, r242, r4991, r7118, r10173)
r10257 = g639(r10253, r195, 200678572977, 288158122129, g171(61090037953, 234863198353), g878(200046282945, 234863198353, r0, r1308, r10173, 199914160817, 234863198353, r0, r420, r10173), r10254, r4989, r10173, r10255, r242, r4991, r7118, r10173)
# Left out here: 16 repetitive lines, which define r10259, r10260, r10261, r10262.

r10274 = g590(r2025, r5215, r5219, r4264, r0, g826(r10169, r7086, r10270, r68, 304861937877, 304861937873, 304861937881, 304861937881, r0, r10273, r0, r10272))
r10275 = g52(203560060257, 61090037953)
r10276 = g255(r10271, r0)
r10277 = g287(754978705, 304861937873, r0)
r10278 = g562(r10274, g903(r195, r10275, 304861937873, 304848306385), g581(202734832369, 304861937873, r0, r1308, r10276, r0), r10277, r5228, r10276, r0, r242, r5230, r10273, r10276)
r10279 = g794(r10274, g909(r195, r10275, 304861937873, 304848306385), r0, r10277, r5223, r10276, r0, r10277, r5228, r10276, r242, r5230, r10273, r10276)
# Left out here: 6 repetitive lines, which define r10281, r10282, r10283, r10284.

r10286 = g961(304875570369, 288638369921, 192093880497, 236004049025, r105, g370(206459372465, 236004049025, 754978705, 288638369921), r10247)
r10287 = g682(304875570369, 236004049025, 192093880497, 288638369921, r170, r10247)
r10288 = g507(r3498, r112, r241, r241, r10286, r10287, r3503, r3575, r114, r241, r241, r10287, r10286, r3502, r8117, r0, r0)
r10289 = g313(r5414, r114, 206624000289, 304875570369, 304875570369, 304875570369, r0)
r10290 = g334(r68, 236004049029, 236004049025, 236004049033, 236004049033, r0, r7179, r0)
r10291 = g278(r10169, r7086, r7156, r10290, r10201)
r10292 = g590(r4375, r5438, r10289, r5915, r0, r10291)
r10293 = g171(192093880497, 236004049025)
r10294 = g0(754978705, 236004049025)
r10295 = g263(r10294, r0)
r10296 = g556(207527870641, 236004049025, r0, r420, r10202)
r10297 = g822(r10292, r195, 304875570369, 288638369921, r10293, 206624000289, 236004049025, r0, r1308, r10202, r0, r10295, r5445, r10202, r10296, r242, r5447, r7179, r10202)
r10298 = g171(192093880497, 288638369921)
r10299 = g287(1510999233, 236004049025, r0)
r10300 = g1109(r10292, r195, 304875570369, 236004049025, r10298, r10299, r5438, r10202, r10295, r5443, r10202, r10296, r10295, r5445, r10202, r242, r5447, r7179, r10202)
r10301 = g249(r3790, r6998, r6946)
r10302 = g3(r10239, r6998)
def r10303(x: Nat, y: Nat, z: Nat, w: Nat) -> Real: return g248(r5435(x, y, z, w), r9102(x, y, z, w), r5570(x, y, z, w))
def r10304(x: Nat, y: Nat, z: Nat, w: Nat) -> Real: return g349(r10303(x, y, z, w), r10303(y, x, z, w), r10303(z, y, x, w), r10303(x, z, y, w), r10303(y, z, x, w), r10303(z, x, y, w))
r10305 = g549(r3498, g915(r254, g375(r3765, r3765, r7156, r6998, r5473, r10201, r7179, r5473, r10297, r10300, r0, r10286, r10287, r0, r241, r10286, r10287), r254, r10301, r5473, r210, r10235, r5473, r6946), r210, r10236, r5473, r210, r10237, r5473, r6998, r210, r10238, r5473, g915(r210, g375(r3765, r3765, r7156, r6998, r5473, r10201, r7179, r5473, r10300, r10297, r0, r10287, r10286, r0, r241, r10287, r10286), r210, r10302, r5473, r254, r10237, r5473, r6998), g373(r254, r10238, r5473, r254, r10235, r5473, r6946, r254, r10236, r5473), sum(g3(r10220(x, y, z, w), r10304(x, y, z, w)) for w in range(3) for z in range(3) for y in range(3) for x in range(3)))
def r10306(x: Nat, y: Nat, z: Nat, w: Nat) -> Real: return g252(r5556, r2406(x, y, z, w), r5560(x, y, z, w))
def r10307(x: Nat, y: Nat, z: Nat, w: Nat) -> Real: return g349(r10306(x, y, z, w), r10306(y, x, z, w), r10306(z, y, x, w), r10306(x, z, y, w), r10306(y, z, x, w), r10306(z, x, y, w))
r10308 = g6(r10305, sum(g3(r10220(x, y, z, w), r10307(x, y, z, w)) for w in range(3) for z in range(3) for y in range(3) for x in range(3)))
r10309 = g0(754978705, 304955261041)
r10310 = g1131(286756176817, 304955261041, 192093880497, 236004049025, r105, 209723589489, 236004049025, r10309, r10247)
# Left out here: 22 repetitive lines, which define r10321, r10322, r10324, r10325.

r10333 = g1191(r10330, r195, 304962601793, 234863198353, r10331, r0, r10254, r5875, r10173, r10332, r10254, r5877, r10173, r242, r5879, r7118, r10173)
r10334 = g171(197411209377, 234863198353)
r10335 = g639(r10330, r195, 304962601793, 288158122129, r10334, g878(212653311921, 234863198353, r0, r1308, r10173, 212502315937, 234863198353, r0, r420, r10173), r10254, r5877, r10173, r10332, r242, r5879, r7118, r10173)
# Left out here: 9 repetitive lines, which define r10336, r10337, r10339, r10340.

r10345 = g1186(r4375, r6083, g313(r6059, r114, 215772825297, 305017127857, 305017127857, 305017127857, r0), r5915, r0, r10169, r7086, r7156, r10290, r10314)
# Left out here: 11 repetitive lines, which define r10349, r10350, r10352, r10353.

r10357 = g1192(305078994273, 234863198353, 197411209377, 288158122129, r10246, 218162530929, 288158122129, r105, r10356, r170)
# Left out here: 41 repetitive lines, which define r10363, r10364, r10366, r10367, r10377, r10378, r10380, r10381, r10390, r10391, r10393, r10394.

r10399 = g1226(230755926337, 288638369921, 288514638145, 236004049025, g281(r7154, 230604931585, 288638369921), 230667846193, 236004049025, r10199, r105, r10398, r105)
r10400 = g359(230755926337, 236004049025, 288514638145, 288638369921, r170, r10398, r170)
r10401 = g839(230712934801, 41436577873, 304848306385, 61173923969, r1556, 230798918465, 304848306385, r170)
r10402 = g340(g162(288052216161, 8630829121, 234863198353, 622854257), r495, r7101, r170)
r10403 = g0(230798918465, 8630829121)
r10404 = g1110(232105443841, 234863198353, 127436587153, 8630829121, r10403, 633341761, 234863198353, g253(r495, r7134), r105)
r10405 = g839(288295485889, 41436577873, 304861937873, 61173923969, r1556, 230877561745, 304861937873, r170)
r10406 = g839(288026001809, 8630829121, 237430112417, 622854257, r495, 230877561745, 237430112417, r170)
r10407 = g0(230877561745, 8630829121)
r10408 = g1110(232138998273, 127436587153, 237430112417, 8630829121, r10407, 633341761, 237430112417, g281(r495, 230853443953, 237430112417), r105)
# Left out here: 12 repetitive lines.

r10421 = g290(r10419, g787(r195, 230755926337, 288638369921, 288514638145, 236004049025), r0, g466(r10420, r7017, r10202, r0, g287(230704545921, 236004049025, r0), r242, r10202))
# Left out here: 7 repetitive lines.

r10429 = g694(r10178, r10176, r7086, r496, r4258, r7092, r0, r0, g291(r10427, r242, r7118, r10428, r6998, r7118))
r10430 = g287(230937331457, 8630829121, r0)
r10431 = g374(g1238(r4044, r584, r0, r10251, r6998, r7006, r7118, r0, r4236, r243, r4044, r5040, r496, r0), r0, r0, r10430, r1994, r7118)
r10432 = g3(r3815, r6998)
r10433 = g3(r3815, r6946)
r10434 = g1135(r254, g375(r3765, r10414, r496, r6998, r7142, r7092, r584, r7142, r10429, r10431, r0, r10402, r10404, r0, r6905, r10402, r10404), r254, g257(r10432, r6946, r6946, r7142), r210, g375(r3765, r10414, r496, r6998, r7142, r7092, r584, r7142, r10431, r10429, r0, r10404, r10402, r0, r6905, r10404, r10402), g395(r210, r10432, r6946, r6946, r7142, r210, r10216, r6946, r6998, r7142, r210, r10433, r6946, r6998, r7142), g1175(r210, r10416, r6946, r7142, r210, r3815, r10415, r6946, r7142, r254, r10416, r6946, r7142), g395(r254, r3815, r10415, r6946, r7142, r254, r10216, r6998, r6946, r7142, r254, r10433, r6998, r6946, r7142))
r10435 = g287(230853443953, 41436577873, r0)
r10436 = g1227(g625(r254, g793(r3765, r10418, r1558, r6946, r7172, r10270, r2158, r7172, g1132(r2086, r6946, r10172, r4318, r0, r10159, r7004, r1558, r2159, r10270, r0, r0, r10435, r242, r10273, r8433, r6946, r10273), r0, r10405, r0, r6923, r10405), r254, r3789, r6946, r6998, r6998, r7172, r210, r10118, r10118, r242, r6946, r7172), g1208(r210, r10118, r582, r6998, r6946, r7172, r210, r10216, r6998, r6998, r7172, r210, r10120, r582, r6998, r6998, r7172), r210, r10416, r6998, r7172, r210, r3789, r10415, r6998, r7172, r254, r10120, r10118, r242, r6998, r7172, g559(r254, r10120, r582, r6998, r6998, r7172, r254, r10118, r10415, r242, r242, r7172, r254, r10118, r10415, r582, r7172))
r10437 = g287(230853443953, 8630829121, r0)
r10438 = g255(r7221, r0)
r10439 = g694(r10206, r10159, r7004, r496, r4258, r7222, r0, r0, g291(r10437, r242, r10438, g263(r6808, r0), r6946, r10438))
# Left out here: 133 repetitive lines, which define r10443.

r10573 = g1043(g327(r68, g317(g45(249167872021, 249167872017), 249167872025, 249167872025, r0, r10571, r0)), r10570, r0)
# Left out here: 17 repetitive lines, which define r10586, r10587.

r10591 = g499(g188(264063943601, 242735906977, 242869076225, 61090037953), g370(1510999233, 242735906977, 197555915873, 242869076225), r105, r10590, r170)
r10592 = g1226(264063943601, 61090037953, 242869076225, 242735906977, r105, 197421695713, 242735906977, r10589, r105, r10590, r105)
r10593 = g507(r3498, r112, r241, r241, r10591, r10592, r3503, r3575, r114, r241, r241, r10592, r10591, r3502, r8117, r0, r0)
r10594 = g255(r7633, r0)
r10595 = g255(r7618, r0)
r10596 = g590(r2025, r4703, r8362, r4264, r0, g826(r10540, r7424, r7619, r68, 242735906981, 242735906977, 242735906985, 242735906985, r0, r10595, r0, r7634))
r10597 = g287(754978705, 242735906977, r0)
r10598 = g1191(r10596, r195, 264063943601, 242735906977, g182(242869076225, 61090037953), r0, r10597, r4711, r10594, r0, r10597, r4713, r10594, r242, r4718, r10595, r10594)
r10599 = g822(r10596, r195, 264063943601, 61090037953, g171(242869076225, 242735906977), 197555915873, 242735906977, r0, r1308, r10594, r0, r10597, r4713, r10594, r0, r242, r4718, r10595, r10594)
r10600 = g3(r3790, r7418)
r10601 = g3(r10582, r242)
r10602 = g3(r10499, r7368)
r10603 = g3(r10583, r242)
r10604 = g3(r10502, r7418)
r10605 = g3(r3790, r7368)
r10606 = g549(r3498, g324(r254, g375(r3765, r3765, r7634, r7418, r4749, r7619, r10594, r4749, r10598, r10599, r0, r10591, r10592, r0, r241, r10591, r10592), r254, r10600, r4749, r7368, r210, r10601, r4749, r7368), r210, r10602, r4749, r210, r10603, r4749, r7418, r210, r10604, r4749, g324(r210, g375(r3765, r3765, r7634, r7418, r4749, r7619, r10594, r4749, r10599, r10598, r0, r10592, r10591, r0, r241, r10592, r10591), r210, r10605, r4749, r7418, r254, r10603, r4749, r7418), g373(r254, r10604, r4749, r254, r10601, r4749, r7368, r254, r10602, r4749), sum(g3(r10587(x, y, z, w), r10242(x, y, z, w)) for w in range(3) for z in range(3) for y in range(3) for x in range(3)))
r10607 = g6(r10606, sum(g3(r10587(x, y, z, w), r10244(x, y, z, w)) for w in range(3) for z in range(3) for y in range(3) for x in range(3)))
r10608 = g0(754978705, 305421877393)
r10609 = g270(g188(283097694945, 305421877393, 305408245969, 61090037953), r105, g417(199914160817, 305408245969, r10608), r10247)
r10610 = g0(1510999233, 305408245969)
r10611 = g622(g13(283097694945, 61090037953, 305408245969, 305421877393), r10610, 200046282945, 305421877393, r105, r10247)
r10612 = g507(r3498, r112, r241, r241, r10609, r10611, r3503, r3575, r114, r241, r241, r10611, r10609, r3502, r8117, r0, r0)
r10613 = g826(r10540, r7500, r10547, r68, 305408245973, 305408245969, 305408245977, 305408245977, r0, r10550, r0, r10549)
r10614 = g255(r10548, r0)
r10615 = g287(754978705, 305408245969, r0)
r10616 = g556(305408245969, 200761409569, r0, r420, r10614)
r10617 = g248(g1123(r9222, r10613, r195, 283097694945, 305421877393, g182(305408245969, 61090037953)), g581(200046282945, 305408245969, r0, r1308, r10614, r0), g435(r10615, r4989, r10614, r10616, g257(r242, r4991, r10550, r10614)))
r10618 = g52(283097694945, 61090037953)
r10619 = g171(305408245969, 305421877393)
r10620 = g721(r9222, r10613, r195, r10618, r10619, g284(r0, r10615, r4987, r10614), r10616, g455(r10615, r4989, r10614, r242, r4991, r10550, r10614))
r10621 = g549(r3498, g324(r254, g375(r3765, r3765, r10547, r7418, r5018, r10549, r10550, r5018, r10617, r10620, r0, r10609, r10611, r0, r241, r10609, r10611), r254, r10600, r5018, r7368, r210, r10601, r5018, r7368), r210, r10602, r5018, r210, r10603, r5018, r7418, r210, r10604, r5018, g324(r210, g375(r3765, r3765, r10547, r7418, r5018, r10549, r10550, r5018, r10620, r10617, r0, r10611, r10609, r0, r241, r10611, r10609), r210, r10605, r5018, r7418, r254, r10603, r5018, r7418), g373(r254, r10604, r5018, r254, r10601, r5018, r7368, r254, r10602, r5018), sum(g3(r10587(x, y, z, w), r10260(x, y, z, w)) for w in range(3) for z in range(3) for y in range(3) for x in range(3)))
r10622 = g6(r10621, sum(g3(r10587(x, y, z, w), r10262(x, y, z, w)) for w in range(3) for z in range(3) for y in range(3) for x in range(3)))
r10623 = g0(754978705, 237669187793)
r10624 = g417(239178088769, 203693228273, r10623)
r10625 = g994(286542267585, 61090037953, 239178088769, 237669187793, g370(202734832369, 239178088769, 1510999233, 237669187793), 202563912657, 239178088769, r10623, r105, r10624, r105)
r10626 = g541(286542267585, 61090037953, 239178088769, 237669187793, g370(1510999233, 239178088769, 202734832369, 237669187793), r105, r10624, r170)
r10627 = g507(r3498, r112, r241, r241, r10625, r10626, r3503, r3575, r114, r241, r241, r10626, r10625, r3502, r8117, r0, r0)
r10628 = g590(r2025, r5215, r9070, r4264, r0, g826(r10540, r7500, r7429, r68, 239178088773, 239178088769, 239178088777, 239178088777, r0, r7480, r0, r7435))
r10629 = g52(286542267585, 61090037953)
r10630 = g287(754978705, 239178088769, r0)
r10631 = g562(r10628, g903(r195, r10629, 239178088769, 237669187793), r0, r10630, r5228, r7481, r0, r242, r5230, r7480, r7481)
# Left out here: 30 repetitive lines.

r10662 = g794(r10655, g252(r195, r10660, r10661), r0, r10657, r5658, r10544, r10658, r10657, r5660, r10544, r242, r5662, r7590, r10544)
# Left out here: 57 repetitive lines.

r10720 = g310(g13(231995343137, 238427308225, 231519289633, 305399857281), r105, g370(230667846193, 238427308225, 230937331457, 305399857281), r105, r105, g370(238427308225, 230704545921, 633341761, 305399857281))
r10721 = g0(230937331457, 238427308225)
r10722 = g961(231519289633, 238427308225, 231995343137, 305399857281, g370(230604931585, 238427308225, 231399753505, 305399857281), g281(r10721, 230667846193, 305399857281), r10247)
r10723 = g0(237825427233, 231399753505)
r10724 = g839(237325254817, 284164129, 324054024273, 8630829121, r1309, 230798918465, 324054024273, r170)
r10725 = g402(239178088769, 622854257, 288026001809, 41436577873, r1556, 230877561745, 239178088769, r170)
r10726 = g0(238277363953, 230937331457)
r10727 = g384(g85(297838575809, 284164129, 8630829121, 324059267121), r1309, 230877561745, 324059267121, r170)
r10728 = g839(242869076225, 10099884129, 231519289633, 8630829121, r495, 230877561745, 242869076225, r170)
r10729 = g1110(232138998273, 61173923969, 242869076225, 8630829121, r10407, 633341761, 242869076225, g281(r495, 230853443953, 242869076225), r105)
r10730 = g384(g85(304861937873, 198400016401, 41436577873, 324062412833), r4714, 230877561745, 324062412833, r170)
r10731 = g1110(304861937873, 324062412833, 41436577873, 198400016401, g45(230877561745, 198400016401), 633341761, 324062412833, g281(r4714, 230853443953, 324062412833), r105)
r10732 = g299(r8147, g246(r112, g342(r112, r241, r241, r10716, r10719, r3503, r3575, r8118), g407(r112, r241, r241, r10720, r10722, r3503, r3575, r114, r241, r241, r10722, r10720, r3502, r8117)), g1013(r112, r8146, g276(r114, r241, r10723, r10724, r3502), r8117, g265(r8146, g276(r114, r241, r10723, r0, g300(r3500, r112, g252(r241, r10723, r0))), r8117)), r112, g693(r112, r241, r10716, r10725, r3503, r3575, r114, r241, r10726, r10727, r3502, r8117), g310(g306(r112, r241, r10716, r10728, r10729, r3503), r3500, g306(r114, r241, r10716, r10729, r10728, r3500), g306(r114, r241, r10726, r10730, r10731, r3502), r3501, g306(r112, r241, r10726, r10731, r10730, r3501)))
r10733 = g0(237825427233, 231538165009)
r10734 = g6(r3500, g266(r114, r59, r0, r3500))
r10735 = g0(238277363953, 231538165009)
r10736 = g0(237825427233, 232014218609)
r10737 = g284(r3500, r112, r59, r0)
r10738 = g6(r3501, g266(r112, r59, r0, r3501))
r10739 = g408(r3498, r10732, r0, r3498, r7295, g1144(r112, r59, g252(r59, r10733, r10718), r3501, r114, r59, r0, r10734, g596(r114, r59, r59, r10735, r10736, r10737), r10738))
r10740 = g263(r10717, r0)
r10741 = g257(r10740, r242, r242, r242)
r10742 = g263(r10723, r0)
r10743 = g263(r10716, r0)
r10744 = g263(r10726, r0)
r10745 = g251(g1138(r254, g336(r3765, r3765, r10743, r6965, r7368, r0, r0, r10719, r0, r10716, r10719, r0, r241, r10716, r10719), r254, r3789, r10743, r242, r6981, r7368, r210, r10498, r10118, r242, r242, r6981, r7368), g1133(r210, r10499, r6998, r6981, r7368, r210, r10500, r10743, r242, r242, r242, r6981, r210, r10502, r10743, r6981), g578(r210, r10744, r242, r242, r242, r242, r6981, r7418, r210, r3789, r10744, r242, r6981, r7418, r254, g249(r10118, r10500, r242), r242, r6981, r7418), g1133(r254, r10502, r6998, r6981, r7418, r254, r10498, r10744, r242, r242, r242, r6981, r254, r10499, r10744, r6981))
r10746 = g3(g433(r6961, r6946, r6907, r6960, r0, r0), r10641)
r10747 = g556(230638485953, 238427308225, r0, r6998, r10544)
r10748 = g508(r10746, g787(r195, 231995343137, 238427308225, 231519289633, 305399857281), g581(231399753505, 238427308225, r0, r7011, r10544, r0), g263(r10721, r0), r7017, r10544, r10747, r0)
r10749 = g287(633341761, 238427308225, r0)
r10750 = g357(r10746, g787(r195, 231519289633, 238427308225, 231995343137, 305399857281), r0, r10747, g291(g263(r10721, r0), r7017, r10544, r10749, r7020, r10544))
# Left out here: 9 repetitive lines.

r10760 = g1132(r776, r6946, r6907, r777, r0, r10530, r7424, r496, r4258, r7634, r0, r0, r10437, r242, r10594, g263(r6808, r0), r6946, r10594)
r10761 = g374(g1238(r2086, r584, r0, g334(r68, 242869076229, 242869076225, 242869076233, 242869076233, r0, r10594, r0), r6946, r7007, r10594, r0, r4236, r243, r2086, r4319, r496, r0), r0, r0, r10440, r805, r10594)
r10762 = g0(324062412833, 324062412833)
r10763 = g267(r7353, r114, 237825427233, 324062412833, r10762, r0)
r10764 = g255(r10762, r0)
r10765 = g1193(r1558, r6946, r10270, r2158, r0, r10553, r7500, r4716, g327(r68, g317(g45(198400016405, 198400016401), 198400016409, 198400016409, r0, r4760, r0)), r10763, r0, r0, g263(g45(230853443953, 198400016401), r0), r242, r10764, r805, r4760, r6946, r10764)
# Left out here: 35 repetitive lines.

r10801 = g3(g433(r7623, r7368, r10537, r7622, r0, r0), g775(r10540, r7500, r10798, r68, 324064510085, 324064510081, 324064510089, 324064510089, r0, r10797, r0, r0, r10800))
# Left out here: 11 repetitive lines.

r10813 = g1132(r776, r7418, r7623, r777, r0, r10553, r7500, r2089, r8324, r7506, r0, r0, r10811, r242, r7531, r10812, r7418, r7531)
r10814 = g313(r7353, r114, 237825427233, 324078141841, 324078141841, 324078141841, r0)
r10815 = g278(r4236, r243, r492, r797, r2089)
r10816 = g287(237825427233, 61182312497, r0)
r10817 = g374(g280(g246(r492, r2090, r0), r10679, r7418, g246(r10814, r7531, r0), r10815, r0), r0, r0, r10816, r1994, r7531)
# Left out here: 5 repetitive lines.

r10823 = g1193(r776, r7368, r7638, r777, r0, r10530, r7424, r2089, r8324, r10821, r0, r0, g287(237746782465, 61182312497, r0), r242, r10822, r805, r2090, r7368, r10822)
# Left out here: 145 repetitive lines, which define r10826, r10959, r10960.

r10969 = g590(r4375, r4703, r8362, r5915, r0, g775(r10921, r7888, r8018, r68, 249010585861, 249010585857, 249010585865, 249010585865, r0, r8017, r0, r0, r10968))
r10970 = g255(r10967, r0)
r10971 = g287(754978705, 249010585857, r0)
r10972 = g257(r242, r4718, g255(r8017, r0), r10970)
r10973 = g508(r10969, g414(r195, 264063943601, 341586215089, g182(249010585857, 192093880497)), g581(197555915873, 249010585857, r0, r1308, r10970, r0), r10971, r4713, r10970, r0, r10972)
r10974 = g665(r10969, g787(r195, 264063943601, 192093880497, 249010585857, 341586215089), r0, r10971, r4711, r10970, r0, g266(r10971, r4713, r10970, r10972))
r10975 = g3(r3790, r7817)
r10976 = g257(r10877, r242, r242, r242)
r10977 = g3(r10878, r7773)
r10978 = g257(r10879, r242, r242, r242)
r10979 = g3(r10881, r7817)
r10980 = g3(r3790, r7773)
r10981 = g465(r254, g375(r3765, r3765, r8018, r7817, r4749, r10968, g255(r8017, r0), r4749, r10973, r10974, r0, r10964, r10965, r0, r241, r10964, r10965), r254, r10975, r4749, r7773, r210, r10976, r4749, r7773, g373(r210, r10977, r4749, r210, r10978, r4749, r7817, r210, r10979, r4749), g324(r210, g375(r3765, r3765, r8018, r7817, r4749, r10968, g255(r8017, r0), r4749, r10974, r10973, r0, r10965, r10964, r0, r241, r10965, r10964), r210, r10980, r4749, r7817, r254, r10978, r4749, r7817), g373(r254, r10979, r4749, r254, r10976, r4749, r7773, r254, r10977, r4749))
r10982 = g339(r3498, r10981, sum(g3(r10960(x, y, z, w), r10242(x, y, z, w)) for w in range(3) for z in range(3) for y in range(3) for x in range(3)), sum(g3(r10960(x, y, z, w), r10244(x, y, z, w)) for w in range(3) for z in range(3) for y in range(3) for x in range(3)))
r10983 = g0(1510999233, 248883708049)
r10984 = g622(g188(283097694945, 248883708049, 324297294033, 61090037953), r10983, 200046282945, 324297294033, r105, r10247)
r10985 = g0(200046282945, 248883708049)
r10986 = g0(754978705, 324297294033)
r10987 = g1131(283097694945, 61090037953, 324297294033, 248883708049, g253(r10985, r0), 199914160817, 248883708049, r10986, r10247)
r10988 = g507(r3498, r112, r241, r241, r10984, r10987, r3503, r3575, r114, r241, r241, r10987, r10984, r3502, r8117, r0, r0)
r10989 = g334(r68, 248883708053, 248883708049, 248883708057, 248883708057, r0, r10925, r0)
r10990 = g278(r10921, r7824, r8005, r10989, r10924)
r10991 = g287(754978705, 248883708049, r0)
r10992 = g3(r420, r10926)
r10993 = g405(248883708049, 200761409569, r0, r10992)
r10994 = g721(r9222, r10990, r195, g52(283097694945, 248883708049), g182(324297294033, 61090037953), g284(r0, r10991, r4987, r10926), r10993, g455(r10991, r4989, r10926, r242, r4991, r10925, r10926))
r10995 = g171(324297294033, 248883708049)
r10996 = g270(g309(r9222, r10990, r195, r10618, r10995), g1137(r10985, r0, r1308, r10926, r4347), r0, g435(r10991, r4989, r10926, r10993, g257(r242, r4991, r10925, r10926)))
r10997 = g549(r3498, g324(r254, g375(r3765, r3765, r10924, r7817, r5018, r8005, r10926, r5018, r10994, r10996, r0, r10984, r10987, r0, r241, r10984, r10987), r254, r10975, r5018, r7773, r210, r10976, r5018, r7773), r210, r10977, r5018, r210, r10978, r5018, r7817, r210, r10979, r5018, g324(r210, g375(r3765, r3765, r10924, r7817, r5018, r8005, r10926, r5018, r10996, r10994, r0, r10987, r10984, r0, r241, r10987, r10984), r210, r10980, r5018, r7817, r254, r10978, r5018, r7817), g373(r254, r10979, r5018, r254, r10976, r5018, r7773, r254, r10977, r5018), sum(g3(r10960(x, y, z, w), r10260(x, y, z, w)) for w in range(3) for z in range(3) for y in range(3) for x in range(3)))
r10998 = g6(r10997, sum(g3(r10960(x, y, z, w), r10262(x, y, z, w)) for w in range(3) for z in range(3) for y in range(3) for x in range(3)))
r10999 = g0(754978705, 341597749457)
r11000 = g417(244601323841, 203693228273, r10999)
r11001 = g994(286542267585, 192093880497, 244601323841, 341597749457, g370(202734832369, 244601323841, 1510999233, 341597749457), 202563912657, 244601323841, r10999, r105, r11000, r105)
r11002 = g541(286542267585, 192093880497, 244601323841, 341597749457, g370(1510999233, 244601323841, 202734832369, 341597749457), r105, r11000, r170)
r11003 = g507(r3498, r112, r241, r241, r11001, r11002, r3503, r3575, r114, r241, r241, r11002, r11001, r3502, r8117, r0, r0)
r11004 = g0(341597749457, 341597749457)
r11005 = g267(r7752, r114, 243275925281, 341597749457, r11004, r0)
r11006 = g3(r9071, g826(r10921, r7888, r7828, r68, 244601323845, 244601323841, 244601323849, 244601323849, r0, r7868, r0, r11005))
r11007 = g52(286542267585, 192093880497)
r11008 = g287(754978705, 244601323841, r0)
r11009 = g257(r242, r5230, r7868, g255(r11004, r0))
r11010 = g508(r11006, g903(r195, r11007, 244601323841, 341597749457), r0, r11008, r5228, g255(r11004, r0), r0, r11009)
r11011 = g665(r11006, g909(r195, r11007, 244601323841, 341597749457), r0, r11008, r5223, g255(r11004, r0), r0, g1025(r11008, r5228, r11004, r0, r11009))
r11012 = g549(r3498, g324(r254, g375(r3765, r3765, r7828, r7817, r5256, r11005, r7868, r5256, r11010, r11011, r0, r11001, r11002, r0, r241, r11001, r11002), r254, r10975, r5256, r7773, r210, r10976, r5256, r7773), r210, r10977, r5256, r210, r10978, r5256, r7817, r210, r10979, r5256, g324(r210, g375(r3765, r3765, r7828, r7817, r5256, r11005, r7868, r5256, r11011, r11010, r0, r11002, r11001, r0, r241, r11002, r11001), r210, r10980, r5256, r7817, r254, r10978, r5256, r7817), g373(r254, r10979, r5256, r254, r10976, r5256, r7773, r254, r10977, r5256), sum(g3(r10960(x, y, z, w), r10282(x, y, z, w)) for w in range(3) for z in range(3) for y in range(3) for x in range(3)))
r11013 = g6(r11012, sum(g3(r10960(x, y, z, w), r10284(x, y, z, w)) for w in range(3) for z in range(3) for y in range(3) for x in range(3)))
r11014 = g821(209471931441, 68594696337, 341611380929, 248883708049, r170, r10247)
r11015 = g682(209471931441, 68594696337, 341611380929, 248883708049, r170, r10247)
r11016 = g507(r3498, r112, r241, r241, r11014, r11015, r3503, r3575, r114, r241, r241, r11015, r11014, r3502, r8117, r0, r0)
r11017 = g0(341611380929, 341611380929)
r11018 = g267(r7739, r114, 243738347729, 341611380929, r11017, r0)
r11019 = g255(r11017, r0)
r11020 = g1186(r2205, r5438, r5551, r2206, r0, r10921, r7824, r8005, r10989, r11018)
r11021 = g52(209471931441, 68594696337)
r11022 = g263(r10983, r0)
r11023 = g556(207527870641, 248883708049, r0, r420, r11019)
r11024 = g889(r11020, g903(r195, r11021, 341611380929, 248883708049), r11022, r5438, r11019, r10991, r5443, r11019, r11023, r10991, r5445, r11019, r242, r5447, r10925, r11019)
r11025 = g562(r11020, g909(r195, r11021, 341611380929, 248883708049), g878(206624000289, 248883708049, r0, r1308, r11019, 206459372465, 248883708049, r0, r420, r11019), r10991, r5445, r11019, r11023, r242, r5447, r10925, r11019)
# Left out here: 17 repetitive lines.

r11043 = g562(r11036, g252(r195, r10660, r11042), g581(209875634097, 246664921217, r0, r1308, r11034, r0), r11039, r5660, r11034, r11040, r242, r5662, r7917, r11034)
r11044 = g549(r3498, g324(r254, g375(r3765, r3765, r11033, r7817, r5690, r7894, r11034, r5690, r11041, r11043, r0, r11028, r11030, r0, r241, r11028, r11030), r254, r10975, r5690, r7773, r210, r10976, r5690, r7773), r210, r10977, r5690, r210, r10978, r5690, r7817, r210, r10979, r5690, g324(r210, g375(r3765, r3765, r11033, r7817, r5690, r7894, r11034, r5690, r11043, r11041, r0, r11030, r11028, r0, r241, r11030, r11028), r210, r10980, r5690, r7817, r254, r10978, r5690, r7817), g373(r254, r10979, r5690, r254, r10976, r5690, r7773, r254, r10977, r5690), sum(g3(r10960(x, y, z, w), r10322(x, y, z, w)) for w in range(3) for z in range(3) for y in range(3) for x in range(3)))
r11045 = g6(r11044, sum(g3(r10960(x, y, z, w), r10325(x, y, z, w)) for w in range(3) for z in range(3) for y in range(3) for x in range(3)))
r11046 = g821(286949114593, 68594696337, 324297294033, 248883708049, r170, r10247)
r11047 = g682(286949114593, 68594696337, 324297294033, 248883708049, r170, r10247)
r11048 = g507(r3498, r112, r241, r241, r11046, r11047, r3503, r3575, r114, r241, r241, r11047, r11046, r3502, r8117, r0, r0)
r11049 = g590(r2205, r5870, r9353, r2206, r0, r10990)
r11050 = g182(324297294033, 248883708049)
r11051 = g405(213475393697, 248883708049, r0, r10992)
r11052 = g889(r11049, g252(r195, r10672, r11050), r11022, r5870, r10926, r10991, r5875, r10926, r11051, r10991, r5877, r10926, r242, r5879, r10925, r10926)
r11053 = g562(r11049, g252(r195, r10672, r10995), g269(g287(212653311921, 248883708049, r0), r1308, r10926, g287(212502315937, 248883708049, r0), r10992), r10991, r5877, r10926, r11051, r242, r5879, r10925, r10926)
# Left out here: 46 repetitive lines.

r11100 = g650(231995343137, 341611380929, 288009224449, 248883708049, g253(r11096, r0), r11097, 230667846193, 341611380929, r11099, r170)
# Left out here: 21 repetitive lines.

r11122 = g686(r11121, g787(r195, 231995343137, 341611380929, 288009224449, 248883708049), g1137(r11096, r0, r6946, r11019, r4347), r0, r0, g660(g263(r11097, r0), r7017, r11019, 633341761, 248883708049, r0, r7020, r11019))
r11123 = g290(r11121, g787(r195, 288009224449, 341611380929, 231995343137, 248883708049), r0, g466(g263(r11097, r0), r7017, r11019, r0, g287(248883708049, 230704545921, r0), r242, r11019))
# Left out here: 10 repetitive lines.

r11134 = g1193(r1558, r6946, r10270, r2158, r0, r10913, r7824, r1311, r10754, r7741, r0, r0, r10758, r242, r7765, r805, r1507, r6946, r7765)
# Left out here: 10 repetitive lines.

r11145 = g961(305868570881, 341644935297, 305297097105, 324747133009, g370(237597884833, 324747133009, 238277363953, 341644935297), r105, r10247)
r11146 = g0(324747133009, 239199060033)
r11147 = g310(g85(305297097105, 341644935297, 305868570881, 324747133009), r105, g370(237555942017, 324747133009, 237825427233, 341644935297), r105, r105, g253(r11146, r0))
r11148 = g839(237625147745, 8630829121, 341586215089, 622854257, r495, 237703791249, 341586215089, r170)
r11149 = g839(242746392865, 61182312497, 246664921217, 10099884129, r2088, 237703791249, 246664921217, r170)
r11150 = g1110(324078141841, 622854257, 246664921217, 61182312497, r10782, 633341761, 246664921217, g281(r2088, 237682819393, 246664921217), r105)
r11151 = g0(243738347729, 238983055185)
r11152 = g0(243738347729, 238439892497)
r11153 = g0(238983055185, 243275925281)
r11154 = g408(r3498, g265(g293(r112, g342(r112, r241, r241, r11141, r11144, r3503, r3575, r8118), r8147, g407(r112, r241, r241, r11145, r11147, r3503, r3575, r114, r241, r241, r11147, r11145, r3502, r8117)), g246(r112, g460(r112, r241, r11141, r11148, r3503, r3575, r8118), g248(g306(r112, r241, r11141, r11149, r11150, g300(r3501, r114, g1027(r241, r11141, r11150, r11149))), r3575, r8118)), r10094), r0, r3498, r7705, g251(g509(r112, g572(r59, r59, r11143, r11151), r112, r11151, r0, r114, g252(r59, r10788, g249(r6, r7763, r11151))), r10734, g596(r114, r59, r59, r11152, r11153, r10737), r10738))
r11155 = g263(r11141, r0)
r11156 = g287(238277363953, 243275925281, r0)
r11157 = g257(r11156, r242, r242, r242)
r11158 = g1225(g1138(r254, g336(r3765, r3765, r11155, r7341, r7817, r0, r0, r11144, r0, r11141, r11144, r0, r241, r11141, r11144), r254, r3789, r11155, r242, r7358, r7817, r210, r10877, r11155, r242, r242, r242, r7358), r210, r10878, r11155, r7358, r210, r10879, r10500, r242, r242, r7358, r7817, r210, r10881, r7368, r7358, r7817, g1010(r210, r11157, r242, r7358, r7773, r210, r3789, r11156, r242, r7358, r7773, r254, r10879, r11156, r242, r242, r242, r7358), g624(r254, r10881, r11156, r7358, r254, r10877, r10500, r242, r242, r7358, r7773, r254, r10878, r7368, r7358, r7773))
r11159 = g263(r11142, r0)
r11160 = g257(r11159, r242, r242, r242)
r11161 = g287(243738347729, 237825427233, r0)
r11162 = g257(r11161, r242, r242, r242)
r11163 = g0(341644935297, 341644935297)
r11164 = g267(r7739, r114, 243738347729, 341644935297, r11163, r0)
r11165 = g255(r11163, r0)
r11166 = g3(g433(r10563, r7368, r10537, r10562, r0, r0), g775(r10921, r7824, r10938, r68, 324747133013, 324747133009, 324747133017, 324747133017, r0, r10937, r0, r0, r11164))
r11167 = g287(237825427233, 324747133009, r0)
r11168 = g556(237648216385, 324747133009, r0, r7418, r11165)
r11169 = g665(r11166, g787(r195, 305868570881, 341644935297, 305297097105, 324747133009), r0, r11167, r7433, r11165, r11168, g660(r11167, r7437, r11165, 633341761, 324747133009, r0, r7439, r11165))
r11170 = g508(r11166, r0, g581(238277363953, 324747133009, r0, r7430, r11165, r0), r11167, r7437, r11165, r11168, g1137(r11146, r0, r242, r11165, r4347))
# Left out here: 20 repetitive lines, which define r11184.

r11191 = g7(g4(r10, r9))
# Left out here: 45 repetitive lines.

r11237 = g546(g744(341749793025, 202556571761, 341749793025, 202556571761, r114, 341749793025, 202556571761, 27590131874, r11232, r195, r11233, r11233, r0), r11236, r5226, r8793, r11220, r114, 341653324865, 341749793025, 341749793025, 341749793025, r0)
r11238 = g3(r9155, g995(r11237, r11232, r0, r11236, r5226, r8793, r11229))
# Left out here: 39 repetitive lines, which define r11261, r11262, r11263, r11265, r11266, r11267.

r11278 = g265(g437(r11235, r251, g454(g34(341653324865, 341653324865), r114, g38(341787543185, 341653324865), r11271, r195, r11272, r11272, r0), r260, g920(341653324865, 341653324865, r114, 341653324865, 341897642961, r11273, r195, r11274, r11274, r0), r1180), r435, g428(r11275, r0, r11276, r1558, r11277, r2225))
# Left out here: 22 repetitive lines, which define r11296.

r11301 = g1218(r11237, g1196(r11220, r114, 341653324865, 341961605185, r11297, r0, r1308, r0), g368(r4257, r11282, r0, r0), g368(r10569, r11298, r0, r0), g368(r10569, r11298, r0, r0), r4716, r11300, r0)
# Left out here: 27 repetitive lines.

r11329 = g1265(g45(68624056353, 341965799441), r0, r10571)
r11330 = g515(r11325, g246(r11301, r11326, g501(g142(27590131874, 68624056353, 341967896753), g1103(r0, r11282, r0, r8089, r0), g1043(r11327, r11297, r0), r11328, g249(r11326, r4760, r11300), r11329)), g406(g0(341967896753, 341967896753), g401(r112, r8089, 341967896753, 249168920737, g253(r112, r8090), g45(341967896753, 341965799441)), r8089, r8089, r11282, r8089, r8090, r8090, r8089, r11321, g3(r8090, r8090), r11298), r0)
# Left out here: 44 repetitive lines, which define r11334, r11351.

r11375 = g766(r112, g277(g919(r8088, r17, r12), r112, r35, g742(r8088, r1181, r12)))
# Left out here: 13 repetitive lines, which define r11376, r11385, r11386, r11387.

r11389 = g1228(r3498, r112, g342(r112, r241, r241, r419, r11220, r3503, r3575, r8118), r8147)
# Left out here: 102 repetitive lines, which define r11463, r11464, r11465.

r11492 = g365(g335(r69, r11484, r11484, r69, 342496379681, 41436577873, g247(r69, r11485, r11485, r69), g45(342496379681, 249167872017)), g274(r522, r11487, r524, r11488, r522, 249227641249, 249209815185), g1239(g3(r522, r11483), 342251013153, 249227641249, g3(r522, r11484), 249227641249, 41436577873, r522, r11485, g45(249227641249, 249167872017)), r11489, g735(r114, 249209815185, 249219252353, r112, r11483, 342251013153, 249219252353), g251(g1086(g253(r112, r11484), g0(249219252353, 41436577873), g253(r112, r11485), 249219252353, 249167872017, r11490), g1239(g3(r112, r11483), 342251013153, 249209815185, g3(r112, r11484), 249209815185, 41436577873, r112, r11485, r11491), g434(r11483, r11483, r11423, r11483, r11484, r11484, r11483, g0(342251013153, 41436577873), r11483, r11485, r11485, r11483, g45(342251013153, 249167872017)), g1069(r11484, r11484, r1557, r11484, r11485, r11485, r11484, g45(41436577873, 249167872017), r11485, r11485, r10568)))
r11493 = g330(r11486, g809(g0(342251013157, 342251013157), r286, 342251013157, 342384182961, r289, 342251013157, 342496379681, r522, 342251013157, 249227641249, r114, 342251013157, 249219252353, g427(r112, 342251013157, 249209815185, g3(r112, r11483), r11437, g3(r112, r11484), 342251013157, 41436577873), g1253(r112, r11485, g45(342251013157, 249167872017), r310, r11479, r311, 342384182961, 342496379681), g271(r1200, 342384182961, 249227641249, r1202, 342384182961, 249219252353), g893(r286, 342384182961, 249209815185, g247(r65, r11483, r11483, r65), 342384182961, 342251013153, r65, r11484, r11484, r65, 342384182961, 41436577873), g948(r65, r11485, r11485, r65, g45(342384182961, 249167872017), r324, r11481, r1209, 342496379681, 249227641249), g893(r1211, 342496379681, 249219252353, r289, 342496379681, 249209815185, r69, r11483, r11483, r69, 342251013153, 342496379681)), r11492, r0)
r11494 = g0(342251013157, 12584225)
r11495 = g0(342384182961, 12584225)
r11496 = g0(12584225, 342496379681)
r11497 = g0(12584225, 249227641249)
r11498 = g0(12584225, 249219252353)
r11499 = g0(12584225, 249209815185)
r11500 = g45(12584225, 249167872017)
r11501 = g323(g1203(g309(r6, r11494, r65, r6, r11495), r69, r6, r11496, r112, r6, r11497, g1200(r6, r11498, r6, r11499, g305(r11483, r6, r11460, r11484, r6, r6700, r11485, r6, r11500))), r11486, r56, r0)
r11502 = g260(r7, 98568225, 249227641249, r8, r11497)
r11503 = g260(r7, 98568225, 249219252353, r8, r11498)
r11504 = g323(g351(g260(r7, 342251013157, 98568225, r8, r11494), r65, g260(r7, 98568225, 342384182961, r8, r11495), g247(r69, g260(r7, 98568225, 342496379681, r8, r11496), r112, r11502), g372(g5(r11503), g260(r7, 98568225, 249209815185, r8, r11499), r11483, r0, r11484, r6706, r11485, g472(r7, 98568225, 249167872017, r8, r11500))), r11486, r146, g628(r0, r0, g7(r11483), r11462, r0))
# Left out here: 25 repetitive lines, which define r11505.

r11530 = g1006(r11326, r10571, g255(r11507, r0), r11326, r10571, g255(r11507, r0), r11326, r4760, r11509)
r11531 = g432(r11529, g246(r11510, r11326, g270(g142(27654094946, 68624056353, 342556147825), g1103(r0, r11490, r0, r8089, r0), g1043(r11327, r11506, r0), r11530)), g0(342556147825, 342556147825), g480(r112, r8089, 249209815185, 342556147825, r8089, r8089, r11490), r0)
# Left out here: 22 repetitive lines, which define r11535, r11552.

r11554 = g366(r1521, r11547, r11539, r1522, g608(g142(27660387314, 286261313, 342721822737), r11553, r11536, g287(249219252353, 286261313, r0), r584, r1773, g255(r11538, r0)), g40(342721822737, 342721822737), r0)
# Left out here: 206 repetitive lines, which define r11576, r11585, r11586, r11587, r11662, r11663, r11664, r11710, r11745.

r11761 = g705(r388, r11757, r11749, r389, g1117(g79(27779925218, 246415425, 343685466273), 343685466273, 343685466273, r114, 343685466273, 343609967745, r11760, r0, r0, r11746, r8092, r0, 343343628433, 246415425, r0, r584, r6791, g255(r11748, r0)), r11760, r112, r8092, 343609967745, 249279021633, r8092, r8092, r11694, r0)
# Left out here: 42 repetitive lines, which define r11762, r11786, r11796, r11797.

def lowv(k: Nat, l: Nat) -> Real: return (r3764 if k == 0 else (r8206 if l == 0 else r8405) if k == 1 else (r8532 if l == 0 else r8672 if l == 1 else r8707) if k == 2 else (r8769 if l == 0 else r8834 if l == 1 else r8871 if l == 2 else r8903) if k == 3 else (r8954 if l == 0 else r9004 if l == 1 else r9044 if l == 2 else r9066 if l == 3 else r9101) if k == 4 else (r9133 if l == 0 else r9185 if l == 1 else r9221 if l == 2 else r9246 if l == 3 else r9258 if l == 4 else r9265) if k == 5 else (r9296 if l == 0 else r9343 if l == 1 else r9381 if l == 2 else r9401 if l == 3 else r9410 if l == 4 else r9413 if l == 5 else r9419) if k == 6 else (r9451 if l == 0 else r9502 if l == 1 else r9538 if l == 2 else r9557 if l == 3 else r9568 if l == 4 else r9571 if l == 5 else r9574 if l == 6 else r9578) if k == 7 else (r9609 if l == 0 else r9656 if l == 1 else r9694 if l == 2 else r9712 if l == 3 else r9726 if l == 4 else r9729 if l == 5 else r9732 if l == 6 else r9735 if l == 7 else r9739) if k == 8 else (r9770 if l == 0 else r9814 if l == 1 else r9852 if l == 2 else r9871 if l == 3 else r9883 if l == 4 else r9886 if l == 5 else r9889 if l == 6 else r9892 if l == 7 else r9895 if l == 8 else r9899) if k == 9 else (r9931 if l == 0 else r9983 if l == 1 else r10018 if l == 2 else r10036 if l == 3 else r10046 if l == 4 else r10049 if l == 5 else r10052 if l == 6 else r10055 if l == 7 else r10058 if l == 8 else r10061 if l == 9 else r10064) if k == 10 else (r10116 if l == 0 else r10228 if l == 1 else r10250 if l == 2 else r10268 if l == 3 else r10288 if l == 4 else r10312 if l == 5 else r10329 if l == 6 else r10344 if l == 7 else r10359 if l == 8 else r10371 if l == 9 else r10385 if l == 10 else r10413) if k == 11 else (r10496 if l == 0 else r10593 if l == 1 else r10612 if l == 2 else r10627 if l == 3 else r10640 if l == 4 else r10653 if l == 5 else r10668 if l == 6 else r10678 if l == 7 else r10690 if l == 8 else r10700 if l == 9 else r10709 if l == 10 else r10739 if l == 11 else r10792) if k == 12 else (r10875 if l == 0 else r10966 if l == 1 else r10988 if l == 2 else r11003 if l == 3 else r11016 if l == 4 else r11031 if l == 5 else r11048 if l == 6 else r11058 if l == 7 else r11067 if l == 8 else r11076 if l == 9 else r11085 if l == 10 else r11114 if l == 11 else r11154 if l == 12 else r11183))
# Left out here: 3 repetitive lines, which define lowr, upv, upr.

@table(14, 3, 3, 3, 3)
def pb(k: Nat, x: Nat, y: Nat, z: Nat, w: Nat) -> Real: return (r2835(x, y, z, w) if k == 0 else r4890(x, y, z, w) if k == 1 else r5128(x, y, z, w) if k == 2 else r5357(x, y, z, w) if k == 3 else r5572(x, y, z, w) if k == 4 else r5787(x, y, z, w) if k == 5 else r6003(x, y, z, w) if k == 6 else r6212(x, y, z, w) if k == 7 else r6419(x, y, z, w) if k == 8 else r6630(x, y, z, w) if k == 9 else r6849(x, y, z, w) if k == 10 else r7276(x, y, z, w) if k == 11 else r7686(x, y, z, w) if k == 12 else r8068(x, y, z, w))
@table(14, 3, 3, 3, 3)
def pk(k: Nat, x: Nat, y: Nat, z: Nat, w: Nat) -> Real: return (r2836(x, y, z, w) if k == 0 else r4902(x, y, z, w) if k == 1 else r5140(x, y, z, w) if k == 2 else r5369(x, y, z, w) if k == 3 else r5584(x, y, z, w) if k == 4 else r5799(x, y, z, w) if k == 5 else r6015(x, y, z, w) if k == 6 else r6224(x, y, z, w) if k == 7 else r6431(x, y, z, w) if k == 8 else r6642(x, y, z, w) if k == 9 else r6861(x, y, z, w) if k == 10 else r7294(x, y, z, w) if k == 11 else r7704(x, y, z, w) if k == 12 else r8086(x, y, z, w))

assert ((((((((12 <= size(1) and all(0 < par1(i, 0) and 0 < par1(i, 1) and par1(i, 2) == 0 for i in range(12)))
    and (nmain() == 14))
    and ((0 < r2 and 0 < (r4 - ((r3 * r3) / r2)) and r203 < 0.003 and r221 < 0.003 and (r54 + r57) < 98.05 and (r143 + r147) < 32.05 and (abs(r222) + r223) < 0.05)
    and (r227 < 1.3 and r232 < 0.06)))
    and ((((abs((r2893 - real(1))) + r2902) < 0.0001 and (cv(19) - real(25)) < cv(22) and cv(22) < cv(19) and r2932 < cv(20))
    and (slope(3) < 0.0505))
    and (((abs((r2889 - real(1))) + r2939) < 0.0001 and (cv(19) - real(25)) < cv(25) and cv(25) < cv(19) and r2951 < cv(20))
    and (slope(3) < 0.0505))))
    and (((((abs(r2952) + r2953) < 0.0001)
    and ((abs((r2885 - real(1))) + r2960) < 0.0001 and (cv(19) - real(25)) < cv(28) and cv(28) < cv(19) and r2973 < cv(20)))
    and ((slope(3) < 0.0505)
    and ((abs(r2974) + r2975) < 0.0001)))
    and ((… (the rest is unrolled code or a table)
```

The certificate's arrays, by value or by size: size = [0, 328035, 26571, 1522]; par1: 328036 × 3; par2: 26572 × 6; par3: 1523 × 10; cv: 298; slope = [0.051, 0.05, 0.051, 0.03, 0.051, 0.051, 0.051, 0.051, 0.051, 0.051, 0.051, 0.051]; level: 20; spare: 20; beta: 32 × 12; roff: 1280; rlen: 1280; rdat: 213448 × 3; rflag: 213448; nmain = 14; cells = 34001; kap = [[0.0011147458420183562, 0.5, 2.5], [0.5, 0.8, 2.6666666666666665], [2.5, 2.6666666666666665, 8.0]]; core = 6.9558656395687235.

## Proof

Comments that start with `-->` or `/->` are Lean's own output: what is new in the first goal and its hypotheses before the next tactic, apart from very long entries. In them, … is a subterm that hasn't changed since that goal or hypothesis was last shown.

```lean
/-
Bounds for the fourth triplet Σ⁺ level of four electrons in the field of Si and O nuclei.

* Upper bound: the min-max principle with four explicit trial functions.
* Lower bound: Lehmann's method. The space is split into sectors, by whether each electron is in the
  Si 1s orbital, the O 1s orbital or neither. One-electron levels are counted in prolate spheroidal
  coordinates, which gives a floor for the energy in each sector, off a space of finite dimension.
* The trial functions are sums of correlated Gaussians. Their energies and the norms of their residuals
  in each sector are enclosed by a generated chain of small steps, whose numbers are in numerics.py.
-/
set_option linter.all false
open MeasureTheory
noncomputable section
namespace Q
open Function Finset

abbrev Om := Fin 4 → Space
abbrev Fn := Om → ℝ
abbrev ES := Finset (Fin 4)

def ez : Space := !₂[0, 0, 1]
def zn (n : ℕ) : ℝ := if n = 0 then -0.545 else 0.955
def pn (n : ℕ) : Space := zn n • ez
def cw (i j : Fin 4) : Fn := fun x => ‖x i - x j‖⁻¹
def cn (n : ℕ) (i : Fin 4) : Fn := fun x => ‖x i - pn n‖⁻¹
def cst (c : ℝ) : Fn := fun _ => c

def pts (x : Om) : Fin 4 ⊕ Fin 2 → Space := Sum.elim x fun n => pn n
def sg2 (x : Om) : ℝ := 1 + ∑ i, ∑ j, (‖x i - pts x j‖ ^ 2)⁻¹
def sg (x : Om) : ℝ := √(sg2 x)

lemma one_le_sg2 (x : Om) : 1 ≤ sg2 x := le_add_of_nonneg_right (by positivity)
lemma one_le_sg (x : Om) : 1 ≤ sg x := Real.one_le_sqrt.2 (one_le_sg2 x)
lemma sg_pos (x : Om) : 0 < sg x := one_pos.trans_le (one_le_sg x)

lemma le_sg (x : Om) (i j) : ‖x i - pts x j‖⁻¹ ≤ sg x := by
  apply Real.le_sqrt_of_sq_le
  --> ⊢ ‖x i - pts x j‖⁻¹ ^ 2 ≤ sg2 x
  rw [inv_pow]
  --> ⊢ (‖x i - pts x j‖ ^ 2)⁻¹ ≤ sg2 x
  refine le_add_of_nonneg_of_le zero_le_one ?_
  --> ⊢ (‖x i - pts x j‖ ^ 2)⁻¹ ≤ ∑ i, ∑ j, (‖x i - pts x j‖ ^ 2)⁻¹
  refine le_trans ?_ (single_le_sum (f := fun i => ∑ j, (‖x i - pts x j‖ ^ 2)⁻¹) (fun _ _ => by positivity) (mem_univ i))
  --> ⊢ (‖x i - pts x j‖ ^ 2)⁻¹ ≤ ∑ j, (‖x i - pts x j‖ ^ 2)⁻¹
  exact single_le_sum (f := fun j => (‖x i - pts x j‖ ^ 2)⁻¹) (fun _ _ => by positivity) (mem_univ j)

def gw (S : ES) (ε : ℝ) (x : Om) : ℝ := Real.exp (-ε * ∑ i ∈ S, ‖x i‖ ^ 2)
lemma gw_pos (S ε x) : 0 < gw S ε x := Real.exp_pos _
lemma gw_le {S T : ES} {ε δ : ℝ} (h : T ⊆ S) (h0 : 0 ≤ δ) (h1 : δ ≤ ε) (x) : gw S ε x ≤ gw T δ x := by
  apply Real.exp_le_exp.2
  --> ⊢ -ε * ∑ i ∈ S, ‖x i‖ ^ 2 ≤ -δ * ∑ i ∈ T, ‖x i‖ ^ 2
  have : ∑ i ∈ T, ‖x i‖ ^ 2 ≤ ∑ i ∈ S, ‖x i‖ ^ 2 := sum_le_sum_of_subset_of_nonneg h fun _ _ _ => by positivity
  have : 0 ≤ ∑ i ∈ T, ‖x i‖ ^ 2 := by positivity
  nlinarith

def Dec (S : ES) (p : ℕ) (F : Fn) : Prop :=
  Measurable F ∧ ∃ C ε, 0 ≤ C ∧ 0 < ε ∧ ∀ x, |F x| ≤ C * gw S ε x * sg x ^ p
def Ind (i : Fin 4) (F : Fn) : Prop := ∀ x z, F (update x i z) = F x
def Dep (S : ES) (F : Fn) : Prop := ∀ i ∉ S, Ind i F
def Good (S : ES) (p : ℕ) (F : Fn) : Prop := Dec S p F ∧ Dep S F

variable {S T C : ES} {p q : ℕ} {F G H : Fn} {i j : Fin 4}

lemma Dec.mono (h : Dec S p F) (hT : T ⊆ S) (hp : p ≤ q) : Dec T q F := by
  obtain ⟨m, C, ε, hC, hε, h⟩ := h
  --> m : Measurable F;  C ε : ℝ;  hC : 0 ≤ C;  hε : 0 < ε;  h : ∀ (x : Om), |F x| ≤ C * gw S ε x * sg x ^ p
  refine ⟨m, C, ε, hC, hε, fun x => (h x).trans ?_⟩
  --> x : Om  ⊢ C * gw S ε x * sg x ^ p ≤ C * gw T ε x * sg x ^ q
  have := gw_le hT hε.le le_rfl x
  --> this : gw S ε x ≤ gw T ε x
  have := gw_pos T ε x
  --> this : 0 < gw T ε x
  have := one_le_sg x
  --> this : 1 ≤ sg x
  gcongr

lemma Dec.up (h : Dec S p F) (hp : p ≤ q := by omega) : Dec S q F := h.mono subset_rfl hp

lemma Dec.dom (h : Dec S p F) (m : Measurable G) (hG : ∀ x, |G x| ≤ |F x|) : Dec S p G := by
  obtain ⟨_, C, ε, hC, hε, h⟩ := h
  --> left✝ : Measurable F;  C ε : ℝ;  hC : 0 ≤ C;  hε : 0 < ε
  --> h : ∀ (x : Om), |F x| ≤ C * gw S ε x * sg x ^ p
  exact ⟨m, C, ε, hC, hε, fun x => (hG x).trans (h x)⟩

lemma Dec.abs (h : Dec S p F) : Dec S p fun x => |F x| := h.dom h.1.abs (by simp)

lemma Dec.add (h : Dec S p F) (h' : Dec S p G) : Dec S p (F + G) := by
  obtain ⟨m, C, ε, hC, hε, h⟩ := h
  --> m : Measurable F;  C ε : ℝ;  hC : 0 ≤ C;  hε : 0 < ε;  h : ∀ (x : Om), |F x| ≤ C * gw S ε x * sg x ^ p
  obtain ⟨m', C', ε', hC', hε', h'⟩ := h'
  --> m' : Measurable G;  C' ε' : ℝ;  hC' : 0 ≤ C';  hε' : 0 < ε'
  --> h' : ∀ (x : Om), |G x| ≤ C' * gw S ε' x * sg x ^ p
  refine ⟨m.add m', C + C', min ε ε', by positivity, by positivity, fun x => (abs_add_le _ _).trans ?_⟩
  --> x : Om  ⊢ |F x| + |G x| ≤ (C + C') * gw S (min ε ε') x * sg x ^ p
  have := gw_le (S := S) subset_rfl (lt_min hε hε').le (min_le_left _ _) x
  --> this : gw S ε x ≤ gw S (min ε ε') x
  have := gw_le (S := S) subset_rfl (lt_min hε hε').le (min_le_right _ _) x
  --> this : gw S ε' x ≤ gw S (min ε ε') x
  have := sg_pos x
  --> this : 0 < sg x
  rw [add_mul, add_mul]
  --> ⊢ |F x| + |G x| ≤ C * gw S (min ε ε') x * sg x ^ p + C' * gw S (min ε ε') x * sg x ^ p
  refine add_le_add ((h x).trans ?_) ((h' x).trans ?_) <;> gcongr

lemma Dec.mul (h : Dec S p F) (h' : Dec T q G) : Dec (S ∪ T) (p + q) (F * G) := by
  obtain ⟨m, C, ε, hC, hε, h⟩ := h
  --> m : Measurable F;  C ε : ℝ;  hC : 0 ≤ C;  hε : 0 < ε;  h : ∀ (x : Om), |F x| ≤ C * gw S ε x * sg x ^ p
  obtain ⟨m', C', ε', hC', hε', h'⟩ := h'
  --> m' : Measurable G;  C' ε' : ℝ;  hC' : 0 ≤ C';  hε' : 0 < ε'
  --> h' : ∀ (x : Om), |G x| ≤ C' * gw T ε' x * sg x ^ q
  refine ⟨m.mul m', C * C', min ε ε', by positivity, by positivity, fun x => ?_⟩
  --> x : Om  ⊢ |(F * G) x| ≤ C * C' * gw (S ∪ T) (min ε ε') x * sg x ^ (p + q)
  have h1 : gw S ε x * gw T ε' x ≤ gw (S ∪ T) (min ε ε') x := by
    refine (mul_le_mul (gw_le subset_rfl (lt_min hε hε').le (min_le_left _ _) x)
      (gw_le subset_rfl (lt_min hε hε').le (min_le_right _ _) x) (gw_pos _ _ _).le (gw_pos _ _ _).le).trans ?_
    --> ⊢ gw S (min ε ε') x * gw T (min ε ε') x ≤ gw (S ∪ T) (min ε ε') x
    simp only [gw, ← Real.exp_add, Real.exp_le_exp, ← mul_add, ← sum_union_inter (s₁ := S) (s₂ := T)]
    --> ⊢ -min ε ε' * (∑ i ∈ S ∪ T, ‖x i‖ ^ 2 + ∑ i ∈ S ∩ T, ‖x i‖ ^ 2) ≤ -min ε ε' * ∑ i ∈ S ∪ T, ‖x i‖ ^ 2
    have : 0 ≤ min ε ε' * ∑ i ∈ S ∩ T, ‖x i‖ ^ 2 := by positivity
    linarith
  have := sg_pos x
  --> this : 0 < sg x
  rw [Pi.mul_apply, abs_mul]
  --> ⊢ |F x| * |G x| ≤ C * C' * gw (S ∪ T) (min ε ε') x * sg x ^ (p + q)
  calc _ ≤ _ := mul_le_mul (h x) (h' x) (abs_nonneg _) ((abs_nonneg _).trans (h x))
    _ = C * C' * (gw S ε x * gw T ε' x) * sg x ^ (p + q) := by ring
    _ ≤ _ := by gcongr

lemma dec_cst (c : ℝ) : Dec ∅ 0 (cst c) :=
  ⟨measurable_const, |c|, 1, abs_nonneg _, one_pos, by simp [cst, gw]⟩
lemma dec_zero : Dec S p 0 := ⟨measurable_const, 0, 1, le_rfl, one_pos, by simp⟩
lemma Dec.smul (h : Dec S p F) (c : ℝ) : Dec S p (c • F) := ((dec_cst c).mul h).mono (by simp) (by simp)
lemma Dec.neg (h : Dec S p F) : Dec S p (-F) := by simpa using h.smul (-1)
lemma Dec.sub (h : Dec S p F) (h' : Dec S p G) : Dec S p (F - G) := by
  rw [sub_eq_add_neg]; /-> ⊢ Dec S p (F + -G) -/ exact h.add h'.neg
lemma Dec.sum {ι} (s : Finset ι) {F : ι → Fn} (h : ∀ a ∈ s, Dec S p (F a)) : Dec S p (∑ a ∈ s, F a) :=
  sum_induction _ _ (fun _ _ => Dec.add) dec_zero h
lemma Dec.mul2 (h : Dec S 1 F) (h' : Dec S 1 G) : Dec S 2 (F * G) := by simpa using h.mul h'

lemma Dep.mono (h : Dep S F) (hT : S ⊆ T) : Dep T F := fun i hi => h i fun h => hi (hT h)
lemma Dep.op (h : Dep S F) (h' : Dep S G) (f : ℝ → ℝ → ℝ) : Dep S fun x => f (F x) (G x) :=
  fun i hi x z => by simp only [h i hi x z, h' i hi x z]
lemma Dep.eq (h : Dep S F) {x y : Om} (e : ∀ i ∈ S, x i = y i) : F x = F y := by
  have (T : ES) : F (T.piecewise x y) = F y := by
    induction T using Finset.induction with
    --> ⊢ F (∅.piecewise x y) = F y
    | empty => simp
    | insert i T hi ih =>
      --> i : Fin 4;  T : Finset (Fin 4);  hi : i ∉ T;  ih : F (T.piecewise x y) = F y
      --> ⊢ F ((insert i T).piecewise x y) = F y
      rw [piecewise_insert, ← ih]
      --> ⊢ F (update (T.piecewise x y) i (x i)) = F (T.piecewise x y)
      by_cases hS : i ∈ S
      --> hS : i ∈ S
      · rw [update_eq_self_iff.2 (by simp [hi, e i hS])]
      --> hS : i ∉ S
      · exact h i hS _ _
  simpa using this univ

lemma Good.up (h : Good S p F) (hp : p ≤ q := by omega) : Good S q F := ⟨h.1.up hp, h.2⟩
lemma Good.cast (h : Good S p F) (e : S = T) (hp : p ≤ q := by omega) : Good T q F := e ▸ h.up hp
lemma Good.add (h : Good S p F) (h' : Good S p G) : Good S p (F + G) := ⟨h.1.add h'.1, h.2.op h'.2 (· + ·)⟩
lemma Good.sub (h : Good S p F) (h' : Good S p G) : Good S p (F - G) := ⟨h.1.sub h'.1, h.2.op h'.2 (· - ·)⟩
lemma Good.mul (h : Good S p F) (h' : Good T q G) : Good (S ∪ T) (p + q) (F * G) :=
  ⟨h.1.mul h'.1, (h.2.mono subset_union_left).op (h'.2.mono subset_union_right) (· * ·)⟩
lemma Good.smul (h : Good S p F) (c : ℝ) : Good S p (c • F) := ⟨h.1.smul c, h.2.op h.2 fun a _ => c * a⟩
lemma Good.neg (h : Good S p F) : Good S p (-F) := by simpa using h.smul (-1)
lemma good_zero : Good S p 0 := ⟨dec_zero, fun _ _ _ _ => rfl⟩
lemma good_cst (c : ℝ) : Good ∅ 0 (cst c) := ⟨dec_cst c, fun _ _ _ _ => rfl⟩
lemma Good.sum {ι} (s : Finset ι) {F : ι → Fn} (h : ∀ a ∈ s, Good S p (F a)) : Good S p (∑ a ∈ s, F a) :=
  sum_induction _ _ (fun _ _ => Good.add) good_zero h

lemma dec_cw (i j) : Dec ∅ 1 (cw i j) :=
  ⟨by unfold cw; fun_prop, 1, 1, zero_le_one, one_pos, fun x => by simpa [gw, cw, pts] using le_sg x i (.inl j)⟩
lemma dec_cn (n i) : Dec ∅ 1 (cn n i) := by
  refine ⟨by unfold cn; fun_prop, 1, 1, zero_le_one, one_pos, fun x => ?_⟩
  --> x : Om  ⊢ |cn n i x| ≤ 1 * gw ∅ 1 x * sg x ^ 1
  by_cases h : n = 0
  --> h : n = 0
  · simpa [gw, cn, pts, h] using le_sg x i (.inr 0)
  --> h : ¬n = 0
  · simpa [gw, cn, pts, h, pn, zn] using le_sg x i (.inr 1)
lemma Good.cw (h : Good S p F) (hi : i ∈ S) (hj : j ∈ S) : Good S (p + 1) (cw i j * F) :=
  ⟨((dec_cw i j).mul h.1).mono (by simp) (by omega), fun k hk x z => by
    --> ⊢ (Q.cw i j * F) (update x k z) = (Q.cw i j * F) x
    simp [Q.cw, h.2 k hk x z, ne_of_mem_of_not_mem hi hk, ne_of_mem_of_not_mem hj hk]⟩
lemma Good.cn (h : Good S p F) (n) (hi : i ∈ S) : Good S (p + 1) (cn n i * F) :=
  ⟨((dec_cn n i).mul h.1).mono (by simp) (by omega), fun k hk x z => by
    --> ⊢ (Q.cn n i * F) (update x k z) = (Q.cn n i * F) x
    simp [Q.cn, h.2 k hk x z, ne_of_mem_of_not_mem hi hk]⟩

lemma integrable_gauss {ε : ℝ} (h : 0 < ε) : Integrable fun z : Space => Real.exp (-ε * ‖z‖ ^ 2) := by
  apply Integrable.of_integral_ne_zero
  rw [GaussianFourier.integral_rexp_neg_mul_sq_norm h]; positivity

lemma integrable_sing : Integrable fun z : Space => Real.exp (-‖z‖ ^ 2) * (‖z‖ ^ 2)⁻¹ := by
  rw [integrable_fun_norm_addHaar volume (f := fun r : ℝ => Real.exp (-r ^ 2) * (r ^ 2)⁻¹)]
  --> ⊢ IntegrableOn (fun y => y ^ (Module.finrank ℝ Space - 1) • (Real.exp (-y ^ 2) * (y ^ 2)⁻¹)) (Set.Ioi 0) volume
  refine (integrable_exp_neg_mul_sq one_pos).integrableOn.congr_fun (fun r (hr : 0 < r) => ?_) measurableSet_Ioi
  --> r : ℝ;  hr : 0 < r
  --> ⊢ (fun x => Real.exp (-1 * x ^ 2)) r = r ^ (Module.finrank ℝ Space - 1) • (Real.exp (-r ^ 2) * (r ^ 2)⁻¹)
  simp; /-> ⊢ Real.exp (-r ^ 2) = r ^ 2 * (Real.exp (-r ^ 2) * (r ^ 2)⁻¹) -/ field_simp

lemma sing_le {e t : ℝ} (h0 : 0 ≤ e) (h1 : e ≤ 1) (ht : 0 ≤ t) : e * t⁻¹ ≤ e + Real.exp (-t) * t⁻¹ := by
  rcases ht.eq_or_lt with rfl | ht
  --> ht : 0 ≤ 0  ⊢ e * 0⁻¹ ≤ e + Real.exp (-0) * 0⁻¹
  · simpa
  --> ht : 0 < t
  have := Real.add_one_le_exp (-t)
  --> this : -t + 1 ≤ Real.exp (-t)
  have := Real.exp_pos (-t)
  --> this : 0 < Real.exp (-t)
  field_simp
  --> ⊢ e ≤ e * t + Real.exp (-t)
  nlinarith

lemma Dec.fiber (h : Dec S p F) (hi : i ∈ S) (hp : p ≤ 2) : ∃ C ε, 0 ≤ C ∧ 0 < ε ∧ ∀ x,
    Integrable (fun z => F (update x i z)) ∧ |∫ z, F (update x i z)| ≤ C * gw (S.erase i) ε x * sg x ^ p := by
  obtain ⟨m, C, ε, hC, hε, h⟩ := h
  --> m : Measurable F;  C ε : ℝ;  hC : 0 ≤ C;  hε : 0 < ε;  h : ∀ (x : Om), |F x| ≤ C * gw S ε x * sg x ^ p
  set e : Space → ℝ := fun z => Real.exp (-ε * ‖z‖ ^ 2)
  set s : Space → ℝ := fun z => Real.exp (-‖z‖ ^ 2) * (‖z‖ ^ 2)⁻¹
  have ie : Integrable e := integrable_gauss hε
  have is (a : Space) : Integrable fun z => s (z - a) := integrable_sing.comp_sub_right a
  have e0 : 0 ≤ ∫ z, e z := integral_nonneg fun z => by positivity
  have s0 : 0 ≤ ∫ z, s z := integral_nonneg fun z => by positivity
  refine ⟨C * ((∫ z, e z) + 24 * (6 * ((∫ z, e z) + ∫ z, s z))), ε, by positivity, hε, fun x => ?_⟩
  --> x : Fin 4 → Space
  --> ⊢ … ∧ |∫ (z : Space), F (update x i z)| ≤ C * ((∫ (z : Space), e z) + 24 * (6 * ((∫ (z : Space), e z) + ∫ (z : Space), s z))) * gw (erase S i) ε x * sg x ^ p
  have i1 : Integrable fun z => ∑ j, (e z + s (z - pts x j)) := integrable_finset_sum _ fun j _ => ie.add (is _)
  have i2 := (ie.add (i1.const_mul 24)).const_mul (C * gw (S.erase i) ε x * sg x ^ p)
  --> i2 : Integrable (fun x_1 => C * gw (erase S i) ε x * sg x ^ p * (e + fun x_2 => 24 * ∑ j, (e x_2 + s (x_2 - pts x j))) x_1) volume
  have key (z) : ‖F (update x i z)‖ ≤ C * gw (S.erase i) ε x * sg x ^ p * (e z + 24 * ∑ j, (e z + s (z - pts x j))) := by
    set U := ∑ j, (‖z - pts x j‖ ^ 2)⁻¹
    have U0 : 0 ≤ U := by positivity
    have hU (j) : (‖z - pts x j‖ ^ 2)⁻¹ ≤ U :=
      single_le_sum (f := fun j => (‖z - pts x j‖ ^ 2)⁻¹) (fun _ _ => by positivity) (mem_univ j)
    have h1 (a b) : (‖update x i z a - pts (update x i z) b‖ ^ 2)⁻¹ ≤ (‖x a - pts x b‖ ^ 2)⁻¹ + U := by
      have n : 0 ≤ (‖x a - pts x b‖ ^ 2)⁻¹ := by positivity
      have : pts (update x i z) = update (pts x) (.inl i) z := Sum.elim_update_left _ _ _ _
      rw [this]
      --> ⊢ (‖update x i z a - update (pts x) (Sum.inl i) z b‖ ^ 2)⁻¹ ≤ (‖x a - pts x b‖ ^ 2)⁻¹ + U
      by_cases ha : a = i <;> by_cases hb : b = .inl i
      --> ha : a = i;  hb : b = Sum.inl i
      · simpa [ha, hb, pts] using U0
      --> ha : a = i;  hb : ¬b = Sum.inl i
      · rw [update_of_ne hb]; subst ha; rw [update_self]; /-> hi : a ∈ S;  i2 : Integrable (fun x_1 => C * gw (erase S a) ε x * sg x ^ p * …) volume;  this : pts (update x a z) = update (pts x) (Sum.inl a) z;  hb : ¬b = Sum.inl a  ⊢ (‖z - pts x b‖ ^ 2)⁻¹ ≤ (‖x a - pts x b‖ ^ 2)⁻¹ + U -/ linarith [hU b]
      --> ha : ¬a = i;  hb : b = Sum.inl i
      · rw [update_of_ne ha]; subst hb; rw [update_self, norm_sub_rev]; /-> n : 0 ≤ (‖x a - pts x (Sum.inl i)‖ ^ 2)⁻¹  ⊢ (‖z - x a‖ ^ 2)⁻¹ ≤ (‖x a - pts x (Sum.inl i)‖ ^ 2)⁻¹ + U -/ exact (hU (.inl a)).trans (by linarith)
      --> ha : ¬a = i;  hb : ¬b = Sum.inl i
      · rw [update_of_ne ha, update_of_ne hb]; /-> ⊢ (‖x a - pts x b‖ ^ 2)⁻¹ ≤ (‖x a - pts x b‖ ^ 2)⁻¹ + U -/ linarith
    have h2 : sg2 (update x i z) ≤ sg2 x + 24 * U := by
      have := sum_le_sum fun a (_ : a ∈ univ) => sum_le_sum fun b (_ : b ∈ univ) => h1 a b
      --> this : ∑ i_1, ∑ i_2, (‖update x i z i_1 - pts (update x i z) i_2‖ ^ 2)⁻¹ ≤ ∑ i, ∑ i_1, ((‖x i - pts x i_1‖ ^ 2)⁻¹ + U)
      simp only [sum_add_distrib, sum_const, card_univ, Fintype.card_sum, Fintype.card_fin, nsmul_eq_mul] at this
      --> this : … ≤ ∑ x_1, ∑ x_2, (‖x x_1 - pts x x_2‖ ^ 2)⁻¹ + ↑4 * (↑(4 + 2) * U)
      unfold sg2; push_cast at this; /-> this : … ≤ … + 4 * (6 * U)  ⊢ 1 + ∑ i_1, ∑ j, (‖update x i z i_1 - pts (update x i z) j‖ ^ 2)⁻¹ ≤ 1 + ∑ i, ∑ j, (‖x i - pts x j‖ ^ 2)⁻¹ + 24 * U -/ linarith
    have h3 : sg (update x i z) ≤ sg x * √(1 + 24 * U) := by
      rw [sg, sg, ← Real.sqrt_mul' _ (by positivity)]
      --> ⊢ √(sg2 (update x i z)) ≤ √(sg2 x * (1 + 24 * U))
      exact Real.sqrt_le_sqrt (by nlinarith [one_le_sg2 x])
    have := sg_pos x
    --> this : 0 < sg x
    have h4 : sg (update x i z) ^ p ≤ sg x ^ p * (1 + 24 * U) := by
      refine (pow_le_pow_left₀ (sg_pos _).le h3 p).trans ?_
      --> ⊢ (sg x * √(1 + 24 * U)) ^ p ≤ sg x ^ p * (1 + 24 * U)
      rw [mul_pow]; gcongr
      --> ⊢ √(1 + 24 * U) ^ p ≤ 1 + 24 * U
      exact (pow_le_pow_right₀ (Real.one_le_sqrt.2 (by linarith)) hp).trans (Real.sq_sqrt (by positivity)).le
    have h5 : gw S ε (update x i z) = gw (S.erase i) ε x * e z := by
      simp only [gw, e, ← Real.exp_add, ← mul_add]
      --> ⊢ Real.exp (-ε * ∑ i_1 ∈ S, ‖update x i z i_1‖ ^ 2) = Real.exp (-ε * (∑ i ∈ erase S i, ‖x i‖ ^ 2 + ‖z‖ ^ 2))
      rw [← sum_erase_add _ _ hi, update_self, sum_congr rfl fun a ha => by rw [update_of_ne (ne_of_mem_erase ha)]]
    have h6 : e z * U ≤ ∑ j, (e z + s (z - pts x j)) := by
      rw [mul_sum]
      --> ⊢ ∑ i, e z * (‖z - pts x i‖ ^ 2)⁻¹ ≤ ∑ j, (e z + s (z - pts x j))
      exact sum_le_sum fun j _ => sing_le (by positivity) (Real.exp_le_one_iff.2 (by nlinarith [sq_nonneg ‖z‖])) (by positivity)
    have := gw_pos (S.erase i) ε x
    --> this : 0 < gw (erase S i) ε x
    calc _ ≤ _ := h _
      _ ≤ C * (gw (S.erase i) ε x * e z) * (sg x ^ p * (1 + 24 * U)) := by rw [h5]; /-> ⊢ C * (gw (erase S i) ε x * e z) * sg (update x i z) ^ p ≤ … -/ gcongr
      _ = C * gw (S.erase i) ε x * sg x ^ p * (e z + 24 * (e z * U)) := by ring
      _ ≤ _ := by gcongr
  refine ⟨i2.mono' (m.comp (measurable_update x)).aestronglyMeasurable (.of_forall key), ?_⟩
  --> ⊢ |∫ (z : Space), F (update x i z)| ≤ C * ((∫ (z : Space), e z) + 24 * (6 * ((∫ (z : Space), e z) + ∫ (z : Space), s z))) * gw (erase S i) ε x * sg x ^ p
  refine (norm_integral_le_of_norm_le i2 (.of_forall key)).trans (le_of_eq ?_)
  --> ⊢ ∫ (x_1 : Space), C * gw (erase S i) ε x * sg x ^ p * (e + fun x_2 => 24 * ∑ j, (e x_2 + s (x_2 - pts x j))) x_1 = …
  simp only [Pi.add_apply]
  --> ⊢ ∫ (x_1 : Space), C * gw (erase S i) ε x * sg x ^ p * (e x_1 + 24 * ∑ j, (e x_1 + s (x_1 - pts x j))) = …
  rw [integral_const_mul, integral_add ie (i1.const_mul 24), integral_const_mul,
    integral_finset_sum (f := fun j z => e z + s (z - pts x j)) _ fun j _ => ie.add (is _)]
  --> ⊢ C * gw (erase S i) ε x * sg x ^ p * ((∫ (a : Space), e a) + 24 * ∑ i, ∫ (a : Space), e a + s (a - pts x i)) = …
  simp only [integral_add ie (is _), integral_sub_right_eq_self s, sum_const, card_univ, Fintype.card_sum, Fintype.card_fin, nsmul_eq_mul]
  --> ⊢ C * gw (erase S i) ε x * sg x ^ p * ((∫ (a : Space), e a) + 24 * (↑(4 + 2) * ((∫ (a : Space), e a) + ∫ (x : Space), s x ∂volume))) = C * ((∫ (a : Space), e a) + 24 * (6 * ((∫ (a : Space), e a) + ∫ (x : Space), s x))) * gw (erase S i) ε x * sg x ^ p
  push_cast; /-> ⊢ C * gw (erase S i) ε x * sg x ^ p * ((∫ (a : Space), e a) + 24 * (6 * …)) = … -/ ring

def I (i : Fin 4) (F : Fn) : Fn := fun x => ∫ z, F (update x i z)

lemma Dec.int (h : Dec S p F) (hi : i ∈ S) (x) (hp : p ≤ 2 := by omega) : Integrable fun z => F (update x i z) := by
  obtain ⟨_, _, _, _, h⟩ := h.fiber hi hp
  --> w✝¹ w✝ : ℝ;  left✝¹ : 0 ≤ w✝¹;  left✝ : 0 < w✝
  --> h : ∀ (x : Fin 4 → Space), Integrable (fun z => F (update x i z)) volume ∧ |∫ (z : Space), F (update x i z)| ≤ w✝¹ * gw (erase S i) w✝ x * sg x ^ p
  exact (h x).1

lemma Dec.I (h : Dec S p F) (hi : i ∈ S) (hp : p ≤ 2 := by omega) : Dec (S.erase i) p (I i F) := by
  obtain ⟨C, ε, a, b, h'⟩ := h.fiber hi hp
  --> C ε : ℝ;  a : 0 ≤ C;  b : 0 < ε
  --> h' : ∀ (x : Fin 4 → Space), Integrable (fun z => F (update x i z)) volume ∧ |∫ (z : Space), F (update x i z)| ≤ C * gw (erase S i) ε x * sg x ^ p
  exact ⟨(h.1.comp measurable_update').stronglyMeasurable.integral_prod_right'.measurable, C, ε, a, b, fun x => (h' x).2⟩

lemma ind_I (i F) : Ind i (I i F) := fun x z => by simp [I]
lemma Ind.I (h : Ind j F) (i) : Ind j (I i F) := by
  by_cases e : j = i
  --> e : j = i
  · exact e ▸ ind_I _ _
  --> e : ¬j = i
  · intro x z; /-> x : Fin 4 → Space;  z : Space  ⊢ Q.I i F (update x j z) = Q.I i F x -/ simp only [Q.I, update_comm e, h _ z]

lemma Good.I (h : Good S p F) (hi : i ∈ S) (hp : p ≤ 2 := by omega) : Good (S.erase i) p (I i F) := by
  refine ⟨h.1.I hi hp, fun j hj => ?_⟩
  --> j : Fin 4;  hj : j ∉ erase S i  ⊢ Ind j (Q.I i F)
  by_cases e : j = i
  --> e : j = i
  · exact e ▸ ind_I _ _
  --> e : ¬j = i
  · exact (h.2 j (by simpa [e] using hj)).I i

lemma I_add (h : Dec S 2 F) (h' : Dec S 2 G) (hi : i ∈ S) : I i (F + G) = I i F + I i G :=
  funext fun x => integral_add (h.int hi x) (h'.int hi x)
lemma I_mul (h : Ind i G) (F) : I i (G * F) = G * I i F := by
  funext x; /-> x : Om  ⊢ I i (G * F) x = (G * I i F) x -/ simp [I, h x, integral_const_mul]
lemma I_smul (c : ℝ) (F) : I i (c • F) = c • I i F := I_mul (G := cst c) (fun _ _ => rfl) F

lemma I_comm (h : Dec S 2 F) (hi : i ∈ S) (hj : j ∈ S) : I i (I j F) = I j (I i F) := by
  by_cases e : i = j
  --> e : i = j
  · rw [e]
  --> e : ¬i = j
  funext x
  --> x : Om  ⊢ I i (I j F) x = I j (I i F) x
  simp only [I, ← update_comm e]
  --> ⊢ ∫ (z : Space) (z_1 : Space), F (update (update x i z) j z_1) = ∫ (z : Space) (z_1 : Space), F (update (update x i z_1) j z)
  apply integral_integral_swap
  --> ⊢ Integrable (uncurry fun x_1 y => F (update (update x i x_1) j y)) (volume.prod volume)
  have m : Measurable fun q : Space × Space => F (update (update x i q.1) j q.2) := h.1.comp (by fun_prop)
  exact (integrable_prod_iff m.aestronglyMeasurable).2
    ⟨.of_forall fun z => h.int hj (update x i z), (h.abs.I hj).int (mem_erase.2 ⟨e, hi⟩) x⟩

def II (C : ES) (F : Fn) : Fn := C.toList.foldr I F

lemma dec_foldr (h : Dec S p F) (hp : p ≤ 2) (l : List (Fin 4)) (hn : l.Nodup) (hl : ∀ i ∈ l, i ∈ S) :
    Dec (S \ l.toFinset) p (l.foldr I F) := by
  induction l with
  --> hn : [].Nodup;  hl : ∀ i ∈ [], i ∈ S  ⊢ Dec (S \ [].toFinset) p (List.foldr I F [])
  | nil => simpa
  | cons i l ih =>
    --> i : Fin 4;  ih : l.Nodup → (∀ i ∈ l, i ∈ S) → Dec (S \ l.toFinset) p (List.foldr I F l)
    --> hn : (i :: l).Nodup;  hl : ∀ i_1 ∈ i :: l, i_1 ∈ S
    --> ⊢ Dec (S \ (i :: l).toFinset) p (List.foldr I F (i :: l))
    simp only [List.nodup_cons, List.forall_mem_cons] at hn hl
    --> hn : i ∉ l ∧ l.Nodup;  hl : i ∈ S ∧ ∀ x ∈ l, x ∈ S
    simpa [sdiff_insert] using (ih hn.2 hl.2).I (i := i) (by simp [hn.1, hl.1]) hp

lemma foldr_perm (h : Dec S 2 F) {l l' : List (Fin 4)} (e : l.Perm l') (hn : l.Nodup) (hl : ∀ i ∈ l, i ∈ S) :
    l.foldr I F = l'.foldr I F := by
  induction e with
  --> hn : [].Nodup;  hl : ∀ i ∈ [], i ∈ S  ⊢ List.foldr I F [] = List.foldr I F []
  | nil => rfl
  | cons i _ ih =>
    --> i : Fin 4;  a✝ : l₁✝.Perm l₂✝
    --> ih : l₁✝.Nodup → (∀ i ∈ l₁✝, i ∈ S) → List.foldr I F l₁✝ = List.foldr I F l₂✝;  hn : (i :: l₁✝).Nodup
    --> hl : ∀ i_1 ∈ i :: l₁✝, i_1 ∈ S  ⊢ List.foldr I F (i :: l₁✝) = List.foldr I F (i :: l₂✝)
    simp only [List.nodup_cons, List.forall_mem_cons] at hn hl
    --> hn : i ∉ l₁✝ ∧ l₁✝.Nodup;  hl : i ∈ S ∧ ∀ x ∈ l₁✝, x ∈ S
    simp [ih hn.2 hl.2]
  | swap i j l =>
    --> i j : Fin 4;  hn : (j :: i :: l).Nodup;  hl : ∀ i_1 ∈ j :: i :: l, i_1 ∈ S
    --> ⊢ List.foldr I F (j :: i :: l) = List.foldr I F (i :: j :: l)
    simp only [List.nodup_cons, List.forall_mem_cons] at hn hl
    --> hn : j ∉ i :: l ∧ i ∉ l ∧ l.Nodup;  hl : j ∈ S ∧ i ∈ S ∧ ∀ x ∈ l, x ∈ S
    exact I_comm (dec_foldr h le_rfl l hn.2.2 hl.2.2) (by simp_all) (by simp_all)
  --> e : l₁✝.Perm l₂✝;  a✝ : l₂✝.Perm l₃✝
  --> a : l₁✝.Nodup → (∀ i ∈ l₁✝, i ∈ S) → List.foldr I F l₁✝ = List.foldr I F l₂✝
  --> b : l₂✝.Nodup → (∀ i ∈ l₂✝, i ∈ S) → List.foldr I F l₂✝ = List.foldr I F l₃✝;  hn : l₁✝.Nodup
  --> hl : ∀ i ∈ l₁✝, i ∈ S  ⊢ List.foldr I F l₁✝ = List.foldr I F l₃✝
  | trans e _ a b => exact (a hn hl).trans (b (e.nodup hn) fun i hi => hl i (e.mem_iff.2 hi))

@[simp] lemma II_empty : II ∅ F = F := by simp [II]
@[simp] lemma II_single : II {i} F = I i F := by simp [II]
lemma II_insert (h : Dec (insert i C) 2 F) (hi : i ∉ C) : II (insert i C) F = I i (II C F) :=
  foldr_perm h (toList_insert hi) (nodup_toList _) fun _ => mem_toList.1
lemma Dec.II (h : Dec S p F) (hC : C ⊆ S) (hp : p ≤ 2 := by omega) : Dec (S \ C) p (II C F) := by
  have := dec_foldr h hp C.toList (nodup_toList _) fun _ h => hC (mem_toList.1 h)
  --> this : Dec (S \ (toList C).toFinset) p (List.foldr Q.I F (toList C))
  rwa [toList_toFinset] at this
lemma Good.II (h : Good S p F) (hC : C ⊆ S) (hp : p ≤ 2 := by omega) : Good (S \ C) p (II C F) := by
  induction C using Finset.induction with
  --> hC : ∅ ⊆ S  ⊢ Good (S \ ∅) p (Q.II ∅ F)
  | empty => simpa
  | insert i C hi ih =>
    --> i : Fin 4;  C : Finset (Fin 4);  hi : i ∉ C;  ih : C ⊆ S → Good (S \ C) p (Q.II C F)
    --> hC : insert i C ⊆ S  ⊢ Good (S \ insert i C) p (Q.II (insert i C) F)
    rw [II_insert (h.1.mono hC hp) hi, sdiff_insert]
    --> ⊢ Good ((S \ C).erase i) p (Q.I i (Q.II C F))
    rw [insert_subset_iff] at hC
    --> hC : i ∈ S ∧ C ⊆ S
    exact (ih hC.2).I (by simp [hi, hC.1]) hp

lemma II_mul (h : ∀ i ∈ C, Ind i G) (F) : II C (G * F) = G * II C F := by
  simp only [← mem_toList] at h
  --> h : ∀ i ∈ toList C, Ind i G
  unfold II; generalize C.toList = l at h
  --> l : List (Fin 4);  h : ∀ i ∈ l, Ind i G  ⊢ List.foldr I (G * F) l = G * List.foldr I F l
  induction l with
  --> h : ∀ i ∈ [], Ind i G  ⊢ List.foldr I (G * F) [] = G * List.foldr I F []
  | nil => rfl
  --> i : Fin 4;  ih : (∀ i ∈ l, Ind i G) → List.foldr I (G * F) l = G * List.foldr I F l
  --> h : ∀ i_1 ∈ i :: l, Ind i_1 G  ⊢ List.foldr I (G * F) (i :: l) = G * List.foldr I F (i :: l)
  | cons i l ih => rw [List.forall_mem_cons] at h; /-> h : Ind i G ∧ ∀ x ∈ l, Ind x G -/ simp [ih h.2, I_mul h.1]
lemma Dep.II_mul (h : Dep S G) (d : Disjoint C S) (F) : II C (G * F) = G * II C F :=
  Q.II_mul (fun i hi => h i (disjoint_left.1 d hi)) F
lemma II_smul (c : ℝ) (F) : II C (c • F) = c • II C F := II_mul (G := cst c) (fun _ _ _ _ => rfl) F
@[simp] lemma II_zero : II C 0 = 0 := by simpa using II_smul (C := C) 0 0
lemma II_neg : II C (-F) = -II C F := by simpa using II_smul (C := C) (-1) F
lemma II_nonneg (h : ∀ x, 0 ≤ F x) (x) : 0 ≤ II C F x := by
  unfold II; generalize C.toList = l
  --> l : List (Fin 4)  ⊢ 0 ≤ List.foldr I F l x
  induction l generalizing x with
  --> ⊢ 0 ≤ List.foldr I F [] x
  | nil => exact h x
  --> i : Fin 4;  ih : ∀ (x : Om), 0 ≤ List.foldr I F l x  ⊢ 0 ≤ List.foldr I F (i :: l) x
  | cons i l ih => exact integral_nonneg fun _ => ih _
lemma II_add (h : Dec C 2 F) (h' : Dec C 2 G) : II C (F + G) = II C F + II C G := by
  induction C using Finset.induction with
  --> h : Dec ∅ 2 F;  h' : Dec ∅ 2 G  ⊢ II ∅ (F + G) = II ∅ F + II ∅ G
  | empty => simp
  | insert i C hi ih =>
    --> i : Fin 4;  C : Finset (Fin 4);  hi : i ∉ C
    --> ih : Dec C 2 F → Dec C 2 G → II C (F + G) = II C F + II C G;  h : Dec (insert i C) 2 F
    --> h' : Dec (insert i C) 2 G  ⊢ II (insert i C) (F + G) = II (insert i C) F + II (insert i C) G
    have s := subset_insert i C
    --> s : C ⊆ insert i C
    rw [II_insert h hi, II_insert h' hi, II_insert (h.add h') hi, ih (h.mono s le_rfl) (h'.mono s le_rfl),
      I_add (h.II s) (h'.II s) (by simp [hi])]
lemma II_sub (h : Dec C 2 F) (h' : Dec C 2 G) : II C (F - G) = II C F - II C G := by
  rw [sub_eq_add_neg, II_add h h'.neg, II_neg, sub_eq_add_neg]
lemma II_sum {ι} (s : Finset ι) {F : ι → Fn} (h : ∀ a ∈ s, Dec C 2 (F a)) :
    II C (∑ a ∈ s, F a) = ∑ a ∈ s, II C (F a) := by
  induction s using Finset.cons_induction with
  --> h : ∀ a ∈ ∅, Dec C 2 (F a)  ⊢ II C (∑ a ∈ ∅, F a) = ∑ a ∈ ∅, II C (F a)
  | empty => simp
  | cons a s ha ih =>
    --> a : ι;  ha : a ∉ s;  ih : (∀ a ∈ s, Dec C 2 (F a)) → II C (∑ a ∈ s, F a) = ∑ a ∈ s, II C (F a)
    --> h : ∀ a_1 ∈ cons a s ha, Dec C 2 (F a_1)
    --> ⊢ II C (∑ a ∈ cons a s ha, F a) = ∑ a ∈ cons a s ha, II C (F a)
    rw [forall_mem_cons] at h
    --> h : Dec C 2 (F a) ∧ ∀ x ∈ s, Dec C 2 (F x)
    rw [sum_cons, sum_cons, II_add h.1 (Dec.sum s h.2), ih h.2]
lemma II_mono (h : Dec C 2 F) (h' : Dec C 2 G) (l : ∀ x, F x ≤ G x) (x) : II C F x ≤ II C G x := by
  have := II_nonneg (C := C) (F := G - F) (fun x => sub_nonneg.2 (l x)) x
  --> this : 0 ≤ II C (G - F) x
  rw [II_sub h' h] at this; /-> this : 0 ≤ (II C G - II C F) x -/ exact sub_nonneg.1 this
lemma II_union (h : Dec (S ∪ C) 2 F) (d : Disjoint S C) : II (S ∪ C) F = II S (II C F) := by
  induction S using Finset.induction with
  --> h : Dec (∅ ∪ C) 2 F;  d : Disjoint ∅ C  ⊢ II (∅ ∪ C) F = II ∅ (II C F)
  | empty => simp
  | insert i S hi ih =>
    --> i : Fin 4;  S : Finset (Fin 4);  hi : i ∉ S
    --> ih : Dec (S ∪ C) 2 F → Disjoint S C → II (S ∪ C) F = II S (II C F);  h : Dec (insert i S ∪ C) 2 F
    --> d : Disjoint (insert i S) C  ⊢ II (insert i S ∪ C) F = II (insert i S) (II C F)
    have h2 := h.II subset_union_right
    --> h2 : Dec ((insert i S ∪ C) \ C) 2 (II C F)
    rw [union_sdiff_cancel_right d] at h2
    --> h2 : Dec (insert i S) 2 (II C F)
    rw [disjoint_insert_left] at d
    --> d : i ∉ C ∧ Disjoint S C
    rw [insert_union] at h ⊢
    --> h : Dec (insert i (S ∪ C)) 2 F  ⊢ II (insert i (S ∪ C)) F = II (insert i S) (II C F)
    rw [II_insert h (by simp [hi, d.1]), II_insert h2 hi, ih (h.mono (subset_insert _ _) le_rfl) d.2]
lemma II_split (h : Dec S 2 F) (d : C ⊆ S) : II S F = II (S \ C) (II C F) := by
  rw [← II_union (by rwa [sdiff_union_of_subset d]) sdiff_disjoint, sdiff_union_of_subset d]
lemma II_erase (h : Dec S 2 F) (d : i ∈ S) : II S F = II (S.erase i) (I i F) := by
  rw [II_split h (singleton_subset_iff.2 d), II_single, erase_eq]

lemma lmarg_eq (h : Dec C 2 F) (n : ∀ x, 0 ≤ F x) (x) :
    lmarginal (fun _ => volume) C (fun x => ENNReal.ofReal (F x)) x = ENNReal.ofReal (II C F x) := by
  induction C using Finset.induction generalizing x with
  --> h : Dec ∅ 2 F
  --> ⊢ (∫⋯∫⁻_∅, fun x => ENNReal.ofReal (F x) ∂fun x => volume) x = ENNReal.ofReal (II ∅ F x)
  | empty => simp
  | insert i C hi ih =>
    --> i : Fin 4;  C : Finset (Fin 4);  hi : i ∉ C
    --> ih : Dec C 2 F → ∀ (x : Fin 4 → Space), (∫⋯∫⁻_C, fun x => ENNReal.ofReal (F x) ∂fun x => volume) x = ENNReal.ofReal (II C F x)
    --> h : Dec (insert i C) 2 F
    --> ⊢ (∫⋯∫⁻_insert i C, fun x => ENNReal.ofReal (F x) ∂fun x => volume) x = ENNReal.ofReal (II (insert i C) F x)
    have s := subset_insert i C
    --> s : C ⊆ insert i C
    rw [lmarginal_insert _ h.1.ennreal_ofReal hi, II_insert h hi, I,
      ofReal_integral_eq_lintegral_ofReal ((h.II s).int (by simp [hi]) x) (.of_forall fun _ => II_nonneg n _)]
    --> ⊢ ∫⁻ (xᵢ : Space), (∫⋯∫⁻_C, fun x => ENNReal.ofReal (F x) ∂fun x => volume) (update x i xᵢ) ∂volume = ∫⁻ (x_1 : Space), ENNReal.ofReal (II C F (update x i x_1))
    simp only [ih (h.mono s le_rfl)]

lemma lint_eq (h : Dec univ 2 F) (n : ∀ x, 0 ≤ F x) : ∫⁻ x, ENNReal.ofReal (F x) = ENNReal.ofReal (II univ F 0) := by
  rw [← lmarg_eq h n, lmarginal_univ]; /-> ⊢ ∫⁻ (x : Om), ENNReal.ofReal (F x) = (fun x => ∫⁻ (x : Fin 4 → Space), ENNReal.ofReal (F x) ∂Measure.pi fun x => volume) 0 -/ rfl
lemma Dec.integrable (h : Dec univ 2 F) : Integrable F := by
  refine ⟨h.1.aestronglyMeasurable, (hasFiniteIntegral_iff_norm _).2 ?_⟩
  --> ⊢ ∫⁻ (a : Om), ENNReal.ofReal ‖F a‖ < ⊤
  exact (lint_eq h.abs fun _ => abs_nonneg _).trans_lt ENNReal.ofReal_lt_top
lemma II_univ (h : Dec univ 2 F) : II univ F 0 = ∫ x, F x := by
  have key {F : Fn} (h : Dec univ 2 F) (n : ∀ x, 0 ≤ F x) : II univ F 0 = ∫ x, F x := by
    rw [integral_eq_lintegral_of_nonneg_ae (.of_forall n) h.1.aestronglyMeasurable, lint_eq h n,
      ENNReal.toReal_ofReal (II_nonneg n _)]
  have a := key (h.add h.abs) fun x => by simp only [Pi.add_apply]; /-> x : Om  ⊢ 0 ≤ F x + |F x| -/ linarith [neg_abs_le (F x)]
  --> a : II univ (F + fun x => |F x|) 0 = ∫ (x : Om), (F + fun x => |F x|) x
  have b := key h.abs fun _ => abs_nonneg _
  --> b : II univ (fun x => |F x|) 0 = ∫ (x : Om), |F x|
  rw [II_add h h.abs, integral_add' h.integrable h.abs.integrable] at a
  --> a : (II univ F + II univ fun x => |F x|) 0 = (∫ (a : Om), F a) + ∫ (a : Om), |F a|
  simp only [Pi.add_apply] at a; /-> a : II univ F 0 + II univ (fun x => |F x|) 0 = (∫ (a : Om), F a) + ∫ (x : Om), |F x| -/ linarith

abbrev Pe := Equiv.Perm (Fin 4)
def pm (σ : Pe) (F : Fn) : Fn := fun x => F (x ∘ σ)

lemma sg_pm (σ : Pe) (x : Om) : sg (x ∘ σ) = sg x := by
  unfold sg sg2; congr 2
  --> ⊢ ∑ i, ∑ j, (‖(x ∘ ⇑σ) i - pts (x ∘ ⇑σ) j‖ ^ 2)⁻¹ = ∑ i, ∑ j, (‖x i - pts x j‖ ^ 2)⁻¹
  refine Fintype.sum_equiv σ _ _ fun i => Fintype.sum_equiv (σ.sumCongr (.refl _)) _ _ fun j => ?_
  --> i : Fin 4;  j : Fin 4 ⊕ Fin 2
  --> ⊢ … = (‖x (σ i) - pts x ((Equiv.Perm.sumCongr σ (Equiv.refl (Fin 2))) j)‖ ^ 2)⁻¹
  cases j <;> rfl
lemma Dec.pm (h : Dec S p F) (σ : Pe) : Dec (S.image σ) p (pm σ F) := by
  obtain ⟨m, C, ε, hC, hε, h⟩ := h
  --> m : Measurable F;  C ε : ℝ;  hC : 0 ≤ C;  hε : 0 < ε;  h : ∀ (x : Om), |F x| ≤ C * gw S ε x * sg x ^ p
  refine ⟨m.comp (measurable_pi_lambda _ fun _ => measurable_pi_apply _), C, ε, hC, hε, fun x => (h _).trans ?_⟩
  --> x : Om  ⊢ C * gw S ε (x ∘ ⇑σ) * sg (x ∘ ⇑σ) ^ p ≤ C * gw (image (⇑σ) S) ε x * sg x ^ p
  rw [sg_pm, gw, gw, sum_image σ.injective.injOn]; /-> ⊢ C * Real.exp (-ε * ∑ i ∈ S, ‖(x ∘ ⇑σ) i‖ ^ 2) * sg x ^ p ≤ C * Real.exp (-ε * ∑ x_1 ∈ S, ‖x (σ x_1)‖ ^ 2) * sg x ^ p -/ rfl
lemma upd_pm (σ : Pe) (x : Om) (i z) : update x (σ i) z ∘ σ = update (x ∘ σ) i z :=
  update_comp_eq_of_injective x σ.injective i z
lemma Good.pm (h : Good S p F) (σ : Pe) : Good (S.image σ) p (pm σ F) := by
  refine ⟨h.1.pm σ, fun i hi x z => ?_⟩
  --> i : Fin 4;  hi : i ∉ image (⇑σ) S;  x : Fin 4 → Space;  z : Space
  --> ⊢ Q.pm σ F (update x i z) = Q.pm σ F x
  obtain ⟨i, rfl⟩ := σ.surjective i
  --> hi : σ i ∉ image (⇑σ) S  ⊢ Q.pm σ F (update x (σ i) z) = Q.pm σ F x
  simp only [Q.pm, upd_pm]
  --> ⊢ F (update (x ∘ ⇑σ) i z) = F (x ∘ ⇑σ)
  exact h.2 i (fun h => hi (mem_image_of_mem _ h)) _ _
lemma I_pm (σ : Pe) : I (σ i) (pm σ F) = pm σ (I i F) := by funext x; /-> x : Om  ⊢ I (σ i) (pm σ F) x = pm σ (I i F) x -/ simp only [I, pm, upd_pm]
lemma II_pm (h : Dec C 2 F) (σ : Pe) : II (C.image σ) (pm σ F) = pm σ (II C F) := by
  induction C using Finset.induction with
  --> h : Dec ∅ 2 F  ⊢ II (image ⇑σ ∅) (pm σ F) = pm σ (II ∅ F)
  | empty => simp
  | insert i C hi ih =>
    --> i : Fin 4;  C : Finset (Fin 4);  hi : i ∉ C
    --> ih : Dec C 2 F → II (image (⇑σ) C) (pm σ F) = pm σ (II C F);  h : Dec (insert i C) 2 F
    --> ⊢ II (image (⇑σ) (insert i C)) (pm σ F) = pm σ (II (insert i C) F)
    have := h.pm σ
    --> this : Dec (image (⇑σ) (insert i C)) 2 (pm σ F)
    rw [image_insert] at this ⊢
    --> this : Dec (insert (σ i) (image (⇑σ) C)) 2 (pm σ F)
    --> ⊢ II (insert (σ i) (image (⇑σ) C)) (pm σ F) = pm σ (II (insert i C) F)
    rw [II_insert this (by simpa), ih (h.mono (subset_insert _ _) le_rfl), I_pm, II_insert h hi]

def ip (S : ES) (F G : Fn) : ℝ := II S (F * G) 0
def nm (S : ES) (F : Fn) : ℝ := √(ip S F F)

lemma Dep.const (h : Dep ∅ F) : F = cst (F 0) := funext fun _ => h.eq (by simp)
lemma Good.const (h : Good S 2 F) : Q.II S F = cst (Q.II S F 0) := Dep.const (by simpa using (h.II subset_rfl).2)
lemma ip_comm (S F G) : ip S F G = ip S G F := by rw [ip, ip, mul_comm]
lemma ip_nonneg (S F) : 0 ≤ ip S F F := II_nonneg (fun _ => mul_self_nonneg _) _
lemma nm_nonneg (S F) : 0 ≤ nm S F := Real.sqrt_nonneg _
lemma nm_sq (S F) : nm S F ^ 2 = ip S F F := Real.sq_sqrt (ip_nonneg _ _)
@[simp] lemma ip_zero : ip S F 0 = 0 := by simp [ip]
@[simp] lemma zero_ip : ip S 0 F = 0 := by simp [ip]
@[simp] lemma nm_zero : nm S 0 = 0 := by simp [nm]
lemma ip_smul (c : ℝ) : ip S F (c • G) = c * ip S F G := by simp [ip, II_smul]
lemma smul_ip (c : ℝ) : ip S (c • F) G = c * ip S F G := by simp [ip, II_smul]
lemma ip_neg : ip S F (-G) = -ip S F G := by simp [ip, II_neg]
lemma neg_ip : ip S (-F) G = -ip S F G := by simp [ip, II_neg]
lemma ip_add (f : Dec S 1 F) (g : Dec S 1 G) (h : Dec S 1 H) : ip S F (G + H) = ip S F G + ip S F H := by
  rw [ip, mul_add, II_add (f.mul2 g) (f.mul2 h)]; /-> ⊢ (II S (F * G) + II S (F * H)) 0 = ip S F G + ip S F H -/ rfl
lemma add_ip (g : Dec S 1 G) (h : Dec S 1 H) (f : Dec S 1 F) : ip S (G + H) F = ip S G F + ip S H F := by
  simp only [ip_comm S _ F, ip_add f g h]
lemma ip_sub (f : Dec S 1 F) (g : Dec S 1 G) (h : Dec S 1 H) : ip S F (G - H) = ip S F G - ip S F H := by
  rw [sub_eq_add_neg, ip_add f g h.neg, ip_neg]; /-> ⊢ ip S F G + -ip S F H = ip S F G - ip S F H -/ rfl
lemma ip_sum {ι} (s : Finset ι) {G : ι → Fn} (f : Dec S 1 F) (h : ∀ a ∈ s, Dec S 1 (G a)) :
    ip S F (∑ a ∈ s, G a) = ∑ a ∈ s, ip S F (G a) := by
  rw [ip, mul_sum, II_sum _ fun a ha => f.mul2 (h a ha), Finset.sum_apply]; /-> ⊢ ∑ c ∈ s, II S (F * G c) 0 = ∑ a ∈ s, ip S F (G a) -/ rfl
lemma nm_smul (c : ℝ) : nm S (c • F) = |c| * nm S F := by
  rw [nm, ip_smul, smul_ip, ← mul_assoc, Real.sqrt_mul (mul_self_nonneg c), Real.sqrt_mul_self_eq_abs, nm]
lemma nm_neg : nm S (-F) = nm S F := by simpa using nm_smul (S := S) (F := F) (-1)
lemma nm_empty : nm ∅ F = |F 0| := by simp [nm, ip, Real.sqrt_mul_self_eq_abs]
lemma ip_pm (f : Dec S 1 F) (g : Dec S 1 G) (σ : Pe) : ip (S.image σ) (pm σ F) (pm σ G) = ip S F G :=
  congrFun (II_pm (f.mul2 g) σ) 0
lemma nm_pm (f : Dec S 1 F) (σ : Pe) : nm (S.image σ) (pm σ F) = nm S F := by rw [nm, ip_pm f f, nm]

lemma II_cs (f : Dec C 1 F) (g : Dec C 1 G) (x) : II C (F * G) x ^ 2 ≤ II C (F * F) x * II C (G * G) x := by
  have (t : ℝ) : 0 ≤ II C (F * F) x * (t * t) + 2 * II C (F * G) x * t + II C (G * G) x := by
    have := II_nonneg (C := C) (F := (t * t) • (F * F) + (2 * t) • (F * G) + G * G)
      (fun x => by simp; nlinarith [sq_nonneg (t * F x + G x)]) x
    --> this : 0 ≤ II C ((t * t) • (F * F) + (2 * t) • (F * G) + G * G) x
    rw [II_add (((f.mul2 f).smul _).add ((f.mul2 g).smul _)) (g.mul2 g), II_add ((f.mul2 f).smul _) ((f.mul2 g).smul _),
      II_smul, II_smul] at this
    --> this : 0 ≤ ((t * t) • II C (F * F) + (2 * t) • II C (F * G) + II C (G * G)) x
    simp at this; /-> this : 0 ≤ t * t * II C (F * F) x + 2 * t * II C (F * G) x + II C (G * G) x -/ linarith
  have := discrim_le_zero this
  --> this : discrim (II C (F * F) x) (2 * II C (F * G) x) (II C (G * G) x) ≤ 0
  unfold discrim at this; /-> this : (2 * II C (F * G) x) ^ 2 - 4 * II C (F * F) x * II C (G * G) x ≤ 0 -/ linarith

lemma ip_le (f : Dec S 1 F) (g : Dec S 1 G) : |ip S F G| ≤ nm S F * nm S G := by
  rw [nm, nm, ← Real.sqrt_mul (ip_nonneg _ _)]; /-> ⊢ |ip S F G| ≤ √(ip S F F * ip S G G) -/ exact Real.abs_le_sqrt (II_cs f g 0)
lemma nm_add (f : Dec S 1 F) (g : Dec S 1 G) : nm S (F + G) ≤ nm S F + nm S G := by
  refine Real.sqrt_le_iff.2 ⟨add_nonneg (nm_nonneg _ _) (nm_nonneg _ _), ?_⟩
  --> ⊢ ip S (F + G) (F + G) ≤ (nm S F + nm S G) ^ 2
  rw [ip_add (f.add g) f g, add_ip f g f, add_ip f g g, ip_comm S G F, ← nm_sq, ← nm_sq]
  --> ⊢ nm S F ^ 2 + ip S F G + (ip S F G + nm S G ^ 2) ≤ (nm S F + nm S G) ^ 2
  linarith [(abs_le.1 (ip_le f g)).2]
lemma nm_sub (f : Dec S 1 F) (g : Dec S 1 G) : nm S (F - G) ≤ nm S F + nm S G := by
  simpa [nm_neg, sub_eq_add_neg] using nm_add f g.neg
lemma nm_mono (f : Dec S 1 F) (g : Dec S 1 G) (h : ∀ x, |F x| ≤ |G x|) : nm S F ≤ nm S G :=
  Real.sqrt_le_sqrt (II_mono (f.mul2 f) (g.mul2 g) (fun x => abs_le_iff_mul_self_le.1 (h x)) 0)

lemma II_prod {A B : ES} (f : Good S p F) (g : Good T q G) (hp : p + q ≤ 2) (a : A ⊆ S) (b : B ⊆ T)
    (da : Disjoint A T) (db : Disjoint B S) : II (A ∪ B) (F * G) = II A F * II B G := by
  rw [II_union ((f.mul g).1.mono (union_subset_union a b) hp) (da.mono_right b), f.2.II_mul db, mul_comm,
    (g.II b).2.II_mul (da.mono_right sdiff_subset), mul_comm]

lemma Good.sq (f : Good S p F) : Good S (p + p) (F * F) := by simpa using f.mul f
lemma nm_prod (f : Good S p F) (g : Good T q G) (hp : p + q ≤ 1) (d : Disjoint S T) :
    nm (S ∪ T) (F * G) = nm S F * nm T G := by
  rw [nm, ip, mul_mul_mul_comm, II_prod f.sq g.sq (by omega) subset_rfl subset_rfl d d.symm]
  --> ⊢ √((II S (F * F) * II T (G * G)) 0) = nm S F * nm T G
  exact Real.sqrt_mul (ip_nonneg _ _) _

lemma nm_con (f : Good S p F) (g : Good T q G) (hp : p + q ≤ 1) :
    nm ((S ∪ T) \ (S ∩ T)) (II (S ∩ T) (F * G)) ≤ nm S F * nm T G := by
  have a := f.sq.II (C := S ∩ T) inter_subset_left
  --> a : Good (S \ (S ∩ T)) (p + p) (II (S ∩ T) (F * F))
  have b := g.sq.II (C := S ∩ T) inter_subset_right
  --> b : Good (T \ (S ∩ T)) (q + q) (II (S ∩ T) (G * G))
  have c := (f.mul g).II (C := S ∩ T) inter_subset_union
  --> c : Good ((S ∪ T) \ (S ∩ T)) (p + q) (II (S ∩ T) (F * G))
  have d : Disjoint (S \ (S ∩ T)) (T \ (S ∩ T)) := by rw [disjoint_left]; simp; /-> ⊢ ∀ ⦃a : Fin 4⦄, a ∈ S → a ∉ T → a ∈ T → a ∈ S -/ tauto
  rw [nm, nm, nm, ← Real.sqrt_mul (ip_nonneg _ _)]
  --> ⊢ √(ip ((S ∪ T) \ (S ∩ T)) (II (S ∩ T) (F * G)) (II (S ∩ T) (F * G))) ≤ √(ip S F F * ip T G G)
  apply Real.sqrt_le_sqrt
  --> ⊢ ip ((S ∪ T) \ (S ∩ T)) (II (S ∩ T) (F * G)) (II (S ∩ T) (F * G)) ≤ ip S F F * ip T G G
  rw [union_sdiff_distrib] at c ⊢
  --> c : Good (S \ (S ∩ T) ∪ T \ (S ∩ T)) (p + q) (II (S ∩ T) (F * G))
  --> ⊢ ip (S \ (S ∩ T) ∪ T \ (S ∩ T)) (II (S ∩ T) (F * G)) (II (S ∩ T) (F * G)) ≤ ip S F F * ip T G G
  refine (II_mono c.sq.1.up (a.mul b).1.up (fun x => ?_) 0).trans ?_
  --> x : Om  ⊢ (II (S ∩ T) (F * G) * II (S ∩ T) (F * G)) x ≤ (II (S ∩ T) (F * F) * II (S ∩ T) (G * G)) x
  · simpa [sq] using II_cs (f.1.mono (inter_subset_left (s₂ := T)) (by omega)) (g.1.mono inter_subset_right (by omega)) x
  --> ⊢ II (S \ (S ∩ T) ∪ T \ (S ∩ T)) (II (S ∩ T) (F * F) * II (S ∩ T) (G * G)) 0 ≤ ip S F F * ip T G G
  · rw [II_prod a b (by omega) subset_rfl subset_rfl d d.symm, ← II_split f.sq.1.up inter_subset_left,
      ← II_split g.sq.1.up inter_subset_right]; /-> ⊢ (II S (F * F) * II T (G * G)) 0 ≤ ip S F F * ip T G G -/ rfl

end Q
end
open MeasureTheory
noncomputable section
namespace Q
open Function Finset
open scoped RealInnerProductSpace

lemma ez_ez : ⟪ez, ez⟫ = 1 := by rw [PiLp.inner_apply]; /-> ⊢ ∑ i, ⟪ez.ofLp i, ez.ofLp i⟫ = 1 -/ simp [ez, Fin.sum_univ_three]

def pp : ℝ := Real.pi * √Real.pi
def gc (a : ℝ) : ℝ := (a * √a)⁻¹
lemma gc_mul (d : ℝ) {a : ℝ} (h : 0 < a) : gc (d * a) = gc d * gc a := by
  simp only [gc, Real.sqrt_mul' _ h.le]; /-> ⊢ (d * a * (√d * √a))⁻¹ = (d * √d)⁻¹ * (a * √a)⁻¹ -/ ring

lemma gauss_int {a : ℝ} (h : 0 < a) (c : ℝ) (w : Space) :
    ∫ z : Space, Real.exp (-(c + 2 * ⟪z, w⟫ + a * ⟪z, z⟫)) = pp * gc a * Real.exp (⟪w, w⟫ / a - c) := by
  have (z : Space) : Real.exp (-(c + 2 * ⟪z, w⟫ + a * ⟪z, z⟫)) =
      Real.exp (-a * ‖z + a⁻¹ • w‖ ^ 2) * Real.exp (⟪w, w⟫ / a - c) := by
    rw [← Real.exp_add, ← real_inner_self_eq_norm_sq]
    --> ⊢ Real.exp (-(c + 2 * ⟪z, w⟫ + a * ⟪z, z⟫)) = Real.exp (-a * ⟪z + a⁻¹ • w, z + a⁻¹ • w⟫ + (⟪w, w⟫ / a - c))
    simp only [inner_add_left, inner_add_right, real_inner_smul_left, real_inner_smul_right, real_inner_comm z w]
    --> ⊢ … = Real.exp (-a * (⟪z, z⟫ + a⁻¹ * ⟪z, w⟫ + (a⁻¹ * ⟪z, w⟫ + a⁻¹ * (a⁻¹ * ⟪w, w⟫))) + (⟪w, w⟫ / a - c))
    congr 1; field_simp; /-> ⊢ -(a * (c + 2 * ⟪z, w⟫ + a * ⟪z, z⟫)) = -(a * (a * ⟪z, z⟫ + ⟪z, w⟫) + (⟪z, w⟫ * a + ⟪w, w⟫)) + (⟪w, w⟫ - c * a) -/ ring
  simp only [this]
  --> ⊢ ∫ (z : Space), Real.exp (-a * ‖z + a⁻¹ • w‖ ^ 2) * Real.exp (⟪w, w⟫ / a - c) = …
  rw [integral_mul_const, integral_add_right_eq_self (fun z : Space => Real.exp (-a * ‖z‖ ^ 2)),
    GaussianFourier.integral_rexp_neg_mul_sq_norm h]
  --> ⊢ (Real.pi / a) ^ (↑(Module.finrank ℝ Space) / 2) * Real.exp (⟪w, w⟫ / a - c) = …
  congr 1
  --> ⊢ (Real.pi / a) ^ (↑(Module.finrank ℝ Space) / 2) = pp * gc a
  rw [show (Module.finrank ℝ Space : ℝ) / 2 = 1 + 1 / 2 by norm_num, Real.rpow_add (by positivity), Real.rpow_one,
    ← Real.sqrt_eq_rpow, Real.sqrt_div' _ h.le, pp, gc]; /-> ⊢ Real.pi / a * (√Real.pi / √a) = Real.pi * √Real.pi * (a * √a)⁻¹ -/ ring

def g1 (c b a : ℝ) (z : Space) : ℝ := Real.exp (-(c + 2 * b * ⟪z, ez⟫ + a * ⟪z, z⟫))

lemma g1_int {a w : ℝ} (h : 0 < a) (hw : 0 < w) (c b Z : ℝ) :
    ∫ z, Real.exp (-(a / w ^ 2 - a) * ‖z - Z • ez‖ ^ 2) * g1 c b a z =
      w ^ 3 * (pp * gc a * Real.exp (b / a * b - c)) * Real.exp (-(a * (b / a + Z) ^ 2) * (1 - w ^ 2)) := by
  have := gauss_int (a := a / w ^ 2) (by positivity) (c + (a / w ^ 2 - a) * Z ^ 2) ((b - (a / w ^ 2 - a) * Z) • ez)
  --> this : ∫ (z : Space), Real.exp (-(c + (a / w ^ 2 - a) * Z ^ 2 + 2 * ⟪z, (b - (a / w ^ 2 - a) * Z) • ez⟫ + a / w ^ 2 * ⟪z, z⟫)) = pp * gc (a / w ^ 2) * Real.exp (⟪(b - (a / w ^ 2 - a) * Z) • ez, (b - (a / w ^ 2 - a) * Z) • ez⟫ / (a / w ^ 2) - (c + (a / w ^ 2 - a) * Z ^ 2))
  refine Eq.trans ?_ (this.trans ?_)
  --> ⊢ … = ∫ (z : Space), Real.exp (-(c + (a / w ^ 2 - a) * Z ^ 2 + 2 * ⟪z, (b - (a / w ^ 2 - a) * Z) • ez⟫ + a / w ^ 2 * ⟪z, z⟫))
  · congr 1; funext z
    --> z : Space
    --> ⊢ Real.exp (-(a / w ^ 2 - a) * ‖z - Z • ez‖ ^ 2) * g1 c b a z = Real.exp (-(c + (a / w ^ 2 - a) * Z ^ 2 + 2 * ⟪z, (b - (a / w ^ 2 - a) * Z) • ez⟫ + a / w ^ 2 * ⟪z, z⟫))
    rw [g1, ← Real.exp_add, ← real_inner_self_eq_norm_sq]
    --> ⊢ Real.exp (-(a / w ^ 2 - a) * ⟪z - Z • ez, z - Z • ez⟫ + -(c + 2 * b * ⟪z, ez⟫ + a * ⟪z, z⟫)) = …
    simp only [inner_sub_left, inner_sub_right, real_inner_smul_left, real_inner_smul_right, real_inner_comm z ez, ez_ez]
    --> ⊢ Real.exp (-(a / w ^ 2 - a) * (⟪z, z⟫ - Z * ⟪z, ez⟫ - (Z * ⟪z, ez⟫ - Z * (Z * 1))) + -(c + 2 * b * ⟪z, ez⟫ + a * ⟪z, z⟫)) = Real.exp (-(c + (a / w ^ 2 - a) * Z ^ 2 + 2 * ((b - (a / w ^ 2 - a) * Z) * ⟪z, ez⟫) + a / w ^ 2 * ⟪z, z⟫))
    congr 1; /-> ⊢ … + -(c + 2 * b * ⟪z, ez⟫ + a * ⟪z, z⟫) = -… -/ ring
  --> ⊢ pp * gc (a / w ^ 2) * Real.exp (⟪(b - (a / w ^ 2 - a) * Z) • ez, (b - (a / w ^ 2 - a) * Z) • ez⟫ / (a / w ^ 2) - (c + (a / w ^ 2 - a) * Z ^ 2)) = …
  · have : gc (a / w ^ 2) = w ^ 3 * gc a := by
      rw [gc, gc, Real.sqrt_div h.le, Real.sqrt_sq hw.le]; /-> ⊢ (a / w ^ 2 * (√a / w))⁻¹ = w ^ 3 * (a * √a)⁻¹ -/ field_simp
    rw [← mul_assoc, mul_assoc _ (Real.exp _), ← Real.exp_add, this]
    --> ⊢ pp * (w ^ 3 * gc a) * … = w ^ 3 * (pp * gc a) * Real.exp (b / a * b - c + -(a * (b / a + Z) ^ 2) * (1 - w ^ 2))
    simp only [real_inner_smul_left, real_inner_smul_right, ez_ez]
    --> ⊢ pp * (w ^ 3 * gc a) * Real.exp ((b - (a / w ^ 2 - a) * Z) * ((b - (a / w ^ 2 - a) * Z) * 1) / (a / w ^ 2) - (c + (a / w ^ 2 - a) * Z ^ 2)) = …
    congr 1
    --> ⊢ pp * (w ^ 3 * gc a) = w ^ 3 * (pp * gc a)
    · ring
    --> ⊢ Real.exp ((b - (a / w ^ 2 - a) * Z) * ((b - (a / w ^ 2 - a) * Z) * 1) / (a / w ^ 2) - (c + (a / w ^ 2 - a) * Z ^ 2)) = Real.exp (b / a * b - c + -(a * (b / a + Z) ^ 2) * (1 - w ^ 2))
    · congr 1; field_simp; /-> ⊢ (b * w ^ 2 - a * (1 - w ^ 2) * Z) ^ 2 - a * (w ^ 2 * c + a * (1 - w ^ 2) * Z ^ 2) = w ^ 2 * (b ^ 2 - a * c + -((1 - w ^ 2) * (b + a * Z) ^ 2)) -/ ring

lemma mixture {a : ℝ} (h : 0 < a) (c b Z A : ℝ) (hA : 0 ≤ A) (p : ℕ) (w : ℝ → ℝ) (cw : Continuous w)
    (hw : ∀ u ∈ Set.Ioo (0 : ℝ) 1, 0 < w u)
    (hr : ∀ r : ℝ, 0 < r → r⁻¹ ^ p = ∫ u in Set.Ioo (0 : ℝ) 1, A / w u ^ 3 * Real.exp (-(a / w u ^ 2 - a) * r ^ 2)) :
    ∫ z, ‖z - Z • ez‖⁻¹ ^ p * g1 c b a z =
      A * (pp * gc a * Real.exp (b / a * b - c)) * ∫ u in (0 : ℝ)..1, Real.exp (-(a * (b / a + Z) ^ 2) * (1 - w u ^ 2)) := by
  set f : ℝ → Space → ℝ := fun u z => A / w u ^ 3 * (Real.exp (-(a / w u ^ 2 - a) * ‖z - Z • ez‖ ^ 2) * g1 c b a z)
  have e (u) (hu : u ∈ Set.Ioo (0 : ℝ) 1) : ∫ z, f u z =
      A * (pp * gc a * Real.exp (b / a * b - c)) * Real.exp (-(a * (b / a + Z) ^ 2) * (1 - w u ^ 2)) := by
    have := hw u hu
    --> this : 0 < w u
    simp only [f]; /-> ⊢ ∫ (z : Space), A / w u ^ 3 * (Real.exp (-(a / w u ^ 2 - a) * ‖z - Z • ez‖ ^ 2) * g1 c b a z) = … -/ rw [integral_const_mul, g1_int h this, ← mul_assoc, ← mul_assoc, div_mul_cancel₀ _ (by positivity)]
  have i : Integrable (uncurry f) ((volume.restrict (Set.Ioo 0 1)).prod volume) := by
    have m := cw.measurable
    --> m : Measurable w
    refine (integrable_prod_iff (Measurable.aestronglyMeasurable (by simp only [f, g1, uncurry_def]; fun_prop))).2 ⟨?_, ?_⟩
    --> ⊢ ∀ᵐ (x : ℝ) ∂volume.restrict (Set.Ioo 0 1), Integrable (fun y => uncurry f (x, y)) volume
    · filter_upwards [ae_restrict_mem measurableSet_Ioo] with u hu
      --> u : ℝ;  hu : u ∈ Set.Ioo 0 1  ⊢ Integrable (fun y => uncurry f (u, y)) volume
      have := hw u hu
      --> this : 0 < w u
      refine Integrable.const_mul (Integrable.of_integral_ne_zero ?_) (A / w u ^ 3)
      --> ⊢ ∫ (a_1 : Space), Real.exp (-(a / w (u, a_1).1 ^ 2 - a) * ‖(u, a_1).2 - Z • ez‖ ^ 2) * g1 c b a (u, a_1).2 ≠ 0
      rw [g1_int h this]; unfold pp gc; /-> ⊢ w u ^ 3 * (Real.pi * √Real.pi * (a * √a)⁻¹ * Real.exp (b / a * b - c)) * Real.exp (-(a * (b / a + Z) ^ 2) * (1 - w u ^ 2)) ≠ 0 -/ positivity
    --> ⊢ Integrable (fun x => ∫ (y : Space), ‖uncurry f (x, y)‖) (volume.restrict (Set.Ioo 0 1))
    · have : Continuous fun u => A * (pp * gc a * Real.exp (b / a * b - c)) * Real.exp (-(a * (b / a + Z) ^ 2) * (1 - w u ^ 2)) := by fun_prop
      refine (this.integrableOn_Icc.mono_set Set.Ioo_subset_Icc_self).congr_fun (fun u hu => ?_) measurableSet_Ioo
      --> u : ℝ;  hu : u ∈ Set.Ioo 0 1
      --> ⊢ (fun u => A * (pp * gc a * Real.exp (b / a * b - c)) * Real.exp (-(a * (b / a + Z) ^ 2) * (1 - w u ^ 2))) u = ∫ (y : Space), ‖uncurry f (u, y)‖
      have := hw u hu
      --> this : 0 < w u
      refine (e u hu).symm.trans (integral_congr_ae (.of_forall fun z => (Real.norm_of_nonneg ?_).symm))
      --> z : Space  ⊢ 0 ≤ f u z
      simp only [f, g1]; /-> ⊢ 0 ≤ A / w u ^ 3 * (Real.exp (-(a / w u ^ 2 - a) * ‖z - Z • ez‖ ^ 2) * Real.exp (-(c + 2 * b * ⟪z, ez⟫ + a * ⟪z, z⟫))) -/ positivity
  rw [intervalIntegral.integral_of_le zero_le_one, integral_Ioc_eq_integral_Ioo, ← integral_const_mul,
    ← setIntegral_congr_fun measurableSet_Ioo e, integral_integral_swap i]
  --> ⊢ ∫ (z : Space), ‖z - Z • ez‖⁻¹ ^ p * g1 c b a z = ∫ (y : Space), ∫ (x : ℝ) in Set.Ioo 0 1, f x y
  apply integral_congr_ae
  --> ⊢ (fun a_1 => ‖a_1 - Z • ez‖⁻¹ ^ p * g1 c b a a_1) =ᵐ[volume] fun a => ∫ (x : ℝ) in Set.Ioo 0 1, f x a
  filter_upwards [(Set.countable_singleton (Z • ez)).ae_notMem volume] with z hz
  --> z : Space;  hz : z ∉ {Z • ez}  ⊢ ‖z - Z • ez‖⁻¹ ^ p * g1 c b a z = ∫ (x : ℝ) in Set.Ioo 0 1, f x z
  rw [hr _ (norm_pos_iff.2 (sub_ne_zero.2 hz)), ← integral_mul_const]
  --> ⊢ ∫ (a_1 : ℝ) in Set.Ioo 0 1, A / w a_1 ^ 3 * Real.exp (-(a / w a_1 ^ 2 - a) * ‖z - Z • ez‖ ^ 2) * g1 c b a z = ∫ (x : ℝ) in Set.Ioo 0 1, f x z
  simp only [f, mul_assoc]

lemma rep_two {a r : ℝ} (h : 0 < a) (hr : 0 < r) :
    r⁻¹ ^ 2 = ∫ u in Set.Ioo (0 : ℝ) 1, 2 * a / u ^ 3 * Real.exp (-(a / u ^ 2 - a) * r ^ 2) := by
  have im : (fun u : ℝ => a / u ^ 2 - a) '' Set.Ioo 0 1 = Set.Ioi 0 := by
    ext t; constructor
    --> t : ℝ  ⊢ t ∈ (fun u => a / u ^ 2 - a) '' Set.Ioo 0 1 → t ∈ Set.Ioi 0
    · rintro ⟨u, ⟨h0, h1⟩, rfl⟩
      --> u : ℝ;  h0 : 0 < u;  h1 : u < 1  ⊢ (fun u => a / u ^ 2 - a) u ∈ Set.Ioi 0
      simp only [Set.mem_Ioi, sub_pos]; rw [lt_div_iff₀ (by positivity)]
      --> ⊢ a * u ^ 2 < a
      exact mul_lt_of_lt_one_right h (by nlinarith)
    --> t : ℝ  ⊢ t ∈ Set.Ioi 0 → t ∈ (fun u => a / u ^ 2 - a) '' Set.Ioo 0 1
    · intro (ht : 0 < t)
      --> ht : 0 < t
      refine ⟨√(a / (a + t)), ⟨by positivity, ?_⟩, ?_⟩
      --> ⊢ √(a / (a + t)) < 1
      · rw [Real.sqrt_lt' one_pos, div_lt_iff₀ (by positivity)]; /-> ⊢ a < 1 ^ 2 * (a + t) -/ linarith
      --> ⊢ (fun u => a / u ^ 2 - a) √(a / (a + t)) = t
      · dsimp only; rw [Real.sq_sqrt (by positivity)]; field_simp; /-> ⊢ a + t - a = t -/ ring
  have := integral_image_eq_integral_abs_deriv_smul (f := fun u : ℝ => a / u ^ 2 - a) (f' := fun u => -(2 * a / u ^ 3))
    (measurableSet_Ioo (a := 0) (b := 1)) (fun u hu => by
      --> u : ℝ;  hu : u ∈ Set.Ioo 0 1
      --> ⊢ HasDerivWithinAt (fun u => a / u ^ 2 - a) (-(2 * a / u ^ 3)) (Set.Ioo 0 1) u
      have := hu.1
      --> this : 0 < u
      exact ((((hasDerivAt_const u a).div (hasDerivAt_pow 2 u) (by positivity)).sub_const a).congr_deriv (by simp; field_simp)).hasDerivWithinAt)
    (fun u hu v hv e => by
      --> u : ℝ;  hu : u ∈ Set.Ioo 0 1;  v : ℝ;  hv : v ∈ Set.Ioo 0 1
      --> e : (fun u => a / u ^ 2 - a) u = (fun u => a / u ^ 2 - a) v  ⊢ u = v
      have := hu.1; have := hv.1
      --> this✝ : 0 < u;  this : 0 < v
      simp only [sub_left_inj] at e; field_simp at e; nlinarith) (fun t => Real.exp (-r ^ 2 * t))
  --> this : ∫ (x : ℝ) in (fun u => a / u ^ 2 - a) '' Set.Ioo 0 1, Real.exp (-r ^ 2 * x) = ∫ (x : ℝ) in Set.Ioo 0 1, |(-(2 * a / x ^ 3))| • Real.exp (-r ^ 2 * (a / x ^ 2 - a))
  rw [im, integral_exp_mul_Ioi (by nlinarith)] at this
  --> this : -Real.exp (-r ^ 2 * 0) / -r ^ 2 = …
  refine Eq.trans (by simp) (this.trans (setIntegral_congr_fun measurableSet_Ioo fun u hu => ?_))
  --> u : ℝ;  hu : u ∈ Set.Ioo 0 1  ⊢ |(-(2 * a / u ^ 3))| • Real.exp (-r ^ 2 * (a / u ^ 2 - a)) = …
  have := hu.1
  --> this : 0 < u
  rw [abs_neg, abs_of_pos (by positivity), smul_eq_mul]; congr 2; /-> ⊢ -r ^ 2 * (a / u ^ 2 - a) = -(a / u ^ 2 - a) * r ^ 2 -/ ring

lemma rep_one {a r : ℝ} (h : 0 < a) (hr : 0 < r) :
    r⁻¹ ^ 1 = ∫ u in Set.Ioo (0 : ℝ) 1, 2 / √Real.pi * √a / √(1 - u ^ 2) ^ 3 * Real.exp (-(a / √(1 - u ^ 2) ^ 2 - a) * r ^ 2) := by
  have P (u) (hu : u ∈ Set.Ioo (0 : ℝ) 1) : 0 < 1 - u ^ 2 := by nlinarith [hu.1, hu.2]
  have im : (fun u : ℝ => u / √(1 - u ^ 2)) '' Set.Ioo 0 1 = Set.Ioi 0 := by
    ext t; constructor
    --> t : ℝ  ⊢ t ∈ (fun u => u / √(1 - u ^ 2)) '' Set.Ioo 0 1 → t ∈ Set.Ioi 0
    · rintro ⟨u, hu, rfl⟩
      --> u : ℝ;  hu : u ∈ Set.Ioo 0 1  ⊢ (fun u => u / √(1 - u ^ 2)) u ∈ Set.Ioi 0
      exact div_pos hu.1 (Real.sqrt_pos.2 (P u hu))
    --> t : ℝ  ⊢ t ∈ Set.Ioi 0 → t ∈ (fun u => u / √(1 - u ^ 2)) '' Set.Ioo 0 1
    · intro (ht : 0 < t)
      --> ht : 0 < t
      refine ⟨Real.sin (Real.arctan t), ?_, ?_⟩
      --> ⊢ Real.sin (Real.arctan t) ∈ Set.Ioo 0 1
      · rw [Real.sin_arctan]
        --> ⊢ t / √(1 + t ^ 2) ∈ Set.Ioo 0 1
        exact ⟨by positivity, (div_lt_one (by positivity)).2 (Real.lt_sqrt_of_sq_lt (by linarith))⟩
      --> ⊢ (fun u => u / √(1 - u ^ 2)) (Real.sin (Real.arctan t)) = t
      · dsimp only
        --> ⊢ Real.sin (Real.arctan t) / √(1 - Real.sin (Real.arctan t) ^ 2) = t
        rw [← Real.tan_arcsin, Real.arcsin_sin (Real.neg_pi_div_two_lt_arctan t).le (Real.arctan_lt_pi_div_two t).le, Real.tan_arctan]
  have := integral_image_eq_integral_abs_deriv_smul (f := fun u : ℝ => u / √(1 - u ^ 2)) (f' := fun u => 1 / √(1 - u ^ 2) ^ 3)
    (measurableSet_Ioo (a := 0) (b := 1)) (fun u hu => by
      --> u : ℝ;  hu : u ∈ Set.Ioo 0 1
      --> ⊢ HasDerivWithinAt (fun u => u / √(1 - u ^ 2)) (1 / √(1 - u ^ 2) ^ 3) (Set.Ioo 0 1) u
      have p := P u hu
      --> p : 0 < 1 - u ^ 2
      refine (((hasDerivAt_id' u).div (((hasDerivAt_pow 2 u).const_sub 1).sqrt p.ne') (by positivity)).congr_deriv ?_).hasDerivWithinAt
      --> ⊢ (1 * √(1 - u ^ 2) - u * (-(↑2 * u ^ (2 - 1)) / (2 * √(1 - u ^ 2)))) / √(1 - u ^ 2) ^ 2 = 1 / √(1 - u ^ 2) ^ 3
      have := Real.sq_sqrt p.le
      --> this : √(1 - u ^ 2) ^ 2 = 1 - u ^ 2
      simp; field_simp; /-> ⊢ √(1 - u ^ 2) ^ 2 - -u ^ 2 = 1 -/ linarith)
    (fun u hu v hv e => by
      --> u : ℝ;  hu : u ∈ Set.Ioo 0 1;  v : ℝ;  hv : v ∈ Set.Ioo 0 1
      --> e : (fun u => u / √(1 - u ^ 2)) u = (fun u => u / √(1 - u ^ 2)) v  ⊢ u = v
      have := P u hu; have := P v hv
      --> this✝ : 0 < 1 - u ^ 2;  this : 0 < 1 - v ^ 2
      have e := congrArg (· ^ 2) e
      --> e : (fun u => u / √(1 - u ^ 2)) u ^ 2 = (fun u => u / √(1 - u ^ 2)) v ^ 2
      simp only [div_pow, Real.sq_sqrt (P u hu).le, Real.sq_sqrt (P v hv).le] at e
      --> e : u ^ 2 / (1 - u ^ 2) = v ^ 2 / (1 - v ^ 2)
      field_simp at e
      --> e : u ^ 2 * (1 - v ^ 2) = (1 - u ^ 2) * v ^ 2
      exact (sq_eq_sq₀ hu.1.le hv.1.le).1 (by linarith)) (fun t => Real.exp (-(a * r ^ 2) * t ^ 2))
  --> this : ∫ (x : ℝ) in (fun u => u / √(1 - u ^ 2)) '' Set.Ioo 0 1, Real.exp (-(a * r ^ 2) * x ^ 2) = ∫ (x : ℝ) in Set.Ioo 0 1, |1 / √(1 - x ^ 2) ^ 3| • Real.exp (-(a * r ^ 2) * (x / √(1 - x ^ 2)) ^ 2)
  rw [im, integral_gaussian_Ioi, Real.sqrt_div Real.pi_pos.le, Real.sqrt_mul h.le, Real.sqrt_sq hr.le] at this
  --> this : √Real.pi / (√a * r) / 2 = …
  have := congrArg (2 / √Real.pi * √a * ·) this
  --> this : 2 / √Real.pi * √a * (√Real.pi / (√a * r) / 2) = 2 / √Real.pi * √a * …
  simp only [← integral_const_mul] at this
  --> this : … = ∫ (a_1 : ℝ) in Set.Ioo 0 1, 2 / √Real.pi * √a * |1 / √(1 - a_1 ^ 2) ^ 3| • Real.exp (-(a * r ^ 2) * (a_1 / √(1 - a_1 ^ 2)) ^ 2)
  refine Eq.trans (by field_simp) (this.trans (setIntegral_congr_fun measurableSet_Ioo fun u hu => ?_))
  --> u : ℝ;  hu : u ∈ Set.Ioo 0 1
  --> ⊢ 2 / √Real.pi * √a * |1 / √(1 - u ^ 2) ^ 3| • Real.exp (-(a * r ^ 2) * (u / √(1 - u ^ 2)) ^ 2) = …
  have p := P u hu
  --> p : 0 < 1 - u ^ 2
  rw [abs_of_pos (by positivity), smul_eq_mul, ← mul_assoc, div_pow, Real.sq_sqrt p.le]; congr 1
  --> ⊢ 2 / √Real.pi * √a * (1 / √(1 - u ^ 2) ^ 3) = 2 / √Real.pi * √a / √(1 - u ^ 2) ^ 3
  · ring
  --> ⊢ Real.exp (-(a * r ^ 2) * (u ^ 2 / (1 - u ^ 2))) = Real.exp (-(a / (1 - u ^ 2) - a) * r ^ 2)
  · congr 1; field_simp; /-> ⊢ -u ^ 2 = -(1 - (1 - u ^ 2)) -/ ring

lemma k1_eq {a : ℝ} (h : 0 < a) {p : ℕ} (hp : p ≤ 2) (Z d c b : ℝ) :
    gc d * ∫ z, ‖z - Z • ez‖⁻¹ ^ p * g1 c b a z = pp * Numerics.k1 p Z d c b a := by
  have e (x : ℝ) : x / (d * a * √(d * a)) = x * (gc d * gc a) := by rw [← gc_mul d h]; /-> ⊢ x / (d * a * √(d * a)) = x * gc (d * a) -/ rfl
  simp only [Numerics.k1, e]
  interval_cases p
  --> hp : 0 ≤ 2  ⊢ (long)
  · have := g1_int h one_pos c b Z
    --> this : ∫ (z : Space), Real.exp (-(a / 1 ^ 2 - a) * ‖z - Z • ez‖ ^ 2) * g1 c b a z = 1 ^ 3 * (pp * gc a * Real.exp (b / a * b - c)) * Real.exp (-(a * (b / a + Z) ^ 2) * (1 - 1 ^ 2))
    --> ⊢ (long)
    simp at this; simp [this]; /-> this : ∫ (z : Space), g1 c b a z = pp * gc a * Real.exp (b / a * b - c)  ⊢ gc d * (pp * gc a * Real.exp (b / a * b - c)) = pp * (Real.exp (b / a * b - c) * (gc d * gc a)) -/ ring
  --> hp : 1 ≤ 2  ⊢ (long)
  · rw [mixture h c b Z _ (by positivity) 1 (fun u => √(1 - u ^ 2)) (by fun_prop)
      (fun u hu => Real.sqrt_pos.2 (by nlinarith [hu.1, hu.2])) fun r hr => rep_one h hr]
    set r := |b / a + Z|
    have b0 : ∫ u in (0 : ℝ)..1, Real.exp (-(a * (b / a + Z) ^ 2) * (1 - √(1 - u ^ 2) ^ 2)) = Numerics.boys 0 (√a * r * (√a * r)) := by
      refine intervalIntegral.integral_congr fun u hu => ?_
      --> u : ℝ;  hu : u ∈ Set.uIcc 0 1  ⊢ … = u ^ (2 * 0) * Real.exp (-(√a * r * (√a * r)) * u ^ 2)
      rw [Set.uIcc_of_le zero_le_one] at hu
      --> hu : u ∈ Set.Icc 0 1
      rw [Real.sq_sqrt (by nlinarith [hu.1, hu.2]), mul_mul_mul_comm, Real.mul_self_sqrt h.le, abs_mul_abs_self]
      --> ⊢ Real.exp (-(a * (b / a + Z) ^ 2) * (1 - (1 - u ^ 2))) = u ^ (2 * 0) * Real.exp (-(a * ((b / a + Z) * (b / a + Z))) * u ^ 2)
      simp [sq]
    rw [b0, if_neg one_ne_zero, if_pos rfl]
    --> ⊢ gc d * (2 / √Real.pi * √a * (pp * gc a * Real.exp (b / a * b - c)) * Numerics.boys 0 (√a * r * (√a * r))) = pp * (Real.exp (b / a * b - c) * (gc d * gc a) * if 1e-12 < √a * r then Numerics.erf (√a * r) / r else 2 / √Real.pi * √a * Numerics.boys 0 (√a * r * (√a * r)))
    split_ifs with hy
    --> hy : 1e-12 < √a * r  ⊢ … = pp * (… * (Numerics.erf (√a * r) / r))
    · have : r ≠ 0 := by rintro h; rw [h] at hy; /-> hy : 1e-12 < √a * 0;  h : r = 0  ⊢ False -/ norm_num at hy
      have b1 : ∫ t in (0 : ℝ)..√a * r, Real.exp (-t ^ 2) = √a * r * Numerics.boys 0 (√a * r * (√a * r)) := by
        have := intervalIntegral.mul_integral_comp_mul_left (f := fun t => Real.exp (-t ^ 2)) (a := 0) (b := 1) (c := √a * r)
        --> this : √a * r * ∫ (x : ℝ) in 0..1, Real.exp (-(√a * r * x) ^ 2) = ∫ (x : ℝ) in √a * r * 0..√a * r * 1, Real.exp (-x ^ 2)
        rw [mul_zero, mul_one] at this
        --> this : √a * r * ∫ (x : ℝ) in 0..1, Real.exp (-(√a * r * x) ^ 2) = ∫ (x : ℝ) in 0..√a * r, Real.exp (-x ^ 2)
        rw [← this, Numerics.boys]; congr 2; funext t; /-> t : ℝ  ⊢ Real.exp (-(√a * r * t) ^ 2) = t ^ (2 * 0) * Real.exp (-(√a * r * (√a * r)) * t ^ 2) -/ ring_nf
      rw [Numerics.erf, b1]; /-> ⊢ … = pp * (… * (2 / √Real.pi * (√a * r * Numerics.boys 0 (√a * r * (√a * r))) / r)) -/ field_simp
    --> hy : ¬1e-12 < √a * r  ⊢ … = pp * (… * (2 / √Real.pi * √a * Numerics.boys 0 (√a * r * (√a * r))))
    · ring
  --> hp : 2 ≤ 2  ⊢ (long)
  · rw [mixture h c b Z _ (by positivity) 2 (fun u => u) (by fun_prop) (fun u hu => hu.1) fun r hr => rep_two h hr]
    have : ∫ u in (0 : ℝ)..1, Real.exp (-(a * (b / a + Z) ^ 2) * (1 - u ^ 2)) =
        Real.exp (-(a * (b / a + Z) * (b / a + Z))) * Numerics.boys 0 (-(a * (b / a + Z) * (b / a + Z))) := by
      rw [Numerics.boys, ← intervalIntegral.integral_const_mul]; congr 1; funext t
      --> t : ℝ
      --> ⊢ Real.exp (-(a * (b / a + Z) ^ 2) * (1 - t ^ 2)) = … * (t ^ (2 * 0) * Real.exp (- -(a * (b / a + Z) * (b / a + Z)) * t ^ 2))
      rw [mul_zero, pow_zero, one_mul, ← Real.exp_add]; congr 1; /-> ⊢ -(a * (b / a + Z) ^ 2) * (1 - t ^ 2) = -(a * (b / a + Z) * (b / a + Z)) + - -(a * (b / a + Z) * (b / a + Z)) * t ^ 2 -/ ring
    rw [this, if_neg (by decide), if_neg (by decide), if_pos rfl]; /-> ⊢ gc d * (2 * a * (pp * gc a * Real.exp (b / a * b - c)) * (Real.exp (-(a * (b / a + Z) * (b / a + Z))) * Numerics.boys 0 (-(a * (b / a + Z) * (b / a + Z))))) = pp * (Real.exp (b / a * b - c) * (gc d * gc a) * (2 * a * Real.exp (-(a * (b / a + Z) * (b / a + Z))) * Numerics.boys 0 (-(a * (b / a + Z) * (b / a + Z))))) -/ ring

abbrev Mat := ℕ → ℕ → ℝ
abbrev Slots := ℕ → Fin 4
def Sy (A : Mat) : Prop := ∀ a b, A a b = A b a
def yv (s : Slots) (x : Om) : ℕ → Space
  | 0 => ez
  | a + 1 => x (s a)
def qq (n : ℕ) (A : Mat) (y : ℕ → Space) : ℝ := ∑ a ∈ range n, ∑ b ∈ range n, A a b * ⟪y a, y b⟫
def gs (k : ℕ) (A : Mat) (s : Slots) : Fn := fun x => Real.exp (-qq (k + 1) A (yv s x))
def supp (k : ℕ) (s : Slots) : ES := (range k).image s
def Inj (k : ℕ) (s : Slots) : Prop := ∀ a < k, ∀ b < k, s a = s b → a = b
instance (k s) : Decidable (Inj k s) := by unfold Inj; /-> ⊢ Decidable (∀ a < k, ∀ b < k, s a = s b → a = b) -/ infer_instance
def el (n : ℕ) (A : Mat) : Mat := fun a b => A a b - A n a / A n n * A n b

variable {A B : Mat} {s : Slots} {k p : ℕ} {S : ES}

lemma Sy.el (h : Sy A) (n) : Sy (el n A) := fun a b => by simp only [Q.el, h a b]; /-> ⊢ A b a - A n a / A n n * A n b = A b a - A n b / A n n * A n a -/ ring
lemma Inj.pred (h : Inj (k + 1) s) : Inj k s := fun a ha b hb => h a (by omega) b (by omega)
lemma mem_supp {a : ℕ} (h : a < k) : s a ∈ supp k s := mem_image_of_mem _ (mem_range.2 h)
lemma Inj.erase (h : Inj (k + 1) s) : (supp (k + 1) s).erase (s k) = supp k s := by
  rw [supp, range_add_one, image_insert, erase_insert, supp]
  --> ⊢ s k ∉ image s (range k)
  simp only [mem_image, mem_range, not_exists, not_and]
  --> ⊢ ∀ x < k, ¬s x = s k
  intro a ha e; have := h a (by omega) k (by omega) e; /-> a : ℕ;  ha : a < k;  e : s a = s k;  this : a = k  ⊢ False -/ omega

lemma gs_update (hA : Sy A) (h : Inj (k + 1) s) (x z) : gs (k + 1) A s (update x (s k) z) =
    Real.exp (-(qq (k + 1) A (yv s x) + 2 * ⟪z, ∑ a ∈ range (k + 1), A (k + 1) a • yv s x a⟫ + A (k + 1) (k + 1) * ⟪z, z⟫)) := by
  have e (a) (ha : a ∈ range (k + 1)) : yv s (update x (s k) z) a = yv s x a := by
    rw [mem_range] at ha
    --> ha : a < k + 1
    cases a with
    --> ha : 0 < k + 1  ⊢ yv s (update x (s k) z) 0 = yv s x 0
    | zero => rfl
    --> ha : a + 1 < k + 1  ⊢ yv s (update x (s k) z) (a + 1) = yv s x (a + 1)
    | succ a => exact update_of_ne (fun e => by have := h a (by omega) k (by omega) e; omega) _ _
  have e' : yv s (update x (s k) z) (k + 1) = z := update_self _ _ _
  unfold gs qq; congr 2
  --> ⊢ ∑ a ∈ range (k + 1 + 1), ∑ b ∈ range (k + 1 + 1), A a b * ⟪yv s (update x (s k) z) a, yv s (update x (s k) z) b⟫ = ∑ a ∈ range (k + 1), ∑ b ∈ range (k + 1), A a b * ⟪yv s x a, yv s x b⟫ + … + A (k + 1) (k + 1) * ⟪z, z⟫
  simp only [sum_range_succ _ (k + 1), sum_add_distrib, e']
  --> ⊢ ∑ x_1 ∈ range (k + 1), ∑ b ∈ range (k + 1), A x_1 b * ⟪yv s (update x (s k) z) x_1, yv s (update x (s k) z) b⟫ + ∑ x_1 ∈ range (k + 1), A x_1 (k + 1) * ⟪yv s (update x (s k) z) x_1, z⟫ + (∑ x_1 ∈ range (k + 1), A (k + 1) x_1 * ⟪z, yv s (update x (s k) z) x_1⟫ + A (k + 1) (k + 1) * ⟪z, z⟫) = …
  simp +contextual only [e, inner_sum, real_inner_smul_right, hA _ (k + 1), real_inner_comm z]
  --> ⊢ ∑ x_1 ∈ range (k + 1), ∑ x_2 ∈ range (k + 1), A x_1 x_2 * ⟪yv s x x_1, yv s x x_2⟫ + ∑ x_1 ∈ range (k + 1), A (k + 1) x_1 * ⟪z, yv s x x_1⟫ + (∑ x_1 ∈ range (k + 1), A (k + 1) x_1 * ⟪z, yv s x x_1⟫ + A (k + 1) (k + 1) * ⟪z, z⟫) = ∑ x_1 ∈ range (k + 1), ∑ x_2 ∈ range (k + 1), A x_1 x_2 * ⟪yv s x x_1, yv s x x_2⟫ + 2 * ∑ x_1 ∈ range (k + 1), A (k + 1) x_1 * ⟪z, yv s x x_1⟫ + A (k + 1) (k + 1) * ⟪z, z⟫
  ring

lemma I_gs (hA : Sy A) (h : Inj (k + 1) s) (pos : 0 < A (k + 1) (k + 1)) :
    I (s k) (gs (k + 1) A s) = (pp * gc (A (k + 1) (k + 1))) • gs k (el (k + 1) A) s := by
  funext x
  --> x : Om  ⊢ I (s k) (gs (k + 1) A s) x = ((pp * gc (A (k + 1) (k + 1))) • gs k (el (k + 1) A) s) x
  simp only [I, gs_update hA h, gauss_int pos, Pi.smul_apply, smul_eq_mul]
  --> ⊢ pp * gc (A (k + 1) (k + 1)) * Real.exp (⟪∑ a ∈ range (k + 1), A (k + 1) a • yv s x a, ∑ a ∈ range (k + 1), A (k + 1) a • yv s x a⟫ / A (k + 1) (k + 1) - qq (k + 1) A (yv s x)) = pp * gc (A (k + 1) (k + 1)) * gs k (el (k + 1) A) s x
  unfold gs qq; congr 2
  --> ⊢ … - ∑ a ∈ range (k + 1), ∑ b ∈ range (k + 1), A a b * ⟪yv s x a, yv s x b⟫ = -∑ a ∈ range (k + 1), ∑ b ∈ range (k + 1), el (k + 1) A a b * ⟪yv s x a, yv s x b⟫
  rw [sum_inner]
  --> ⊢ (∑ i ∈ range (k + 1), ⟪A (k + 1) i • yv s x i, …⟫) / A (k + 1) (k + 1) - … = …
  simp only [inner_sum, real_inner_smul_left, real_inner_smul_right, sum_div, ← sum_sub_distrib, ← sum_neg_distrib, el]
  --> ⊢ ∑ x_1 ∈ range (k + 1), ∑ x_2 ∈ range (k + 1), (A (k + 1) x_2 * (A (k + 1) x_1 * ⟪yv s x x_1, yv s x x_2⟫) / A (k + 1) (k + 1) - A x_1 x_2 * ⟪yv s x x_1, yv s x x_2⟫) = ∑ x_1 ∈ range (k + 1), ∑ x_2 ∈ range (k + 1), -((A x_1 x_2 - A (k + 1) x_1 / A (k + 1) (k + 1) * A (k + 1) x_2) * ⟪yv s x x_1, yv s x x_2⟫)
  exact sum_congr rfl fun a _ => sum_congr rfl fun b _ => by ring

lemma pivot_pos (hA : Sy A) (h : Inj (k + 1) s) (g : Good (supp (k + 1) s) 0 (gs (k + 1) A s)) : 0 < A (k + 1) (k + 1) := by
  by_contra! n
  --> n : A (k + 1) (k + 1) ≤ 0  ⊢ False
  have i := g.1.int (mem_supp k.lt_succ_self) 0
  --> i : Integrable (fun z => gs (k + 1) A s (update 0 (s k) z)) volume
  simp only [gs_update hA h] at i
  --> i : Integrable (fun z => Real.exp (-(qq (k + 1) A (yv s 0) + 2 * ⟪z, ∑ a ∈ range (k + 1), A (k + 1) a • yv s 0 a⟫ + A (k + 1) (k + 1) * ⟪z, z⟫))) volume
  generalize qq (k + 1) A (yv s 0) = c at i
  --> c : ℝ;  i : Integrable (fun z => Real.exp (-(c + … + A (k + 1) (k + 1) * ⟪z, z⟫))) volume
  generalize ∑ a ∈ range (k + 1), A (k + 1) a • yv s 0 a = w at i
  --> w : Space;  i : Integrable (fun z => Real.exp (-(c + 2 * ⟪z, w⟫ + A (k + 1) (k + 1) * ⟪z, z⟫))) volume
  have : Integrable fun _ : Space => Real.exp (-c) := (i.add i.comp_neg).mono' aestronglyMeasurable_const (.of_forall fun z => by
    --> z : Space
    --> ⊢ ‖Real.exp (-c)‖ ≤ ((fun z => Real.exp (-(c + 2 * ⟪z, w⟫ + A (k + 1) (k + 1) * ⟪z, z⟫))) + fun t => Real.exp (-(c + 2 * ⟪-t, w⟫ + A (k + 1) (k + 1) * ⟪-t, -t⟫))) z
    have := mul_nonpos_of_nonpos_of_nonneg n (real_inner_self_nonneg (x := z))
    --> this : A (k + 1) (k + 1) * ⟪z, z⟫ ≤ 0
    simp only [Real.norm_eq_abs, Real.abs_exp, Pi.add_apply, inner_neg_left, inner_neg_right, neg_neg]
    --> ⊢ Real.exp (-c) ≤ … + Real.exp (-(c + 2 * -⟪z, w⟫ + A (k + 1) (k + 1) * ⟪z, z⟫))
    rcases le_total ⟪z, w⟫ 0 with l | l
    --> l : ⟪z, w⟫ ≤ 0
    · exact le_add_of_le_of_nonneg (Real.exp_le_exp.2 (by linarith)) (by positivity)
    --> l : 0 ≤ ⟪z, w⟫
    · exact le_add_of_nonneg_of_le (by positivity) (Real.exp_le_exp.2 (by linarith)))
  --> this : Integrable (fun x => Real.exp (-c)) volume
  have := (integrable_const_iff.1 this).resolve_left (by positivity)
  --> this : IsFiniteMeasure volume
  exact measure_ne_top (volume : Measure Space) Set.univ (measure_univ_of_isAddLeftInvariant _)

lemma good_el (hA : Sy A) (h : Inj (k + 1) s) (g : Good (supp (k + 1) s) 0 (gs (k + 1) A s)) :
    Good (supp k s) 0 (gs k (el (k + 1) A) s) := by
  have pos := pivot_pos hA h g
  --> pos : 0 < A (k + 1) (k + 1)
  have := (g.I (mem_supp k.lt_succ_self)).smul (pp * gc (A (k + 1) (k + 1)))⁻¹
  --> this : Good (erase (supp (k + 1) s) (s k)) 0 ((pp * gc (A (k + 1) (k + 1)))⁻¹ • I (s k) (gs (k + 1) A s))
  rwa [I_gs hA h pos, h.erase, inv_smul_smul₀ (by unfold pp gc; positivity)] at this

def kf (c : ℕ) (s : Slots) : Fn := if c = 2 then cw (s 0) (s 1) else cn c (s 0)

lemma good_kf {F : Fn} (g : Good (supp k s) 0 F) {c : ℕ} (hk : 1 ≤ k) (hc : c = 2 → 2 ≤ k) (p) :
    Good (supp k s) p (kf c s ^ p * F) := by
  induction p with
  --> ⊢ Good (supp k s) 0 (kf c s ^ 0 * F)
  | zero => simpa
  | succ p ih =>
    --> ih : Good (supp k s) p (kf c s ^ p * F)  ⊢ Good (supp k s) (p + 1) (kf c s ^ (p + 1) * F)
    rw [pow_succ', mul_assoc]; nth_rw 1 [kf]; split_ifs with h
    --> h : c = 2  ⊢ Good (supp k s) (p + 1) (cw (s 0) (s 1) * (kf c s ^ p * F))
    · exact ih.cw (mem_supp hk) (mem_supp (hc h))
    --> h : ¬c = 2  ⊢ Good (supp k s) (p + 1) (cn c (s 0) * (kf c s ^ p * F))
    · exact ih.cn _ (mem_supp hk)

lemma centre_eq {c : ℕ} (h : c ≠ 2) : pn c = Numerics.centre c • ez := by simp [pn, zn, Numerics.centre, h]

lemma gs_one (hA : Sy A) (x) : gs 1 A s x = g1 (A 0 0) (A 1 0) (A 1 1) (x (s 0)) := by
  simp only [gs, qq, g1, sum_range_succ, sum_range_zero, yv, ez_ez, hA 0 1, real_inner_comm _ ez]; congr 1; /-> ⊢ -(0 + (0 + A 0 0 * 1 + A 1 0 * ⟪x (s 0), ez⟫) + (0 + A 1 0 * ⟪x (s 0), ez⟫ + A 1 1 * ⟪x (s 0), x (s 0)⟫)) = -(A 0 0 + 2 * A 1 0 * ⟪x (s 0), ez⟫ + A 1 1 * ⟪x (s 0), x (s 0)⟫) -/ ring

lemma int1 (hA : Sy A) (h : Inj 1 s) (g : Good (supp 1 s) 0 (gs 1 A s)) (hp : p ≤ 2) {c : ℕ} (hc : c ≠ 2) (d) :
    gc d * II (supp 1 s) (kf c s ^ p * gs 1 A s) 0 = pp ^ 1 * Numerics.k1 p (Numerics.centre c) d (A 0 0) (A 1 0) (A 1 1) := by
  rw [pow_one, ← k1_eq (pivot_pos hA h g) hp]
  --> ⊢ … = gc d * ∫ (z : Space), ‖z - Numerics.centre c • ez‖⁻¹ ^ p * g1 (A 0 0) (A 1 0) (A (0 + 1) (0 + 1)) z
  simp [supp, I, kf, hc, cn, gs_one hA, centre_eq hc]

def g2 (b00 b10 b11 b20 b21 b22 : ℝ) (z y : Space) : ℝ :=
  Real.exp (-((b00 + 2 * b10 * ⟪z, ez⟫ + b11 * ⟪z, z⟫) + 2 * ⟪y, b20 • ez + b21 • z⟫ + b22 * ⟪y, y⟫))

lemma k2n_eq {b00 b10 b11 b20 b21 b22 : ℝ} (h : 0 < b22) (h' : 0 < b11 - b21 / b22 * b21) (hp : p ≤ 2) (Z d : ℝ) :
    gc d * ∫ z, ∫ y, ‖z - Z • ez‖⁻¹ ^ p * g2 b00 b10 b11 b20 b21 b22 z y =
      pp ^ 2 * Numerics.k2n p Z (d * b22) b00 b10 b11 b20 b21 b22 := by
  simp only [Numerics.k2n]
  --> ⊢ … = pp ^ 2 * Numerics.k1 p Z (d * b22) (b00 - b20 / b22 * b20) (b10 - b21 / b22 * b20) (b11 - b21 / b22 * b21)
  rw [sq, mul_assoc, ← k1_eq h' hp, gc_mul d h, ← mul_assoc, ← integral_const_mul, ← integral_const_mul]
  --> ⊢ ∫ (a : Space), gc d * ∫ (y : Space), ‖a - Z • ez‖⁻¹ ^ p * g2 b00 b10 b11 b20 b21 b22 a y = ∫ (a : Space), pp * (gc d * gc b22) * (‖a - Z • ez‖⁻¹ ^ p * g1 (b00 - b20 / b22 * b20) (b10 - b21 / b22 * b20) (b11 - b21 / b22 * b21) a)
  congr 1; funext z
  --> z : Space
  --> ⊢ gc d * ∫ (y : Space), ‖z - Z • ez‖⁻¹ ^ p * g2 b00 b10 b11 b20 b21 b22 z y = pp * (gc d * gc b22) * (‖z - Z • ez‖⁻¹ ^ p * g1 (b00 - b20 / b22 * b20) (b10 - b21 / b22 * b20) (b11 - b21 / b22 * b21) z)
  simp only [integral_const_mul, g2, gauss_int h, g1]
  --> ⊢ gc d * (‖z - Z • ez‖⁻¹ ^ p * (pp * gc b22 * Real.exp (⟪b20 • ez + b21 • z, b20 • ez + b21 • z⟫ / b22 - (b00 + 2 * b10 * ⟪z, ez⟫ + b11 * ⟪z, z⟫)))) = pp * (gc d * gc b22) * (‖z - Z • ez‖⁻¹ ^ p * Real.exp (-(b00 - b20 / b22 * b20 + 2 * (b10 - b21 / b22 * b20) * ⟪z, ez⟫ + (b11 - b21 / b22 * b21) * ⟪z, z⟫)))
  have : ⟪b20 • ez + b21 • z, b20 • ez + b21 • z⟫ / b22 - (b00 + 2 * b10 * ⟪z, ez⟫ + b11 * ⟪z, z⟫) =
      -(b00 - b20 / b22 * b20 + 2 * (b10 - b21 / b22 * b20) * ⟪z, ez⟫ + (b11 - b21 / b22 * b21) * ⟪z, z⟫) := by
    simp only [inner_add_left, inner_add_right, real_inner_smul_left, real_inner_smul_right, real_inner_comm z ez, ez_ez]; /-> ⊢ (b20 * (b20 * 1) + b20 * (b21 * ⟪z, ez⟫) + (b21 * (b20 * ⟪z, ez⟫) + b21 * (b21 * ⟪z, z⟫))) / b22 - … = … -/ ring
  rw [this]; /-> ⊢ gc d * (‖z - Z • ez‖⁻¹ ^ p * (pp * gc b22 * …)) = pp * (gc d * gc b22) * (‖z - Z • ez‖⁻¹ ^ p * Real.exp (-(b00 - b20 / b22 * b20 + 2 * (b10 - b21 / b22 * b20) * ⟪z, ez⟫ + (b11 - b21 / b22 * b21) * ⟪z, z⟫))) -/ ring

lemma int2 (hA : Sy A) (h : Inj 2 s) (g : Good (supp 2 s) 0 (gs 2 A s)) (hp : p ≤ 2) (c d) :
    gc d * II (supp 2 s) (kf c s ^ p * gs 2 A s) 0 =
      pp ^ 2 * Numerics.k2 p c (Numerics.centre c) d (A 0 0) (A 1 0) (A 1 1) (A 2 0) (A 2 1) (A 2 2) := by
  have p2 : 0 < A 2 2 := pivot_pos hA h g
  have p1 : 0 < A 1 1 - A 2 1 / A 2 2 * A 2 1 := pivot_pos (hA.el 2) h.pred (good_el hA h g)
  have ne : s 0 ≠ s 1 := fun e => by simpa using h 0 (by omega) 1 (by omega) e
  have G : Dec _ 2 _ := (good_kf g (c := c) (by omega) (fun _ => le_rfl) p).1.up hp
  --> G : Dec (supp 2 s) 2 (kf c s ^ p * gs 2 A s)
  have e (x) : gs 2 A s x = g2 (A 0 0) (A 1 0) (A 1 1) (A 2 0) (A 2 1) (A 2 2) (x (s 0)) (x (s 1)) := by
    simp only [gs, qq, g2, sum_range_succ, sum_range_zero, yv, ez_ez, hA 0 1, hA 0 2, hA 1 2, real_inner_comm (x _) ez,
      inner_add_right, real_inner_smul_right, real_inner_comm (x (s 1)) (x (s 0))]; congr 1; /-> ⊢ -(0 + (0 + A 0 0 * 1 + A 1 0 * ⟪x (s 0), ez⟫ + A 2 0 * ⟪x (s 1), ez⟫) + (0 + A 1 0 * ⟪x (s 0), ez⟫ + A 1 1 * ⟪x (s 0), x (s 0)⟫ + A 2 1 * ⟪x (s 1), x (s 0)⟫) + (0 + A 2 0 * ⟪x (s 1), ez⟫ + A 2 1 * ⟪x (s 1), x (s 0)⟫ + A 2 2 * ⟪x (s 1), x (s 1)⟫)) = -(A 0 0 + 2 * A 1 0 * ⟪x (s 0), ez⟫ + A 1 1 * ⟪x (s 0), x (s 0)⟫ + 2 * (A 2 0 * ⟪x (s 1), ez⟫ + A 2 1 * ⟪x (s 1), x (s 0)⟫) + A 2 2 * ⟪x (s 1), x (s 1)⟫) -/ ring
  have m : Measurable fun q : Space × Space => (kf c s ^ p * gs 2 A s) (update (update 0 (s 0) q.1) (s 1) q.2) := G.1.comp (by fun_prop)
  have i := (integrable_prod_iff (μ := volume) (ν := volume) m.aestronglyMeasurable).2
    ⟨.of_forall fun z => G.int (mem_supp one_lt_two) (update 0 (s 0) z),
      (G.abs.I (mem_supp one_lt_two)).int (mem_erase.2 ⟨ne, mem_supp two_pos⟩) 0⟩
  --> i : Integrable (fun q => (kf c s ^ p * gs 2 A s) (update (update 0 (s 0) q.1) (s 1) q.2)) (volume.prod volume)
  rw [II_erase G (mem_supp one_lt_two), h.erase, show supp 1 s = {s 0} by simp [supp], II_single]
  --> ⊢ gc d * I (s 0) (I (s 1) (kf c s ^ p * gs 2 A s)) 0 = …
  by_cases hc : c = 2
  --> hc : c = 2
  · simp only [I, kf, hc, if_true, cw, e, Pi.mul_apply, Pi.pow_apply, update_self, update_of_ne ne, Numerics.k2, Numerics.centre] at i ⊢
    --> i : Integrable (fun q => ‖q.1 - q.2‖⁻¹ ^ p * g2 (A 0 0) (A 1 0) (A 1 1) (A 2 0) (A 2 1) (A 2 2) q.1 q.2) (volume.prod volume)
    --> ⊢ gc d * ∫ (z : Space) (z_1 : Space), ‖z - z_1‖⁻¹ ^ p * g2 (A 0 0) (A 1 0) (A 1 1) (A 2 0) (A 2 1) (A 2 2) z z_1 = pp ^ 2 * Numerics.k2n p 0 (d * (A 2 2 + A 2 1 + (A 2 1 + A 1 1))) (A 0 0) (A 1 0) (A 1 1) (A 2 0 + A 1 0) (A 2 1 + A 1 1) (A 2 2 + A 2 1 + (A 2 1 + A 1 1))
    have D : 0 < A 1 1 * A 2 2 - A 2 1 ^ 2 := by have := mul_pos p1 p2; field_simp at this; /-> this : 0 < A 1 1 * A 2 2 - A 2 1 ^ 2 -/ linarith
    have q2 : 0 < A 2 2 + A 2 1 + (A 2 1 + A 1 1) := by nlinarith [sq_nonneg (A 2 2 + A 2 1)]
    rw [← k2n_eq q2 (by rw [sub_pos, div_mul_eq_mul_div, div_lt_iff₀ q2]; linarith) hp]
    --> ⊢ … = gc d * ∫ (z : Space) (y : Space), ‖z - 0 • ez‖⁻¹ ^ p * g2 (A 0 0) (A 1 0) (A 1 1) (A 2 0 + A 1 0) (A 2 1 + A 1 1) (A 2 2 + A 2 1 + (A 2 1 + A 1 1)) z y
    congr 1
    --> ⊢ ∫ (z : Space) (z_1 : Space), ‖z - z_1‖⁻¹ ^ p * g2 (A 0 0) (A 1 0) (A 1 1) (A 2 0) (A 2 1) (A 2 2) z z_1 = ∫ (z : Space) (y : Space), ‖z - 0 • ez‖⁻¹ ^ p * g2 (A 0 0) (A 1 0) (A 1 1) (A 2 0 + A 1 0) (A 2 1 + A 1 1) (A 2 2 + A 2 1 + (A 2 1 + A 1 1)) z y
    set f := fun z y : Space => ‖z - y‖⁻¹ ^ p * g2 (A 0 0) (A 1 0) (A 1 1) (A 2 0) (A 2 1) (A 2 2) z y
    calc _ = ∫ y, ∫ z, f z y := integral_integral_swap (f := f) i
      _ = ∫ y, ∫ z, f (z + y) y := by congr 1; funext y; /-> y : Space  ⊢ ∫ (z : Space), f z y = ∫ (z : Space), f (z + y) y -/ exact (integral_add_right_eq_self (f · y) y).symm
      _ = ∫ z, ∫ y, f (z + y) y := (integral_integral_swap (f := fun z y => f (z + y) y)
        ((measurePreserving_add_prod volume volume).integrable_comp_of_integrable i)).symm
      _ = _ := by
        congr 1; funext z; congr 1; funext y
        --> z y : Space  ⊢ f (z + y) y = …
        simp only [f, g2, add_sub_cancel_right, zero_smul, sub_zero, inner_add_left, inner_add_right, real_inner_smul_right, real_inner_comm y z]
        --> ⊢ ‖z‖⁻¹ ^ p * Real.exp (-(A 0 0 + 2 * A 1 0 * (⟪z, ez⟫ + ⟪y, ez⟫) + A 1 1 * (⟪z, z⟫ + ⟪y, z⟫ + (⟪y, z⟫ + ⟪y, y⟫)) + 2 * (A 2 0 * ⟪y, ez⟫ + A 2 1 * (⟪y, z⟫ + ⟪y, y⟫)) + A 2 2 * ⟪y, y⟫)) = ‖z‖⁻¹ ^ p * Real.exp (-(A 0 0 + 2 * A 1 0 * ⟪z, ez⟫ + A 1 1 * ⟪z, z⟫ + 2 * ((A 2 0 + A 1 0) * ⟪y, ez⟫ + (A 2 1 + A 1 1) * ⟪y, z⟫) + (A 2 2 + A 2 1 + (A 2 1 + A 1 1)) * ⟪y, y⟫))
        congr 2; /-> ⊢ -(A 0 0 + 2 * A 1 0 * (⟪z, ez⟫ + ⟪y, ez⟫) + A 1 1 * (⟪z, z⟫ + ⟪y, z⟫ + (⟪y, z⟫ + ⟪y, y⟫)) + 2 * (A 2 0 * ⟪y, ez⟫ + A 2 1 * (⟪y, z⟫ + ⟪y, y⟫)) + A 2 2 * ⟪y, y⟫) = -(A 0 0 + 2 * A 1 0 * ⟪z, ez⟫ + A 1 1 * ⟪z, z⟫ + 2 * ((A 2 0 + A 1 0) * ⟪y, ez⟫ + (A 2 1 + A 1 1) * ⟪y, z⟫) + (A 2 2 + A 2 1 + (A 2 1 + A 1 1)) * ⟪y, y⟫) -/ ring
  --> hc : ¬c = 2
  · simp only [I, kf, hc, if_false, cn, e, Pi.mul_apply, Pi.pow_apply, update_self, update_of_ne ne, Numerics.k2, centre_eq hc]
    --> ⊢ gc d * ∫ (z : Space) (z_1 : Space), ‖z - Numerics.centre c • ez‖⁻¹ ^ p * g2 (A 0 0) (A 1 0) (A 1 1) (A 2 0) (A 2 1) (A 2 2) z z_1 = pp ^ 2 * Numerics.k2n p (Numerics.centre c) (d * A 2 2) (A 0 0) (A 1 0) (A 1 1) (A 2 0) (A 2 1) (A 2 2)
    exact k2n_eq p2 p1 hp _ _

lemma int_step (hk : 2 ≤ k) (hA : Sy A) (h : Inj (k + 1) s) (g : Good (supp (k + 1) s) 0 (gs (k + 1) A s)) (hp : p ≤ 2) (c d) :
    gc d * II (supp (k + 1) s) (kf c s ^ p * gs (k + 1) A s) 0 =
      pp * (gc (d * A (k + 1) (k + 1)) * II (supp k s) (kf c s ^ p * gs k (el (k + 1) A) s) 0) := by
  have pos := pivot_pos hA h g
  --> pos : 0 < A (k + 1) (k + 1)
  have G : Dec _ 2 _ := (good_kf g (c := c) (by omega) (by omega) p).1.up hp
  --> G : Dec (supp (k + 1) s) 2 (kf c s ^ p * gs (k + 1) A s)
  have n (a) (ha : a < 2) : s a ≠ s k := fun e => by have := h a (by omega) k (by omega) e; /-> a : ℕ;  ha : a < 2;  e : s a = s k;  this : a = k  ⊢ False -/ omega
  have : Ind (s k) (kf c s ^ p) := fun x z => by unfold kf; /-> x : Fin 4 → Space;  z : Space  ⊢ ((if c = 2 then cw (s 0) (s 1) else cn c (s 0)) ^ p) (update x (s k) z) = ((if c = 2 then cw (s 0) (s 1) else cn c (s 0)) ^ p) x -/ split_ifs <;> simp [cw, cn, n]
  rw [II_erase G (mem_supp k.lt_succ_self), h.erase, I_mul this, I_gs hA h pos, mul_smul_comm, II_smul, gc_mul d pos]
  --> ⊢ gc d * ((pp * gc (A (k + 1) (k + 1))) • II (supp k s) …) 0 = pp * (gc d * gc (A (k + 1) (k + 1)) * II (supp k s) (kf c s ^ p * gs k (el (k + 1) A) s) 0)
  simp only [Pi.smul_apply, smul_eq_mul]; /-> ⊢ gc d * (pp * gc (A (k + 1) (k + 1)) * …) = pp * (gc d * gc (A (k + 1) (k + 1)) * II (supp k s) (kf c s ^ p * gs k (el (k + 1) A) s) 0) -/ ring

def kk (k p c : ℕ) (B : Mat) : ℝ :=
  if k = 1 then Numerics.k1 p (Numerics.centre c) 1 (B 0 0) (B 1 0) (B 1 1)
  else if k = 2 then Numerics.k2 p c (Numerics.centre c) 1 (B 0 0) (B 1 0) (B 1 1) (B 2 0) (B 2 1) (B 2 2)
  else if k = 3 then Numerics.k3 p c (Numerics.centre c) 1 (B 0 0) (B 1 0) (B 1 1) (B 2 0) (B 2 1) (B 2 2) (B 3 0) (B 3 1) (B 3 2) (B 3 3)
  else Numerics.k4 p c (Numerics.centre c) 1 (B 0 0) (B 1 0) (B 1 1) (B 2 0) (B 2 1) (B 2 2) (B 3 0) (B 3 1) (B 3 2) (B 3 3)
    (B 4 0) (B 4 1) (B 4 2) (B 4 3) (B 4 4)

lemma int_gs {c : ℕ} (k1 : 1 ≤ k) (k4 : k ≤ 4) (hc : c = 2 → 2 ≤ k) (hp : p ≤ 2) (hA : Sy A) (h : Inj k s)
    (g : Good (supp k s) 0 (gs k A s)) : II (supp k s) (kf c s ^ p * gs k A s) 0 = pp ^ k * kk k p c A := by
  have e (x : ℝ) : x = gc 1 * x := by simp [gc]
  rw [e (II _ _ _)]
  --> ⊢ gc 1 * II (supp k s) (kf c s ^ p * gs k A s) 0 = pp ^ k * kk k p c A
  interval_cases k
  --> k1 : 1 ≤ 1;  k4 : 1 ≤ 4;  hc : c = 2 → 2 ≤ 1;  h : Inj 1 s;  g : Good (supp 1 s) 0 (gs 1 A s)
  --> ⊢ gc 1 * II (supp 1 s) (kf c s ^ p * gs 1 A s) 0 = pp ^ 1 * kk 1 p c A
  · exact int1 hA h g hp (by omega) 1
  --> k1 : 1 ≤ 2;  k4 : 2 ≤ 4;  hc : c = 2 → 2 ≤ 2;  h : Inj 2 s;  g : Good (supp 2 s) 0 (gs 2 A s)
  --> ⊢ gc 1 * II (supp 2 s) (kf c s ^ p * gs 2 A s) 0 = pp ^ 2 * kk 2 p c A
  · exact int2 hA h g hp c 1
  --> k1 : 1 ≤ 3;  k4 : 3 ≤ 4;  hc : c = 2 → 2 ≤ 3;  h : Inj 3 s;  g : Good (supp 3 s) 0 (gs 3 A s)
  --> ⊢ gc 1 * II (supp 3 s) (kf c s ^ p * gs 3 A s) 0 = pp ^ 3 * kk 3 p c A
  · rw [int_step le_rfl hA h g hp, int2 (hA.el _) h.pred (good_el hA h g) hp, ← mul_assoc, ← pow_succ']; /-> ⊢ pp ^ (2 + 1) * Numerics.k2 p c (Numerics.centre c) (1 * A (2 + 1) (2 + 1)) (el (2 + 1) A 0 0) (el (2 + 1) A 1 0) (el (2 + 1) A 1 1) (el (2 + 1) A 2 0) (el (2 + 1) A 2 1) (el (2 + 1) A 2 2) = pp ^ 3 * kk 3 p c A -/ rfl
  --> k1 : 1 ≤ 4;  k4 : 4 ≤ 4;  hc : c = 2 → 2 ≤ 4;  h : Inj 4 s;  g : Good (supp 4 s) 0 (gs 4 A s)
  --> ⊢ gc 1 * II (supp 4 s) (kf c s ^ p * gs 4 A s) 0 = pp ^ 4 * kk 4 p c A
  · have g3 := good_el hA h g
    --> g3 : Good (supp 3 s) 0 (gs 3 (el (3 + 1) A) s)
    rw [int_step (by omega) hA h g hp, int_step le_rfl (hA.el _) h.pred g3 hp,
      int2 ((hA.el _).el _) h.pred.pred (good_el (hA.el _) h.pred g3) hp, ← mul_assoc pp (pp ^ 2), ← pow_succ', ← mul_assoc, ← pow_succ']; /-> ⊢ pp ^ (2 + 1 + 1) * Numerics.k2 p c (Numerics.centre c) (1 * A (3 + 1) (3 + 1) * el (3 + 1) A (2 + 1) (2 + 1)) (el (2 + 1) (el (3 + 1) A) 0 0) (el (2 + 1) (el (3 + 1) A) 1 0) (el (2 + 1) (el (3 + 1) A) 1 1) (el (2 + 1) (el (3 + 1) A) 2 0) (el (2 + 1) (el (3 + 1) A) 2 1) (el (2 + 1) (el (3 + 1) A) 2 2) = pp ^ 4 * kk 4 p c A -/ rfl

end Q
end
open MeasureTheory
noncomputable section
namespace Q
open Function Finset
open scoped RealInnerProductSpace

def Valid : Prop := ∀ k < 4, ∀ i < Numerics.size k + 1, 0 < Numerics.fine k i ∧ Numerics.fine k i < Numerics.wide k i ∧
  (Numerics.psd k fun a b => Numerics.base k i (a + 1) (b + 1) - Numerics.wide k i * Numerics.lap k i (a + 1) (b + 1) - if a = b then 0.000001 else 0) ∧
  (Numerics.psd k fun a b => Numerics.base k i (a + 1) (b + 1) + Numerics.wide k i * Numerics.lap k i (a + 1) (b + 1) - if a = b then 0.000001 else 0)

variable {A : Mat} {s e : Slots} {k p q p' : ℕ} {S T U C C' C2 C3 S2 : ES} {F G L M F' L' : Fn} {r r' n v v' : ℝ}

lemma psd_vec (h : Numerics.psd k A) (y : ℕ → Space) : 0 ≤ qq k A y := by
  have := sum_nonneg fun (c : Fin 3) (_ : c ∈ univ) => h fun a => y a c
  --> this : 0 ≤ ∑ i, ∑ i_1 ∈ range k, ∑ j ∈ range k, (y i_1).ofLp i * A i_1 j * (y j).ofLp i
  rw [sum_comm] at this
  --> this : 0 ≤ ∑ y_1 ∈ range k, ∑ x, ∑ j ∈ range k, (y y_1).ofLp x * A y_1 j * (y j).ofLp x
  refine this.trans_eq (sum_congr rfl fun a _ => ?_)
  --> a : ℕ;  x✝ : a ∈ range k
  --> ⊢ ∑ x, ∑ j ∈ range k, (y a).ofLp x * A a j * (y j).ofLp x = ∑ b ∈ range k, A a b * ⟪y a, y b⟫
  rw [sum_comm]
  --> ⊢ ∑ y_1 ∈ range k, ∑ x, (y a).ofLp x * A a y_1 * (y y_1).ofLp x = ∑ b ∈ range k, A a b * ⟪y a, y b⟫
  refine sum_congr rfl fun b _ => ?_
  --> b : ℕ;  x✝ : b ∈ range k  ⊢ ∑ x, (y a).ofLp x * A a b * (y b).ofLp x = A a b * ⟪y a, y b⟫
  rw [PiLp.inner_apply, mul_sum]
  --> ⊢ ∑ x, (y a).ofLp x * A a b * (y b).ofLp x = ∑ i, A a b * ⟪(y a).ofLp i, (y b).ofLp i⟫
  exact sum_congr rfl fun c _ => by simp; /-> c : Fin 3;  x✝ : c ∈ univ  ⊢ (y a).ofLp c * A a b * (y b).ofLp c = A a b * ((y b).ofLp c * (y a).ofLp c) -/ ring

lemma good_gs {ε : ℝ} (hε : 0 < ε) (h : Numerics.psd k fun a b => A (a + 1) (b + 1) - if a = b then ε else 0) (s) :
    Good (supp k s) 0 (gs k A s) := by
  have cy (a) : Continuous fun x => yv s x a := by cases a; /-> ⊢ Continuous fun x => yv s x 0 -/ exacts [continuous_const, continuous_apply _]
  refine ⟨⟨Continuous.measurable (by unfold gs qq; /-> ⊢ Continuous fun x => Real.exp (-∑ a ∈ range (k + 1), ∑ b ∈ range (k + 1), A a b * ⟪yv s x a, yv s x b⟫) -/ fun_prop),
    Real.exp (∑ a ∈ range k, (A (a + 1) 0 + A 0 (a + 1)) ^ 2 / (2 * ε) - A 0 0), ε / 2, by positivity, by positivity, fun x => ?_⟩, fun i hi x z => ?_⟩
  --> x : Om
  --> ⊢ |gs k A s x| ≤ Real.exp (∑ a ∈ range k, (A (a + 1) 0 + A 0 (a + 1)) ^ 2 / (2 * ε) - A 0 0) * gw (supp k s) (ε / 2) x * sg x ^ 0
  · have h1 := psd_vec h fun a => x (s a)
    --> h1 : 0 ≤ qq k (fun a b => A (a + 1) (b + 1) - if a = b then ε else 0) fun a => x (s a)
    have h2 : ∑ i ∈ supp k s, ‖x i‖ ^ 2 ≤ ∑ a ∈ range k, ‖x (s a)‖ ^ 2 := sum_image_le_of_nonneg fun _ _ => by positivity
    have h3 : 0 ≤ ∑ a ∈ range k, (A (a + 1) 0 * ⟪x (s a), ez⟫ + A 0 (a + 1) * ⟪ez, x (s a)⟫ +
        (A (a + 1) 0 + A 0 (a + 1)) ^ 2 / (2 * ε) + ε / 2 * ‖x (s a)‖ ^ 2) := sum_nonneg fun a _ => by
      --> a : ℕ;  x✝ : a ∈ range k
      --> ⊢ 0 ≤ A (a + 1) 0 * ⟪x (s a), ez⟫ + A 0 (a + 1) * ⟪ez, x (s a)⟫ + … + ε / 2 * ‖x (s a)‖ ^ 2
      have := div_nonneg (real_inner_self_nonneg (x := ε • x (s a) + (A (a + 1) 0 + A 0 (a + 1)) • ez)) (by positivity : 0 ≤ 2 * ε)
      --> this : 0 ≤ ⟪ε • x (s a) + (A (a + 1) 0 + A 0 (a + 1)) • ez, ε • x (s a) + (A (a + 1) 0 + A 0 (a + 1)) • ez⟫ / (2 * ε)
      refine this.trans_eq ?_
      --> ⊢ ⟪ε • x (s a) + (A (a + 1) 0 + A 0 (a + 1)) • ez, ε • x (s a) + (A (a + 1) 0 + A 0 (a + 1)) • ez⟫ / (2 * ε) = …
      rw [← real_inner_self_eq_norm_sq]
      --> ⊢ … = … + ε / 2 * ⟪x (s a), x (s a)⟫
      simp only [inner_add_left, inner_add_right, real_inner_smul_left, real_inner_smul_right, real_inner_comm (x _) ez, ez_ez]
      --> ⊢ (ε * (ε * ⟪x (s a), x (s a)⟫) + ε * ((A (a + 1) 0 + A 0 (a + 1)) * ⟪x (s a), ez⟫) + ((A (a + 1) 0 + A 0 (a + 1)) * (ε * ⟪x (s a), ez⟫) + (A (a + 1) 0 + A 0 (a + 1)) * ((A (a + 1) 0 + A 0 (a + 1)) * 1))) / (2 * ε) = A (a + 1) 0 * ⟪x (s a), ez⟫ + A 0 (a + 1) * ⟪x (s a), ez⟫ + … + ε / 2 * ⟪x (s a), x (s a)⟫
      field_simp; /-> ⊢ ε * (ε * ⟪x (s a), x (s a)⟫ + (A (a + 1) 0 + A 0 (a + 1)) * ⟪x (s a), ez⟫) + (A (a + 1) 0 + A 0 (a + 1)) * (ε * ⟪x (s a), ez⟫ + (A (a + 1) 0 + A 0 (a + 1))) = (A (a + 1) 0 + A 0 (a + 1)) * (ε * ⟪x (s a), ez⟫ * 2 + (A (a + 1) 0 + A 0 (a + 1))) + ε ^ 2 * ⟪x (s a), x (s a)⟫ -/ ring
    simp +contextual only [qq, sub_mul, sum_sub_distrib, ite_mul, zero_mul, sum_ite_eq, if_true, real_inner_self_eq_norm_sq, ← mul_sum] at h1
    --> h1 : 0 ≤ ∑ x_1 ∈ range k, ∑ x_2 ∈ range k, A (x_1 + 1) (x_2 + 1) * ⟪x (s x_1), x (s x_2)⟫ - ε * ∑ i ∈ range k, ‖x (s i)‖ ^ 2
    simp only [sum_add_distrib, ← mul_sum] at h3
    --> h3 : 0 ≤ ∑ x_1 ∈ range k, A (x_1 + 1) 0 * ⟪x (s x_1), ez⟫ + ∑ x_1 ∈ range k, A 0 (x_1 + 1) * ⟪ez, x (s x_1)⟫ + ∑ x ∈ range k, (A (x + 1) 0 + A 0 (x + 1)) ^ 2 / (2 * ε) + ε / 2 * ∑ i ∈ range k, ‖x (s i)‖ ^ 2
    simp only [gs, gw, Real.abs_exp, pow_zero, mul_one, ← Real.exp_add, Real.exp_le_exp, qq, sum_range_succ', yv, ez_ez, sum_add_distrib]
    --> ⊢ -(∑ x_1 ∈ range k, ∑ x_2 ∈ range k, A (x_1 + 1) (x_2 + 1) * ⟪x (s x_1), x (s x_2)⟫ + ∑ x_1 ∈ range k, A 0 (x_1 + 1) * ⟪ez, x (s x_1)⟫ + (∑ x_1 ∈ range k, A (x_1 + 1) 0 * ⟪x (s x_1), ez⟫ + A 0 0)) ≤ … - A 0 0 + -(ε / 2) * ∑ i ∈ supp k s, ‖x i‖ ^ 2
    nlinarith
  --> i : Fin 4;  hi : i ∉ supp k s;  x : Fin 4 → Space;  z : Space  ⊢ gs k A s (update x i z) = gs k A s x
  · have e (a) (ha : a ∈ range (k + 1)) : yv s (update x i z) a = yv s x a := by
      rw [mem_range] at ha
      --> ha : a < k + 1
      cases a with
      --> ha : 0 < k + 1  ⊢ yv s (update x i z) 0 = yv s x 0
      | zero => rfl
      --> ha : a + 1 < k + 1  ⊢ yv s (update x i z) (a + 1) = yv s x (a + 1)
      | succ a => exact update_of_ne (ne_of_mem_of_not_mem (mem_supp (by omega)) hi) _ _
    simp +contextual only [gs, qq, e]

lemma sy_base (k i) : Sy (Numerics.base k i) := fun a b => by simp only [Numerics.base, max_comm, min_comm]
lemma sy_lap (k i) : Sy (Numerics.lap k i) := fun a b => by simp only [Numerics.lap, and_comm, mul_comm]
lemma sy_mat (L t : ℕ) : Sy (Numerics.mat L t) := fun a b => by simp only [Numerics.mat, sy_base _ _ a b, sy_lap _ _ a b]

lemma entry_lt (L t : ℕ) : Numerics.entry L t < Numerics.size (L % 4) + 1 := Nat.lt_succ_of_le (min_le_right _ _)

lemma good_prim (hv : Valid) (L t : ℕ) (s) : Good (supp (L % 4) s) 0 (gs (L % 4) (Numerics.mat L t) s) := by
  have H (t) := hv (L % 4) (by omega) _ (entry_lt L t)
  obtain ⟨u, h, hh, e⟩ : ∃ u h, |h| ≤ Numerics.wide (L % 4) (Numerics.entry L u) ∧ ∀ a b, Numerics.mat L t a b =
      Numerics.base (L % 4) (Numerics.entry L u) a b - h * Numerics.lap (L % 4) (Numerics.entry L u) a b := by
    by_cases m : Numerics.mode L = 0
    --> m : Numerics.mode L = 0
    · exact ⟨t, 0, by simpa using ((H t).1.trans (H t).2.1).le, by simp [Numerics.mat, m]⟩
    --> m : ¬Numerics.mode L = 0
    · refine ⟨t / 2, _, ?_, fun a b => if_neg m⟩
      --> ⊢ |Numerics.sign t * if Numerics.mode L = 1 then Numerics.fine (L % 4) (Numerics.entry L (t / 2)) else Numerics.wide (L % 4) (Numerics.entry L (t / 2))| ≤ Numerics.wide (L % 4) (Numerics.entry L (t / 2))
      obtain ⟨a, b, -⟩ := H (t / 2)
      --> a : 0 < Numerics.fine (L % 4) (Numerics.entry L (t / 2))
      --> b : Numerics.fine (L % 4) (Numerics.entry L (t / 2)) < Numerics.wide (L % 4) (Numerics.entry L (t / 2))
      unfold Numerics.sign; rw [abs_le]; /-> ⊢ (-… ≤ (if t % 2 = 0 then 1 else -1) * if Numerics.mode L = 1 then Numerics.fine (L % 4) (Numerics.entry L (t / 2)) else …) ∧ ((if t % 2 = 0 then 1 else -1) * if Numerics.mode L = 1 then Numerics.fine (L % 4) (Numerics.entry L (t / 2)) else Numerics.wide (L % 4) (Numerics.entry L (t / 2))) ≤ Numerics.wide (L % 4) (Numerics.entry L (t / 2)) -/ split_ifs <;> constructor <;> linarith
  obtain ⟨a, b, p1, p2⟩ := H u
  --> a : 0 < Numerics.fine (L % 4) (Numerics.entry L u)
  --> b : Numerics.fine (L % 4) (Numerics.entry L u) < Numerics.wide (L % 4) (Numerics.entry L u)
  --> p1 : Numerics.psd (L % 4) fun a b => Numerics.base (L % 4) (Numerics.entry L u) (a + 1) (b + 1) - Numerics.wide (L % 4) (Numerics.entry L u) * Numerics.lap (L % 4) (Numerics.entry L u) (a + 1) (b + 1) - if a = b then 1e-6 else 0
  --> p2 : Numerics.psd (L % 4) fun a b => Numerics.base (L % 4) (Numerics.entry L u) (a + 1) (b + 1) + Numerics.wide (L % 4) (Numerics.entry L u) * Numerics.lap (L % 4) (Numerics.entry L u) (a + 1) (b + 1) - if a = b then 1e-6 else 0
  refine good_gs (ε := 0.000001) (by norm_num) (fun x => ?_) s
  --> x : ℕ → ℝ
  rw [abs_le] at hh
  --> hh : -Numerics.wide (L % 4) (Numerics.entry L u) ≤ h ∧ h ≤ Numerics.wide (L % 4) (Numerics.entry L u)
  have := add_nonneg (mul_nonneg (sub_nonneg.2 hh.1) (p1 x)) (mul_nonneg (sub_nonneg.2 hh.2) (p2 x))
  refine nonneg_of_mul_nonneg_right (this.trans_eq ?_) (mul_pos two_pos (a.trans b))
  simp only [mul_sum, ← sum_add_distrib, e]
  exact sum_congr rfl fun _ _ => sum_congr rfl fun _ _ => by ring

def sl (i j l m : Fin 4) : Slots := fun a => if a = 0 then i else if a = 1 then j else if a = 2 then l else m

irreducible_def lst (L : ℕ) (i j l : Fin 4) : Fn :=
  ∑ t ∈ range (Numerics.length L), Numerics.coef L t • gs (L % 4) (Numerics.mat L t) (sl i j l l)
irreducible_def klst (L : ℕ) (i j l : Fin 4) : Fn :=
  ∑ t ∈ range (Numerics.length L), Numerics.coef L t •
    ((fun x => qq (L % 4 + 1) (Numerics.lap (L % 4) (Numerics.entry L t)) (yv (sl i j l l) x)) * gs (L % 4) (Numerics.mat L t) (sl i j l l))

lemma gl (hv : Valid) {L : ℕ} {i j l} (h : supp (L % 4) (sl i j l l) = S) : Good S 0 (lst L i j l) := by
  rw [lst_def, ← h]; /-> ⊢ Good (supp (L % 4) (sl i j l l)) 0 (∑ t ∈ range (Numerics.length L), Numerics.coef L t • gs (L % 4) (Numerics.mat L t) (sl i j l l)) -/ exact Good.sum _ fun t _ => (good_prim hv L t _).smul _

structure Fam (k : ℕ) (e : Slots) (S : ES) (F : Fn) (n : ℕ) (c : ℕ → ℝ) (B : ℕ → Mat) : Prop where
  eq : F = ∑ t ∈ range n, c t • gs k (B t) e
  sy : ∀ t, Sy (B t)
  good : ∀ t, Good S 0 (gs k (B t) e)

def IsL (k : ℕ) (e : Slots) (S : ES) (F : Fn) (L P : ℕ) : Prop :=
  Fam k e S F (Numerics.length L) (Numerics.coef L) (Numerics.placed L P)

lemma placed_eq (L P t a b : ℕ) : Numerics.placed L P t a b = ∑ c ∈ range (L % 4 + 1), ∑ d ∈ range (L % 4 + 1),
    if Numerics.pos P c = a then if Numerics.pos P d = b then Numerics.mat L t c d else 0 else 0 := by
  simp only [Numerics.placed, sum_ite_irrel, sum_const_zero]

lemma isL (hv : Valid) {L P : ℕ} {i j l}
    (h : supp (L % 4) (sl i j l l) = S ∧ ∀ a < L % 4, P / 4 ^ a % 4 < k ∧ e (P / 4 ^ a % 4) = sl i j l l a) :
    IsL k e S (lst L i j l) L P := by
  have E (t) : gs k (Numerics.placed L P t) e = gs (L % 4) (Numerics.mat L t) (sl i j l l) := by
    funext x; unfold gs qq; congr 2
    --> x : Om
    --> ⊢ ∑ a ∈ range (k + 1), ∑ b ∈ range (k + 1), Numerics.placed L P t a b * ⟪yv e x a, yv e x b⟫ = ∑ a ∈ range (L % 4 + 1), ∑ b ∈ range (L % 4 + 1), Numerics.mat L t a b * ⟪yv (sl i j l l) x a, yv (sl i j l l) x b⟫
    have H (a) (ha : a ∈ range (L % 4 + 1)) : Numerics.pos P a ∈ range (k + 1) ∧ yv e x (Numerics.pos P a) = yv (sl i j l l) x a := by
      rw [mem_range] at ha
      --> ha : a < L % 4 + 1
      cases a with
      --> ha : 0 < L % 4 + 1
      --> ⊢ Numerics.pos P 0 ∈ range (k + 1) ∧ yv e x (Numerics.pos P 0) = yv (sl i j l l) x 0
      | zero => simp [Numerics.pos, yv]
      --> ha : a + 1 < L % 4 + 1
      --> ⊢ Numerics.pos P (a + 1) ∈ range (k + 1) ∧ yv e x (Numerics.pos P (a + 1)) = yv (sl i j l l) x (a + 1)
      | succ a => have := h.2 a (by omega); /-> this : P / 4 ^ a % 4 < k ∧ e (P / 4 ^ a % 4) = sl i j l l a -/ simp [Numerics.pos, yv, this]
    simp only [placed_eq, sum_mul, sum_comm (s := range (k + 1)) (t := range (L % 4 + 1))]
    --> ⊢ ∑ x_1 ∈ range (L % 4 + 1), ∑ y ∈ range (L % 4 + 1), ∑ x_2 ∈ range (k + 1), ∑ x_3 ∈ range (k + 1), (if Numerics.pos P x_1 = x_2 then if Numerics.pos P y = x_3 then Numerics.mat L t x_1 y else 0 else 0) * ⟪yv e x x_2, yv e x x_3⟫ = …
    refine sum_congr rfl fun a ha => sum_congr rfl fun b hb => ?_
    --> a : ℕ;  ha : a ∈ range (L % 4 + 1);  b : ℕ;  hb : b ∈ range (L % 4 + 1)
    --> ⊢ ∑ x_1 ∈ range (k + 1), ∑ x_2 ∈ range (k + 1), (if Numerics.pos P a = x_1 then if Numerics.pos P b = x_2 then Numerics.mat L t a b else 0 else 0) * ⟪yv e x x_1, yv e x x_2⟫ = …
    simp only [ite_mul, zero_mul, sum_ite_irrel, sum_const_zero, sum_ite_eq, H a ha, H b hb, if_true]
  refine ⟨by simp only [E, lst_def], fun t a b => ?_, fun t => by rw [E, ← h.1]; /-> t : ℕ  ⊢ Good (supp (L % 4) (sl i j l l)) 0 (gs (L % 4) (Numerics.mat L t) (sl i j l l)) -/ exact good_prim hv _ _ _⟩
  --> t a b : ℕ  ⊢ Numerics.placed L P t a b = Numerics.placed L P t b a
  rw [placed_eq, placed_eq, sum_comm]
  --> ⊢ (∑ y ∈ range (L % 4 + 1), ∑ x ∈ range (L % 4 + 1), if Numerics.pos P x = a then if Numerics.pos P y = b then Numerics.mat L t x y else 0 else 0) = ∑ c ∈ range (L % 4 + 1), ∑ d ∈ range (L % 4 + 1), if Numerics.pos P c = b then if Numerics.pos P d = a then Numerics.mat L t c d else 0 else 0
  exact sum_congr rfl fun c _ => sum_congr rfl fun d _ => by rw [sy_mat L t d c]; /-> c : ℕ;  x✝¹ : c ∈ range (L % 4 + 1);  d : ℕ;  x✝ : d ∈ range (L % 4 + 1)  ⊢ (if Numerics.pos P d = a then if Numerics.pos P c = b then Numerics.mat L t c d else 0 else 0) = … -/ split_ifs <;> rfl

lemma isL1 (hv : Valid) : IsL k e ∅ 1 16 0 := by
  have : lst 16 0 0 0 = 1 := by
    funext x
    --> x : Om  ⊢ lst 16 0 0 0 x = 1 x
    simp [lst_def, Numerics.length, Numerics.mode, Numerics.count, Numerics.coef, Numerics.par, gs, qq, Numerics.mat, Numerics.base, Numerics.lower]
  rw [← this]; /-> ⊢ IsL k e ∅ (lst 16 0 0 0) 16 0 -/ exact isL hv (by simp [supp])

lemma gs_mul (k e) (A B : Mat) : gs k A e * gs k B e = gs k (fun a b => A a b + B a b) e := by
  funext x; /-> x : Om  ⊢ (gs k A e * gs k B e) x = gs k (fun a b => A a b + B a b) e x -/ simp only [gs, qq, Pi.mul_apply, ← Real.exp_add, add_mul, sum_add_distrib, neg_add]

lemma sum_divmod {α} [AddCommMonoid α] (n m : ℕ) (f : ℕ → ℕ → α) :
    ∑ t ∈ range (n * m), f (t / m) (t % m) = ∑ a ∈ range n, ∑ b ∈ range m, f a b := by
  induction n with
  | zero => simp
  | succ n ih =>
    rw [add_mul, one_mul, sum_range_add, ih, sum_range_succ]
    refine congrArg _ (sum_congr rfl fun b hb => ?_)
    rw [mem_range] at hb
    rw [mul_comm, Nat.mul_add_div (by omega), Nat.div_eq_of_lt hb, Nat.mul_add_mod, Nat.mod_eq_of_lt hb]; rfl

section fam
variable {n m : ℕ} {c d : ℕ → ℝ} {X Y : ℕ → Mat}

lemma Fam.g (f : Fam k e S F n c X) : Good S 0 F := f.eq ▸ Good.sum _ fun t _ => (f.good t).smul _

lemma Fam.mul (f : Fam k e S F n c X) (g : Fam k e T G m d Y) :
    Fam k e (S ∪ T) (F * G) (n * m) (fun t => c (t / m) * d (t % m)) fun t a b => X (t / m) a b + Y (t % m) a b := by
  refine ⟨?_, fun t a b => by simp only [f.sy _ a b, g.sy _ a b], fun t => gs_mul k e _ _ ▸ (f.good _).mul (g.good _)⟩
  --> ⊢ F * G = ∑ t ∈ range (n * m), (c (t / m) * d (t % m)) • gs k (fun a b => X (t / m) a b + Y (t % m) a b) e
  rw [sum_divmod n m fun s t => (c s * d t) • gs k (fun a b => X s a b + Y t a b) e, f.eq, g.eq, sum_mul_sum]
  --> ⊢ ∑ i ∈ range n, ∑ j ∈ range m, c i • gs k (X i) e * d j • gs k (Y j) e = ∑ a ∈ range n, ∑ b ∈ range m, (c a * d b) • gs k (fun a_1 b_1 => X a a_1 b_1 + Y b a_1 b_1) e
  simp only [smul_mul_smul_comm, gs_mul]

def SK (k : ℕ) (e : Slots) (p c : ℕ) : Prop := 1 ≤ k ∧ k ≤ 4 ∧ (c = 2 → 2 ≤ k) ∧ p ≤ 2 ∧ Inj k e
instance (k e p c) : Decidable (SK k e p c) := by unfold SK; /-> ⊢ Decidable (1 ≤ k ∧ k ≤ 4 ∧ (c = 2 → 2 ≤ k) ∧ p ≤ 2 ∧ Inj k e) -/ infer_instance

lemma Fam.gram {w : ℕ} (f : Fam k e S F n c X) (g : Fam k e T G m d Y) (h : SK k e p w) (u : S ∪ T = supp k e) :
    II (supp k e) (kf w e ^ p * (F * G)) 0 =
      pp ^ k * ∑ s ∈ range n, c s * ∑ t ∈ range m, d t * kk k p w fun a b => X s a b + Y t a b := by
  have z := f.mul g
  --> z : Fam k e (S ∪ T) (F * G) (n * m) (fun t => c (t / m) * d (t % m)) fun t a b => X (t / m) a b + Y (t % m) a b
  rw [u] at z
  --> z : Fam k e (supp k e) (F * G) (n * m) (fun t => c (t / m) * d (t % m)) fun t a b => X (t / m) a b + Y (t % m) a b
  obtain ⟨h1, h4, hw, hp, hi⟩ := h
  --> h1 : 1 ≤ k;  h4 : k ≤ 4;  hw : w = 2 → 2 ≤ k;  hp : p ≤ 2;  hi : Inj k e
  rw [z.eq, mul_sum, II_sum _ fun t _ => (good_kf ((z.good t).smul _) h1 hw p).1.up hp]
  --> ⊢ (∑ a ∈ range (n * m), II (supp k e) (kf w e ^ p * (c (a / m) * d (a % m)) • gs k (fun a_1 b => X (a / m) a_1 b + Y (a % m) a_1 b) e)) 0 = …
  simp only [Finset.sum_apply, mul_smul_comm, II_smul, Pi.smul_apply, fun t => int_gs h1 h4 hw hp (z.sy t) hi (z.good t), mul_sum]
  --> ⊢ ∑ x ∈ range (n * m), (c (x / m) * d (x % m)) • (pp ^ k * kk k p w fun a b => X (x / m) a b + Y (x % m) a b) = ∑ x ∈ range n, ∑ i ∈ range m, pp ^ k * (c x * (d i * kk k p w fun a b => X x a b + Y i a b))
  rw [← sum_divmod]
  --> ⊢ … = ∑ t ∈ range (n * m), pp ^ k * (c (t / m) * (d (t % m) * kk k p w fun a b => X (t / m) a b + Y (t % m) a b))
  exact sum_congr rfl fun t _ => by rw [smul_eq_mul]; /-> t : ℕ;  x✝ : t ∈ range (n * m)  ⊢ c (t / m) * d (t % m) * (pp ^ k * …) = pp ^ k * (c (t / m) * (d (t % m) * kk k p w fun a b => X (t / m) a b + Y (t % m) a b)) -/ ring

lemma Fam.self {w : ℕ} (f : Fam k e S F n c X) (g : Fam k e T G n c X) (h : SK k e p w) (u : S ∪ T = supp k e) :
    II (supp k e) (kf w e ^ p * (F * G)) 0 = pp ^ k * ∑ s ∈ range n, c s *
      (c s * (kk k p w fun a b => X s a b + X s a b) + 2 * ∑ t ∈ range s, c t * kk k p w fun a b => X s a b + X t a b) := by
  rw [f.gram g h u]; congr 1
  --> ⊢ (∑ s ∈ range n, c s * ∑ t ∈ range n, …) = ∑ s ∈ range n, c s * ((c s * kk k p w fun a b => X s a b + X s a b) + 2 * ∑ t ∈ range s, c t * kk k p w fun a b => X s a b + X t a b)
  clear f g
  induction n with
  --> ⊢ (∑ s ∈ range 0, c s * ∑ t ∈ range 0, …) = ∑ s ∈ range 0, …
  | zero => simp
  | succ n ih =>
    --> ih : (∑ s ∈ range n, c s * ∑ t ∈ range n, c t * kk k p w fun a b => X s a b + X t a b) = ∑ s ∈ range n, c s * ((c s * kk k p w fun a b => X s a b + X s a b) + 2 * ∑ t ∈ range s, c t * kk k p w fun a b => X s a b + X t a b)
    --> ⊢ (∑ s ∈ range (n + 1), c s * ∑ t ∈ range (n + 1), …) = ∑ s ∈ range (n + 1), …
    rw [sum_range_succ, sum_range_succ (fun s => c s * (_ + _)), ← ih]
    --> ⊢ ((∑ x ∈ range n, c x * ∑ t ∈ range (n + 1), c t * kk k p w fun a b => X x a b + X t a b) + c n * ∑ t ∈ range (n + 1), c t * kk k p w fun a b => X n a b + X t a b) = (∑ s ∈ range n, c s * ∑ t ∈ range n, …) + c n * ((c n * kk k p w fun a b => X n a b + X n a b) + 2 * ∑ t ∈ range n, c t * kk k p w fun a b => X n a b + X t a b)
    simp only [sum_range_succ, mul_add, sum_add_distrib, add_comm (X _ _ _) (X n _ _), mul_left_comm (c _) (c n), ← mul_sum]
    --> ⊢ ((∑ x ∈ range n, c x * ∑ t ∈ range n, …) + c n * ∑ i ∈ range n, c i * kk k p w fun a b => X n a b + X i a b) + ((c n * …) + c n * (c n * kk k p w fun a b => X n a b + X n a b)) = (∑ x ∈ range n, c x * ∑ t ∈ range n, c t * kk k p w fun a b => X x a b + X t a b) + (c n * (c n * kk k p w fun a b => X n a b + X n a b) + c n * (2 * ∑ t ∈ range n, c t * kk k p w fun a b => X n a b + X t a b))
    ring
end fam

structure Ap (C S : ES) (p : ℕ) (F L : Fn) (r : ℝ) : Prop where
  d : Disjoint C S
  hp : p ≤ 1
  f : Good (C ∪ S) p F
  l : Good S 0 L
  le : nm S (II C F - L) ≤ r

structure Sc (C : ES) (p : ℕ) (F : Fn) (v r : ℝ) : Prop where
  hp : p ≤ 2
  f : Good C p F
  le : |II C F 0 - v| ≤ r

def SL (k : ℕ) (e : Slots) (p c : ℕ) (i j : Fin 4) (S1 S2 S3 S4 C : ES) : Prop :=
  SK k e p c ∧ S1 ∪ S2 ∪ (S3 ∪ S4) = supp k e ∧ supp k e = C ∧ e 0 = i ∧ e 1 = j
instance (k e p c i j S1 S2 S3 S4 C) : Decidable (SL k e p c i j S1 S2 S3 S4 C) := by unfold SL; /-> ⊢ Decidable (SK k e p c ∧ S1 ∪ S2 ∪ (S3 ∪ S4) = supp k e ∧ supp k e = C ∧ e 0 = i ∧ e 1 = j) -/ infer_instance

section leaves
variable {c L1 P1 L2 P2 L3 P3 L4 P4 : ℕ} {S1 S3 S4 : ES} {F1 F2 F3 F4 : Fn} {i j : Fin 4}

lemma leaf_sound (h : SL k e p c i j S1 S2 S3 S4 C) (f1 : IsL k e S1 F1 L1 P1) (f2 : IsL k e S2 F2 L2 P2)
    (f3 : IsL k e S3 F3 L3 P3) (f4 : IsL k e S4 F4 L4 P4) :
    Sc C p (kf c e ^ p * (F1 * F2 * (F3 * F4))) (Numerics.leaf k p c L1 P1 L2 P2 L3 P3 L4 P4) 0 := by
  obtain ⟨h, u, rfl, -⟩ := h
  --> h : SK k e p c;  u : S1 ∪ S2 ∪ (S3 ∪ S4) = supp k e
  --> ⊢ Sc (supp k e) p (kf c e ^ p * (F1 * F2 * (F3 * F4))) (Numerics.leaf k p c L1 P1 L2 P2 L3 P3 L4 P4) 0
  have f := Fam.mul f1 f2
  --> f : Fam k e (S1 ∪ S2) (F1 * F2) (Numerics.length L1 * Numerics.length L2) (fun t => Numerics.coef L1 (t / Numerics.length L2) * Numerics.coef L2 (t % Numerics.length L2)) fun t a b => Numerics.placed L1 P1 (t / Numerics.length L2) a b + Numerics.placed L2 P2 (t % Numerics.length L2) a b
  have g := Fam.mul f3 f4
  --> g : Fam k e (S3 ∪ S4) (F3 * F4) (Numerics.length L3 * Numerics.length L4) (fun t => Numerics.coef L3 (t / Numerics.length L4) * Numerics.coef L4 (t % Numerics.length L4)) fun t a b => Numerics.placed L3 P3 (t / Numerics.length L4) a b + Numerics.placed L4 P4 (t % Numerics.length L4) a b
  refine ⟨h.2.2.2.1, good_kf ((f.g.mul g.g).cast u) h.1 h.2.2.1 p, ?_⟩
  --> ⊢ |II (supp k e) (kf c e ^ p * (F1 * F2 * (F3 * F4))) 0 - Numerics.leaf k p c L1 P1 L2 P2 L3 P3 L4 P4| ≤ 0
  rw [abs_nonpos_iff, sub_eq_zero]
  --> ⊢ II (supp k e) (kf c e ^ p * (F1 * F2 * (F3 * F4))) 0 = Numerics.leaf k p c L1 P1 L2 P2 L3 P3 L4 P4
  by_cases E : L1 = L3 ∧ P1 = P3 ∧ L2 = L4 ∧ P2 = P4
  --> E : L1 = L3 ∧ P1 = P3 ∧ L2 = L4 ∧ P2 = P4
  · simp only [Numerics.leaf, if_pos E]
    obtain ⟨rfl, rfl, rfl, rfl⟩ := E
    --> f3 : IsL k e S3 F3 L1 P1;  f4 : IsL k e S4 F4 L2 P2
    --> g : Fam k e (S3 ∪ S4) (F3 * F4) (Numerics.length L1 * Numerics.length L2) (fun t => Numerics.coef L1 (t / Numerics.length L2) * Numerics.coef L2 (t % Numerics.length L2)) fun t a b => Numerics.placed L1 P1 (t / Numerics.length L2) a b + Numerics.placed L2 P2 (t % Numerics.length L2) a b
    --> ⊢ (long)
    rw [f.self g h u]; simp only [kk, pp]
  --> E : ¬(L1 = L3 ∧ P1 = P3 ∧ L2 = L4 ∧ P2 = P4)
  · simp only [Numerics.leaf, if_neg E]
    rw [f.gram g h u]; simp only [kk, pp]

lemma leaf0 (h : SL k e 0 0 i j S1 S2 S3 S4 C) (f1 : IsL k e S1 F1 L1 P1) (f2 : IsL k e S2 F2 L2 P2)
    (f3 : IsL k e S3 F3 L3 P3) (f4 : IsL k e S4 F4 L4 P4) :
    Sc C 0 (F1 * F2 * (F3 * F4)) (Numerics.leaf k 0 0 L1 P1 L2 P2 L3 P3 L4 P4) 0 := by
  simpa only [pow_zero, one_mul] using leaf_sound h f1 f2 f3 f4
lemma leafA (h : SL k e p 0 i j S1 S2 S3 S4 C) (f1 : IsL k e S1 F1 L1 P1) (f2 : IsL k e S2 F2 L2 P2)
    (f3 : IsL k e S3 F3 L3 P3) (f4 : IsL k e S4 F4 L4 P4) :
    Sc C p (cn 0 i ^ p * (F1 * F2 * (F3 * F4))) (Numerics.leaf k p 0 L1 P1 L2 P2 L3 P3 L4 P4) 0 := by
  have := leaf_sound h f1 f2 f3 f4; /-> this : Sc C p (kf 0 e ^ p * (F1 * F2 * (F3 * F4))) (Numerics.leaf k p 0 L1 P1 L2 P2 L3 P3 L4 P4) 0 -/ rwa [kf, if_neg (by decide), h.2.2.2.1] at this
lemma leafB (h : SL k e p 1 i j S1 S2 S3 S4 C) (f1 : IsL k e S1 F1 L1 P1) (f2 : IsL k e S2 F2 L2 P2)
    (f3 : IsL k e S3 F3 L3 P3) (f4 : IsL k e S4 F4 L4 P4) :
    Sc C p (cn 1 i ^ p * (F1 * F2 * (F3 * F4))) (Numerics.leaf k p 1 L1 P1 L2 P2 L3 P3 L4 P4) 0 := by
  have := leaf_sound h f1 f2 f3 f4; rwa [kf, if_neg (by decide), h.2.2.2.1] at this
lemma leafW (h : SL k e p 2 i j S1 S2 S3 S4 C) (f1 : IsL k e S1 F1 L1 P1) (f2 : IsL k e S2 F2 L2 P2)
    (f3 : IsL k e S3 F3 L3 P3) (f4 : IsL k e S4 F4 L4 P4) :
    Sc C p (cw i j ^ p * (F1 * F2 * (F3 * F4))) (Numerics.leaf k p 2 L1 P1 L2 P2 L3 P3 L4 P4) 0 := by
  have := leaf_sound h f1 f2 f3 f4; /-> this : Sc C p (kf 2 e ^ p * (F1 * F2 * (F3 * F4))) (Numerics.leaf k p 2 L1 P1 L2 P2 L3 P3 L4 P4) 0 -/ rwa [kf, if_pos rfl, h.2.2.2.1, h.2.2.2.2] at this

lemma nm_sum {ι} (t : Finset ι) {F : ι → Fn} (h : ∀ a, Dec S 1 (F a)) : nm S (∑ a ∈ t, F a) ≤ ∑ a ∈ t, nm S (F a) := by
  induction t using Finset.cons_induction with
  --> ⊢ nm S (∑ a ∈ ∅, F a) ≤ ∑ a ∈ ∅, nm S (F a)
  | empty => simp
  --> a : ι;  ha : a ∉ t;  ih : nm S (∑ a ∈ t, F a) ≤ ∑ a ∈ t, nm S (F a)
  --> ⊢ nm S (∑ a ∈ cons a t ha, F a) ≤ ∑ a ∈ cons a t ha, nm S (F a)
  | cons a t ha ih => rw [sum_cons, sum_cons]; /-> ⊢ nm S (F a + ∑ x ∈ t, F x) ≤ nm S (F a) + ∑ x ∈ t, nm S (F x) -/ linarith [nm_add (h a) (Dec.sum t fun a _ => h a)]

lemma sum_chunks {α} [AddCommMonoid α] (n h : ℕ) (f : ℕ → α) :
    ∑ t ∈ range n, f t = ∑ c ∈ range (h + 1), ∑ t ∈ range ((c + 1) * n / (h + 1) - c * n / (h + 1)), f (c * n / (h + 1) + t) := by
  have (m : ℕ) : ∑ t ∈ range (m * n / (h + 1)), f t =
      ∑ c ∈ range m, ∑ t ∈ range ((c + 1) * n / (h + 1) - c * n / (h + 1)), f (c * n / (h + 1) + t) := by
    induction m with
    --> ⊢ ∑ t ∈ range (0 * n / (h + 1)), f t = ∑ c ∈ range 0, …
    | zero => simp
    --> ih : ∑ t ∈ range (m * n / (h + 1)), f t = ∑ c ∈ range m, ∑ t ∈ range ((c + 1) * n / (h + 1) - c * n / (h + 1)), f (c * n / (h + 1) + t)
    --> ⊢ ∑ t ∈ range ((m + 1) * n / (h + 1)), f t = ∑ c ∈ range (m + 1), …
    | succ m ih => rw [sum_range_succ, ← ih, ← sum_range_add, Nat.add_sub_cancel' (by gcongr; /-> ⊢ m ≤ m + 1 -/ omega)]
  rw [← this, Nat.mul_div_cancel_left _ h.succ_pos]

def SD (k k' : ℕ) (e : Slots) (S1 S2 S3 C : ES) : Prop :=
  k' = k + 1 ∧ 1 ≤ k ∧ k ≤ 2 ∧ Inj (k + 1) e ∧ S1 ∪ S2 = supp (k + 1) e ∧ S3 = supp k e ∧ C = {e k}
instance (k k' e S1 S2 S3 C) : Decidable (SD k k' e S1 S2 S3 C) := by unfold SD; /-> ⊢ Decidable (k' = k + 1 ∧ 1 ≤ k ∧ k ≤ 2 ∧ Inj (k + 1) e ∧ S1 ∪ S2 = supp (k + 1) e ∧ S3 = supp k e ∧ C = {e k}) -/ infer_instance

lemma cdist_sound {k' : ℕ} (h : ℕ) (H : SD k k' e S1 S2 S3 C) (f1 : IsL k' e S1 F1 L1 P1) (f2 : IsL k' e S2 F2 L2 P2)
    (f3 : IsL k e S3 F3 L3 P3) : Ap C S3 0 (F1 * F2) F3 (Numerics.cdist k h L1 P1 L2 P2 L3 P3) := by
  obtain ⟨rfl, k1, k2, inj, u, rfl, rfl⟩ := H
  --> f1 : IsL (k + 1) e S1 F1 L1 P1;  f2 : IsL (k + 1) e S2 F2 L2 P2;  k1 : 1 ≤ k;  k2 : k ≤ 2
  --> inj : Inj (k + 1) e;  u : S1 ∪ S2 = supp (k + 1) e;  f3 : IsL k e (supp k e) F3 L3 P3
  --> ⊢ Ap {e k} (supp k e) 0 (F1 * F2) F3 (Numerics.cdist k h L1 P1 L2 P2 L3 P3)
  have f := Fam.mul f1 f2
  --> f : Fam (k + 1) e (S1 ∪ S2) (F1 * F2) (Numerics.length L1 * Numerics.length L2) (fun t => Numerics.coef L1 (t / Numerics.length L2) * Numerics.coef L2 (t % Numerics.length L2)) fun t a b => Numerics.placed L1 P1 (t / Numerics.length L2) a b + Numerics.placed L2 P2 (t % Numerics.length L2) a b
  rw [u] at f
  --> f : Fam (k + 1) e (supp (k + 1) e) (F1 * F2) … … …
  refine ⟨by simp [← inj.erase], by omega, f.g.cast (by simp [supp, range_add_one]), Fam.g f3, ?_⟩
  --> ⊢ nm (supp k e) (II {e k} (F1 * F2) - F3) ≤ Numerics.cdist k h L1 P1 L2 P2 L3 P3
  have key {n m : ℕ} {c d : ℕ → ℝ} {X Y : ℕ → Mat} (f : Fam (k + 1) e (supp (k + 1) e) (F1 * F2) n c X) (g : Fam k e (supp k e) F3 m d Y) :
      let piece (u nu v nv : ℕ) : ℝ :=
        let Z (t a b : ℕ) := if t < nu then el (k + 1) (X (u + t)) a b else Y (v + (t - nu)) a b
        let w (t : ℕ) := if t < nu then c (u + t) * Numerics.volume3 (X (u + t) (k + 1) (k + 1)) else -d (v + (t - nu))
        let ker (B : Mat) := if k = 1 then Numerics.k1 0 (Numerics.centre 0) 1 (B 0 0) (B 1 0) (B 1 1)
          else Numerics.k2 0 0 (Numerics.centre 0) 1 (B 0 0) (B 1 0) (B 1 1) (B 2 0) (B 2 1) (B 2 2)
        √(pp ^ k * ∑ s ∈ range (nu + nv), w s * (w s * (ker fun a b => Z s a b + Z s a b) + 2 * ∑ t ∈ range s, w t * ker fun a b => Z s a b + Z t a b))
      nm (supp k e) (II {e k} (F1 * F2) - F3) ≤ ∑ c ∈ range (h + 1),
        piece (c * n / (h + 1)) ((c + 1) * n / (h + 1) - c * n / (h + 1)) (c * m / (h + 1)) ((c + 1) * m / (h + 1) - c * m / (h + 1)) := by
    intro piece
    --> piece : ℕ → ℕ → ℕ → ℕ → ℝ
    --> ⊢ nm (supp k e) (II {e k} (F1 * F2) - F3) ≤ ∑ c ∈ range (h + 1), piece (c * n / (h + 1)) ((c + 1) * n / (h + 1) - c * n / (h + 1)) (c * m / (h + 1)) ((c + 1) * m / (h + 1) - c * m / (h + 1))
    have fam (u nu v nv : ℕ) : Fam k e (supp k e)
        (∑ t ∈ range nu, II {e k} (c (u + t) • gs (k + 1) (X (u + t)) e) - ∑ t ∈ range nv, d (v + t) • gs k (Y (v + t)) e) (nu + nv)
        (fun t => if t < nu then c (u + t) * Numerics.volume3 (X (u + t) (k + 1) (k + 1)) else -d (v + (t - nu)))
        fun t a b => if t < nu then el (k + 1) (X (u + t)) a b else Y (v + (t - nu)) a b := by
      refine ⟨?_, fun t => ?_, fun t => ?_⟩
      --> ⊢ … - … = ∑ t ∈ range (nu + nv), (if t < nu then … else -d (v + (t - nu))) • gs k (fun a b => …) e
      · rw [sum_range_add, sub_eq_add_neg]; congr 1
        --> ⊢ … = ∑ x ∈ range nu, (if x < nu then c (u + x) * Numerics.volume3 (X (u + x) (k + 1) (k + 1)) else -d (v + (x - nu))) • gs k (fun a b => if x < nu then el (k + 1) (X (u + x)) a b else Y (v + (x - nu)) a b) e
        · refine sum_congr rfl fun t ht => ?_
          --> t : ℕ;  ht : t ∈ range nu
          --> ⊢ … = (if t < nu then c (u + t) * Numerics.volume3 (X (u + t) (k + 1) (k + 1)) else -d (v + (t - nu))) • gs k (fun a b => if t < nu then el (k + 1) (X (u + t)) a b else Y (v + (t - nu)) a b) e
          simp only [if_pos (mem_range.1 ht)]
          --> ⊢ … = (c (u + t) * …) • gs k (fun a b => el (k + 1) (X (u + t)) a b) e
          rw [II_smul, II_single, I_gs (f.sy _) inj (pivot_pos (f.sy _) inj (f.good _)), smul_smul]; /-> ⊢ (c (u + t) * (pp * gc (X (u + t) (k + 1) (k + 1)))) • gs k (el (k + 1) (X (u + t))) e = … -/ rfl
        --> ⊢ -… = ∑ x ∈ range nv, (if nu + x < nu then c (u + (nu + x)) * Numerics.volume3 (X (u + (nu + x)) (k + 1) (k + 1)) else -d (v + (nu + x - nu))) • gs k (fun a b => if nu + x < nu then el (k + 1) (X (u + (nu + x))) a b else Y (v + (nu + x - nu)) a b) e
        · simp
      --> t : ℕ  ⊢ Sy fun a b => if t < nu then el (k + 1) (X (u + t)) a b else Y (v + (t - nu)) a b
      · by_cases ht : t < nu <;> simp only [ht, if_true, if_false]
        --> ht : t < nu  ⊢ Sy fun a b => el (k + 1) (X (u + t)) a b
        exacts [(f.sy _).el _, g.sy _]
      --> t : ℕ
      --> ⊢ Good (supp k e) 0 (gs k (fun a b => if t < nu then el (k + 1) (X (u + t)) a b else Y (v + (t - nu)) a b) e)
      · by_cases ht : t < nu <;> simp only [ht, if_true, if_false]
        --> ht : t < nu  ⊢ Good (supp k e) 0 (gs k (fun a b => el (k + 1) (X (u + t)) a b) e)
        exacts [good_el (f.sy _) inj (f.good _), g.good _]
    rw [f.eq, g.eq, II_sum _ fun t _ => ((f.good t).smul _).1.mono (singleton_subset_iff.2 (mem_supp k.lt_succ_self)) (by omega),
      sum_chunks n h, sum_chunks m h, ← sum_sub_distrib]
    --> ⊢ nm (supp k e) (∑ x ∈ range (h + 1), (∑ t ∈ range ((x + 1) * n / (h + 1) - x * n / (h + 1)), II {e k} (c (x * n / (h + 1) + t) • gs (k + 1) (X (x * n / (h + 1) + t)) e) - ∑ t ∈ range ((x + 1) * m / (h + 1) - x * m / (h + 1)), d (x * m / (h + 1) + t) • gs k (Y (x * m / (h + 1) + t)) e)) ≤ …
    refine (nm_sum _ fun _ => (fam _ _ _ _).g.1.up).trans (sum_le_sum fun c _ => le_of_eq ?_)
    --> f : Fam (k + 1) e (supp (k + 1) e) (F1 * F2) n c✝ X
    --> fam : ∀ (u nu v nv : ℕ), Fam k e (supp k e) (∑ t ∈ range nu, II {e k} (c✝ (u + t) • gs (k + 1) (X (u + t)) e) - …) (nu + nv) (fun t => if t < nu then c✝ (u + t) * … else -d (v + (t - nu))) …
    --> c : ℕ;  x✝ : c ∈ range (h + 1)
    --> ⊢ nm (supp k e) (∑ t ∈ range …, II {e k} (c✝ (c * n / (h + 1) + t) • gs (k + 1) (X (c * n / (h + 1) + t)) e) - ∑ t ∈ range …, d (c * m / (h + 1) + t) • gs k (Y (c * m / (h + 1) + t)) e) = piece (c * n / (h + 1)) ((c + 1) * n / (h + 1) - c * n / (h + 1)) (c * m / (h + 1)) ((c + 1) * m / (h + 1) - c * m / (h + 1))
    have := (fam (c * n / (h + 1)) ((c + 1) * n / (h + 1) - c * n / (h + 1)) (c * m / (h + 1)) ((c + 1) * m / (h + 1) - c * m / (h + 1))).self
      (p := 0) (w := 0) (fam _ _ _ _) ⟨k1, by omega, by omega, by omega, inj.pred⟩ (union_self _)
    rw [pow_zero, one_mul] at this
    rw [nm, ip, this]
    simp only [piece]
    clear this fam piece
    interval_cases k <;> simp only [kk, if_true, OfNat.ofNat_ne_one, if_false]
  have := key f f3
  simp only [el, pp] at this
  simp only [Numerics.cdist]
  exact this
end leaves

lemma Ap.c (h : Ap C S p F L r) : Good S p (II C F) :=
  (h.f.II subset_union_left (h.hp.trans one_le_two)).cast (union_sdiff_cancel_left h.d)
lemma Ap.er (h : Ap C S p F L r) : Good S p (II C F - L) := h.c.sub h.l.up
lemma Ap.e1 (h : Ap C S p F L r) : Dec S 1 (II C F - L) := h.er.1.up h.hp
lemma Ap.dec (h : Ap C S p F L r) : Dec C 2 F := h.f.1.mono subset_union_left (h.hp.trans one_le_two)
lemma Ap.nn (h : Ap C S p F L r) : 0 ≤ r := (nm_nonneg _ _).trans h.le
lemma Ap.g (h : Ap ∅ S p F L r) : Good S p F := h.f.cast (empty_union _)
lemma Ap.nm (h : Ap ∅ S p F 0 r) : nm S F ≤ r := by simpa using h.le
lemma Ap.mk0 (g : Good S p F) (hp : p ≤ 1) (h : Q.nm S F ≤ r) : Ap ∅ S p F 0 r :=
  ⟨by simp, hp, by simpa, good_zero, by simpa⟩
lemma Ap.refl (g : Good S 0 L) : Ap ∅ S 0 L L 0 := ⟨by simp, by omega, by simpa, g, by simp⟩
lemma Ap.up (h : Ap C S 0 F L r) : Ap C S 1 F L r := ⟨h.d, le_rfl, h.f.up, h.l, h.le⟩
lemma Ap.cg (h : Ap C S p F L r) (F' : Fn) (e : F' = F) : Ap C S p F' L r := e ▸ h
lemma Ap.cgl (h : Ap C S p F L r) (L' : Fn) (e : L' = L) : Ap C S p F L' r := e ▸ h
lemma Ap.add (h : Ap C S p F L r) (g : Ap C S p G M r') : Ap C S p (F + G) (L + M) (r + r') := by
  refine ⟨h.d, h.hp, h.f.add g.f, h.l.add g.l, ?_⟩
  --> ⊢ Q.nm S (II C (F + G) - (L + M)) ≤ r + r'
  rw [II_add h.dec g.dec, add_sub_add_comm]
  --> ⊢ Q.nm S (II C F - L + (II C G - M)) ≤ r + r'
  exact (nm_add h.e1 g.e1).trans (add_le_add h.le g.le)
lemma Ap.add0 (h : Ap C S p F 0 r) (g : Ap C S p G 0 r') : Ap C S p (F + G) 0 (r + r') := by simpa using h.add g
lemma cst_mul (c : ℝ) (F : Fn) : cst c * F = c • F := rfl
lemma Ap.cmul (c : ℝ) (h : Ap C S p F L r) : Ap C S p (cst c * F) (cst c * L) (|c| * r) := by
  refine ⟨h.d, h.hp, h.f.smul c, h.l.smul c, ?_⟩
  --> ⊢ Q.nm S (II C (cst c * F) - cst c * L) ≤ |c| * r
  rw [cst_mul, cst_mul, II_smul, ← smul_sub, nm_smul]; /-> ⊢ |c| * Q.nm S (II C F - L) ≤ |c| * r -/ exact mul_le_mul_of_nonneg_left h.le (abs_nonneg c)
lemma Ap.cmul0 (c : ℝ) (h : Ap C S p F 0 r) : Ap C S p (cst c * F) 0 (|c| * r) := by simpa using h.cmul c
lemma Ap.neg (h : Ap C S p F L r) : Ap C S p (-F) (-L) r := by simpa [cst_mul] using h.cmul (-1)
lemma Ap.neg0 (h : Ap C S p F 0 r) : Ap C S p (-F) 0 r := by simpa using h.neg
lemma Ap.small (h : Ap ∅ S p F L r) : Ap ∅ S p (F - L) 0 r := .mk0 (h.g.sub h.l.up) h.hp (by simpa using h.le)
lemma Ap.unsmall (h : Ap ∅ S p (F - L) 0 r) (g : Good S 0 L) : Ap ∅ S p F L r :=
  ⟨h.d, h.hp, by simpa using h.g.add g.up, g, by simpa using h.le⟩
lemma Ap.trans (h : Ap C S p F L r) (g : Ap ∅ S 0 L M r') : Ap C S p F M (r + r') :=
  ⟨h.d, h.hp, h.f, g.l, by simpa using (nm_add h.e1 g.e1).trans (add_le_add h.le g.le)⟩

lemma Sc.dec (h : Sc C p F v r) : Dec C 2 F := h.f.1.up h.hp
lemma Sc.up1 (h : Sc C 0 F v r) : Sc C 1 F v r := ⟨by omega, h.f.up, h.le⟩
lemma Sc.up2 (h : Sc C p F v r) : Sc C 2 F v r := ⟨by omega, h.f.up h.hp, h.le⟩
lemma Sc.cg (h : Sc C p F v r) (F' : Fn) (e : F' = F) : Sc C p F' v r := e ▸ h
lemma Sc.add (h : Sc C p F v r) (g : Sc C p G v' r') : Sc C p (F + G) (v + v') (r + r') := by
  refine ⟨h.hp, h.f.add g.f, ?_⟩
  --> ⊢ |II C (F + G) 0 - (v + v')| ≤ r + r'
  rw [II_add h.dec g.dec, Pi.add_apply, add_sub_add_comm]
  --> ⊢ |II C F 0 - v + (II C G 0 - v')| ≤ r + r'
  exact (abs_add_le _ _).trans (add_le_add h.le g.le)
lemma Sc.addx (h : Sc C p F v 0) (g : Sc C p G v' 0) : Sc C p (F + G) (v + v') 0 := by simpa using h.add g
lemma Sc.add0 (h : Sc C p F v r) (g : Sc C p G 0 r') : Sc C p (F + G) v (r + r') := by simpa using h.add g
lemma Sc.cmul (c : ℝ) (h : Sc C p F v r) : Sc C p (cst c * F) (c * v) (|c| * r) := by
  refine ⟨h.hp, h.f.smul c, ?_⟩
  --> ⊢ |II C (cst c * F) 0 - c * v| ≤ |c| * r
  rw [cst_mul, II_smul, Pi.smul_apply, smul_eq_mul, ← mul_sub, abs_mul]; /-> ⊢ |c| * |II C F 0 - v| ≤ |c| * r -/ exact mul_le_mul_of_nonneg_left h.le (abs_nonneg c)
lemma Sc.cmulx (c : ℝ) (h : Sc C p F v 0) : Sc C p (cst c * F) (c * v) 0 := by simpa using h.cmul c
lemma Sc.neg (h : Sc C p F v r) : Sc C p (-F) (-v) r := by simpa [cst_mul] using h.cmul (-1)
lemma Sc.ofAp (h : Ap C ∅ p F 0 r) : Sc C p F 0 r :=
  ⟨h.hp.trans one_le_two, by simpa using h.f, by simpa [nm_empty] using h.le⟩
lemma Ap.ofSc (h : Sc S q (F * F) v r) (g : Good S p F) (hp : p ≤ 1) : Ap ∅ S p F 0 √(v + r) :=
  .mk0 g hp (Real.sqrt_le_sqrt (by have := (abs_le.1 h.le).2; unfold ip; /-> this : II S (F * F) 0 - v ≤ r  ⊢ II S (F * F) 0 ≤ v + r -/ linarith))

def SU (S : ES) (p : ℕ) (T : ES) (q : ℕ) (U : ES) (r : ℕ) : Prop := S ∪ T = U ∧ p + q = r ∧ r ≤ 1 ∧ Disjoint S T
instance (S p T q U r) : Decidable (SU S p T q U r) := by unfold SU; /-> ⊢ Decidable (S ∪ T = U ∧ p + q = r ∧ r ≤ 1 ∧ Disjoint S T) -/ infer_instance
lemma Good.mulx (h : SU S p T q U p') (f : Good S p F) (g : Good T q G) : Good U p' (F * G) := (f.mul g).cast h.1 h.2.1.le
lemma Good.cmul (c : ℝ) (f : Good S p F) : Good S p (cst c * F) := f.smul c
lemma Good.up1 (f : Good S 0 F) : Good S 1 F := f.up
lemma Good.cg (h : Good S p F) (F' : Fn) (e : F' = F) : Good S p F' := e ▸ h
lemma Good.cwx {i j} (h : i ∈ S ∧ j ∈ S) (f : Good S 0 F) : Good S 1 (Q.cw i j * F) := f.cw h.1 h.2
lemma Good.cnx {i} (n : ℕ) (h : i ∈ S) (f : Good S 0 F) : Good S 1 (Q.cn n i * F) := f.cn n h

lemma Sc.mul (H : SU S p T q U p') (h : Sc S p F v r) (g : Sc T q G v' r') :
    Sc U p' (F * G) (v * v') ((|v| + r) * r' + r * |v'|) := by
  obtain ⟨rfl, rfl, hp, d⟩ := H
  --> hp : p + q ≤ 1;  d : Disjoint S T  ⊢ Sc (S ∪ T) (p + q) (F * G) (v * v') ((|v| + r) * r' + r * |v'|)
  refine ⟨by omega, h.f.mul g.f, ?_⟩
  --> ⊢ |II (S ∪ T) (F * G) 0 - v * v'| ≤ (|v| + r) * r' + r * |v'|
  rw [II_prod h.f g.f (by omega) subset_rfl subset_rfl d d.symm, Pi.mul_apply,
    show II S F 0 * II T G 0 - v * v' = (v + (II S F 0 - v)) * (II T G 0 - v') + (II S F 0 - v) * v' by ring]
  --> ⊢ |(v + (II S F 0 - v)) * (II T G 0 - v') + (II S F 0 - v) * v'| ≤ (|v| + r) * r' + r * |v'|
  have a := h.le; have b := g.le
  --> a : |II S F 0 - v| ≤ r;  b : |II T G 0 - v'| ≤ r'
  have : 0 ≤ r := (abs_nonneg _).trans a
  refine (abs_add_le _ _).trans ?_
  --> ⊢ |(v + (II S F 0 - v)) * (II T G 0 - v')| + |(II S F 0 - v) * v'| ≤ (|v| + r) * r' + r * |v'|
  rw [abs_mul, abs_mul]; gcongr
  --> ⊢ |v + (II S F 0 - v)| ≤ |v| + r
  exact (abs_add_le _ _).trans (by gcongr)
lemma Sc.mulx (H : SU S p T q U p') (h : Sc S p F v 0) (g : Sc T q G v' 0) : Sc U p' (F * G) (v * v') 0 := by
  simpa using h.mul H g

def SM (C S : ES) (p : ℕ) (C' T : ES) (q : ℕ) (C3 C2 S2 : ES) (r : ℕ) : Prop :=
  Disjoint C (C' ∪ T) ∧ Disjoint C' (C ∪ S) ∧ C3 = S ∩ T ∪ C' ∧ C2 = S ∩ T ∪ (C ∪ C') ∧ S2 = (S ∪ T) \ (S ∩ T) ∧ r = p + q ∧ r ≤ 1 ∧
    Disjoint C2 S2 ∧ C ∪ S ∪ (C' ∪ T) = C2 ∪ S2
instance (C S p C' T q C3 C2 S2 r) : Decidable (SM C S p C' T q C3 C2 S2 r) := by unfold SM; /-> ⊢ Decidable (Disjoint C (C' ∪ T) ∧ Disjoint C' (C ∪ S) ∧ C3 = S ∩ T ∪ C' ∧ C2 = S ∩ T ∪ (C ∪ C') ∧ S2 = (S ∪ T) \ (S ∩ T) ∧ r = p + q ∧ r ≤ 1 ∧ Disjoint C2 S2 ∧ C ∪ S ∪ (C' ∪ T) = C2 ∪ S2) -/ infer_instance

lemma subst_core (H : SM C S p C' T q C3 C2 S2 p') (h : Ap C S p F L r) (g : Ap C' T q G 0 n) :
    Good (C2 ∪ S2) p' (F * G) ∧ Dec S2 1 (II C2 (F * G) - II C3 (L * G)) ∧ nm S2 (II C2 (F * G) - II C3 (L * G)) ≤ r * n := by
  obtain ⟨d1, d2, rfl, rfl, rfl, rfl, hp, -, u⟩ := H
  --> d1 : Disjoint C (C' ∪ T);  d2 : Disjoint C' (C ∪ S);  hp : p + q ≤ 1
  --> u : C ∪ S ∪ (C' ∪ T) = S ∩ T ∪ (C ∪ C') ∪ (S ∪ T) \ (S ∩ T)
  --> ⊢ Good (S ∩ T ∪ (C ∪ C') ∪ (S ∪ T) \ (S ∩ T)) (p + q) (F * G) ∧ Dec ((S ∪ T) \ (S ∩ T)) 1 (II (S ∩ T ∪ (C ∪ C')) (F * G) - II (S ∩ T ∪ C') (L * G)) ∧ nm ((S ∪ T) \ (S ∩ T)) (II (S ∩ T ∪ (C ∪ C')) (F * G) - II (S ∩ T ∪ C') (L * G)) ≤ r * n
  have e : II (S ∩ T ∪ (C ∪ C')) (F * G) - II (S ∩ T ∪ C') (L * G) = II (S ∩ T) ((II C F - L) * II C' G) := by
    have d3 : Disjoint C' S := d2.mono_right subset_union_right
    have d4 : Disjoint (S ∩ T) C' := d3.symm.mono_left inter_subset_left
    rw [II_union ((h.f.mul g.f).1.mono (by intro x; simp; tauto) (by omega))
        (disjoint_union_right.2 ⟨d1.symm.mono_left (inter_subset_right.trans subset_union_right), d4⟩),
      II_prod h.f g.f (by omega) subset_union_left subset_union_left d1 d2,
      II_union ((h.l.mul g.f).1.mono (by intro x; simp; tauto) (by omega)) d4, h.l.2.II_mul d3, sub_mul,
      II_sub ((h.c.mul g.c).1.mono inter_subset_union (by omega)) ((h.l.mul g.c).1.mono inter_subset_union (by omega))]
  rw [e]
  --> ⊢ … ∧ Dec ((S ∪ T) \ (S ∩ T)) 1 (II (S ∩ T) ((II C F - L) * II C' G)) ∧ nm ((S ∪ T) \ (S ∩ T)) (II (S ∩ T) ((II C F - L) * II C' G)) ≤ r * n
  exact ⟨(h.f.mul g.f).cast u, ((h.er.mul g.c).II inter_subset_union).1.up,
    (nm_con h.er g.c hp).trans (mul_le_mul h.le (by simpa using g.le) (nm_nonneg _ _) h.nn)⟩

lemma Ap.mul0 (H : SM C S p C' T q C3 C2 S2 p') (h : Ap C S p F 0 r) (g : Ap C' T q G 0 n) : Ap C2 S2 p' (F * G) 0 (r * n) :=
  have c := subst_core H h g
  ⟨H.2.2.2.2.2.2.2.1, H.2.2.2.2.2.2.1, c.1, good_zero, by simpa using c.2.2⟩
lemma Ap.subst (H : SM C S p C' T q C3 C2 S2 p') (h : Ap C S p F L r) (g : Ap C' T q G 0 n) (m : Ap C3 S2 q (L * G) M r') :
    Ap C2 S2 p' (F * G) M (r * n + r') :=
  have c := subst_core H h g
  ⟨H.2.2.2.2.2.2.2.1, H.2.2.2.2.2.2.1, c.1, m.l, by simpa using (nm_add c.2.1 m.e1).trans (add_le_add c.2.2 m.le)⟩
lemma Sc.subst (H : SM C S p C' T q C3 C2 ∅ p') (h : Ap C S p F L r) (g : Ap C' T q G 0 n) (m : Sc C3 q (L * G) v r') :
    Sc C2 p' (F * G) v (r * n + r') :=
  have c := subst_core H h g
  ⟨H.2.2.2.2.2.2.1.trans one_le_two, by simpa using c.1, (abs_sub_le _ _ _).trans (add_le_add (nm_empty.symm.trans_le c.2.2) m.le)⟩
lemma Ap.scmul (H : SM C ∅ p C' T q C' C2 T p') (h : Sc C p F v r) (g : Ap C' T q G 0 n) (m : Ap C' T q G M r') :
    Ap C2 T p' (F * G) (cst v * M) (r * n + |v| * r') :=
  Ap.subst H ⟨by simp, by have := H.2.2.2.2.2; omega, by simpa using h.f, good_cst v, nm_empty.trans_le h.le⟩ g (m.cmul v)

def Pm (σ : Pe) (F G : Fn) : Prop := pm σ F = G
section perm
variable {σ : Pe} {G' : Fn} {i j l i' j' l' : Fin 4}
lemma Pm.add (a : Pm σ F F') (b : Pm σ G G') : Pm σ (F + G) (F' + G') := by rw [← a, ← b]; /-> ⊢ Pm σ (F + G) (pm σ F + pm σ G) -/ rfl
lemma Pm.sub (a : Pm σ F F') (b : Pm σ G G') : Pm σ (F - G) (F' - G') := by rw [← a, ← b]; /-> ⊢ Pm σ (F - G) (pm σ F - pm σ G) -/ rfl
lemma Pm.mul (a : Pm σ F F') (b : Pm σ G G') : Pm σ (F * G) (F' * G') := by rw [← a, ← b]; /-> ⊢ Pm σ (F * G) (pm σ F * pm σ G) -/ rfl
lemma Pm.neg (a : Pm σ F F') : Pm σ (-F) (-F') := by rw [← a]; /-> ⊢ Pm σ (-F) (-pm σ F) -/ rfl
lemma Pm.zero (σ) : Pm σ 0 0 := rfl
lemma Pm.cst (σ) (c : ℝ) : Pm σ (cst c) (cst c) := rfl
lemma Pm.cw (a : σ i = i') (b : σ j = j') : Pm σ (cw i j) (cw i' j') := by rw [← a, ← b]; /-> ⊢ Pm σ (Q.cw i j) (Q.cw (σ i) (σ j)) -/ rfl
lemma cw_comm (i j) : cw i j = cw j i := funext fun x => by simp only [cw, norm_sub_rev]
lemma Pm.wc (a : σ i = i') (b : σ j = j') : Pm σ (Q.cw i j) (Q.cw j' i') := cw_comm i' j' ▸ Pm.cw a b
lemma Pm.cn (n : ℕ) (a : σ i = i') : Pm σ (cn n i) (cn n i') := by rw [← a]; /-> ⊢ Pm σ (Q.cn n i) (Q.cn n (σ i)) -/ rfl
lemma yv_pm (x : Om) : yv (sl i j l l) (x ∘ σ) = yv (sl (σ i) (σ j) (σ l) (σ l)) x := by
  funext a; cases a
  --> ⊢ yv (sl i j l l) (x ∘ ⇑σ) 0 = yv (sl (σ i) (σ j) (σ l) (σ l)) x 0
  · rfl
  --> n✝ : ℕ  ⊢ yv (sl i j l l) (x ∘ ⇑σ) (n✝ + 1) = yv (sl (σ i) (σ j) (σ l) (σ l)) x (n✝ + 1)
  · simp only [yv, sl]; /-> ⊢ (x ∘ ⇑σ) (if n✝ = 0 then i else if n✝ = 1 then j else if n✝ = 2 then l else l) = x (if n✝ = 0 then σ i else if n✝ = 1 then σ j else if n✝ = 2 then σ l else σ l) -/ split_ifs <;> rfl
lemma Pm.lst (L : ℕ) (a : σ i = i') (b : σ j = j') (c : σ l = l') : Pm σ (lst L i j l) (lst L i' j' l') := by
  subst a b c; funext x; /-> x : Om  ⊢ pm σ (Q.lst L i j l) x = Q.lst L (σ i) (σ j) (σ l) x -/ simp only [pm, lst_def, Finset.sum_apply, Pi.smul_apply, gs, yv_pm]
lemma Pm.klst (L : ℕ) (a : σ i = i') (b : σ j = j') (c : σ l = l') : Pm σ (klst L i j l) (klst L i' j' l') := by
  subst a b c; funext x; /-> x : Om  ⊢ pm σ (Q.klst L i j l) x = Q.klst L (σ i) (σ j) (σ l) x -/ simp only [pm, klst_def, Finset.sum_apply, Pi.smul_apply, Pi.mul_apply, gs, yv_pm]
lemma Ap.pm (h : Ap C S p F L r) (a : Pm σ F F') (b : Pm σ L L') (c : C.image σ = C') (s : S.image σ = T) : Ap C' T p F' L' r := by
  rw [← a, ← b, ← c, ← s]
  --> ⊢ Ap (image (⇑σ) C) (image (⇑σ) S) p (Q.pm σ F) (Q.pm σ L) r
  refine ⟨(disjoint_image σ.injective).2 h.d, h.hp, (h.f.pm σ).cast (image_union _ _), h.l.pm σ, ?_⟩
  --> ⊢ Q.nm (image (⇑σ) S) (II (image (⇑σ) C) (Q.pm σ F) - Q.pm σ L) ≤ r
  rw [II_pm h.dec]; /-> ⊢ Q.nm (image (⇑σ) S) (Q.pm σ (II C F) - Q.pm σ L) ≤ r -/ exact (nm_pm h.e1 σ).trans_le h.le
lemma Sc.pm (h : Sc C p F v r) (a : Pm σ F F') (c : C.image σ = C') : Sc C' p F' v r := by
  rw [← a, ← c]
  --> ⊢ Sc (image (⇑σ) C) p (Q.pm σ F) v r
  exact ⟨h.hp, h.f.pm σ, by rw [II_pm h.dec]; /-> ⊢ |Q.pm σ (II C F) 0 - v| ≤ r -/ exact h.le⟩
lemma Good.pmx (h : Good S p F) (a : Pm σ F F') (c : S.image σ = T) : Good T p F' := by rw [← a, ← c]; /-> ⊢ Good (image (⇑σ) S) p (Q.pm σ F) -/ exact h.pm σ
end perm

end Q
end
open MeasureTheory
noncomputable section
namespace Q
open Function Finset

lemma boys0_close (x : ℝ) : |Numerics.boys0 x - Numerics.boys 0 x| ≤ 0.000000000000000001 * |Numerics.boys 0 x| := by
  simp only [Numerics.boys0, Numerics.taylor]
  generalize Numerics.node _ = y
  --> y : ℝ  ⊢ (long)
  split_ifs with l
  swap; /-> l : ¬|y - x| < 2e-2  ⊢ |Numerics.boys 0 x - Numerics.boys 0 x| ≤ 1e-18 * |Numerics.boys 0 x| -/ · rw [sub_self, abs_zero]; /-> ⊢ 0 ≤ 1e-18 * |Numerics.boys 0 x| -/ positivity
  --> l : |y - x| < 2e-2  ⊢ (long)
  have k := intervalIntegral.norm_integral_le_of_norm_le (μ := volume)
    (f := fun t : ℝ => ∑ n ∈ range 8, (y - x) ^ n / n.factorial * (t ^ (2 * n) * Real.exp (-y * t ^ 2)) - t ^ (2 * 0) * Real.exp (-x * t ^ 2))
    (g := fun t => 0.000000000000000001 * (t ^ (2 * 0) * Real.exp (-x * t ^ 2))) zero_le_one (.of_forall fun t ht => by
      --> t : ℝ;  ht : t ∈ Set.Ioc 0 1
      --> ⊢ ‖∑ n ∈ range 8, (y - x) ^ n / ↑n.factorial * (t ^ (2 * n) * Real.exp (-y * t ^ 2)) - t ^ (2 * 0) * Real.exp (-x * t ^ 2)‖ ≤ 1e-18 * (t ^ (2 * 0) * Real.exp (-x * t ^ 2))
      have b : |(y - x) * t ^ 2| ≤ 0.02 := by
        rw [abs_mul, abs_sq]; /-> ⊢ |y - x| * t ^ 2 ≤ 2e-2 -/ exact (mul_le_of_le_one_right (abs_nonneg _) (pow_le_one₀ ht.1.le ht.2)).trans l.le
      have e := Real.exp_bound (b.trans (by norm_num)) (n := 8) (by norm_num)
      --> e : |Real.exp ((y - x) * t ^ 2) - ∑ m ∈ range 8, ((y - x) * t ^ 2) ^ m / ↑m.factorial| ≤ |(y - x) * t ^ 2| ^ 8 * (↑(Nat.succ 8) / (↑(Nat.factorial 8) * ↑8))
      have e1 := pow_le_pow_left₀ (abs_nonneg _) b 8
      --> e1 : |(y - x) * t ^ 2| ^ 8 ≤ 2e-2 ^ 8
      have e2 := Real.add_one_le_exp ((y - x) * t ^ 2)
      --> e2 : (y - x) * t ^ 2 + 1 ≤ Real.exp ((y - x) * t ^ 2)
      have e3 : |∑ m ∈ range 8, ((y - x) * t ^ 2) ^ m / m.factorial - Real.exp ((y - x) * t ^ 2)| ≤ 0.000000000000000001 * Real.exp ((y - x) * t ^ 2) := by
        rw [abs_sub_comm]; refine e.trans ?_
        --> ⊢ |(y - x) * t ^ 2| ^ 8 * (↑(Nat.succ 8) / (↑(Nat.factorial 8) * ↑8)) ≤ 1e-18 * Real.exp ((y - x) * t ^ 2)
        rw [show Nat.factorial 8 = 40320 from rfl]; push_cast; /-> ⊢ |(y - x) * t ^ 2| ^ 8 * (9 / (40320 * 8)) ≤ 1e-18 * Real.exp ((y - x) * t ^ 2) -/ linarith [(abs_le.1 b).1]
      have e4 := mul_le_mul_of_nonneg_right e3 (abs_nonneg (Real.exp (-y * t ^ 2)))
      --> e4 : |∑ m ∈ range 8, ((y - x) * t ^ 2) ^ m / ↑m.factorial - Real.exp ((y - x) * t ^ 2)| * |Real.exp (-y * t ^ 2)| ≤ 1e-18 * Real.exp ((y - x) * t ^ 2) * |Real.exp (-y * t ^ 2)|
      rw [← abs_mul, Real.abs_exp, sub_mul, sum_mul, mul_assoc, ← Real.exp_add, show (y - x) * t ^ 2 + -y * t ^ 2 = -x * t ^ 2 by ring] at e4
      --> e4 : |∑ i ∈ range 8, ((y - x) * t ^ 2) ^ i / ↑i.factorial * Real.exp (-y * t ^ 2) - Real.exp (-x * t ^ 2)| ≤ 1e-18 * Real.exp (-x * t ^ 2)
      simp only [mul_zero, pow_zero, one_mul, Real.norm_eq_abs]
      --> ⊢ |… - Real.exp (-x * t ^ 2)| ≤ 1e-18 * Real.exp (-x * t ^ 2)
      exact le_of_eq_of_le (by congr 2; exact sum_congr rfl fun n _ => by rw [mul_pow, pow_mul]; ring) e4) (Continuous.intervalIntegrable (by fun_prop) _ _)
  --> k : ‖∫ (t : ℝ) in 0..1, ∑ n ∈ range 8, (y - x) ^ n / ↑n.factorial * (t ^ (2 * n) * Real.exp (-y * t ^ 2)) - t ^ (2 * 0) * Real.exp (-x * t ^ 2)‖ ≤ ∫ (t : ℝ) in 0..1, 1e-18 * (t ^ (2 * 0) * Real.exp (-x * t ^ 2))
  --> ⊢ (long)
  rw [intervalIntegral.integral_sub (Continuous.intervalIntegrable (by fun_prop) _ _) (Continuous.intervalIntegrable (by fun_prop) _ _),
    intervalIntegral.integral_finset_sum fun n _ => Continuous.intervalIntegrable (by fun_prop) _ _] at k
  --> ⊢ (long)
  simp only [intervalIntegral.integral_const_mul, ← Numerics.boys.eq_1, Real.norm_eq_abs] at k
  --> k : |∑ x_1 ∈ range 8, (y - x) ^ x_1 / ↑x_1.factorial * Numerics.boys x_1 y - Numerics.boys 0 x| ≤ 1e-18 * Numerics.boys 0 x
  --> ⊢ (long)
  refine le_of_eq_of_le ?_ (k.trans (by gcongr; /-> ⊢ Numerics.boys 0 x ≤ |Numerics.boys 0 x| -/ exact le_abs_self _))
  congr 2; simp only [sum_range_succ, sum_range_zero]; ring

lemma k1_close {p : ℕ} (hp : p ≤ 1) (Z d c b a : ℝ) :
    |Numerics.k1 (p + 3) Z d c b a - Numerics.k1 (p + 1) Z d c b a| ≤ 0.000000000000000001 * |Numerics.k1 (p + 1) Z d c b a| := by
  have k (s t x : ℝ) : |s * (t * Numerics.boys0 x) - s * (t * Numerics.boys 0 x)| ≤ 0.000000000000000001 * |s * (t * Numerics.boys 0 x)| := by
    simp only [← mul_sub, abs_mul]
    --> ⊢ |s| * (|t| * |Numerics.boys0 x - Numerics.boys 0 x|) ≤ 1e-18 * (|s| * (|t| * |Numerics.boys 0 x|))
    linarith [mul_le_mul_of_nonneg_left (boys0_close x) (mul_nonneg (abs_nonneg s) (abs_nonneg t))]
  interval_cases p <;> simp only [Numerics.k1, Nat.reduceAdd, Nat.reduceEqDiff, if_true, if_false, one_ne_zero, Numerics.tworoot]
  swap; /-> hp : 1 ≤ 1  ⊢ (long) -/ · exact k _ _ _
  --> hp : 0 ≤ 1  ⊢ (long)
  generalize |b / a + Z| = r
  --> r : ℝ  ⊢ (long)
  by_cases l : √a * r < 9.9
  swap; /-> l : ¬√a * r < 9.9  ⊢ (long) -/ · rw [if_neg l, sub_self, abs_zero]; /-> ⊢ 0 ≤ 1e-18 * |Real.exp (b / a * b - c) / (d * a * √(d * a)) * if 1e-12 < √a * r then Numerics.erf (√a * r) / r else 2 / √Real.pi * √a * Numerics.boys 0 (√a * r * (√a * r))| -/ positivity
  --> l : √a * r < 9.9  ⊢ (long)
  rw [if_pos l]; split_ifs with hy
  swap; /-> hy : ¬1e-12 < √a * r  ⊢ |Real.exp (b / a * b - c) / (d * a * √(d * a)) * (2 / √Real.pi * √a * Numerics.boys0 (√a * r * (√a * r))) - Real.exp (b / a * b - c) / (d * a * √(d * a)) * (2 / √Real.pi * √a * Numerics.boys 0 (√a * r * (√a * r)))| ≤ 1e-18 * |Real.exp (b / a * b - c) / (d * a * √(d * a)) * (2 / √Real.pi * √a * Numerics.boys 0 (√a * r * (√a * r)))| -/ · exact k _ _ _
  --> hy : 1e-12 < √a * r
  --> ⊢ |Real.exp (b / a * b - c) / (d * a * √(d * a)) * (2 / √Real.pi * √a * Numerics.boys0 (√a * r * (√a * r))) - Real.exp (b / a * b - c) / (d * a * √(d * a)) * (Numerics.erf (√a * r) / r)| ≤ 1e-18 * |Real.exp (b / a * b - c) / (d * a * √(d * a)) * (Numerics.erf (√a * r) / r)|
  have : r ≠ 0 := by rintro h; rw [h] at hy; norm_num at hy
  have b1 : ∫ t in (0 : ℝ)..√a * r, Real.exp (-t ^ 2) = √a * r * Numerics.boys 0 (√a * r * (√a * r)) := by
    have := intervalIntegral.mul_integral_comp_mul_left (f := fun t => Real.exp (-t ^ 2)) (a := 0) (b := 1) (c := √a * r)
    --> this : √a * r * ∫ (x : ℝ) in 0..1, Real.exp (-(√a * r * x) ^ 2) = ∫ (x : ℝ) in √a * r * 0..√a * r * 1, Real.exp (-x ^ 2)
    rw [mul_zero, mul_one] at this
    --> this : √a * r * ∫ (x : ℝ) in 0..1, Real.exp (-(√a * r * x) ^ 2) = ∫ (x : ℝ) in 0..√a * r, Real.exp (-x ^ 2)
    rw [← this, Numerics.boys]; congr 2; funext t; ring_nf
  rw [show Numerics.erf (√a * r) / r = 2 / √Real.pi * √a * Numerics.boys 0 (√a * r * (√a * r)) by rw [Numerics.erf, b1]; /-> ⊢ 2 / √Real.pi * (√a * r * Numerics.boys 0 (√a * r * (√a * r))) / r = … -/ field_simp]
  --> ⊢ |… - … * (2 / √Real.pi * √a * Numerics.boys 0 (√a * r * (√a * r)))| ≤ 1e-18 * |… * (2 / √Real.pi * √a * Numerics.boys 0 (√a * r * (√a * r)))|
  exact k _ _ _

lemma kk_close {p : ℕ} (hp : p ≤ 1) (k c B) : |kk k (p + 3) c B - kk k (p + 1) c B| ≤ 0.000000000000000001 * |kk k (p + 1) c B| := by
  have a (Z d b00 b10 b11 b20 b21 b22) : |Numerics.k2 (p + 3) c Z d b00 b10 b11 b20 b21 b22 - Numerics.k2 (p + 1) c Z d b00 b10 b11 b20 b21 b22| ≤
      0.000000000000000001 * |Numerics.k2 (p + 1) c Z d b00 b10 b11 b20 b21 b22| := by
    simp only [Numerics.k2, Numerics.k2n]; split_ifs <;> exact k1_close hp _ _ _ _ _
  unfold kk; split_ifs
  --> h✝ : k = 1
  --> ⊢ |Numerics.k1 (p + 3) (Numerics.centre c) 1 (B 0 0) (B 1 0) (B 1 1) - Numerics.k1 (p + 1) (Numerics.centre c) 1 (B 0 0) (B 1 0) (B 1 1)| ≤ 1e-18 * |Numerics.k1 (p + 1) (Numerics.centre c) 1 (B 0 0) (B 1 0) (B 1 1)|
  · exact k1_close hp _ _ _ _ _
  --> h✝¹ : ¬k = 1;  h✝ : k = 2
  --> ⊢ |Numerics.k2 (p + 3) c (Numerics.centre c) 1 (B 0 0) (B 1 0) (B 1 1) (B 2 0) (B 2 1) (B 2 2) - Numerics.k2 (p + 1) c (Numerics.centre c) 1 (B 0 0) (B 1 0) (B 1 1) (B 2 0) (B 2 1) (B 2 2)| ≤ 1e-18 * |Numerics.k2 (p + 1) c (Numerics.centre c) 1 (B 0 0) (B 1 0) (B 1 1) (B 2 0) (B 2 1) (B 2 2)|
  · apply a
  --> h✝² : ¬k = 1;  h✝¹ : ¬k = 2;  h✝ : k = 3
  --> ⊢ |Numerics.k3 (p + 3) c (Numerics.centre c) 1 (B 0 0) (B 1 0) (B 1 1) (B 2 0) (B 2 1) (B 2 2) (B 3 0) (B 3 1) (B 3 2) (B 3 3) - Numerics.k3 (p + 1) c (Numerics.centre c) 1 (B 0 0) (B 1 0) (B 1 1) (B 2 0) (B 2 1) (B 2 2) (B 3 0) (B 3 1) (B 3 2) (B 3 3)| ≤ 1e-18 * |Numerics.k3 (p + 1) c (Numerics.centre c) 1 (B 0 0) (B 1 0) (B 1 1) (B 2 0) (B 2 1) (B 2 2) (B 3 0) (B 3 1) (B 3 2) (B 3 3)|
  · simp only [Numerics.k3]; apply a
  --> h✝² : ¬k = 1;  h✝¹ : ¬k = 2;  h✝ : ¬k = 3  ⊢ (long)
  · simp only [Numerics.k4, Numerics.k3]; apply a

variable {k p q c p1 p2 p3 L1 P1 L2 P2 L3 P3 L4 P4 : ℕ} {e : Slots} {S1 S2 S3 S4 C : ES} {F1 F2 F3 F4 F : Fn} {i j : Fin 4}

def pc (L1 L2 t : ℕ) : ℝ := Numerics.coef L1 (t / Numerics.length L2) * Numerics.coef L2 (t % Numerics.length L2)
def px (L1 P1 L2 P2 t a b : ℕ) : ℝ := Numerics.placed L1 P1 (t / Numerics.length L2) a b + Numerics.placed L2 P2 (t % Numerics.length L2) a b

lemma leaf_eq : Numerics.leaf k p c L1 P1 L2 P2 L3 P3 L4 P4 = pp ^ k * ∑ s ∈ range (Numerics.length L1 * Numerics.length L2), pc L1 L2 s *
    ∑ t ∈ range (Numerics.length L3 * Numerics.length L4), pc L3 L4 t * kk k p c fun a b => px L1 P1 L2 P2 s a b + px L3 P3 L4 P4 t a b := by
  by_cases E : L1 = L3 ∧ P1 = P3 ∧ L2 = L4 ∧ P2 = P4
  swap; /-> E : ¬(L1 = L3 ∧ P1 = P3 ∧ L2 = L4 ∧ P2 = P4) -/ · simp only [Numerics.leaf, if_neg E, kk, pp, pc, px]
  --> E : L1 = L3 ∧ P1 = P3 ∧ L2 = L4 ∧ P2 = P4
  simp only [Numerics.leaf, if_pos E]
  obtain ⟨rfl, rfl, rfl, rfl⟩ := E
  have key (n) (w : ℕ → ℝ) (X : ℕ → Mat) : ∑ s ∈ range n, w s * ∑ t ∈ range n, w t * (kk k p c fun a b => X s a b + X t a b) = ∑ s ∈ range n, w s *
      (w s * (kk k p c fun a b => X s a b + X s a b) + 2 * ∑ t ∈ range s, w t * kk k p c fun a b => X s a b + X t a b) := by
    induction n with
    --> ⊢ (∑ s ∈ range 0, w s * ∑ t ∈ range 0, …) = ∑ s ∈ range 0, …
    | zero => simp
    | succ n ih =>
      --> ih : (∑ s ∈ range n, w s * ∑ t ∈ range n, w t * kk k p c fun a b => X s a b + X t a b) = ∑ s ∈ range n, w s * ((w s * kk k p c fun a b => X s a b + X s a b) + 2 * ∑ t ∈ range s, w t * kk k p c fun a b => X s a b + X t a b)
      --> ⊢ (∑ s ∈ range (n + 1), w s * ∑ t ∈ range (n + 1), …) = ∑ s ∈ range (n + 1), …
      rw [sum_range_succ, sum_range_succ (fun s => w s * (_ + _)), ← ih]
      --> ⊢ ((∑ x ∈ range n, w x * ∑ t ∈ range (n + 1), w t * kk k p c fun a b => X x a b + X t a b) + w n * ∑ t ∈ range (n + 1), w t * kk k p c fun a b => X n a b + X t a b) = (∑ s ∈ range n, w s * ∑ t ∈ range n, …) + w n * ((w n * kk k p c fun a b => X n a b + X n a b) + 2 * ∑ t ∈ range n, w t * kk k p c fun a b => X n a b + X t a b)
      simp only [sum_range_succ, mul_add, sum_add_distrib, add_comm (X _ _ _) (X n _ _), mul_left_comm (w _) (w n), ← mul_sum]
      --> ⊢ ((∑ x ∈ range n, w x * ∑ t ∈ range n, …) + w n * ∑ i ∈ range n, w i * kk k p c fun a b => X n a b + X i a b) + ((w n * …) + w n * (w n * kk k p c fun a b => X n a b + X n a b)) = (∑ x ∈ range n, w x * ∑ t ∈ range n, w t * kk k p c fun a b => X x a b + X t a b) + (w n * (w n * kk k p c fun a b => X n a b + X n a b) + w n * (2 * ∑ t ∈ range n, w t * kk k p c fun a b => X n a b + X t a b))
      ring
  rw [key]; simp only [kk, pp, pc, px]

lemma quick (h : SL k e p1 c i j S1 S2 S3 S4 C) (hq : q ≤ 1 ∧ p1 = q + 1 ∧ p2 = q + q ∧ p3 = q + 3 ∧ S1 ∪ S2 = C ∧ S3 ∪ S4 = C) (f1 : IsL k e S1 F1 L1 P1) (f2 : IsL k e S2 F2 L2 P2)
    (f3 : IsL k e S3 F3 L3 P3) (f4 : IsL k e S4 F4 L4 P4) (s : Sc C p1 F (Numerics.leaf k p1 c L1 P1 L2 P2 L3 P3 L4 P4) 0) :
    Sc C p1 F (Numerics.leaf k p3 c L1 P1 L2 P2 L3 P3 L4 P4)
      (0.000000000000000001 * (Numerics.bulk k 2 c L1 P1 L2 P2 * Numerics.bulk k p2 c L3 P3 L4 P4)) := by
  obtain ⟨hq, rfl, rfl, rfl, u1, u2⟩ := hq
  --> hq : q ≤ 1;  h : SL k e (q + 1) c i j S1 S2 S3 S4 C
  --> s : Sc C (q + 1) F (Numerics.leaf k (q + 1) c L1 P1 L2 P2 L3 P3 L4 P4) 0;  u1 : S1 ∪ S2 = C
  --> u2 : S3 ∪ S4 = C
  --> ⊢ Sc C (q + 1) F (Numerics.leaf k (q + 3) c L1 P1 L2 P2 L3 P3 L4 P4) (1e-18 * (Numerics.bulk k 2 c L1 P1 L2 P2 * Numerics.bulk k (q + q) c L3 P3 L4 P4))
  obtain ⟨⟨h1, h4, hw, hp, hi⟩, u, rfl, -⟩ := h
  --> h1 : 1 ≤ k;  h4 : k ≤ 4;  hw : c = 2 → 2 ≤ k;  hp : q + 1 ≤ 2;  hi : Inj k e
  --> u : S1 ∪ S2 ∪ (S3 ∪ S4) = supp k e
  --> s : Sc (supp k e) (q + 1) F (Numerics.leaf k (q + 1) c L1 P1 L2 P2 L3 P3 L4 P4) 0
  --> u1 : S1 ∪ S2 = supp k e;  u2 : S3 ∪ S4 = supp k e  ⊢ Sc (supp k e) (q + 1) F … …
  refine ⟨s.hp, s.f, ?_⟩
  --> ⊢ |II (supp k e) F 0 - Numerics.leaf k (q + 3) c L1 P1 L2 P2 L3 P3 L4 P4| ≤ 1e-18 * …
  have f : Fam k e _ _ _ (pc L1 L2) (px L1 P1 L2 P2) := Fam.mul f1 f2
  --> f : Fam k e (S1 ∪ S2) (F1 * F2) (Numerics.length L1 * Numerics.length L2) (pc L1 L2) (px L1 P1 L2 P2)
  have g : Fam k e _ _ _ (pc L3 L4) (px L3 P3 L4 P4) := Fam.mul f3 f4
  --> g : Fam k e (S3 ∪ S4) (F3 * F4) (Numerics.length L3 * Numerics.length L4) (pc L3 L4) (px L3 P3 L4 P4)
  rw [u1] at f; rw [u2] at g
  --> f : Fam k e (supp k e) (F1 * F2) (Numerics.length L1 * Numerics.length L2) (pc L1 L2) (px L1 P1 L2 P2)
  --> g : Fam k e (supp k e) (F3 * F4) (Numerics.length L3 * Numerics.length L4) (pc L3 L4) (px L3 P3 L4 P4)
  have bk (p L1 P1 L2 P2) : Numerics.bulk k p c L1 P1 L2 P2 = ∑ t ∈ range (Numerics.length L1 * Numerics.length L2),
      |pc L1 L2 t| * √(pp ^ k * kk k p c fun a b => px L1 P1 L2 P2 t a b + px L1 P1 L2 P2 t a b) := by simp only [Numerics.bulk, kk, pp, pc, px]
  have int {A B : Mat} {m n : ℕ} (l : m + n ≤ 2) (sa : Sy A) (sb : Sy B) (a : Good (supp k e) 0 (gs k A e)) (b : Good (supp k e) 0 (gs k B e)) :
      ip (supp k e) (kf c e ^ m * gs k A e) (kf c e ^ n * gs k B e) = pp ^ k * kk k (m + n) c fun a b => A a b + B a b := by
    rw [ip, mul_mul_mul_comm, ← pow_add, gs_mul]
    --> ⊢ II (supp k e) (kf c e ^ (m + n) * gs k (fun a b => A a b + B a b) e) 0 = …
    exact int_gs h1 h4 hw l (fun x y => by simp only [sa x y, sb x y]) hi (gs_mul k e A B ▸ (a.mul b).cast (union_self _))
  rw [sub_eq_zero.1 (abs_nonpos_iff.1 s.le), leaf_eq, leaf_eq, bk, bk, sum_mul_sum]
  simp only [mul_sum, ← sum_sub_distrib]
  refine (abs_sum_le_sum_abs _ _).trans (sum_le_sum fun s _ => (abs_sum_le_sum_abs _ _).trans (sum_le_sum fun t _ => ?_))
  --> s : ℕ;  x✝¹ : s ∈ range (Numerics.length L1 * Numerics.length L2);  t : ℕ
  --> x✝ : t ∈ range (Numerics.length L3 * Numerics.length L4)  ⊢ (long)
  have cs := ip_le (good_kf (f.good s) h1 hw 1).1 ((good_kf (g.good t) h1 hw q).1.up hq)
  --> cs : |ip (supp k e) (kf c e ^ 1 * gs k (px L1 P1 L2 P2 s) e) (kf c e ^ q * gs k (px L3 P3 L4 P4 t) e)| ≤ nm (supp k e) (kf c e ^ 1 * gs k (px L1 P1 L2 P2 s) e) * nm (supp k e) (kf c e ^ q * gs k (px L3 P3 L4 P4 t) e)
  --> ⊢ (long)
  rw [nm, nm, int (by omega) (f.sy s) (g.sy t) (f.good s) (g.good t), int (by omega) (f.sy s) (f.sy s) (f.good s) (f.good s),
    int (by omega) (g.sy t) (g.sy t) (g.good t) (g.good t), add_comm 1 q, abs_mul] at cs
  --> cs : |pp ^ k| * |kk k (q + 1) c fun a b => px L1 P1 L2 P2 s a b + px L3 P3 L4 P4 t a b| ≤ √(pp ^ k * kk k (1 + 1) c fun a b => px L1 P1 L2 P2 s a b + px L1 P1 L2 P2 s a b) * √(pp ^ k * kk k (q + q) c fun a b => px L3 P3 L4 P4 t a b + px L3 P3 L4 P4 t a b)
  --> ⊢ (long)
  have cl := kk_close hq k c fun a b => px L1 P1 L2 P2 s a b + px L3 P3 L4 P4 t a b
  --> cl : |(kk k (q + 3) c fun a b => px L1 P1 L2 P2 s a b + px L3 P3 L4 P4 t a b) - kk k (q + 1) c fun a b => px L1 P1 L2 P2 s a b + px L3 P3 L4 P4 t a b| ≤ 1e-18 * |kk k (q + 1) c fun a b => px L1 P1 L2 P2 s a b + px L3 P3 L4 P4 t a b|
  --> ⊢ (long)
  rw [abs_sub_comm] at cl
  --> cl : |(kk k (q + 1) c …) - kk k (q + 3) c …| ≤ …  ⊢ (long)
  simp only [← mul_sub, abs_mul]
  --> ⊢ |pp ^ k| * (|pc L1 L2 s| * (|pc L3 L4 t| * |(kk k (q + 1) c fun a b => px L1 P1 L2 P2 s a b + px L3 P3 L4 P4 t a b) - kk k (q + 3) c fun a b => px L1 P1 L2 P2 s a b + px L3 P3 L4 P4 t a b|)) ≤ 1e-18 * (|pc L1 L2 s| * √(pp ^ k * kk k 2 c fun a b => px L1 P1 L2 P2 s a b + px L1 P1 L2 P2 s a b) * (|pc L3 L4 t| * √(pp ^ k * kk k (q + q) c fun a b => px L3 P3 L4 P4 t a b + px L3 P3 L4 P4 t a b)))
  linarith [mul_le_mul_of_nonneg_left cs (mul_nonneg (abs_nonneg (pc L1 L2 s)) (abs_nonneg (pc L3 L4 t))),
    mul_le_mul_of_nonneg_left cl (show 0 ≤ |pp ^ k| * |pc L1 L2 s| * |pc L3 L4 t| by positivity)]

end Q
end
open MeasureTheory
noncomputable section
namespace Q
open Function Finset
open scoped RealInnerProductSpace

def D (v : Om) (F : Fn) : Fn := fun x => fderiv ℝ F x v
def e3 (k : Fin 3) : Space := EuclideanSpace.single k 1
def ev (i : Fin 4) (k : Fin 3) : Om := Pi.single i (e3 k)

variable {S T : ES} {F G H : Fn} {i j : Fin 4} {v : Om}

lemma D_add (f : Differentiable ℝ F) (g : Differentiable ℝ G) : D v (F + G) = D v F + D v G := by
  funext x; /-> x : Om  ⊢ D v (F + G) x = (D v F + D v G) x -/ simp [D, fderiv_add (f x) (g x)]
lemma D_smul (c : ℝ) : D v (c • F) = c • D v F := by
  funext x; /-> x : Om  ⊢ D v (c • F) x = (c • D v F) x -/ simp [D, fderiv_const_smul_field]
lemma D_mul (f : Differentiable ℝ F) (g : Differentiable ℝ G) : D v (F * G) = F * D v G + D v F * G := by
  funext x; /-> x : Om  ⊢ D v (F * G) x = (F * D v G + D v F * G) x -/ simp [D, fderiv_mul (f x) (g x), mul_comm]
@[simp] lemma D_zero : D v 0 = 0 := by funext x; /-> x : Om  ⊢ D v 0 x = 0 x -/ simp [D]

lemma add_single (x : Om) (i) (w : Space) : x + Pi.single i w = update x i (x i + w) := by
  funext j; /-> j : Fin 4  ⊢ (x + Pi.single i w) j = update x i (x i + w) j -/ by_cases h : j = i <;> simp [h]
lemma Ind.shift (h : Ind i F) (x w) : F (x + Pi.single i w) = F x := by rw [add_single, h]
lemma Ind.D (h : Ind i F) (v) : Ind i (D v F) := fun x z => by
  --> ⊢ Q.D v F (update x i z) = Q.D v F x
  have : update x i z = x + Pi.single i (z - x i) := by rw [add_single]; /-> ⊢ update x i z = update x i (x i + (z - x i)) -/ simp
  simp only [Q.D]; rw [this, ← fderiv_comp_add_right]; /-> ⊢ (fderiv ℝ (fun x_1 => F (x_1 + Pi.single i (z - x i))) x) v = (fderiv ℝ F x) v -/ simp only [h.shift]
lemma Ind.D0 (h : Ind i F) (f : Differentiable ℝ F) (k) : Q.D (ev i k) F = 0 := by
  funext x
  --> x : Om  ⊢ Q.D (ev i k) F x = 0 x
  simp [Q.D, ← (f x).lineDeriv_eq_fderiv, lineDeriv, ev, ← Pi.single_smul, h.shift]

structure Sm (S : ES) (F : Fn) : Prop where
  c : ContDiff ℝ 1 F
  g : Good S 0 F
  b : ∀ v, Dec S 0 (D v F)

lemma Sm.df (h : Sm S F) : Differentiable ℝ F := h.c.differentiable one_ne_zero
lemma Sm.d (h : Sm S F) (v) : Good S 0 (D v F) := ⟨h.b v, fun i hi => (h.g.2 i hi).D v⟩
lemma Sm.g1 (h : Sm S F) : Dec S 1 F := h.g.1.up
lemma Sm.d1 (h : Sm S F) (v) : Dec S 1 (D v F) := (h.b v).up
lemma sm_zero : Sm S 0 := ⟨contDiff_const, good_zero, by simp [dec_zero]⟩
lemma Sm.add (f : Sm S F) (g : Sm S G) : Sm S (F + G) :=
  ⟨f.c.add g.c, f.g.add g.g, fun v => D_add f.df g.df ▸ (f.b v).add (g.b v)⟩
lemma Sm.smul (f : Sm S F) (c : ℝ) : Sm S (c • F) := ⟨f.c.const_smul c, f.g.smul c, fun v => D_smul c ▸ (f.b v).smul c⟩
lemma Sm.neg (f : Sm S F) : Sm S (-F) := by simpa using f.smul (-1)
lemma Sm.sub (f : Sm S F) (g : Sm S G) : Sm S (F - G) := sub_eq_add_neg F G ▸ f.add g.neg
lemma Sm.mul (f : Sm S F) (g : Sm T G) : Sm (S ∪ T) (F * G) :=
  ⟨f.c.mul g.c, f.g.mul g.g, fun v => D_mul f.df g.df ▸ (f.g.1.mul (g.b v)).add ((f.b v).mul g.g.1)⟩
lemma Sm.sum {ι} (s : Finset ι) {F : ι → Fn} (h : ∀ a ∈ s, Sm S (F a)) : Sm S (∑ a ∈ s, F a) :=
  sum_induction _ _ (fun _ _ => Sm.add) sm_zero h
lemma sm_cst (c : ℝ) : Sm ∅ (cst c) := ⟨contDiff_const, good_cst c, fun v => by
  --> ⊢ Dec ∅ 0 (D v (cst c))
  convert dec_zero; funext x; unfold D cst; /-> x : Om  ⊢ (fderiv ℝ (fun x => c) x) v = 0 x -/ simp⟩

lemma Sm.bound (f : Sm S F) : ∃ C ε, 0 ≤ C ∧ 0 < ε ∧ ∀ x, ‖fderiv ℝ F x‖ ≤ C * gw S ε x := by
  let b := Module.finBasis ℝ Om
  obtain ⟨K, hK, k⟩ := b.exists_opNorm_le (F := ℝ)
  --> K : ℝ;  hK : K > 0
  --> k : ∀ {u : Om →L[ℝ] ℝ} {M : ℝ}, 0 ≤ M → (∀ (i : Fin (Module.finrank ℝ Om)), ‖u (b i)‖ ≤ M) → ‖u‖ ≤ K * M
  obtain ⟨-, C, ε, hC, hε, h⟩ := Dec.sum univ fun a _ => (f.b (b a)).abs
  --> C ε : ℝ;  hC : 0 ≤ C;  hε : 0 < ε
  --> h : ∀ (x : Om), |(∑ a, fun x => |D (b a) F x|) x| ≤ C * gw S ε x * sg x ^ 0
  refine ⟨K * C, ε, by positivity, hε, fun x => ?_⟩
  --> x : Om  ⊢ ‖fderiv ℝ F x‖ ≤ K * C * gw S ε x
  rw [mul_assoc]
  --> ⊢ ‖fderiv ℝ F x‖ ≤ K * (C * gw S ε x)
  refine k (mul_nonneg hC (gw_pos _ _ _).le) fun a => ?_
  --> a : Fin (Module.finrank ℝ Om)  ⊢ ‖(fderiv ℝ F x) (b a)‖ ≤ C * gw S ε x
  have := h x
  --> this : |(∑ a, fun x => |D (b a) F x|) x| ≤ C * gw S ε x * sg x ^ 0
  rw [pow_zero, mul_one, Finset.sum_apply] at this
  --> this : |∑ c, |D (b c) F x|| ≤ C * gw S ε x
  exact (single_le_sum (f := fun a => |D (b a) F x|) (fun _ _ => abs_nonneg _) (mem_univ a)).trans ((le_abs_self _).trans this)

lemma Sm.I' (f : Sm S F) (hi : i ∈ S) : ContDiff ℝ 1 (I i F) ∧ ∀ v, D v (I i F) = I i (D (update v i 0) F) := by
  obtain ⟨C, ε, hC, hε, h⟩ := f.bound
  --> C ε : ℝ;  hC : 0 ≤ C;  hε : 0 < ε;  h : ∀ (x : Om), ‖fderiv ℝ F x‖ ≤ C * gw S ε x
  obtain ⟨P, hP⟩ : ∃ P : Om →L[ℝ] Om, ∀ v, P v = update v i 0 :=
    ⟨.pi fun j => if j = i then 0 else .proj j, fun v => by funext j; /-> v : Om;  j : Fin 4  ⊢ (ContinuousLinearMap.pi fun j => if j = i then 0 else ContinuousLinearMap.proj j) v j = update v i 0 j -/ by_cases h : j = i <;> simp [h]⟩
  have cd := f.c.continuous_fderiv one_ne_zero
  --> cd : Continuous (fderiv ℝ F)
  set F' : Om → Space → Om →L[ℝ] ℝ := fun x z => (fderiv ℝ F (update x i z)).comp P
  have c : Continuous (uncurry F') := (cd.comp (continuous_update i)).clm_comp continuous_const
  have m (x) : AEStronglyMeasurable (F' x) volume := (c.uncurry_left x).aestronglyMeasurable
  have ib := ((integrable_gauss hε).const_mul C).mul_const ‖P‖
  --> ib : Integrable (fun x => C * Real.exp (-ε * ‖x‖ ^ 2) * ‖P‖) volume
  have bd (x z) : ‖F' x z‖ ≤ C * Real.exp (-ε * ‖z‖ ^ 2) * ‖P‖ := by
    refine (ContinuousLinearMap.opNorm_comp_le _ _).trans ?_
    --> ⊢ ‖fderiv ℝ F (update x i z)‖ * ‖P‖ ≤ C * Real.exp (-ε * ‖z‖ ^ 2) * ‖P‖
    gcongr
    --> ⊢ ‖fderiv ℝ F (update x i z)‖ ≤ C * Real.exp (-ε * ‖z‖ ^ 2)
    refine (h _).trans ?_
    --> ⊢ C * gw S ε (update x i z) ≤ C * Real.exp (-ε * ‖z‖ ^ 2)
    gcongr
    --> ⊢ gw S ε (update x i z) ≤ Real.exp (-ε * ‖z‖ ^ 2)
    simpa [gw] using gw_le (singleton_subset_iff.2 hi) hε.le le_rfl (update x i z)
  have hd (x) : HasFDerivAt (I i F) (∫ z, F' x z) x := by
    refine hasFDerivAt_integral_of_dominated_of_fderiv_le (F' := F') Filter.univ_mem (.of_forall fun x => (f.g.1.int hi x).1)
      (f.g.1.int hi x) (m x) (.of_forall fun z x _ => bd x z) ib (.of_forall fun z x _ => ?_)
    --> z : Space;  x✝ : x ∈ Set.univ  ⊢ HasFDerivAt (fun x => F (update x i z)) (F' x z) x
    have : (fun x : Om => update x i z) = fun x => P x + Pi.single i z := by funext x; rw [hP, add_single]; /-> x✝ : x✝¹ ∈ Set.univ  ⊢ update x i z = update (update x i 0) i (update x i 0 i + z) -/ simp
    exact (f.df _).hasFDerivAt.comp x (this ▸ P.hasFDerivAt.add_const _)
  refine ⟨contDiff_one_iff_hasFDerivAt.2 ⟨_, continuous_of_dominated m (fun x => .of_forall (bd x)) ib
    (.of_forall fun z => c.uncurry_right z), hd⟩, fun v => funext fun x => ?_⟩
  --> v x : Om  ⊢ D v (I i F) x = I i (D (update v i 0) F) x
  rw [D, (hd x).fderiv, ContinuousLinearMap.integral_apply (ib.mono' (m x) (.of_forall (bd x)))]
  --> ⊢ ∫ (x_1 : Space), (F' x x_1) v = I i (D (update v i 0) F) x
  simp [F', hP, I, D]

lemma Sm.I (f : Sm S F) (hi : i ∈ S) : Sm (S.erase i) (I i F) :=
  ⟨(f.I' hi).1, f.g.I hi, fun v => (f.I' hi).2 v ▸ (f.b _).I hi⟩
lemma Sm.D_I (f : Sm S F) (hi : i ∈ S) (h : j ≠ i) (k) : D (ev j k) (Q.I i F) = Q.I i (D (ev j k) F) := by
  rw [(f.I' hi).2, update_eq_self_iff.2 (by simp [ev, h.symm])]

lemma D_comp (f : Differentiable ℝ F) (P : Om →L[ℝ] Om) (v) : D v (fun x => F (P x)) = fun x => D (P v) F (P x) := by
  funext x; /-> x : Om  ⊢ D v (fun x => F (P x)) x = D (P v) F (P x) -/ exact congrArg (· v) ((f _).hasFDerivAt.comp x P.hasFDerivAt).fderiv
def pmL (σ : Pe) : Om →L[ℝ] Om := .pi fun j => .proj (σ j)
lemma D_pm (f : Differentiable ℝ F) (σ : Pe) (v) : D v (pm σ F) = pm σ (D (v ∘ σ) F) := D_comp f (pmL σ) v
lemma ev_pm (σ : Pe) (i k) : ev (σ i) k ∘ σ = ev i k := by funext j; /-> j : Fin 4  ⊢ (ev (σ i) k ∘ ⇑σ) j = ev i k j -/ simp [ev, Pi.single_apply]
lemma Sm.pm (f : Sm S F) (σ : Pe) : Sm (S.image σ) (pm σ F) :=
  ⟨f.c.comp (pmL σ).contDiff, f.g.pm σ, fun v => D_pm f.df σ v ▸ (f.b _).pm σ⟩

lemma line_fiber (f : Differentiable ℝ F) (x : Om) (i k z) :
    HasLineDerivAt ℝ (fun z => F (update x i z)) (D (ev i k) F (update x i z)) z (e3 k) := by
  have := (f (update x i z)).hasFDerivAt.hasLineDerivAt (ev i k)
  --> this : HasLineDerivAt ℝ F ((fderiv ℝ F (update x i z)) (ev i k)) (update x i z) (ev i k)
  simpa only [HasLineDerivAt, D, ev, ← Pi.single_smul, add_single, update_idem, update_self] using this

lemma int_deriv {f f' : Space → ℝ} {w : Space} (a : Integrable f) (b : Integrable f') (h : ∀ z, HasLineDerivAt ℝ f (f' z) z w) :
    ∫ z, f' z = 0 := by
  simpa using integral_bilinear_hasLineDerivAt_right_eq_neg_left_of_integrable (μ := volume) (B := ContinuousLinearMap.mul ℝ ℝ)
    (f := fun _ : Space => 1) (f' := fun _ => 0) (g := f) (g' := f') (v := w) (by simp) (by simpa) (by simpa)
    (fun _ _ => hasDerivAt_const (0 : ℝ) (1 : ℝ)) fun z _ => h z

lemma Sm.II_D (f : Sm S F) (i k) : II S (D (ev i k) F) = 0 := by
  by_cases hi : i ∈ S
  --> hi : i ∈ S
  · rw [II_erase (f.b _).up hi, show Q.I i (D (ev i k) F) = 0 from funext fun x =>
      int_deriv (f.g.1.int hi x) ((f.b _).int hi x) (line_fiber f.df x i k), II_zero]
  --> hi : i ∉ S
  · rw [(f.g.2 i hi).D0 f.df, II_zero]

lemma Sm.parts (f : Sm S F) (g : Sm S G) (i k) : ip S F (D (ev i k) G) = -ip S (D (ev i k) F) G := by
  have := congrFun ((f.mul g).II_D i k) 0
  --> this : II (S ∪ S) (D (ev i k) (F * G)) 0 = 0 0
  rw [union_self, D_mul f.df g.df, II_add (f.g1.mul2 (g.d1 _)) ((f.d1 _).mul2 g.g1)] at this
  --> this : (II S (F * D (ev i k) G) + II S (D (ev i k) F * G)) 0 = 0 0
  exact eq_neg_of_add_eq_zero_left this

def Tf (S : ES) (i : Fin 4) (F G : Fn) : ℝ := (∑ k, ip S (D (ev i k) F) (D (ev i k) G)) / 2
lemma Tf_nonneg (S i F) : 0 ≤ Tf S i F F := div_nonneg (sum_nonneg fun _ _ => ip_nonneg _ _) two_pos.le
lemma Tf_comm (S i F G) : Tf S i F G = Tf S i G F := by simp only [Tf, ip_comm]
lemma Tf_add (f : Sm S F) (g : Sm S G) (h : Sm S H) : Tf S i F (G + H) = Tf S i F G + Tf S i F H := by
  simp only [Tf, D_add g.df h.df, ip_add (f.d1 _) (g.d1 _) (h.d1 _), sum_add_distrib, add_div]
lemma Tf_smul (c : ℝ) : Tf S i F (c • G) = c * Tf S i F G := by
  simp only [Tf, D_smul, ip_smul, ← mul_sum, mul_div_assoc]

def rx (r : Space) : Space := !₂[-r 0, r 1, r 2]
def ry (r : Space) : Space := !₂[r 0, -r 1, r 2]
def Iso (g : Space → Space) : Prop := (∃ θ, g = rotateAboutZ θ) ∨ g = rx ∨ g = ry
def Inv (F : Fn) : Prop := ∀ g, Iso g → ∀ x, F (g ∘ x) = F x

lemma inner3 (a b : Space) : ⟪a, b⟫ = a 0 * b 0 + a 1 * b 1 + a 2 * b 2 := by
  rw [PiLp.inner_apply]; simp [Fin.sum_univ_three, mul_comm]
lemma Iso.ez {g} (h : Iso g) : g ez = ez := by
  rcases h with ⟨θ, rfl⟩ | rfl | rfl <;> simp [rotateAboutZ, rx, ry, Q.ez]
lemma Iso.inner {g} (h : Iso g) (a b : Space) : ⟪g a, g b⟫ = ⟪a, b⟫ := by
  rw [inner3, inner3]
  --> ⊢ (g a).ofLp 0 * (g b).ofLp 0 + (g a).ofLp 1 * (g b).ofLp 1 + (g a).ofLp 2 * (g b).ofLp 2 = a.ofLp 0 * b.ofLp 0 + a.ofLp 1 * b.ofLp 1 + a.ofLp 2 * b.ofLp 2
  rcases h with ⟨θ, rfl⟩ | rfl | rfl <;> simp [rotateAboutZ, rx, ry]
  --> θ : ℝ
  --> ⊢ (Real.cos θ * a.ofLp 0 - Real.sin θ * a.ofLp 1) * (Real.cos θ * b.ofLp 0 - Real.sin θ * b.ofLp 1) + (Real.sin θ * a.ofLp 0 + Real.cos θ * a.ofLp 1) * (Real.sin θ * b.ofLp 0 + Real.cos θ * b.ofLp 1) = …
  linear_combination (a 0 * b 0 + a 1 * b 1) * Real.cos_sq_add_sin_sq θ
lemma Iso.lin {g} (h : Iso g) : ∃ e : Space ≃ₗᵢ[ℝ] Space, ⇑e = g := by
  let l : Space →ₗ[ℝ] Space := ⟨⟨g, fun a b => by
    --> a b : Space  ⊢ g (a + b) = g a + g b
    rw [← sub_eq_zero, ← inner_self_eq_zero (𝕜 := ℝ)]
    --> ⊢ ⟪g (a + b) - (g a + g b), g (a + b) - (g a + g b)⟫ = 0
    simp only [inner_sub_left, inner_sub_right, inner_add_left, inner_add_right, h.inner]; ring⟩, fun c a => by
    --> c : ℝ;  a : Space
    --> ⊢ { toFun := g, map_add' := ⋯ }.toFun (c • a) = (RingHom.id ℝ) c • { toFun := g, map_add' := ⋯ }.toFun a
    rw [← sub_eq_zero, ← inner_self_eq_zero (𝕜 := ℝ)]
    --> ⊢ ⟪… - …, { toFun := g, map_add' := ⋯ }.toFun (c • a) - (RingHom.id ℝ) c • { toFun := g, map_add' := ⋯ }.toFun a⟫ = 0
    simp only [inner_sub_left, inner_sub_right, real_inner_smul_left, real_inner_smul_right, h.inner, RingHom.id_apply]; /-> ⊢ c * (c * ⟪a, a⟫) - c * (c * ⟪a, a⟫) - (c * (c * ⟪a, a⟫) - c * (c * ⟪a, a⟫)) = 0 -/ ring⟩
  exact ⟨(l.isometryOfInner h.inner).toLinearIsometryEquiv rfl, rfl⟩
lemma Inv.op (f : Inv F) (g : Inv G) (o : ℝ → ℝ → ℝ) : Inv fun x => o (F x) (G x) := fun e he x => by
  --> ⊢ (fun x => o (F x) (G x)) (e ∘ x) = (fun x => o (F x) (G x)) x
  simp only [f e he, g e he]
lemma Inv.I (f : Inv F) (i) : Inv (I i F) := fun g hg x => by
  --> ⊢ Q.I i F (g ∘ x) = Q.I i F x
  obtain ⟨e, rfl⟩ := hg.lin
  --> e : Space ≃ₗᵢ[ℝ] Space;  hg : Iso ⇑e  ⊢ Q.I i F (⇑e ∘ x) = Q.I i F x
  rw [Q.I, ← integral_comp e]
  --> ⊢ ∫ (x_1 : Space), F (update (⇑e ∘ x) i (e x_1)) = Q.I i F x
  simp only [← comp_update, f e hg]; /-> ⊢ ∫ (x_1 : Space), F (update x i x_1) = Q.I i F x -/ rfl

def kin (F : Fn) : Fn := (-1 / 2 : ℝ) • ∑ i, ∑ k, D (ev i k) (D (ev i k) F)

structure Lap (S : ES) (F K : Fn) : Prop where
  c : ContDiff ℝ (⊤ : ℕ∞) F
  s : Sm S F
  d : ∀ v, Sm S (D v F)
  inv : Inv F
  eq : kin F = K

variable {K K' : Fn}
lemma Lap.k (f : Lap S F K) : Good S 0 K := f.eq ▸ (Good.sum _ fun _ _ => Good.sum _ fun _ _ => (f.d _).d _).smul _
lemma lap_zero : Lap S 0 0 := ⟨contDiff_const, sm_zero, by simp [sm_zero], fun _ _ _ => rfl, by simp [kin]⟩
lemma Lap.add (f : Lap S F K) (g : Lap S G K') : Lap S (F + G) (K + K') :=
  ⟨f.c.add g.c, f.s.add g.s, fun v => D_add f.s.df g.s.df ▸ (f.d v).add (g.d v), f.inv.op g.inv (· + ·), by
    --> ⊢ kin (F + G) = K + K'
    simp only [← f.eq, ← g.eq, kin, D_add f.s.df g.s.df, D_add (f.d _).df (g.d _).df, sum_add_distrib, smul_add]⟩
lemma Lap.smul (f : Lap S F K) (c : ℝ) : Lap S (c • F) (c • K) :=
  ⟨f.c.const_smul c, f.s.smul c, fun v => D_smul c ▸ (f.d v).smul c, f.inv.op f.inv fun a _ => c * a, by
    --> ⊢ kin (c • F) = c • K
    simp only [← f.eq, kin, D_smul, ← smul_sum]; /-> ⊢ (-1 / 2) • c • ∑ x, ∑ x_1, D (ev x x_1) (D (ev x x_1) F) = c • (-1 / 2) • ∑ x, ∑ x_1, D (ev x x_1) (D (ev x x_1) F) -/ rw [smul_comm]⟩
lemma Lap.cmul (c : ℝ) (f : Lap S F K) : Lap S (cst c * F) (cst c * K) := f.smul c
lemma Lap.neg (f : Lap S F K) : Lap S (-F) (-K) := by simpa using f.smul (-1)
lemma Lap.sub (f : Lap S F K) (g : Lap S G K') : Lap S (F - G) (K - K') := by simpa only [sub_eq_add_neg] using f.add g.neg
lemma Lap.sum {ι} (s : Finset ι) {F K : ι → Fn} (h : ∀ a ∈ s, Lap S (F a) (K a)) : Lap S (∑ a ∈ s, F a) (∑ a ∈ s, K a) := by
  induction s using Finset.cons_induction with
  --> h : ∀ a ∈ ∅, Lap S (F a) (K a)  ⊢ Lap S (∑ a ∈ ∅, F a) (∑ a ∈ ∅, K a)
  | empty => simpa using lap_zero
  --> a : ι;  ha : a ∉ s;  ih : (∀ a ∈ s, Lap S (F a) (K a)) → Lap S (∑ a ∈ s, F a) (∑ a ∈ s, K a)
  --> h : ∀ a_1 ∈ cons a s ha, Lap S (F a_1) (K a_1)
  --> ⊢ Lap S (∑ a ∈ cons a s ha, F a) (∑ a ∈ cons a s ha, K a)
  | cons a s ha ih => rw [forall_mem_cons] at h; rw [sum_cons, sum_cons]; /-> h : Lap S (F a) (K a) ∧ ∀ x ∈ s, Lap S (F x) (K x)  ⊢ Lap S (F a + ∑ x ∈ s, F x) (K a + ∑ x ∈ s, K x) -/ exact h.1.add (ih h.2)
lemma Lap.mul (f : Lap S F K) (g : Lap T G K') (d : Disjoint S T) : Lap (S ∪ T) (F * G) (F * K' + K * G) := by
  refine ⟨f.c.mul g.c, f.s.mul g.s, fun v => D_mul f.s.df g.s.df ▸ (f.s.mul (g.d v)).add ((f.d v).mul g.s), f.inv.op g.inv (· * ·), ?_⟩
  --> ⊢ kin (F * G) = F * K' + K * G
  have z (i k) : D (ev i k) F * D (ev i k) G = 0 := by
    by_cases hi : i ∈ S
    --> hi : i ∈ S
    · rw [(g.s.g.2 i (disjoint_left.1 d hi)).D0 g.s.df, mul_zero]
    --> hi : i ∉ S
    · rw [(f.s.g.2 i hi).D0 f.s.df, zero_mul]
  simp only [← f.eq, ← g.eq, kin, D_mul f.s.df g.s.df, D_add (f.s.mul (g.d _)).df ((f.d _).mul g.s).df, D_mul f.s.df (g.d _).df,
    D_mul (f.d _).df g.s.df, z, add_zero, zero_add, sum_add_distrib, smul_add, mul_smul_comm, smul_mul_assoc, mul_sum, sum_mul]
lemma Lap.pm (f : Lap S F K) (σ : Pe) : Lap (S.image σ) (pm σ F) (pm σ K) := by
  refine ⟨f.c.comp (pmL σ).contDiff, f.s.pm σ, fun v => D_pm f.s.df σ v ▸ (f.d _).pm σ, fun g hg x => f.inv g hg _, ?_⟩
  --> ⊢ kin (Q.pm σ F) = Q.pm σ K
  rw [← f.eq, kin, ← Equiv.sum_comp σ]
  --> ⊢ (-1 / 2) • ∑ i, ∑ k, D (ev (σ i) k) (D (ev (σ i) k) (Q.pm σ F)) = Q.pm σ (kin F)
  simp only [D_pm f.s.df, D_pm (f.d _).df, ev_pm]
  --> ⊢ (-1 / 2) • ∑ x, ∑ x_1, Q.pm σ (D (ev x x_1) (D (ev x x_1) F)) = Q.pm σ (kin F)
  funext x; /-> x : Om  ⊢ ((-1 / 2) • ∑ x, ∑ x_1, Q.pm σ (D (ev x x_1) (D (ev x x_1) F))) x = Q.pm σ (kin F) x -/ simp only [kin, Q.pm, Pi.smul_apply, Finset.sum_apply]

lemma Lap.ip (f : Lap S F K) (g : Sm S G) : ip S G K = ∑ i, Tf S i G F := by
  rw [← f.eq, kin, ip_smul, ip_sum _ g.g1 fun _ _ => Dec.sum _ fun _ _ => (f.d _).d1 _, mul_sum]
  --> ⊢ ∑ i, -1 / 2 * Q.ip S G (∑ a, D (ev i a) (D (ev i a) F)) = ∑ i, Tf S i G F
  refine sum_congr rfl fun i _ => ?_
  --> i : Fin 4;  x✝ : i ∈ univ  ⊢ -1 / 2 * Q.ip S G (∑ a, D (ev i a) (D (ev i a) F)) = Tf S i G F
  rw [ip_sum _ g.g1 fun _ _ => (f.d _).d1 _]
  --> ⊢ -1 / 2 * ∑ a, Q.ip S G (D (ev i a) (D (ev i a) F)) = Tf S i G F
  simp only [g.parts (f.d _), Tf, sum_neg_distrib]; /-> ⊢ -1 / 2 * -∑ x, Q.ip S (D (ev i x) G) (D (ev i x) F) = (∑ x, Q.ip S (D (ev i x) G) (D (ev i x) F)) / 2 -/ ring

lemma hardy1 {f : Space → ℝ} {f' : Fin 3 → Space → ℝ} (a : Space) (i0 : Integrable fun z => f z * f z)
    (i1 : ∀ k, Integrable fun z => f z * f' k z) (i2 : ∀ k, Integrable fun z => f' k z * f' k z)
    (i3 : Integrable fun z => (‖z - a‖ ^ 2)⁻¹ * (f z * f z)) (h : ∀ k z, HasLineDerivAt ℝ f (f' k z) z (e3 k)) :
    ∫ z, (‖z - a‖ ^ 2)⁻¹ * (f z * f z) ≤ 4 * ∑ k, ∫ z, f' k z * f' k z := by
  have key (ε : ℝ) (hε : 0 < ε) : ∫ z, (‖z - a‖ ^ 2 + ε)⁻¹ * (f z * f z) ≤ 4 * ∑ k, ∫ z, f' k z * f' k z := by
    set u : Space → ℝ := fun z => (‖z - a‖ ^ 2 + ε)⁻¹
    set g : Fin 3 → Space → ℝ := fun k z => (z - a) k * u z
    have cu : Continuous u := Continuous.inv₀ (by fun_prop) fun z => by positivity
    have cg (k) : Continuous (g k) := by simp only [g]; /-> ⊢ Continuous fun z => (z - a).ofLp k * u z -/ fun_prop
    have u0 (z) : 0 < u z := by positivity
    have u1 (z) : u z ≤ ε⁻¹ := inv_anti₀ hε (by nlinarith [sq_nonneg ‖z - a‖])
    have g2 (z) : ∑ k, g k z ^ 2 ≤ u z := by
      simp only [g, mul_pow, ← sum_mul]
      --> ⊢ (∑ i, (z - a).ofLp i ^ 2) * u z ^ 2 ≤ u z
      rw [← EuclideanSpace.real_norm_sq_eq]; simp only [u]; field_simp; /-> ⊢ ‖z - a‖ ^ 2 ≤ ‖z - a‖ ^ 2 + ε -/ linarith
    have g1 (k z) : g k z ^ 2 ≤ ε⁻¹ := (single_le_sum (f := fun k => g k z ^ 2) (fun _ _ => sq_nonneg _) (mem_univ k)).trans ((g2 z).trans (u1 z))
    have bg (k) : ∀ᵐ z, ‖g k z‖ ≤ √ε⁻¹ := .of_forall fun z => Real.abs_le_sqrt (g1 k z)
    have j0 : Integrable fun z => u z * (f z * f z) :=
      i0.bdd_mul cu.aestronglyMeasurable (.of_forall fun z => (abs_of_pos (u0 z)).trans_le (u1 z))
    have j1 (k) : Integrable fun z => u z * (f z * f z) - 2 * (g k z * (g k z * (f z * f z))) + 2 * (g k z * (f z * f' k z)) :=
      (j0.sub (((i0.bdd_mul (cg k).aestronglyMeasurable (bg k)).bdd_mul (cg k).aestronglyMeasurable (bg k)).const_mul 2)).add
        (((i1 k).bdd_mul (cg k).aestronglyMeasurable (bg k)).const_mul 2)
    have z1 (k) := int_deriv (w := e3 k) (i0.bdd_mul (cg k).aestronglyMeasurable (bg k)) (j1 k) fun z => by
      --> k : Fin 3;  z : Space
      --> ⊢ HasLineDerivAt ℝ (fun x => g k x * (f x * f x)) (u z * (f z * f z) - 2 * (g k z * (g k z * (f z * f z))) + 2 * (g k z * (f z * f' k z))) z (e3 k)
      have e (t : ℝ) : g k (z + t • e3 k) = ((z - a) k + t) * (‖z - a‖ ^ 2 + ε + (2 * (z - a) k + t) * t)⁻¹ := by
        simp only [g, u]
        --> ⊢ (z + t • e3 k - a).ofLp k * (‖z + t • e3 k - a‖ ^ 2 + ε)⁻¹ = …
        rw [add_sub_right_comm, norm_add_sq_real, real_inner_smul_right, norm_smul]
        --> ⊢ (z - a + t • e3 k).ofLp k * (‖z - a‖ ^ 2 + 2 * (t * ⟪z - a, e3 k⟫) + (‖t‖ * ‖e3 k‖) ^ 2 + ε)⁻¹ = …
        simp [e3, EuclideanSpace.inner_single_right]; left; /-> ⊢ ‖z - a‖ ^ 2 + 2 * (t * (z.ofLp k - a.ofLp k)) + t ^ 2 + ε = ‖z - a‖ ^ 2 + ε + (2 * (z.ofLp k - a.ofLp k) + t) * t -/ ring
      have d := (((hasDerivAt_id' (0 : ℝ)).const_add ((z - a) k)).fun_mul
        (((((hasDerivAt_id' (0 : ℝ)).const_add (2 * (z - a) k)).fun_mul (hasDerivAt_id' (0 : ℝ))).const_add (‖z - a‖ ^ 2 + ε)).fun_inv
          (by simp; positivity))).fun_mul (HasDerivAt.fun_mul (h k z) (h k z))
      simp only [HasLineDerivAt, e]
      --> ⊢ HasDerivAt (fun t => ((z - a).ofLp k + t) * (‖z - a‖ ^ 2 + ε + (2 * (z - a).ofLp k + t) * t)⁻¹ * (f (z + t • e3 k) * f (z + t • e3 k))) … 0
      refine d.congr_deriv ?_
      --> ⊢ (1 * (‖z - a‖ ^ 2 + ε + (2 * (z - a).ofLp k + 0) * 0)⁻¹ + ((z - a).ofLp k + 0) * (-(1 * 0 + (2 * (z - a).ofLp k + 0) * 1) / (‖z - a‖ ^ 2 + ε + (2 * (z - a).ofLp k + 0) * 0) ^ 2)) * (f (z + 0 • e3 k) * f (z + 0 • e3 k)) + ((z - a).ofLp k + 0) * (‖z - a‖ ^ 2 + ε + (2 * (z - a).ofLp k + 0) * 0)⁻¹ * (f' k z * f (z + 0 • e3 k) + f (z + 0 • e3 k) * f' k z) = … + 2 * (g k z * (f z * f' k z))
      simp only [zero_smul, add_zero, mul_zero, g, u]; field_simp; /-> ⊢ f z * ((‖z - a‖ ^ 2 + ε + -((z - a).ofLp k * (0 + (z - a).ofLp k * 2))) * f z + (‖z - a‖ ^ 2 + ε) * (z - a).ofLp k * f' k z * (1 + 1)) = f z * (f z * (‖z - a‖ ^ 2 + ε - (z - a).ofLp k ^ 2 * 2) + (‖z - a‖ ^ 2 + ε) * (z - a).ofLp k * 2 * f' k z) -/ ring
    --> z1 : ∀ (k : Fin 3), ∫ (z : Space), u z * (f z * f z) - 2 * (g k z * (g k z * (f z * f z))) + 2 * (g k z * (f z * f' k z)) = 0
    have j2 (k) := ((i2 k).const_mul 4).add ((j1 k).const_mul 2)
    --> j2 : ∀ (k : Fin 3), Integrable ((fun x => 4 * (f' k x * f' k x)) + fun x => 2 * (u x * (f x * f x) - 2 * (g k x * (g k x * (f x * f x))) + 2 * (g k x * (f x * f' k x)))) volume
    refine (integral_mono j0 (integrable_finset_sum univ fun k _ => j2 k) fun z => ?_).trans_eq ?_
    --> z : Space
    --> ⊢ u z * (f z * f z) ≤ ∑ i, ((fun x => 4 * (f' i x * f' i x)) + fun x => 2 * (u x * (f x * f x) - 2 * (g i x * (g i x * (f x * f x))) + 2 * (g i x * (f x * f' i x)))) z
    · have := mul_le_mul_of_nonneg_right (g2 z) (mul_self_nonneg (f z))
      --> this : (∑ k, g k z ^ 2) * (f z * f z) ≤ u z * (f z * f z)
      simp only [Fin.sum_univ_three, Pi.add_apply] at this ⊢
      --> this : (g 0 z ^ 2 + g 1 z ^ 2 + g 2 z ^ 2) * (f z * f z) ≤ u z * (f z * f z)
      --> ⊢ u z * (f z * f z) ≤ 4 * (f' 0 z * f' 0 z) + 2 * (u z * (f z * f z) - 2 * (g 0 z * (g 0 z * (f z * f z))) + 2 * (g 0 z * (f z * f' 0 z))) + (4 * (f' 1 z * f' 1 z) + 2 * (u z * (f z * f z) - 2 * (g 1 z * (g 1 z * (f z * f z))) + 2 * (g 1 z * (f z * f' 1 z)))) + (4 * (f' 2 z * f' 2 z) + 2 * (u z * (f z * f z) - 2 * (g 2 z * (g 2 z * (f z * f z))) + 2 * (g 2 z * (f z * f' 2 z))))
      nlinarith [sq_nonneg (2 * f' 0 z + g 0 z * f z), sq_nonneg (2 * f' 1 z + g 1 z * f z), sq_nonneg (2 * f' 2 z + g 2 z * f z)]
    --> ⊢ ∫ (x : Space), ∑ i, ((fun x => 4 * (f' i x * f' i x)) + fun x => 2 * (u x * (f x * f x) - 2 * (g i x * (g i x * (f x * f x))) + 2 * (g i x * (f x * f' i x)))) x = …
    · rw [integral_finset_sum univ fun k _ => j2 k, mul_sum]
      --> ⊢ ∑ i, ∫ (a : Space), … a ∂volume = ∑ i, 4 * ∫ (z : Space), f' i z * f' i z
      refine sum_congr rfl fun k _ => ?_
      --> k : Fin 3;  x✝ : k ∈ univ
      --> ⊢ ∫ (a : Space), ((fun x => 4 * (f' k x * f' k x)) + fun x => 2 * (u x * (f x * f x) - 2 * (g k x * (g k x * (f x * f x))) + 2 * (g k x * (f x * f' k x)))) a ∂volume = 4 * ∫ (z : Space), f' k z * f' k z
      rw [integral_add' ((i2 k).const_mul 4) ((j1 k).const_mul 2), integral_const_mul, integral_const_mul, z1]; /-> ⊢ 4 * ∫ (a : Space), f' k a * f' k a ∂volume + 2 * 0 = 4 * ∫ (z : Space), f' k z * f' k z -/ ring
  refine le_of_tendsto (x := nhdsWithin (0 : ℝ) (Set.Ioi 0)) (tendsto_integral_filter_of_dominated_convergence _
    (.of_forall fun ε => (Measurable.aestronglyMeasurable (by fun_prop)).mul i0.1) ?_ i3 ?_) (eventually_nhdsWithin_of_forall key)
  --> ⊢ ∀ᶠ (n : ℝ) in nhdsWithin 0 (Set.Ioi 0), ∀ᵐ (a_1 : Space), ‖((fun a_2 => (‖a_2 - a‖ ^ 2 + n)⁻¹) * fun z => f z * f z) a_1‖ ≤ (‖a_1 - a‖ ^ 2)⁻¹ * (f a_1 * f a_1)
  · filter_upwards [self_mem_nhdsWithin] with ε (hε : 0 < ε)
    --> ε : ℝ;  hε : 0 < ε
    --> ⊢ ∀ᵐ (a_1 : Space), ‖((fun a_2 => (‖a_2 - a‖ ^ 2 + ε)⁻¹) * fun z => f z * f z) a_1‖ ≤ (‖a_1 - a‖ ^ 2)⁻¹ * (f a_1 * f a_1)
    filter_upwards [(Set.countable_singleton a).ae_notMem volume] with z hz
    --> z : Space;  hz : z ∉ {a}
    --> ⊢ ‖((fun a_1 => (‖a_1 - a‖ ^ 2 + ε)⁻¹) * fun z => f z * f z) z‖ ≤ (‖z - a‖ ^ 2)⁻¹ * (f z * f z)
    have : 0 < ‖z - a‖ := norm_pos_iff.2 (sub_ne_zero.2 hz)
    have := mul_self_nonneg (f z)
    --> this : 0 ≤ f z * f z
    rw [Pi.mul_apply, Real.norm_of_nonneg (mul_nonneg (by positivity) this)]
    --> ⊢ (‖z - a‖ ^ 2 + ε)⁻¹ * (f z * f z) ≤ (‖z - a‖ ^ 2)⁻¹ * (f z * f z)
    exact mul_le_mul_of_nonneg_right (inv_anti₀ (by positivity) (by linarith)) this
  --> ⊢ ∀ᵐ (a_1 : Space), Filter.Tendsto (fun n => ((fun a_2 => (‖a_2 - a‖ ^ 2 + n)⁻¹) * fun z => f z * f z) a_1) (nhdsWithin 0 (Set.Ioi 0)) (nhds ((‖a_1 - a‖ ^ 2)⁻¹ * (f a_1 * f a_1)))
  · filter_upwards [(Set.countable_singleton a).ae_notMem volume] with z hz
    --> z : Space;  hz : z ∉ {a}
    --> ⊢ Filter.Tendsto (fun n => ((fun a_1 => (‖a_1 - a‖ ^ 2 + n)⁻¹) * fun z => f z * f z) z) (nhdsWithin 0 (Set.Ioi 0)) (nhds ((‖z - a‖ ^ 2)⁻¹ * (f z * f z)))
    have : 0 < ‖z - a‖ := norm_pos_iff.2 (sub_ne_zero.2 hz)
    refine (Filter.Tendsto.inv₀ (tendsto_nhdsWithin_of_tendsto_nhds ?_) (by positivity)).mul_const _
    --> ⊢ Filter.Tendsto (HAdd.hAdd (‖z - a‖ ^ 2)) (nhds 0) (nhds (‖z - a‖ ^ 2))
    exact Continuous.tendsto' (by fun_prop) _ _ (add_zero _)

lemma hardy (f : Sm S F) (g : Good T 0 G) (d : Disjoint S T) (hi : i ∈ S) (ne : j ≠ i) :
    nm (S ∪ T) (cw i j * (F * G)) ≤ √(8 * Tf S i F F) * nm T G := by
  have w : Dec S 1 (cw i j * F) := by simpa using (dec_cw i j).mul f.g.1
  have dd : Dec S 2 (∑ k, D (ev i k) F * D (ev i k) F) := Dec.sum _ fun k _ => (f.d1 _).mul2 (f.d1 _)
  have e (x) : (cw i j * F * (cw i j * F)) x = (‖x i - x j‖ ^ 2)⁻¹ * (F x * F x) := by simp only [Pi.mul_apply, cw]; /-> ⊢ ‖x i - x j‖⁻¹ * F x * (‖x i - x j‖⁻¹ * F x) = (‖x i - x j‖ ^ 2)⁻¹ * (F x * F x) -/ ring
  have h1 (x) : I i (cw i j * F * (cw i j * F)) x ≤ I i ((4 : ℝ) • ∑ k, D (ev i k) F * D (ev i k) F) x := by
    have i3 := (w.mul2 w).int hi x
    --> i3 : Integrable (fun z => (cw i j * F * (cw i j * F)) (update x i z)) volume
    rw [I_smul]
    --> ⊢ I i (cw i j * F * (cw i j * F)) x ≤ (4 • I i (∑ k, D (ev i k) F * D (ev i k) F)) x
    simp only [I, e, update_self, update_of_ne ne, Pi.smul_apply, Finset.sum_apply] at i3 ⊢
    --> i3 : Integrable (fun z => (‖z - x j‖ ^ 2)⁻¹ * (F (update x i z) * F (update x i z))) volume
    --> ⊢ ∫ (z : Space), (‖z - x j‖ ^ 2)⁻¹ * (F (update x i z) * F (update x i z)) ≤ 4 • ∫ (z : Space), ∑ c, (D (ev i c) F * D (ev i c) F) (update x i z)
    rw [integral_finset_sum _ fun k _ => ((f.d1 _).mul2 (f.d1 _)).int hi x]
    --> ⊢ … ≤ 4 • ∑ i_1, ∫ (a : Space), (D (ev i i_1) F * D (ev i i_1) F) (update x i a)
    exact hardy1 (x j) ((f.g1.mul2 f.g1).int hi x) (fun k => (f.g1.mul2 (f.d1 _)).int hi x)
      (fun k => ((f.d1 _).mul2 (f.d1 _)).int hi x) i3 (line_fiber f.df x i)
  have hu : i ∈ S ∪ T := mem_union_left _ hi
  have m {X} (h : Dec S 2 X) : Dec (S ∪ T) 2 (G * G * X) := (g.sq.1.mul h).mono (by rw [union_comm]) le_rfl
  have h2 : II (S ∪ T) (G * G * (cw i j * F * (cw i j * F))) 0 ≤ II (S ∪ T) (G * G * ((4 : ℝ) • ∑ k, D (ev i k) F * D (ev i k) F)) 0 := by
    rw [II_erase (m (w.mul2 w)) hu, II_erase (m (dd.smul 4)) hu]
    --> ⊢ II (erase (S ∪ T) i) (I i …) 0 ≤ II (erase (S ∪ T) i) (I i …) 0
    refine II_mono ((m (w.mul2 w)).I hu) ((m (dd.smul 4)).I hu) (fun x => ?_) 0
    --> x : Om
    --> ⊢ I i (G * G * (cw i j * F * (cw i j * F))) x ≤ I i (G * G * 4 • ∑ k, D (ev i k) F * D (ev i k) F) x
    simp only [I_mul (g.sq.2 i (disjoint_left.1 d hi))]
    --> ⊢ (G * G * I i (cw i j * F * (cw i j * F))) x ≤ (G * G * I i (4 • ∑ k, D (ev i k) F * D (ev i k) F)) x
    exact mul_le_mul_of_nonneg_left (h1 x) (mul_self_nonneg _)
  rw [nm, nm, ← Real.sqrt_mul' _ (ip_nonneg _ _)]
  --> ⊢ √(ip (S ∪ T) (cw i j * (F * G)) (cw i j * (F * G))) ≤ √(8 * Tf S i F F * ip T G G)
  refine Real.sqrt_le_sqrt (le_of_eq_of_le (by unfold ip; congr 1; ring) (h2.trans_eq ?_))
  --> ⊢ II (S ∪ T) (G * G * 4 • ∑ k, D (ev i k) F * D (ev i k) F) 0 = 8 * Tf S i F F * ip T G G
  rw [mul_comm, II_prod ((Good.sum _ fun k _ => (f.d _).sq).smul 4) g.sq (by omega) subset_rfl subset_rfl d d.symm, II_smul,
    II_sum _ fun k _ => (f.d1 _).mul2 (f.d1 _)]
  --> ⊢ ((4 • ∑ a, II S (D (ev i a) F * D (ev i a) F)) * II T (G * G)) 0 = 8 * Tf S i F F * ip T G G
  simp only [Pi.mul_apply, Pi.smul_apply, Finset.sum_apply, Tf, ip, smul_eq_mul]; /-> ⊢ (4 * ∑ c, II S (D (ev i c) F * D (ev i c) F) 0) * II T (G * G) 0 = 8 * ((∑ c, II S (D (ev i c) F * D (ev i c) F) 0) / 2) * II T (G * G) 0 -/ ring

end Q
end
open MeasureTheory
noncomputable section
namespace Q
open Function Finset

section abstract
variable {V : Type*} [AddCommGroup V] [Module ℝ V]

structure Cl (W : V → Prop) : Prop where
  zero : W 0
  add : ∀ {x y}, W x → W y → W (x + y)
  smul : ∀ {x} (c : ℝ), W x → W (c • x)

structure Bil (W : V → Prop) (B : V → V → ℝ) : Prop where
  comm : ∀ x y, B x y = B y x
  add : ∀ {x y z}, W x → W y → W z → B x (y + z) = B x y + B x z
  smul : ∀ x y (c : ℝ), B x (c • y) = c * B x y

def Cnt (W : V → Prop) (n : ℕ) (P : V → Prop) : Prop :=
  ∀ v : Fin (n + 1) → V, (∀ i, W (v i)) → ∃ c : Fin (n + 1) → ℝ, c ≠ 0 ∧ P (∑ i, c i • v i)

variable {W W' P P' : V → Prop} {B N R : V → V → ℝ} {x y z : V}

lemma Cl.sum (h : Cl W) {ι} (s : Finset ι) (c : ι → ℝ) {v : ι → V} (hv : ∀ i, W (v i)) : W (∑ i ∈ s, c i • v i) :=
  sum_induction _ _ (fun _ _ => h.add) h.zero fun i _ => h.smul _ (hv i)
lemma Bil.zero (h : Bil W B) (x) : B x 0 = 0 := by simpa using h.smul x 0 0
lemma Bil.mono (h : Bil W B) (l : ∀ x, W' x → W x) : Bil W' B := ⟨h.comm, fun a b c => h.add (l _ a) (l _ b) (l _ c), h.smul⟩
lemma Bil.comb (h : Bil W B) (n : Bil W N) (t : ℝ) : Bil W fun x y => B x y - t * N x y :=
  ⟨fun x y => by rw [h.comm, n.comm], fun a b c => by rw [h.add a b c, n.add a b c]; ring, fun x y c => by rw [h.smul, n.smul]; /-> ⊢ c * B x y - t * (c * N x y) = c * (B x y - t * N x y) -/ ring⟩
lemma Bil.sum (h : Bil W B) (w : Cl W) (hx : W x) {ι} (s : Finset ι) (c : ι → ℝ) {v : ι → V} (hv : ∀ i, W (v i)) :
    B x (∑ i ∈ s, c i • v i) = ∑ i ∈ s, c i * B x (v i) := by
  induction s using Finset.cons_induction with
  --> ⊢ B x (∑ i ∈ ∅, c i • v i) = ∑ i ∈ ∅, c i * B x (v i)
  | empty => simp [h.zero]
  --> a : ι;  ha : a ∉ s;  ih : B x (∑ i ∈ s, c i • v i) = ∑ i ∈ s, c i * B x (v i)
  --> ⊢ B x (∑ i ∈ cons a s ha, c i • v i) = ∑ i ∈ cons a s ha, c i * B x (v i)
  | cons a s ha ih => rw [sum_cons, sum_cons, h.add hx (w.smul _ (hv a)) (w.sum s c hv), ih, h.smul]
lemma Bil.sq (h : Bil W B) (w : Cl W) (hx : W x) (hy : W y) (c : ℝ) :
    B (c • x + y) (c • x + y) = c ^ 2 * B x x + 2 * c * B x y + B y y := by
  have a := w.smul c hx
  --> a : W (c • x)
  rw [h.add (w.add a hy) a hy, h.smul, h.comm _ x, h.comm _ y, h.add hx a hy, h.add hy a hy, h.smul, h.smul, h.comm y x]; /-> ⊢ c * (c * B x x + B x y) + (c * B x y + B y y) = c ^ 2 * B x x + 2 * c * B x y + B y y -/ ring
lemma Bil.cs (h : Bil W B) (w : Cl W) (p : ∀ x, W x → 0 ≤ B x x) (hx : W x) (hy : W y) : |B x y| ≤ √(B x x) * √(B y y) := by
  have := discrim_le_zero (a := B x x) (b := 2 * B x y) (c := B y y) fun t => by
    --> t : ℝ  ⊢ 0 ≤ B x x * (t * t) + 2 * B x y * t + B y y
    have := p _ (w.add (w.smul t hx) hy); rw [h.sq w hx hy] at this; /-> this : 0 ≤ t ^ 2 * B x x + 2 * t * B x y + B y y -/ linarith
  --> this : discrim (B x x) (2 * B x y) (B y y) ≤ 0
  rw [← Real.sqrt_mul (p x hx)]; unfold discrim at this; /-> this : (2 * B x y) ^ 2 - 4 * B x x * B y y ≤ 0  ⊢ |B x y| ≤ √(B x x * B y y) -/ exact Real.abs_le_sqrt (by linarith)
lemma Bil.tri (h : Bil W B) (w : Cl W) (p : ∀ x, W x → 0 ≤ B x x) (hx : W x) (hy : W y) (c : ℝ) :
    √(B (c • x + y) (c • x + y)) ≤ |c| * √(B x x) + √(B y y) := by
  refine Real.sqrt_le_iff.2 ⟨by positivity, ?_⟩
  --> ⊢ B (c • x + y) (c • x + y) ≤ (|c| * √(B x x) + √(B y y)) ^ 2
  have := mul_le_mul_of_nonneg_left (h.cs w p hx hy) (abs_nonneg c)
  --> this : |c| * |B x y| ≤ |c| * (√(B x x) * √(B y y))
  rw [← abs_mul] at this
  --> this : |c * B x y| ≤ |c| * (√(B x x) * √(B y y))
  rw [h.sq w hx hy, add_sq, mul_pow, sq_abs, Real.sq_sqrt (p x hx), Real.sq_sqrt (p y hy)]
  --> ⊢ c ^ 2 * B x x + 2 * c * B x y + B y y ≤ c ^ 2 * B x x + 2 * (|c| * √(B x x)) * √(B y y) + B y y
  linarith [le_abs_self (c * B x y)]

lemma Cnt.mono {n} (h : Cnt W n P) (w : Cl W') (l : ∀ x, W' x → W x) (m : ∀ x, W' x → P x → P' x) : Cnt W' n P' := fun v hv =>
  have ⟨c, a, b⟩ := h v fun i => l _ (hv i)
  ⟨c, a, m _ (w.sum _ _ hv) b⟩

lemma exists_kernel {ι κ} [Fintype ι] (Z : Finset κ) (h : Z.card < Fintype.card ι) (M : κ → ι → ℝ) :
    ∃ c : ι → ℝ, c ≠ 0 ∧ ∀ k ∈ Z, ∑ i, c i * M k i = 0 := by
  obtain ⟨c, a, b⟩ := Submodule.exists_mem_ne_zero_of_ne_bot
    (LinearMap.ker_ne_bot_of_finrank_lt (f := (Matrix.of fun (k : Z) i => M k i).mulVecLin) (by simpa))
  --> c : ι → ℝ;  a : c ∈ (Matrix.of fun k i => M (↑k) i).mulVecLin.ker;  b : c ≠ 0
  exact ⟨c, b, fun k hk => by simpa [Matrix.mulVec, dotProduct, mul_comm] using congrFun (LinearMap.mem_ker.1 a) ⟨k, hk⟩⟩

lemma Cnt.all {μ : ℝ} (h : Cnt W 0 fun x => μ * N x x ≤ B x x) (b : Bil W B) (n : Bil W N) (hx : W x) : μ * N x x ≤ B x x := by
  obtain ⟨c, a, l⟩ := h (fun _ => x) fun _ => hx
  --> c : Fin (0 + 1) → ℝ;  a : c ≠ 0
  --> l : μ * N (∑ i, c i • x) (∑ i, c i • x) ≤ B (∑ i, c i • x) (∑ i, c i • x)
  have : c 0 ≠ 0 := fun e => a (funext fun i => by rwa [Fin.fin_one_eq_zero i])
  rw [Fin.sum_univ_one, b.smul, n.smul, b.comm, n.comm, b.smul, n.smul] at l
  --> l : μ * (c 0 * (c 0 * N x x)) ≤ c 0 * (c 0 * B x x)
  exact le_of_mul_le_mul_left (by linarith) (mul_self_pos.2 this)

structure Ortho (W : V → Prop) (N : V → V → ℝ) (b : ℕ → V) : Prop where
  mem : ∀ j, W (b j)
  unit : ∀ j, N (b j) (b j) = 1 ∨ b j = 0
  orth : ∀ i j, i ≠ j → N (b i) (b j) = 0

lemma Ortho.bessel {b : ℕ → V} (o : Ortho W N b) (w : Cl W) (n : Bil W N) (p : ∀ x, W x → 0 ≤ N x x) (J : ℕ) (hx : W x) :
    ∑ j ∈ range J, N (b j) x ^ 2 ≤ N x x := by
  induction J generalizing x with
  --> ⊢ ∑ j ∈ range 0, N (b j) x ^ 2 ≤ N x x
  | zero => simpa using p x hx
  | succ J ih =>
    --> ih : ∀ {x : V}, W x → ∑ j ∈ range J, N (b j) x ^ 2 ≤ N x x
    --> ⊢ ∑ j ∈ range (J + 1), N (b j) x ^ 2 ≤ N x x
    rw [sum_range_succ]
    --> ⊢ ∑ x_1 ∈ range J, N (b x_1) x ^ 2 + N (b J) x ^ 2 ≤ N x x
    rcases o.unit J with u | u
    --> u : N (b J) (b J) = 1
    · have := ih (w.add (w.smul (-N (b J) x) (o.mem J)) hx)
      --> this : ∑ j ∈ range J, N (b j) (-N (b J) x • b J + x) ^ 2 ≤ N (-N (b J) x • b J + x) (-N (b J) x • b J + x)
      rw [n.sq w (o.mem J) hx, u, sum_congr rfl fun j hj => by
        --> this : ∑ j ∈ range J, N (b j) (-N (b J) x • b J + x) ^ 2 ≤ (-N (b J) x) ^ 2 * 1 + 2 * -N (b J) x * N (b J) x + N x x
        --> j : ℕ;  hj : j ∈ range J  ⊢ N (b j) (-N (b J) x • b J + x) ^ 2 = ?m.138 j
        rw [n.add (o.mem j) (w.smul _ (o.mem J)) hx, n.smul, o.orth j J (mem_range.1 hj).ne, mul_zero, zero_add]] at this
      --> this : ∑ j ∈ range J, N (b j) x ^ 2 ≤ (-N (b J) x) ^ 2 * 1 + 2 * -N (b J) x * N (b J) x + N x x
      linarith
    --> u : b J = 0
    · simpa [u, n.comm 0, n.zero] using ih hx

theorem family (J : ℕ) : ∀ (W : V → Prop) (μ : ℕ → ℝ) (δ : ℝ), 0 < δ → Cl W → Bil W N → Bil W B → (∀ x, W x → 0 ≤ N x x) →
    (∀ j ≤ J, μ j ≤ μ J ∧ Cnt W j fun x => μ j * N x x ≤ B x x) →
    ∃ b, Ortho W N b ∧ ∀ x, W x → (μ J - δ) * N x x - ∑ j ∈ range J, (μ J - μ j) * N (b j) x ^ 2 ≤ B x x := by
  induction J with
  | zero =>
    --> ⊢ ∀ (W : V → Prop) (μ : ℕ → ℝ) (δ : ℝ), 0 < δ → Cl W → Bil W N → Bil W B → (∀ (x : V), W x → 0 ≤ N x x) → (∀ j ≤ 0, μ j ≤ μ 0 ∧ …) → ∃ b, Ortho W N b ∧ ∀ (x : V), W x → (μ 0 - δ) * N x x - ∑ j ∈ range 0, (μ 0 - μ j) * N (b j) x ^ 2 ≤ B x x
    intro W μ δ hδ w n q p h
    --> W : V → Prop;  μ : ℕ → ℝ;  δ : ℝ;  hδ : 0 < δ;  w : Cl W;  n : Bil W N;  q : Bil W B
    --> p : ∀ (x : V), W x → 0 ≤ N x x;  h : ∀ j ≤ 0, μ j ≤ μ 0 ∧ Cnt W j fun x => μ j * N x x ≤ B x x
    refine ⟨0, ⟨fun _ => w.zero, by simp, fun _ _ _ => n.zero _⟩, fun x hx => ?_⟩
    --> x : V;  hx : W x  ⊢ (μ 0 - δ) * N x x - ∑ j ∈ range 0, (μ 0 - μ j) * N (0 j) x ^ 2 ≤ B x x
    simp; /-> ⊢ (μ 0 - δ) * N x x ≤ B x x -/ nlinarith [(h 0 le_rfl).2.all q n hx, p x hx]
  | succ J ih =>
    --> ih : ∀ (W : V → Prop) (μ : ℕ → ℝ) (δ : ℝ), 0 < δ → Cl W → Bil W N → Bil W B → (∀ (x : V), W x → 0 ≤ N x x) → (∀ j ≤ J, μ j ≤ μ J ∧ Cnt W j fun x => μ j * N x x ≤ B x x) → ∃ b, Ortho W N b ∧ ∀ (x : V), W x → (μ J - δ) * N x x - ∑ j ∈ range J, (μ J - μ j) * N (b j) x ^ 2 ≤ B x x
    --> ⊢ ∀ (W : V → Prop) (μ : ℕ → ℝ) (δ : ℝ), 0 < δ → Cl W → Bil W N → Bil W B → (∀ (x : V), W x → 0 ≤ N x x) → (∀ j ≤ J + 1, μ j ≤ μ (J + 1) ∧ …) → ∃ b, Ortho W N b ∧ ∀ (x : V), W x → (μ (J + 1) - δ) * N x x - ∑ j ∈ range (J + 1), (μ (J + 1) - μ j) * N (b j) x ^ 2 ≤ B x x
    intro W μ δ hδ w n q p h
    --> W : V → Prop;  μ : ℕ → ℝ;  δ : ℝ;  hδ : 0 < δ;  w : Cl W;  n : Bil W N;  q : Bil W B
    --> p : ∀ (x : V), W x → 0 ≤ N x x
    --> h : ∀ j ≤ J + 1, μ j ≤ μ (J + 1) ∧ Cnt W j fun x => μ j * N x x ≤ B x x
    have g (x) (hx : W x) := (h 0 (by omega)).2.all q n hx
    --> g : ∀ (x : V), W x → μ 0 * N x x ≤ B x x
    by_cases top : ∀ x, W x → μ (J + 1) * N x x ≤ B x x
    --> top : ∀ (x : V), W x → μ (J + 1) * N x x ≤ B x x
    · refine ⟨0, ⟨fun _ => w.zero, by simp, fun _ _ _ => n.zero _⟩, fun x hx => ?_⟩
      --> x : V;  hx : W x
      --> ⊢ (μ (J + 1) - δ) * N x x - ∑ j ∈ range (J + 1), (μ (J + 1) - μ j) * N (0 j) x ^ 2 ≤ B x x
      simp [n.comm 0, n.zero]; /-> ⊢ (μ (J + 1) - δ) * N x x ≤ B x x -/ nlinarith [top x hx, p x hx]
    --> top : ¬∀ (x : V), W x → μ (J + 1) * N x x ≤ B x x
    set M := μ (J + 1) - μ 0 with hM
    have M0 : 0 ≤ M := sub_nonneg.2 (h 0 (by omega)).1
    obtain ⟨θ, t0, t1, t2⟩ : ∃ θ : ℝ, 0 < θ ∧ θ ≤ 1 ∧ θ * (2 * M + 3) ≤ δ :=
      ⟨min 1 (δ / (2 * M + 3)), by positivity, min_le_left _ _, (le_div_iff₀ (by positivity)).1 (min_le_right _ _)⟩
    set A := {l : ℝ | ∀ x, W x → l * N x x ≤ B x x}
    have bdd : BddAbove A := ⟨μ (J + 1), fun l hl => not_lt.1 fun c => top fun x hx => by nlinarith [hl x hx, p x hx]⟩
    have hl : sSup A ∈ A := IsClosed.csSup_mem (by
      --> ⊢ IsClosed A
      simp only [A, Set.setOf_forall]
      --> ⊢ IsClosed (⋂ i, ⋂ (_ : W i), {x | x * N i i ≤ B i i})
      exact isClosed_iInter fun _ => isClosed_iInter fun _ => isClosed_le (by fun_prop) continuous_const) ⟨_, g⟩ bdd
    have l0 : μ 0 ≤ sSup A := le_csSup bdd g
    have l1 : sSup A + θ ^ 2 ∉ A := fun c => by nlinarith [le_csSup bdd c]
    generalize sSup A = l at hl l0 l1
    --> l : ℝ;  hl : l ∈ A;  l0 : μ 0 ≤ l;  l1 : l + θ ^ 2 ∉ A
    obtain ⟨b, hb, b1, b2⟩ : ∃ b, W b ∧ N b b = 1 ∧ B b b ≤ l + θ ^ 2 := by
      simp only [A, Set.mem_setOf_eq, not_forall, not_le] at l1
      --> l1 : ∃ x, ∃ (_ : W x), B x x < (l + θ ^ 2) * N x x
      obtain ⟨x, hx, lt⟩ := l1
      --> x : V;  hx : W x;  lt : B x x < (l + θ ^ 2) * N x x
      have pos : 0 < N x x := (p x hx).lt_of_ne fun e => by have := hl x hx; rw [← e] at this lt; /-> lt : B x x < (l + θ ^ 2) * 0;  e : 0 = N x x;  this : l * 0 ≤ B x x  ⊢ False -/ linarith
      refine ⟨(√(N x x))⁻¹ • x, w.smul _ hx, ?_, ?_⟩
      --> ⊢ N ((√(N x x))⁻¹ • x) ((√(N x x))⁻¹ • x) = 1
      · rw [n.smul, n.comm (_ • x), n.smul, ← mul_assoc, ← mul_inv, Real.mul_self_sqrt pos.le, inv_mul_cancel₀ pos.ne']
      --> ⊢ B ((√(N x x))⁻¹ • x) ((√(N x x))⁻¹ • x) ≤ l + θ ^ 2
      · rw [q.smul, q.comm (_ • x), q.smul, ← mul_assoc, ← mul_inv, Real.mul_self_sqrt pos.le, inv_mul_le_iff₀ pos]; /-> ⊢ B x x ≤ N x x * (l + θ ^ 2) -/ linarith
    have cross (x) (hx : W x) (o : N b x = 0) (c : ℝ) : 2 * c * B b x ≤ θ * (c ^ 2 + (B x x - l * N x x)) := by
      have := hl _ (w.add (w.smul (-c / θ) hb) hx)
      --> this : l * N ((-c / θ) • b + x) ((-c / θ) • b + x) ≤ B ((-c / θ) • b + x) ((-c / θ) • b + x)
      rw [n.sq w hb hx, q.sq w hb hx, o, b1] at this
      --> this : l * ((-c / θ) ^ 2 * 1 + 2 * (-c / θ) * 0 + N x x) ≤ (-c / θ) ^ 2 * B b b + 2 * (-c / θ) * B b x + B x x
      field_simp at this
      --> this : l * (c * (c + -(θ * 2 * 0)) + θ ^ 2 * N x x) ≤ c * (c * B b b + -(θ * 2 * B b x)) + θ ^ 2 * B x x
      exact le_of_mul_le_mul_left (by nlinarith [mul_le_mul_of_nonneg_left b2 (sq_nonneg c)]) t0
    have w' : Cl fun x => W x ∧ N b x = 0 := ⟨⟨w.zero, n.zero _⟩, fun x y => ⟨w.add x.1 y.1, by rw [n.add hb x.1 y.1, x.2, y.2, add_zero]⟩,
      fun c x => ⟨w.smul c x.1, by rw [n.smul, x.2, mul_zero]⟩⟩
    obtain ⟨e, o, he⟩ := ih _ (fun j => μ (j + 1) - θ * (M + 2)) θ t0 w' (n.mono fun _ => And.left) (q.mono fun _ => And.left)
      (fun x hx => p x hx.1) fun j hj => by
        --> j : ℕ;  hj : j ≤ J
        --> ⊢ μ (j + 1) - θ * (M + 2) ≤ μ (J + 1) - θ * (M + 2) ∧ Cnt (fun x => W x ∧ N b x = 0) j fun x => (μ (j + 1) - θ * (M + 2)) * N x x ≤ B x x
        obtain ⟨mono, cnt⟩ := h (j + 1) (by omega)
        --> mono : μ (j + 1) ≤ μ (J + 1);  cnt : Cnt W (j + 1) fun x => μ (j + 1) * N x x ≤ B x x
        refine ⟨by linarith, fun v hv => ?_⟩
        --> v : Fin (j + 1) → V;  hv : ∀ (i : Fin (j + 1)), (fun x => W x ∧ N b x = 0) (v i)
        --> ⊢ ∃ c, c ≠ 0 ∧ (fun x => (μ (j + 1) - θ * (M + 2)) * N x x ≤ B x x) (∑ i, c i • v i)
        by_cases small : μ (j + 1) - l ≤ 2 * θ
        --> small : μ (j + 1) - l ≤ 2 * θ
        · have hx := (w'.sum univ 1 hv).1
          --> hx : W (∑ i, 1 i • v i)
          refine ⟨1, one_ne_zero, le_trans (mul_le_mul_of_nonneg_right (by nlinarith) (p _ hx)) (hl _ hx)⟩
        --> small : ¬μ (j + 1) - l ≤ 2 * θ
        obtain ⟨c, c0, hc⟩ := cnt (Fin.cons b v) (Fin.cases hb fun i => (hv i).1)
        --> c : Fin (j + 1 + 1) → ℝ;  c0 : c ≠ 0
        --> hc : μ (j + 1) * N (∑ i, c i • Fin.cons b v i) (∑ i, c i • Fin.cons b v i) ≤ B (∑ i, c i • Fin.cons b v i) (∑ i, c i • Fin.cons b v i)
        rw [Fin.sum_univ_succ] at hc
        --> hc : μ (j + 1) * N (c 0 • Fin.cons b v 0 + ∑ i, c i.succ • Fin.cons b v i.succ) (c 0 • Fin.cons b v 0 + ∑ i, c i.succ • Fin.cons b v i.succ) ≤ B (c 0 • Fin.cons b v 0 + ∑ i, c i.succ • Fin.cons b v i.succ) (c 0 • Fin.cons b v 0 + ∑ i, c i.succ • Fin.cons b v i.succ)
        simp only [Fin.cons_zero, Fin.cons_succ] at hc
        --> hc : μ (j + 1) * N (c 0 • b + ∑ x, c x.succ • v x) (c 0 • b + ∑ x, c x.succ • v x) ≤ B (c 0 • b + ∑ x, c x.succ • v x) (c 0 • b + ∑ x, c x.succ • v x)
        obtain ⟨hx, ox⟩ := w'.sum univ (fun i => c i.succ) hv
        --> hx : W (∑ i, c i.succ • v i);  ox : N b (∑ i, c i.succ • v i) = 0
        rw [n.sq w hb hx, q.sq w hb hx, ox, b1] at hc
        --> hc : μ (j + 1) * (c 0 ^ 2 * 1 + 2 * c 0 * 0 + N (∑ i, c i.succ • v i) (∑ i, c i.succ • v i)) ≤ c 0 ^ 2 * B b b + 2 * c 0 * B b (∑ i, c i.succ • v i) + B (∑ i, c i.succ • v i) (∑ i, c i.succ • v i)
        have k1 := cross _ hx ox (c 0)
        --> k1 : 2 * c 0 * B b (∑ i, c i.succ • v i) ≤ θ * (c 0 ^ 2 + (B (∑ i, c i.succ • v i) (∑ i, c i.succ • v i) - l * N (∑ i, c i.succ • v i) (∑ i, c i.succ • v i)))
        have k2 : c 0 ^ 2 * B b b ≤ c 0 ^ 2 * (l + θ) := mul_le_mul_of_nonneg_left (by nlinarith) (sq_nonneg _)
        have k3 := sub_pos.2 (not_le.1 small)
        --> k3 : 0 < μ (j + 1) - l - 2 * θ
        refine ⟨fun i => c i.succ, fun z => ?_, ?_⟩
        --> z : (fun i => c i.succ) = 0  ⊢ False
        · have z (i : Fin _) : c i.succ = 0 := congrFun z i
          simp only [z, zero_smul, sum_const_zero, n.zero, q.zero] at hc
          --> hc : μ (j + 1) * (c 0 ^ 2 * 1 + 2 * c 0 * 0 + 0) ≤ c 0 ^ 2 * B b b + 2 * c 0 * 0 + 0
          have : c 0 ≠ 0 := fun e => c0 (funext (Fin.cases e z))
          have : 0 < c 0 ^ 2 := by positivity
          nlinarith [mul_pos this k3]
        --> ⊢ (fun x => (μ (j + 1) - θ * (M + 2)) * N x x ≤ B x x) (∑ i, (fun i => c i.succ) i • v i)
        · have k4 := p _ hx
          --> k4 : 0 ≤ N (∑ i, c i.succ • v i) (∑ i, c i.succ • v i)
          have k5 := hl _ hx
          --> k5 : l * N (∑ i, c i.succ • v i) (∑ i, c i.succ • v i) ≤ B (∑ i, c i.succ • v i) (∑ i, c i.succ • v i)
          generalize ∑ i : Fin (j + 1), c i.succ • v i = x at *
          --> x : V
          --> hc : μ (j + 1) * (c 0 ^ 2 * 1 + 2 * c 0 * 0 + N x x) ≤ c 0 ^ 2 * B b b + 2 * c 0 * B b x + B x x
          --> hx : W x;  ox : N b x = 0;  k1 : 2 * c 0 * B b x ≤ θ * (c 0 ^ 2 + (B x x - l * N x x))
          --> k4 : 0 ≤ N x x;  k5 : l * N x x ≤ B x x  ⊢ (fun x => (μ (j + 1) - θ * (M + 2)) * N x x ≤ B x x) x
          have k6 : (μ (j + 1) - l) * N x x ≤ (1 + θ) * (B x x - l * N x x) := by linarith [mul_nonneg (sq_nonneg (c 0)) k3.le]
          have k7 : 0 ≤ θ * N x x * (θ * (M + 2) + (M + 2 - (μ (j + 1) - l))) :=
            mul_nonneg (by positivity) (add_nonneg (by positivity) (by linarith))
          exact le_of_mul_le_mul_left (a := 1 + θ) (by linarith) (by positivity)
    --> e : ℕ → V;  o : Ortho (fun x => W x ∧ N b x = 0) N e
    --> he : ∀ (x : V), W x ∧ N b x = 0 → (μ (J + 1) - θ * (M + 2) - θ) * N x x - ∑ j ∈ range J, (μ (J + 1) - θ * (M + 2) - (μ (j + 1) - θ * (M + 2))) * N (e j) x ^ 2 ≤ B x x
    refine ⟨fun j => Nat.casesOn j b e, ⟨?_, ?_, ?_⟩, fun y hy => ?_⟩
    --> ⊢ ∀ (j : ℕ), W (Nat.casesOn j b e)
    · rintro (_ | j); /-> ⊢ W (Nat.casesOn 0 b e) -/ exacts [hb, (o.mem j).1]
    --> ⊢ ∀ (j : ℕ), N (Nat.casesOn j b e) (Nat.casesOn j b e) = 1 ∨ Nat.casesOn j b e = 0
    · rintro (_ | j); /-> ⊢ N (Nat.casesOn 0 b e) (Nat.casesOn 0 b e) = 1 ∨ Nat.casesOn 0 b e = 0 -/ exacts [.inl b1, o.unit j]
    --> ⊢ ∀ (i j : ℕ), i ≠ j → N (Nat.casesOn i b e) (Nat.casesOn j b e) = 0
    · rintro (_ | i) (_ | j) ne
      --> ne : 0 ≠ 0  ⊢ N (Nat.casesOn 0 b e) (Nat.casesOn 0 b e) = 0
      exacts [(ne rfl).elim, (o.mem j).2, (n.comm _ _).trans (o.mem i).2, o.orth i j (by omega)]
    --> y : V;  hy : W y
    --> ⊢ (μ (J + 1) - δ) * N y y - ∑ j ∈ range (J + 1), (μ (J + 1) - μ j) * N ((fun j => Nat.casesOn j b e) j) y ^ 2 ≤ B y y
    obtain ⟨c, x, hx, ox, rfl⟩ : ∃ (c : ℝ) (x : V), W x ∧ N b x = 0 ∧ y = c • b + x :=
      ⟨N b y, (-N b y) • b + y, w.add (w.smul _ hb) hy, by rw [n.add hb (w.smul _ hb) hy, n.smul, b1]; ring, by simp⟩
    --> ⊢ (μ (J + 1) - δ) * N (c • b + x) (c • b + x) - ∑ j ∈ range (J + 1), (μ (J + 1) - μ j) * N ((fun j => Nat.casesOn j b e) j) (c • b + x) ^ 2 ≤ B (c • b + x) (c • b + x)
    have k0 := he x ⟨hx, ox⟩
    --> k0 : (μ (J + 1) - θ * (M + 2) - θ) * N x x - ∑ j ∈ range J, (μ (J + 1) - θ * (M + 2) - (μ (j + 1) - θ * (M + 2))) * N (e j) x ^ 2 ≤ B x x
    rw [n.sq w hb hx, q.sq w hb hx, sum_range_succ']
    --> ⊢ (μ (J + 1) - δ) * (c ^ 2 * N b b + 2 * c * N b x + N x x) - (∑ k ∈ range J, (μ (J + 1) - μ (k + 1)) * N ((fun j => Nat.casesOn j b e) (k + 1)) (c • b + x) ^ 2 + (μ (J + 1) - μ 0) * N ((fun j => Nat.casesOn j b e) 0) (c • b + x) ^ 2) ≤ c ^ 2 * B b b + 2 * c * B b x + B x x
    have z (j) : N (e j) (c • b + x) = N (e j) x := by
      rw [n.add (o.mem j).1 (w.smul _ hb) hx, n.smul, n.comm, (o.mem j).2]; /-> ⊢ c * 0 + N (e j) x = N (e j) x -/ ring
    simp only [z, Nat.rec_zero, n.add hb (w.smul _ hb) hx, n.smul, ox, b1, sub_sub_sub_cancel_right] at k0 ⊢
    --> k0 : (μ (J + 1) - θ * (M + 2) - θ) * N x x - ∑ x_1 ∈ range J, (μ (J + 1) - μ (x_1 + 1)) * N (e x_1) x ^ 2 ≤ B x x
    --> ⊢ (μ (J + 1) - δ) * (c ^ 2 * 1 + 2 * c * 0 + N x x) - (∑ x_1 ∈ range J, (μ (J + 1) - μ (x_1 + 1)) * N (e x_1) x ^ 2 + (μ (J + 1) - μ 0) * (c * 1 + 0) ^ 2) ≤ …
    have k1 := cross x hx ox (-c)
    --> k1 : 2 * -c * B b x ≤ θ * ((-c) ^ 2 + (B x x - l * N x x))
    have k2 : 0 ≤ ∑ j ∈ range J, (μ (J + 1) - μ (j + 1)) * N (e j) x ^ 2 :=
      sum_nonneg fun j hj => mul_nonneg (sub_nonneg.2 (h _ (by have := mem_range.1 hj; omega)).1) (sq_nonneg _)
    have k3 := hl b hb
    --> k3 : l * N b b ≤ B b b
    rw [b1] at k3
    --> k3 : l * 1 ≤ B b b
    have k4 := p x hx
    --> k4 : 0 ≤ N x x
    have k5 : 0 ≤ θ * N x x * (θ * (M + 3) + (l - μ 0)) := mul_nonneg (by positivity) (add_nonneg (by positivity) (by linarith))
    have k6 : 0 ≤ c ^ 2 * (B b b - μ 0 + δ - θ) := mul_nonneg (sq_nonneg _) (by nlinarith)
    have k7 := mul_le_mul_of_nonneg_left k0 (sub_nonneg.2 t1)
    --> k7 : (1 - θ) * ((μ (J + 1) - θ * (M + 2) - θ) * N x x - ∑ x_1 ∈ range J, (μ (J + 1) - μ (x_1 + 1)) * N (e x_1) x ^ 2) ≤ (1 - θ) * B x x
    have k8 := mul_le_mul_of_nonneg_right t2 k4
    --> k8 : θ * (2 * M + 3) * N x x ≤ δ * N x x
    rw [hM] at k5 k7 k8
    --> k5 : 0 ≤ θ * N x x * (θ * (μ (J + 1) - μ 0 + 3) + (l - μ 0))
    --> k7 : (1 - θ) * ((μ (J + 1) - θ * (μ (J + 1) - μ 0 + 2) - θ) * N x x - …) ≤ (1 - θ) * B x x
    --> k8 : θ * (2 * (μ (J + 1) - μ 0) + 3) * N x x ≤ δ * N x x
    linarith [mul_nonneg t0.le k2]

end abstract
end Q
end
open MeasureTheory
noncomputable section
namespace Q
open Function Finset Real

lemma cell_sound {s u0 u1 u2 m t h u d l y : ℝ} (H : 0 < Numerics.cell s u0 u1 u2 m t h u d l) (y0 : 0 ≤ y) (y1 : y ≤ h)
    (hm : 0 ≤ m) (hp : 0 ≤ s * ((t + y) ^ 2 - 1)) :
    2 * s * (t + y) * (u + d * y) + s * ((t + y) ^ 2 - 1) * (d + (u + d * y) ^ 2) ≤
      u0 + u1 * (t + y) + u2 * (t + y) ^ 2 + m / (s * ((t + y) ^ 2 - 1) + 0.000001) := by
  have poly {c0 c1 c2 c3 c4 : ℝ} (H : 0 < min c0 (c0 + c1 * h) - |c2| * h ^ 2 - |c3| * h ^ 3 - |c4| * h ^ 4) :
      0 ≤ c0 + c1 * y + c2 * y ^ 2 + c3 * y ^ 3 + c4 * y ^ 4 := by
    have a (c : ℝ) (n : ℕ) : -(|c| * h ^ n) ≤ c * y ^ n := neg_le_of_abs_le (by rw [abs_mul, abs_pow, abs_of_nonneg y0]; /-> c : ℝ;  n : ℕ  ⊢ |c| * y ^ n ≤ |c| * h ^ n -/ gcongr)
    have : min c0 (c0 + c1 * h) ≤ c0 + c1 * y := by
      rcases le_total 0 c1 with k | k
      --> k : 0 ≤ c1
      exacts [min_le_of_left_le (by nlinarith), min_le_of_right_le (by nlinarith)]
    linarith [a c2 2, a c3 3, a c4 4]
  have tan {p : ℝ} (hp : 0 < p) : m * (2 * l - l * l * p) ≤ m / p := by
    rw [le_div_iff₀ hp]; /-> ⊢ m * (2 * l - l * l * p) * p ≤ m -/ linarith [mul_nonneg hm (sq_nonneg (l * p - 1))]
  have a := poly H
  --> a : 0 ≤ u0 + u1 * t + u2 * t * t + m * (2 * l - l * l * 1e-6) - 2 * s * t * u - s * (t * t - 1) * (m * l * l + d + u * u) + (u1 + 2 * u2 * t - 2 * s * t * d - 2 * s * u - 2 * s * t * (m * l * l + d + u * u) - s * (t * t - 1) * 2 * u * d) * y + (u2 - 2 * s * d - s * (m * l * l + d + u * u) - 2 * s * t * 2 * u * d - s * (t * t - 1) * d * d) * y ^ 2 + (-(s * 2 * u * d) - 2 * s * t * d * d) * y ^ 3 + -(s * d * d) * y ^ 4
  have b := tan (p := s * ((t + y) ^ 2 - 1) + 0.000001) (by positivity)
  --> b : m * (2 * l - l * l * (s * ((t + y) ^ 2 - 1) + 1e-6)) ≤ m / (s * ((t + y) ^ 2 - 1) + 1e-6)
  generalize m / (s * ((t + y) ^ 2 - 1) + 0.000001) = z at b ⊢
  --> z : ℝ;  b : m * (2 * l - l * l * (s * ((t + y) ^ 2 - 1) + 1e-6)) ≤ z
  --> ⊢ 2 * s * (t + y) * (u + d * y) + s * ((t + y) ^ 2 - 1) * (d + (u + d * y) ^ 2) ≤ u0 + u1 * (t + y) + u2 * (t + y) ^ 2 + z
  linarith

def pot (τ ω : ℝ → ℝ) (u1 u2 m w x : ℝ) : ℝ := u1 * τ x + u2 * τ x ^ 2 + m / (ω x ^ 2 + 0.000001) - w / (|τ x - 1| + 0.5) ^ 4
@[fun_prop] lemma cont_reg {X} [TopologicalSpace X] {f : X → ℝ} (h : Continuous f) (m : ℝ) :
    Continuous fun x => m / (f x ^ 2 + 0.000001) := continuous_const.div (by fun_prop) fun x => by positivity
lemma cont_pot {τ ω : ℝ → ℝ} (a : Continuous τ) (b : Continuous ω) (u1 u2 m w) : Continuous (pot τ ω u1 u2 m w) :=
  (Continuous.add (by fun_prop) (cont_reg b m)).sub (continuous_const.div (by fun_prop) fun x => by positivity)

lemma nodes_sound {c : ℕ} {s last u0 u1 u2 m w : ℝ} {τ ω ι : ℝ → ℝ} (hm : 0 ≤ m) (hw : 0 ≤ w) (hs : s ^ 2 = 1) (dτ : ∀ x, HasDerivAt τ (ω x) x) (cω : Continuous ω)
    (hp : ∀ x, s * (τ x ^ 2 - 1) = ω x ^ 2) (i0 : ι s = 0) (inv : ∀ t, s ≤ t → t ≤ last → τ (ι t) = t)
    (mono : ∀ a b, s ≤ a → a ≤ b → b ≤ last → ι a ≤ ι b ∧ ∀ x, ι a ≤ x → x ≤ ι b → 0 ≤ ω x)
    (H : Numerics.nodes c s last u0 u1 u2 m w < 1000) :
    ∃ Z : Finset ℝ, Z.card ≤ Numerics.nodes c s last u0 u1 u2 m w ∧ ∀ F F' : ℝ → ℝ, (∀ x, HasDerivAt F (F' x) x) → Continuous F' →
      (∀ z ∈ Z, F z = 0) → 0 ≤ ∫ x in 0..ι last, ω x * (F' x ^ 2 + (u0 + pot τ ω u1 u2 m w x) * F x ^ 2) := by
  unfold Numerics.nodes at H ⊢
  --> H : (if Numerics.rdat (Numerics.roff c + 0) 0 = s ∧ Numerics.rdat (Numerics.roff c + Numerics.rlen c) 0 = last ∧ 0 ≤ s * (last * last - 1) * Numerics.rdat (Numerics.roff c + Numerics.rlen c) 1 then ∑ i ∈ range (Numerics.rlen c), if 0 < Numerics.step c s u0 u1 u2 m w i then Numerics.rflag (Numerics.roff c + i) else 1000 else 1000) < 1000
  --> ⊢ ∃ Z, (#Z ≤ if Numerics.rdat (Numerics.roff c + 0) 0 = s ∧ Numerics.rdat (Numerics.roff c + Numerics.rlen c) 0 = last ∧ 0 ≤ s * (last * last - 1) * Numerics.rdat (Numerics.roff c + Numerics.rlen c) 1 then ∑ i ∈ range (Numerics.rlen c), if 0 < Numerics.step c s u0 u1 u2 m w i then Numerics.rflag (Numerics.roff c + i) else 1000 else 1000) ∧ …
  split_ifs at H ⊢ with E
  swap; /-> E : ¬(Numerics.rdat (Numerics.roff c + 0) 0 = s ∧ Numerics.rdat (Numerics.roff c + Numerics.rlen c) 0 = last ∧ 0 ≤ s * (last * last - 1) * Numerics.rdat (Numerics.roff c + Numerics.rlen c) 1);  H : 1000 < 1000  ⊢ ∃ Z, #Z ≤ 1000 ∧ … -/ · omega
  --> E : Numerics.rdat (Numerics.roff c + 0) 0 = s ∧ Numerics.rdat (Numerics.roff c + Numerics.rlen c) 0 = last ∧ 0 ≤ s * (last * last - 1) * Numerics.rdat (Numerics.roff c + Numerics.rlen c) 1
  --> H : (∑ i ∈ range (Numerics.rlen c), …) < 1000  ⊢ ∃ Z, (#Z ≤ …) ∧ …
  set n := Numerics.rlen c
  --> ⊢ ∃ Z, (#Z ≤ ∑ i ∈ range n, …) ∧ …
  set t : ℕ → ℝ := fun i => Numerics.rdat (Numerics.roff c + i) 0
  set u : ℕ → ℝ := fun i => Numerics.rdat (Numerics.roff c + i) 1
  obtain ⟨e0 : t 0 = s, e1 : t n = last, e2 : 0 ≤ s * (last * last - 1) * u n⟩ := E
  --> e0 : t 0 = s;  e1 : t n = last;  e2 : 0 ≤ s * (last * last - 1) * u n
  have ok (i) (hi : i ∈ range n) : 0 < Numerics.step c s u0 u1 u2 m w i := by
    by_contra k
    --> k : ¬0 < Numerics.step c s u0 u1 u2 m w i  ⊢ False
    have := (single_le_sum (fun _ _ => Nat.zero_le _) hi).trans_lt H
    --> this : (if 0 < Numerics.step c s u0 u1 u2 m w i then Numerics.rflag (Numerics.roff c + i) else 1000) < 1000
    rw [if_neg k] at this; /-> this : 1000 < 1000 -/ omega
  have tm (i j) (l : i ≤ j) (hj : j ≤ n) : t i ≤ t j := by
    induction j, l using Nat.le_induction with
    --> hj : i ≤ n  ⊢ t i ≤ t i
    | base => rfl
    --> ih : j ≤ n → t i ≤ t j;  hj : j + 1 ≤ n  ⊢ t i ≤ t (j + 1)
    | succ j _ ih => exact (ih (by omega)).trans (sub_pos.1 (lt_min_iff.1 (ok j (mem_range.2 hj))).1).le
  refine ⟨((range n).filter fun i => Numerics.rflag (Numerics.roff c + i) ≠ 0).image fun i => ι (t i), ?_, fun F F' dF cF' hZ => ?_⟩
  --> ⊢ #(image (fun i => ι (t i)) ({i ∈ range n | … ≠ 0})) ≤ ∑ i ∈ range n, if 0 < Numerics.step c s u0 u1 u2 m w i then Numerics.rflag (Numerics.roff c + i) else 1000
  · refine card_image_le.trans ?_
    --> ⊢ #({i ∈ range n | Numerics.rflag (Numerics.roff c + i) ≠ 0}) ≤ ∑ i ∈ range n, if 0 < Numerics.step c s u0 u1 u2 m w i then Numerics.rflag (Numerics.roff c + i) else 1000
    rw [card_filter]
    --> ⊢ (∑ i ∈ range n, if … then 1 else 0) ≤ …
    exact sum_le_sum fun i hi => by rw [if_pos (ok i hi)]; /-> i : ℕ;  hi : i ∈ range n  ⊢ (if Numerics.rflag (Numerics.roff c + i) ≠ 0 then 1 else 0) ≤ Numerics.rflag (Numerics.roff c + i) -/ split_ifs <;> omega
  --> F F' : ℝ → ℝ;  dF : ∀ (x : ℝ), HasDerivAt F (F' x) x;  cF' : Continuous F'
  --> hZ : ∀ z ∈ image (fun i => ι (t i)) ({i ∈ range n | Numerics.rflag (Numerics.roff c + i) ≠ 0}), F z = 0
  have cF : Continuous F := continuous_iff_continuousAt.2 fun x => (dF x).continuousAt
  have cτ : Continuous τ := continuous_iff_continuousAt.2 fun x => (dτ x).continuousAt
  have cp := cont_pot cτ cω u1 u2 m w
  --> cp : Continuous (pot τ ω u1 u2 m w)
  set d : ℝ → ℝ := fun x => ω x * (F' x ^ 2 + (u0 + pot τ ω u1 u2 m w x) * F x ^ 2)
  --> ⊢ 0 ≤ intervalIntegral d 0 (ι last) volume
  have cd : Continuous d := by fun_prop
  have key (i) (hi : i ≤ n) : s * (t i ^ 2 - 1) * u i * F (ι (t i)) ^ 2 ≤ (∫ x in 0..ι (t i), d x) + s * (s ^ 2 - 1) * u 0 * F 0 ^ 2 := by
    induction i with
    --> hi : 0 ≤ n
    --> ⊢ s * (t 0 ^ 2 - 1) * u 0 * F (ι (t 0)) ^ 2 ≤ (∫ (x : ℝ) in 0..ι (t 0), d x) + s * (s ^ 2 - 1) * u 0 * F 0 ^ 2
    | zero => simp [e0, i0]
    | succ i ih =>
      --> ih : i ≤ n → s * (t i ^ 2 - 1) * u i * F (ι (t i)) ^ 2 ≤ (∫ (x : ℝ) in 0..ι (t i), d x) + s * (s ^ 2 - 1) * u 0 * F 0 ^ 2
      --> hi : i + 1 ≤ n
      --> ⊢ s * (t (i + 1) ^ 2 - 1) * u (i + 1) * F (ι (t (i + 1))) ^ 2 ≤ (∫ (x : ℝ) in 0..ι (t (i + 1)), d x) + s * (s ^ 2 - 1) * u 0 * F 0 ^ 2
      have ih := ih (by omega)
      --> ih : s * (t i ^ 2 - 1) * u i * F (ι (t i)) ^ 2 ≤ (∫ (x : ℝ) in 0..ι (t i), d x) + s * (s ^ 2 - 1) * u 0 * F 0 ^ 2
      have l0 : s ≤ t i := e0 ▸ tm 0 i (by omega) (by omega)
      have l1 := tm i (i + 1) (by omega) hi
      --> l1 : t i ≤ t (i + 1)
      have l2 : t (i + 1) ≤ last := e1 ▸ tm _ _ hi le_rfl
      obtain ⟨m1, m2⟩ := mono _ _ l0 l1 l2
      --> m1 : ι (t i) ≤ ι (t (i + 1));  m2 : ∀ (x : ℝ), ι (t i) ≤ x → x ≤ ι (t (i + 1)) → 0 ≤ ω x
      have ta := inv _ l0 (l1.trans l2)
      --> ta : τ (ι (t i)) = t i
      have tb := inv _ (l0.trans l1) l2
      --> tb : τ (ι (t (i + 1))) = t (i + 1)
      obtain ⟨v, k, l, hv, hk, cell⟩ : ∃ v k l : ℝ, v * F (ι (t i)) ^ 2 = u i * F (ι (t i)) ^ 2 ∧ v + k * (t (i + 1) - t i) = u (i + 1) ∧
          0 < Numerics.cell s (u0 - w / (max 0 (|t i + (t (i + 1) - t i) / 2 - 1| - (t (i + 1) - t i) / 2) + 0.5) ^ 4) u1 u2 m (t i) (t (i + 1) - t i) v k l := by
        obtain ⟨a : 0 < t (i + 1) - t i, b⟩ := lt_min_iff.1 (ok i (mem_range.2 hi))
        --> a : 0 < t (i + 1) - t i
        refine ⟨_, _, _, ?_, ?_, b⟩
        --> ⊢ (if Numerics.rflag (Numerics.roff c + i) = 0 then Numerics.rdat (Numerics.roff c + i) 1 else Numerics.rdat (Numerics.roff c + i) 2) * F (ι (t i)) ^ 2 = u i * F (ι (t i)) ^ 2
        · split_ifs with z
          --> z : Numerics.rflag (Numerics.roff c + i) = 0
          --> ⊢ Numerics.rdat (Numerics.roff c + i) 1 * F (ι (t i)) ^ 2 = u i * F (ι (t i)) ^ 2
          · rfl
          --> z : ¬Numerics.rflag (Numerics.roff c + i) = 0
          --> ⊢ Numerics.rdat (Numerics.roff c + i) 2 * F (ι (t i)) ^ 2 = u i * F (ι (t i)) ^ 2
          · rw [hZ _ (mem_image.2 ⟨i, mem_filter.2 ⟨mem_range.2 hi, z⟩, rfl⟩)]; /-> ⊢ Numerics.rdat (Numerics.roff c + i) 2 * 0 ^ 2 = u i * 0 ^ 2 -/ ring
        · rw [div_mul_cancel₀ _ a.ne', add_sub_cancel]
      have := intervalIntegral.sub_le_integral_of_hasDeriv_right_of_le (g := fun x => s * (τ x ^ 2 - 1) * (v + k * (τ x - t i)) * F x ^ 2) (φ := d) m1
        (Continuous.continuousOn (by fun_prop)) (fun x _ => ((((((dτ x).fun_pow 2).sub_const 1).const_mul s).fun_mul
          ((((dτ x).sub_const (t i)).const_mul k).const_add v)).fun_mul ((dF x).fun_pow 2)).hasDerivWithinAt) cd.integrableOn_Icc fun x hx => by
        --> x : ℝ;  hx : x ∈ Set.Ioo (ι (t i)) (ι (t (i + 1)))
        --> ⊢ (s * (↑2 * τ x ^ (2 - 1) * ω x) * (v + k * (τ x - t i)) + s * (τ x ^ 2 - 1) * (k * ω x)) * F x ^ 2 + s * (τ x ^ 2 - 1) * (v + k * (τ x - t i)) * (↑2 * F x ^ (2 - 1) * F' x) ≤ d x
        have w0 := m2 x hx.1.le hx.2.le
        --> w0 : 0 ≤ ω x
        have inc (a b) (h1 : ι (t i) ≤ a) (h2 : a ≤ b) (h3 : b ≤ ι (t (i + 1))) : 0 ≤ τ b - τ a := by
          rw [← intervalIntegral.integral_eq_sub_of_hasDerivAt (fun x _ => dτ x) (cω.intervalIntegrable _ _)]
          --> ⊢ 0 ≤ ∫ (y : ℝ) in a..b, ω y
          exact intervalIntegral.integral_nonneg h2 fun y hy => m2 y (h1.trans hy.1) (hy.2.trans h3)
        have a := inc _ x le_rfl hx.1.le hx.2.le
        --> a : 0 ≤ τ x - τ (ι (t i))
        have b := inc x _ hx.1.le hx.2.le le_rfl
        --> b : 0 ≤ τ (ι (t (i + 1))) - τ x
        have z := cell_sound (y := τ x - t i) cell (by linarith) (by linarith) hm (by rw [add_sub_cancel, hp]; /-> ⊢ 0 ≤ ω x ^ 2 -/ positivity)
        --> z : 2 * s * (t i + (τ x - t i)) * (v + k * (τ x - t i)) + s * ((t i + (τ x - t i)) ^ 2 - 1) * (k + (v + k * (τ x - t i)) ^ 2) ≤ u0 - w / (max 0 (|t i + (t (i + 1) - t i) / 2 - 1| - (t (i + 1) - t i) / 2) + 0.5) ^ 4 + u1 * (t i + (τ x - t i)) + u2 * (t i + (τ x - t i)) ^ 2 + m / (s * ((t i + (τ x - t i)) ^ 2 - 1) + 1e-6)
        have z2 : w / (|τ x - 1| + 0.5) ^ 4 ≤ w / (max 0 (|t i + (t (i + 1) - t i) / 2 - 1| - (t (i + 1) - t i) / 2) + 0.5) ^ 4 := by
          gcongr
          --> ⊢ max 0 (|t i + (t (i + 1) - t i) / 2 - 1| - (t (i + 1) - t i) / 2) ≤ |τ x - 1|
          refine max_le (abs_nonneg _) (sub_le_iff_le_add.2 (abs_le.2 ⟨?_, ?_⟩)) <;> linarith [le_abs_self (τ x - 1), neg_abs_le (τ x - 1)]
        have z2 := mul_le_mul_of_nonneg_left z2 (mul_nonneg w0 (sq_nonneg (F x)))
        --> z2 : ω x * F x ^ 2 * (w / (|τ x - 1| + 0.5) ^ 4) ≤ ω x * F x ^ 2 * (w / …)
        generalize w / (max 0 (|t i + (t (i + 1) - t i) / 2 - 1| - (t (i + 1) - t i) / 2) + 0.5) ^ 4 = W1 at z z2
        --> W1 : ℝ;  z : … ≤ u0 - W1 + u1 * (t i + (τ x - t i)) + u2 * (t i + (τ x - t i)) ^ 2 + …
        --> z2 : ω x * F x ^ 2 * (w / (|τ x - 1| + 0.5) ^ 4) ≤ ω x * F x ^ 2 * W1
        simp only [add_sub_cancel, hp, d, pot, Nat.cast_ofNat, Nat.add_one_sub_one, pow_one] at z ⊢
        --> z : 2 * s * τ x * (v + k * (τ x - t i)) + ω x ^ 2 * (k + (v + k * (τ x - t i)) ^ 2) ≤ u0 - W1 + u1 * τ x + u2 * τ x ^ 2 + m / (ω x ^ 2 + 1e-6)
        --> ⊢ (s * (2 * τ x * ω x) * (v + k * (τ x - t i)) + ω x ^ 2 * (k * ω x)) * F x ^ 2 + ω x ^ 2 * (v + k * (τ x - t i)) * (2 * F x * F' x) ≤ ω x * (F' x ^ 2 + (u0 + (u1 * τ x + u2 * τ x ^ 2 + m / (ω x ^ 2 + 1e-6) - w / (|τ x - 1| + 0.5) ^ 4)) * F x ^ 2)
        generalize v + k * (τ x - t i) = U at z ⊢
        --> U : ℝ
        --> z : 2 * s * τ x * U + ω x ^ 2 * (k + U ^ 2) ≤ u0 - W1 + u1 * τ x + u2 * τ x ^ 2 + m / (ω x ^ 2 + 1e-6)
        --> ⊢ (s * (2 * τ x * ω x) * U + ω x ^ 2 * (k * ω x)) * F x ^ 2 + ω x ^ 2 * U * (2 * F x * F' x) ≤ …
        generalize m / (ω x ^ 2 + 0.000001) = M at z ⊢
        --> M : ℝ;  z : 2 * s * τ x * U + ω x ^ 2 * (k + U ^ 2) ≤ u0 - W1 + u1 * τ x + u2 * τ x ^ 2 + M
        --> ⊢ … ≤ ω x * (F' x ^ 2 + (u0 + (u1 * τ x + u2 * τ x ^ 2 + M - w / (|τ x - 1| + 0.5) ^ 4)) * F x ^ 2)
        generalize w / (|τ x - 1| + 0.5) ^ 4 = W2 at z2 ⊢
        --> W2 : ℝ;  z2 : ω x * F x ^ 2 * W2 ≤ ω x * F x ^ 2 * W1
        --> ⊢ … ≤ ω x * (F' x ^ 2 + (u0 + (u1 * τ x + u2 * τ x ^ 2 + M - W2)) * F x ^ 2)
        linarith [mul_le_mul_of_nonneg_left z (mul_nonneg w0 (sq_nonneg (F x))), mul_nonneg w0 (sq_nonneg (F' x - ω x * U * F x))]
      --> this : s * (τ (ι (t (i + 1))) ^ 2 - 1) * (v + k * (τ (ι (t (i + 1))) - t i)) * F (ι (t (i + 1))) ^ 2 - s * (τ (ι (t i)) ^ 2 - 1) * (v + k * (τ (ι (t i)) - t i)) * F (ι (t i)) ^ 2 ≤ ∫ (y : ℝ) in ι (t i)..ι (t (i + 1)), d y
      simp only [ta, tb, hk, sub_self, mul_zero, add_zero] at this
      --> this : s * (t (i + 1) ^ 2 - 1) * u (i + 1) * F (ι (t (i + 1))) ^ 2 - s * (t i ^ 2 - 1) * v * F (ι (t i)) ^ 2 ≤ …
      rw [mul_assoc _ v, hv] at this
      --> this : … - s * (t i ^ 2 - 1) * (u i * F (ι (t i)) ^ 2) ≤ …
      rw [← intervalIntegral.integral_add_adjacent_intervals (cd.intervalIntegrable _ (ι (t i))) (cd.intervalIntegrable _ _)]
      --> ⊢ … ≤ ((∫ (x : ℝ) in 0..ι (t i), d x) + ∫ (x : ℝ) in ι (t i)..ι (t (i + 1)), d x) + s * (s ^ 2 - 1) * u 0 * F 0 ^ 2
      linarith
  have := key n le_rfl
  --> this : s * (t n ^ 2 - 1) * u n * F (ι (t n)) ^ 2 ≤ (∫ (x : ℝ) in 0..ι (t n), d x) + s * (s ^ 2 - 1) * u 0 * F 0 ^ 2
  rw [e1, hs] at this
  --> this : s * (last ^ 2 - 1) * u n * F (ι last) ^ 2 ≤ (∫ (x : ℝ) in 0..ι last, d x) + s * (1 - 1) * u 0 * F 0 ^ 2
  linarith [mul_nonneg e2 (sq_nonneg (F (ι last)))]

def potA (a u E m : ℝ) : ℝ → ℝ := pot cosh sinh (-((33 - 1.485 * u) / (1 - a))) (-(9 * E) / (8 * (1 - a))) m 0
def potB (a u E m : ℝ) : ℝ → ℝ := pot (fun x => -cos x) sin (-((9 - 1.485 * u) / (1 - a))) (-(-(9 * E) / (8 * (1 - a)))) m (0.199125 * u / (1 - a))
@[fun_prop] lemma cont_potA (a u E m) : Continuous (potA a u E m) := cont_pot (by fun_prop) (by fun_prop) _ _ _ _
@[fun_prop] lemma cont_potB (a u E m) : Continuous (potB a u E m) := cont_pot (by fun_prop) (by fun_prop) _ _ _ _
def dens (a u E m x y f fa fb : ℝ) : ℝ := sinh x * (sin y * (fa + fb + (potA a u E m x + potB a u E m y) * f))
def xmax : ℝ := arcosh 16
lemma xmax_nonneg : 0 ≤ xmax := arcosh_nonneg (by norm_num)

lemma iadd {f g : ℝ → ℝ} {a b : ℝ} (hf : Continuous f := by fun_prop) (hg : Continuous g := by fun_prop) :
    ∫ x in a..b, f x + g x = (∫ x in a..b, f x) + ∫ x in a..b, g x :=
  intervalIntegral.integral_add (hf.intervalIntegrable _ _) (hg.intervalIntegrable _ _)
lemma imono {f g : ℝ → ℝ} {a b : ℝ} (l : a ≤ b) (hf : Continuous f) (hg : Continuous g) (h : ∀ x ∈ Set.Icc a b, f x ≤ g x) :
    ∫ x in a..b, f x ≤ ∫ x in a..b, g x :=
  intervalIntegral.integral_mono_on l (hf.intervalIntegrable _ _) (hg.intervalIntegrable _ _) h
lemma iswap {f : ℝ → ℝ → ℝ} {a b c d : ℝ} (l : a ≤ b) (k : c ≤ d) (h : Continuous (uncurry f)) :
    ∫ x in a..b, ∫ y in c..d, f x y = ∫ y in c..d, ∫ x in a..b, f x y := by
  simp only [intervalIntegral.integral_of_le l, intervalIntegral.integral_of_le k, ← integral_Icc_eq_integral_Ioc]
  --> ⊢ ∫ (x : ℝ) in Set.Icc a b, ∫ (y : ℝ) in Set.Icc c d, f x y ∂volume ∂volume = ∫ (y : ℝ) in Set.Icc c d, ∫ (x : ℝ) in Set.Icc a b, f x y ∂volume ∂volume
  apply integral_integral_swap
  --> ⊢ Integrable (uncurry f) ((volume.restrict (Set.Icc a b)).prod (volume.restrict (Set.Icc c d)))
  rw [Measure.prod_restrict]
  --> ⊢ Integrable (uncurry f) ((volume.prod volume).restrict (Set.Icc a b ×ˢ Set.Icc c d))
  exact h.continuousOn.integrableOn_compact (isCompact_Icc.prod isCompact_Icc)
lemma ideriv {F F' : ℝ → ℝ → ℝ} (a b : ℝ) (c : Continuous (uncurry F)) (c' : Continuous (uncurry F'))
    (h : ∀ x y, HasDerivAt (F · y) (F' x y) x) (x) : HasDerivAt (fun x => ∫ y in a..b, F x y) (∫ y in a..b, F' x y) x := by
  obtain ⟨C, hC⟩ := ((isCompact_closedBall x 1).prod (isCompact_uIcc (a := a) (b := b))).exists_bound_of_continuousOn c'.continuousOn
  --> C : ℝ;  hC : ∀ x_1 ∈ Metric.closedBall x 1 ×ˢ Set.uIcc a b, ‖uncurry F' x_1‖ ≤ C
  exact (intervalIntegral.hasDerivAt_integral_of_dominated_loc_of_deriv_le (bound := fun _ => C) (Metric.closedBall_mem_nhds x one_pos)
    (.of_forall fun x => (c.uncurry_left x).aestronglyMeasurable) ((c.uncurry_left x).intervalIntegrable _ _)
    (c'.uncurry_left x).aestronglyMeasurable (.of_forall fun t ht z hz => hC (z, t) ⟨hz, Set.uIoc_subset_uIcc ht⟩)
    intervalIntegrable_const (.of_forall fun t _ z _ => h z t)).2

lemma levels_cond {c : ℕ} {a u E m : ℝ} (H : Numerics.levels c a u E m < 1000) : a < 1 ∧ E < -2 ∧ 0 ≤ u ∧ Numerics.unscreened = 0 ∧ 34000 < Numerics.cells := by
  simp only [Numerics.levels] at H
  split_ifs at H with h
  --> h : a < 1 ∧ E < -2 ∧ (33 - 1.485 * u) / (1 - a) * ((33 - 1.485 * u) / (1 - a)) < 4 * (-(9 * E) / (8 * (1 - a))) * Numerics.beta c 10 ∧ 0 ≤ u ∧ Numerics.unscreened = 0 ∧ 34000 < Numerics.cells
  --> H : (∑ j ∈ range 11, if Numerics.nodes (40 * c + j) (-1) 1 (-(Numerics.beta c j + 1e-6)) (-((9 - 1.485 * u) / (1 - a))) (-(-(9 * E) / (8 * (1 - a)))) m (0.199125 * u / (1 - a)) ≤ j ∧ Numerics.beta c j ≤ Numerics.beta c (j + 1) then 0 else 1000) + ∑ j ∈ range 10, Numerics.nodes (40 * c + 20 + j) 1 16 (Numerics.beta c j) (-((33 - 1.485 * u) / (1 - a))) (-(9 * E) / (8 * (1 - a))) m 0 < 1000
  exacts [⟨h.1, h.2.1, h.2.2.2⟩, by omega]

lemma levels_sound {c : ℕ} {a u E m : ℝ} (hm : 0 ≤ m) (H : Numerics.levels c a u E m < 1000) :
    ∃ (Z : Finset (Σ _ : ℕ, ℝ)) (g : ℕ → ℝ → ℝ), Z.card ≤ Numerics.levels c a u E m ∧ (∀ j, Continuous (g j)) ∧
      ∀ F Fa Fb : ℝ → ℝ → ℝ, Continuous (uncurry F) → Continuous (uncurry Fa) → Continuous (uncurry Fb) →
        (∀ x y, HasDerivAt (F · y) (Fa x y) x) → (∀ x y, HasDerivAt (F x) (Fb x y) y) →
        (∀ z ∈ Z, ∫ y in 0..π, g z.1 y * F z.2 y = 0) →
        0 ≤ ∫ x in 0..xmax, ∫ y in 0..π, dens a u E m x y (F x y ^ 2) (Fa x y ^ 2) (Fb x y ^ 2) := by
  simp only [Numerics.levels] at H ⊢
  split_ifs at H ⊢ with cond
  swap; /-> cond : ¬(a < 1 ∧ E < -2 ∧ (33 - 1.485 * u) / (1 - a) * ((33 - 1.485 * u) / (1 - a)) < 4 * (-(9 * E) / (8 * (1 - a))) * Numerics.beta c 10 ∧ 0 ≤ u ∧ Numerics.unscreened = 0 ∧ 34000 < Numerics.cells);  H : 1000 < 1000  ⊢ ∃ Z g, #Z ≤ 1000 ∧ … -/ · omega
  --> cond : a < 1 ∧ E < -2 ∧ (33 - 1.485 * u) / (1 - a) * ((33 - 1.485 * u) / (1 - a)) < 4 * (-(9 * E) / (8 * (1 - a))) * Numerics.beta c 10 ∧ 0 ≤ u ∧ Numerics.unscreened = 0 ∧ 34000 < Numerics.cells
  --> H : (∑ j ∈ range 11, if Numerics.nodes (40 * c + j) (-1) 1 (-(Numerics.beta c j + 1e-6)) (-((9 - 1.485 * u) / (1 - a))) (-(-(9 * E) / (8 * (1 - a)))) m (0.199125 * u / (1 - a)) ≤ j ∧ Numerics.beta c j ≤ Numerics.beta c (j + 1) then 0 else 1000) + ∑ j ∈ range 10, Numerics.nodes (40 * c + 20 + j) 1 16 (Numerics.beta c j) (-((33 - 1.485 * u) / (1 - a))) (-(9 * E) / (8 * (1 - a))) m 0 < 1000
  --> ⊢ ∃ Z g, #Z ≤ (∑ j ∈ range 11, if Numerics.nodes (40 * c + j) (-1) 1 (-(Numerics.beta c j + 1e-6)) (-((9 - 1.485 * u) / (1 - a))) (-(-(9 * E) / (8 * (1 - a)))) m (0.199125 * u / (1 - a)) ≤ j ∧ Numerics.beta c j ≤ Numerics.beta c (j + 1) then 0 else 1000) + ∑ j ∈ range 10, Numerics.nodes (40 * c + 20 + j) 1 16 (Numerics.beta c j) (-((33 - 1.485 * u) / (1 - a))) (-(9 * E) / (8 * (1 - a))) m 0 ∧ …
  set β := Numerics.beta c
  --> ⊢ ∃ Z g, #Z ≤ (∑ j ∈ range 11, if Numerics.nodes (40 * c + j) (-1) 1 (-(β j + 1e-6)) (-((9 - 1.485 * u) / (1 - a))) (-(-(9 * E) / (8 * (1 - a)))) m (0.199125 * u / (1 - a)) ≤ j ∧ β j ≤ β (j + 1) then 0 else 1000) + ∑ j ∈ range 10, Numerics.nodes (40 * c + 20 + j) 1 16 (β j) (-((33 - 1.485 * u) / (1 - a))) (-(9 * E) / (8 * (1 - a))) m 0 ∧ …
  have hw : 0 ≤ 0.199125 * u / (1 - a) := div_nonneg (by linarith [cond.2.2.2.1]) (by linarith [cond.1])
  have sn {f : ℝ → ℝ} : 0 ≤ ∫ y in 0..π, sin y * (f y * f y) :=
    intervalIntegral.integral_nonneg pi_pos.le fun y hy => mul_nonneg (sin_nonneg_of_mem_Icc hy) (mul_self_nonneg _)
  set N : (ℝ → ℝ) → (ℝ → ℝ) → ℝ := fun f g => ∫ y in 0..π, sin y * (f y * g y)
  set B : (ℝ → ℝ) → (ℝ → ℝ) → ℝ := fun f g => ∫ y in 0..π, sin y * (deriv f y * deriv g y + potB a u E m y * (f y * g y))
  have w0 : Cl fun f : ℝ → ℝ => Continuous f := ⟨continuous_const, Continuous.add, fun c h => h.const_smul c⟩
  have w1 : Cl fun f : ℝ → ℝ => ContDiff ℝ 1 f := ⟨contDiff_const, ContDiff.add, fun c h => h.const_smul c⟩
  have bn : Bil (fun f : ℝ → ℝ => Continuous f) N := ⟨fun f g => by simp only [N, mul_comm], fun f g h => by
    --> x✝ y✝ z✝ : ℝ → ℝ;  f : Continuous x✝;  g : Continuous y✝;  h : Continuous z✝
    --> ⊢ N x✝ (y✝ + z✝) = N x✝ y✝ + N x✝ z✝
    simp only [N, Pi.add_apply, mul_add]; exact iadd, fun f g c => by
    --> H : (∑ j ∈ range 11, if Numerics.nodes (40 * c✝ + j) (-1) 1 (-(β j + 1e-6)) (-((9 - 1.485 * u) / (1 - a))) (-(-(9 * E) / (8 * (1 - a)))) m (0.199125 * u / (1 - a)) ≤ j ∧ β j ≤ β (j + 1) then 0 else 1000) + ∑ j ∈ range 10, Numerics.nodes (40 * c✝ + 20 + j) 1 16 (β j) (-((33 - 1.485 * u) / (1 - a))) (-(9 * E) / (8 * (1 - a))) m 0 < 1000
    --> f g : ℝ → ℝ;  c : ℝ  ⊢ N f (c • g) = c * N f g
    simp only [N, ← intervalIntegral.integral_const_mul, Pi.smul_apply, smul_eq_mul]; congr 1; funext y; /-> y : ℝ  ⊢ sin y * (f y * (c * g y)) = c * (sin y * (f y * g y)) -/ ring⟩
  have bb : Bil (fun f : ℝ → ℝ => ContDiff ℝ 1 f) B := ⟨fun f g => by simp only [B, mul_comm], fun f g h => by
    --> x✝ y✝ z✝ : ℝ → ℝ;  f : ContDiff ℝ 1 x✝;  g : ContDiff ℝ 1 y✝;  h : ContDiff ℝ 1 z✝
    --> ⊢ B x✝ (y✝ + z✝) = B x✝ y✝ + B x✝ z✝
    have := f.continuous; have := g.continuous; have := h.continuous
    --> this✝¹ : Continuous x✝;  this✝ : Continuous y✝;  this : Continuous z✝
    have := f.continuous_deriv le_rfl; have := g.continuous_deriv le_rfl; have := h.continuous_deriv le_rfl
    --> this✝¹ : Continuous (deriv x✝);  this✝ : Continuous (deriv y✝);  this : Continuous (deriv z✝)
    simp only [B]; rw [← iadd]; congr 1; funext y
    --> y : ℝ
    --> ⊢ sin y * (deriv x✝ y * deriv (y✝ + z✝) y + potB a u E m y * (x✝ y * (y✝ + z✝) y)) = sin y * (deriv x✝ y * deriv y✝ y + potB a u E m y * (x✝ y * y✝ y)) + sin y * (deriv x✝ y * deriv z✝ y + potB a u E m y * (x✝ y * z✝ y))
    rw [deriv_add (g.differentiable one_ne_zero y) (h.differentiable one_ne_zero y), Pi.add_apply]; ring, fun f g c => by
    --> H : (∑ j ∈ range 11, if Numerics.nodes (40 * c✝ + j) (-1) 1 (-(β j + 1e-6)) (-((9 - 1.485 * u) / (1 - a))) (-(-(9 * E) / (8 * (1 - a)))) m (0.199125 * u / (1 - a)) ≤ j ∧ β j ≤ β (j + 1) then 0 else 1000) + ∑ j ∈ range 10, Numerics.nodes (40 * c✝ + 20 + j) 1 16 (β j) (-((33 - 1.485 * u) / (1 - a))) (-(9 * E) / (8 * (1 - a))) m 0 < 1000
    --> f g : ℝ → ℝ;  c : ℝ  ⊢ B f (c • g) = c * B f g
    simp only [B, ← intervalIntegral.integral_const_mul, deriv_const_smul_field, Pi.smul_apply, smul_eq_mul]; congr 1; funext y; /-> y : ℝ  ⊢ sin y * (deriv f y * (c * deriv g y) + potB a u E m y * (f y * (c * g y))) = c * (sin y * (deriv f y * deriv g y + potB a u E m y * (f y * g y))) -/ ring⟩
  have ok (j) (hj : j ∈ range 11) := (single_le_sum (fun _ _ => Nat.zero_le _) hj).trans_lt (Nat.lt_of_add_right_lt H)
  --> ok : ∀ j ∈ range 11, (if Numerics.nodes (40 * c + j) (-1) 1 (-(β j + 1e-6)) (-((9 - 1.485 * u) / (1 - a))) (-(-(9 * E) / (8 * (1 - a)))) m (0.199125 * u / (1 - a)) ≤ j ∧ β j ≤ β (j + 1) then 0 else 1000) < 1000
  have bm (i j) (l : i ≤ j) (hj : j ≤ 10) : β i ≤ β j := by
    induction j, l using Nat.le_induction with
    --> hj : i ≤ 10  ⊢ β i ≤ β i
    | base => rfl
    | succ j _ ih =>
      --> ih : j ≤ 10 → β i ≤ β j;  hj : j + 1 ≤ 10  ⊢ β i ≤ β (j + 1)
      have := ok j (mem_range.2 (by omega))
      --> this : (if Numerics.nodes (40 * c + j) (-1) 1 (-(β j + 1e-6)) (-((9 - 1.485 * u) / (1 - a))) (-(-(9 * E) / (8 * (1 - a)))) m (0.199125 * u / (1 - a)) ≤ j ∧ β j ≤ β (j + 1) then 0 else 1000) < 1000
      split_ifs at this with k
      --> k : Numerics.nodes (40 * c + j) (-1) 1 (-(β j + 1e-6)) (-((9 - 1.485 * u) / (1 - a))) (-(-(9 * E) / (8 * (1 - a)))) m (0.199125 * u / (1 - a)) ≤ j ∧ β j ≤ β (j + 1)
      --> this : 0 < 1000
      exacts [(ih (by omega)).trans k.2, by omega]
  obtain ⟨b, o, hb⟩ := family (N := N) (B := B) 10 _ (fun j => β j + 0.000001) 0.000001 (by norm_num) w1 (bn.mono fun _ h => h.continuous) bb
    (fun _ _ => sn) fun j hj => by
      --> j : ℕ;  hj : j ≤ 10
      --> ⊢ β j + 1e-6 ≤ β 10 + 1e-6 ∧ Cnt (fun f => ContDiff ℝ 1 f) j fun x => (β j + 1e-6) * N x x ≤ B x x
      refine ⟨by linarith [bm j 10 hj le_rfl], fun v hv => ?_⟩
      --> v : Fin (j + 1) → ℝ → ℝ;  hv : ∀ (i : Fin (j + 1)), (fun f => ContDiff ℝ 1 f) (v i)
      --> ⊢ ∃ c, c ≠ 0 ∧ (fun x => (β j + 1e-6) * N x x ≤ B x x) (∑ i, c i • v i)
      have k := ok j (mem_range.2 (by omega))
      --> k : (if Numerics.nodes (40 * c + j) (-1) 1 (-(β j + 1e-6)) (-((9 - 1.485 * u) / (1 - a))) (-(-(9 * E) / (8 * (1 - a)))) m (0.199125 * u / (1 - a)) ≤ j ∧ β j ≤ β (j + 1) then 0 else 1000) < 1000
      split_ifs at k with k1
      swap; /-> k1 : ¬(Numerics.nodes (40 * c + j) (-1) 1 (-(β j + 1e-6)) (-((9 - 1.485 * u) / (1 - a))) (-(-(9 * E) / (8 * (1 - a)))) m (0.199125 * u / (1 - a)) ≤ j ∧ β j ≤ β (j + 1));  k : 1000 < 1000 -/ · omega
      --> k1 : Numerics.nodes (40 * c + j) (-1) 1 (-(β j + 1e-6)) (-((9 - 1.485 * u) / (1 - a))) (-(-(9 * E) / (8 * (1 - a)))) m (0.199125 * u / (1 - a)) ≤ j ∧ β j ≤ β (j + 1)
      --> k : 0 < 1000
      obtain ⟨Z, z1, z2⟩ := nodes_sound (τ := fun x => -cos x) (ω := sin) (ι := fun t => arccos (-t)) hm hw (by norm_num)
        (fun x => by simpa using (hasDerivAt_cos x).fun_neg) continuous_sin (fun x => by linarith [sin_sq x]) (by simp)
        (fun t a b => by rw [cos_arccos (by linarith) (by linarith), neg_neg])
        (fun a b _ l _ => ⟨arccos_le_arccos (by linarith), fun x p q => sin_nonneg_of_nonneg_of_le_pi ((arccos_nonneg _).trans p) (q.trans (arccos_le_pi _))⟩)
        (k1.1.trans_lt (by omega))
      --> Z : Finset ℝ
      --> z1 : #Z ≤ Numerics.nodes (40 * c + j) (-1) 1 (-(β j + 1e-6)) (-((9 - 1.485 * u) / (1 - a))) (-(-(9 * E) / (8 * (1 - a)))) m (0.199125 * u / (1 - a))
      --> z2 : ∀ (F F' : ℝ → ℝ), (∀ (x : ℝ), HasDerivAt F (F' x) x) → Continuous F' → (∀ z ∈ Z, F z = 0) → 0 ≤ ∫ (x : ℝ) in 0..arccos (-1), sin x * (F' x ^ 2 + (-(β j + 1e-6) + pot (fun x => -cos x) sin (-((9 - 1.485 * u) / (1 - a))) (-(-(9 * E) / (8 * (1 - a)))) m (0.199125 * u / (1 - a)) x) * F x ^ 2)
      obtain ⟨c, c0, hc⟩ := exists_kernel (ι := Fin (j + 1)) Z (by have := k1.1; rw [Fintype.card_fin]; omega) fun z i => v i z
      --> H : (∑ j ∈ range 11, if Numerics.nodes (40 * c✝ + j) (-1) 1 (-(β j + 1e-6)) (-((9 - 1.485 * u) / (1 - a))) (-(-(9 * E) / (8 * (1 - a)))) m (0.199125 * u / (1 - a)) ≤ j ∧ β j ≤ β (j + 1) then 0 else 1000) + ∑ j ∈ range 10, Numerics.nodes (40 * c✝ + 20 + j) 1 16 (β j) (-((33 - 1.485 * u) / (1 - a))) (-(9 * E) / (8 * (1 - a))) m 0 < 1000
      --> ok : ∀ j ∈ range 11, (if Numerics.nodes (40 * c✝ + j) (-1) 1 (-(β j + 1e-6)) (-((9 - 1.485 * u) / (1 - a))) (-(-(9 * E) / (8 * (1 - a)))) m (0.199125 * u / (1 - a)) ≤ j ∧ β j ≤ β (j + 1) then 0 else 1000) < 1000
      --> k1 : Numerics.nodes (40 * c✝ + j) (-1) 1 (-(β j + 1e-6)) (-((9 - 1.485 * u) / (1 - a))) (-(-(9 * E) / (8 * (1 - a)))) m (0.199125 * u / (1 - a)) ≤ j ∧ β j ≤ β (j + 1)
      --> z1 : #Z ≤ Numerics.nodes (40 * c✝ + j) (-1) 1 (-(β j + 1e-6)) (-((9 - 1.485 * u) / (1 - a))) (-(-(9 * E) / (8 * (1 - a)))) m (0.199125 * u / (1 - a))
      --> c : Fin (j + 1) → ℝ;  c0 : c ≠ 0;  hc : ∀ k ∈ Z, ∑ i, c i * v i k = 0
      have f := w1.sum univ c hv
      --> f : ContDiff ℝ 1 (∑ i, c i • v i)
      refine ⟨c, c0, sub_nonneg.1 ((z2 _ _ (fun x => (f.differentiable one_ne_zero x).hasDerivAt) (f.continuous_deriv le_rfl)
        fun z hz => by simpa using hc z hz).trans_eq ?_)⟩
      --> ⊢ ∫ (x : ℝ) in 0..arccos (-1), sin x * (deriv (∑ i, c i • v i) x ^ 2 + (-(β j + 1e-6) + pot (fun x => -cos x) sin (-((9 - 1.485 * u) / (1 - a))) (-(-(9 * E) / (8 * (1 - a)))) m (0.199125 * u / (1 - a)) x) * (∑ i, c i • v i) x ^ 2) = B (∑ i, c i • v i) (∑ i, c i • v i) - (β j + 1e-6) * N (∑ i, c i • v i) (∑ i, c i • v i)
      generalize ∑ i, c i • v i = F at f
      --> F : ℝ → ℝ;  f : ContDiff ℝ 1 F
      --> ⊢ ∫ (x : ℝ) in 0..arccos (-1), sin x * (deriv F x ^ 2 + … * F x ^ 2) = B F F - (β j + 1e-6) * N F F
      have := f.continuous; have := f.continuous_deriv le_rfl
      --> this✝ : Continuous F;  this : Continuous (deriv F)
      simp only [B, N, arccos_neg_one]
      --> ⊢ ∫ (x : ℝ) in 0..π, … = (∫ (y : ℝ) in 0..π, sin y * (deriv F y * deriv F y + potB a u E m y * (F y * F y))) - (β j + 1e-6) * ∫ (y : ℝ) in 0..π, sin y * (F y * F y)
      rw [eq_sub_iff_add_eq, ← intervalIntegral.integral_const_mul]
      --> ⊢ (∫ (x : ℝ) in 0..π, …) + ∫ (x : ℝ) in 0..π, (β j + 1e-6) * (sin x * (F x * F x)) = ∫ (y : ℝ) in 0..π, …
      refine (iadd (f := fun x => sin x * (deriv F x ^ 2 + (-(β j + 0.000001) + potB a u E m x) * F x ^ 2))).symm.trans ?_
      --> ⊢ ∫ (x : ℝ) in 0..π, sin x * (deriv F x ^ 2 + (-(β j + 1e-6) + potB a u E m x) * F x ^ 2) + … = …
      congr 1; funext y; /-> y : ℝ  ⊢ sin y * (deriv F y ^ 2 + (-(β j + 1e-6) + potB a u E m y) * F y ^ 2) + (β j + 1e-6) * (sin y * (F y * F y)) = … -/ ring
  --> b : ℕ → ℝ → ℝ;  o : Ortho (fun f => ContDiff ℝ 1 f) N b
  --> hb : ∀ (x : ℝ → ℝ), ContDiff ℝ 1 x → (β 10 + 1e-6 - 1e-6) * N x x - ∑ j ∈ range 10, (β 10 + 1e-6 - (β j + 1e-6)) * N (b j) x ^ 2 ≤ B x x
  have o0 : Ortho (fun f : ℝ → ℝ => Continuous f) N b := ⟨fun j => (o.mem j).continuous, o.unit, o.orth⟩
  have cb (j) : Continuous (b j) := o0.mem j
  have rad (j) (hj : j ∈ range 10) := nodes_sound (τ := cosh) (ω := sinh) (ι := arcosh) hm le_rfl (by norm_num) hasDerivAt_cosh continuous_sinh
    (fun x => by linarith [cosh_sq x]) (by simp [arcosh]) (fun t a _ => cosh_arcosh a)
    (fun a b p l _ => ⟨(arcosh_le_arcosh (by linarith) (by linarith)).2 l, fun x q _ => sinh_nonneg_iff.2 ((arcosh_nonneg p).trans q)⟩)
    ((single_le_sum (fun _ _ => Nat.zero_le _) hj).trans_lt (Nat.lt_of_add_left_lt H))
  --> rad : ∀ j ∈ range 10, ∃ Z, #Z ≤ Numerics.nodes (40 * c + 20 + j) 1 16 (β j) (-((33 - 1.485 * u) / (1 - a))) (-(9 * E) / (8 * (1 - a))) m 0 ∧ ∀ (F F' : ℝ → ℝ), (∀ (x : ℝ), HasDerivAt F (F' x) x) → Continuous F' → (∀ z ∈ Z, F z = 0) → 0 ≤ ∫ (x : ℝ) in 0..arcosh 16, sinh x * (F' x ^ 2 + (β j + pot cosh sinh (-((33 - 1.485 * u) / (1 - a))) (-(9 * E) / (8 * (1 - a))) m 0 x) * F x ^ 2)
  choose! Z z1 z2 using rad
  --> Z : ℕ → Finset ℝ
  --> z1 : ∀ j ∈ range 10, #(Z j) ≤ Numerics.nodes (40 * c + 20 + j) 1 16 (β j) (-((33 - 1.485 * u) / (1 - a))) (-(9 * E) / (8 * (1 - a))) m 0
  --> z2 : ∀ j ∈ range 10, ∀ (F F' : ℝ → ℝ), (∀ (x : ℝ), HasDerivAt F (F' x) x) → Continuous F' → (∀ z ∈ Z j, F z = 0) → 0 ≤ ∫ (x : ℝ) in 0..arcosh 16, sinh x * (F' x ^ 2 + (β j + pot cosh sinh (-((33 - 1.485 * u) / (1 - a))) (-(9 * E) / (8 * (1 - a))) m 0 x) * F x ^ 2)
  refine ⟨(range 10).sigma Z, fun j y => sin y * b j y, ?_, by fun_prop, fun F Fa Fb c0 c1 c2 d1 d2 hZ => ?_⟩
  --> ⊢ #((range 10).sigma Z) ≤ …
  · rw [card_sigma]; /-> ⊢ ∑ a ∈ range 10, #(Z a) ≤ … -/ exact le_add_left (sum_le_sum z1)
  --> F Fa Fb : ℝ → ℝ → ℝ;  c0 : Continuous (uncurry F);  c1 : Continuous (uncurry Fa)
  --> c2 : Continuous (uncurry Fb);  d1 : ∀ (x y : ℝ), HasDerivAt (fun x => F x y) (Fa x y) x
  --> d2 : ∀ (x y : ℝ), HasDerivAt (F x) (Fb x y) y
  --> hZ : ∀ z ∈ (range 10).sigma Z, ∫ (y : ℝ) in 0..π, (fun j y => sin y * b j y) z.fst y * F z.snd y = 0
  have cN {G : ℝ → ℝ → ℝ} (h : Continuous (uncurry G)) (j) : Continuous fun x => N (b j) (G x) :=
    intervalIntegral.continuous_parametric_intervalIntegral_of_continuous' (by fun_prop) _ _
  have n0 := cN c0; have n1 := cN c1
  --> n0 : ∀ (j : ℕ), Continuous fun x => N (b j) (F x);  n1 : ∀ (j : ℕ), Continuous fun x => N (b j) (Fa x)
  have cj (j) : Continuous fun x => sinh x * (N (b j) (Fa x) ^ 2 + (β j + potA a u E m x) * N (b j) (F x) ^ 2) :=
    continuous_sinh.mul (((n1 j).pow 2).add (Continuous.mul (by fun_prop) ((n0 j).pow 2)))
  have pos := sum_nonneg fun j hj => z2 j hj (fun x => N (b j) (F x)) (fun x => N (b j) (Fa x))
    (ideriv 0 π (by fun_prop) (by fun_prop) fun x y => ((d1 x y).const_mul (b j y)).const_mul (sin y)) (n1 j)
    fun z hz => by simpa only [mul_assoc] using hZ ⟨j, z⟩ (mem_sigma.2 ⟨hj, hz⟩)
  --> pos : 0 ≤ ∑ i ∈ range 10, ∫ (x : ℝ) in 0..arcosh 16, sinh x * (N (b i) (Fa x) ^ 2 + (β i + pot cosh sinh (-((33 - 1.485 * u) / (1 - a))) (-(9 * E) / (8 * (1 - a))) m 0 x) * N (b i) (F x) ^ 2)
  refine (pos.trans_eq (intervalIntegral.integral_finset_sum fun j _ => (cj j).intervalIntegrable _ _).symm).trans
    (imono xmax_nonneg (continuous_finset_sum _ fun j _ => cj j)
      (intervalIntegral.continuous_parametric_intervalIntegral_of_continuous' (by unfold dens; fun_prop) _ _) fun x hx => ?_)
  --> x : ℝ;  hx : x ∈ Set.Icc 0 (arcosh 16)
  --> ⊢ ∑ i ∈ range 10, sinh x * (N (b i) (Fa x) ^ 2 + (β i + potA a u E m x) * N (b i) (F x) ^ 2) ≤ …
  have e0 := c0.uncurry_left x; have e1 := c1.uncurry_left x; have e2 := c2.uncurry_left x
  --> e0 : Continuous (F x);  e1 : Continuous (Fa x);  e2 : Continuous (Fb x)
  have dd : deriv (F x) = Fb x := funext fun y => (d2 x y).deriv
  have k1 := hb (F x) (contDiff_one_iff_deriv.2 ⟨fun y => (d2 x y).differentiableAt, dd ▸ e2⟩)
  --> k1 : (β 10 + 1e-6 - 1e-6) * N (F x) (F x) - ∑ j ∈ range 10, (β 10 + 1e-6 - (β j + 1e-6)) * N (b j) (F x) ^ 2 ≤ B (F x) (F x)
  have k2 := o0.bessel w0 bn (fun _ _ => sn) 10 e0
  --> k2 : ∑ j ∈ range 10, N (b j) (F x) ^ 2 ≤ N (F x) (F x)
  have k3 := o0.bessel w0 bn (fun _ _ => sn) 10 e1
  --> k3 : ∑ j ∈ range 10, N (b j) (Fa x) ^ 2 ≤ N (Fa x) (Fa x)
  have k4 : 0 ≤ β 10 + potA a u E m x := by
    obtain ⟨ha, hE, h, -⟩ := cond
    --> ha : a < 1;  hE : E < -2
    --> h : (33 - 1.485 * u) / (1 - a) * ((33 - 1.485 * u) / (1 - a)) < 4 * (-(9 * E) / (8 * (1 - a))) * β 10
    have P : 0 < -(9 * E) / (8 * (1 - a)) := div_pos (by linarith) (by linarith)
    have : 0 ≤ m / (sinh x ^ 2 + 0.000001) := by positivity
    simp only [potA, pot, zero_div, sub_zero]
    --> ⊢ 0 ≤ β 10 + (-((33 - 1.485 * u) / (1 - a)) * cosh x + -(9 * E) / (8 * (1 - a)) * cosh x ^ 2 + m / (sinh x ^ 2 + 1e-6))
    generalize -(9 * E) / (8 * (1 - a)) = P2 at *
    --> P2 : ℝ
    --> H : (∑ j ∈ range 11, if Numerics.nodes (40 * c + j) (-1) 1 (-(β j + 1e-6)) (-((9 - 1.485 * u) / (1 - a))) (-P2) m (0.199125 * u / (1 - a)) ≤ j ∧ β j ≤ β (j + 1) then 0 else 1000) + ∑ j ∈ range 10, Numerics.nodes (40 * c + 20 + j) 1 16 (β j) (-((33 - 1.485 * u) / (1 - a))) P2 m 0 < 1000
    --> ok : ∀ j ∈ range 11, (if Numerics.nodes (40 * c + j) (-1) 1 (-(β j + 1e-6)) (-((9 - 1.485 * u) / (1 - a))) (-P2) m (0.199125 * u / (1 - a)) ≤ j ∧ β j ≤ β (j + 1) then 0 else 1000) < 1000
    --> z1 : ∀ j ∈ range 10, #(Z j) ≤ Numerics.nodes (40 * c + 20 + j) 1 16 (β j) (-((33 - 1.485 * u) / (1 - a))) P2 m 0
    --> z2 : ∀ j ∈ range 10, ∀ (F F' : ℝ → ℝ), (∀ (x : ℝ), HasDerivAt F (F' x) x) → Continuous F' → (∀ z ∈ Z j, F z = 0) → 0 ≤ ∫ (x : ℝ) in 0..arcosh 16, sinh x * (F' x ^ 2 + (β j + pot cosh sinh (-((33 - 1.485 * u) / (1 - a))) P2 m 0 x) * F x ^ 2)
    --> pos : 0 ≤ ∑ i ∈ range 10, ∫ (x : ℝ) in 0..arcosh 16, sinh x * (N (b i) (Fa x) ^ 2 + (β i + pot cosh sinh (-((33 - 1.485 * u) / (1 - a))) P2 m 0 x) * N (b i) (F x) ^ 2)
    --> h : (33 - 1.485 * u) / (1 - a) * ((33 - 1.485 * u) / (1 - a)) < 4 * P2 * β 10;  P : 0 < P2
    --> ⊢ 0 ≤ β 10 + (-((33 - 1.485 * u) / (1 - a)) * cosh x + P2 * cosh x ^ 2 + m / (sinh x ^ 2 + 1e-6))
    generalize (33 - 1.485 * u) / (1 - a) = P1 at *
    --> P1 : ℝ;  H : … + ∑ j ∈ range 10, Numerics.nodes (40 * c + 20 + j) 1 16 (β j) (-P1) P2 m 0 < 1000
    --> z1 : ∀ j ∈ range 10, #(Z j) ≤ Numerics.nodes (40 * c + 20 + j) 1 16 (β j) (-P1) P2 m 0
    --> z2 : ∀ j ∈ range 10, ∀ (F F' : ℝ → ℝ), (∀ (x : ℝ), HasDerivAt F (F' x) x) → Continuous F' → (∀ z ∈ Z j, F z = 0) → 0 ≤ ∫ (x : ℝ) in 0..arcosh 16, sinh x * (F' x ^ 2 + (β j + pot cosh sinh (-P1) P2 m 0 x) * F x ^ 2)
    --> pos : 0 ≤ ∑ i ∈ range 10, ∫ (x : ℝ) in 0..arcosh 16, sinh x * (N (b i) (Fa x) ^ 2 + (β i + pot cosh sinh (-P1) P2 m 0 x) * N (b i) (F x) ^ 2)
    --> h : P1 * P1 < 4 * P2 * β 10  ⊢ 0 ≤ β 10 + (-P1 * cosh x + P2 * cosh x ^ 2 + m / (sinh x ^ 2 + 1e-6))
    generalize m / (sinh x ^ 2 + 0.000001) = M at *
    --> M : ℝ;  this : 0 ≤ M  ⊢ 0 ≤ β 10 + (-P1 * cosh x + P2 * cosh x ^ 2 + M)
    exact nonneg_of_mul_nonneg_right (by linarith [sq_nonneg (2 * P2 * cosh x - P1), mul_nonneg P.le this]) P
  simp only [dens, intervalIntegral.integral_const_mul, ← mul_sum]
  --> ⊢ sinh x * ∑ i ∈ range 10, … ≤ sinh x * ∫ (x_1 : ℝ) in 0..π, sin x_1 * (Fa x x_1 ^ 2 + Fb x x_1 ^ 2 + (potA a u E m x + potB a u E m x_1) * F x x_1 ^ 2)
  refine mul_le_mul_of_nonneg_left ?_ (sinh_nonneg_iff.2 hx.1)
  --> ⊢ ∑ i ∈ range 10, (N (b i) (Fa x) ^ 2 + (β i + potA a u E m x) * N (b i) (F x) ^ 2) ≤ ∫ (x_1 : ℝ) in 0..π, sin x_1 * (Fa x x_1 ^ 2 + Fb x x_1 ^ 2 + (potA a u E m x + potB a u E m x_1) * F x x_1 ^ 2)
  have : ∫ y in 0..π, sin y * (Fa x y ^ 2 + Fb x y ^ 2 + (potA a u E m x + potB a u E m y) * F x y ^ 2) =
      N (Fa x) (Fa x) + B (F x) (F x) + potA a u E m x * N (F x) (F x) := by
    simp only [N, B, dd]
    --> ⊢ … = ((∫ (y : ℝ) in 0..π, sin y * (Fa x y * Fa x y)) + ∫ (y : ℝ) in 0..π, sin y * (Fb x y * Fb x y + potB a u E m y * (F x y * F x y))) + potA a u E m x * ∫ (y : ℝ) in 0..π, sin y * (F x y * F x y)
    rw [← intervalIntegral.integral_const_mul, ← iadd, ← iadd]; congr 1; funext y; /-> y : ℝ  ⊢ … = sin y * (Fa x y * Fa x y) + … + potA a u E m x * (sin y * (F x y * F x y)) -/ ring
  rw [this]
  --> ⊢ … ≤ N (Fa x) (Fa x) + B (F x) (F x) + potA a u E m x * N (F x) (F x)
  simp only [add_sub_add_right_eq_sub, add_sub_cancel_right, sub_mul, add_mul, sum_add_distrib, sum_sub_distrib, ← mul_sum] at k1 ⊢
  --> k1 : β 10 * N (F x) (F x) - (β 10 * ∑ i ∈ range 10, N (b i) (F x) ^ 2 - ∑ x_1 ∈ range 10, β x_1 * N (b x_1) (F x) ^ 2) ≤ B (F x) (F x)
  --> ⊢ ∑ x_1 ∈ range 10, N (b x_1) (Fa x) ^ 2 + (∑ x_1 ∈ range 10, β x_1 * N (b x_1) (F x) ^ 2 + potA a u E m x * ∑ i ∈ range 10, N (b i) (F x) ^ 2) ≤ …
  linarith [mul_le_mul_of_nonneg_left k2 k4]

def reg (x y : ℝ) : ℝ := 1 / (sinh x ^ 2 + 0.000001) + 1 / (sin y ^ 2 + 0.000001)
@[fun_prop] lemma cont_reg2 {X} [TopologicalSpace X] {f g : X → ℝ} (a : Continuous f) (b : Continuous g) :
    Continuous fun x => reg (f x) (g x) := (cont_reg (continuous_sinh.comp a) 1).add (cont_reg (continuous_sin.comp b) 1)

def AngF (g : ℝ → ℝ) (m0 m1 : ℝ) (F F' : ℝ → ℝ) : Prop :=
  (m0 - m1) * (∫ z in -π..π, g z * F z) ^ 2 + m1 * (∫ z in -π..π, F z ^ 2) ≤ ∫ z in -π..π, F' z ^ 2

lemma icont {X} [TopologicalSpace X] {f : X → ℝ → ℝ} {a b : ℝ} (h : Continuous fun p : X × ℝ => f p.1 p.2) :
    Continuous fun x => ∫ t in a..b, f x t := intervalIntegral.continuous_parametric_intervalIntegral_of_continuous' h _ _

lemma levels3 {c0 c1 : ℕ} {a u E m0 m1 : ℝ} {g : ℝ → ℝ} (h0 : 0 ≤ m0) (h1 : 0 ≤ m1) (H0 : Numerics.levels c0 a u E m0 < 1000)
    (H1 : Numerics.levels c1 a u E m1 = 0) (cg : Continuous g) (ng : ∫ z in -π..π, g z ^ 2 = 1) :
    ∃ (Z : Finset (Σ _ : ℕ, ℝ)) (b : ℕ → ℝ → ℝ), Z.card ≤ Numerics.levels c0 a u E m0 ∧ (∀ j, Continuous (b j)) ∧
      ∀ F Fa Fb Fc : ℝ → ℝ → ℝ → ℝ, Continuous ↿F → Continuous ↿Fa → Continuous ↿Fb → Continuous ↿Fc →
        (∀ x y z, HasDerivAt (F · y z) (Fa x y z) x) → (∀ x y z, HasDerivAt (F x · z) (Fb x y z) y) →
        (∀ x y, AngF g m0 m1 (F x y) (Fc x y)) → (∀ p ∈ Z, ∫ y in 0..π, b p.1 y * ∫ z in -π..π, g z * F p.2 y z = 0) →
        0 ≤ ∫ x in 0..xmax, ∫ y in 0..π, ∫ z in -π..π, dens a u E 0 x y (F x y z ^ 2) (Fa x y z ^ 2) (Fb x y z ^ 2 + reg x y * Fc x y z ^ 2) := by
  obtain ⟨Z, b, z1, cb, z2⟩ := levels_sound h0 H0
  --> Z : Finset ((_ : ℕ) × ℝ);  b : ℕ → ℝ → ℝ;  z1 : #Z ≤ Numerics.levels c0 a u E m0
  --> cb : ∀ (j : ℕ), Continuous (b j)
  --> z2 : ∀ (F Fa Fb : ℝ → ℝ → ℝ), Continuous (uncurry F) → Continuous (uncurry Fa) → Continuous (uncurry Fb) → (∀ (x y : ℝ), HasDerivAt (fun x => F x y) (Fa x y) x) → (∀ (x y : ℝ), HasDerivAt (F x) (Fb x y) y) → (∀ z ∈ Z, ∫ (y : ℝ) in 0..π, b z.fst y * F z.snd y = 0) → 0 ≤ ∫ (x : ℝ) in 0..xmax, ∫ (y : ℝ) in 0..π, dens a u E m0 x y (F x y ^ 2) (Fa x y ^ 2) (Fb x y ^ 2)
  obtain ⟨Z', b', y1, -, y2⟩ := levels_sound (c := c1) (a := a) (u := u) (E := E) h1 (by omega)
  --> Z' : Finset ((_ : ℕ) × ℝ);  b' : ℕ → ℝ → ℝ;  y1 : #Z' ≤ Numerics.levels c1 a u E m1
  --> y2 : ∀ (F Fa Fb : ℝ → ℝ → ℝ), Continuous (uncurry F) → Continuous (uncurry Fa) → Continuous (uncurry Fb) → (∀ (x y : ℝ), HasDerivAt (fun x => F x y) (Fa x y) x) → (∀ (x y : ℝ), HasDerivAt (F x) (Fb x y) y) → (∀ z ∈ Z', ∫ (y : ℝ) in 0..π, b' z.fst y * F z.snd y = 0) → 0 ≤ ∫ (x : ℝ) in 0..xmax, ∫ (y : ℝ) in 0..π, dens a u E m1 x y (F x y ^ 2) (Fa x y ^ 2) (Fb x y ^ 2)
  obtain rfl : Z' = ∅ := card_eq_zero.1 (by omega)
  refine ⟨Z, b, z1, cb, fun F Fa Fb Fc e0 e1 e2 e3 d1 d2 ang hZ => ?_⟩
  --> F Fa Fb Fc : ℝ → ℝ → ℝ → ℝ;  e0 : Continuous ↿F;  e1 : Continuous ↿Fa;  e2 : Continuous ↿Fb
  --> e3 : Continuous ↿Fc;  d1 : ∀ (x y z : ℝ), HasDerivAt (fun x => F x y z) (Fa x y z) x
  --> d2 : ∀ (x y z : ℝ), HasDerivAt (fun x_1 => F x x_1 z) (Fb x y z) y
  --> ang : ∀ (x y : ℝ), AngF g m0 m1 (F x y) (Fc x y)
  --> hZ : ∀ p ∈ Z, ∫ (y : ℝ) in 0..π, b p.fst y * ∫ (z : ℝ) in -π..π, g z * F p.snd y z = 0
  have pp : -π ≤ π := by linarith [pi_pos]
  have ex {G : ℝ → ℝ → ℝ → ℝ} (h : Continuous ↿G) : ∃ C : ℝ → ℝ → ℝ, Continuous (uncurry C) ∧ (C = fun x y => ∫ z in -π..π, g z * G x y z) ∧
      ∀ x y, ∫ z in -π..π, (G x y z - g z * C x y) ^ 2 = (∫ z in -π..π, G x y z ^ 2) - C x y ^ 2 := by
    refine ⟨_, ?_, rfl, fun x y => ?_⟩
    --> ⊢ Continuous (uncurry fun x y => ∫ (z : ℝ) in -π..π, g z * G x y z)
    · exact icont (f := fun (p : ℝ × ℝ) z => g z * G p.1 p.2 z) (by fun_prop)
    --> x y : ℝ
    --> ⊢ ∫ (z : ℝ) in -π..π, (G x y z - g z * ∫ (z : ℝ) in -π..π, g z * G x y z) ^ 2 = (∫ (z : ℝ) in -π..π, G x y z ^ 2) - (∫ (z : ℝ) in -π..π, g z * G x y z) ^ 2
    have (c : ℝ) : ∫ z in -π..π, (G x y z - g z * c) ^ 2 =
        (∫ z in -π..π, G x y z ^ 2) + (-2 * c) * (∫ z in -π..π, g z * G x y z) + c ^ 2 * ∫ z in -π..π, g z ^ 2 := by
      simp only [← intervalIntegral.integral_const_mul]
      --> ⊢ … = ((∫ (z : ℝ) in -π..π, G x y z ^ 2) + ∫ (x_1 : ℝ) in -π..π, -2 * c * (g x_1 * G x y x_1)) + ∫ (x : ℝ) in -π..π, c ^ 2 * g x ^ 2
      rw [← iadd, ← iadd]; congr 1; funext z; /-> z : ℝ  ⊢ (G x y z - g z * c) ^ 2 = G x y z ^ 2 + -2 * c * (g z * G x y z) + c ^ 2 * g z ^ 2 -/ ring
    rw [this, ng]; /-> ⊢ ((∫ (z : ℝ) in -π..π, G x y z ^ 2) + (-2 * ∫ (z : ℝ) in -π..π, g z * G x y z) * ∫ (z : ℝ) in -π..π, g z * G x y z) + … * 1 = (∫ (z : ℝ) in -π..π, G x y z ^ 2) - (∫ (z : ℝ) in -π..π, g z * G x y z) ^ 2 -/ ring
  obtain ⟨C, k0, q0, r0⟩ := ex e0
  --> C : ℝ → ℝ → ℝ;  k0 : Continuous (uncurry C);  q0 : C = fun x y => ∫ (z : ℝ) in -π..π, g z * F x y z
  --> r0 : ∀ (x y : ℝ), ∫ (z : ℝ) in -π..π, (F x y z - g z * C x y) ^ 2 = (∫ (z : ℝ) in -π..π, F x y z ^ 2) - C x y ^ 2
  obtain ⟨Ca, k1, q1, r1⟩ := ex e1
  --> Ca : ℝ → ℝ → ℝ;  k1 : Continuous (uncurry Ca)
  --> q1 : Ca = fun x y => ∫ (z : ℝ) in -π..π, g z * Fa x y z
  --> r1 : ∀ (x y : ℝ), ∫ (z : ℝ) in -π..π, (Fa x y z - g z * Ca x y) ^ 2 = (∫ (z : ℝ) in -π..π, Fa x y z ^ 2) - Ca x y ^ 2
  obtain ⟨Cb, k2, q2, r2⟩ := ex e2
  --> Cb : ℝ → ℝ → ℝ;  k2 : Continuous (uncurry Cb)
  --> q2 : Cb = fun x y => ∫ (z : ℝ) in -π..π, g z * Fb x y z
  --> r2 : ∀ (x y : ℝ), ∫ (z : ℝ) in -π..π, (Fb x y z - g z * Cb x y) ^ 2 = (∫ (z : ℝ) in -π..π, Fb x y z ^ 2) - Cb x y ^ 2
  have da (x y) : HasDerivAt (C · y) (Ca x y) x := by
    rw [q0, q1]; /-> ⊢ HasDerivAt (fun x => (fun x y => ∫ (z : ℝ) in -π..π, g z * F x y z) x y) ((fun x y => ∫ (z : ℝ) in -π..π, g z * Fa x y z) x y) x -/ exact ideriv (F := fun x z => g z * F x y z) (F' := fun x z => g z * Fa x y z) _ _ (by fun_prop) (by fun_prop) (fun x z => (d1 x y z).const_mul _) x
  have db (x y) : HasDerivAt (C x) (Cb x y) y := by
    rw [q0, q2]; /-> ⊢ HasDerivAt ((fun x y => ∫ (z : ℝ) in -π..π, g z * F x y z) x) ((fun x y => ∫ (z : ℝ) in -π..π, g z * Fb x y z) x y) y -/ exact ideriv (F := fun y z => g z * F x y z) (F' := fun y z => g z * Fb x y z) _ _ (by fun_prop) (by fun_prop) (fun y z => (d2 x y z).const_mul _) y
  have p1 := z2 C Ca Cb k0 k1 k2 da db (by rw [q0]; /-> ⊢ ∀ z ∈ Z, ∫ (y : ℝ) in 0..π, b z.fst y * (fun x y => ∫ (z : ℝ) in -π..π, g z * F x y z) z.snd y = 0 -/ exact hZ)
  --> p1 : 0 ≤ ∫ (x : ℝ) in 0..xmax, ∫ (y : ℝ) in 0..π, dens a u E m0 x y (C x y ^ 2) (Ca x y ^ 2) (Cb x y ^ 2)
  set R : ℝ → ℝ → ℝ → ℝ := fun x y z =>
    dens a u E m1 x y ((F x y z - g z * C x y) ^ 2) ((Fa x y z - g z * Ca x y) ^ 2) ((Fb x y z - g z * Cb x y) ^ 2)
  have p2 : 0 ≤ ∫ z in -π..π, ∫ x in 0..xmax, ∫ y in 0..π, R x y z := intervalIntegral.integral_nonneg pp fun z _ =>
    y2 (fun x y => F x y z - g z * C x y) (fun x y => Fa x y z - g z * Ca x y) (fun x y => Fb x y z - g z * Cb x y)
      (by fun_prop) (by fun_prop) (by fun_prop) (fun x y => (d1 x y z).fun_sub ((da x y).const_mul _))
      (fun x y => (d2 x y z).fun_sub ((db x y).const_mul _)) (by simp)
  have sw (x) := iswap (f := fun z y => R x y z) pp pi_pos.le (by simp only [R, dens, uncurry_def]; /-> x : ℝ  ⊢ Continuous fun p => sinh x * (sin p.2 * ((Fa x p.2 p.1 - g p.1 * Ca x p.2) ^ 2 + (Fb x p.2 p.1 - g p.1 * Cb x p.2) ^ 2 + (potA a u E m1 x + potB a u E m1 p.2) * (F x p.2 p.1 - g p.1 * C x p.2) ^ 2)) -/ fun_prop)
  --> sw : ∀ (x : ℝ), ∫ (x_1 : ℝ) in -π..π, ∫ (y : ℝ) in 0..π, R x y x_1 = ∫ (y : ℝ) in 0..π, ∫ (x_1 : ℝ) in -π..π, R x y x_1
  rw [iswap (f := fun z x => ∫ y in 0..π, R x y z) pp xmax_nonneg (icont (f := fun (p : ℝ × ℝ) y => R p.2 y p.1) (by simp only [R, dens]; fun_prop))] at p2
  --> p2 : 0 ≤ ∫ (y : ℝ) in 0..xmax, ∫ (x : ℝ) in -π..π, ∫ (y_1 : ℝ) in 0..π, R y y_1 x
  simp only [sw] at p2
  --> p2 : 0 ≤ ∫ (y : ℝ) in 0..xmax, ∫ (y_1 : ℝ) in 0..π, ∫ (x : ℝ) in -π..π, R y y_1 x
  have u1 : Continuous fun p : ℝ × ℝ => dens a u E m0 p.1 p.2 (C p.1 p.2 ^ 2) (Ca p.1 p.2 ^ 2) (Cb p.1 p.2 ^ 2) := by unfold dens; /-> ⊢ Continuous fun p => sinh p.1 * (sin p.2 * (Ca p.1 p.2 ^ 2 + Cb p.1 p.2 ^ 2 + (potA a u E m0 p.1 + potB a u E m0 p.2) * C p.1 p.2 ^ 2)) -/ fun_prop
  have u2 : Continuous fun p : ℝ × ℝ => ∫ z in -π..π, R p.1 p.2 z := icont (by simp only [R, dens]; /-> ⊢ Continuous fun p => sinh p.1.1 * (sin p.1.2 * ((Fa p.1.1 p.1.2 p.2 - g p.2 * Ca p.1.1 p.1.2) ^ 2 + (Fb p.1.1 p.1.2 p.2 - g p.2 * Cb p.1.1 p.1.2) ^ 2 + (potA a u E m1 p.1.1 + potB a u E m1 p.1.2) * (F p.1.1 p.1.2 p.2 - g p.2 * C p.1.1 p.1.2) ^ 2)) -/ fun_prop)
  have u3 : Continuous fun p : ℝ × ℝ => ∫ z in -π..π, dens a u E 0 p.1 p.2 (F p.1 p.2 z ^ 2) (Fa p.1 p.2 z ^ 2)
    (Fb p.1 p.2 z ^ 2 + reg p.1 p.2 * Fc p.1 p.2 z ^ 2) := icont (by simp only [dens]; /-> ⊢ Continuous fun p => sinh p.1.1 * (sin p.1.2 * (Fa p.1.1 p.1.2 p.2 ^ 2 + (Fb p.1.1 p.1.2 p.2 ^ 2 + reg p.1.1 p.1.2 * Fc p.1.1 p.1.2 p.2 ^ 2) + (potA a u E 0 p.1.1 + potB a u E 0 p.1.2) * F p.1.1 p.1.2 p.2 ^ 2)) -/ fun_prop)
  have fin {f1 f2 f3 : ℝ → ℝ → ℝ} (u1 : Continuous fun p : ℝ × ℝ => f1 p.1 p.2) (u2 : Continuous fun p : ℝ × ℝ => f2 p.1 p.2)
      (u3 : Continuous fun p : ℝ × ℝ => f3 p.1 p.2) (p1 : 0 ≤ ∫ x in 0..xmax, ∫ y in 0..π, f1 x y) (p2 : 0 ≤ ∫ x in 0..xmax, ∫ y in 0..π, f2 x y)
      (l : ∀ x y, 0 ≤ sinh x → 0 ≤ sin y → f1 x y + f2 x y ≤ f3 x y) : 0 ≤ ∫ x in 0..xmax, ∫ y in 0..π, f3 x y := by
    refine (add_nonneg p1 p2).trans ?_
    --> ⊢ (∫ (x : ℝ) in 0..xmax, ∫ (y : ℝ) in 0..π, f1 x y) + ∫ (x : ℝ) in 0..xmax, ∫ (y : ℝ) in 0..π, f2 x y ≤ …
    rw [← iadd (icont u1) (icont u2)]
    --> ⊢ ∫ (x : ℝ) in 0..xmax, (∫ (t : ℝ) in 0..π, f1 x t) + ∫ (t : ℝ) in 0..π, f2 x t ≤ …
    refine imono xmax_nonneg ((icont u1).add (icont u2)) (icont u3) fun x hx => ?_
    --> x : ℝ;  hx : x ∈ Set.Icc 0 xmax
    --> ⊢ (∫ (t : ℝ) in 0..π, f1 x t) + ∫ (t : ℝ) in 0..π, f2 x t ≤ ∫ (y : ℝ) in 0..π, f3 x y
    have v1 := Continuous.uncurry_left (f := f1) x u1
    --> v1 : Continuous (f1 x)
    have v2 := Continuous.uncurry_left (f := f2) x u2
    --> v2 : Continuous (f2 x)
    rw [← iadd v1 v2]
    --> ⊢ ∫ (x_1 : ℝ) in 0..π, f1 x x_1 + f2 x x_1 ≤ ∫ (y : ℝ) in 0..π, f3 x y
    exact imono pi_pos.le (v1.add v2) (Continuous.uncurry_left (f := f3) x u3) fun y hy => l x y (sinh_nonneg_iff.2 hx.1) (sin_nonneg_of_mem_Icc hy)
  refine fin ?_ ?_ ?_ p1 p2 fun x y sx sy => ?_
  --> ⊢ Continuous fun p => dens a u E m0 p.1 p.2 (C p.1 p.2 ^ 2) (Ca p.1 p.2 ^ 2) (Cb p.1 p.2 ^ 2)
  · exact u1
  --> ⊢ Continuous fun p => ∫ (x : ℝ) in -π..π, R p.1 p.2 x
  · exact u2
  --> ⊢ Continuous fun p => ∫ (z : ℝ) in -π..π, dens a u E 0 p.1 p.2 (F p.1 p.2 z ^ 2) (Fa p.1 p.2 z ^ 2) (Fb p.1 p.2 z ^ 2 + reg p.1 p.2 * Fc p.1 p.2 z ^ 2)
  · exact u3
  --> x y : ℝ;  sx : 0 ≤ sinh x;  sy : 0 ≤ sin y
  --> ⊢ dens a u E m0 x y (C x y ^ 2) (Ca x y ^ 2) (Cb x y ^ 2) + ∫ (x_1 : ℝ) in -π..π, R x y x_1 ≤ …
  have lin (m : ℝ) {f fa fb : ℝ → ℝ} (c0 : Continuous f) (c1 : Continuous fa) (c2 : Continuous fb) :
      ∫ z in -π..π, dens a u E m x y (f z) (fa z) (fb z) = dens a u E m x y (∫ z in -π..π, f z) (∫ z in -π..π, fa z) (∫ z in -π..π, fb z) := by
    simp only [dens, intervalIntegral.integral_const_mul]
    --> ⊢ sinh x * (sin y * ∫ (x_1 : ℝ) in -π..π, fa x_1 + fb x_1 + (potA a u E m x + potB a u E m y) * f x_1) = sinh x * (sin y * (((∫ (z : ℝ) in -π..π, fa z) + ∫ (z : ℝ) in -π..π, fb z) + (potA a u E m x + potB a u E m y) * ∫ (z : ℝ) in -π..π, f z))
    rw [iadd, iadd, intervalIntegral.integral_const_mul]
  simp only [R]
  --> ⊢ … + ∫ (x_1 : ℝ) in -π..π, dens a u E m1 x y ((F x y x_1 - g x_1 * C x y) ^ 2) ((Fa x y x_1 - g x_1 * Ca x y) ^ 2) ((Fb x y x_1 - g x_1 * Cb x y) ^ 2) ≤ …
  rw [lin _ (by fun_prop) (by fun_prop) (by fun_prop), lin _ (by fun_prop) (by fun_prop) (by fun_prop), r0, r1, r2, iadd,
    intervalIntegral.integral_const_mul]
  --> ⊢ … + dens a u E m1 x y ((∫ (z : ℝ) in -π..π, F x y z ^ 2) - C x y ^ 2) ((∫ (z : ℝ) in -π..π, Fa x y z ^ 2) - Ca x y ^ 2) ((∫ (z : ℝ) in -π..π, Fb x y z ^ 2) - Cb x y ^ 2) ≤ dens a u E 0 x y (∫ (z : ℝ) in -π..π, F x y z ^ 2) (∫ (z : ℝ) in -π..π, Fa x y z ^ 2) ((∫ (x_1 : ℝ) in -π..π, Fb x y x_1 ^ 2) + reg x y * ∫ (x_1 : ℝ) in -π..π, Fc x y x_1 ^ 2)
  have := mul_le_mul_of_nonneg_left (ang x y) (show 0 ≤ sinh x * sin y * reg x y by unfold reg; /-> ⊢ 0 ≤ sinh x * sin y * (1 / (sinh x ^ 2 + 1e-6) + 1 / (sin y ^ 2 + 1e-6)) -/ positivity)
  --> this : sinh x * sin y * reg x y * ((m0 - m1) * (∫ (z : ℝ) in -π..π, g z * F x y z) ^ 2 + m1 * ∫ (z : ℝ) in -π..π, F x y z ^ 2) ≤ sinh x * sin y * reg x y * ∫ (z : ℝ) in -π..π, Fc x y z ^ 2
  simp only [dens, potA, potB, pot, reg, q0, div_eq_mul_inv] at this ⊢
  --> this : sinh x * sin y * (1 * (sinh x ^ 2 + 1e-6)⁻¹ + 1 * (sin y ^ 2 + 1e-6)⁻¹) * … ≤ sinh x * sin y * (1 * (sinh x ^ 2 + 1e-6)⁻¹ + 1 * (sin y ^ 2 + 1e-6)⁻¹) * ∫ (z : ℝ) in -π..π, Fc x y z ^ 2
  --> ⊢ (long)
  linarith

lemma parseval {F : ℝ → ℝ} (c : Continuous F) : HasSum (fun n : ℤ =>
    (∫ z in -π..π, cos (n * z) * F z) ^ 2 + (∫ z in -π..π, sin (n * z) * F z) ^ 2) (2 * π * ∫ z in -π..π, F z ^ 2) := by
  have pp : -π < π := by linarith [pi_pos]
  have cc : Continuous fun z => (F z : ℂ) := by fun_prop
  have := (hasSum_sq_fourierCoeffOn pp ((memLp_two_iff_integrable_sq_norm cc.aestronglyMeasurable).2
    (cc.norm.pow 2).integrableOn_Ioc)).mul_left ((2 * π) ^ 2)
  --> this : HasSum (fun i => (2 * π) ^ 2 * ‖fourierCoeffOn pp (fun z => ↑(F z)) i‖ ^ 2) ((2 * π) ^ 2 * (π - -π)⁻¹ • ∫ (x : ℝ) in -π..π, ‖↑(F x)‖ ^ 2)
  have p2 : π - -π = 2 * π := by ring
  have e (n : ℤ) : (2 * π) ^ 2 * ‖fourierCoeffOn pp (fun z => (F z : ℂ)) n‖ ^ 2 =
      (∫ z in -π..π, cos (n * z) * F z) ^ 2 + (∫ z in -π..π, sin (n * z) * F z) ^ 2 := by
    have (z : ℝ) : fourier (-n) (z : AddCircle (π - -π)) • (F z : ℂ) = ((cos (n * z) * F z : ℝ) : ℂ) + ((-(sin (n * z) * F z) : ℝ) : ℂ) * Complex.I := by
      rw [fourier_coe_apply, p2, show 2 * π * Complex.I * (-n : ℤ) * z / (2 * π : ℝ) = -(n * z : ℂ) * Complex.I by push_cast; /-> ⊢ 2 * ↑π * Complex.I * -↑n * ↑z / (2 * ↑π) = -(↑n * ↑z) * Complex.I -/ field_simp,
        Complex.exp_mul_I]
      --> ⊢ (Complex.cos (-(↑n * ↑z)) + Complex.sin (-(↑n * ↑z)) * Complex.I) • ↑(F z) = …
      simp; /-> ⊢ (Complex.cos (↑n * ↑z) + -(Complex.sin (↑n * ↑z) * Complex.I)) * ↑(F z) = Complex.cos (↑n * ↑z) * ↑(F z) + -(Complex.sin (↑n * ↑z) * ↑(F z) * Complex.I) -/ ring
    rw [fourierCoeffOn_eq_integral]
    --> ⊢ (2 * π) ^ 2 * ‖(1 / (π - -π)) • ∫ (x : ℝ) in -π..π, (fourier (-n)) ↑x • ↑(F x)‖ ^ 2 = …
    simp only [this]
    --> ⊢ (2 * π) ^ 2 * ‖(1 / (π - -π)) • ∫ (x : ℝ) in -π..π, ↑(cos (↑n * x) * F x) + ↑(-(sin (↑n * x) * F x)) * Complex.I‖ ^ 2 = …
    rw [intervalIntegral.integral_add (Continuous.intervalIntegrable (by fun_prop) _ _) (Continuous.intervalIntegrable (by fun_prop) _ _),
      intervalIntegral.integral_mul_const, intervalIntegral.integral_ofReal, intervalIntegral.integral_ofReal, norm_smul, mul_pow ‖_‖,
      Complex.sq_norm, Complex.normSq_add_mul_I, intervalIntegral.integral_neg, p2, norm_eq_abs, sq_abs]
    --> ⊢ (2 * π) ^ 2 * ((1 / (2 * π)) ^ 2 * ((∫ (x : ℝ) in -π..π, cos (↑n * x) * F x) ^ 2 + (-∫ (x : ℝ) in -π..π, sin (↑n * x) * F x) ^ 2)) = …
    field_simp
  simp only [e, p2, Complex.norm_real, norm_eq_abs, sq_abs, smul_eq_mul] at this
  --> this : HasSum (fun i => (∫ (z : ℝ) in -π..π, cos (↑i * z) * F z) ^ 2 + (∫ (z : ℝ) in -π..π, sin (↑i * z) * F z) ^ 2) ((2 * π) ^ 2 * ((2 * π)⁻¹ * ∫ (x : ℝ) in -π..π, F x ^ 2))
  rwa [← mul_assoc, show (2 * π) ^ 2 * (2 * π)⁻¹ = 2 * π by field_simp] at this

lemma wirtinger {F F' : ℝ → ℝ} (d : ∀ z, HasDerivAt F (F' z) z) (c' : Continuous F') (per : F (-π) = F π) {m : ℝ} (hm : m ≤ 4) :
    m * (∫ z in -π..π, F z ^ 2) - m / (2 * π) * (∫ z in -π..π, F z) ^ 2 -
      (m - 1) / π * ((∫ z in -π..π, cos z * F z) ^ 2 + (∫ z in -π..π, sin z * F z) ^ 2) ≤ ∫ z in -π..π, F' z ^ 2 := by
  have c : Continuous F := continuous_iff_continuousAt.2 fun x => (d x).continuousAt
  have e1 (n : ℤ) : ∫ z in -π..π, cos (n * z) * F' z = n * ∫ z in -π..π, sin (n * z) * F z := by
    rw [intervalIntegral.integral_mul_deriv_eq_deriv_mul (fun z _ => ((hasDerivAt_id' z).const_mul (n : ℝ)).cos) (fun z _ => d z)
      (Continuous.intervalIntegrable (by fun_prop) _ _) (c'.intervalIntegrable _ _)]
    --> ⊢ cos (↑n * π) * F π - cos (↑n * -π) * F (-π) - ∫ (x : ℝ) in -π..π, -sin (↑n * x) * (↑n * 1) * F x = …
    simp [per, mul_comm _ (n : ℝ), mul_assoc]
  have e2 (n : ℤ) : ∫ z in -π..π, sin (n * z) * F' z = -n * ∫ z in -π..π, cos (n * z) * F z := by
    rw [intervalIntegral.integral_mul_deriv_eq_deriv_mul (fun z _ => ((hasDerivAt_id' z).const_mul (n : ℝ)).sin) (fun z _ => d z)
      (Continuous.intervalIntegrable (by fun_prop) _ _) (c'.intervalIntegrable _ _)]
    --> ⊢ sin (↑n * π) * F π - sin (↑n * -π) * F (-π) - ∫ (x : ℝ) in -π..π, cos (↑n * x) * (↑n * 1) * F x = …
    simp [per, mul_comm _ (n : ℝ), mul_assoc]
  have := sum_le_hasSum {-1, 0, 1} (fun n hn => by
    --> n : ℤ;  hn : n ∉ {-1, 0, 1}
    --> ⊢ 0 ≤ (∫ (z : ℝ) in -π..π, cos (↑n * z) * F' z) ^ 2 + (∫ (z : ℝ) in -π..π, sin (↑n * z) * F' z) ^ 2 - m * ((∫ (z : ℝ) in -π..π, cos (↑n * z) * F z) ^ 2 + (∫ (z : ℝ) in -π..π, sin (↑n * z) * F z) ^ 2)
    have : (4 : ℝ) ≤ (n : ℝ) ^ 2 := by
      simp only [mem_insert, mem_singleton] at hn
      --> hn : ¬(n = -1 ∨ n = 0 ∨ n = 1)
      have : n ≤ -2 ∨ 2 ≤ n := by omega
      exact_mod_cast show 4 ≤ n ^ 2 by rcases this with h | h <;> nlinarith
    rw [e1, e2]
    --> ⊢ 0 ≤ (↑n * ∫ (z : ℝ) in -π..π, sin (↑n * z) * F z) ^ 2 + (-↑n * ∫ (z : ℝ) in -π..π, cos (↑n * z) * F z) ^ 2 - …
    linarith [mul_le_mul_of_nonneg_right (hm.trans this) (add_nonneg (sq_nonneg (∫ z in -π..π, cos (n * z) * F z)) (sq_nonneg (∫ z in -π..π, sin (n * z) * F z)))])
    ((parseval c').sub ((parseval c).mul_left m))
  --> this : ∑ i ∈ {-1, 0, 1}, ((∫ (z : ℝ) in -π..π, cos (↑i * z) * F' z) ^ 2 + (∫ (z : ℝ) in -π..π, sin (↑i * z) * F' z) ^ 2 - m * ((∫ (z : ℝ) in -π..π, cos (↑i * z) * F z) ^ 2 + (∫ (z : ℝ) in -π..π, sin (↑i * z) * F z) ^ 2)) ≤ (2 * π * ∫ (z : ℝ) in -π..π, F' z ^ 2) - m * (2 * π * ∫ (z : ℝ) in -π..π, F z ^ 2)
  simp only [e1, e2] at this
  --> this : ∑ x ∈ {-1, 0, 1}, ((↑x * ∫ (z : ℝ) in -π..π, sin (↑x * z) * F z) ^ 2 + (-↑x * ∫ (z : ℝ) in -π..π, cos (↑x * z) * F z) ^ 2 - m * ((∫ (z : ℝ) in -π..π, cos (↑x * z) * F z) ^ 2 + (∫ (z : ℝ) in -π..π, sin (↑x * z) * F z) ^ 2)) ≤ …
  simp [-sum_sub_distrib] at this
  --> this : (∫ (x : ℝ) in -π..π, sin x * F x) ^ 2 + (∫ (z : ℝ) in -π..π, cos z * F z) ^ 2 - m * ((∫ (z : ℝ) in -π..π, cos z * F z) ^ 2 + (∫ (x : ℝ) in -π..π, sin x * F x) ^ 2) + (-(m * (∫ (z : ℝ) in -π..π, F z) ^ 2) + ((∫ (z : ℝ) in -π..π, sin z * F z) ^ 2 + (∫ (z : ℝ) in -π..π, cos z * F z) ^ 2 - m * ((∫ (z : ℝ) in -π..π, cos z * F z) ^ 2 + (∫ (z : ℝ) in -π..π, sin z * F z) ^ 2))) ≤ …
  refine le_of_mul_le_mul_left (a := 2 * π) ?_ (by positivity)
  --> ⊢ 2 * π * (… - …) ≤ 2 * π * ∫ (z : ℝ) in -π..π, F' z ^ 2
  have k : 2 * π * (m * (∫ z in -π..π, F z ^ 2) - m / (2 * π) * (∫ z in -π..π, F z) ^ 2 -
      (m - 1) / π * ((∫ z in -π..π, cos z * F z) ^ 2 + (∫ z in -π..π, sin z * F z) ^ 2)) = 2 * π * m * (∫ z in -π..π, F z ^ 2) - m * (∫ z in -π..π, F z) ^ 2 -
      2 * (m - 1) * ((∫ z in -π..π, cos z * F z) ^ 2 + (∫ z in -π..π, sin z * F z) ^ 2) := by field_simp
  linarith

end Q
end
open MeasureTheory
noncomputable section
namespace Q
open Function Finset Real

def v3 (a b c : ℝ) : Space := a • e3 0 + b • e3 1 + c • e3 2
@[simp] lemma v3_0 (a b c) : v3 a b c 0 = a := by simp [v3, e3]
@[simp] lemma v3_1 (a b c) : v3 a b c 1 = b := by simp [v3, e3]
@[simp] lemma v3_2 (a b c) : v3 a b c 2 = c := by simp [v3, e3]
lemma ext3 {a b : Space} (h0 : a 0 = b 0) (h1 : a 1 = b 1) (h2 : a 2 = b 2) : a = b := by
  ext i; fin_cases i <;> assumption
lemma v3_deriv {a b c : ℝ → ℝ} {a' b' c' x : ℝ} (ha : HasDerivAt a a' x) (hb : HasDerivAt b b' x) (hc : HasDerivAt c c' x) :
    HasDerivAt (fun x => v3 (a x) (b x) (c x)) (v3 a' b' c') x :=
  ((ha.smul_const _).add (hb.smul_const _)).add (hc.smul_const _)
def cyl (r h z : ℝ) : Space := v3 (r * cos z) (r * sin z) h
def prol (x y z : ℝ) : Space := cyl (3 / 4 * (sinh x * sin y)) (41 / 200 + 3 / 4 * (cosh x * cos y)) z
def prolA (x y z : ℝ) : Space := cyl (3 / 4 * (cosh x * sin y)) (3 / 4 * (sinh x * cos y)) z
def prolB (x y z : ℝ) : Space := cyl (3 / 4 * (sinh x * cos y)) (3 / 4 * (cosh x * -sin y)) z
def prolC (x y z : ℝ) : Space := v3 (3 / 4 * (sinh x * sin y) * -sin z) (3 / 4 * (sinh x * sin y) * cos z) 0
lemma prol_a (x y z) : HasDerivAt (prol · y z) (prolA x y z) x :=
  have a := ((hasDerivAt_sinh x).mul_const (sin y)).const_mul (3 / 4)
  v3_deriv (a.mul_const _) (a.mul_const _) ((((hasDerivAt_cosh x).mul_const _).const_mul _).const_add _)
lemma prol_b (x y z) : HasDerivAt (prol x · z) (prolB x y z) y :=
  have a := ((hasDerivAt_sin y).const_mul (sinh x)).const_mul (3 / 4)
  v3_deriv (a.mul_const _) (a.mul_const _) ((((hasDerivAt_cos y).const_mul _).const_mul _).const_add _)
lemma prol_c (x y z) : HasDerivAt (prol x y) (prolC x y z) z :=
  v3_deriv ((hasDerivAt_cos z).const_mul _) ((hasDerivAt_sin z).const_mul _) (hasDerivAt_const _ _)

lemma dist_sq (w : Space) (n) : ‖w - pn n‖ ^ 2 = w 0 ^ 2 + w 1 ^ 2 + (w 2 - zn n) ^ 2 := by
  simp [EuclideanSpace.real_norm_sq_eq, Fin.sum_univ_three, pn, ez]
lemma dist_cyl (r h z n) : ‖cyl r h z - pn n‖ ^ 2 = r ^ 2 + (h - zn n) ^ 2 := by
  simp only [dist_sq, cyl, v3_0, v3_1, v3_2, mul_pow, sin_sq]; /-> ⊢ r ^ 2 * cos z ^ 2 + r ^ 2 * (1 - cos z ^ 2) + (h - zn n) ^ 2 = r ^ 2 + (h - zn n) ^ 2 -/ ring
lemma prol_r0 (x y z) : ‖prol x y z - pn 0‖ = 3 / 4 * (cosh x + cos y) := by
  rw [← sq_eq_sq₀ (norm_nonneg _) (by linarith [one_le_cosh x, neg_one_le_cos y]), prol, dist_cyl]
  --> ⊢ (3 / 4 * (sinh x * sin y)) ^ 2 + (41 / 200 + 3 / 4 * (cosh x * cos y) - zn 0) ^ 2 = (3 / 4 * (cosh x + cos y)) ^ 2
  simp only [zn, if_true, mul_pow, sin_sq, sinh_sq]; /-> ⊢ (3 / 4) ^ 2 * ((cosh x ^ 2 - 1) * (1 - cos y ^ 2)) + (41 / 200 + 3 / 4 * (cosh x * cos y) - -0.545) ^ 2 = (3 / 4) ^ 2 * (cosh x + cos y) ^ 2 -/ ring
lemma prol_r1 (x y z) : ‖prol x y z - pn 1‖ = 3 / 4 * (cosh x - cos y) := by
  rw [← sq_eq_sq₀ (norm_nonneg _) (by linarith [one_le_cosh x, cos_le_one y]), prol, dist_cyl]
  --> ⊢ (3 / 4 * (sinh x * sin y)) ^ 2 + (41 / 200 + 3 / 4 * (cosh x * cos y) - zn 1) ^ 2 = (3 / 4 * (cosh x - cos y)) ^ 2
  simp only [zn, one_ne_zero, if_false, mul_pow, sin_sq, sinh_sq]; /-> ⊢ (3 / 4) ^ 2 * ((cosh x ^ 2 - 1) * (1 - cos y ^ 2)) + (41 / 200 + 3 / 4 * (cosh x * cos y) - 0.955) ^ 2 = (3 / 4) ^ 2 * (cosh x - cos y) ^ 2 -/ ring

def jac (x y : ℝ) : ℝ := 27 / 64 * (sinh x * sin y) * (sinh x ^ 2 + sin y ^ 2)
def pbox : Set (ℝ × ℝ × ℝ) := Set.Ioi 0 ×ˢ (Set.Ioo 0 π ×ˢ Set.Ioo (-π) π)

lemma prol_surj (w : Space) (hw : w 1 ≠ 0) : ∃ p ∈ pbox, prol p.1 p.2.1 p.2.2 = w := by
  have src : (w 0, w 1) ∈ polarCoord.source := .inr hw
  obtain ⟨r, z, hr, hz, e⟩ : ∃ r z, 0 < r ∧ z ∈ Set.Ioo (-π) π ∧ w = cyl r (w 2) z := by
    have t := polarCoord.map_source src
    --> t : ↑polarCoord (w.ofLp 0, w.ofLp 1) ∈ polarCoord.target
    have e := polarCoord.left_inv src
    --> e : ↑polarCoord.symm (↑polarCoord (w.ofLp 0, w.ofLp 1)) = (w.ofLp 0, w.ofLp 1)
    exact ⟨_, _, t.1, t.2, ext3 (by rw [cyl, v3_0]; exact (congrArg Prod.fst e).symm) (by rw [cyl, v3_1]; exact (congrArg Prod.snd e).symm) (by simp [cyl])⟩
  generalize w 2 = h at e
  --> h : ℝ;  e : w = cyl r h z
  subst e
  --> hw : (cyl r h z).ofLp 1 ≠ 0;  src : ((cyl r h z).ofLp 0, (cyl r h z).ofLp 1) ∈ polarCoord.source
  --> ⊢ ∃ p ∈ pbox, prol p.1 p.2.1 p.2.2 = cyl r h z
  have ha := dist_cyl r h z 0
  --> ha : ‖cyl r h z - pn 0‖ ^ 2 = r ^ 2 + (h - zn 0) ^ 2
  have hb := dist_cyl r h z 1
  --> hb : ‖cyl r h z - pn 1‖ ^ 2 = r ^ 2 + (h - zn 1) ^ 2
  have a0 := norm_nonneg (cyl r h z - pn 0)
  --> a0 : 0 ≤ ‖cyl r h z - pn 0‖
  have b0 := norm_nonneg (cyl r h z - pn 1)
  --> b0 : 0 ≤ ‖cyl r h z - pn 1‖
  generalize ‖cyl r h z - pn 0‖ = a at ha a0
  --> a : ℝ;  ha : a ^ 2 = r ^ 2 + (h - zn 0) ^ 2;  a0 : 0 ≤ a
  generalize ‖cyl r h z - pn 1‖ = b at hb b0
  --> b : ℝ;  hb : b ^ 2 = r ^ 2 + (h - zn 1) ^ 2;  b0 : 0 ≤ b
  have a1 := abs_lt_of_sq_lt_sq' (a := h - zn 0) (by nlinarith) a0
  --> a1 : -a < h - zn 0 ∧ h - zn 0 < a
  have b1 := abs_lt_of_sq_lt_sq' (a := h - zn 1) (by nlinarith) b0
  --> b1 : -b < h - zn 1 ∧ h - zn 1 < b
  norm_num [zn] at ha hb a1 b1
  --> ha : a ^ 2 = r ^ 2 + (h + 109 / 200) ^ 2;  hb : b ^ 2 = r ^ 2 + (h - 191 / 200) ^ 2
  --> a1 : -a < h + 109 / 200 ∧ h + 109 / 200 < a;  b1 : 191 / 200 < b + h ∧ h - 191 / 200 < b
  have x1 : 1 < (a + b) * (2 / 3) := by linarith
  have hh : h = 41 / 200 + (a ^ 2 - b ^ 2) / 3 := by linarith
  have k : 9 / 16 * ((((a + b) * (2 / 3)) ^ 2 - 1) * (1 - ((a - b) * (2 / 3)) ^ 2)) = r ^ 2 := by rw [hh] at ha; /-> ha : a ^ 2 = r ^ 2 + (41 / 200 + (a ^ 2 - b ^ 2) / 3 + 109 / 200) ^ 2 -/ linarith
  have p1 : 0 < ((a + b) * (2 / 3)) ^ 2 - 1 := by nlinarith
  have p2 : 0 < 1 - ((a - b) * (2 / 3)) ^ 2 := pos_of_mul_pos_right (by linarith [pow_pos hr 2]) p1.le
  have y1 := abs_lt_of_sq_lt_sq' (a := (a - b) * (2 / 3)) (by linarith) zero_le_one
  --> y1 : -1 < (a - b) * (2 / 3) ∧ (a - b) * (2 / 3) < 1
  refine ⟨(arcosh _, arccos _, z), ⟨arcosh_pos x1, ⟨arccos_pos.2 y1.2, arccos_lt_pi.2 y1.1⟩, hz⟩, ?_⟩
  --> ⊢ prol (arcosh ((a + b) * (2 / 3)), arccos ((a - b) * (2 / 3)), z).1 (arcosh ((a + b) * (2 / 3)), arccos ((a - b) * (2 / 3)), z).2.1 (arcosh ((a + b) * (2 / 3)), arccos ((a - b) * (2 / 3)), z).2.2 = cyl r h z
  simp only [prol, cosh_arcosh x1.le, sinh_arcosh x1.le, sin_arccos, cos_arccos y1.1.le y1.2.le]
  --> ⊢ cyl (3 / 4 * (√(((a + b) * (2 / 3)) ^ 2 - 1) * √(1 - ((a - b) * (2 / 3)) ^ 2))) (41 / 200 + 3 / 4 * ((a + b) * (2 / 3) * ((a - b) * (2 / 3)))) z = cyl r h z
  congr 1
  --> ⊢ 3 / 4 * (√(((a + b) * (2 / 3)) ^ 2 - 1) * √(1 - ((a - b) * (2 / 3)) ^ 2)) = r
  · rw [← sq_eq_sq₀ (by positivity) hr.le, mul_pow, mul_pow, sq_sqrt p1.le, sq_sqrt p2.le]; /-> ⊢ (3 / 4) ^ 2 * ((((a + b) * (2 / 3)) ^ 2 - 1) * (1 - ((a - b) * (2 / 3)) ^ 2)) = r ^ 2 -/ linarith
  --> ⊢ 41 / 200 + 3 / 4 * ((a + b) * (2 / 3) * ((a - b) * (2 / 3))) = h
  · linarith

def tri : Space ≃ᵐ ℝ × ℝ × ℝ := (MeasurableEquiv.toLp 2 (Fin 3 → ℝ)).symm.trans
  ((MeasurableEquiv.piFinSuccAbove (fun _ => ℝ) 0).trans (.prodCongr (.refl _) .finTwoArrow))
lemma tri_mp : MeasurePreserving tri :=
  (((MeasurePreserving.id volume).prod (volume_preserving_finTwoArrow ℝ)).comp (volume_preserving_piFinSuccAbove (fun _ : Fin 3 => ℝ) 0)).comp
    (PiLp.volume_preserving_ofLp (Fin 3))
lemma tri_apply (w : Space) : tri w = (w 0, w 1, w 2) := rfl

lemma prol_integral {Ψ : Space → ℝ} (i : Integrable Ψ) :
    IntegrableOn (fun p : ℝ × ℝ × ℝ => jac p.1 p.2.1 * Ψ (prol p.1 p.2.1 p.2.2)) pbox ∧
    ∫ p in pbox, jac p.1 p.2.1 * Ψ (prol p.1 p.2.1 p.2.2) = ∫ w, Ψ w := by
  set Φ : Space → Space := fun w => prol (w 0) (w 1) (w 2)
  have mb : MeasurableSet pbox := measurableSet_Ioi.prod (measurableSet_Ioo.prod measurableSet_Ioo)
  have ms := tri.measurable mb
  --> ms : MeasurableSet (⇑tri ⁻¹' pbox)
  have df : Differentiable ℝ Φ := by simp only [Φ, prol, cyl, v3]; /-> ⊢ Differentiable ℝ fun w => (3 / 4 * (sinh (w.ofLp 0) * sin (w.ofLp 1)) * cos (w.ofLp 2)) • e3 0 + (3 / 4 * (sinh (w.ofLp 0) * sin (w.ofLp 1)) * sin (w.ofLp 2)) • e3 1 + (41 / 200 + 3 / 4 * (cosh (w.ofLp 0) * cos (w.ofLp 1))) • e3 2 -/ fun_prop
  have det (w) (hw : w ∈ tri ⁻¹' pbox) : |(fderiv ℝ Φ w).det| • Ψ (Φ w) = jac (tri w).1 (tri w).2.1 * Ψ (prol (tri w).1 (tri w).2.1 (tri w).2.2) := by
    have ew : w = v3 (w 0) (w 1) (w 2) := ext3 (by simp) (by simp) (by simp)
    have d0 := (df w).hasFDerivAt.comp_hasDerivAt_of_eq _ (v3_deriv (hasDerivAt_id' (w 0)) (hasDerivAt_const _ (w 1)) (hasDerivAt_const _ (w 2))) ew
    --> d0 : HasDerivAt (Φ ∘ fun x => v3 x (w.ofLp 1) (w.ofLp 2)) ((fderiv ℝ Φ w) (v3 1 0 0)) (w.ofLp 0)
    have d1 := (df w).hasFDerivAt.comp_hasDerivAt_of_eq _ (v3_deriv (hasDerivAt_const _ (w 0)) (hasDerivAt_id' (w 1)) (hasDerivAt_const _ (w 2))) ew
    --> d1 : HasDerivAt (Φ ∘ fun x => v3 (w.ofLp 0) x (w.ofLp 2)) ((fderiv ℝ Φ w) (v3 0 1 0)) (w.ofLp 1)
    have d2 := (df w).hasFDerivAt.comp_hasDerivAt_of_eq _ (v3_deriv (hasDerivAt_const _ (w 0)) (hasDerivAt_const _ (w 1)) (hasDerivAt_id' (w 2))) ew
    --> d2 : HasDerivAt (Φ ∘ fun x => v3 (w.ofLp 0) (w.ofLp 1) x) ((fderiv ℝ Φ w) (v3 0 0 1)) (w.ofLp 2)
    have k (a b c) : Φ (v3 a b c) = prol a b c := by simp [Φ]
    simp only [comp_def, k] at d0 d1 d2
    --> d0 : HasDerivAt (fun x => prol x (w.ofLp 1) (w.ofLp 2)) ((fderiv ℝ Φ w) (v3 1 0 0)) (w.ofLp 0)
    --> d1 : HasDerivAt (fun x => prol (w.ofLp 0) x (w.ofLp 2)) ((fderiv ℝ Φ w) (v3 0 1 0)) (w.ofLp 1)
    --> d2 : HasDerivAt (fun x => prol (w.ofLp 0) (w.ofLp 1) x) ((fderiv ℝ Φ w) (v3 0 0 1)) (w.ofLp 2)
    have d0 := d0.unique (prol_a _ _ _)
    --> d0 : (fderiv ℝ Φ w) (v3 1 0 0) = prolA (w.ofLp 0) (w.ofLp 1) (w.ofLp 2)
    have d1 := d1.unique (prol_b _ _ _)
    --> d1 : (fderiv ℝ Φ w) (v3 0 1 0) = prolB (w.ofLp 0) (w.ofLp 1) (w.ofLp 2)
    have d2 := d2.unique (prol_c _ _ _)
    --> d2 : (fderiv ℝ Φ w) (v3 0 0 1) = prolC (w.ofLp 0) (w.ofLp 1) (w.ofLp 2)
    simp only [v3, one_smul, zero_smul, add_zero, zero_add, e3] at d0 d1 d2
    --> d0 : (fderiv ℝ Φ w) (EuclideanSpace.single 0 1) = prolA (w.ofLp 0) (w.ofLp 1) (w.ofLp 2)
    --> d1 : (fderiv ℝ Φ w) (EuclideanSpace.single 1 1) = prolB (w.ofLp 0) (w.ofLp 1) (w.ofLp 2)
    --> d2 : (fderiv ℝ Φ w) (EuclideanSpace.single 2 1) = prolC (w.ofLp 0) (w.ofLp 1) (w.ofLp 2)
    have : (fderiv ℝ Φ w).det = jac (w 0) (w 1) := by
      rw [ContinuousLinearMap.det, ← LinearMap.det_toMatrix (EuclideanSpace.basisFun (Fin 3) ℝ).toBasis, Matrix.det_fin_three]
      simp only [LinearMap.toMatrix_apply, OrthonormalBasis.coe_toBasis, EuclideanSpace.basisFun_apply, ContinuousLinearMap.coe_coe, d0, d1, d2,
        OrthonormalBasis.coe_toBasis_repr_apply, EuclideanSpace.basisFun_repr, prolA, prolB, prolC, cyl, v3_0, v3_1, v3_2, jac]
      ring_nf; simp only [cos_sq', cosh_sq]; ring
    have a : 0 < sinh (w 0) := sinh_pos_iff.2 hw.1
    have b : 0 < sin (w 1) := sin_pos_of_mem_Ioo hw.2.1
    rw [this, abs_of_pos (by unfold jac; positivity)]; /-> ⊢ jac (w.ofLp 0) (w.ofLp 1) • Ψ (Φ w) = jac (tri w).1 (tri w).2.1 * Ψ (prol (tri w).1 (tri w).2.1 (tri w).2.2) -/ rfl
  have inj : Set.InjOn Φ (tri ⁻¹' pbox) := by
    intro u hu w hw (e : prol _ _ _ = prol _ _ _)
    --> u : Space;  hu : u ∈ ⇑tri ⁻¹' pbox;  w : Space;  hw : w ∈ ⇑tri ⁻¹' pbox
    --> e : prol (u.ofLp 0) (u.ofLp 1) (u.ofLp 2) = prol (w.ofLp 0) (w.ofLp 1) (w.ofLp 2)  ⊢ u = w
    simp only [Set.mem_preimage, tri_apply] at hu hw
    --> hu : (u.ofLp 0, u.ofLp 1, u.ofLp 2) ∈ pbox;  hw : (w.ofLp 0, w.ofLp 1, w.ofLp 2) ∈ pbox
    have a := congrArg (‖· - pn 0‖) e
    --> a : ‖prol (u.ofLp 0) (u.ofLp 1) (u.ofLp 2) - pn 0‖ = ‖prol (w.ofLp 0) (w.ofLp 1) (w.ofLp 2) - pn 0‖
    have b := congrArg (‖· - pn 1‖) e
    --> b : ‖prol (u.ofLp 0) (u.ofLp 1) (u.ofLp 2) - pn 1‖ = ‖prol (w.ofLp 0) (w.ofLp 1) (w.ofLp 2) - pn 1‖
    simp only [prol_r0, prol_r1] at a b
    --> a : 3 / 4 * (cosh (u.ofLp 0) + cos (u.ofLp 1)) = 3 / 4 * (cosh (w.ofLp 0) + cos (w.ofLp 1))
    --> b : 3 / 4 * (cosh (u.ofLp 0) - cos (u.ofLp 1)) = 3 / 4 * (cosh (w.ofLp 0) - cos (w.ofLp 1))
    have e0 : u 0 = w 0 := cosh_strictMonoOn.injOn (Set.Ioi_subset_Ici_self hu.1) (Set.Ioi_subset_Ici_self hw.1) (by linarith)
    have e1 : u 1 = w 1 := injOn_cos (Set.Ioo_subset_Icc_self hu.2.1) (Set.Ioo_subset_Icc_self hw.2.1) (by linarith)
    have a : 0 < sinh (w 0) := sinh_pos_iff.2 hw.1
    have b : 0 < sin (w 1) := sin_pos_of_mem_Ioo hw.2.1
    have r : 0 < 3 / 4 * (sinh (w 0) * sin (w 1)) := by positivity
    have e := congrArg (fun v : Space => (v 0, v 1)) e
    --> e : ((prol (u.ofLp 0) (u.ofLp 1) (u.ofLp 2)).ofLp 0, (prol (u.ofLp 0) (u.ofLp 1) (u.ofLp 2)).ofLp 1) = ((prol (w.ofLp 0) (w.ofLp 1) (w.ofLp 2)).ofLp 0, (prol (w.ofLp 0) (w.ofLp 1) (w.ofLp 2)).ofLp 1)
    simp only [prol, cyl, v3_0, v3_1, e0, e1] at e
    --> e : (3 / 4 * (sinh (w.ofLp 0) * sin (w.ofLp 1)) * cos (u.ofLp 2), 3 / 4 * (sinh (w.ofLp 0) * sin (w.ofLp 1)) * sin (u.ofLp 2)) = (3 / 4 * (sinh (w.ofLp 0) * sin (w.ofLp 1)) * cos (w.ofLp 2), 3 / 4 * (sinh (w.ofLp 0) * sin (w.ofLp 1)) * sin (w.ofLp 2))
    exact ext3 e0 e1 (congrArg Prod.snd (polarCoord.symm.injOn (x₁ := (_, u 2)) ⟨r, hu.2.2⟩ (x₂ := (_, w 2)) ⟨r, hw.2.2⟩ e))
  have hd (w) (_ : w ∈ tri ⁻¹' pbox) := (df w).hasFDerivAt.hasFDerivWithinAt (s := tri ⁻¹' pbox)
  --> hd : ∀ w ∈ ⇑tri ⁻¹' pbox, HasFDerivWithinAt Φ (fderiv ℝ Φ w) (⇑tri ⁻¹' pbox) w
  constructor
  --> ⊢ IntegrableOn (fun p => jac p.1 p.2.1 * Ψ (prol p.1 p.2.1 p.2.2)) pbox volume
  · rw [← tri_mp.integrableOn_comp_preimage tri.measurableEmbedding]
    --> ⊢ IntegrableOn ((fun p => jac p.1 p.2.1 * Ψ (prol p.1 p.2.1 p.2.2)) ∘ ⇑tri) (⇑tri ⁻¹' pbox) volume
    exact ((integrableOn_image_iff_integrableOn_abs_det_fderiv_smul volume ms hd inj Ψ).1 i.integrableOn).congr_fun det ms
  --> ⊢ ∫ (p : ℝ × ℝ × ℝ) in pbox, jac p.1 p.2.1 * Ψ (prol p.1 p.2.1 p.2.2) = ∫ (w : Space), Ψ w
  · rw [← tri_mp.setIntegral_preimage_emb tri.measurableEmbedding, ← setIntegral_congr_fun ms det,
      ← integral_image_eq_integral_abs_det_fderiv_smul volume ms hd inj]
    --> ⊢ ∫ (x : Space) in Φ '' ⇑tri ⁻¹' pbox, Ψ x = ∫ (w : Space), Ψ w
    apply setIntegral_eq_integral_of_ae_compl_eq_zero
    --> ⊢ ∀ᵐ (x : Space), x ∉ Φ '' ⇑tri ⁻¹' pbox → Ψ x = 0
    have := Measure.addHaar_submodule (volume : Measure Space) (LinearMap.ker (EuclideanSpace.projₗ (𝕜 := ℝ) (1 : Fin 3))) fun h => by
      --> h : (EuclideanSpace.projₗ 1).ker = ⊤  ⊢ False
      simpa using Submodule.eq_top_iff'.1 h (v3 0 1 0)
    --> this : volume ↑(EuclideanSpace.projₗ 1).ker = 0
    filter_upwards [measure_eq_zero_iff_ae_notMem.1 this] with w hw n
    --> w : Space;  hw : w ∉ ↑(EuclideanSpace.projₗ 1).ker;  n : w ∉ Φ '' ⇑tri ⁻¹' pbox  ⊢ Ψ w = 0
    obtain ⟨p, hp, e⟩ := prol_surj w hw
    --> p : ℝ × ℝ × ℝ;  hp : p ∈ pbox;  e : prol p.1 p.2.1 p.2.2 = w
    obtain ⟨u, rfl⟩ := tri.surjective p
    --> u : Space;  hp : tri u ∈ pbox;  e : prol (tri u).1 (tri u).2.1 (tri u).2.2 = w
    exact (n ⟨u, hp, e⟩).elim

lemma prol_le {Ψ : Space → ℝ} (i : Integrable Ψ) {h : ℝ → ℝ → ℝ → ℝ} (c : Continuous fun p : ℝ × ℝ × ℝ => h p.1 p.2.1 p.2.2)
    (l : ∀ x y z, cosh x ≤ 16 → 0 < sinh x → 0 < sin y → h x y z ≤ jac x y * Ψ (prol x y z)) (o : ∀ x y z, 16 ≤ cosh x → 0 ≤ Ψ (prol x y z)) :
    ∫ x in 0..xmax, ∫ y in 0..π, ∫ z in -π..π, h x y z ≤ ∫ w, Ψ w := by
  obtain ⟨j, e⟩ := prol_integral i
  --> j : IntegrableOn (fun p => jac p.1 p.2.1 * Ψ (prol p.1 p.2.1 p.2.2)) pbox volume
  --> e : ∫ (p : ℝ × ℝ × ℝ) in pbox, jac p.1 p.2.1 * Ψ (prol p.1 p.2.1 p.2.2) = ∫ (w : Space), Ψ w
  have mb : MeasurableSet pbox := measurableSet_Ioi.prod (measurableSet_Ioo.prod measurableSet_Ioo)
  have sub : Set.Ioo 0 xmax ×ˢ (Set.Ioo 0 π ×ˢ Set.Ioo (-π) π) ⊆ pbox := Set.prod_mono Set.Ioo_subset_Ioi_self subset_rfl
  have s2 := Set.prod_mono (Set.Ioo_subset_Icc_self (a := 0) (b := π)) (Set.Ioo_subset_Icc_self (a := -π) (b := π))
  --> s2 : Set.Ioo 0 π ×ˢ Set.Ioo (-π) π ⊆ Set.Icc 0 π ×ˢ Set.Icc (-π) π
  have ih := (c.continuousOn.integrableOn_compact (μ := volume) (isCompact_Icc.prod (isCompact_Icc.prod isCompact_Icc))).mono_set
    (Set.prod_mono (Set.Ioo_subset_Icc_self (a := 0) (b := xmax)) s2)
  --> ih : IntegrableOn (fun p => h p.1 p.2.1 p.2.2) (Set.Ioo 0 xmax ×ˢ Set.Ioo 0 π ×ˢ Set.Ioo (-π) π) volume
  have ms : MeasurableSet (Set.Ioo 0 xmax ×ˢ (Set.Ioo 0 π ×ˢ Set.Ioo (-π) π)) := measurableSet_Ioo.prod (measurableSet_Ioo.prod measurableSet_Ioo)
  have k1 := setIntegral_mono_on ih (j.mono_set sub) ms fun p hp => l _ _ _
    ((cosh_strictMonoOn.monotoneOn (Set.mem_Ici.2 hp.1.1.le) xmax_nonneg hp.1.2.le).trans_eq (cosh_arcosh (by norm_num))) (sinh_pos_iff.2 hp.1.1) (sin_pos_of_mem_Ioo hp.2.1)
  --> k1 : ∫ (x : ℝ × ℝ × ℝ) in Set.Ioo 0 xmax ×ˢ Set.Ioo 0 π ×ˢ Set.Ioo (-π) π, h x.1 x.2.1 x.2.2 ≤ ∫ (x : ℝ × ℝ × ℝ) in Set.Ioo 0 xmax ×ˢ Set.Ioo 0 π ×ˢ Set.Ioo (-π) π, jac x.1 x.2.1 * Ψ (prol x.1 x.2.1 x.2.2)
  have k2 := setIntegral_nonneg (μ := volume) (f := fun p : ℝ × ℝ × ℝ => jac p.1 p.2.1 * Ψ (prol p.1 p.2.1 p.2.2)) (mb.diff ms) fun p hp => by
    --> p : ℝ × ℝ × ℝ;  hp : p ∈ pbox \ Set.Ioo 0 xmax ×ˢ Set.Ioo 0 π ×ˢ Set.Ioo (-π) π
    --> ⊢ 0 ≤ jac p.1 p.2.1 * Ψ (prol p.1 p.2.1 p.2.2)
    have a : 0 < sinh p.1 := sinh_pos_iff.2 hp.1.1
    have b := sin_pos_of_mem_Ioo hp.1.2.1
    --> b : 0 < sin p.2.1
    refine mul_nonneg (by unfold jac; positivity) (o _ _ _ ?_)
    --> ⊢ 16 ≤ cosh p.1
    rw [← cosh_arcosh (x := 16) (by norm_num)]
    --> ⊢ cosh (arcosh 16) ≤ cosh p.1
    exact cosh_strictMonoOn.monotoneOn xmax_nonneg (Set.Ioi_subset_Ici_self hp.1.1) (not_lt.1 fun k => hp.2 ⟨⟨hp.1.1, k⟩, hp.1.2⟩)
  --> k2 : 0 ≤ ∫ (x : ℝ × ℝ × ℝ) in pbox \ Set.Ioo 0 xmax ×ˢ Set.Ioo 0 π ×ˢ Set.Ioo (-π) π, jac x.1 x.2.1 * Ψ (prol x.1 x.2.1 x.2.2)
  rw [integral_diff ms j sub, e] at k2
  --> k2 : 0 ≤ (∫ (w : Space), Ψ w) - ∫ (x : ℝ × ℝ × ℝ) in …, … ∂volume
  refine le_trans (le_of_eq ?_) (k1.trans (sub_nonneg.1 k2))
  --> ⊢ … = ∫ (x : ℝ × ℝ × ℝ) in Set.Ioo 0 xmax ×ˢ Set.Ioo 0 π ×ˢ Set.Ioo (-π) π, h x.1 x.2.1 x.2.2
  simp only [intervalIntegral.integral_of_le xmax_nonneg, intervalIntegral.integral_of_le pi_pos.le,
    intervalIntegral.integral_of_le (neg_le_self pi_pos.le), integral_Ioc_eq_integral_Ioo]
  --> ⊢ ∫ (x : ℝ) in Set.Ioo 0 xmax, ∫ (y : ℝ) in Set.Ioo 0 π, ∫ (z : ℝ) in Set.Ioo (-π) π, h x y z ∂volume ∂volume ∂volume = …
  refine Eq.trans ?_ (setIntegral_prod _ ih).symm
  --> ⊢ … = ∫ (x : ℝ) in Set.Ioo 0 xmax, ∫ (y : ℝ × ℝ) in Set.Ioo 0 π ×ˢ Set.Ioo (-π) π, h (x, y).1 (x, y).2.1 (x, y).2.2
  congr 1; funext x
  --> x : ℝ
  --> ⊢ ∫ (y : ℝ) in Set.Ioo 0 π, ∫ (z : ℝ) in Set.Ioo (-π) π, h x y z ∂volume ∂volume = ∫ (y : ℝ × ℝ) in Set.Ioo 0 π ×ˢ Set.Ioo (-π) π, h (x, y).1 (x, y).2.1 (x, y).2.2
  exact (setIntegral_prod (fun p : ℝ × ℝ => h x p.1 p.2)
    (((c.comp (Continuous.prodMk_right x)).continuousOn.integrableOn_compact (isCompact_Icc.prod isCompact_Icc)).mono_set s2)).symm

lemma screen_nonneg (r) : 0 ≤ Numerics.screen r := by unfold Numerics.screen; /-> ⊢ 0 ≤ ∑ i ∈ range 12, |Numerics.par1 i 0| * rexp (-(|Numerics.par1 i 1| * r ^ 2)) -/ positivity
lemma screen_anti {r s : ℝ} (h : 0 ≤ r) (l : r ≤ s) : Numerics.screen s ≤ Numerics.screen r := by unfold Numerics.screen; /-> ⊢ ∑ i ∈ range 12, |Numerics.par1 i 0| * rexp (-(|Numerics.par1 i 1| * s ^ 2)) ≤ ∑ i ∈ range 12, |Numerics.par1 i 0| * rexp (-(|Numerics.par1 i 1| * r ^ 2)) -/ gcongr
lemma grid_cell {t : ℝ} (h : 0 ≤ t) {n : ℕ} (l : t * 2000 < n) : ∃ i < n, (i : ℝ) / 2000 ≤ t ∧ t ≤ (i + 1) / 2000 :=
  ⟨⌊t * 2000⌋₊, (Nat.floor_lt (by positivity)).2 l, by linarith [Nat.floor_le (show 0 ≤ t * 2000 by positivity)], by linarith [Nat.lt_floor_add_one (t * 2000)]⟩
lemma screen_sep (H : Numerics.unscreened = 0 ∧ 34000 < Numerics.cells) {p q : ℝ} (p0 : 0 ≤ p) (p1 : p ≤ 15) (q0 : 0 ≤ q) (q1 : q ≤ 2) :
    (2 + p - q) * (1.32 - (p + q) * Numerics.screen (0.75 * (p + q))) ≤ 0.177 / (q + 0.5) ^ 4 := by
  have n : (34000 : ℝ) < Numerics.cells := by exact_mod_cast H.2
  replace H := H.1
  --> H : Numerics.unscreened = 0
  obtain ⟨i, hi, a, b⟩ := grid_cell (add_nonneg p0 q0) (n := Numerics.cells) (by linarith)
  --> i : ℕ;  hi : i < Numerics.cells;  a : ↑i / 2000 ≤ p + q;  b : p + q ≤ (↑i + 1) / 2000
  unfold Numerics.unscreened at H
  --> H : (∑ i ∈ range Numerics.cells, if (2 + (↑i + 1) / 2000) * (1.32 - ↑i / 2000 * Numerics.screen (0.75 * ((↑i + 1) / 2000))) < 0.177 / ((↑i + 1) / 2000 + 0.5) ^ 4 then 0 else 1) = 0
  have k := sum_eq_zero_iff.1 H i (mem_range.2 hi)
  --> k : (if (2 + (↑i + 1) / 2000) * (1.32 - ↑i / 2000 * Numerics.screen (0.75 * ((↑i + 1) / 2000))) < 0.177 / ((↑i + 1) / 2000 + 0.5) ^ 4 then 0 else 1) = 0
  clear H
  split_ifs at k with k1
  --> k1 : (2 + (↑i + 1) / 2000) * (1.32 - ↑i / 2000 * Numerics.screen (0.75 * ((↑i + 1) / 2000))) < 0.177 / ((↑i + 1) / 2000 + 0.5) ^ 4
  --> k : 0 = 0
  rcases le_total (1.32 - (p + q) * Numerics.screen (0.75 * (p + q))) 0 with z | z
  --> z : 1.32 - (p + q) * Numerics.screen (0.75 * (p + q)) ≤ 0
  · exact (mul_nonpos_of_nonneg_of_nonpos (by linarith) z).trans (by positivity)
  --> z : 0 ≤ 1.32 - (p + q) * Numerics.screen (0.75 * (p + q))
  have l := mul_le_mul a (screen_anti (r := 0.75 * (p + q)) (s := 0.75 * ((i + 1) / 2000)) (by positivity) (by linarith)) (screen_nonneg _) (by positivity)
  --> l : ↑i / 2000 * Numerics.screen (0.75 * ((↑i + 1) / 2000)) ≤ (p + q) * Numerics.screen (0.75 * (p + q))
  refine le_trans (mul_le_mul (by linarith) (by linarith) z (by positivity)) (k1.le.trans ?_)
  --> ⊢ 0.177 / ((↑i + 1) / 2000 + 0.5) ^ 4 ≤ 0.177 / (q + 0.5) ^ 4
  exact div_le_div_of_nonneg_left (by norm_num) (by positivity) (pow_le_pow_left₀ (by positivity) (by linarith) 4)

def edens (a u E : ℝ) (f : Space → ℝ) (w : Space) : ℝ :=
  (1 - a) / 2 * ∑ k, fderiv ℝ f w (e3 k) ^ 2 + (-(14 * ‖w - pn 0‖⁻¹ + 8 * ‖w - pn 1‖⁻¹) - E + u * Numerics.screen ‖w - pn 0‖) * f w ^ 2

lemma count_space {c0 c1 n : ℕ} {a u E m0 m1 : ℝ} {g : ℝ → ℝ} (h0 : 0 ≤ m0) (h1 : 0 ≤ m1) (H0 : Numerics.levels c0 a u E m0 ≤ n) (hn : n < 1000)
    (H1 : Numerics.levels c1 a u E m1 = 0) (cg : Continuous g) (ng : ∫ z in -π..π, g z ^ 2 = 1) :
    Cnt (fun f : Space → ℝ => Continuous f) n fun f => ContDiff ℝ 1 f → Integrable (edens a u E f) →
      (∀ r h F', (∀ z, HasDerivAt (fun z => f (cyl r h z)) (F' z) z) → Continuous F' → AngF g m0 m1 (fun z => f (cyl r h z)) F') →
      0 ≤ ∫ w, edens a u E f w := by
  obtain ⟨ha, hE, hu, us⟩ := levels_cond (H0.trans_lt hn)
  --> ha : a < 1;  hE : E < -2;  hu : 0 ≤ u;  us : Numerics.unscreened = 0 ∧ 34000 < Numerics.cells
  obtain ⟨Z, b, z1, cb, z2⟩ := levels3 h0 h1 (H0.trans_lt hn) H1 cg ng
  --> Z : Finset ((_ : ℕ) × ℝ);  b : ℕ → ℝ → ℝ;  z1 : #Z ≤ Numerics.levels c0 a u E m0
  --> cb : ∀ (j : ℕ), Continuous (b j)
  intro v hv
  --> v : Fin (n + 1) → Space → ℝ;  hv : ∀ (i : Fin (n + 1)), (fun f => Continuous f) (v i)
  --> ⊢ ∃ c, c ≠ 0 ∧ (fun f => …) (∑ i, c i • v i)
  obtain ⟨c, c0, hc⟩ := exists_kernel (ι := Fin (n + 1)) Z (by rw [Fintype.card_fin]; /-> ⊢ #Z < n + 1 -/ omega)
    fun p i => ∫ y in 0..π, b p.1 y * ∫ z in -π..π, g z * v i (prol p.2 y z)
  --> H0 : Numerics.levels c0✝ a u E m0 ≤ n;  z1 : #Z ≤ Numerics.levels c0✝ a u E m0;  c : Fin (n + 1) → ℝ
  --> c0 : c ≠ 0
  --> hc : ∀ k ∈ Z, ∑ i, c i * ∫ (y : ℝ) in 0..π, b k.fst y * ∫ (z : ℝ) in -π..π, g z * v i (prol k.snd y z) = 0
  refine ⟨c, c0, ?_⟩
  --> ⊢ (fun f => ContDiff ℝ 1 f → Integrable (edens a u E f) volume → (∀ (r h : ℝ) (F' : ℝ → ℝ), (∀ (z : ℝ), HasDerivAt (fun z => f (cyl r h z)) (F' z) z) → Continuous F' → AngF g m0 m1 (fun z => f (cyl r h z)) F') → 0 ≤ ∫ (w : Space), edens a u E f w) (∑ i, c i • v i)
  have hZ (p) (hp : p ∈ Z) : ∫ y in 0..π, b p.1 y * ∫ z in -π..π, g z * (∑ i, c i • v i) (prol p.2 y z) = 0 := by
    have k (i) : Continuous fun q : ℝ × ℝ => g q.2 * v i (prol p.2 q.1 q.2) := by have := hv i; unfold prol cyl v3; /-> this : (fun f => Continuous f) (v i)  ⊢ Continuous fun q => g q.2 * v i ((3 / 4 * (sinh p.snd * sin q.1) * cos q.2) • e3 0 + (3 / 4 * (sinh p.snd * sin q.1) * sin q.2) • e3 1 + (41 / 200 + 3 / 4 * (cosh p.snd * cos q.1)) • e3 2) -/ fun_prop
    have k1 (y) : ∫ z in -π..π, g z * (∑ i, c i • v i) (prol p.2 y z) = ∑ i, c i * ∫ z in -π..π, g z * v i (prol p.2 y z) := by
      simp only [Finset.sum_apply, Pi.smul_apply, smul_eq_mul, mul_sum, mul_left_comm (g _), ← intervalIntegral.integral_const_mul]
      --> ⊢ ∫ (z : ℝ) in -π..π, ∑ x, c x * (g z * v x (prol p.snd y z)) = ∑ x, ∫ (x_1 : ℝ) in -π..π, c x * (g x_1 * v x (prol p.snd y x_1))
      exact intervalIntegral.integral_finset_sum fun i _ => (((k i).comp (Continuous.prodMk_right y)).intervalIntegrable _ _).const_mul _
    simp only [k1, mul_sum, mul_left_comm (b _ _)]
    --> ⊢ ∫ (y : ℝ) in 0..π, ∑ x, c x * (b p.fst y * ∫ (z : ℝ) in -π..π, g z * v x (prol p.snd y z)) = 0
    rw [intervalIntegral.integral_finset_sum]
    --> ⊢ ∑ i, ∫ (x : ℝ) in 0..π, c i * (b p.fst x * ∫ (z : ℝ) in -π..π, g z * v i (prol p.snd x z)) = 0
    · simpa only [intervalIntegral.integral_const_mul] using hc p hp
    --> ⊢ ∀ i ∈ univ, IntervalIntegrable (fun y => c i * (b p.fst y * ∫ (z : ℝ) in -π..π, g z * v i (prol p.snd y z))) volume 0 π
    · exact fun i _ => (((cb _).mul (icont (f := fun y z => g z * v i (prol p.2 y z)) (k i))).intervalIntegrable _ _).const_mul _
  generalize ∑ i, c i • v i = f at hZ
  --> f : Space → ℝ
  --> hZ : ∀ p ∈ Z, ∫ (y : ℝ) in 0..π, b p.fst y * ∫ (z : ℝ) in -π..π, g z * f (prol p.snd y z) = 0
  --> ⊢ (fun f => ContDiff ℝ 1 f → Integrable (edens a u E f) volume → (∀ (r h : ℝ) (F' : ℝ → ℝ), (∀ (z : ℝ), HasDerivAt (fun z => f (cyl r h z)) (F' z) z) → Continuous F' → AngF g m0 m1 (fun z => f (cyl r h z)) F') → 0 ≤ ∫ (w : Space), edens a u E f w) f
  intro cf i ang
  --> cf : ContDiff ℝ 1 f;  i : Integrable (edens a u E f) volume
  --> ang : ∀ (r h : ℝ) (F' : ℝ → ℝ), (∀ (z : ℝ), HasDerivAt (fun z => f (cyl r h z)) (F' z) z) → Continuous F' → AngF g m0 m1 (fun z => f (cyl r h z)) F'
  --> ⊢ 0 ≤ ∫ (w : Space), edens a u E f w
  have df (w) := (cf.differentiable one_ne_zero w).hasFDerivAt
  --> df : ∀ (w : Space), HasFDerivAt f (fderiv ℝ f w) w
  have k0 := cf.continuous
  --> k0 : Continuous f
  have k1 := cf.continuous_fderiv one_ne_zero
  --> k1 : Continuous (fderiv ℝ f)
  have q0 : Continuous fun p : ℝ × ℝ × ℝ => prol p.1 p.2.1 p.2.2 := by unfold prol cyl v3; /-> ⊢ Continuous fun p => (3 / 4 * (sinh p.1 * sin p.2.1) * cos p.2.2) • e3 0 + (3 / 4 * (sinh p.1 * sin p.2.1) * sin p.2.2) • e3 1 + (41 / 200 + 3 / 4 * (cosh p.1 * cos p.2.1)) • e3 2 -/ fun_prop
  have qa : Continuous fun p : ℝ × ℝ × ℝ => prolA p.1 p.2.1 p.2.2 := by unfold prolA cyl v3; /-> ⊢ Continuous fun p => (3 / 4 * (cosh p.1 * sin p.2.1) * cos p.2.2) • e3 0 + (3 / 4 * (cosh p.1 * sin p.2.1) * sin p.2.2) • e3 1 + (3 / 4 * (sinh p.1 * cos p.2.1)) • e3 2 -/ fun_prop
  have qb : Continuous fun p : ℝ × ℝ × ℝ => prolB p.1 p.2.1 p.2.2 := by unfold prolB cyl v3; /-> ⊢ Continuous fun p => (3 / 4 * (sinh p.1 * cos p.2.1) * cos p.2.2) • e3 0 + (3 / 4 * (sinh p.1 * cos p.2.1) * sin p.2.2) • e3 1 + (3 / 4 * (cosh p.1 * -sin p.2.1)) • e3 2 -/ fun_prop
  have qc : Continuous fun p : ℝ × ℝ × ℝ => prolC p.1 p.2.1 p.2.2 := by unfold prolC v3; /-> ⊢ Continuous fun p => (3 / 4 * (sinh p.1 * sin p.2.1) * -sin p.2.2) • e3 0 + (3 / 4 * (sinh p.1 * sin p.2.1) * cos p.2.2) • e3 1 + 0 • e3 2 -/ fun_prop
  have r0 := k0.comp q0
  --> r0 : Continuous (f ∘ fun p => prol p.1 p.2.1 p.2.2)
  have ra := (k1.comp q0).clm_apply qa
  --> ra : Continuous fun x => ((fderiv ℝ f ∘ fun p => prol p.1 p.2.1 p.2.2) x) (prolA x.1 x.2.1 x.2.2)
  have rb := (k1.comp q0).clm_apply qb
  --> rb : Continuous fun x => ((fderiv ℝ f ∘ fun p => prol p.1 p.2.1 p.2.2) x) (prolB x.1 x.2.1 x.2.2)
  have rc := (k1.comp q0).clm_apply qc
  --> rc : Continuous fun x => ((fderiv ℝ f ∘ fun p => prol p.1 p.2.1 p.2.2) x) (prolC x.1 x.2.1 x.2.2)
  have pos := z2 (fun x y z => f (prol x y z)) (fun x y z => fderiv ℝ f (prol x y z) (prolA x y z))
    (fun x y z => fderiv ℝ f (prol x y z) (prolB x y z)) (fun x y z => fderiv ℝ f (prol x y z) (prolC x y z)) r0 ra rb rc
    (fun x y z => (df _).comp_hasDerivAt x (prol_a x y z)) (fun x y z => (df _).comp_hasDerivAt y (prol_b x y z))
    (fun x y => ang _ _ _ (fun z => (df _).comp_hasDerivAt z (prol_c x y z)) (by unfold prol prolC cyl v3; fun_prop)) hZ
  --> pos : 0 ≤ ∫ (x : ℝ) in 0..xmax, ∫ (y : ℝ) in 0..π, ∫ (z : ℝ) in -π..π, dens a u E 0 x y (f (prol x y z) ^ 2) ((fderiv ℝ f (prol x y z)) (prolA x y z) ^ 2) ((fderiv ℝ f (prol x y z)) (prolB x y z) ^ 2 + reg x y * (fderiv ℝ f (prol x y z)) (prolC x y z) ^ 2)
  have a1 := sub_pos.2 ha
  --> a1 : 0 < 1 - a
  have pos := mul_nonneg (show 0 ≤ 3 / 8 * (1 - a) by positivity) pos
  --> pos : 0 ≤ 3 / 8 * (1 - a) * …
  simp only [← intervalIntegral.integral_const_mul] at pos
  --> pos : 0 ≤ ∫ (x : ℝ) in 0..xmax, ∫ (x_1 : ℝ) in 0..π, ∫ (x_2 : ℝ) in -π..π, 3 / 8 * (1 - a) * dens a u E 0 x x_1 (f (prol x x_1 x_2) ^ 2) ((fderiv ℝ f (prol x x_1 x_2)) (prolA x x_1 x_2) ^ 2) ((fderiv ℝ f (prol x x_1 x_2)) (prolB x x_1 x_2) ^ 2 + reg x x_1 * (fderiv ℝ f (prol x x_1 x_2)) (prolC x x_1 x_2) ^ 2)
  refine pos.trans (prol_le i ?_ (fun x y z x16 sx sy => ?_) fun x y z hx => ?_)
  --> ⊢ Continuous fun p => 3 / 8 * (1 - a) * dens a u E 0 p.1 p.2.1 (f (prol p.1 p.2.1 p.2.2) ^ 2) ((fderiv ℝ f (prol p.1 p.2.1 p.2.2)) (prolA p.1 p.2.1 p.2.2) ^ 2) ((fderiv ℝ f (prol p.1 p.2.1 p.2.2)) (prolB p.1 p.2.1 p.2.2) ^ 2 + reg p.1 p.2.1 * (fderiv ℝ f (prol p.1 p.2.1 p.2.2)) (prolC p.1 p.2.1 p.2.2) ^ 2)
  · have {A B C D : ℝ × ℝ × ℝ → ℝ} (_ : Continuous A) (_ : Continuous B) (_ : Continuous C) (_ : Continuous D) :
        Continuous fun p : ℝ × ℝ × ℝ => 3 / 8 * (1 - a) * dens a u E 0 p.1 p.2.1 (A p ^ 2) (B p ^ 2) (C p ^ 2 + reg p.1 p.2.1 * D p ^ 2) := by
      unfold dens; /-> ⊢ Continuous fun p => 3 / 8 * (1 - a) * (sinh p.1 * (sin p.2.1 * (B p ^ 2 + (C p ^ 2 + reg p.1 p.2.1 * D p ^ 2) + (potA a u E 0 p.1 + potB a u E 0 p.2.1) * A p ^ 2))) -/ fun_prop
    exact this r0 ra rb rc
  --> x y z : ℝ;  x16 : cosh x ≤ 16;  sx : 0 < sinh x;  sy : 0 < sin y
  --> ⊢ 3 / 8 * (1 - a) * dens a u E 0 x y (f (prol x y z) ^ 2) ((fderiv ℝ f (prol x y z)) (prolA x y z) ^ 2) ((fderiv ℝ f (prol x y z)) (prolB x y z) ^ 2 + reg x y * (fderiv ℝ f (prol x y z)) (prolC x y z) ^ 2) ≤ jac x y * edens a u E f (prol x y z)
  · have c1 : 1 < cosh x := by nlinarith [cosh_sq x, cosh_pos x]
    have p0 : 0 < cosh x + cos y := by linarith [neg_one_le_cos y]
    have p1 : 0 < cosh x - cos y := by linarith [cos_le_one y]
    have rg : reg x y * (sinh x * sin y) ^ 2 ≤ sinh x ^ 2 + sin y ^ 2 := calc
      _ ≤ (1 / sinh x ^ 2 + 1 / sin y ^ 2) * (sinh x * sin y) ^ 2 := by unfold reg; /-> ⊢ (1 / (sinh x ^ 2 + 1e-6) + 1 / (sin y ^ 2 + 1e-6)) * (sinh x * sin y) ^ 2 ≤ … -/ gcongr <;> linarith
      _ = _ := by field_simp; /-> ⊢ sin y ^ 2 + sinh x ^ 2 = sinh x ^ 2 + sin y ^ 2 -/ ring
    have po : 8 / 9 * (1 - a) * (potA a u E 0 x + potB a u E 0 y) ≤
        (sinh x ^ 2 + sin y ^ 2) * (-(14 * ‖prol x y z - pn 0‖⁻¹ + 8 * ‖prol x y z - pn 1‖⁻¹) - E + u * Numerics.screen ‖prol x y z - pn 0‖) := by
      have q0 : 0 ≤ cos y + 1 := by linarith [neg_one_le_cos y]
      have k := screen_sep us (p := cosh x - 1) (by linarith) (by linarith) q0 (by linarith [cos_le_one y])
      --> k : (2 + (cosh x - 1) - (cos y + 1)) * (1.32 - (cosh x - 1 + (cos y + 1)) * Numerics.screen (0.75 * (cosh x - 1 + (cos y + 1)))) ≤ 0.177 / (cos y + 1 + 0.5) ^ 4
      rw [show 0.75 * (cosh x - 1 + (cos y + 1)) = 3 / 4 * (cosh x + cos y) by ring] at k
      --> k : (2 + (cosh x - 1) - (cos y + 1)) * (1.32 - (cosh x - 1 + (cos y + 1)) * Numerics.screen (3 / 4 * (cosh x + cos y))) ≤ 0.177 / (cos y + 1 + 0.5) ^ 4
      simp only [prol_r0, prol_r1, potA, potB, pot, zero_div, sin_sq, sinh_sq]
      --> ⊢ 8 / 9 * (1 - a) * (-((33 - 1.485 * u) / (1 - a)) * cosh x + -(9 * E) / (8 * (1 - a)) * cosh x ^ 2 + 0 - 0 + (-((9 - 1.485 * u) / (1 - a)) * -cos y + -(-(9 * E) / (8 * (1 - a))) * (-cos y) ^ 2 + 0 - 0.199125 * u / (1 - a) / (|-cos y - 1| + 0.5) ^ 4)) ≤ (cosh x ^ 2 - 1 + (1 - cos y ^ 2)) * (-(14 * (3 / 4 * (cosh x + cos y))⁻¹ + 8 * (3 / 4 * (cosh x - cos y))⁻¹) - E + u * Numerics.screen (3 / 4 * (cosh x + cos y)))
      rw [← neg_add', abs_neg, abs_of_nonneg q0]
      --> ⊢ 8 / 9 * (1 - a) * (… + (… - 0.199125 * u / (1 - a) / (cos y + 1 + 0.5) ^ 4)) ≤ …
      simp only [div_eq_mul_inv _ ((_ + 0.5 : ℝ) ^ 4)] at k ⊢
      --> k : … ≤ 0.177 * ((cos y + 1 + 0.5) ^ 4)⁻¹
      --> ⊢ 8 / 9 * (1 - a) * (… + (… - 0.199125 * u / (1 - a) * ((cos y + 1 + 0.5) ^ 4)⁻¹)) ≤ …
      generalize ((cos y + 1 + 0.5) ^ 4)⁻¹ = B at k ⊢
      --> B : ℝ;  k : … ≤ 0.177 * B  ⊢ 8 / 9 * (1 - a) * (… + (… - 0.199125 * u / (1 - a) * B)) ≤ …
      generalize Numerics.screen _ = C at k ⊢
      --> C : ℝ;  k : (2 + (cosh x - 1) - (cos y + 1)) * (1.32 - (cosh x - 1 + (cos y + 1)) * C) ≤ 0.177 * B
      --> ⊢ … ≤ (cosh x ^ 2 - 1 + (1 - cos y ^ 2)) * (… + u * C)
      rw [← sub_nonneg]
      --> ⊢ 0 ≤ … - 8 / 9 * (1 - a) * (-((33 - 1.485 * u) / (1 - a)) * cosh x + -(9 * E) / (8 * (1 - a)) * cosh x ^ 2 + 0 - 0 + (-((9 - 1.485 * u) / (1 - a)) * -cos y + -(-(9 * E) / (8 * (1 - a))) * (-cos y) ^ 2 + 0 - 0.199125 * u / (1 - a) * B))
      refine (mul_nonneg hu (sub_nonneg.2 k)).trans_eq ?_
      --> ⊢ u * (0.177 * B - (2 + (cosh x - 1) - (cos y + 1)) * (1.32 - (cosh x - 1 + (cos y + 1)) * C)) = …
      field_simp; ring
    have po := mul_le_mul_of_nonneg_left po (show 0 ≤ 27 / 64 * sinh x * sin y * f (prol x y z) ^ 2 by positivity)
    --> po : 27 / 64 * sinh x * sin y * f (prol x y z) ^ 2 * (8 / 9 * (1 - a) * (potA a u E 0 x + potB a u E 0 y)) ≤ 27 / 64 * sinh x * sin y * f (prol x y z) ^ 2 * ((sinh x ^ 2 + sin y ^ 2) * …)
    simp only [edens, dens, jac, Fin.sum_univ_three]
    generalize fderiv ℝ f (prol x y z) = L
    --> L : Space →L[ℝ] ℝ  ⊢ (long)
    have e1 : L (prolC x y z) = 3 / 4 * (sinh x * sin y) * (cos z * L (e3 1) - sin z * L (e3 0)) := by
      simp only [prolC, v3, map_add, map_smul, smul_eq_mul]; /-> ⊢ 3 / 4 * (sinh x * sin y) * -sin z * L (e3 0) + 3 / 4 * (sinh x * sin y) * cos z * L (e3 1) + 0 * L (e3 2) = … -/ ring
    have e2 : L (prolA x y z) ^ 2 + L (prolB x y z) ^ 2 = 9 / 16 * (sinh x ^ 2 + sin y ^ 2) *
        (L (e3 0) ^ 2 + L (e3 1) ^ 2 + L (e3 2) ^ 2 - (cos z * L (e3 1) - sin z * L (e3 0)) ^ 2) := by
      simp only [prolA, prolB, cyl, v3, map_add, map_smul, smul_eq_mul]
      --> ⊢ (3 / 4 * (cosh x * sin y) * cos z * L (e3 0) + 3 / 4 * (cosh x * sin y) * sin z * L (e3 1) + 3 / 4 * (sinh x * cos y) * L (e3 2)) ^ 2 + (3 / 4 * (sinh x * cos y) * cos z * L (e3 0) + 3 / 4 * (sinh x * cos y) * sin z * L (e3 1) + 3 / 4 * (cosh x * -sin y) * L (e3 2)) ^ 2 = …
      ring_nf; simp only [cos_sq', cosh_sq]; ring
    rw [e1]
    generalize cos z * L (e3 1) - sin z * L (e3 0) = t at e2
    --> t : ℝ;  e2 : … = 9 / 16 * (sinh x ^ 2 + sin y ^ 2) * (… - t ^ 2)  ⊢ (long)
    have := mul_le_mul_of_nonneg_left rg (show 0 ≤ 27 / 128 * (1 - a) * sinh x * sin y * t ^ 2 by positivity)
    --> this : 27 / 128 * (1 - a) * sinh x * sin y * t ^ 2 * (reg x y * (sinh x * sin y) ^ 2) ≤ 27 / 128 * (1 - a) * sinh x * sin y * t ^ 2 * (sinh x ^ 2 + sin y ^ 2)
    --> ⊢ (long)
    linear_combination this + 3 / 8 * (1 - a) * sinh x * sin y * e2 + po
  --> x y z : ℝ;  hx : 16 ≤ cosh x  ⊢ 0 ≤ edens a u E f (prol x y z)
  · have p0 : ‖prol x y z - pn 0‖⁻¹ ≤ 11⁻¹ := inv_anti₀ (by norm_num) (by rw [prol_r0]; /-> ⊢ 11 ≤ 3 / 4 * (cosh x + cos y) -/ linarith [neg_one_le_cos y])
    have p1 : ‖prol x y z - pn 1‖⁻¹ ≤ 11⁻¹ := inv_anti₀ (by norm_num) (by rw [prol_r1]; /-> ⊢ 11 ≤ 3 / 4 * (cosh x - cos y) -/ linarith [cos_le_one y])
    exact add_nonneg (by positivity) (mul_nonneg (by linarith [mul_nonneg hu (screen_nonneg ‖prol x y z - pn 0‖)]) (sq_nonneg _))

def Rel (c : ℕ) (g : Space → Space) (s : ℝ) : Prop :=
  (c = 1 ∧ (g = rx ∨ g = ry) ∧ s = 1) ∨ (c = 2 ∧ g = rx ∧ s = -1) ∨ (c = 3 ∧ g = ry ∧ s = -1) ∨ (c = 4 ∧ (∃ θ, g = rotateAboutZ θ) ∧ s = 1)

lemma angular {c : ℕ} (hc : c ≤ 4) : ∃ g : ℝ → ℝ, Continuous g ∧ ∫ z in -π..π, g z ^ 2 = 1 ∧ ∀ f : Space → ℝ,
    (∀ g s, Rel c g s → ∀ w, f (g w) = s * f w) → ∀ r h F', (∀ z, HasDerivAt (fun z => f (cyl r h z)) (F' z) z) → Continuous F' →
      AngF g (if c = 2 ∨ c = 3 then 1 else 0) (if c = 0 then 1 else if c = 4 then 100 else 4) (fun z => f (cyl r h z)) F' := by
  have s1 : (√π)⁻¹ ^ 2 = π⁻¹ := by rw [inv_pow, sq_sqrt pi_pos.le]
  have s2 : (√(2 * π))⁻¹ ^ 2 = (2 * π)⁻¹ := by rw [inv_pow, sq_sqrt (by positivity)]
  generalize (√π)⁻¹ = A at s1
  --> A : ℝ;  s1 : A ^ 2 = π⁻¹
  generalize (√(2 * π))⁻¹ = B at s2
  --> B : ℝ;  s2 : B ^ 2 = (2 * π)⁻¹
  refine ⟨if c = 2 then fun z => A * cos z else if c = 3 then fun z => A * sin z else fun _ => B, by split_ifs <;> fun_prop, ?_, fun f hf r h F' d c' => ?_⟩
  --> ⊢ ∫ (z : ℝ) in -π..π, (if c = 2 then fun z => A * cos z else if c = 3 then fun z => A * sin z else fun x => B) z ^ 2 = 1
  · split_ifs <;> simp [mul_pow, s1, s2]
    --> h✝¹ : ¬c = 2;  h✝ : ¬c = 3  ⊢ π⁻¹ * ((π + π) * 2⁻¹) = 1
    field_simp; /-> ⊢ 1 + 1 = 2 -/ ring
  --> f : Space → ℝ;  hf : ∀ (g : Space → Space) (s : ℝ), Rel c g s → ∀ (w : Space), f (g w) = s * f w
  --> r h : ℝ;  F' : ℝ → ℝ;  d : ∀ (z : ℝ), HasDerivAt (fun z => f (cyl r h z)) (F' z) z
  --> c' : Continuous F'
  --> ⊢ AngF (if c = 2 then fun z => A * cos z else if c = 3 then fun z => A * sin z else fun x => B) (if c = 2 ∨ c = 3 then 1 else 0) … (fun z => f (cyl r h z)) F'
  set F : ℝ → ℝ := fun z => f (cyl r h z)
  --> ⊢ AngF … (if c = 2 ∨ c = 3 then 1 else 0) … F F'
  have per : Periodic F (2 * π) := fun z => by simp [F, cyl]
  have w {m} := wirtinger (m := m) d c' (by simp [F, cyl])
  --> w : ∀ {m : ℝ}, m ≤ 4 → (m * ∫ (z : ℝ) in -π..π, F z ^ 2) - m / (2 * π) * (∫ (z : ℝ) in -π..π, F z) ^ 2 - (m - 1) / π * ((∫ (z : ℝ) in -π..π, cos z * F z) ^ 2 + (∫ (z : ℝ) in -π..π, sin z * F z) ^ 2) ≤ ∫ (z : ℝ) in -π..π, F' z ^ 2
  have fx (s) (k : Rel c rx s) (z) : F (π - z) = s * F z := (congrArg f (ext3 (by simp [cyl, rx]) (by simp [cyl, rx]) (by simp [cyl, rx]))).trans (hf _ _ k _)
  have fy (s) (k : Rel c ry s) (z) : F (-z) = s * F z := (congrArg f (ext3 (by simp [cyl, ry]) (by simp [cyl, ry]) (by simp [cyl, ry]))).trans (hf _ _ k _)
  have zy (G : ℝ → ℝ) (k : ∀ z, G (-z) = -G z) : ∫ z in -π..π, G z = 0 := by
    have := intervalIntegral.integral_comp_neg G (a := -π) (b := π)
    --> this : ∫ (x : ℝ) in -π..π, G (-x) = ∫ (x : ℝ) in -π..- -π, G x
    simp only [k, intervalIntegral.integral_neg, neg_neg] at this; /-> this : -∫ (x : ℝ) in -π..π, G x = ∫ (x : ℝ) in -π..π, G x -/ linarith
  have zx (G : ℝ → ℝ) (p : Periodic G (2 * π)) (k : ∀ z, G (π - z) = -G z) : ∫ z in -π..π, G z = 0 := by
    have a := intervalIntegral.integral_comp_sub_left G π (a := -π) (b := π)
    --> a : ∫ (x : ℝ) in -π..π, G (π - x) = ∫ (x : ℝ) in π - π..π - -π, G x
    have b := p.intervalIntegral_add_eq 0 (-π)
    --> b : ∫ (x : ℝ) in 0..0 + 2 * π, G x = ∫ (x : ℝ) in -π..-π + 2 * π, G x
    rw [show 0 + 2 * π = π - -π by ring, show -π + 2 * π = π by ring] at b
    --> b : ∫ (x : ℝ) in 0..π - -π, G x = ∫ (x : ℝ) in -π..π, G x
    simp only [k, intervalIntegral.integral_neg, sub_self] at a; /-> a : -∫ (x : ℝ) in -π..π, G x = ∫ (x : ℝ) in 0..π - -π, G x -/ linarith
  unfold AngF
  --> ⊢ ((if c = 2 ∨ c = 3 then 1 else 0) - if c = 0 then 1 else if c = 4 then 100 else 4) * (∫ (z : ℝ) in -π..π, … z * F z) ^ 2 + … * ∫ (z : ℝ) in -π..π, F z ^ 2 ≤ ∫ (z : ℝ) in -π..π, F' z ^ 2
  interval_cases c
  --> hc : 0 ≤ 4;  hf : ∀ (g : Space → Space) (s : ℝ), Rel 0 g s → ∀ (w : Space), f (g w) = s * f w
  --> fx : ∀ (s : ℝ), Rel 0 rx s → ∀ (z : ℝ), F (π - z) = s * F z
  --> fy : ∀ (s : ℝ), Rel 0 ry s → ∀ (z : ℝ), F (-z) = s * F z
  --> ⊢ ((if 0 = 2 ∨ 0 = 3 then 1 else 0) - if 0 = 0 then 1 else if 0 = 4 then 100 else 4) * (∫ (z : ℝ) in -π..π, (if 0 = 2 then fun z => A * cos z else if 0 = 3 then fun z => A * sin z else fun x => B) z * F z) ^ 2 + (if 0 = 0 then 1 else if 0 = 4 then 100 else 4) * ∫ (z : ℝ) in -π..π, F z ^ 2 ≤ ∫ (z : ℝ) in -π..π, F' z ^ 2
  · have := w (m := 1) (by norm_num)
    --> this : (1 * ∫ (z : ℝ) in -π..π, F z ^ 2) - 1 / (2 * π) * (∫ (z : ℝ) in -π..π, F z) ^ 2 - (1 - 1) / π * ((∫ (z : ℝ) in -π..π, cos z * F z) ^ 2 + (∫ (z : ℝ) in -π..π, sin z * F z) ^ 2) ≤ ∫ (z : ℝ) in -π..π, F' z ^ 2
    norm_num [mul_pow, s2] at this ⊢; /-> this : ∫ (z : ℝ) in -π..π, F z ^ 2 ≤ (∫ (z : ℝ) in -π..π, F' z ^ 2) + π⁻¹ * (1 / 2) * (∫ (z : ℝ) in -π..π, F z) ^ 2  ⊢ ∫ (z : ℝ) in -π..π, F z ^ 2 ≤ π⁻¹ * (1 / 2) * (∫ (x : ℝ) in -π..π, F x) ^ 2 + ∫ (z : ℝ) in -π..π, F' z ^ 2 -/ linarith
  --> hc : 1 ≤ 4;  hf : ∀ (g : Space → Space) (s : ℝ), Rel 1 g s → ∀ (w : Space), f (g w) = s * f w
  --> fx : ∀ (s : ℝ), Rel 1 rx s → ∀ (z : ℝ), F (π - z) = s * F z
  --> fy : ∀ (s : ℝ), Rel 1 ry s → ∀ (z : ℝ), F (-z) = s * F z
  --> ⊢ ((if 1 = 2 ∨ 1 = 3 then 1 else 0) - if 1 = 0 then 1 else if 1 = 4 then 100 else 4) * (∫ (z : ℝ) in -π..π, (if 1 = 2 then fun z => A * cos z else if 1 = 3 then fun z => A * sin z else fun x => B) z * F z) ^ 2 + (if 1 = 0 then 1 else if 1 = 4 then 100 else 4) * ∫ (z : ℝ) in -π..π, F z ^ 2 ≤ ∫ (z : ℝ) in -π..π, F' z ^ 2
  · have := w le_rfl
    --> this : (4 * ∫ (z : ℝ) in -π..π, F z ^ 2) - 4 / (2 * π) * (∫ (z : ℝ) in -π..π, F z) ^ 2 - (4 - 1) / π * ((∫ (z : ℝ) in -π..π, cos z * F z) ^ 2 + (∫ (z : ℝ) in -π..π, sin z * F z) ^ 2) ≤ ∫ (z : ℝ) in -π..π, F' z ^ 2
    rw [zx (fun z => cos z * F z) (cos_periodic.mul per) (by simp [fx 1 (by simp [Rel])]), zy (fun z => sin z * F z) (by simp [fy 1 (by simp [Rel])])] at this
    --> this : … - (4 - 1) / π * (0 ^ 2 + 0 ^ 2) ≤ ∫ (z : ℝ) in -π..π, F' z ^ 2
    norm_num [mul_pow, s2, div_eq_mul_inv] at this ⊢; /-> this : 4 * ∫ (z : ℝ) in -π..π, F z ^ 2 ≤ (∫ (z : ℝ) in -π..π, F' z ^ 2) + 4 * (π⁻¹ * (1 / 2)) * (∫ (z : ℝ) in -π..π, F z) ^ 2  ⊢ 4 * ∫ (z : ℝ) in -π..π, F z ^ 2 ≤ 4 * (π⁻¹ * (1 / 2) * (∫ (x : ℝ) in -π..π, F x) ^ 2) + ∫ (z : ℝ) in -π..π, F' z ^ 2 -/ linarith
  --> hc : 2 ≤ 4;  hf : ∀ (g : Space → Space) (s : ℝ), Rel 2 g s → ∀ (w : Space), f (g w) = s * f w
  --> fx : ∀ (s : ℝ), Rel 2 rx s → ∀ (z : ℝ), F (π - z) = s * F z
  --> fy : ∀ (s : ℝ), Rel 2 ry s → ∀ (z : ℝ), F (-z) = s * F z
  --> ⊢ ((if 2 = 2 ∨ 2 = 3 then 1 else 0) - if 2 = 0 then 1 else if 2 = 4 then 100 else 4) * (∫ (z : ℝ) in -π..π, (if 2 = 2 then fun z => A * cos z else if 2 = 3 then fun z => A * sin z else fun x => B) z * F z) ^ 2 + (if 2 = 0 then 1 else if 2 = 4 then 100 else 4) * ∫ (z : ℝ) in -π..π, F z ^ 2 ≤ ∫ (z : ℝ) in -π..π, F' z ^ 2
  · have := w le_rfl
    --> this : (4 * ∫ (z : ℝ) in -π..π, F z ^ 2) - 4 / (2 * π) * (∫ (z : ℝ) in -π..π, F z) ^ 2 - (4 - 1) / π * ((∫ (z : ℝ) in -π..π, cos z * F z) ^ 2 + (∫ (z : ℝ) in -π..π, sin z * F z) ^ 2) ≤ ∫ (z : ℝ) in -π..π, F' z ^ 2
    have k := fx (-1) (by simp [Rel])
    --> k : ∀ (z : ℝ), F (π - z) = -1 * F z
    rw [zx F per (by simp [k]), zx (fun z => sin z * F z) (sin_periodic.mul per) (by simp [k])] at this
    --> this : (4 * ∫ (z : ℝ) in -π..π, F z ^ 2) - 4 / (2 * π) * 0 ^ 2 - (4 - 1) / π * (… + 0 ^ 2) ≤ ∫ (z : ℝ) in -π..π, F' z ^ 2
    norm_num [mul_pow, s1, div_eq_mul_inv, mul_assoc] at this ⊢; /-> this : 4 * ∫ (z : ℝ) in -π..π, F z ^ 2 ≤ (∫ (z : ℝ) in -π..π, F' z ^ 2) + 3 * (π⁻¹ * …)  ⊢ 4 * ∫ (z : ℝ) in -π..π, F z ^ 2 ≤ 3 * (π⁻¹ * (∫ (x : ℝ) in -π..π, cos x * F x) ^ 2) + ∫ (z : ℝ) in -π..π, F' z ^ 2 -/ linarith
  --> hc : 3 ≤ 4;  hf : ∀ (g : Space → Space) (s : ℝ), Rel 3 g s → ∀ (w : Space), f (g w) = s * f w
  --> fx : ∀ (s : ℝ), Rel 3 rx s → ∀ (z : ℝ), F (π - z) = s * F z
  --> fy : ∀ (s : ℝ), Rel 3 ry s → ∀ (z : ℝ), F (-z) = s * F z
  --> ⊢ ((if 3 = 2 ∨ 3 = 3 then 1 else 0) - if 3 = 0 then 1 else if 3 = 4 then 100 else 4) * (∫ (z : ℝ) in -π..π, (if 3 = 2 then fun z => A * cos z else if 3 = 3 then fun z => A * sin z else fun x => B) z * F z) ^ 2 + (if 3 = 0 then 1 else if 3 = 4 then 100 else 4) * ∫ (z : ℝ) in -π..π, F z ^ 2 ≤ ∫ (z : ℝ) in -π..π, F' z ^ 2
  · have := w le_rfl
    --> this : (4 * ∫ (z : ℝ) in -π..π, F z ^ 2) - 4 / (2 * π) * (∫ (z : ℝ) in -π..π, F z) ^ 2 - (4 - 1) / π * ((∫ (z : ℝ) in -π..π, cos z * F z) ^ 2 + (∫ (z : ℝ) in -π..π, sin z * F z) ^ 2) ≤ ∫ (z : ℝ) in -π..π, F' z ^ 2
    have k := fy (-1) (by simp [Rel])
    --> k : ∀ (z : ℝ), F (-z) = -1 * F z
    rw [zy F (by simp [k]), zy (fun z => cos z * F z) (by simp [k])] at this
    --> this : (4 * ∫ (z : ℝ) in -π..π, F z ^ 2) - 4 / (2 * π) * 0 ^ 2 - (4 - 1) / π * (0 ^ 2 + …) ≤ ∫ (z : ℝ) in -π..π, F' z ^ 2
    norm_num [mul_pow, s1, div_eq_mul_inv, mul_assoc] at this ⊢; /-> this : 4 * ∫ (z : ℝ) in -π..π, F z ^ 2 ≤ (∫ (z : ℝ) in -π..π, F' z ^ 2) + 3 * (π⁻¹ * …)  ⊢ 4 * ∫ (z : ℝ) in -π..π, F z ^ 2 ≤ 3 * (π⁻¹ * (∫ (x : ℝ) in -π..π, sin x * F x) ^ 2) + ∫ (z : ℝ) in -π..π, F' z ^ 2 -/ linarith
  --> hc : 4 ≤ 4;  hf : ∀ (g : Space → Space) (s : ℝ), Rel 4 g s → ∀ (w : Space), f (g w) = s * f w
  --> fx : ∀ (s : ℝ), Rel 4 rx s → ∀ (z : ℝ), F (π - z) = s * F z
  --> fy : ∀ (s : ℝ), Rel 4 ry s → ∀ (z : ℝ), F (-z) = s * F z
  --> ⊢ ((if 4 = 2 ∨ 4 = 3 then 1 else 0) - if 4 = 0 then 1 else if 4 = 4 then 100 else 4) * (∫ (z : ℝ) in -π..π, (if 4 = 2 then fun z => A * cos z else if 4 = 3 then fun z => A * sin z else fun x => B) z * F z) ^ 2 + (if 4 = 0 then 1 else if 4 = 4 then 100 else 4) * ∫ (z : ℝ) in -π..π, F z ^ 2 ≤ ∫ (z : ℝ) in -π..π, F' z ^ 2
  · obtain ⟨K, k⟩ : ∃ K, ∀ z, F z = K := ⟨1 * F 0, fun z =>
      (congrArg f (ext3 (by simp [cyl, rotateAboutZ, mul_comm]) (by simp [cyl, rotateAboutZ, mul_comm]) (by simp [cyl, rotateAboutZ]))).trans
        (hf (rotateAboutZ z) 1 (.inr (.inr (.inr ⟨rfl, ⟨z, rfl⟩, rfl⟩))) _)⟩
    refine le_trans (le_of_eq ?_) (intervalIntegral.integral_nonneg (neg_le_self pi_pos.le) fun _ _ => sq_nonneg _)
    --> ⊢ ((if 4 = 2 ∨ 4 = 3 then 1 else 0) - if 4 = 0 then 1 else if 4 = 4 then 100 else 4) * (∫ (z : ℝ) in -π..π, (if 4 = 2 then fun z => A * cos z else if 4 = 3 then fun z => A * sin z else fun x => B) z * F z) ^ 2 + (if 4 = 0 then 1 else if 4 = 4 then 100 else 4) * ∫ (z : ℝ) in -π..π, F z ^ 2 = 0
    norm_num [k, mul_pow, s2]; field_simp; /-> ⊢ 100 * π * (1 + 1) * K ^ 2 * (-(1 + 1) + 2) = 2 * 0 -/ ring

variable {S : ES} {F G H f g : Fn} {i : Fin 4} {a : ℝ}

def Vn (i : Fin 4) : Fn := -(14 * cn 0 i + 8 * cn 1 i)
lemma Good.vn (h : Good S 0 F) (hi : i ∈ S) : Good S 1 (Vn i * F) := by
  convert (((h.cn 0 hi).smul 14).add ((h.cn 1 hi).smul 8)).neg using 1
  --> ⊢ Vn i * F = -(14 • (Q.cn 0 i * F) + 8 • (Q.cn 1 i * F))
  funext x; simp [Vn]; /-> x : Om  ⊢ (-(8 * Q.cn 1 i x) + -(14 * Q.cn 0 i x)) * F x = -(8 * (Q.cn 1 i x * F x)) + -(14 * (Q.cn 0 i x * F x)) -/ ring
def hf (S : ES) (i : Fin 4) (F G : Fn) : ℝ := Tf S i F G + ip S F (Vn i * G)
def Us (i : Fin 4) : Fn := fun x => Numerics.screen ‖x i - pn 0‖
lemma Dec.us {p} (h : Dec S p F) (i) : Dec S p (Us i * F) := by
  have : Dec ∅ 0 (Us i) := ⟨Continuous.measurable (by unfold Us Numerics.screen; fun_prop), _, 1, screen_nonneg 0, one_pos, fun x => by
    --> x : Om  ⊢ |Us i x| ≤ Numerics.screen 0 * gw ∅ 1 x * sg x ^ 0
    simpa [Us, gw, abs_of_nonneg (screen_nonneg _)] using screen_anti le_rfl (norm_nonneg _)⟩
  simpa using this.mul h
def uf (S : ES) (i : Fin 4) (F G : Fn) : ℝ := ip S F (Us i * G)
def qb (S : ES) (i : Fin 4) (a u : ℝ) (F G : Fn) : ℝ := hf S i F G - a * Tf S i F G + u * uf S i F G
def qa (S : ES) (i : Fin 4) (a : ℝ) (F G : Fn) : ℝ := qb S i a (Numerics.boost a) F G
lemma boost_nonneg (a) : 0 ≤ Numerics.boost a := by unfold Numerics.boost; /-> ⊢ 0 ≤ if a < 505e-4 then 1.5 else 0 -/ split_ifs <;> norm_num

lemma cl_sm (S) : Cl (Sm S) := ⟨sm_zero, Sm.add, fun c h => h.smul c⟩
lemma bil_ip (S) : Bil (Sm S) (ip S) := ⟨ip_comm S, fun a b c => ip_add a.g1 b.g1 c.g1, fun _ _ => ip_smul⟩
lemma bil_T (S i) : Bil (Sm S) (Tf S i) := ⟨Tf_comm S i, Tf_add, fun _ _ => Tf_smul⟩
lemma bil_pot {U : Fn} (h : ∀ F, Sm S F → Dec S 1 (U * F)) : Bil (Sm S) fun F G => ip S F (U * G) :=
  ⟨fun F G => by unfold ip; congr 1; ring, fun a b c => by rw [mul_add, ip_add a.g1 (h _ b) (h _ c)], fun _ _ c => by rw [mul_smul_comm, ip_smul]⟩
lemma bil_h (hi : i ∈ S) : Bil (Sm S) (hf S i) := by
  have := (bil_T S i).comb (bil_pot fun _ h => (h.g.vn hi).1) (-1)
  --> this : Bil (Sm S) fun x y => Tf S i x y - -1 * ip S x (Vn i * y)
  simp only [neg_mul, one_mul, sub_neg_eq_add] at this; /-> this : Bil (Sm S) fun x y => Tf S i x y + ip S x (Vn i * y) -/ exact this
lemma bil_u (S i) : Bil (Sm S) (uf S i) := bil_pot fun _ h => h.g1.us i
lemma bil_q (hi : i ∈ S) (a) : Bil (Sm S) (qa S i a) := by
  have := ((bil_h hi).comb (bil_T S i) a).comb (bil_u S i) (-Numerics.boost a)
  --> this : Bil (Sm S) fun x y => hf S i x y - a * Tf S i x y - -Numerics.boost a * uf S i x y
  simp only [neg_mul, sub_neg_eq_add] at this; /-> this : Bil (Sm S) fun x y => hf S i x y - a * Tf S i x y + Numerics.boost a * uf S i x y -/ exact this

def Cls (c : ℕ) (i : Fin 4) (F : Fn) : Prop := ∀ g s, Rel c g s → ∀ x w, F (update x i (g w)) = s * F (update x i w)
lemma cl_cls (c i) : Cl (Cls c i) :=
  ⟨fun _ _ _ _ _ => by simp, fun a b g s r x w => by simp [a g s r, b g s r, mul_add], fun c a g s r x w => by simp [a g s r]; /-> ⊢ c * (s * x✝ (update x i w)) = s * (c * x✝ (update x i w)) -/ ring⟩
lemma Cl.and {V} [AddCommGroup V] [Module ℝ V] {A B : V → Prop} (a : Cl A) (b : Cl B) : Cl fun x => A x ∧ B x :=
  ⟨⟨a.zero, b.zero⟩, fun x y => ⟨a.add x.1 y.1, b.add x.2 y.2⟩, fun c x => ⟨a.smul c x.1, b.smul c x.2⟩⟩

def qdens (i : Fin 4) (a u E : ℝ) (F : Fn) : Fn :=
  ((1 - a) / 2) • ∑ k, D (ev i k) F * D (ev i k) F + F * (Vn i * F) - E • (F * F) + u • (F * (Us i * F))
lemma qdens_int (f : Sm S F) (hi : i ∈ S) (a u E) : Dec S 2 (qdens i a u E F) ∧ II S (qdens i a u E F) 0 = qb S i a u F F - E * ip S F F := by
  have d (k) (_ : k ∈ univ) := (f.d1 (ev i k)).mul2 (f.d1 (ev i k))
  --> d : ∀ k ∈ univ, Dec S 2 (D (ev i k) F * D (ev i k) F)
  have A := (Dec.sum _ d).smul ((1 - a) / 2)
  --> A : Dec S 2 (((1 - a) / 2) • ∑ a, D (ev i a) F * D (ev i a) F)
  have B := f.g1.mul2 (f.g.vn hi).1
  --> B : Dec S 2 (F * (Vn i * F))
  have C := (f.g1.mul2 f.g1).smul E
  --> C : Dec S 2 (E • (F * F))
  have U := (f.g1.mul2 (f.g1.us i)).smul u
  --> U : Dec S 2 (u • (F * (Us i * F)))
  refine ⟨((A.add B).sub C).add U, ?_⟩
  --> ⊢ II S (qdens i a u E F) 0 = qb S i a u F F - E * ip S F F
  rw [qdens, II_add ((A.add B).sub C) U, II_smul u, II_sub (A.add B) C, II_add A B, II_smul, II_smul, II_sum _ d]
  --> ⊢ (((1 - a) / 2) • ∑ a, II S (D (ev i a) F * D (ev i a) F) + II S (F * (Vn i * F)) - E • II S (F * F) + u • II S (F * (Us i * F))) 0 = qb S i a u F F - E * ip S F F
  simp only [qb, uf, hf, Tf, ip, Pi.add_apply, Pi.sub_apply, Pi.smul_apply, Finset.sum_apply, smul_eq_mul]; /-> ⊢ (1 - a) / 2 * ∑ c, II S (D (ev i c) F * D (ev i c) F) 0 + II S (F * (Vn i * F)) 0 - E * II S (F * F) 0 + u * II S (F * (Us i * F)) 0 = (∑ c, II S (D (ev i c) F * D (ev i c) F) 0) / 2 + II S (F * (Vn i * F)) 0 - a * ((∑ c, II S (D (ev i c) F * D (ev i c) F) 0) / 2) + u * II S (F * (Us i * F)) 0 - E * II S (F * F) 0 -/ ring

theorem count_fn {c sym n : ℕ} {u E : ℝ} (hs : sym ≤ 4) (H : Numerics.counted c sym a u E ≤ n) (hn : n < 1000) :
    Cnt (fun f => Sm {0} f ∧ Cls sym 0 f) n fun f => E * ip {0} f f ≤ qb {0} 0 a u f f := by
  obtain ⟨g, cg, ng, ang⟩ := angular hs
  --> g : ℝ → ℝ;  cg : Continuous g;  ng : ∫ (z : ℝ) in -π..π, g z ^ 2 = 1
  --> ang : ∀ (f : Space → ℝ), (∀ (g : Space → Space) (s : ℝ), Rel sym g s → ∀ (w : Space), f (g w) = s * f w) → ∀ (r h : ℝ) (F' : ℝ → ℝ), (∀ (z : ℝ), HasDerivAt (fun z => f (cyl r h z)) (F' z) z) → Continuous F' → AngF g (if sym = 2 ∨ sym = 3 then 1 else 0) (if sym = 0 then 1 else if sym = 4 then 100 else 4) (fun z => f (cyl r h z)) F'
  intro v hv
  --> v : Fin (n + 1) → Fn;  hv : ∀ (i : Fin (n + 1)), (fun f => Sm {0} f ∧ Cls sym 0 f) (v i)
  --> ⊢ ∃ c, c ≠ 0 ∧ (fun f => E * ip {0} f f ≤ qb {0} 0 a u f f) (∑ i, c i • v i)
  unfold Numerics.counted at H
  --> H : Numerics.levels (2 * c) a u E (if sym = 2 ∨ sym = 3 then 1 else 0) + 1000 * Numerics.levels (2 * c + 1) a u E (if sym = 0 then 1 else if sym = 4 then 100 else 4) ≤ n
  obtain ⟨d, d0, hd⟩ := count_space (c0 := 2 * c) (c1 := 2 * c + 1) (a := a) (u := u) (E := E) (m0 := if sym = 2 ∨ sym = 3 then 1 else 0)
    (m1 := if sym = 0 then 1 else if sym = 4 then 100 else 4) (by split_ifs <;> norm_num) (by split_ifs <;> norm_num) (by omega) hn (by omega) cg ng
    (fun i w => v i (update 0 0 w)) fun i => (hv i).1.c.continuous.comp (by fun_prop)
  --> d : Fin (n + 1) → ℝ;  d0 : d ≠ 0
  refine ⟨d, d0, ?_⟩
  --> ⊢ (fun f => E * ip {0} f f ≤ qb {0} 0 a u f f) (∑ i, d i • v i)
  rw [show ∑ i, d i • (fun w => v i (update 0 0 w)) = fun w => (∑ i, d i • v i) (update 0 0 w) by funext w; simp] at hd
  obtain ⟨sm, cl⟩ := ((cl_sm {0}).and (cl_cls sym 0)).sum univ d hv
  --> sm : Sm {0} (∑ i, d i • v i);  cl : Cls sym 0 (∑ i, d i • v i)
  --> ⊢ E * ip {0} (∑ i, d i • v i) (∑ i, d i • v i) ≤ qb {0} 0 a u (∑ i, d i • v i) (∑ i, d i • v i)
  generalize ∑ i, d i • v i = f at *
  --> f : Fn;  sm : Sm {0} f;  cl : Cls sym 0 f  ⊢ E * ip {0} f f ≤ qb {0} 0 a u f f
  have cf : ContDiff ℝ 1 fun w => f (update 0 0 w) := sm.c.comp (contDiff_update 1 _ _)
  obtain ⟨q1, q2⟩ := qdens_int sm (mem_singleton_self 0) a u E
  --> q1 : Dec {0} 2 (qdens 0 a u E f);  q2 : II {0} (qdens 0 a u E f) 0 = qb {0} 0 a u f f - E * ip {0} f f
  have e : (edens a u E fun w => f (update 0 0 w)) = fun w => qdens 0 a u E f (update 0 0 w) := by
    funext w
    --> w : Space  ⊢ edens a u E (fun w => f (update 0 0 w)) w = qdens 0 a u E f (update 0 0 w)
    have this (k) := ((cf.differentiable one_ne_zero w).hasFDerivAt.hasLineDerivAt (e3 k)).unique (line_fiber sm.df 0 0 k w)
    --> this : ∀ (k : Fin 3), (fderiv ℝ (fun w => f (update 0 0 w)) w) (e3 k) = D (ev 0 k) f (update 0 0 w)
    simp only [edens, this, qdens, Us, Vn, cn, Pi.add_apply, Pi.sub_apply, Pi.mul_apply, Pi.neg_apply, Pi.ofNat_apply, Pi.smul_apply,
      Finset.sum_apply, smul_eq_mul, update_self, sq]; ring
  have := hd cf (e ▸ q1.int (mem_singleton_self 0) 0) (ang (fun w => f (update 0 0 w)) fun g s r w => cl g s r 0 w)
  --> this : 0 ≤ ∫ (w : Space), edens a u E (fun w => f (update 0 0 w)) w
  rw [e] at this
  --> this : 0 ≤ ∫ (w : Space), (fun w => qdens 0 a u E f (update 0 0 w)) w
  rw [II_single] at q2
  --> q2 : I 0 (qdens 0 a u E f) 0 = qb {0} 0 a u f f - E * ip {0} f f
  exact sub_nonneg.1 (this.trans_eq q2)

def oe (t : Fin 2) : ℝ := ![-103.33408, -41.35589] t

structure Orb (o : Fin 2 → Fn) : Prop where
  sm : ∀ t, Sm {0} (o t)
  inv : ∀ t, Inv (o t)
  unit : ∀ t u, ip {0} (o t) (o u) = if t = u then 1 else 0
  res : ∀ t f, Sm {0} f → |hf {0} 0 f (o t) - oe t * ip {0} f (o t)| ≤ 0.003 * nm {0} f
  scr : ∀ t, nm {0} (Us 0 * o t - cst (![6.18, 0.667] t) * o t) ≤ ![1.3, 0.06] t
  t0 : Tf {0} 0 (o 0) (o 0) ≤ 98.05
  t1 : Tf {0} 0 (o 1) (o 1) ≤ 32.05
  t01 : |Tf {0} 0 (o 0) (o 1)| ≤ 0.05

variable {o : Fin 2 → Fn}
def Wc (o : Fin 2 → Fn) (c : ℕ) (f : Fn) : Prop := (Sm {0} f ∧ Cls c 0 f) ∧ ∀ t, ip {0} (o t) f = 0
lemma Orb.cl (h : Orb o) (c) : Cl (Wc o c) :=
  have k := (cl_sm {0}).and (cl_cls c 0)
  ⟨⟨k.zero, by simp⟩, fun x y => ⟨k.add x.1 y.1, fun t => by rw [(bil_ip _).add (h.sm t) x.1.1 y.1.1, x.2, y.2, add_zero]⟩,
    fun c x => ⟨k.smul c x.1, fun t => by rw [ip_smul, x.2, mul_zero]⟩⟩

lemma Orb.expand (h : Orb o) {B : Fn → Fn → ℝ} (b : Bil (Sm {0}) B) (s : Sm {0} f) (c d : ℝ) :
    B (c • o 0 + (d • o 1 + f)) (c • o 0 + (d • o 1 + f)) = c ^ 2 * B (o 0) (o 0) + d ^ 2 * B (o 1) (o 1) + 2 * (c * d * B (o 0) (o 1)) +
      2 * (c * B (o 0) f) + 2 * (d * B (o 1) f) + B f f := by
  rw [b.sq (cl_sm _) (h.sm 0) (((h.sm 1).smul d).add s), b.sq (cl_sm _) (h.sm 1) s, b.add (h.sm 0) ((h.sm 1).smul d) s, b.smul]; /-> ⊢ c ^ 2 * B (o 0) (o 0) + 2 * c * (d * B (o 0) (o 1) + B (o 0) f) + (d ^ 2 * B (o 1) (o 1) + 2 * d * B (o 1) f + B f f) = … -/ ring

lemma amgm {x r n : ℝ} (c : ℝ) (hr : 0 ≤ r) (h : |x| ≤ r * |n|) : -(r * (c ^ 2 + n ^ 2)) ≤ 2 * (c * x) ∧ 2 * (c * x) ≤ r * (c ^ 2 + n ^ 2) := by
  rw [← abs_le, abs_mul, abs_mul, abs_two, ← sq_abs c, ← sq_abs n]
  --> ⊢ 2 * (|c| * |x|) ≤ r * (|c| ^ 2 + |n| ^ 2)
  linarith [mul_le_mul_of_nonneg_left h (abs_nonneg c), mul_nonneg hr (sq_nonneg (|c| - |n|))]

lemma Orb.split (h : Orb o) (s : Sm {0} f) (z : ∀ t, ip {0} (o t) f = 0) (c d : ℝ) :
    ip {0} (c • o 0 + (d • o 1 + f)) (c • o 0 + (d • o 1 + f)) = c ^ 2 + d ^ 2 + ip {0} f f ∧
    |hf {0} 0 (c • o 0 + (d • o 1 + f)) (c • o 0 + (d • o 1 + f)) - (oe 0 * c ^ 2 + oe 1 * d ^ 2 + hf {0} 0 f f)| ≤
      0.009 * (c ^ 2 + d ^ 2) + 0.006 * ip {0} f f := by
  have b := bil_h (mem_singleton_self 0)
  --> b : Bil (Sm {0}) (hf {0} 0)
  refine ⟨by rw [h.expand (bil_ip _) s]; simp [h.unit, z], ?_⟩
  --> ⊢ |hf {0} 0 (c • o 0 + (d • o 1 + f)) (c • o 0 + (d • o 1 + f)) - (oe 0 * c ^ 2 + oe 1 * d ^ 2 + hf {0} 0 f f)| ≤ 9e-3 * (c ^ 2 + d ^ 2) + 6e-3 * ip {0} f f
  have r (t u) : |hf {0} 0 (o u) (o t) - oe t * ip {0} (o u) (o t)| ≤ 0.003 := by simpa [nm, h.unit u u] using h.res t _ (h.sm u)
  have k (t) : |hf {0} 0 (o t) f| ≤ 0.003 * |nm {0} f| := by
    simpa [ip_comm _ f, z, b.comm f, abs_of_nonneg (nm_nonneg _ _)] using h.res t f s
  have m (t u) (c d : ℝ) := amgm (x := d * (hf {0} 0 (o u) (o t) - oe t * ip {0} (o u) (o t))) (r := 0.003) (n := d) c (by norm_num)
    (by rw [abs_mul, mul_comm]; gcongr; /-> t u : Fin 2  ⊢ |hf {0} 0 (o u) (o t) - oe t * ip {0} (o u) (o t)| ≤ 3e-3 -/ exact r t u)
  --> m : ∀ (t u : Fin 2) (c d : ℝ), -(3e-3 * (c ^ 2 + d ^ 2)) ≤ 2 * (c * (d * (hf {0} 0 (o u) (o t) - oe t * ip {0} (o u) (o t)))) ∧ 2 * (c * (d * (hf {0} 0 (o u) (o t) - oe t * ip {0} (o u) (o t)))) ≤ 3e-3 * (c ^ 2 + d ^ 2)
  have m0 := m 0 0 c c; have m1 := m 1 1 d d; have m2 := m 1 0 c d
  --> m0 : -(3e-3 * (c ^ 2 + c ^ 2)) ≤ 2 * (c * (c * (hf {0} 0 (o 0) (o 0) - oe 0 * ip {0} (o 0) (o 0)))) ∧ 2 * (c * (c * (hf {0} 0 (o 0) (o 0) - oe 0 * ip {0} (o 0) (o 0)))) ≤ 3e-3 * (c ^ 2 + c ^ 2)
  --> m1 : -(3e-3 * (d ^ 2 + d ^ 2)) ≤ 2 * (d * (d * (hf {0} 0 (o 1) (o 1) - oe 1 * ip {0} (o 1) (o 1)))) ∧ 2 * (d * (d * (hf {0} 0 (o 1) (o 1) - oe 1 * ip {0} (o 1) (o 1)))) ≤ 3e-3 * (d ^ 2 + d ^ 2)
  --> m2 : -(3e-3 * (c ^ 2 + d ^ 2)) ≤ 2 * (c * (d * (hf {0} 0 (o 0) (o 1) - oe 1 * ip {0} (o 0) (o 1)))) ∧ 2 * (c * (d * (hf {0} 0 (o 0) (o 1) - oe 1 * ip {0} (o 0) (o 1)))) ≤ 3e-3 * (c ^ 2 + d ^ 2)
  have k0 := amgm c (by norm_num) (k 0); have k1 := amgm d (by norm_num) (k 1)
  --> k0 : -(3e-3 * (c ^ 2 + nm {0} f ^ 2)) ≤ 2 * (c * hf {0} 0 (o 0) f) ∧ 2 * (c * hf {0} 0 (o 0) f) ≤ 3e-3 * (c ^ 2 + nm {0} f ^ 2)
  --> k1 : -(3e-3 * (d ^ 2 + nm {0} f ^ 2)) ≤ 2 * (d * hf {0} 0 (o 1) f) ∧ 2 * (d * hf {0} 0 (o 1) f) ≤ 3e-3 * (d ^ 2 + nm {0} f ^ 2)
  simp only [h.unit, if_true, zero_ne_one, if_false, nm_sq] at m0 m1 m2 k0 k1
  --> m0 : -(3e-3 * (c ^ 2 + c ^ 2)) ≤ 2 * (c * (c * (hf {0} 0 (o 0) (o 0) - oe 0 * 1))) ∧ 2 * (c * (c * (hf {0} 0 (o 0) (o 0) - oe 0 * 1))) ≤ 3e-3 * (c ^ 2 + c ^ 2)
  --> m1 : -(3e-3 * (d ^ 2 + d ^ 2)) ≤ 2 * (d * (d * (hf {0} 0 (o 1) (o 1) - oe 1 * 1))) ∧ 2 * (d * (d * (hf {0} 0 (o 1) (o 1) - oe 1 * 1))) ≤ 3e-3 * (d ^ 2 + d ^ 2)
  --> m2 : -(3e-3 * (c ^ 2 + d ^ 2)) ≤ 2 * (c * (d * (hf {0} 0 (o 0) (o 1) - oe 1 * 0))) ∧ 2 * (c * (d * (hf {0} 0 (o 0) (o 1) - oe 1 * 0))) ≤ 3e-3 * (c ^ 2 + d ^ 2)
  --> k0 : -(3e-3 * (c ^ 2 + ip {0} f f)) ≤ 2 * (c * hf {0} 0 (o 0) f) ∧ 2 * (c * hf {0} 0 (o 0) f) ≤ 3e-3 * (c ^ 2 + ip {0} f f)
  --> k1 : -(3e-3 * (d ^ 2 + ip {0} f f)) ≤ 2 * (d * hf {0} 0 (o 1) f) ∧ 2 * (d * hf {0} 0 (o 1) f) ≤ 3e-3 * (d ^ 2 + ip {0} f f)
  rw [h.expand b s, abs_le]
  constructor <;> linarith [m0.1, m0.2, m1.1, m1.2, m2.1, m2.2, k0.1, k0.2, k1.1, k1.2]

lemma Orb.usplit (h : Orb o) (s : Sm {0} f) (z : ∀ t, ip {0} (o t) f = 0) (c d : ℝ) :
    uf {0} 0 (c • o 0 + (d • o 1 + f)) (c • o 0 + (d • o 1 + f)) ≤ 26.5 * c ^ 2 + 0.85 * d ^ 2 + uf {0} 0 f f + 0.15 * ip {0} f f ∧
    -2000 * c ^ 2 + 0.54 * d ^ 2 + uf {0} 0 f f - 0.061 * ip {0} f f ≤ uf {0} 0 (c • o 0 + (d • o 1 + f)) (c • o 0 + (d • o 1 + f)) := by
  have r (t) {g} (s : Sm {0} g) (c d : ℝ) : |c * d * (uf {0} 0 g (o t) - ![6.18, 0.667] t * ip {0} g (o t))| ≤ |c| * |d| * (nm {0} g * ![1.3, 0.06] t) := by
    have k := (ip_le s.g1 (((h.sm t).g1.us 0).sub ((h.sm t).g1.smul (![6.18, 0.667] t)))).trans (mul_le_mul_of_nonneg_left (h.scr t) (nm_nonneg _ _))
    --> k : |ip {0} g (Us 0 * o t - ![6.18, 0.667] t • o t)| ≤ nm {0} g * ![1.3, 6e-2] t
    rw [ip_sub s.g1 ((h.sm t).g1.us 0) ((h.sm t).g1.smul _), ip_smul] at k
    --> k : |ip {0} g (Us 0 * o t) - ![6.18, 0.667] t * ip {0} g (o t)| ≤ nm {0} g * ![1.3, 6e-2] t
    rw [abs_mul, abs_mul]; /-> ⊢ |c| * |d| * |uf {0} 0 g (o t) - ![6.18, 0.667] t * ip {0} g (o t)| ≤ |c| * |d| * (nm {0} g * ![1.3, 6e-2] t) -/ exact mul_le_mul_of_nonneg_left k (by positivity)
  have n (t) : nm {0} (o t) = 1 := by simp [nm, h.unit]
  have a0 := abs_le.1 (r 0 (h.sm 0) c c); have a1 := abs_le.1 (r 1 (h.sm 1) d d); have a2 := abs_le.1 (r 1 (h.sm 0) c d)
  --> a0 : -(|c| * |c| * (nm {0} (o 0) * ![1.3, 6e-2] 0)) ≤ c * c * (uf {0} 0 (o 0) (o 0) - ![6.18, 0.667] 0 * ip {0} (o 0) (o 0)) ∧ c * c * (uf {0} 0 (o 0) (o 0) - ![6.18, 0.667] 0 * ip {0} (o 0) (o 0)) ≤ |c| * |c| * (nm {0} (o 0) * ![1.3, 6e-2] 0)
  --> a1 : -(|d| * |d| * (nm {0} (o 1) * ![1.3, 6e-2] 1)) ≤ d * d * (uf {0} 0 (o 1) (o 1) - ![6.18, 0.667] 1 * ip {0} (o 1) (o 1)) ∧ d * d * (uf {0} 0 (o 1) (o 1) - ![6.18, 0.667] 1 * ip {0} (o 1) (o 1)) ≤ |d| * |d| * (nm {0} (o 1) * ![1.3, 6e-2] 1)
  --> a2 : -(|c| * |d| * (nm {0} (o 0) * ![1.3, 6e-2] 1)) ≤ c * d * (uf {0} 0 (o 0) (o 1) - ![6.18, 0.667] 1 * ip {0} (o 0) (o 1)) ∧ c * d * (uf {0} 0 (o 0) (o 1) - ![6.18, 0.667] 1 * ip {0} (o 0) (o 1)) ≤ |c| * |d| * (nm {0} (o 0) * ![1.3, 6e-2] 1)
  have a3 := abs_le.1 (r 0 s c 1); have a4 := abs_le.1 (r 1 s d 1)
  --> a3 : -(|c| * |1| * (nm {0} f * ![1.3, 6e-2] 0)) ≤ c * 1 * (uf {0} 0 f (o 0) - ![6.18, 0.667] 0 * ip {0} f (o 0)) ∧ c * 1 * (uf {0} 0 f (o 0) - ![6.18, 0.667] 0 * ip {0} f (o 0)) ≤ |c| * |1| * (nm {0} f * ![1.3, 6e-2] 0)
  --> a4 : -(|d| * |1| * (nm {0} f * ![1.3, 6e-2] 1)) ≤ d * 1 * (uf {0} 0 f (o 1) - ![6.18, 0.667] 1 * ip {0} f (o 1)) ∧ d * 1 * (uf {0} 0 f (o 1) - ![6.18, 0.667] 1 * ip {0} f (o 1)) ≤ |d| * |1| * (nm {0} f * ![1.3, 6e-2] 1)
  simp only [n, h.unit, if_true, zero_ne_one, if_false, ip_comm _ f, z, (bil_u _ _).comm f, Matrix.cons_val_zero, Matrix.cons_val_one, abs_one] at a0 a1 a2 a3 a4
  --> a0 : -(|c| * |c| * (1 * 1.3)) ≤ c * c * (uf {0} 0 (o 0) (o 0) - 6.18 * 1) ∧ c * c * (uf {0} 0 (o 0) (o 0) - 6.18 * 1) ≤ |c| * |c| * (1 * 1.3)
  --> a1 : -(|d| * |d| * (1 * 6e-2)) ≤ d * d * (uf {0} 0 (o 1) (o 1) - 0.667 * 1) ∧ d * d * (uf {0} 0 (o 1) (o 1) - 0.667 * 1) ≤ |d| * |d| * (1 * 6e-2)
  --> a2 : -(|c| * |d| * (1 * 6e-2)) ≤ c * d * (uf {0} 0 (o 0) (o 1) - 0.667 * 0) ∧ c * d * (uf {0} 0 (o 0) (o 1) - 0.667 * 0) ≤ |c| * |d| * (1 * 6e-2)
  --> a3 : -(|c| * 1 * (nm {0} f * 1.3)) ≤ c * 1 * (uf {0} 0 (o 0) f - 6.18 * 0) ∧ c * 1 * (uf {0} 0 (o 0) f - 6.18 * 0) ≤ |c| * 1 * (nm {0} f * 1.3)
  --> a4 : -(|d| * 1 * (nm {0} f * 6e-2)) ≤ d * 1 * (uf {0} 0 (o 1) f - 0.667 * 0) ∧ d * 1 * (uf {0} 0 (o 1) f - 0.667 * 0) ≤ |d| * 1 * (nm {0} f * 6e-2)
  rw [h.expand (bil_u _ _) s, ← nm_sq]
  --> ⊢ c ^ 2 * uf {0} 0 (o 0) (o 0) + d ^ 2 * uf {0} 0 (o 1) (o 1) + 2 * (c * d * uf {0} 0 (o 0) (o 1)) + 2 * (c * uf {0} 0 (o 0) f) + 2 * (d * uf {0} 0 (o 1) f) + uf {0} 0 f f ≤ … + 0.15 * nm {0} f ^ 2 ∧ … - 61e-3 * nm {0} f ^ 2 ≤ c ^ 2 * uf {0} 0 (o 0) (o 0) + d ^ 2 * uf {0} 0 (o 1) (o 1) + 2 * (c * d * uf {0} 0 (o 0) (o 1)) + 2 * (c * uf {0} 0 (o 0) f) + 2 * (d * uf {0} 0 (o 1) f) + uf {0} 0 f f
  constructor
  --> ⊢ c ^ 2 * uf {0} 0 (o 0) (o 0) + d ^ 2 * uf {0} 0 (o 1) (o 1) + 2 * (c * d * uf {0} 0 (o 0) (o 1)) + 2 * (c * uf {0} 0 (o 0) f) + 2 * (d * uf {0} 0 (o 1) f) + uf {0} 0 f f ≤ 26.5 * c ^ 2 + 0.85 * d ^ 2 + uf {0} 0 f f + 0.15 * nm {0} f ^ 2
  · linarith [a0.2, a1.2, a2.2, a3.2, a4.2, sq_abs c, sq_abs d, sq_nonneg c, sq_nonneg d, sq_nonneg (|c| - |d|), sq_nonneg (|d| - nm {0} f),
      sq_nonneg (1.3 * |c| - 0.09 * nm {0} f)]
  --> ⊢ -2000 * c ^ 2 + 0.54 * d ^ 2 + uf {0} 0 f f - 61e-3 * nm {0} f ^ 2 ≤ c ^ 2 * uf {0} 0 (o 0) (o 0) + d ^ 2 * uf {0} 0 (o 1) (o 1) + 2 * (c * d * uf {0} 0 (o 0) (o 1)) + 2 * (c * uf {0} 0 (o 0) f) + 2 * (d * uf {0} 0 (o 1) f) + uf {0} 0 f f
  · linarith [a0.1, a1.1, a2.1, a3.1, a4.1, sq_abs c, sq_abs d, sq_nonneg c, sq_nonneg d, sq_nonneg (60 * |c| - |d|), sq_nonneg (|d| - nm {0} f),
      sq_nonneg (1300 * |c| - nm {0} f)]

def Red (o : Fin 2 → Fn) (c n : ℕ) (a μ : ℝ) : Prop := Cnt (Wc o c) n fun f => μ * ip {0} f f ≤ qa {0} 0 a f f

lemma Inv.one (h : Inv f) (d : Dep {i} f) {g} (hg : Iso g) (x w) : f (update x i (g w)) = f (update x i w) :=
  (d.eq (by simp)).trans (h g hg _)

lemma reduced_pos {c sym n : ℕ} (H : Numerics.reduced c sym a ≤ n) (hn : n < 1000) : 0 < a := by
  unfold Numerics.reduced at H
  --> H : (if 0 < a ∧ a < Numerics.spare c ∧ Numerics.spare c * a / (Numerics.spare c - a) * 98.1 - 103.33 + 26.5 * Numerics.boost a < Numerics.level c ∧ Numerics.spare c * a / (Numerics.spare c - a) * 32.1 - 41.35 + 0.85 * Numerics.boost a < Numerics.level c then Numerics.counted c sym (Numerics.spare c) (Numerics.boost a) (Numerics.level c + 6e-3 + 0.15 * Numerics.boost a) else 1000) ≤ n
  split_ifs at H with k
  --> k : 0 < a ∧ a < Numerics.spare c ∧ Numerics.spare c * a / (Numerics.spare c - a) * 98.1 - 103.33 + 26.5 * Numerics.boost a < Numerics.level c ∧ Numerics.spare c * a / (Numerics.spare c - a) * 32.1 - 41.35 + 0.85 * Numerics.boost a < Numerics.level c
  --> H : Numerics.counted c sym (Numerics.spare c) (Numerics.boost a) (Numerics.level c + 6e-3 + 0.15 * Numerics.boost a) ≤ n
  exacts [k.1, by omega]

theorem Orb.red (h : Orb o) {c sym n : ℕ} (hs : sym = 0 ∨ sym = 1 ∨ sym = 4) (H : Numerics.reduced c sym a ≤ n + 2) (hn : n < 100) :
    Red o sym n a (Numerics.level c) := by
  unfold Numerics.reduced at H
  --> H : (if 0 < a ∧ a < Numerics.spare c ∧ Numerics.spare c * a / (Numerics.spare c - a) * 98.1 - 103.33 + 26.5 * Numerics.boost a < Numerics.level c ∧ Numerics.spare c * a / (Numerics.spare c - a) * 32.1 - 41.35 + 0.85 * Numerics.boost a < Numerics.level c then Numerics.counted c sym (Numerics.spare c) (Numerics.boost a) (Numerics.level c + 6e-3 + 0.15 * Numerics.boost a) else 1000) ≤ n + 2
  split_ifs at H with k
  swap; /-> k : ¬(0 < a ∧ a < Numerics.spare c ∧ Numerics.spare c * a / (Numerics.spare c - a) * 98.1 - 103.33 + 26.5 * Numerics.boost a < Numerics.level c ∧ Numerics.spare c * a / (Numerics.spare c - a) * 32.1 - 41.35 + 0.85 * Numerics.boost a < Numerics.level c);  H : 1000 ≤ n + 2 -/ · omega
  --> k : 0 < a ∧ a < Numerics.spare c ∧ Numerics.spare c * a / (Numerics.spare c - a) * 98.1 - 103.33 + 26.5 * Numerics.boost a < Numerics.level c ∧ Numerics.spare c * a / (Numerics.spare c - a) * 32.1 - 41.35 + 0.85 * Numerics.boost a < Numerics.level c
  --> H : Numerics.counted c sym (Numerics.spare c) (Numerics.boost a) (Numerics.level c + 6e-3 + 0.15 * Numerics.boost a) ≤ n + 2
  generalize Numerics.spare c = A at *
  --> A : ℝ
  --> k : 0 < a ∧ a < A ∧ A * a / (A - a) * 98.1 - 103.33 + 26.5 * Numerics.boost a < Numerics.level c ∧ A * a / (A - a) * 32.1 - 41.35 + 0.85 * Numerics.boost a < Numerics.level c
  --> H : Numerics.counted c sym A (Numerics.boost a) (Numerics.level c + 6e-3 + 0.15 * Numerics.boost a) ≤ n + 2
  generalize Numerics.level c = μ at *
  --> μ : ℝ;  k : 0 < a ∧ a < A ∧ … < μ ∧ … < μ
  --> H : Numerics.counted c sym A (Numerics.boost a) (μ + 6e-3 + 0.15 * Numerics.boost a) ≤ n + 2
  --> ⊢ Red o sym n a μ
  obtain ⟨a0, a1, k0, k1⟩ := k
  --> a0 : 0 < a;  a1 : a < A;  k0 : A * a / (A - a) * 98.1 - 103.33 + 26.5 * Numerics.boost a < μ
  --> k1 : A * a / (A - a) * 32.1 - 41.35 + 0.85 * Numerics.boost a < μ
  have oc (t) : Sm {0} (o t) ∧ Cls sym 0 (o t) := ⟨h.sm t, fun g s r x w => by
    --> t : Fin 2;  g : Space → Space;  s : ℝ;  r : Rel sym g s;  x : Fin 4 → Space;  w : Space
    --> ⊢ o t (update x 0 (g w)) = s * o t (update x 0 w)
    obtain ⟨hg, rfl⟩ : Iso g ∧ s = 1 := by
      rcases r with r | r | r | r
      --> r : sym = 1 ∧ (g = rx ∨ g = ry) ∧ s = 1
      exacts [⟨.inr r.2.1, r.2.2⟩, by omega, by omega, ⟨.inl r.2.1, r.2.2⟩]
    --> ⊢ o t (update x 0 (g w)) = 1 * o t (update x 0 w)
    rw [one_mul, (h.inv t).one (h.sm t).g.2 hg]⟩
  intro v hv
  --> v : Fin (n + 1) → Fn;  hv : ∀ (i : Fin (n + 1)), Wc o sym (v i)
  --> ⊢ ∃ c, c ≠ 0 ∧ (fun f => μ * ip {0} f f ≤ qa {0} 0 a f f) (∑ i, c i • v i)
  obtain ⟨e, e0, he⟩ := count_fn (by omega) H (by omega) (Fin.cons (o 0) (Fin.cons (o 1) v))
    (Fin.cases (oc 0) (Fin.cases (oc 1) fun i => (hv i).1))
  --> e : Fin (n + 2 + 1) → ℝ;  e0 : e ≠ 0
  --> he : (μ + 6e-3 + 0.15 * Numerics.boost a) * ip {0} (∑ i, e i • Fin.cons (o 0) (Fin.cons (o 1) v) i) (∑ i, e i • Fin.cons (o 0) (Fin.cons (o 1) v) i) ≤ qb {0} 0 A (Numerics.boost a) (∑ i, e i • Fin.cons (o 0) (Fin.cons (o 1) v) i) (∑ i, e i • Fin.cons (o 0) (Fin.cons (o 1) v) i)
  rw [Fin.sum_univ_succ, Fin.sum_univ_succ] at he
  simp only [Fin.cons_zero, Fin.cons_succ] at he
  --> he : … * ip {0} (e 0 • o 0 + (e (Fin.succ 0) • o 1 + ∑ x, e x.succ.succ • v x)) (e 0 • o 0 + (e (Fin.succ 0) • o 1 + ∑ x, e x.succ.succ • v x)) ≤ qb {0} 0 A (Numerics.boost a) (e 0 • o 0 + (e (Fin.succ 0) • o 1 + ∑ x, e x.succ.succ • v x)) (e 0 • o 0 + (e (Fin.succ 0) • o 1 + ∑ x, e x.succ.succ • v x))
  obtain ⟨⟨s, -⟩, z⟩ := (h.cl sym).sum univ (fun i => e i.succ.succ) hv
  --> z : ∀ (t : Fin 2), ip {0} (o t) (∑ i, e i.succ.succ • v i) = 0;  s : Sm {0} (∑ i, e i.succ.succ • v i)
  have key {f : Fn} (s : Sm {0} f) (z : ∀ t, ip {0} (o t) f = 0) {c d : ℝ}
      (he : (μ + 0.006 + 0.15 * Numerics.boost a) * ip {0} (c • o 0 + (d • o 1 + f)) (c • o 0 + (d • o 1 + f)) ≤ qb {0} 0 A (Numerics.boost a) (c • o 0 + (d • o 1 + f)) (c • o 0 + (d • o 1 + f))) :
      0.001 * (c ^ 2 + d ^ 2) + μ * ip {0} f f ≤ qa {0} 0 a f f := by
    obtain ⟨p1, p2⟩ := h.split s z c d
    --> p1 : ip {0} (c • o 0 + (d • o 1 + f)) (c • o 0 + (d • o 1 + f)) = c ^ 2 + d ^ 2 + ip {0} f f
    --> p2 : |hf {0} 0 (c • o 0 + (d • o 1 + f)) (c • o 0 + (d • o 1 + f)) - (oe 0 * c ^ 2 + oe 1 * d ^ 2 + hf {0} 0 f f)| ≤ 9e-3 * (c ^ 2 + d ^ 2) + 6e-3 * ip {0} f f
    have p2 := (abs_le.1 p2).2
    --> p2 : hf {0} 0 (c • o 0 + (d • o 1 + f)) (c • o 0 + (d • o 1 + f)) - (oe 0 * c ^ 2 + oe 1 * d ^ 2 + hf {0} 0 f f) ≤ 9e-3 * (c ^ 2 + d ^ 2) + 6e-3 * ip {0} f f
    have aa := sub_pos.2 a1
    --> aa : 0 < A - a
    have A0 := a0.trans a1
    --> A0 : 0 < A
    have t1 := Tf_nonneg {0} 0 ((A / (A - a) * c) • o 0 + ((A / (A - a) * d) • o 1 + f))
    --> t1 : 0 ≤ Tf {0} 0 ((A / (A - a) * c) • o 0 + ((A / (A - a) * d) • o 1 + f)) ((A / (A - a) * c) • o 0 + ((A / (A - a) * d) • o 1 + f))
    have p3 := mul_le_mul_of_nonneg_left (h.usplit s z c d).1 (boost_nonneg a)
    --> p3 : Numerics.boost a * uf {0} 0 (c • o 0 + (d • o 1 + f)) (c • o 0 + (d • o 1 + f)) ≤ Numerics.boost a * (26.5 * c ^ 2 + 0.85 * d ^ 2 + uf {0} 0 f f + 0.15 * ip {0} f f)
    rw [qb, p1] at he
    --> he : … * (c ^ 2 + d ^ 2 + ip {0} f f) ≤ hf {0} 0 (c • o 0 + (d • o 1 + f)) (c • o 0 + (d • o 1 + f)) - A * Tf {0} 0 (c • o 0 + (d • o 1 + f)) (c • o 0 + (d • o 1 + f)) + Numerics.boost a * uf {0} 0 (c • o 0 + (d • o 1 + f)) (c • o 0 + (d • o 1 + f))
    rw [h.expand (bil_T _ _) s] at t1 he
    --> he : … ≤ … - A * (c ^ 2 * Tf {0} 0 (o 0) (o 0) + d ^ 2 * Tf {0} 0 (o 1) (o 1) + 2 * (c * d * Tf {0} 0 (o 0) (o 1)) + 2 * (c * Tf {0} 0 (o 0) f) + 2 * (d * Tf {0} 0 (o 1) f) + Tf {0} 0 f f) + …
    --> t1 : 0 ≤ (A / (A - a) * c) ^ 2 * Tf {0} 0 (o 0) (o 0) + (A / (A - a) * d) ^ 2 * Tf {0} 0 (o 1) (o 1) + 2 * (A / (A - a) * c * (A / (A - a) * d) * Tf {0} 0 (o 0) (o 1)) + 2 * (A / (A - a) * c * Tf {0} 0 (o 0) f) + 2 * (A / (A - a) * d * Tf {0} 0 (o 1) f) + Tf {0} 0 f f
    set U := c ^ 2 * Tf {0} 0 (o 0) (o 0) + d ^ 2 * Tf {0} 0 (o 1) (o 1) + 2 * (c * d * Tf {0} 0 (o 0) (o 1)) with hU
    have t2 : a * Tf {0} 0 f f ≤ A * (U + 2 * (c * Tf {0} 0 (o 0) f) + 2 * (d * Tf {0} 0 (o 1) f) + Tf {0} 0 f f) + A * a / (A - a) * U := by
      rw [← sub_nonneg]; refine (mul_nonneg aa.le t1).trans_eq ?_
      --> ⊢ (A - a) * ((A / (A - a) * c) ^ 2 * Tf {0} 0 (o 0) (o 0) + (A / (A - a) * d) ^ 2 * Tf {0} 0 (o 1) (o 1) + 2 * (A / (A - a) * c * (A / (A - a) * d) * Tf {0} 0 (o 0) (o 1)) + 2 * (A / (A - a) * c * Tf {0} 0 (o 0) f) + 2 * (A / (A - a) * d * Tf {0} 0 (o 1) f) + Tf {0} 0 f f) = … - a * Tf {0} 0 f f
      rw [hU]; field_simp; ring
    have t3 : U ≤ 98.1 * c ^ 2 + 32.1 * d ^ 2 := by
      have := (amgm (x := d * Tf {0} 0 (o 0) (o 1)) (r := 0.05) (n := d) c (by norm_num) (by rw [abs_mul, mul_comm]; gcongr; exact h.t01)).2
      --> this : 2 * (c * (d * Tf {0} 0 (o 0) (o 1))) ≤ 5e-2 * (c ^ 2 + d ^ 2)
      linarith [mul_le_mul_of_nonneg_left h.t0 (sq_nonneg c), mul_le_mul_of_nonneg_left h.t1 (sq_nonneg d)]
    have t4 := mul_le_mul_of_nonneg_left t3 (show 0 ≤ A * a / (A - a) by positivity)
    --> t4 : A * a / (A - a) * U ≤ A * a / (A - a) * (98.1 * c ^ 2 + 32.1 * d ^ 2)
    generalize A * a / (A - a) = κ at *
    --> κ : ℝ;  k0 : κ * 98.1 - 103.33 + 26.5 * Numerics.boost a < μ
    --> k1 : κ * 32.1 - 41.35 + 0.85 * Numerics.boost a < μ
    --> t2 : a * Tf {0} 0 f f ≤ A * (U + 2 * (c * Tf {0} 0 (o 0) f) + 2 * (d * Tf {0} 0 (o 1) f) + Tf {0} 0 f f) + κ * U
    --> t4 : κ * U ≤ κ * (98.1 * c ^ 2 + 32.1 * d ^ 2)
    simp only [oe, Matrix.cons_val_zero, Matrix.cons_val_one] at p2
    --> p2 : … - (-103.33408 * c ^ 2 + -41.35589 * d ^ 2 + hf {0} 0 f f) ≤ …
    unfold qa qb
    --> ⊢ 1e-3 * (c ^ 2 + d ^ 2) + μ * ip {0} f f ≤ hf {0} 0 f f - a * Tf {0} 0 f f + Numerics.boost a * uf {0} 0 f f
    linarith [mul_le_mul_of_nonneg_left k0.le (sq_nonneg c), mul_le_mul_of_nonneg_left k1.le (sq_nonneg d), sq_nonneg c, sq_nonneg d,
      mul_nonneg (boost_nonneg a) (sq_nonneg c), mul_nonneg (boost_nonneg a) (sq_nonneg d)]
  have k := key s z he
  --> k : 1e-3 * (e 0 ^ 2 + e (Fin.succ 0) ^ 2) + μ * ip {0} (∑ i, e i.succ.succ • v i) (∑ i, e i.succ.succ • v i) ≤ qa {0} 0 a (∑ i, e i.succ.succ • v i) (∑ i, e i.succ.succ • v i)
  refine ⟨fun i => e i.succ.succ, fun zz => ?_, le_trans (le_add_of_nonneg_left (by positivity)) k⟩
  --> zz : (fun i => e i.succ.succ) = 0  ⊢ False
  have zz (i : Fin _) : e i.succ.succ = 0 := congrFun zz i
  simp only [zz, zero_smul, sum_const_zero, ip_zero, (bil_q (mem_singleton_self 0) a).zero] at k
  --> k : 1e-3 * (e 0 ^ 2 + e (Fin.succ 0) ^ 2) + μ * 0 ≤ 0
  exact e0 (funext (Fin.cases (sq_eq_zero_iff.1 (by linarith [sq_nonneg (e 0), sq_nonneg (e (Fin.succ 0))]))
    (Fin.cases (sq_eq_zero_iff.1 (by linarith [sq_nonneg (e 0), sq_nonneg (e (Fin.succ 0))])) zz)))

def Two (o : Fin 2 → Fn) (c J : ℕ) (a μ0 μ1 : ℝ) (b : ℕ → Fn) : Prop := Ortho (Wc o c) (ip {0}) b ∧ μ0 ≤ μ1 ∧
  ∀ f, Wc o c f → (μ1 - 0.000001) * ip {0} f f - (μ1 - μ0) * ∑ j ∈ range J, ip {0} (b j) f ^ 2 ≤ qa {0} 0 a f f

lemma Red.all {c : ℕ} {μ : ℝ} (r : Red o c 0 a μ) (w : Wc o c f) : μ * ip {0} f f ≤ qa {0} 0 a f f :=
  Cnt.all r ((bil_q (mem_singleton_self 0) a).mono fun _ h => h.1.1) ((bil_ip _).mono fun _ h => h.1.1) w
lemma cls0 (i F) : Cls 0 i F := fun _ _ r => by simp [Rel] at r

lemma Orb.two (h : Orb o) {c J : ℕ} {μ0 μ1 : ℝ} (l : μ0 ≤ μ1) (r0 : ∀ f, Wc o c f → μ0 * ip {0} f f ≤ qa {0} 0 a f f) (r1 : Red o c J a μ1) :
    ∃ b, Two o c J a μ0 μ1 b := by
  obtain ⟨b, ob, hb⟩ := family J (Wc o c) (fun j => if j < J then μ0 else μ1) 0.000001 (by norm_num) (h.cl c)
    ((bil_ip _).mono fun _ h => h.1.1) ((bil_q (mem_singleton_self 0) a).mono fun _ h => h.1.1) (fun _ _ => ip_nonneg _ _) fun j hj => by
      --> j : ℕ;  hj : j ≤ J
      --> ⊢ ((if j < J then μ0 else μ1) ≤ if J < J then μ0 else μ1) ∧ Cnt (Wc o c) j fun x => (if j < J then μ0 else μ1) * ip {0} x x ≤ qa {0} 0 a x x
      rcases hj.lt_or_eq with k | rfl
      --> k : j < J
      · simp only [k, if_true, lt_irrefl, if_false]
        --> ⊢ μ0 ≤ μ1 ∧ Cnt (Wc o c) j fun x => μ0 * ip {0} x x ≤ qa {0} 0 a x x
        exact ⟨l, fun v hv => ⟨1, one_ne_zero, r0 _ ((h.cl c).sum _ _ hv)⟩⟩
      --> r1 : Red o c j a μ1;  hj : j ≤ j
      --> ⊢ ((if j < j then μ0 else μ1) ≤ if j < j then μ0 else μ1) ∧ Cnt (Wc o c) j fun x => (if j < j then μ0 else μ1) * ip {0} x x ≤ qa {0} 0 a x x
      · simp only [lt_irrefl, if_false]; /-> ⊢ μ1 ≤ μ1 ∧ Cnt (Wc o c) j fun x => μ1 * ip {0} x x ≤ qa {0} 0 a x x -/ exact ⟨le_rfl, r1⟩
  --> b : ℕ → Fn;  ob : Ortho (Wc o c) (ip {0}) b
  --> hb : ∀ (x : Fn), Wc o c x → ((if J < J then μ0 else μ1) - 1e-6) * ip {0} x x - ∑ j ∈ range J, ((if J < J then μ0 else μ1) - if j < J then μ0 else μ1) * ip {0} (b j) x ^ 2 ≤ qa {0} 0 a x x
  refine ⟨b, ob, l, fun f w => le_trans (le_of_eq ?_) (hb f w)⟩
  --> f : Fn;  w : Wc o c f
  --> ⊢ (μ1 - 1e-6) * ip {0} f f - (μ1 - μ0) * ∑ j ∈ range J, ip {0} (b j) f ^ 2 = ((if J < J then μ0 else μ1) - 1e-6) * ip {0} f f - ∑ j ∈ range J, ((if J < J then μ0 else μ1) - if j < J then μ0 else μ1) * ip {0} (b j) f ^ 2
  simp only [lt_irrefl, if_false, mul_sum]
  --> ⊢ (μ1 - 1e-6) * ip {0} f f - ∑ i ∈ range J, (μ1 - μ0) * ip {0} (b i) f ^ 2 = (μ1 - 1e-6) * ip {0} f f - ∑ x ∈ range J, (μ1 - if x < J then μ0 else μ1) * ip {0} (b x) f ^ 2
  exact congrArg _ (sum_congr rfl fun j hj => by rw [if_pos (mem_range.1 hj)])

end Q
end
open MeasureTheory
noncomputable section
namespace Q
open Function Finset

variable {S T : ES} {F G H X Y f g : Fn} {i j : Fin 4} {a : ℝ} {o : Fin 2 → Fn}

def put (i : Fin 4) (f : Fn) : Fn := fun x => f fun _ => x i
lemma Sm.put (s : Sm {0} f) (i) : Sm {i} (put i f) := by
  have := s.pm (Equiv.swap 0 i)
  --> this : Sm (image ⇑(Equiv.swap 0 i) {0}) (Q.pm (Equiv.swap 0 i) f)
  rw [image_singleton, Equiv.swap_apply_left] at this
  --> this : Sm {i} (Q.pm (Equiv.swap 0 i) f)
  convert this using 1
  --> ⊢ Q.put i f = Q.pm (Equiv.swap 0 i) f
  exact funext fun x => s.g.2.eq (by simp)
lemma ind_put (h : j ≠ i) (f) : Ind j (put i f) := fun x z => by simp [put, h.symm]
def pr (i : Fin 4) (f F : Fn) : Fn := put i f * I i (put i f * F)
def fib (i : Fin 4) (F : Fn) (x : Om) : Fn := fun y => F (update x i (y 0))

lemma ip_fib (i F G x) : ip {0} (fib i F x) (fib i G x) = I i (F * G) x := by simp [ip, I, fib]
lemma fib_put (s : Sm {0} f) (i x) : fib i (put i f) x = f := funext fun y => s.g.2.eq (by simp)
lemma I_put (s : Sm {0} f) (i F x) : I i (put i f * F) x = ip {0} f (fib i F x) := by rw [← ip_fib, fib_put s]
lemma fib_pr (s : Sm {0} f) (i F x) : fib i (pr i f F) x = ip {0} f (fib i F x) • f := by
  funext y
  --> y : Om  ⊢ fib i (pr i f F) x y = (ip {0} f (fib i F x) • f) y
  rw [← I_put s, Pi.smul_apply, ← congrFun (fib_put s i x) y]
  --> ⊢ fib i (pr i f F) x y = I i (put i f * F) x • fib i (put i f) x y
  simp only [fib, pr, Pi.mul_apply, ind_I i _ x, smul_eq_mul, mul_comm]
lemma Sm.fib' (s : Sm S F) (i x) : ContDiff ℝ 1 (fib i F x) ∧ ∀ v, D v (fib i F x) = fib i (D (Pi.single i (v 0)) F) x := by
  set P : Om →L[ℝ] Om := (ContinuousLinearMap.single ℝ (fun _ : Fin 4 => Space) i).comp (.proj 0)
  have e (y : Om) : update x i (y 0) = update x i 0 + P y := by simp [P, add_single]
  unfold fib; simp only [e]
  --> ⊢ (ContDiff ℝ 1 fun y => F (update x i 0 + P y)) ∧ ∀ (v : Om), (D v fun y => F (update x i 0 + P y)) = fun y => D (Pi.single i (v 0)) F (update x i 0 + P y)
  refine ⟨s.c.comp (contDiff_const.add P.contDiff), fun v => funext fun y => ?_⟩
  --> v y : Om  ⊢ D v (fun y => F (update x i 0 + P y)) y = D (Pi.single i (v 0)) F (update x i 0 + P y)
  exact congrArg (· v) ((s.df _).hasFDerivAt.comp y (P.hasFDerivAt.const_add _)).fderiv
lemma Dec.fib (h : Dec S 0 F) (hi : i ∈ S) (x) : Dec {0} 0 (fib i F x) := by
  obtain ⟨m, C, ε, hC, hε, h⟩ := h
  --> m : Measurable F;  C ε : ℝ;  hC : 0 ≤ C;  hε : 0 < ε;  h : ∀ (x : Om), |F x| ≤ C * gw S ε x * sg x ^ 0
  refine ⟨m.comp (by fun_prop), C, ε, hC, hε, fun y => (h _).trans ?_⟩
  --> y : Om  ⊢ C * gw S ε (update x i (y 0)) * sg (update x i (y 0)) ^ 0 ≤ C * gw {0} ε y * sg y ^ 0
  simp only [pow_zero]; gcongr
  --> ⊢ gw S ε (update x i (y 0)) ≤ gw {0} ε y
  simpa [gw] using gw_le (singleton_subset_iff.2 hi) hε.le le_rfl (update x i (y 0))
lemma Sm.fib (s : Sm univ F) (i x) : Sm {0} (fib i F x) :=
  ⟨(s.fib' i x).1, ⟨s.g.1.fib (mem_univ i) x, fun j hj y z => by simp [Q.fib, (notMem_singleton.1 hj).symm]⟩,
    fun v => (s.fib' i x).2 v ▸ (s.b _).fib (mem_univ i) x⟩

def Lift (i : Fin 4) (A : ℝ) (X : Fn) : Prop := Dec (univ.erase i) 2 X ∧ A = II (univ.erase i) X 0
lemma Lift.add {A B : ℝ} (a : Lift i A X) (b : Lift i B Y) : Lift i (A + B) fun x => X x + Y x :=
  ⟨a.1.add b.1, by rw [a.2, b.2]; /-> ⊢ II (univ.erase i) X 0 + II (univ.erase i) Y 0 = II (univ.erase i) (fun x => X x + Y x) 0 -/ exact (congrFun (II_add a.1 b.1) 0).symm⟩
lemma Lift.mul {A : ℝ} (a : Lift i A X) (c : ℝ) : Lift i (c * A) fun x => c * X x :=
  ⟨a.1.smul c, by rw [a.2]; /-> ⊢ c * II (univ.erase i) X 0 = II (univ.erase i) (fun x => c * X x) 0 -/ exact (congrFun (II_smul c X) 0).symm⟩
lemma Lift.sub {A B : ℝ} (a : Lift i A X) (b : Lift i B Y) : Lift i (A - B) fun x => X x - Y x := by
  simpa [sub_eq_add_neg] using a.add (b.mul (-1))
lemma Lift.sum {ι} (s : Finset ι) {A : ι → ℝ} {X : ι → Fn} (h : ∀ k, Lift i (A k) (X k)) : Lift i (∑ k ∈ s, A k) fun x => ∑ k ∈ s, X k x := by
  rw [← Finset.sum_fn]
  --> ⊢ Lift i (∑ k ∈ s, A k) (∑ c ∈ s, X c)
  exact ⟨Dec.sum s fun k _ => (h k).1, by rw [II_sum s fun k _ => (h k).1, Finset.sum_apply]; /-> ⊢ ∑ k ∈ s, A k = ∑ c ∈ s, II (univ.erase i) (X c) 0 -/ exact sum_congr rfl fun k _ => (h k).2⟩
lemma Lift.le {A B : ℝ} (a : Lift i A X) (b : Lift i B Y) (l : ∀ x, X x ≤ Y x) : A ≤ B := by
  rw [a.2, b.2]; /-> ⊢ II (univ.erase i) X 0 ≤ II (univ.erase i) Y 0 -/ exact II_mono a.1 b.1 l 0
lemma Lift.eq {A B : ℝ} (a : Lift i A X) (b : Lift i B Y) (l : ∀ x, X x = Y x) : A = B := by rw [a.2, b.2, funext l]
lemma lift_ip (i) (f : Dec univ 1 F) (g : Dec univ 1 G) : Lift i (ip univ F G) fun x => ip {0} (fib i F x) (fib i G x) := by
  simp only [ip_fib]
  --> ⊢ Lift i (ip univ F G) fun x => I i (F * G) x
  exact ⟨(f.mul2 g).I (mem_univ i), congrFun (II_erase (f.mul2 g) (mem_univ i)) 0⟩
lemma lift_T (i) (f : Sm univ F) : Lift i (Tf univ i F F) fun x => Tf {0} 0 (fib i F x) (fib i F x) := by
  have e (k x) : D (ev 0 k) (fib i F x) = fib i (D (ev i k) F) x := by rw [(f.fib' i x).2]; /-> ⊢ fib i (D (Pi.single i (ev 0 k 0)) F) x = fib i (D (ev i k) F) x -/ simp [ev]
  simp only [Tf, e, div_eq_inv_mul]
  --> ⊢ Lift i (2⁻¹ * ∑ k, ip univ (D (ev i k) F) (D (ev i k) F)) fun x => 2⁻¹ * ∑ x_1, ip {0} (fib i (D (ev i x_1) F) x) (fib i (D (ev i x_1) F) x)
  exact (Lift.sum univ fun k => lift_ip i (f.d1 _) (f.d1 _)).mul _
lemma lift_h (i) (f : Sm univ F) : Lift i (hf univ i F F) fun x => hf {0} 0 (fib i F x) (fib i F x) := by
  have e (x) : Vn 0 * fib i F x = fib i (Vn i * F) x := by funext y; /-> y : Om  ⊢ (Vn 0 * fib i F x) y = fib i (Vn i * F) x y -/ simp [fib, Vn, cn]
  simp only [hf, e]
  --> ⊢ Lift i (Tf univ i F F + ip univ F (Vn i * F)) fun x => Tf {0} 0 (fib i F x) (fib i F x) + ip {0} (fib i F x) (fib i (Vn i * F) x)
  exact (lift_T i f).add (lift_ip i f.g1 (f.g.vn (mem_univ i)).1)

lemma lift_u (i) (f : Sm univ F) : Lift i (uf univ i F F) fun x => uf {0} 0 (fib i F x) (fib i F x) := by
  have e (x) : Us 0 * fib i F x = fib i (Us i * F) x := by funext y; /-> y : Om  ⊢ (Us 0 * fib i F x) y = fib i (Us i * F) x y -/ simp [fib, Us]
  simp only [uf, e]
  --> ⊢ Lift i (ip univ F (Us i * F)) fun x => ip {0} (fib i F x) (fib i (Us i * F) x)
  exact lift_ip i f.g1 (f.g1.us i)
lemma lift_q (i a) (f : Sm univ F) : Lift i (qa univ i a F F) fun x => qa {0} 0 a (fib i F x) (fib i F x) :=
  ((lift_h i f).sub ((lift_T i f).mul a)).add ((lift_u i f).mul _)

lemma Dec.put {p} (h : Dec S p F) (s : Sm {0} f) (i) : Dec S p (put i f * F) := ((s.put i).g.1.mul h).mono subset_union_right (by omega)
lemma Sm.mput (h : Sm univ F) (s : Sm {0} f) (i) : Sm univ (Q.put i f * F) := by simpa using (s.put i).mul h
lemma Sm.pr (h : Sm univ F) (s : Sm {0} f) (i) : Sm univ (pr i f F) := by
  simpa [Q.pr] using (s.put i).mul ((h.mput s i).I (mem_univ i))
lemma Dec.pr (h : Dec univ 1 F) (s : Sm {0} f) (i) : Dec univ 1 (pr i f F) := by
  simpa [Q.pr] using (s.put i).g.1.mul ((h.put s i).I (mem_univ i))
lemma pr_mul (h : Ind i G) (f F) : pr i f (G * F) = G * pr i f F := by rw [pr, mul_left_comm _ G, I_mul h, pr]; /-> ⊢ put i f * (G * I i (put i f * F)) = G * (put i f * I i (put i f * F)) -/ ring
lemma pr_I (h : Dec S 2 F) (s : Sm {0} f) (hi : i ∈ S) (hj : j ∈ S) (ne : j ≠ i) : pr i f (I j F) = I j (pr i f F) := by
  rw [pr, pr, ← I_mul (ind_put ne f), I_comm (h.put s i) hi hj, I_mul (ind_put ne f)]
lemma pr_D (h : Sm univ F) (s : Sm {0} f) (ne : j ≠ i) (k) : D (ev j k) (pr i f F) = pr i f (D (ev j k) F) := by
  have z := (ind_put ne f).D0 (s.put i).df k
  --> z : D (ev j k) (put i f) = 0
  rw [pr, D_mul (s.put i).df ((h.mput s i).I (mem_univ i)).df, (h.mput s i).D_I (mem_univ i) ne, D_mul (s.put i).df h.df, z]
  --> ⊢ put i f * I i (put i f * D (ev j k) F + 0 * F) + 0 * I i (put i f * F) = pr i f (D (ev j k) F)
  simp [pr]
lemma pr_sa (a : Dec univ 1 F) (b : Dec univ 1 G) (s : Sm {0} f) : ip univ (pr i f F) G = ip univ F (pr i f G) :=
  (lift_ip i (a.pr s i) b).eq (lift_ip i a (b.pr s i)) fun x => by
    --> ⊢ ip {0} (fib i (pr i f F) x) (fib i G x) = ip {0} (fib i F x) (fib i (pr i f G) x)
    rw [fib_pr s, fib_pr s, smul_ip, ip_smul, ip_comm _ _ f, mul_comm]
lemma fib_ext (i) (h : ∀ x, fib i F x = fib i G x) : F = G := funext fun x => by simpa [fib] using congrFun (h x) fun _ => x i
lemma pr_pm (σ : Pe) : pm σ (pr i f F) = pr (σ i) f (pm σ F) := (congrArg (put (σ i) f * ·) (I_pm (F := put i f * F) σ)).symm

def SV : Submodule ℝ Fn := ⟨⟨⟨{F | Sm univ F}, Sm.add⟩, sm_zero⟩, fun c _ h => Sm.smul h c⟩
def VV : Type := SV
instance : AddCommGroup VV := inferInstanceAs (AddCommGroup SV)
instance : Module ℝ VV := inferInstanceAs (Module ℝ SV)
def fn : VV →ₗ[ℝ] Fn := SV.subtype
def vec (F : Fn) (h : Sm univ F) : VV := ⟨F, h⟩
lemma VV.s (u : VV) : Sm univ (fn u) := u.2
lemma vext {u v : VV} (h : fn u = fn v) : u = v := Subtype.ext h
abbrev Op := VV →ₗ[ℝ] VV
abbrev BF := VV →ₗ[ℝ] VV →ₗ[ℝ] ℝ
def Bil.bf {B : Fn → Fn → ℝ} (b : Bil (Sm univ) B) : BF := LinearMap.mk₂ ℝ (fun u v => B (fn u) (fn v))
  (fun u v w => by simp only [map_add, b.comm _ (fn w), b.add w.s u.s v.s]) (fun c u w => by simp only [map_smul, b.comm _ (fn w), b.smul, smul_eq_mul])
  (fun w u v => by simp only [map_add, b.add w.s u.s v.s]) (fun c u w => by simp only [map_smul, b.smul, smul_eq_mul])
lemma Bil.bf_apply {B : Fn → Fn → ℝ} (b : Bil (Sm univ) B) (u v) : b.bf u v = B (fn u) (fn v) := rfl
def NN : BF := (bil_ip univ).bf
def TT (i : Fin 4) : BF := (bil_T univ i).bf
def HH (i : Fin 4) : BF := (bil_h (mem_univ i)).bf
def WW (i j : Fin 4) : BF := (bil_pot (U := cw i j) fun _ h => (h.g.cw (mem_univ i) (mem_univ j)).1).bf
def UU (i : Fin 4) : BF := (bil_u univ i).bf
lemma NN_nonneg (u) : 0 ≤ NN u u := ip_nonneg _ _
lemma NN_comm (u v) : NN u v = NN v u := ip_comm _ _ _

def PR (i : Fin 4) (s : Sm {0} f) : Op where
  toFun u := vec (pr i f (fn u)) (u.s.pr s i)
  map_add' u v := vext (show pr i f (fn u + fn v) = pr i f (fn u) + pr i f (fn v) by
    simp only [pr, mul_add, I_add (u.s.g1.put s i).up (v.s.g1.put s i).up (mem_univ i)])
  map_smul' c u := vext (pr_mul (G := cst c) (fun _ _ => rfl) f (fn u))
lemma fn_PR (i) (s : Sm {0} f) (u) : fn (PR i s u) = pr i f (fn u) := rfl
def PM (σ : Pe) : Op := ⟨⟨fun u => vec (pm σ (fn u)) (by simpa using u.s.pm σ), fun _ _ => rfl⟩, fun _ _ => rfl⟩
lemma fn_PM (σ u) : fn (PM σ u) = pm σ (fn u) := rfl

variable {u v y : VV}

lemma PR_comm (s : Sm {0} f) (t : Sm {0} g) (ne : i ≠ j) (u) : PR i s (PR j t u) = PR j t (PR i s u) := vext <| by
  --> ⊢ fn ((PR i s) ((PR j t) u)) = fn ((PR j t) ((PR i s) u))
  simp only [fn_PR]
  --> ⊢ pr i f (pr j g (fn u)) = pr j g (pr i f (fn u))
  rw [pr.eq_1 j, pr_mul (ind_put ne g), pr_I (u.s.g1.put t j).up s (mem_univ _) (mem_univ _) ne.symm, pr_mul (ind_put ne g)]; /-> ⊢ put j g * I j (put j g * pr i f (fn u)) = pr j g (pr i f (fn u)) -/ rfl
lemma PR_idem (s : Sm {0} f) (n : ip {0} f f = 1 ∨ f = 0) (u) : PR i s (PR i s u) = PR i s u := vext <| fib_ext i fun x => by
  --> ⊢ fib i (fn ((PR i s) ((PR i s) u))) x = fib i (fn ((PR i s) u)) x
  simp only [fn_PR, fib_pr s, ip_smul]; /-> ⊢ (ip {0} f (fib i (fn u) x) * ip {0} f f) • f = ip {0} f (fib i (fn u) x) • f -/ rcases n with n | n <;> simp [n]
lemma PR_orth (s : Sm {0} f) (t : Sm {0} g) (n : ip {0} f g = 0) (u) : PR i s (PR i t u) = 0 := vext <| fib_ext i fun x => by
  --> ⊢ fib i (fn ((PR i s) ((PR i t) u))) x = fib i (fn 0) x
  simp only [fn_PR, fib_pr s, fib_pr t, ip_smul, n, mul_zero, zero_smul]; /-> ⊢ 0 = fib i (fn 0) x -/ rfl
lemma PM_PR (σ) (s : Sm {0} f) (u) : PM σ (PR i s u) = PR (σ i) s (PM σ u) := vext (pr_pm σ)

def SA (B : BF) (i : Fin 4) : Prop := ∀ f (s : Sm {0} f) u v, B (PR i s u) v = B u (PR i s v)
lemma sa_N (i) : SA NN i := fun _ s u v => pr_sa u.s.g1 v.s.g1 s
lemma sa_H (ne : j ≠ i) : SA (HH j) i := fun f s u v => by
  --> ⊢ ((HH j) ((PR i s) u)) v = ((HH j) u) ((PR i s) v)
  have : Ind i (Vn j) := fun x z => by simp [Vn, cn, ne]
  simp only [HH, Bil.bf_apply, hf, Tf, fn_PR, pr_D u.s s ne, pr_D v.s s ne, pr_sa (u.s.d1 _) (v.s.d1 _) s,
    pr_sa u.s.g1 (v.s.g.vn (mem_univ j)).1 s, pr_mul this]
lemma sa_U (ne : j ≠ i) : SA (UU j) i := fun f s u v => by
  --> ⊢ ((UU j) ((PR i s) u)) v = ((UU j) u) ((PR i s) v)
  have : Ind i (Us j) := fun x z => by simp [Us, ne]
  simp only [UU, uf, Bil.bf_apply, fn_PR, pr_sa u.s.g1 (v.s.g1.us j) s, pr_mul this]
lemma sa_W {k} (ne : j ≠ i) (nk : k ≠ i) : SA (WW j k) i := fun f s u v => by
  --> ⊢ ((WW j k) ((PR i s) u)) v = ((WW j k) u) ((PR i s) v)
  have : Ind i (cw j k) := fun x z => by simp [cw, ne, nk]
  simp only [WW, Bil.bf_apply, fn_PR, pr_sa u.s.g1 (v.s.g.cw (mem_univ j) (mem_univ k)).1 s, pr_mul this]

lemma ip_pmu (f : Dec univ 1 F) (g : Dec univ 1 G) (σ : Pe) : ip univ (pm σ F) (pm σ G) = ip univ F G := by simpa using ip_pm f g σ
lemma NN_PM (σ u v) : NN (PM σ u) (PM σ v) = NN u v := ip_pmu u.s.g1 v.s.g1 σ
lemma TT_PM (σ i u v) : TT (σ i) (PM σ u) (PM σ v) = TT i u v := by
  simp only [TT, Bil.bf_apply, Tf, fn_PM, D_pm (VV.s _).df, ev_pm, ip_pmu (u.s.d1 _) (v.s.d1 _)]
lemma HH_PM (σ i u v) : HH (σ i) (PM σ u) (PM σ v) = HH i u v :=
  congrArg₂ (· + ·) (TT_PM σ i u v) (ip_pmu u.s.g1 (v.s.g.vn (mem_univ i)).1 σ)
lemma UU_PM (σ i u v) : UU (σ i) (PM σ u) (PM σ v) = UU i u v := ip_pmu u.s.g1 (v.s.g1.us i) σ
lemma WW_PM (σ i j u v) : WW (σ i) (σ j) (PM σ u) (PM σ v) = WW i j u v := ip_pmu u.s.g1 (v.s.g.cw (mem_univ i) (mem_univ j)).1 σ

lemma pauli (s : Sm {0} f) (ne : i ≠ j) (an : PM (Equiv.swap i j) u = -u) : PR i s (PR j s u) = 0 := by
  have a : PM (Equiv.swap i j) (PR i s (PR j s u)) = -PR i s (PR j s u) := by
    rw [PM_PR, PM_PR, an, Equiv.swap_apply_left, Equiv.swap_apply_right, map_neg, map_neg, PR_comm s s ne]
  refine vext (funext fun x => ?_)
  --> x : Om  ⊢ fn ((PR i s) ((PR j s) u)) x = fn 0 x
  have a := congrFun (congrArg fn a) x
  --> a : fn ((PM (Equiv.swap i j)) ((PR i s) ((PR j s) u))) x = fn (-(PR i s) ((PR j s) u)) x
  have e : pr i f (pr j f (fn u)) = put j f * (put i f * I i (put i f * I j (put j f * fn u))) := pr_mul (ind_put ne f) _ _
  have di := ind_I i (put i f * I j (put j f * fn u))
  --> di : Ind i (I i (put i f * I j (put j f * fn u)))
  have dj : Ind j (I i (put i f * I j (put j f * fn u))) := Ind.I (fun x z => by simp [ind_put ne.symm f x z, ind_I j _ x z]) i
  simp only [map_neg, fn_PM, fn_PR, e, map_zero] at a ⊢
  --> a : pm (Equiv.swap i j) (put j f * (put i f * I i (put i f * I j (put j f * fn u)))) x = (-(put j f * (put i f * I i (put i f * I j (put j f * fn u))))) x
  --> ⊢ (put j f * (put i f * I i (put i f * I j (put j f * fn u)))) x = 0 x
  generalize I i (put i f * I j (put j f * fn u)) = Z at *
  --> Z : Fn;  e : pr i f (pr j f (fn u)) = put j f * (put i f * Z);  di : Ind i Z;  dj : Ind j Z
  --> a : pm (Equiv.swap i j) (put j f * (put i f * Z)) x = (-(put j f * (put i f * Z))) x
  --> ⊢ (put j f * (put i f * Z)) x = 0 x
  have : Z (x ∘ Equiv.swap i j) = Z x := by rw [Equiv.comp_swap_eq_update, di, dj]
  simp only [pm, Pi.mul_apply, Pi.neg_apply, this, put, comp_apply, Equiv.swap_apply_left, Equiv.swap_apply_right, Pi.zero_apply] at a ⊢
  --> a : (f fun x_1 => x i) * ((f fun x_1 => x j) * Z x) = -((f fun x_1 => x j) * ((f fun x_1 => x i) * Z x))
  --> ⊢ (f fun x_1 => x j) * ((f fun x_1 => x i) * Z x) = 0
  linarith

lemma pr_step (s : Sm {0} f) (g : Good S 0 G) (u : VV) (hi : i ∉ S) :
    pr i f (G * II S (G * fn u)) = put i f * G * II (insert i S) (put i f * G * fn u) := by
  rw [pr_mul (g.2 i hi), II_insert ((((s.put i).g.mul g).1.mul u.s.g1).mono (fun _ _ => mem_union_right _ (mem_univ _)) (by omega)) hi, mul_assoc (put i f) G (fn u),
    (s.put i).g.2.II_mul (by simpa), pr]; /-> ⊢ G * (put i f * I i (put i f * II S (G * fn u))) = put i f * G * I i (put i f * II S (G * fn u)) -/ ring

def det4 (s f g : Fn) : Fn := put 1 f * (put 2 g * (put 0 s * put 3 s))
lemma sm_det4 {f0 f1 f2 : Fn} (s0 : Sm {0} f0) (s1 : Sm {0} f1) (s2 : Sm {0} f2) : Sm univ (det4 f0 f1 f2) :=
  (by decide : ({1} ∪ ({2} ∪ ({0} ∪ {3})) : ES) = univ) ▸ (s1.put 1).mul ((s2.put 2).mul ((s0.put 0).mul (s0.put 3)))
lemma line4 {f0 f1 f2 : Fn} (s0 : Sm {0} f0) (s1 : Sm {0} f1) (s2 : Sm {0} f2) (z : ip univ (fn u) (det4 f0 f1 f2) = 0) :
    PR 1 s1 (PR 2 s2 (PR 0 s0 (PR 3 s0 u))) = 0 := by
  have a : Sm {0, 3} _ := (s0.put 0).mul (s0.put 3)
  --> a : Sm {0, 3} (put 0 f0 * put 3 f0)
  have b : Sm {2, 0, 3} _ := (s2.put 2).mul a
  --> b : Sm {2, 0, 3} (put 2 f2 * (put 0 f0 * put 3 f0))
  have e : ({1, 2, 0, 3} : ES) = univ := by decide
  refine vext ?_
  --> ⊢ fn ((PR 1 s1) ((PR 2 s2) ((PR 0 s0) ((PR 3 s0) u)))) = fn 0
  simp only [fn_PR]
  --> ⊢ pr 1 f1 (pr 2 f2 (pr 0 f0 (pr 3 f0 (fn u)))) = fn 0
  rw [pr.eq_1 3, ← II_single, pr_step s0 (s0.put 3).g u (by decide), pr_step s2 a.g u (by decide), pr_step s1 b.g u (by decide), e,
    ← det4, Good.const (((sm_det4 s0 s1 s2).g.mul u.s.g).cast (union_self _))]
  --> ⊢ det4 f0 f1 f2 * cst (II univ (det4 f0 f1 f2 * fn u) 0) = fn 0
  exact (congrArg (_ * cst ·) ((ip_comm _ _ _).trans z)).trans (mul_zero _)

abbrev Al := Fin 4 → Fin 3
variable (h : Orb o)
def Orb.P (t : Fin 3) (i : Fin 4) : Op := ![PR i (h.sm 0), PR i (h.sm 1), .id - PR i (h.sm 0) - PR i (h.sm 1)] t
lemma Orb.P0 (i u) : h.P 0 i u = PR i (h.sm 0) u := rfl
lemma Orb.P1 (i u) : h.P 1 i u = PR i (h.sm 1) u := rfl
lemma Orb.P2 (i u) : h.P 2 i u = u - PR i (h.sm 0) u - PR i (h.sm 1) u := rfl
lemma tri3 (t : Fin 3) : t = 0 ∨ t = 1 ∨ t = 2 := by omega
lemma Orb.PP (t t' i u) : PR i (h.sm t) (PR i (h.sm t') u) = if t = t' then PR i (h.sm t) u else 0 := by
  split_ifs with e
  --> e : t = t'  ⊢ (PR i ⋯) ((PR i ⋯) u) = (PR i ⋯) u
  · subst e; exact PR_idem _ (.inl (by simp [h.unit])) u
  --> e : ¬t = t'  ⊢ (PR i ⋯) ((PR i ⋯) u) = 0
  · exact PR_orth _ _ (by simp [h.unit, e]) u
lemma Orb.idem (t i u) : h.P t i (h.P t i u) = h.P t i u := by
  rcases tri3 t with rfl | rfl | rfl <;> simp [h.P0, h.P1, h.P2, h.PP]
lemma Orb.comm (t t') (ne : i ≠ j) (u) : h.P t i (h.P t' j u) = h.P t' j (h.P t i u) := by
  rcases tri3 t with rfl | rfl | rfl <;> rcases tri3 t' with rfl | rfl | rfl <;>
    simp only [h.P0, h.P1, h.P2, map_sub, PR_comm _ _ ne]
  --> ⊢ u - (PR j ⋯) u - (PR j ⋯) u - ((PR i ⋯) u - (PR j ⋯) ((PR i ⋯) u) - (PR j ⋯) ((PR i ⋯) u)) - ((PR i ⋯) u - (PR j ⋯) ((PR i ⋯) u) - (PR j ⋯) ((PR i ⋯) u)) = u - (PR i ⋯) u - (PR i ⋯) u - ((PR j ⋯) u - (PR j ⋯) ((PR i ⋯) u) - (PR j ⋯) ((PR i ⋯) u)) - ((PR j ⋯) u - (PR j ⋯) ((PR i ⋯) u) - (PR j ⋯) ((PR i ⋯) u))
  abel
lemma Orb.sum (i u) : ∑ t, h.P t i u = u := by simp only [Fin.sum_univ_three, h.P0, h.P1, h.P2]; /-> ⊢ (PR i ⋯) u + (PR i ⋯) u + (u - (PR i ⋯) u - (PR i ⋯) u) = u -/ abel
lemma Orb.PM (σ t i u) : PM σ (h.P t i u) = h.P t (σ i) (Q.PM σ u) := by
  rcases tri3 t with rfl | rfl | rfl <;> simp only [h.P0, h.P1, h.P2, map_sub, PM_PR]
lemma Orb.sa {B : BF} (s : SA B i) (t u v) : B (h.P t i u) v = B u (h.P t i v) := by
  rcases tri3 t with rfl | rfl | rfl <;> simp only [h.P0, h.P1, h.P2, map_sub, LinearMap.sub_apply, s _ _]
lemma Orb.dec {B : BF} (s : SA B i) (u) : ∑ t, B (h.P t i u) (h.P t i u) = B u u := by
  simp only [h.sa s, h.idem, ← map_sum, h.sum]

def Orb.A (α : Al) : Op := h.P (α 0) 0 ∘ₗ h.P (α 1) 1 ∘ₗ h.P (α 2) 2 ∘ₗ h.P (α 3) 3
lemma Orb.A_perm (σ : Pe) (α u) : h.A α u = h.P (α (σ 0)) (σ 0) (h.P (α (σ 1)) (σ 1) (h.P (α (σ 2)) (σ 2) (h.P (α (σ 3)) (σ 3) u))) := by
  have p : [σ 0, σ 1, σ 2, σ 3].Perm [0, 1, 2, 3] := σ.map_finRange_perm
  exact (p.foldr_eq' (f := fun i u => h.P (α i) i u) (fun i _ j _ z => by
    --> i : Fin 4;  x✝¹ : i ∈ [σ 0, σ 1, σ 2, σ 3];  j : Fin 4;  x✝ : j ∈ [σ 0, σ 1, σ 2, σ 3];  z : VV
    --> ⊢ (h.P (α j) j) ((h.P (α i) i) z) = (h.P (α i) i) ((h.P (α j) j) z)
    by_cases e : j = i
    --> e : j = i
    · rw [e]
    --> e : ¬j = i
    · exact h.comm _ _ e z) u).symm
lemma sum_al {M} [AddCommMonoid M] (f : Al → M) : ∑ α, f α = ∑ d, ∑ c, ∑ b, ∑ a, f ![a, b, c, d] := by
  simp only [← Fintype.sum_prod_type']
  --> ⊢ ∑ α, f α = ∑ x, f ![x.2.2.2, x.2.2.1, x.2.1, x.1]
  exact (Fintype.sum_bijective (fun p : Fin 3 × Fin 3 × Fin 3 × Fin 3 => ![p.2.2.2, p.2.2.1, p.2.1, p.1])
    (bijective_iff_has_inverse.2 ⟨fun α => (α 3, α 2, α 1, α 0), fun _ => rfl, fun α => by funext i; fin_cases i <;> rfl⟩) _ _ fun _ => rfl).symm
lemma sum_al_perm {M} [AddCommMonoid M] (σ : Pe) (f : Al → M) : ∑ α, f α = ∑ α : Al, f (α ∘ σ.symm) :=
  (Fintype.sum_equiv (σ.arrowCongr (.refl _)) _ _ fun _ => rfl).symm
lemma Orb.sumA (σ : Pe) (f : Fin 3 → Fin 3 → VV → ℝ) (u) : ∑ α : Al, f (α (σ 2)) (α (σ 3)) (h.A α u) =
    ∑ d, ∑ c, ∑ b, ∑ a, f c d (h.P a (σ 0) (h.P b (σ 1) (h.P c (σ 2) (h.P d (σ 3) u)))) := by
  rw [sum_al_perm σ, sum_al]; /-> ⊢ ∑ d, ∑ c, ∑ b, ∑ a, f ((![a, b, c, d] ∘ ⇑(Equiv.symm σ)) (σ 2)) ((![a, b, c, d] ∘ ⇑(Equiv.symm σ)) (σ 3)) ((h.A (![a, b, c, d] ∘ ⇑(Equiv.symm σ))) u) = … -/ simp [h.A_perm σ]
lemma Orb.total (u) : ∑ α, h.A α u = u := by rw [sum_al]; /-> ⊢ ∑ d, ∑ c, ∑ b, ∑ a, (h.A ![a, b, c, d]) u = u -/ simp [Orb.A, h.sum]
lemma Orb.PA (α i u) : h.P (α i) i (h.A α u) = h.A α u := by rw [h.A_perm (Equiv.swap 0 i), Equiv.swap_apply_left, h.idem]
lemma Orb.NA (α u) : NN (h.A α u) (h.A α u) = NN (h.A α u) u := by
  nth_rw 2 [Orb.A]; /-> ⊢ (NN ((h.A α) u)) ((h.P (α 0) 0 ∘ₗ h.P (α 1) 1 ∘ₗ h.P (α 2) 2 ∘ₗ h.P (α 3) 3) u) = (NN ((h.A α) u)) u -/ simp only [LinearMap.comp_apply, ← h.sa (sa_N _), h.PA]
lemma Orb.sumN (u) : ∑ α, NN (h.A α u) (h.A α u) = NN u u := by
  simp only [h.NA, NN_comm _ u, ← map_sum, h.total]
lemma Orb.PM_A (σ α u) : Q.PM σ (h.A α u) = h.A (α ∘ σ.symm) (Q.PM σ u) := by
  rw [h.A_perm σ (α ∘ _)]; /-> ⊢ (Q.PM σ) ((h.A α) u) = (h.P ((α ∘ ⇑(Equiv.symm σ)) (σ 0)) (σ 0)) ((h.P ((α ∘ ⇑(Equiv.symm σ)) (σ 1)) (σ 1)) ((h.P ((α ∘ ⇑(Equiv.symm σ)) (σ 2)) (σ 2)) ((h.P ((α ∘ ⇑(Equiv.symm σ)) (σ 3)) (σ 3)) ((Q.PM σ) u)))) -/ simp [Orb.A, h.PM]

lemma Orb.perp (q : h.P 2 i u = u) (t x) : ip {0} (o t) (fib i (fn u) x) = 0 := by
  have : PR i (h.sm t) u = 0 := by rw [← q]; /-> ⊢ (PR i ⋯) ((h.P 2 i) u) = 0 -/ fin_cases t <;> simp [h.P2, h.PP]
  have := congrArg (fun v => ip {0} (o t) (fib i (fn v) x)) this
  --> this : ip {0} (o t) (fib i (fn ((PR i ⋯) u)) x) = ip {0} (o t) (fib i (fn 0) x)
  simp only [fn_PR, fib_pr (h.sm t), ip_smul, h.unit, if_true, mul_one] at this
  --> this : ip {0} (o t) (fib i (fn u) x) = ip {0} (o t) (fib i (fn 0) x)
  exact this.trans ip_zero
lemma Orb.wc {c} (q : h.P 2 i u = u) (k : Cls c i (fn u)) (x) : Wc o c (fib i (fn u) x) :=
  ⟨⟨u.s.fib i x, fun g s r y w => by simp only [fib, update_self, k g s r]⟩, fun t => h.perp q t x⟩

def hT (t : Fin 3) (i : Fin 4) : BF := ![oe 0 • NN, oe 1 • NN, HH i] t

lemma Orb.decouple (i u) : ∑ α : Al, hT (α i) i (h.A α u) (h.A α u) ≤ HH i u u + 0.009 * NN u u := by
  obtain ⟨σ, rfl⟩ : ∃ σ : Pe, σ 3 = i := ⟨Equiv.swap 3 i, by simp⟩
  --> ⊢ ∑ α, ((hT (α (σ 3)) (σ 3)) ((h.A α) u)) ((h.A α) u) ≤ ((HH (σ 3)) u) u + 9e-3 * (NN u) u
  have sa (t) (j : Fin 4) (ne : 3 ≠ j) : SA (hT t (σ 3)) (σ j) := by
    rcases tri3 t with rfl | rfl | rfl
    --> ⊢ SA (hT 0 (σ 3)) (σ j)
    exacts [fun f s u v => congrArg (oe 0 * ·) (sa_N _ f s u v), fun f s u v => congrArg (oe 1 * ·) (sa_N _ f s u v), sa_H (σ.injective.ne ne)]
  rw [h.sumA σ fun _ d v => hT d (σ 3) v v]
  --> ⊢ ∑ d, ∑ c, ∑ b, ∑ a, ((hT d (σ 3)) ((h.P a (σ 0)) ((h.P b (σ 1)) ((h.P c (σ 2)) ((h.P d (σ 3)) u))))) ((h.P a (σ 0)) ((h.P b (σ 1)) ((h.P c (σ 2)) ((h.P d (σ 3)) u)))) ≤ ((HH (σ 3)) u) u + 9e-3 * (NN u) u
  simp only [h.dec (sa _ 0 (by decide)), h.dec (sa _ 1 (by decide)), h.dec (sa _ 2 (by decide))]
  --> ⊢ ∑ x, ((hT x (σ 3)) ((h.P x (σ 3)) u)) ((h.P x (σ 3)) u) ≤ ((HH (σ 3)) u) u + 9e-3 * (NN u) u
  rw [Fin.sum_univ_three]
  --> ⊢ ((hT 0 (σ 3)) ((h.P 0 (σ 3)) u)) ((h.P 0 (σ 3)) u) + ((hT 1 (σ 3)) ((h.P 1 (σ 3)) u)) ((h.P 1 (σ 3)) u) + ((hT 2 (σ 3)) ((h.P 2 (σ 3)) u)) ((h.P 2 (σ 3)) u) ≤ ((HH (σ 3)) u) u + 9e-3 * (NN u) u
  generalize σ 3 = i
  --> ⊢ ((hT 0 i) ((h.P 0 i) u)) ((h.P 0 i) u) + ((hT 1 i) ((h.P 1 i) u)) ((h.P 1 i) u) + ((hT 2 i) ((h.P 2 i) u)) ((h.P 2 i) u) ≤ ((HH i) u) u + 9e-3 * (NN u) u
  have n (v : VV) := lift_ip i v.s.g1 v.s.g1
  --> n : ∀ (v : VV), Lift i (ip univ (fn v) (fn v)) fun x => ip {0} (fib i (fn v) x) (fib i (fn v) x)
  refine ((((n (h.P 0 i u)).mul (oe 0)).add ((n (h.P 1 i u)).mul (oe 1))).add (lift_h i (h.P 2 i u).s)).le
    ((lift_h i u.s).add ((n u).mul _)) fun x => ?_
  --> x : Om
  --> ⊢ oe 0 * ip {0} (fib i (fn ((h.P 0 i) u)) x) (fib i (fn ((h.P 0 i) u)) x) + oe 1 * ip {0} (fib i (fn ((h.P 1 i) u)) x) (fib i (fn ((h.P 1 i) u)) x) + hf {0} 0 (fib i (fn ((h.P 2 i) u)) x) (fib i (fn ((h.P 2 i) u)) x) ≤ hf {0} 0 (fib i (fn u) x) (fib i (fn u) x) + 9e-3 * ip {0} (fib i (fn u) x) (fib i (fn u) x)
  obtain ⟨k1, k2⟩ := h.split ((h.P 2 i u).s.fib i x) (fun t => h.perp (h.idem 2 i u) t x)
    (ip {0} (o 0) (fib i (fn u) x)) (ip {0} (o 1) (fib i (fn u) x))
  --> k1 : ip {0} (ip {0} (o 0) (fib i (fn u) x) • o 0 + (ip {0} (o 1) (fib i (fn u) x) • o 1 + fib i (fn ((h.P 2 i) u)) x)) (ip {0} (o 0) (fib i (fn u) x) • o 0 + (ip {0} (o 1) (fib i (fn u) x) • o 1 + fib i (fn ((h.P 2 i) u)) x)) = ip {0} (o 0) (fib i (fn u) x) ^ 2 + ip {0} (o 1) (fib i (fn u) x) ^ 2 + ip {0} (fib i (fn ((h.P 2 i) u)) x) (fib i (fn ((h.P 2 i) u)) x)
  have e : ip {0} (o 0) (fib i (fn u) x) • o 0 + (ip {0} (o 1) (fib i (fn u) x) • o 1 + fib i (fn (h.P 2 i u)) x) = fib i (fn u) x := by
    rw [← fib_pr (h.sm 0), ← fib_pr (h.sm 1)]; funext y
    --> y : Om
    --> ⊢ (fib i (pr i (o 0) (fn u)) x + (fib i (pr i (o 1) (fn u)) x + fib i (fn ((h.P 2 i) u)) x)) y = fib i (fn u) x y
    simp only [h.P2, map_sub, fn_PR, fib, Pi.add_apply, Pi.sub_apply]; /-> ⊢ pr i (o 0) (fn u) (update x i (y 0)) + (pr i (o 1) (fn u) (update x i (y 0)) + (fn u (update x i (y 0)) - pr i (o 0) (fn u) (update x i (y 0)) - pr i (o 1) (fn u) (update x i (y 0)))) = fn u (update x i (y 0)) -/ ring
  rw [e] at k1 k2
  --> k1 : ip {0} (fib i (fn u) x) (fib i (fn u) x) = …
  --> k2 : |hf {0} 0 (fib i (fn u) x) (fib i (fn u) x) - (oe 0 * ip {0} (o 0) (fib i (fn u) x) ^ 2 + oe 1 * ip {0} (o 1) (fib i (fn u) x) ^ 2 + hf {0} 0 (fib i (fn ((h.P 2 i) u)) x) (fib i (fn ((h.P 2 i) u)) x))| ≤ 9e-3 * (ip {0} (o 0) (fib i (fn u) x) ^ 2 + ip {0} (o 1) (fib i (fn u) x) ^ 2) + 6e-3 * ip {0} (fib i (fn ((h.P 2 i) u)) x) (fib i (fn ((h.P 2 i) u)) x)
  simp only [h.P0, h.P1, fn_PR, fib_pr (h.sm _), ip_smul, smul_ip, h.unit, if_true]
  --> ⊢ oe 0 * (ip {0} (o 0) (fib i (fn u) x) * (ip {0} (o 0) (fib i (fn u) x) * 1)) + oe 1 * (ip {0} (o 1) (fib i (fn u) x) * (ip {0} (o 1) (fib i (fn u) x) * 1)) + … ≤ …
  linarith [(abs_le.1 k2).1, ip_nonneg {0} (fib i (fn (h.P 2 i u)) x)]

def QQ (i : Fin 4) (a μ : ℝ) : BF := HH i - a • TT i + Numerics.boost a • UU i - μ • NN
lemma QQ_apply (i a μ u v) : QQ i a μ u v = HH i u v - a * TT i u v + Numerics.boost a * UU i u v - μ * NN u v := rfl

lemma Orb.lift0 {μ} (r : Red o 0 0 a μ) (q : h.P 2 i u = u) : 0 ≤ QQ i a μ u u :=
  sub_nonneg.2 (((lift_ip i u.s.g1 u.s.g1).mul μ).le (lift_q i a u.s) fun x => r.all (h.wc q (cls0 _ _) x))

variable {c J : ℕ} {μ0 μ1 : ℝ} {b : ℕ → Fn}
lemma Two.sm (t : Two o c J a μ0 μ1 b) (j) : Sm {0} (b j) := (t.1.mem j).1.1
lemma Orb.lift2 (t : Two o c J a μ0 μ1 b) (q : h.P 2 i u = u) (k : Cls c i (fn u)) :
    (μ1 - 0.000001) * NN u u - (μ1 - μ0) * ∑ j ∈ range J, NN (PR i (t.sm j) u) u ≤ HH i u u - a * TT i u u + Numerics.boost a * UU i u u :=
  (((lift_ip i u.s.g1 u.s.g1).mul _).sub ((Lift.sum (range J) fun j => lift_ip i (PR i (t.sm j) u).s.g1 u.s.g1).mul _)).le
    (lift_q i a u.s) fun x => by
      --> ⊢ (μ1 - 1e-6) * ip {0} (fib i (fn u) x) (fib i (fn u) x) - (μ1 - μ0) * ∑ k ∈ range J, ip {0} (fib i (fn ((PR i ⋯) u)) x) (fib i (fn u) x) ≤ qa {0} 0 a (fib i (fn u) x) (fib i (fn u) x)
      simp only [fn_PR, fib_pr (t.sm _), smul_ip, ← sq]
      --> ⊢ … - (μ1 - μ0) * ∑ x_1 ∈ range J, ip {0} (b x_1) (fib i (fn u) x) ^ 2 ≤ …
      exact t.2.2 _ (h.wc q k x)

lemma Orb.fermi (t : Two o c J a μ0 μ1 b) (q : h.P 2 1 u = u) (k : Cls c 1 (fn u)) (an : Q.PM (Equiv.swap 1 2) u = -u)
    (z : ∀ m < J, ∀ n < m, PR 1 (t.sm m) (PR 2 (t.sm n) u) = 0) {μ} (l : μ ≤ (μ0 + μ1) / 2 - 0.000001) : 0 ≤ QQ 1 a μ u u := by
  obtain ⟨R, hR⟩ : ∃ R : Fin 4 → Op, ∀ i v, R i v = ∑ j ∈ range J, PR i (t.sm j) v := ⟨fun i => ∑ j ∈ range J, PR i (t.sm j), by simp⟩
  have sa (i v w) : NN (R i v) w = NN v (R i w) := by simp only [hR, map_sum, LinearMap.sum_apply, sa_N i _ _]
  have idem (i v) : R i (R i v) = R i v := by
    rw [hR, hR]; refine sum_congr rfl fun m hm => ?_
    --> m : ℕ;  hm : m ∈ range J  ⊢ (PR i ⋯) (∑ j ∈ range J, (PR i ⋯) v) = (PR i ⋯) v
    rw [map_sum, sum_eq_single_of_mem m hm fun n _ ne => PR_orth _ _ (t.1.orth _ _ ne.symm) _, PR_idem _ (t.1.unit m)]
  have z12 : R 1 (R 2 u) = 0 := by
    rw [hR, hR]; refine sum_eq_zero fun m hm => ?_
    --> m : ℕ;  hm : m ∈ range J  ⊢ (PR 1 ⋯) (∑ j ∈ range J, (PR 2 ⋯) u) = 0
    rw [map_sum]; refine sum_eq_zero fun n hn => ?_
    --> n : ℕ;  hn : n ∈ range J  ⊢ (PR 1 ⋯) ((PR 2 ⋯) u) = 0
    rcases lt_trichotomy n m with l | rfl | l
    --> l : n < m
    · exact z m (mem_range.1 hm) n l
    --> hm : n ∈ range J
    · exact pauli _ (by decide) an
    --> l : m < n
    · have := congrArg (Q.PM (Equiv.swap 1 2)) (z n (mem_range.1 hn) m l)
      --> this : (Q.PM (Equiv.swap 1 2)) ((PR 1 ⋯) ((PR 2 ⋯) u)) = (Q.PM (Equiv.swap 1 2)) 0
      rwa [PM_PR, PM_PR, an, Equiv.swap_apply_left, Equiv.swap_apply_right, map_neg, map_neg, map_zero, neg_eq_zero, PR_comm _ _ (by decide)] at this
  have e : NN (R 2 u) u = NN (R 1 u) u := by
    rw [← NN_PM (Equiv.swap 1 2)]; /-> ⊢ (NN ((Q.PM (Equiv.swap 1 2)) ((R 2) u))) ((Q.PM (Equiv.swap 1 2)) u) = (NN ((R 1) u)) u -/ simp [hR, PM_PR, an]
  have p := NN_nonneg (u - R 1 u - R 2 u)
  --> p : 0 ≤ (NN (u - (R 1) u - (R 2) u)) (u - (R 1) u - (R 2) u)
  simp only [map_sub, LinearMap.sub_apply, NN_comm (R 2 u) (R 1 u)] at p
  --> p : 0 ≤ (NN u) u - (NN ((R 1) u)) u - (NN ((R 2) u)) u - ((NN u) ((R 1) u) - (NN ((R 1) u)) ((R 1) u) - (NN ((R 1) u)) ((R 2) u)) - ((NN u) ((R 2) u) - (NN ((R 1) u)) ((R 2) u) - (NN ((R 2) u)) ((R 2) u))
  simp only [sa, idem, z12, map_zero] at p e
  --> p : 0 ≤ (NN u) u - (NN u) ((R 1) u) - (NN u) ((R 2) u) - ((NN u) ((R 1) u) - (NN u) ((R 1) u) - 0) - ((NN u) ((R 2) u) - 0 - (NN u) ((R 2) u))
  --> e : (NN u) ((R 2) u) = (NN u) ((R 1) u)
  have k := h.lift2 t q k
  --> k : (μ1 - 1e-6) * (NN u) u - (μ1 - μ0) * ∑ j ∈ range J, (NN ((PR 1 ⋯) u)) u ≤ ((HH 1) u) u - a * ((TT 1) u) u + Numerics.boost a * ((UU 1) u) u
  rw [← LinearMap.sum_apply, ← map_sum, ← hR, sa] at k
  --> k : (μ1 - 1e-6) * (NN u) u - (μ1 - μ0) * (NN u) ((R 1) u) ≤ …
  rw [QQ_apply]; rw [e] at p
  --> p : 0 ≤ (NN u) u - (NN u) ((R 1) u) - (NN u) ((R 1) u) - … - ((NN u) ((R 1) u) - 0 - (NN u) ((R 1) u))
  --> ⊢ 0 ≤ ((HH 1) u) u - a * ((TT 1) u) u + Numerics.boost a * ((UU 1) u) u - μ * (NN u) u
  linarith [mul_nonneg (sub_nonneg.2 t.2.1) p, mul_le_mul_of_nonneg_right l (NN_nonneg u)]

def rf (r : Bool) : Space → Space := if r then rx else ry
lemma rf_iso (r) : Iso (rf r) := by cases r; /-> ⊢ Iso (rf false) -/ exacts [.inr (.inr rfl), .inr (.inl rfl)]
lemma rf_rf (r w) : rf r (rf r w) = w := by cases r <;> apply ext3 <;> simp [rf, rx, ry]
lemma rf_comm (r s w) : rf r (rf s w) = rf s (rf r w) := by cases r <;> cases s <;> apply ext3 <;> simp [rf, rx, ry]
lemma rf_e3 (r k) : rf r (e3 k) = e3 k ∨ rf r (e3 k) = -e3 k := by
  by_cases e : k = if r then 0 else 1
  --> e : k = if r = true then 0 else 1
  · right; subst e; /-> ⊢ rf r (e3 (if r = true then 0 else 1)) = -e3 (if r = true then 0 else 1) -/ cases r <;> apply ext3 <;> simp [rf, rx, ry, e3]
  --> e : ¬k = if r = true then 0 else 1
  · left; /-> ⊢ rf r (e3 k) = e3 k -/ cases r <;> apply ext3 <;> simp at e <;> simp [rf, rx, ry, e3, Ne.symm e]
def act (i : Fin 4) (r : Bool) (F : Fn) : Fn := fun x => F (update x i (rf r (x i)))
lemma I_act (i r F) : I i (act i r F) = I i F := funext fun x => by
  --> ⊢ I i (act i r F) x = I i F x
  obtain ⟨e, he⟩ := (rf_iso r).lin
  --> e : Space ≃ₗᵢ[ℝ] Space;  he : ⇑e = rf r
  simp only [I, act, update_idem, update_self, ← he]
  --> ⊢ ∫ (z : Space), F (update x i (e z)) = ∫ (z : Space), F (update x i z)
  exact integral_comp e fun z => F (update x i z)
lemma Dec.act (d : Dec univ 0 F) (i r) : Dec univ 0 (act i r F) := by
  obtain ⟨e, he⟩ := (rf_iso r).lin
  --> e : Space ≃ₗᵢ[ℝ] Space;  he : ⇑e = rf r
  obtain ⟨m, C, ε, hC, hε, k⟩ := d
  --> m : Measurable F;  C ε : ℝ;  hC : 0 ≤ C;  hε : 0 < ε
  --> k : ∀ (x : Om), |F x| ≤ C * gw univ ε x * sg x ^ 0
  have := e.continuous
  --> this : Continuous ⇑e
  refine ⟨m.comp (Continuous.measurable (by rw [← he]; fun_prop)), C, ε, hC, hε, fun x => (k _).trans_eq ?_⟩
  --> x : Om
  --> ⊢ C * gw univ ε (update x i (rf r (x i))) * sg (update x i (rf r (x i))) ^ 0 = C * gw univ ε x * sg x ^ 0
  have this (j) : ‖update x i (rf r (x i)) j‖ = ‖x j‖ := by by_cases n : j = i <;> simp [n, ← he]
  simp only [gw, this, pow_zero]
lemma act_lin (i r) : ∃ P : Om →L[ℝ] Om, ∀ x, update x i (rf r (x i)) = P x := by
  obtain ⟨e, he⟩ := (rf_iso r).lin
  --> e : Space ≃ₗᵢ[ℝ] Space;  he : ⇑e = rf r
  exact ⟨.pi fun j => if j = i then e.toLinearIsometry.toContinuousLinearMap.comp (.proj i) else .proj j, fun v => by
    --> v : Fin 4 → Space
    --> ⊢ update v i (rf r (v i)) = (ContinuousLinearMap.pi fun j => if j = i then e.toLinearIsometry.toContinuousLinearMap ∘SL ContinuousLinearMap.proj i else ContinuousLinearMap.proj j) v
    funext j; /-> j : Fin 4  ⊢ update v i (rf r (v i)) j = … v j -/ by_cases h : j = i <;> simp [h, he]⟩
lemma Sm.act (s : Sm univ F) (i r) : Sm univ (act i r F) := by
  obtain ⟨P, hP⟩ := act_lin i r
  --> P : Om →L[ℝ] Om;  hP : ∀ (x : Fin 4 → Space), update x i (rf r (x i)) = P x
  have e (G) : Q.act i r G = fun x => G (P x) := by funext x; /-> x : Om  ⊢ Q.act i r G x = G (P x) -/ rw [Q.act, hP]
  refine ⟨e F ▸ s.c.comp P.contDiff, ⟨s.g.1.act i r, fun _ h => (h (mem_univ _)).elim⟩, fun v => ?_⟩
  --> v : Om  ⊢ Dec univ 0 (D v (Q.act i r F))
  rw [e, D_comp s.df, ← e]; /-> ⊢ Dec univ 0 (Q.act i r (D (P v) F)) -/ exact (s.b _).act i r
def AC (i : Fin 4) (r : Bool) : Op := ⟨⟨fun u => vec (act i r (fn u)) (u.s.act i r), fun _ _ => rfl⟩, fun _ _ => rfl⟩
lemma fn_AC (i r u) : fn (AC i r u) = act i r (fn u) := rfl

lemma QQ_AC (i r a μ u) : QQ i a μ (AC i r u) (AC i r u) = QQ i a μ u u := by
  have k (v : VV) := qdens_int v.s (mem_univ i) a (Numerics.boost a) μ
  --> k : ∀ (v : VV), Dec univ 2 (qdens i a (Numerics.boost a) μ (fn v)) ∧ II univ (qdens i a (Numerics.boost a) μ (fn v)) 0 = qb univ i a (Numerics.boost a) (fn v) (fn v) - μ * ip univ (fn v) (fn v)
  refine (k _).2.symm.trans (Eq.trans ?_ (k u).2)
  --> ⊢ II univ (qdens i a (Numerics.boost a) μ (fn ((AC i r) u))) 0 = II univ (qdens i a (Numerics.boost a) μ (fn u)) 0
  rw [II_erase (k _).1 (mem_univ i), II_erase (k _).1 (mem_univ i), ← I_act i r (qdens i a (Numerics.boost a) μ (fn u))]
  --> ⊢ II (univ.erase i) (I i …) 0 = II (univ.erase i) (I i (act i r …)) 0
  congr 2; funext x
  --> x : Om
  --> ⊢ qdens i a (Numerics.boost a) μ (fn ((AC i r) u)) x = act i r (qdens i a (Numerics.boost a) μ (fn u)) x
  obtain ⟨P, hP⟩ := act_lin i r
  --> P : Om →L[ℝ] Om;  hP : ∀ (x : Fin 4 → Space), update x i (rf r (x i)) = P x
  have d (k) : D (ev i k) (act i r (fn u)) x * D (ev i k) (act i r (fn u)) x = D (ev i k) (fn u) (P x) * D (ev i k) (fn u) (P x) := by
    have : P (ev i k) = Pi.single i (rf r (e3 k)) := by rw [← hP]; funext j; /-> j : Fin 4  ⊢ update (ev i k) i (rf r (ev i k i)) j = Pi.single i (rf r (e3 k)) j -/ by_cases h : j = i <;> simp [h, ev]
    unfold act; simp only [hP]
    --> ⊢ D (ev i k) (fun x => fn u (P x)) x * D (ev i k) (fun x => fn u (P x)) x = …
    rw [D_comp u.s.df, this]
    --> ⊢ (fun x => D (Pi.single i (rf r (e3 k))) (fn u) (P x)) x * (fun x => D (Pi.single i (rf r (e3 k))) (fn u) (P x)) x = …
    rcases rf_e3 r k with e | e <;> simp [e, ev, D, Pi.single_neg]
  have n (m) : ‖rf r (x i) - pn m‖ = ‖x i - pn m‖ := by
    obtain ⟨e, he⟩ := (rf_iso r).lin
    --> e : Space ≃ₗᵢ[ℝ] Space;  he : ⇑e = rf r
    rw [← e.norm_map (x i - _), map_sub, pn, map_smul, he, (rf_iso r).ez]
  simp only [qdens, fn_AC, Pi.add_apply, Pi.sub_apply, Pi.mul_apply, Pi.smul_apply, Finset.sum_apply, d]
  --> ⊢ ((1 - a) / 2) • ∑ x_1, D (ev i x_1) (fn u) (P x) * D (ev i x_1) (fn u) (P x) + act i r (fn u) x * (Vn i x * act i r (fn u) x) - μ • (act i r (fn u) x * act i r (fn u) x) + Numerics.boost a • (act i r (fn u) x * (Us i x * act i r (fn u) x)) = act i r (((1 - a) / 2) • ∑ k, D (ev i k) (fn u) * D (ev i k) (fn u) + fn u * (Vn i * fn u) - μ • (fn u * fn u) + Numerics.boost a • (fn u * (Us i * fn u))) x
  simp [act, Us, Vn, cn, n, ← hP]

lemma AC_PR (s : Sm {0} f) (ne : j ≠ i) (r u) : AC i r (PR j s u) = PR j s (AC i r u) := vext <| funext fun x => by
  --> ⊢ fn ((AC i r) ((PR j s) u)) x = fn ((PR j s) ((AC i r) u)) x
  simp [fn_AC, fn_PR, act, pr, put, I, ne, ne.symm, update_comm ne]
include h in
lemma Orb.put_iso (t) {g} (hg : Iso g) (w : Space) : (o t fun _ => g w) = o t fun _ => w := h.inv t g hg fun _ => w
lemma Orb.AC (t i j r u) : AC i r (h.P t j u) = h.P t j (Q.AC i r u) := by
  have this (t) : Q.AC i r (PR j (h.sm t) u) = PR j (h.sm t) (Q.AC i r u) := by
    by_cases ne : j = i
    swap; /-> ne : ¬j = i -/ · exact AC_PR _ ne r u
    --> ne : j = i
    subst ne
    --> ⊢ (Q.AC j r) ((PR j ⋯) u) = (PR j ⋯) ((Q.AC j r) u)
    have e : put j (o t) * act j r (fn u) = act j r (put j (o t) * fn u) := funext fun x => by simp [act, put, h.put_iso t (rf_iso r)]
    refine vext (funext fun x => ?_)
    --> x : Om  ⊢ fn ((Q.AC j r) ((PR j ⋯) u)) x = fn ((PR j ⋯) ((Q.AC j r) u)) x
    simp only [fn_AC, fn_PR, pr, e, I_act]
    --> ⊢ act j r (put j (o t) * I j (put j (o t) * fn u)) x = (put j (o t) * I j (put j (o t) * fn u)) x
    simp only [act, Pi.mul_apply, ind_I j _ x]; /-> ⊢ put j (o t) (update x j (rf r (x j))) * I j (put j (o t) * fn u) x = put j (o t) x * I j (put j (o t) * fn u) x -/ simp [put, h.put_iso t (rf_iso r)]
  rcases tri3 t with rfl | rfl | rfl <;> simp only [h.P0, h.P1, h.P2, map_sub, this]

lemma Orb.invA (k : Inv (fn y)) (α) : Inv (fn (h.A α y)) := by
  have a (t i) {u} (k : Inv (fn u)) : Inv (fn (PR i (h.sm t) u)) :=
    have p : Inv (put i (o t)) := fun g hg x => h.put_iso t hg (x i)
    p.op ((p.op k (· * ·)).I i) (· * ·)
  have b {t i u} (k : Inv (fn u)) : Inv (fn (h.P t i u)) := by
    rcases tri3 t with rfl | rfl | rfl
    --> ⊢ Inv (fn ((h.P 0 i) u))
    exacts [a 0 i k, a 1 i k, (k.op (a 0 i k) (· - ·)).op (a 1 i k) (· - ·)]
  exact b (b (b (b k)))
lemma Orb.occ_iso {t} (q : PR i (h.sm t) u = u) {g} (hg : Iso g) (x : Om) : fn u (update x i (g (x i))) = fn u x := by
  rw [← q]; simp only [fn_PR, pr, Pi.mul_apply, ind_I i _ x]; /-> ⊢ put i (o t) (update x i (g (x i))) * I i (put i (o t) * fn u) x = put i (o t) x * I i (put i (o t) * fn u) x -/ simp [put, h.put_iso t hg]
lemma Orb.val_iso (k : Inv (fn u)) (q0 : h.P 0 0 u = u) (q3 : h.P 0 3 u = u) {g} (hg : Iso g) (x : Om) :
    fn u (update (update x 2 (g (x 2))) 1 (g (x 1))) = fn u x := by
  rw [← h.occ_iso (t := 0) q0 hg, ← h.occ_iso (t := 0) q3 hg, ← k g hg x]
  --> ⊢ fn u (update (update … 0 (g (update (update x 2 (g (x 2))) 1 (g (x 1)) 0))) 3 (g (update (update (update x 2 (g (x 2))) 1 (g (x 1))) 0 (g (update (update x 2 (g (x 2))) 1 (g (x 1)) 0)) 3))) = fn u (g ∘ x)
  refine congrArg (fn u) (funext fun i => ?_); /-> i : Fin 4  ⊢ update … 3 … i = (g ∘ x) i -/ fin_cases i <;> simp

structure Orb.Hole (u : VV) : Prop where
  p : ∀ i, h.P (![0, 2, 2, 0] i) i u = u
  an : Q.PM (Equiv.swap 1 2) u = -u
  ac : ∀ r, Q.AC 2 r u = Q.AC 1 r u

def half (r : Bool) (s : ℝ) : Op := .id + s • AC 1 r
lemma half_apply (r s u) : half r s u = u + s • AC 1 r u := rfl
lemma AC_AC (i r u) : AC i r (AC i r u) = u := vext <| funext fun x => by simp [fn_AC, act, rf_rf]
lemma AC_comm (i j r s u) : AC i r (AC j s u) = AC j s (AC i r u) := vext <| funext fun x => by
  --> ⊢ fn ((AC i r) ((AC j s) u)) x = fn ((AC j s) ((AC i r) u)) x
  by_cases e : i = j
  --> e : i = j
  · simp [fn_AC, act, e, rf_comm r s]
  --> e : ¬i = j
  · simp [fn_AC, act, e, Ne.symm e, update_comm e]
lemma Orb.Hole.half {h : Orb o} (k : h.Hole u) (r s) : h.Hole (half r s u) := by
  have : Q.PM (Equiv.swap 1 2) (Q.AC 1 r u) = Q.AC (Equiv.swap 1 2 1) r (Q.PM (Equiv.swap 1 2) u) := vext <| funext fun x => by
    --> x : Om
    --> ⊢ fn ((Q.PM (Equiv.swap 1 2)) ((Q.AC 1 r) u)) x = fn ((Q.AC ((Equiv.swap 1 2) 1) r) ((Q.PM (Equiv.swap 1 2)) u)) x
    simp only [fn_AC, fn_PM, act, pm, upd_pm]; /-> ⊢ fn u (update (x ∘ ⇑(Equiv.swap 1 2)) 1 (rf r ((x ∘ ⇑(Equiv.swap 1 2)) 1))) = fn u (update (x ∘ ⇑(Equiv.swap 1 2)) 1 (rf r (x ((Equiv.swap 1 2) 1)))) -/ rfl
  refine ⟨fun i => by simp only [half_apply, map_add, map_smul, ← h.AC, k.p], ?_, fun t => ?_⟩
  --> ⊢ (Q.PM (Equiv.swap 1 2)) ((Q.half r s) u) = -(Q.half r s) u
  · simp only [half_apply, map_add, map_smul, this, k.an, Equiv.swap_apply_left, map_neg, k.ac, smul_neg, neg_add]
  --> t : Bool  ⊢ (Q.AC 2 t) ((Q.half r s) u) = (Q.AC 1 t) ((Q.half r s) u)
  · simp only [half_apply, map_add, map_smul]; /-> ⊢ (Q.AC 2 t) u + s • (Q.AC 2 t) ((Q.AC 1 r) u) = (Q.AC 1 t) u + s • (Q.AC 1 t) ((Q.AC 1 r) u) -/ rw [AC_comm 2, k.ac, AC_comm 1 1 r]
lemma cls_of_ac {r s} (e : AC 1 r u = (s : ℝ) • u) (x w) : fn u (update x 1 (rf r w)) = s * fn u (update x 1 w) := by
  simpa [fn_AC, act] using congrFun (congrArg fn e) (update x 1 w)

def Counts : Prop := (∀ k < 12, Numerics.reduced k 0 (Numerics.slope k) ≤ 2) ∧
  Numerics.reduced 12 4 (Numerics.slope 3) ≤ Numerics.nmain + 2 ∧ Numerics.nmain < 100 ∧ Numerics.level 3 ≤ Numerics.level 12 ∧
  Numerics.reduced 13 1 (Numerics.slope 1) ≤ 5 ∧ Numerics.level 1 ≤ Numerics.level 13 ∧
  Numerics.counted 14 2 (Numerics.slope 1) (Numerics.boost (Numerics.slope 1)) (Numerics.level 14) ≤ 0 ∧ Numerics.counted 15 2 (Numerics.slope 1) (Numerics.boost (Numerics.slope 1)) (Numerics.level 15) ≤ 1 ∧
  Numerics.level 14 ≤ Numerics.level 15 ∧ ∀ k < 12, if k = 1 ∨ k = 3 then Numerics.slope k < 0.0505 else 0.0505 < Numerics.slope k

include h in
lemma Orb.red0 (H : Counts) {k} (hk : k < 12) : Red o 0 0 (Numerics.slope k) (Numerics.level k) := h.red (.inl rfl) (H.1 k hk) (by omega)

lemma Orb.PR_P2 (w : Wc o c f) (i u) : PR i w.1.1 (h.P 2 i u) = PR i w.1.1 u := by
  simp only [h.P2, map_sub, PR_orth w.1.1 (h.sm _) ((ip_comm _ _ _).trans (w.2 _)), sub_zero]

lemma Orb.main_sector (t : Two o 4 J (Numerics.slope 3) μ0 (Numerics.level 16) b) (iy : Inv (fn y))
    (z : ∀ j, ip univ (fn y) (det4 (o 0) (o 1) (b j)) = 0) :
    0 ≤ QQ 2 (Numerics.slope 3) (Numerics.eff 3) (h.A ![0, 1, 2, 0] y) (h.A ![0, 1, 2, 0] y) := by
  have p (i) := h.PA ![0, 1, 2, 0] i y
  --> p : ∀ (i : Fin 4), (h.P (![0, 1, 2, 0] i) i) ((h.A ![0, 1, 2, 0]) y) = (h.A ![0, 1, 2, 0]) y
  have iv := h.invA iy ![0, 1, 2, 0]
  --> iv : Inv (fn ((h.A ![0, 1, 2, 0]) y))
  have z (j) : PR 2 (t.sm j) (h.A ![0, 1, 2, 0] y) = 0 := by
    rw [show h.A ![0, 1, 2, 0] y = h.P 0 0 (h.P 1 1 (h.P 2 2 (h.P 0 3 y))) from rfl, h.comm 0 1 (by decide), h.comm 0 2 (by decide),
      h.comm 1 2 (by decide), h.PR_P2 (t.1.mem j), h.P1, PR_comm _ _ (by decide)]
    --> ⊢ (PR 1 ⋯) ((PR 2 ⋯) ((h.P 0 0) ((h.P 0 3) y))) = 0
    exact line4 (h.sm 0) _ _ (z j)
  generalize h.A ![0, 1, 2, 0] y = u at *
  --> u : VV;  p : ∀ (i : Fin 4), (h.P (![0, 1, 2, 0] i) i) u = u;  iv : Inv (fn u)
  --> z : ∀ (j : ℕ), (PR 2 ⋯) u = 0  ⊢ 0 ≤ ((QQ 2 (Numerics.slope 3) (Numerics.eff 3)) u) u
  have p0 : PR 0 (h.sm 0) u = u := p 0
  have p1 : PR 1 (h.sm 1) u = u := p 1
  have p3 : PR 3 (h.sm 0) u = u := p 3
  have := h.lift2 t (p 2) fun g s r x w => by
    --> g : Space → Space;  s : ℝ;  r : Rel 4 g s;  x : Fin 4 → Space;  w : Space
    --> ⊢ fn u (update x 2 (g w)) = s * fn u (update x 2 w)
    obtain ⟨hg, rfl⟩ : (∃ θ, g = rotateAboutZ θ) ∧ s = 1 := by simpa [Rel] using r
    --> ⊢ fn u (update x 2 (g w)) = 1 * fn u (update x 2 w)
    rw [one_mul, ← h.val_iso iv p0 p3 (.inl hg) (update x 2 w), ← h.occ_iso p1 (.inl hg)]; /-> ⊢ fn u (update (update x 2 (g w)) 1 (g (update x 2 (g w) 1))) = fn u (update (update (update x 2 w) 2 (g (update x 2 w 2))) 1 (g (update x 2 w 1))) -/ simp
  --> this : (Numerics.level 16 - 1e-6) * (NN u) u - (Numerics.level 16 - μ0) * ∑ j ∈ range J, (NN ((PR 2 ⋯) u)) u ≤ ((HH 2) u) u - Numerics.slope 3 * ((TT 2) u) u + Numerics.boost (Numerics.slope 3) * ((UU 2) u) u
  simp only [z, map_zero, LinearMap.zero_apply, sum_const_zero] at this
  --> this : … - (Numerics.level 16 - μ0) * 0 ≤ …
  rw [QQ_apply, Numerics.eff, if_pos rfl]; /-> ⊢ 0 ≤ ((HH 2) u) u - Numerics.slope 3 * ((TT 2) u) u + Numerics.boost (Numerics.slope 3) * ((UU 2) u) u - (Numerics.level 16 - 1e-6) * (NN u) u -/ linarith

lemma Orb.hole_sector (H : Counts) (t : Two o 1 J (Numerics.slope 1) (Numerics.level 17) (Numerics.level 18) b) (ib : ∀ j, Inv (b j))
    (iy : Inv (fn y)) (an : Q.PM (Equiv.swap 1 2) y = -y) (z : ∀ m n, ip univ (fn y) (det4 (o 0) (b m) (b n)) = 0) :
    0 ≤ QQ 1 (Numerics.slope 1) (Numerics.eff 1) (h.A ![0, 2, 2, 0] y) (h.A ![0, 2, 2, 0] y) := by
  have ⟨_, _, _, _, _, _, r2, r3, l2, _⟩ := H
  --> left✝⁵ : ∀ k < 12, Numerics.reduced k 0 (Numerics.slope k) ≤ 2
  --> left✝⁴ : Numerics.reduced 12 4 (Numerics.slope 3) ≤ Numerics.nmain + 2;  left✝³ : Numerics.nmain < 100
  --> left✝² : Numerics.level 3 ≤ Numerics.level 12;  left✝¹ : Numerics.reduced 13 1 (Numerics.slope 1) ≤ 5
  --> left✝ : Numerics.level 1 ≤ Numerics.level 13
  --> r2 : Numerics.counted 14 2 (Numerics.slope 1) (Numerics.boost (Numerics.slope 1)) (Numerics.level 14) ≤ 0
  --> r3 : Numerics.counted 15 2 (Numerics.slope 1) (Numerics.boost (Numerics.slope 1)) (Numerics.level 15) ≤ 1
  --> l2 : Numerics.level 14 ≤ Numerics.level 15
  --> right✝ : ∀ k < 12, if k = 1 ∨ k = 3 then Numerics.slope k < 505e-4 else 505e-4 < Numerics.slope k
  have le : Numerics.eff 1 ≤ (Numerics.level 17 + Numerics.level 18) / 2 - 0.000001 ∧ Numerics.eff 1 ≤ (Numerics.level 14 + Numerics.level 15) / 2 - 0.000001 := by
    rw [Numerics.eff, if_neg (by decide), if_pos rfl]
    --> ⊢ min … … / 2 - 1e-6 ≤ (Numerics.level 17 + Numerics.level 18) / 2 - 1e-6 ∧ min (Numerics.level 17 + Numerics.level 18) (Numerics.level 14 + Numerics.level 15) / 2 - 1e-6 ≤ (Numerics.level 14 + Numerics.level 15) / 2 - 1e-6
    exact ⟨by gcongr; exact min_le_left _ _, by gcongr; /-> ⊢ … ≤ Numerics.level 14 + Numerics.level 15 -/ exact min_le_right _ _⟩
  have odd (r) {u} (k : h.Hole u) : 0 ≤ QQ 1 (Numerics.slope 1) (Numerics.eff 1) (half r (-1) u) (half r (-1) u) := by
    have red {c n μ} (H : Numerics.counted c 2 (Numerics.slope 1) (Numerics.boost (Numerics.slope 1)) μ ≤ n) (hn : n < 1000) : Red o (if r then 2 else 3) n (Numerics.slope 1) μ :=
      (count_fn (c := c) (sym := if r then 2 else 3) (by cases r <;> simp) (by cases r <;> simpa [Numerics.counted] using H) hn).mono (h.cl _)
        (fun _ w => w.1) fun _ _ => id
    obtain ⟨b, t⟩ := h.two l2 (fun f w => (red r2 (by omega)).all w) (red r3 (by omega))
    --> t✝ : Two o 1 J (Numerics.slope 1) (Numerics.level 17) (Numerics.level 18) b✝
    --> ib : ∀ (j : ℕ), Inv (b✝ j);  z : ∀ (m n : ℕ), ip univ (fn y) (det4 (o 0) (b✝ m) (b✝ n)) = 0
    --> t : Two o (if r = true then 2 else 3) 1 (Numerics.slope 1) (Numerics.level 14) (Numerics.level 15) b
    refine h.fermi t ((k.half _ _).p 1) (fun g s e => ?_) (k.half _ _).an (fun _ _ _ _ => by omega) le.2
    --> g : Space → Space;  s : ℝ;  e : Rel (if r = true then 2 else 3) g s
    --> ⊢ ∀ (x : Fin 4 → Space) (w : Space), fn ((half r (-1)) u) (update x 1 (g w)) = s * fn ((half r (-1)) u) (update x 1 w)
    obtain ⟨rfl, rfl⟩ : g = rf r ∧ s = -1 := by cases r <;> simpa [Rel, rf] using e
    --> ⊢ ∀ (x : Fin 4 → Space) (w : Space), fn ((half r (-1)) u) (update x 1 (rf r w)) = -1 * fn ((half r (-1)) u) (update x 1 w)
    exact cls_of_ac (by simp only [half_apply, map_add, map_smul, AC_AC]; /-> ⊢ (Q.AC 1 r) u + -1 • u = -1 • (u + -1 • (Q.AC 1 r) u) -/ module)
  have split (r) {u} (k : h.Hole u) (p : 0 ≤ QQ 1 (Numerics.slope 1) (Numerics.eff 1) (half r 1 u) (half r 1 u)) :
      0 ≤ QQ 1 (Numerics.slope 1) (Numerics.eff 1) u u := by
    have q := odd r k
    --> q : 0 ≤ ((QQ 1 (Numerics.slope 1) (Numerics.eff 1)) ((half r (-1)) u)) ((half r (-1)) u)
    simp only [half_apply, map_add, map_smul, LinearMap.add_apply, LinearMap.smul_apply, smul_eq_mul, QQ_AC] at p q; linarith
  have k : h.Hole (h.A ![0, 2, 2, 0] y) := by
    refine ⟨fun i => h.PA _ i y, ?_, fun r => ?_⟩
    --> ⊢ (Q.PM (Equiv.swap 1 2)) ((h.A ![0, 2, 2, 0]) y) = -(h.A ![0, 2, 2, 0]) y
    · rw [h.PM_A, an, map_neg, show ![0, 2, 2, 0] ∘ (Equiv.swap (1 : Fin 4) 2).symm = (![0, 2, 2, 0] : Al) by decide]
    --> r : Bool  ⊢ (Q.AC 2 r) ((h.A ![0, 2, 2, 0]) y) = (Q.AC 1 r) ((h.A ![0, 2, 2, 0]) y)
    · rw [← AC_AC 2 r (Q.AC 1 r _)]; congr 1
      --> ⊢ (h.A ![0, 2, 2, 0]) y = (Q.AC 2 r) ((Q.AC 1 r) ((h.A ![0, 2, 2, 0]) y))
      refine vext (funext fun x => (h.val_iso (h.invA iy _) (h.PA ![0, 2, 2, 0] 0 y) (h.PA ![0, 2, 2, 0] 3 y) (rf_iso r) x).symm.trans ?_)
      --> x : Om
      --> ⊢ fn ((h.A ![0, 2, 2, 0]) y) (update (update x 2 (rf r (x 2))) 1 (rf r (x 1))) = fn ((Q.AC 2 r) …) x
      simp [fn_AC, act]
  have z (m n) : PR 1 (t.sm m) (PR 2 (t.sm n) (h.A ![0, 2, 2, 0] y)) = 0 := by
    rw [show h.A ![0, 2, 2, 0] y = h.P 0 0 (h.P 2 1 (h.P 2 2 (h.P 0 3 y))) from rfl, h.comm 0 2 (by decide), h.comm 0 2 (by decide),
      PR_comm _ _ (by decide), h.PR_P2 (t.1.mem m), PR_comm _ _ (by decide), h.PR_P2 (t.1.mem n)]
    --> ⊢ (PR 1 ⋯) ((PR 2 ⋯) ((h.P 0 0) ((h.P 0 3) y))) = 0
    exact line4 (h.sm 0) _ _ (z m n)
  have zh (m n r) {u} (z : PR 1 (t.sm m) (PR 2 (t.sm n) u) = 0) : PR 1 (t.sm m) (PR 2 (t.sm n) (half r 1 u)) = 0 := by
    have this (u) : PR 1 (t.sm m) (Q.AC 1 r u) = PR 1 (t.sm m) u := vext <| by
      --> z : (PR 1 ⋯) ((PR 2 ⋯) u✝) = 0  ⊢ fn ((PR 1 ⋯) ((Q.AC 1 r) u)) = fn ((PR 1 ⋯) u)
      have e : put 1 (b m) * act 1 r (fn u) = act 1 r (put 1 (b m) * fn u) := funext fun x => by
        --> x : Om  ⊢ (put 1 (b m) * act 1 r (fn u)) x = act 1 r (put 1 (b m) * fn u) x
        simp [act, put, show (b m fun _ => rf r (x 1)) = _ from ib m _ (rf_iso r) fun _ => x 1]
      simp only [fn_AC, fn_PR, pr, e, I_act]
    rw [half_apply, one_smul, map_add, map_add, ← AC_PR _ (by decide), this, z, add_zero]
  generalize h.A ![0, 2, 2, 0] y = u at *
  --> u : VV;  k : h.Hole u;  z : ∀ (m n : ℕ), (PR 1 ⋯) ((PR 2 ⋯) u) = 0
  --> ⊢ 0 ≤ ((QQ 1 (Numerics.slope 1) (Numerics.eff 1)) u) u
  have k2 := (k.half false 1).half true 1
  --> k2 : h.Hole ((half true 1) ((half false 1) u))
  refine split false k (split true (k.half _ _) (h.fermi t (k2.p 1) (fun g s e => ?_) k2.an (fun m _ n _ => zh m n _ (zh m n _ (z m n))) le.1))
  --> g : Space → Space;  s : ℝ;  e : Rel 1 g s
  --> ⊢ ∀ (x : Fin 4 → Space) (w : Space), fn ((half true 1) ((half false 1) u)) (update x 1 (g w)) = s * fn ((half true 1) ((half false 1) u)) (update x 1 w)
  obtain ⟨rfl | rfl, rfl⟩ : (g = rf true ∨ g = rf false) ∧ s = 1 := by simpa [Rel, rf] using e
  --> ⊢ ∀ (x : Fin 4 → Space) (w : Space), fn ((half true 1) ((half false 1) u)) (update x 1 (rf true w)) = 1 * …
  all_goals exact cls_of_ac (by simp only [half_apply, map_add, map_smul, AC_comm 1 1 false true, AC_AC]; module)

abbrev Prof := ℕ → ℕ → ℕ → ℕ → ℝ
def at4 {β} (b : ℕ → ℕ → ℕ → ℕ → β) (α : Al) : β := b (α 0) (α 1) (α 2) (α 3)
def Anti (y : VV) : Prop := ∀ i j, i ≠ j → i ≠ 3 → j ≠ 3 → PM (Equiv.swap i j) y = -y
def Tq (α : Al) (u : VV) : ℝ := ∑ i, if α i = 2 then TT i u u else 0
lemma Tq_nonneg (α u) : 0 ≤ Tq α u := sum_nonneg fun i _ => by split_ifs; /-> h✝ : α i = 2  ⊢ 0 ≤ ((TT i) u) u -/ exacts [Tf_nonneg _ _ _, le_rfl]
def Ham : BF := ∑ i, HH i + (WW 0 1 + WW 0 2 + WW 1 2 + WW 0 3 + WW 1 3 + WW 2 3)
def Orb.WB : Prop := ∀ u, ∑ d : Fin 3, ∑ c : Fin 3, Numerics.wt c d * NN (h.P c 0 (h.P d 3 u)) (h.P c 0 (h.P d 3 u)) ≤ WW 0 3 u u

lemma WW_nonneg (i j y) : 0 ≤ WW i j y y := II_nonneg (fun x => by
  --> ⊢ 0 ≤ (fn y * (cw i j * fn y)) x
  simp only [Pi.mul_apply]; rw [mul_left_comm]; exact mul_nonneg (inv_nonneg.2 (norm_nonneg _)) (mul_self_nonneg _)) 0

def Moment (s : Fn) : Prop := ∀ w : Space, Integrable (fun z : Space => ‖z - w‖ ^ 2 * (s fun _ => z) ^ 2) ∧
  Numerics.screen ‖w - pn 0‖ ^ 2 * ∫ z : Space, ‖z - w‖ ^ 2 * (s fun _ => z) ^ 2 ≤ 1

lemma Orb.bazley (m : Moment (o 0)) (u) : UU 0 (h.P 0 3 u) (h.P 0 3 u) ≤ WW 0 3 u u := by
  rw [h.sa (sa_U (by decide)), h.idem]
  --> ⊢ ((UU 0) u) ((h.P 0 3) u) ≤ ((WW 0 3) u) u
  have dw := (u.s.g.cw (mem_univ 0) (mem_univ 3)).1
  --> dw : Dec univ (0 + 1) (cw 0 3 * fn u)
  refine (lift_ip 3 u.s.g1 ((h.P 0 3 u).s.g1.us 0)).le (lift_ip 3 u.s.g1 dw) fun x => ?_
  --> x : Om
  --> ⊢ ip {0} (fib 3 (fn u) x) (fib 3 (Us 0 * fn ((h.P 0 3) u)) x) ≤ ip {0} (fib 3 (fn u) x) (fib 3 (cw 0 3 * fn u) x)
  have e (F) : fib 3 (Us 0 * F) x = Numerics.screen ‖x 0 - pn 0‖ • fib 3 F x := by funext y; /-> y : Om  ⊢ fib 3 (Us 0 * F) x y = (Numerics.screen ‖x 0 - pn 0‖ • fib 3 F x) y -/ simp [fib, Us]
  have n : I 3 (put 3 (o 0) * put 3 (o 0)) x = 1 := by rw [I_put (h.sm 0), fib_put (h.sm 0), h.unit, if_pos rfl]
  rw [e, h.P0, fn_PR, fib_pr (h.sm 0), ip_smul, ip_smul, ip_comm _ _ (o 0), ← I_put (h.sm 0), ip_fib]
  --> ⊢ Numerics.screen ‖x 0 - pn 0‖ * (I 3 (put 3 (o 0) * fn u) x * I 3 (put 3 (o 0) * fn u) x) ≤ I 3 (fn u * (cw 0 3 * fn u)) x
  obtain ⟨i1, le⟩ := m (x 0)
  --> i1 : Integrable (fun z => ‖z - x 0‖ ^ 2 * (o 0 fun x => z) ^ 2) volume
  --> le : Numerics.screen ‖x 0 - pn 0‖ ^ 2 * ∫ (z : Space), ‖z - x 0‖ ^ 2 * (o 0 fun x => z) ^ 2 ≤ 1
  have i0 := (((h.sm 0).put 3).g1.mul2 ((h.sm 0).put 3).g1).int (mem_singleton_self 3) x
  --> i0 : Integrable (fun z => (put 3 (o 0) * put 3 (o 0)) (update x 3 z)) volume
  have i2 := (u.s.g1.put (h.sm 0) 3).int (mem_univ 3) x
  --> i2 : Integrable (fun z => (put 3 (o 0) * fn u) (update x 3 z)) volume
  have i3 := (u.s.g1.mul2 dw).int (mem_univ 3) x
  --> i3 : Integrable (fun z => (fn u * (cw 0 3 * fn u)) (update x 3 z)) volume
  have U0 := screen_nonneg ‖x 0 - pn 0‖
  --> U0 : 0 ≤ Numerics.screen ‖x 0 - pn 0‖
  generalize Numerics.screen _ = U at *
  --> U : ℝ;  e : ∀ (F : Fn), fib 3 (Us 0 * F) x = U • fib 3 F x
  --> le : U ^ 2 * ∫ (z : Space), ‖z - x 0‖ ^ 2 * (o 0 fun x => z) ^ 2 ≤ 1;  U0 : 0 ≤ U
  --> ⊢ U * (I 3 (put 3 (o 0) * fn u) x * I 3 (put 3 (o 0) * fn u) x) ≤ I 3 (fn u * (cw 0 3 * fn u)) x
  simp only [I, Pi.mul_apply, put, cw, update_self, update_of_ne (show (0 : Fin 4) ≠ 3 by decide), norm_sub_rev (x 0)] at n i0 i2 i3 ⊢
  --> n : (∫ (z : Space), (o 0 fun x => z) * o 0 fun x => z) = 1
  --> i0 : Integrable (fun z => (o 0 fun x => z) * o 0 fun x => z) volume
  --> i2 : Integrable (fun z => (o 0 fun x => z) * fn u (update x 3 z)) volume
  --> i3 : Integrable (fun z => fn u (update x 3 z) * (‖z - x 0‖⁻¹ * fn u (update x 3 z))) volume
  --> ⊢ U * ((∫ (z : Space), (o 0 fun x => z) * fn u (update x 3 z)) * ∫ (z : Space), (o 0 fun x => z) * fn u (update x 3 z)) ≤ ∫ (z : Space), fn u (update x 3 z) * (‖z - x 0‖⁻¹ * fn u (update x 3 z))
  set c := ∫ z, (o 0 fun _ => z) * fn u (update x 3 z) with hc
  --> ⊢ U * (c * c) ≤ ∫ (z : Space), fn u (update x 3 z) * (‖z - x 0‖⁻¹ * fn u (update x 3 z))
  have := integral_mono_ae (i2.const_mul (2 * U * c)) (i3.add ((i1.const_mul (U ^ 3 * c ^ 2 / 2)).add (i0.const_mul (U * c ^ 2 / 2)))) (by
    --> ⊢ (fun x_1 => 2 * U * c * ((o 0 fun x => x_1) * fn u (update x 3 x_1))) ≤ᵐ[volume] (fun z => …) + ((fun x_1 => U ^ 3 * c ^ 2 / 2 * (‖x_1 - x 0‖ ^ 2 * (o 0 fun x => x_1) ^ 2)) + fun x => U * c ^ 2 / 2 * ((o 0 fun x_1 => x) * o 0 fun x_1 => x))
    filter_upwards [(Set.countable_singleton (x 0)).ae_notMem volume] with z hz
    --> z : Space;  hz : z ∉ {x 0}  ⊢ 2 * U * c * ((o 0 fun x => z) * fn u (update x 3 z)) ≤ (… + …) z
    have r0 : 0 < ‖z - x 0‖ := norm_pos_iff.2 (sub_ne_zero.2 hz)
    simp only [Pi.add_apply]
    --> ⊢ … ≤ … + (U ^ 3 * c ^ 2 / 2 * (‖z - x 0‖ ^ 2 * (o 0 fun x => z) ^ 2) + U * c ^ 2 / 2 * ((o 0 fun x => z) * o 0 fun x => z))
    generalize ‖z - x 0‖ = r at r0
    --> r : ℝ;  r0 : 0 < r
    --> ⊢ … ≤ fn u (update x 3 z) * (r⁻¹ * fn u (update x 3 z)) + (U ^ 3 * c ^ 2 / 2 * (r ^ 2 * (o 0 fun x => z) ^ 2) + …)
    generalize (o 0 fun _ => z) = s
    --> s : ℝ
    --> ⊢ 2 * U * c * (s * fn u (update x 3 z)) ≤ … + (U ^ 3 * c ^ 2 / 2 * (r ^ 2 * s ^ 2) + U * c ^ 2 / 2 * (s * s))
    generalize fn u _ = f
    --> f : ℝ
    --> ⊢ 2 * U * c * (s * f) ≤ f * (r⁻¹ * f) + (U ^ 3 * c ^ 2 / 2 * (r ^ 2 * s ^ 2) + U * c ^ 2 / 2 * (s * s))
    rw [← sub_nonneg]
    --> ⊢ 0 ≤ f * (r⁻¹ * f) + (U ^ 3 * c ^ 2 / 2 * (r ^ 2 * s ^ 2) + U * c ^ 2 / 2 * (s * s)) - 2 * U * c * (s * f)
    refine le_of_le_of_eq (show 0 ≤ (f - U * c * s * r) ^ 2 / r + U * (c * s * (U * r - 1)) ^ 2 / 2 by positivity) ?_
    --> ⊢ (f - U * c * s * r) ^ 2 / r + U * (c * s * (U * r - 1)) ^ 2 / 2 = …
    field_simp; /-> ⊢ (f - U * c * s * r) ^ 2 * 2 + U * c ^ 2 * s ^ 2 * r * (U * r - 1) ^ 2 = f ^ 2 * 2 + U * c ^ 2 * s ^ 2 * r * (U ^ 2 * r ^ 2 + 1) - f * U * c * s * r * 2 ^ 2 -/ ring)
  --> this : ∫ (x_1 : Space), 2 * U * c * ((o 0 fun x => x_1) * fn u (update x 3 x_1)) ≤ ∫ (x_1 : Space), ((fun z => fn u (update x 3 z) * (‖z - x 0‖⁻¹ * fn u (update x 3 z))) + ((fun x_2 => U ^ 3 * c ^ 2 / 2 * (‖x_2 - x 0‖ ^ 2 * (o 0 fun x => x_2) ^ 2)) + fun x => U * c ^ 2 / 2 * ((o 0 fun x_2 => x) * o 0 fun x_2 => x))) x_1
  rw [integral_add' i3 ((i1.const_mul _).add (i0.const_mul _)), integral_add' (i1.const_mul _) (i0.const_mul _),
    integral_const_mul, integral_const_mul, integral_const_mul, n, ← hc] at this
  --> this : 2 * U * c * c ≤ (∫ (a : Space), fn u (update x 3 a) * (‖a - x 0‖⁻¹ * fn u (update x 3 a))) + (U ^ 3 * c ^ 2 / 2 * ∫ (a : Space), ‖a - x 0‖ ^ 2 * (o 0 fun x => a) ^ 2 ∂volume + U * c ^ 2 / 2 * 1)
  linarith [mul_le_mul_of_nonneg_left le (mul_nonneg U0 (sq_nonneg c))]

def uT (t : Fin 3) (i : Fin 4) : BF := ![(-2000 : ℝ) • NN, (0.54 : ℝ) • NN, UU i - (0.061 : ℝ) • NN] t

lemma Orb.udec (i u) : ∑ t, uT t i (h.P t i u) (h.P t i u) ≤ UU i u u := by
  rw [Fin.sum_univ_three]
  --> ⊢ ((uT 0 i) ((h.P 0 i) u)) ((h.P 0 i) u) + ((uT 1 i) ((h.P 1 i) u)) ((h.P 1 i) u) + ((uT 2 i) ((h.P 2 i) u)) ((h.P 2 i) u) ≤ ((UU i) u) u
  have n (v : VV) := lift_ip i v.s.g1 v.s.g1
  --> n : ∀ (v : VV), Lift i (ip univ (fn v) (fn v)) fun x => ip {0} (fib i (fn v) x) (fib i (fn v) x)
  refine ((((n (h.P 0 i u)).mul (-2000)).add ((n (h.P 1 i u)).mul 0.54)).add ((lift_u i (h.P 2 i u).s).sub ((n (h.P 2 i u)).mul 0.061))).le
    (lift_u i u.s) fun x => ?_
  --> x : Om
  --> ⊢ -2000 * ip {0} (fib i (fn ((h.P 0 i) u)) x) (fib i (fn ((h.P 0 i) u)) x) + 0.54 * ip {0} (fib i (fn ((h.P 1 i) u)) x) (fib i (fn ((h.P 1 i) u)) x) + (uf {0} 0 (fib i (fn ((h.P 2 i) u)) x) (fib i (fn ((h.P 2 i) u)) x) - 61e-3 * ip {0} (fib i (fn ((h.P 2 i) u)) x) (fib i (fn ((h.P 2 i) u)) x)) ≤ uf {0} 0 (fib i (fn u) x) (fib i (fn u) x)
  have k := (h.usplit ((h.P 2 i u).s.fib i x) (fun t => h.perp (h.idem 2 i u) t x) (ip {0} (o 0) (fib i (fn u) x)) (ip {0} (o 1) (fib i (fn u) x))).2
  have e : ip {0} (o 0) (fib i (fn u) x) • o 0 + (ip {0} (o 1) (fib i (fn u) x) • o 1 + fib i (fn (h.P 2 i u)) x) = fib i (fn u) x := by
    rw [← fib_pr (h.sm 0), ← fib_pr (h.sm 1)]; funext y
    --> y : Om
    --> ⊢ (fib i (pr i (o 0) (fn u)) x + (fib i (pr i (o 1) (fn u)) x + fib i (fn ((h.P 2 i) u)) x)) y = fib i (fn u) x y
    simp only [h.P2, map_sub, fn_PR, fib, Pi.add_apply, Pi.sub_apply]; ring
  rw [e] at k
  --> k : -2000 * ip {0} (o 0) (fib i (fn u) x) ^ 2 + 0.54 * ip {0} (o 1) (fib i (fn u) x) ^ 2 + uf {0} 0 (fib i (fn ((h.P 2 i) u)) x) (fib i (fn ((h.P 2 i) u)) x) - 61e-3 * ip {0} (fib i (fn ((h.P 2 i) u)) x) (fib i (fn ((h.P 2 i) u)) x) ≤ uf {0} 0 (fib i (fn u) x) (fib i (fn u) x)
  simp only [h.P0, h.P1, fn_PR, fib_pr (h.sm _), ip_smul, smul_ip, h.unit, if_true]
  --> ⊢ -2000 * (ip {0} (o 0) (fib i (fn u) x) * (ip {0} (o 0) (fib i (fn u) x) * 1)) + 0.54 * (ip {0} (o 1) (fib i (fn u) x) * (ip {0} (o 1) (fib i (fn u) x) * 1)) + … ≤ …
  linarith

def cnd (a b c d : ℕ) : ℕ := if d = 0 ∧ (b = 0 ∨ c = 0) then 1 else 0

lemma Orb.wbound (w : h.WB) (m : Moment (o 0)) {θ : ℝ} (hθ : θ = 0 ∨ θ = 1) (σ : Pe) (y) : ∑ α : Al, (θ * at4 Numerics.wt3 (α ∘ σ) * NN (h.A α y) (h.A α y) +
    (at4 cnd (α ∘ σ) : ℕ) * uT (α (σ 0)) (σ 0) (h.A α y) (h.A α y)) ≤ WW (σ 0) (σ 3) y y := by
  have base (y) : ∑ α : Al, (θ * at4 Numerics.wt3 α * NN (h.A α y) (h.A α y) + (at4 cnd α : ℕ) * uT (α 0) 0 (h.A α y) (h.A α y)) ≤ WW 0 3 y y := by
    rw [sum_al_perm (Equiv.swap 1 3), sum_al, ← h.dec (sa_W (i := 1) (by decide) (by decide))]
    refine sum_le_sum fun d _ => ?_
    --> d : Fin 3;  x✝ : d ∈ univ  ⊢ (long)
    rw [← h.dec (sa_W (i := 2) (by decide) (by decide))]
    refine sum_le_sum fun c _ => ?_
    --> c : Fin 3;  x✝ : c ∈ univ  ⊢ (long)
    by_cases z : d = 0 ∨ c = 0
    --> z : d = 0 ∨ c = 0  ⊢ (long)
    · refine le_of_eq_of_le ?_ ((h.udec 0 _).trans (h.bazley m _))
      simp [h.A_perm (Equiv.swap 1 3), at4, cnd, Numerics.wt3, Equiv.swap_apply_def, z]
    --> z : ¬(d = 0 ∨ c = 0)  ⊢ (long)
    rcases hθ with rfl | rfl
    · refine le_of_eq_of_le ?_ (WW_nonneg _ _ _)
      simp [at4, cnd, Equiv.swap_apply_def, z]
    · refine le_of_eq_of_le ?_ (w _)
      simp [h.A_perm (Equiv.swap 1 3), at4, cnd, Numerics.wt3, Equiv.swap_apply_def, z]
  have e (t u) : uT t 0 (Q.PM σ.symm u) (Q.PM σ.symm u) = uT t (σ 0) u u := by
    rcases tri3 t with rfl | rfl | rfl <;> simp [uT, NN_PM, ← UU_PM σ.symm (σ 0)]
  have := base (Q.PM σ.symm y)
  --> this : ∑ α, (θ * at4 Numerics.wt3 α * (NN ((h.A α) ((Q.PM (Equiv.symm σ)) y))) ((h.A α) ((Q.PM (Equiv.symm σ)) y)) + ↑(at4 cnd α) * ((uT (α 0) 0) ((h.A α) ((Q.PM (Equiv.symm σ)) y))) ((h.A α) ((Q.PM (Equiv.symm σ)) y))) ≤ ((WW 0 3) ((Q.PM (Equiv.symm σ)) y)) ((Q.PM (Equiv.symm σ)) y)
  rw [sum_al_perm σ.symm] at this
  --> this : ∑ α, (θ * at4 Numerics.wt3 (α ∘ ⇑(Equiv.symm σ).symm) * (NN ((h.A (α ∘ ⇑(Equiv.symm σ).symm)) ((Q.PM (Equiv.symm σ)) y))) ((h.A (α ∘ ⇑(Equiv.symm σ).symm)) ((Q.PM (Equiv.symm σ)) y)) + ↑(at4 cnd (α ∘ ⇑(Equiv.symm σ).symm)) * ((uT ((α ∘ ⇑(Equiv.symm σ).symm) 0) 0) ((h.A (α ∘ ⇑(Equiv.symm σ).symm)) ((Q.PM (Equiv.symm σ)) y))) ((h.A (α ∘ ⇑(Equiv.symm σ).symm)) ((Q.PM (Equiv.symm σ)) y))) ≤ …
  rw [← WW_PM σ.symm]
  --> ⊢ … ≤ ((WW ((Equiv.symm σ) (σ 0)) ((Equiv.symm σ) (σ 3))) ((Q.PM (Equiv.symm σ)) y)) ((Q.PM (Equiv.symm σ)) y)
  simp only [← h.PM_A, NN_PM, e] at this
  --> this : ∑ x, (θ * at4 Numerics.wt3 (x ∘ ⇑(Equiv.symm σ).symm) * (NN ((h.A x) y)) ((h.A x) y) + ↑(at4 cnd (x ∘ ⇑(Equiv.symm σ).symm)) * ((uT ((x ∘ ⇑(Equiv.symm σ).symm) 0) (σ 0)) ((h.A x) y)) ((h.A x) y)) ≤ …
  simpa only [Equiv.symm_apply_apply, Equiv.symm_symm, comp_apply] using this

def pair (i j : Fin 4) : Pe := Equiv.swap j 3 * Equiv.swap 0 i
def share (i j : Fin 4) : ℕ := if i = 3 ∨ i = j then 0 else if j = 3 then 2 else 1
lemma pair_apply : ∀ i j, share i j ≠ 0 → pair i j 0 = i ∧ pair i j 3 = j := by decide

lemma Orb.wtotal (w : h.WB) (m : Moment (o 0)) (y) : ∑ α : Al, ((Numerics.wt3 (α 0) (α 1) (α 2) (α 3) + Numerics.wt3 (α 1) (α 0) (α 2) (α 3) +
    Numerics.wt3 (α 2) (α 1) (α 0) (α 3)) * NN (h.A α y) (h.A α y) +
    ∑ i, (∑ j, share i j * at4 cnd (α ∘ pair i j) : ℕ) / 2 * uT (α i) i (h.A α y) (h.A α y)) ≤
    WW 0 1 y y + WW 0 2 y y + WW 1 2 y y + WW 0 3 y y + WW 1 3 y y + WW 2 3 y y := by
  have k (i j) : ∑ α : Al, share i j / 2 * ((if j = 3 then 1 else 0) * at4 Numerics.wt3 (α ∘ pair i j) * NN (h.A α y) (h.A α y) +
      (at4 cnd (α ∘ pair i j) : ℕ) * uT (α i) i (h.A α y) (h.A α y)) ≤ share i j / 2 * WW i j y y := by
    by_cases z : share i j = 0
    --> z : share i j = 0
    · simp [z]
    --> z : ¬share i j = 0
    have := h.wbound w m (θ := if j = 3 then 1 else 0) (by split_ifs <;> simp) (pair i j) y
    --> this : ∑ α, ((if j = 3 then 1 else 0) * at4 Numerics.wt3 (α ∘ ⇑(pair i j)) * (NN ((h.A α) y)) ((h.A α) y) + ↑(at4 cnd (α ∘ ⇑(pair i j))) * ((uT (α ((pair i j) 0)) ((pair i j) 0)) ((h.A α) y)) ((h.A α) y)) ≤ ((WW ((pair i j) 0) ((pair i j) 3)) y) y
    rw [(pair_apply i j z).1, (pair_apply i j z).2] at this
    --> this : ∑ α, (… + ↑(at4 cnd (α ∘ ⇑(pair i j))) * ((uT (α i) i) ((h.A α) y)) ((h.A α) y)) ≤ ((WW i j) y) y
    rw [← mul_sum]; /-> ⊢ ↑(share i j) / 2 * ∑ i_1, ((if j = 3 then 1 else 0) * at4 Numerics.wt3 (i_1 ∘ ⇑(pair i j)) * (NN ((h.A i_1) y)) ((h.A i_1) y) + ↑(at4 cnd (i_1 ∘ ⇑(pair i j))) * ((uT (i_1 i) i) ((h.A i_1) y)) ((h.A i_1) y)) ≤ ↑(share i j) / 2 * ((WW i j) y) y -/ exact mul_le_mul_of_nonneg_left this (by positivity)
  have sy (i j) : WW i j y y = WW j i y y := by
    simp only [WW, Bil.bf_apply]; /-> ⊢ ip univ (fn y) (cw i j * fn y) = ip univ (fn y) (cw j i * fn y) -/ rw [show cw i j = cw j i from funext fun x => by simp only [cw, norm_sub_rev]]
  refine le_of_eq_of_le ?_ ((sum_le_sum fun i (_ : i ∈ univ) => sum_le_sum fun j (_ : j ∈ univ) => k i j).trans_eq ?_)
  --> ⊢ … = ∑ i, ∑ i_1, ∑ α, ↑(share i i_1) / 2 * ((if i_1 = 3 then 1 else 0) * at4 Numerics.wt3 (α ∘ ⇑(pair i i_1)) * (NN ((h.A α) y)) ((h.A α) y) + ↑(at4 cnd (α ∘ ⇑(pair i i_1))) * ((uT (α i) i) ((h.A α) y)) ((h.A α) y))
  · simp only [sum_comm (s := (univ : ES)) (t := (univ : Finset Al))]
    --> ⊢ … = ∑ y_1, ∑ x, ∑ x_1, ↑(share x x_1) / 2 * ((if x_1 = 3 then 1 else 0) * at4 Numerics.wt3 (y_1 ∘ ⇑(pair x x_1)) * (NN ((h.A y_1) y)) ((h.A y_1) y) + ↑(at4 cnd (y_1 ∘ ⇑(pair x x_1))) * ((uT (y_1 x) x) ((h.A y_1) y)) ((h.A y_1) y))
    refine sum_congr rfl fun α _ => ?_
    --> α : Al;  x✝ : α ∈ univ
    --> ⊢ … + … = ∑ x, ∑ x_1, ↑(share x x_1) / 2 * ((if x_1 = 3 then 1 else 0) * at4 Numerics.wt3 (α ∘ ⇑(pair x x_1)) * (NN ((h.A α) y)) ((h.A α) y) + ↑(at4 cnd (α ∘ ⇑(pair x x_1))) * ((uT (α x) x) ((h.A α) y)) ((h.A α) y))
    rw [show Numerics.wt3 (α 0) (α 1) (α 2) (α 3) = at4 Numerics.wt3 (α ∘ pair 0 3) by simp [at4, pair],
      show Numerics.wt3 (α 1) (α 0) (α 2) (α 3) = at4 Numerics.wt3 (α ∘ pair 1 3) by simp [at4, pair, Equiv.swap_apply_def],
      show Numerics.wt3 (α 2) (α 1) (α 0) (α 3) = at4 Numerics.wt3 (α ∘ pair 2 3) by simp [at4, pair, Equiv.swap_apply_def]]
    --> ⊢ (at4 Numerics.wt3 (α ∘ ⇑(pair 0 3)) + at4 Numerics.wt3 (α ∘ ⇑(pair 1 3)) + at4 Numerics.wt3 (α ∘ ⇑(pair 2 3))) * (NN ((h.A α) y)) ((h.A α) y) + … = …
    generalize h.A α y = u
    --> u : VV
    --> ⊢ … * (NN u) u + ∑ i, … * ((uT (α i) i) u) u = ∑ x, ∑ x_1, ↑(share x x_1) / 2 * (… * (NN u) u + ↑(at4 cnd (α ∘ ⇑(pair x x_1))) * ((uT (α x) x) u) u)
    simp [Fin.sum_univ_four, share]; ring
  --> ⊢ ∑ i, ∑ i_1, ↑(share i i_1) / 2 * ((WW i i_1) y) y = …
  · simp [Fin.sum_univ_four, share, sy 1 0, sy 2 0, sy 2 1]; /-> ⊢ 2⁻¹ * ((WW 0 1) y) y + 2⁻¹ * ((WW 0 2) y) y + ((WW 0 3) y) y + (2⁻¹ * ((WW 0 1) y) y + 2⁻¹ * ((WW 1 2) y) y + ((WW 1 3) y) y) + (2⁻¹ * ((WW 0 2) y) y + 2⁻¹ * ((WW 1 2) y) y + ((WW 2 3) y) y) = … -/ ring

lemma kind_lt : ∀ α : Al, at4 Numerics.kind α < 12 := by decide +kernel
def Barred (α : Al) : Prop := ((α 0 : ℕ) = α 1 ∧ (α 0 : ℕ) < 2) ∨ ((α 0 : ℕ) = α 2 ∧ (α 0 : ℕ) < 2) ∨ ((α 1 : ℕ) = α 2 ∧ (α 1 : ℕ) < 2)
instance (α) : Decidable (Barred α) := by unfold Barred; /-> ⊢ Decidable (↑(α 0) = ↑(α 1) ∧ ↑(α 0) < 2 ∨ ↑(α 0) = ↑(α 2) ∧ ↑(α 0) < 2 ∨ ↑(α 1) = ↑(α 2) ∧ ↑(α 1) < 2) -/ infer_instance
lemma share_eq : ∀ α : Al, ¬Barred α → ∀ i, ∑ j, share i j * at4 cnd (α ∘ pair i j) =
    if α i = 0 then 0 else if at4 Numerics.kind α = 1 ∨ at4 Numerics.kind α = 3 then 3 else 0 := by decide +kernel
lemma kind_cases : ∀ α : Al, ¬Barred α → ∀ i, α i = 2 → (at4 Numerics.kind α ≠ 3 ∧ at4 Numerics.kind α ≠ 1) ∨ ∃ j k, j ≠ 3 ∧ k ≠ 3 ∧
    ((at4 Numerics.kind α = 3 ∧ (α ∘ Equiv.swap 0 j) ∘ Equiv.swap 1 k = ![0, 1, 2, 0] ∧ Equiv.swap 1 k (Equiv.swap 0 j i) = 2) ∨
     (at4 Numerics.kind α = 1 ∧ (α ∘ Equiv.swap 0 j) ∘ Equiv.swap 1 k = ![0, 2, 2, 0] ∧ Equiv.swap 1 k (Equiv.swap 0 j i) = 1)) := by
  decide +kernel

def Expl (o : Fin 2 → Fn) (c : ℕ) (a μ0 μ1 : ℝ) (l : List Fn) : Prop :=
  ∃ J b, Two o c J a μ0 μ1 b ∧ (∀ j, Inv (b j)) ∧ (∀ f ∈ l, Sm {0} f) ∧ ∀ j, b j ∈ Submodule.span ℝ {f | f ∈ l}
def Van (o : Fin 2 → Fn) (lm lh : List Fn) (y : VV) : Prop :=
  (∀ g ∈ Submodule.span ℝ {f | f ∈ lm}, ip univ (fn y) (det4 (o 0) (o 1) g) = 0) ∧
  ∀ f ∈ Submodule.span ℝ {f | f ∈ lh}, ∀ g ∈ Submodule.span ℝ {f | f ∈ lh}, ip univ (fn y) (det4 (o 0) f g) = 0

theorem Orb.partA {lm lh : List Fn} (H : Counts) (w : h.WB) (mo : Moment (o 0)) (em : Expl o 4 (Numerics.slope 3) μ0 (Numerics.level 16) lm)
    (eh : Expl o 1 (Numerics.slope 1) (Numerics.level 17) (Numerics.level 18) lh) (iy : Inv (fn y)) (an : Anti y) (z : Van o lm lh y) :
    ∑ α, (at4 Numerics.floor α * NN (h.A α y) (h.A α y) + Numerics.slope (at4 Numerics.kind α) * Tq α (h.A α y)) ≤ Ham y y := by
  obtain ⟨_, _, t1, -, -, m1⟩ := em
  --> w✝¹ : ℕ;  w✝ : ℕ → Fn;  t1 : Two o 4 w✝¹ (Numerics.slope 3) μ0 (Numerics.level 16) w✝
  --> m1 : ∀ (j : ℕ), w✝ j ∈ Submodule.span ℝ {f | f ∈ lm}
  obtain ⟨_, _, t2, ib, -, m2⟩ := eh
  --> t1 : Two o 4 w✝³ (Numerics.slope 3) μ0 (Numerics.level 16) w✝²
  --> m1 : ∀ (j : ℕ), w✝² j ∈ Submodule.span ℝ {f | f ∈ lm}
  --> t2 : Two o 1 w✝¹ (Numerics.slope 1) (Numerics.level 17) (Numerics.level 18) w✝
  --> ib : ∀ (j : ℕ), Inv (w✝ j);  m2 : ∀ (j : ℕ), w✝ j ∈ Submodule.span ℝ {f | f ∈ lh}
  have s1 := h.main_sector t1 iy fun j => z.1 _ (m1 j)
  --> s1 : 0 ≤ ((QQ 2 (Numerics.slope 3) (Numerics.eff 3)) ((h.A ![0, 1, 2, 0]) y)) ((h.A ![0, 1, 2, 0]) y)
  have s2 := h.hole_sector H t2 ib iy (an 1 2 (by decide) (by decide) (by decide)) fun m n => z.2 _ (m2 m) _ (m2 n)
  --> s2 : 0 ≤ ((QQ 1 (Numerics.slope 1) (Numerics.eff 1)) ((h.A ![0, 2, 2, 0]) y)) ((h.A ![0, 2, 2, 0]) y)
  have tr (j k : Fin 4) (hj : j ≠ 3) (hk : k ≠ 3) (α i a μ) : QQ i a μ (h.A α y) (h.A α y) =
      QQ (Equiv.swap j k i) a μ (h.A (α ∘ Equiv.swap j k) y) (h.A (α ∘ Equiv.swap j k) y) := by
    by_cases e : j = k
    --> e : j = k
    · simp [e]
    --> e : ¬j = k
    rw [QQ_apply, ← HH_PM (Equiv.swap j k), ← TT_PM (Equiv.swap j k), ← NN_PM (Equiv.swap j k), ← UU_PM (Equiv.swap j k), ← QQ_apply, h.PM_A, an j k e hj hk]
    --> ⊢ ((QQ ((Equiv.swap j k) i) a μ) ((h.A (α ∘ ⇑(Equiv.symm (Equiv.swap j k)))) (-y))) ((h.A (α ∘ ⇑(Equiv.symm (Equiv.swap j k)))) (-y)) = …
    simp
  have each (α : Al) : at4 Numerics.floor α * NN (h.A α y) (h.A α y) + Numerics.slope (at4 Numerics.kind α) * Tq α (h.A α y) ≤
      ∑ i, hT (α i) i (h.A α y) (h.A α y) - 0.036 * NN (h.A α y) (h.A α y) +
      ((Numerics.wt3 (α 0) (α 1) (α 2) (α 3) + Numerics.wt3 (α 1) (α 0) (α 2) (α 3) + Numerics.wt3 (α 2) (α 1) (α 0) (α 3)) * NN (h.A α y) (h.A α y) +
        ∑ i, (∑ j, share i j * at4 cnd (α ∘ pair i j) : ℕ) / 2 * uT (α i) i (h.A α y) (h.A α y)) := by
    by_cases bar : Barred α
    --> bar : Barred α
    · obtain ⟨i, j, ne, hi, hj, e, n2⟩ : ∃ i j, i ≠ j ∧ i ≠ 3 ∧ j ≠ 3 ∧ α j = α i ∧ α i ≠ 2 := by
        rcases bar with b | b | b
        --> b : ↑(α 0) = ↑(α 1) ∧ ↑(α 0) < 2
        exacts [⟨0, 1, by omega⟩, ⟨0, 2, by omega⟩, ⟨1, 2, by omega⟩]
      have a : Q.PM (Equiv.swap i j) (h.A α y) = -h.A α y := by
        rw [h.PM_A, an i j ne hi hj, map_neg, Equiv.symm_swap, show α ∘ Equiv.swap i j = α from funext (Equiv.apply_swap_eq_self e.symm)]
      have : h.A α y = 0 := by
        rw [← h.PA α i, ← h.PA α j, e]
        --> ⊢ (h.P (α i) i) ((h.P (α i) j) ((h.A α) y)) = 0
        rcases tri3 (α i) with t | t | t
        --> t : α i = 0
        · rw [t]; /-> ⊢ (h.P 0 i) ((h.P 0 j) ((h.A α) y)) = 0 -/ exact pauli (h.sm 0) ne a
        --> t : α i = 1
        · rw [t]; /-> ⊢ (h.P 1 i) ((h.P 1 j) ((h.A α) y)) = 0 -/ exact pauli (h.sm 1) ne a
        --> t : α i = 2
        · exact (n2 t).elim
      simp [this, Tq]
    --> bar : ¬Barred α
    have bo : Numerics.boost (Numerics.slope (at4 Numerics.kind α)) = if at4 Numerics.kind α = 1 ∨ at4 Numerics.kind α = 3 then 1.5 else 0 := by
      have := H.2.2.2.2.2.2.2.2.2 _ (kind_lt α)
      --> this : if at4 Numerics.kind α = 1 ∨ at4 Numerics.kind α = 3 then Numerics.slope (at4 Numerics.kind α) < 505e-4 else 505e-4 < Numerics.slope (at4 Numerics.kind α)
      split_ifs at this ⊢
      --> h✝ : at4 Numerics.kind α = 1 ∨ at4 Numerics.kind α = 3
      --> this : Numerics.slope (at4 Numerics.kind α) < 505e-4
      --> ⊢ Numerics.boost (Numerics.slope (at4 Numerics.kind α)) = 1.5
      exacts [if_pos this, if_neg this.not_gt]
    have q (i) : Numerics.orb (α i) (at4 Numerics.kind α) * NN (h.A α y) (h.A α y) +
        Numerics.slope (at4 Numerics.kind α) * (if α i = 2 then TT i (h.A α y) (h.A α y) else 0) ≤ hT (α i) i (h.A α y) (h.A α y) +
          (∑ j, share i j * at4 cnd (α ∘ pair i j) : ℕ) / 2 * uT (α i) i (h.A α y) (h.A α y) := by
      rw [share_eq α bar i]
      --> ⊢ … ≤ … + ↑(if α i = 0 then 0 else if at4 Numerics.kind α = 1 ∨ at4 Numerics.kind α = 3 then 3 else 0) / 2 * …
      rcases tri3 (α i) with t | t | t
      --> t : α i = 0
      · simp [t, Numerics.orb, hT, oe]
      --> t : α i = 1
      · simp [t, Numerics.orb, hT, uT, oe]; /-> ⊢ 41.35589 * (NN ((h.A α) y)) ((h.A α) y) + (-41.35589 + if … then 0.54 * 1.5 else 0) * (NN ((h.A α) y)) ((h.A α) y) ≤ (if at4 Numerics.kind α = 1 ∨ at4 Numerics.kind α = 3 then 3 else 0) / 2 * (0.54 * (NN ((h.A α) y)) ((h.A α) y)) -/ split_ifs <;> linarith
      --> t : α i = 2
      have : 0 ≤ QQ i (Numerics.slope (at4 Numerics.kind α)) (Numerics.eff (at4 Numerics.kind α)) (h.A α y) (h.A α y) := by
        rcases kind_cases α bar i t with ⟨a, b⟩ | ⟨j, k, hj, hk, c⟩
        --> a : at4 Numerics.kind α ≠ 3;  b : at4 Numerics.kind α ≠ 1
        · rw [Numerics.eff, if_neg a, if_neg b]
          --> ⊢ 0 ≤ ((QQ i … (Numerics.level (at4 Numerics.kind α))) ((h.A α) y)) ((h.A α) y)
          exact h.lift0 (h.red0 H (kind_lt α)) (t ▸ h.PA α i y)
        --> j k : Fin 4;  hj : j ≠ 3;  hk : k ≠ 3
        --> c : at4 Numerics.kind α = 3 ∧ (α ∘ ⇑(Equiv.swap 0 j)) ∘ ⇑(Equiv.swap 1 k) = ![0, 1, 2, 0] ∧ (Equiv.swap 1 k) ((Equiv.swap 0 j) i) = 2 ∨ at4 Numerics.kind α = 1 ∧ (α ∘ ⇑(Equiv.swap 0 j)) ∘ ⇑(Equiv.swap 1 k) = ![0, 2, 2, 0] ∧ (Equiv.swap 1 k) ((Equiv.swap 0 j) i) = 1
        rw [tr 0 j (by decide) hj, tr 1 k (by decide) hk]
        --> ⊢ 0 ≤ ((QQ ((Equiv.swap 1 k) ((Equiv.swap 0 j) i)) … …) ((h.A ((α ∘ ⇑(Equiv.swap 0 j)) ∘ ⇑(Equiv.swap 1 k))) y)) ((h.A ((α ∘ ⇑(Equiv.swap 0 j)) ∘ ⇑(Equiv.swap 1 k))) y)
        rcases c with ⟨a, b, c⟩ | ⟨a, b, c⟩ <;> rwa [a, b, c]
      rw [QQ_apply, bo] at this
      --> this : 0 ≤ ((HH i) ((h.A α) y)) ((h.A α) y) - Numerics.slope (at4 Numerics.kind α) * ((TT i) ((h.A α) y)) ((h.A α) y) + (if at4 Numerics.kind α = 1 ∨ at4 Numerics.kind α = 3 then 1.5 else 0) * ((UU i) ((h.A α) y)) ((h.A α) y) - Numerics.eff (at4 Numerics.kind α) * (NN ((h.A α) y)) ((h.A α) y)
      simp [t, Numerics.orb, hT, uT]; /-> ⊢ (Numerics.eff (at4 Numerics.kind α) - if … then 61e-3 * 1.5 else 0) * (NN ((h.A α) y)) ((h.A α) y) + Numerics.slope (at4 Numerics.kind α) * ((TT i) ((h.A α) y)) ((h.A α) y) ≤ ((HH i) ((h.A α) y)) ((h.A α) y) + (if at4 Numerics.kind α = 1 ∨ at4 Numerics.kind α = 3 then 3 else 0) / 2 * (((UU i) ((h.A α) y)) ((h.A α) y) - 61e-3 * (NN ((h.A α) y)) ((h.A α) y)) -/ split_ifs at this ⊢ <;> linarith
    rw [show at4 Numerics.floor α = _ from if_neg bar]
    have q0 := q 0; have q1 := q 1; have q2 := q 2; have q3 := q 3
    --> q0 : (Numerics.orb (↑(α 0)) (at4 Numerics.kind α) * (NN ((h.A α) y)) ((h.A α) y) + Numerics.slope (at4 Numerics.kind α) * if α 0 = 2 then ((TT 0) ((h.A α) y)) ((h.A α) y) else 0) ≤ ((hT (α 0) 0) ((h.A α) y)) ((h.A α) y) + ↑(∑ j, share 0 j * at4 cnd (α ∘ ⇑(pair 0 j))) / 2 * ((uT (α 0) 0) ((h.A α) y)) ((h.A α) y)
    --> q1 : (Numerics.orb (↑(α 1)) (at4 Numerics.kind α) * (NN ((h.A α) y)) ((h.A α) y) + Numerics.slope (at4 Numerics.kind α) * if α 1 = 2 then ((TT 1) ((h.A α) y)) ((h.A α) y) else 0) ≤ ((hT (α 1) 1) ((h.A α) y)) ((h.A α) y) + ↑(∑ j, share 1 j * at4 cnd (α ∘ ⇑(pair 1 j))) / 2 * ((uT (α 1) 1) ((h.A α) y)) ((h.A α) y)
    --> q2 : (Numerics.orb (↑(α 2)) (at4 Numerics.kind α) * (NN ((h.A α) y)) ((h.A α) y) + Numerics.slope (at4 Numerics.kind α) * if α 2 = 2 then ((TT 2) ((h.A α) y)) ((h.A α) y) else 0) ≤ ((hT (α 2) 2) ((h.A α) y)) ((h.A α) y) + ↑(∑ j, share 2 j * at4 cnd (α ∘ ⇑(pair 2 j))) / 2 * ((uT (α 2) 2) ((h.A α) y)) ((h.A α) y)
    --> q3 : (Numerics.orb (↑(α 3)) (at4 Numerics.kind α) * (NN ((h.A α) y)) ((h.A α) y) + Numerics.slope (at4 Numerics.kind α) * if α 3 = 2 then ((TT 3) ((h.A α) y)) ((h.A α) y) else 0) ≤ ((hT (α 3) 3) ((h.A α) y)) ((h.A α) y) + ↑(∑ j, share 3 j * at4 cnd (α ∘ ⇑(pair 3 j))) / 2 * ((uT (α 3) 3) ((h.A α) y)) ((h.A α) y)
    --> ⊢ (long)
    simp only [Tq, Fin.sum_univ_four, at4] at q0 q1 q2 q3 ⊢
    linarith
  refine (sum_le_sum fun α _ => each α).trans ?_
  --> ⊢ ∑ i, (∑ i_1, ((hT (i i_1) i_1) ((h.A i) y)) ((h.A i) y) - 36e-3 * (NN ((h.A i) y)) ((h.A i) y) + ((Numerics.wt3 ↑(i 0) ↑(i 1) ↑(i 2) ↑(i 3) + Numerics.wt3 ↑(i 1) ↑(i 0) ↑(i 2) ↑(i 3) + Numerics.wt3 ↑(i 2) ↑(i 1) ↑(i 0) ↑(i 3)) * (NN ((h.A i) y)) ((h.A i) y) + ∑ i_1, ↑(∑ j, share i_1 j * at4 cnd (i ∘ ⇑(pair i_1 j))) / 2 * ((uT (i i_1) i_1) ((h.A i) y)) ((h.A i) y))) ≤ (Ham y) y
  rw [sum_add_distrib]
  --> ⊢ ∑ x, (∑ i, ((hT (x i) i) ((h.A x) y)) ((h.A x) y) - 36e-3 * (NN ((h.A x) y)) ((h.A x) y)) + ∑ x, ((Numerics.wt3 ↑(x 0) ↑(x 1) ↑(x 2) ↑(x 3) + Numerics.wt3 ↑(x 1) ↑(x 0) ↑(x 2) ↑(x 3) + Numerics.wt3 ↑(x 2) ↑(x 1) ↑(x 0) ↑(x 3)) * (NN ((h.A x) y)) ((h.A x) y) + ∑ i, ↑(∑ j, share i j * at4 cnd (x ∘ ⇑(pair i j))) / 2 * ((uT (x i) i) ((h.A x) y)) ((h.A x) y)) ≤ (Ham y) y
  refine (add_le_add le_rfl (h.wtotal w mo y)).trans ?_
  --> ⊢ … + (((WW 0 1) y) y + ((WW 0 2) y) y + ((WW 1 2) y) y + ((WW 0 3) y) y + ((WW 1 3) y) y + ((WW 2 3) y) y) ≤ (Ham y) y
  simp only [Ham, Fin.sum_univ_four, sum_add_distrib, sum_sub_distrib, ← mul_sum, h.sumN, LinearMap.add_apply]
  --> ⊢ ∑ x, ((hT (x 0) 0) ((h.A x) y)) ((h.A x) y) + ∑ x, ((hT (x 1) 1) ((h.A x) y)) ((h.A x) y) + ∑ x, ((hT (x 2) 2) ((h.A x) y)) ((h.A x) y) + ∑ x, ((hT (x 3) 3) ((h.A x) y)) ((h.A x) y) - 36e-3 * (NN y) y + … ≤ ((HH 0) y) y + ((HH 1) y) y + ((HH 2) y) y + ((HH 3) y) y + (((WW 0 1) y) y + ((WW 0 2) y) y + ((WW 1 2) y) y + ((WW 0 3) y) y + ((WW 1 3) y) y + ((WW 2 3) y) y)
  linarith [h.decouple 0 y, h.decouple 1 y, h.decouple 2 y, h.decouple 3 y]

end Q
end
open MeasureTheory
noncomputable section
namespace Q
open Function Finset
open scoped RealInnerProductSpace

variable {S T U C C' : ES} {F G H K K' L M X Y F' : Fn} {i j l : Fin 4} {p q : ℕ} {r r' v v' n c c' : ℝ} {σ : Pe}

def Cs (K : Fn) (c : ℝ) : Prop := K = cst c
lemma Cs.cst (c : ℝ) : Cs (cst c) c := rfl
lemma Cs.one : Cs 1 1 := rfl
lemma Cs.nat (n : ℕ) [n.AtLeastTwo] : Cs (OfNat.ofNat n) (OfNat.ofNat n) := rfl
lemma Cs.add (a : Cs K c) (b : Cs K' c') : Cs (K + K') (c + c') := by rw [a, b]; /-> ⊢ Cs (Q.cst c + Q.cst c') (c + c') -/ rfl
lemma Cs.sub (a : Cs K c) (b : Cs K' c') : Cs (K - K') (c - c') := by rw [a, b]; /-> ⊢ Cs (Q.cst c - Q.cst c') (c - c') -/ rfl
lemma Cs.mul (a : Cs K c) (b : Cs K' c') : Cs (K * K') (c * c') := by rw [a, b]; /-> ⊢ Cs (Q.cst c * Q.cst c') (c * c') -/ rfl
lemma Cs.neg (a : Cs K c) : Cs (-K) (-c) := by rw [a]; /-> ⊢ Cs (-Q.cst c) (-c) -/ rfl
lemma Ap.kmul (e : Cs K c) (h : Ap C S p F L r) : Ap C S p (K * F) (K * L) (|c| * r) := by rw [e]; /-> ⊢ Ap C S p (cst c * F) (cst c * L) (|c| * r) -/ exact h.cmul c
lemma Ap.kmul0 (e : Cs K c) (h : Ap C S p F 0 r) : Ap C S p (K * F) 0 (|c| * r) := by rw [e]; /-> ⊢ Ap C S p (cst c * F) 0 (|c| * r) -/ exact h.cmul0 c
lemma Sc.kmul (e : Cs K c) (h : Sc C p F v r) : Sc C p (K * F) (c * v) (|c| * r) := by rw [e]; /-> ⊢ Sc C p (cst c * F) (c * v) (|c| * r) -/ exact h.cmul c
lemma Sc.kmulx (e : Cs K c) (h : Sc C p F v 0) : Sc C p (K * F) (c * v) 0 := by rw [e]; /-> ⊢ Sc C p (cst c * F) (c * v) 0 -/ exact h.cmulx c
lemma Good.kmul (e : Cs K c) (h : Good S p F) : Good S p (K * F) := by rw [e]; /-> ⊢ Good S p (cst c * F) -/ exact h.cmul c
lemma Lap.kmul (e : Cs K c) (h : Lap S F G) : Lap S (K * F) (K * G) := by rw [e]; /-> ⊢ Lap S (cst c * F) (cst c * G) -/ exact h.cmul c
lemma Lap.mulx (H : SU S 0 T 0 U 0) (f : Lap S F K) (g : Lap T G K') : Lap U (F * G) (F * K' + K * G) := H.1 ▸ f.mul g H.2.2.2
lemma Ap.toSmall (h : Sc C p F v r) (hp : p ≤ 1) : Ap C ∅ p F 0 (|v| + r) :=
  ⟨by simp, hp, by simpa using h.f, good_zero, by rw [sub_zero, nm_empty]; /-> ⊢ |II C F 0| ≤ |v| + r -/ linarith [h.le, abs_sub_abs_le_abs_sub (II C F 0) v]⟩

lemma Good.mul2 (f : Good S 0 F) (g : Good S 0 G) : Good S 0 (F * G) := (f.mul g).cast (union_self _)
lemma Pm.cs (σ) (e : Cs K c) : Pm σ K K := by rw [e]; /-> ⊢ Pm σ (Q.cst c) (Q.cst c) -/ rfl
lemma Ap.addr (h : Ap C S p F L r) (g : Ap C S p G 0 r') : Ap C S p (F + G) L (r + r') := by simpa using h.add g
lemma leafV {k L1 P1 L2 P2 L3 P3 L4 P4 : ℕ} {e : Slots} {S1 S2 S3 S4 : ES} {F1 F2 F3 F4 : Fn} (h : SL k e p 2 i j S1 S2 S3 S4 C)
    (f1 : IsL k e S1 F1 L1 P1) (f2 : IsL k e S2 F2 L2 P2) (f3 : IsL k e S3 F3 L3 P3) (f4 : IsL k e S4 F4 L4 P4) :
    Sc C p (cw j i ^ p * (F1 * F2 * (F3 * F4))) (Numerics.leaf k p 2 L1 P1 L2 P2 L3 P3 L4 P4) 0 := cw_comm i j ▸ leafW h f1 f2 f3 f4

lemma ldist_sound {e : Slots} {L1 L2 : ℕ} (h : ℕ) (H : S = supp 1 e) (f : IsL 1 e S F L1 0) (g : IsL 1 e S G L2 0) :
    Ap ∅ S 0 F G (Numerics.ldist h L1 L2) := by
  subst H
  --> f : IsL 1 e (supp 1 e) F L1 0;  g : IsL 1 e (supp 1 e) G L2 0
  --> ⊢ Ap ∅ (supp 1 e) 0 F G (Numerics.ldist h L1 L2)
  refine (Ap.mk0 ((Fam.g f).sub (Fam.g g)) (by omega) ?_).unsmall (Fam.g g)
  --> ⊢ nm (supp 1 e) (F - G) ≤ Numerics.ldist h L1 L2
  unfold IsL at f g
  --> f : Fam 1 e (supp 1 e) F (Numerics.length L1) (Numerics.coef L1) (Numerics.placed L1 0)
  --> g : Fam 1 e (supp 1 e) G (Numerics.length L2) (Numerics.coef L2) (Numerics.placed L2 0)
  simp only [Numerics.ldist]
  have fam (u nu v nv : ℕ) : Fam 1 e (supp 1 e)
      (∑ t ∈ range nu, Numerics.coef L1 (u + t) • gs 1 (Numerics.placed L1 0 (u + t)) e -
        ∑ t ∈ range nv, Numerics.coef L2 (v + t) • gs 1 (Numerics.placed L2 0 (v + t)) e) (nu + nv)
      (fun t => if t < nu then Numerics.coef L1 (u + t) else -Numerics.coef L2 (v + (t - nu)))
      fun t a b => if t < nu then Numerics.placed L1 0 (u + t) a b else Numerics.placed L2 0 (v + (t - nu)) a b := by
    refine ⟨?_, fun t => ?_, fun t => ?_⟩
    --> ⊢ … - … = ∑ t ∈ range (nu + nv), (if t < nu then Numerics.coef L1 (u + t) else -Numerics.coef L2 (v + (t - nu))) • gs 1 (fun a b => …) e
    · rw [sum_range_add, sub_eq_add_neg]; congr 1
      --> ⊢ … = ∑ x ∈ range nu, (if x < nu then Numerics.coef L1 (u + x) else -Numerics.coef L2 (v + (x - nu))) • gs 1 (fun a b => if x < nu then Numerics.placed L1 0 (u + x) a b else Numerics.placed L2 0 (v + (x - nu)) a b) e
      · exact sum_congr rfl fun t ht => by simp only [if_pos (mem_range.1 ht)]
      --> ⊢ -… = ∑ x ∈ range nv, (if nu + x < nu then Numerics.coef L1 (u + (nu + x)) else -Numerics.coef L2 (v + (nu + x - nu))) • gs 1 (fun a b => if nu + x < nu then Numerics.placed L1 0 (u + (nu + x)) a b else Numerics.placed L2 0 (v + (nu + x - nu)) a b) e
      · simp
    --> t : ℕ
    --> ⊢ Sy fun a b => if t < nu then Numerics.placed L1 0 (u + t) a b else Numerics.placed L2 0 (v + (t - nu)) a b
    · by_cases ht : t < nu <;> simp only [ht, if_true, if_false]
      --> ht : t < nu  ⊢ Sy fun a b => Numerics.placed L1 0 (u + t) a b
      exacts [f.sy _, g.sy _]
    --> t : ℕ  ⊢ Good (supp 1 e) 0 (gs 1 (fun a b => …) e)
    · by_cases ht : t < nu <;> simp only [ht, if_true, if_false]
      --> ht : t < nu  ⊢ Good (supp 1 e) 0 (gs 1 (fun a b => Numerics.placed L1 0 (u + t) a b) e)
      exacts [f.good _, g.good _]
  rw [f.eq, g.eq, sum_chunks (Numerics.length L1) h, sum_chunks (Numerics.length L2) h, ← sum_sub_distrib]
  refine (nm_sum _ fun _ => (fam _ _ _ _).g.1.up).trans (sum_le_sum fun c _ => le_of_eq ?_)
  --> c : ℕ;  x✝ : c ∈ range (h + 1)  ⊢ (long)
  have k (u nu v nv) := (fam u nu v nv).self (p := 0) (w := 0) (fam _ _ _ _) ⟨le_rfl, by omega, by omega, by omega, fun _ _ _ _ _ => by omega⟩ (union_self _)
  simp only [pow_zero, one_mul, kk, if_true, pp] at k
  rw [nm, ip, k]

lemma Dec.lin (h : Dec S 0 F) (hi : i ∈ S) (w : Space) : Dec S 0 ((fun x => ⟪w, x i⟫) * F) := by
  obtain ⟨m, C, ε, hC, hε, h⟩ := h
  --> m : Measurable F;  C ε : ℝ;  hC : 0 ≤ C;  hε : 0 < ε;  h : ∀ (x : Om), |F x| ≤ C * gw S ε x * sg x ^ 0
  refine ⟨Measurable.mul (Continuous.measurable (by fun_prop)) m, ‖w‖ * Real.exp (1 / (2 * ε)) * C, ε / 2, by positivity, by positivity, fun x => ?_⟩
  --> x : Om
  --> ⊢ |((fun x => ⟪w, x i⟫) * F) x| ≤ ‖w‖ * Real.exp (1 / (2 * ε)) * C * gw S (ε / 2) x * sg x ^ 0
  have a : |⟪w, x i⟫| ≤ ‖w‖ * Real.exp (1 / (2 * ε) + ε / 2 * ∑ i ∈ S, ‖x i‖ ^ 2) := by
    refine (abs_real_inner_le_norm _ _).trans (mul_le_mul_of_nonneg_left (le_trans ?_ (Real.add_one_le_exp _)) (norm_nonneg _))
    --> ⊢ ‖x i‖ ≤ 1 / (2 * ε) + ε / 2 * ∑ i ∈ S, ‖x i‖ ^ 2 + 1
    have := single_le_sum (f := fun i => ‖x i‖ ^ 2) (fun _ _ => sq_nonneg _) hi
    --> this : ‖x i‖ ^ 2 ≤ ∑ x_1 ∈ S, ‖x x_1‖ ^ 2
    have : ‖x i‖ ≤ 1 / (2 * ε) + ε / 2 * ‖x i‖ ^ 2 := by field_simp; /-> ⊢ ‖x i‖ * 2 * ε ≤ 1 + ‖x i‖ ^ 2 * ε ^ 2 -/ nlinarith [sq_nonneg (ε * ‖x i‖ - 1)]
    nlinarith
  rw [Pi.mul_apply, abs_mul]
  --> ⊢ |⟪w, x i⟫| * |F x| ≤ ‖w‖ * Real.exp (1 / (2 * ε)) * C * gw S (ε / 2) x * sg x ^ 0
  refine (mul_le_mul a (h x) (abs_nonneg _) (by positivity)).trans_eq ?_
  --> ⊢ ‖w‖ * Real.exp (1 / (2 * ε) + ε / 2 * ∑ i ∈ S, ‖x i‖ ^ 2) * (C * gw S ε x * sg x ^ 0) = …
  simp only [gw, pow_zero, mul_one, mul_assoc, mul_left_comm _ C, ← Real.exp_add]; congr 3; /-> ⊢ 1 / (2 * ε) + ε / 2 * ∑ i ∈ S, ‖x i‖ ^ 2 + -ε * ∑ i ∈ S, ‖x i‖ ^ 2 = 1 / (2 * ε) + -(ε / 2) * ∑ i ∈ S, ‖x i‖ ^ 2 -/ ring

lemma D_lin (w : Space) (i v) : D v (fun x => ⟪w, x i⟫) = cst ⟪w, v i⟫ :=
  funext fun x => congrArg (· v) ((innerSL ℝ w).comp (.proj i : Om →L[ℝ] Space)).fderiv
lemma Sm.lin (h : Sm S F) (hi : i ∈ S) (w : Space) : Sm S ((fun x => ⟪w, x i⟫) * F) :=
  have c : ContDiff ℝ 1 fun x : Om => ⟪w, x i⟫ := ((innerSL ℝ w).comp (.proj i : Om →L[ℝ] Space)).contDiff
  ⟨c.mul h.c, ⟨h.g.1.lin hi w, fun j hj x z => by simp [h.g.2 j hj x z, ne_of_mem_of_not_mem hi hj]⟩, fun v => by
    --> ⊢ Dec S 0 (D v ((fun x => ⟪w, x i⟫) * F))
    rw [D_mul (c.differentiable one_ne_zero) h.df, D_lin]; /-> ⊢ Dec S 0 ((fun x => ⟪w, x i⟫) * D v F + cst ⟪w, v i⟫ * F) -/ exact ((h.b v).lin hi w).add (h.g.1.smul _)⟩

lemma lap_gs {k : ℕ} {A : Mat} {s : Slots} (sy : Sy A) (inj : Inj k s) (g : Good (supp k s) 0 (gs k A s)) :
    Lap (supp k s) (gs k A s) ((fun x => qq (k + 1) (fun a b => (if a = 0 ∧ b = 0 then 3 * ∑ c ∈ range k, A (c + 1) (c + 1) else 0) -
      2 * ∑ c ∈ range k, A (c + 1) a * A (c + 1) b) (yv s x)) * gs k A s) := by
  have cy (a) : ContDiff ℝ (⊤ : ℕ∞) fun x => yv s x a := by cases a; /-> ⊢ ContDiff ℝ ↑⊤ fun x => yv s x 0 -/ exacts [contDiff_const, contDiff_apply ℝ Space _]
  have cd : ContDiff ℝ (⊤ : ℕ∞) (gs k A s) :=
    (ContDiff.sum fun a _ => ContDiff.sum fun b _ => contDiff_const.mul ((cy a).inner ℝ (cy b))).neg.exp
  have c1 : ContDiff ℝ 1 (gs k A s) := cd.of_le (by simp)
  set dv : Om → ℕ → Space := fun v a => Nat.casesOn a 0 fun a => v (s a)
  have dy (x v : Om) (a) : HasDerivAt (fun t : ℝ => yv s (x + t • v) a) (dv v a) 0 := by
    cases a
    --> ⊢ HasDerivAt (fun t => yv s (x + t • v) 0) (dv v 0) 0
    · exact hasDerivAt_const _ _
    --> ⊢ HasDerivAt (fun t => yv s (x + t • v) (n✝ + 1)) (dv v (n✝ + 1)) 0
    · exact (((hasDerivAt_id' (0 : ℝ)).smul_const (v _)).const_add (x _)).congr_deriv (one_smul _ _)
  set ℓ : Om → (ℕ → Space) → ℝ := fun v y => ∑ a ∈ range k, ∑ b ∈ range (k + 1), A (a + 1) b * ⟪v (s a), y b⟫
  have dg (x v : Om) : HasDerivAt (fun t : ℝ => gs k A s (x + t • v)) (-2 * ℓ v (yv s x) * gs k A s x) 0 := by
    refine (HasDerivAt.fun_sum (u := range (k + 1)) fun a _ => HasDerivAt.fun_sum (u := range (k + 1)) fun b _ =>
      ((dy x v a).inner ℝ (dy x v b)).const_mul (A a b)).fun_neg.exp.congr_deriv ?_
    --> ⊢ Real.exp (-∑ i ∈ range (k + 1), ∑ i_1 ∈ range (k + 1), A i i_1 * ⟪yv s (x + 0 • v) i, yv s (x + 0 • v) i_1⟫) * -∑ i ∈ range (k + 1), ∑ i_1 ∈ range (k + 1), A i i_1 * (⟪yv s (x + 0 • v) i, dv v i_1⟫ + ⟪dv v i, yv s (x + 0 • v) i_1⟫) = -2 * ℓ v (yv s x) * gs k A s x
    have e1 : ∑ a ∈ range (k + 1), ∑ b ∈ range (k + 1), A a b * ⟪dv v a, yv s x b⟫ = ℓ v (yv s x) := by rw [sum_range_succ']; /-> ⊢ ∑ k_1 ∈ range k, ∑ b ∈ range (k + 1), A (k_1 + 1) b * ⟪dv v (k_1 + 1), yv s x b⟫ + ∑ b ∈ range (k + 1), A 0 b * ⟪dv v 0, yv s x b⟫ = ℓ v (yv s x) -/ simp [dv, ℓ]
    have e2 : ∑ a ∈ range (k + 1), ∑ b ∈ range (k + 1), A a b * ⟪yv s x a, dv v b⟫ = ℓ v (yv s x) := by
      rw [← e1, sum_comm]; /-> ⊢ ∑ y ∈ range (k + 1), ∑ x_1 ∈ range (k + 1), A x_1 y * ⟪yv s x x_1, dv v y⟫ = ∑ a ∈ range (k + 1), ∑ b ∈ range (k + 1), A a b * ⟪dv v a, yv s x b⟫ -/ exact sum_congr rfl fun a _ => sum_congr rfl fun b _ => by rw [sy, real_inner_comm]
    simp only [zero_smul, add_zero, mul_add, sum_add_distrib, e1, e2, gs, qq]; /-> ⊢ Real.exp (-∑ x_1 ∈ range (k + 1), ∑ x_2 ∈ range (k + 1), A x_1 x_2 * ⟪yv s x x_1, yv s x x_2⟫) * -(ℓ v (yv s x) + ℓ v (yv s x)) = -2 * ℓ v (yv s x) * Real.exp (-∑ a ∈ range (k + 1), ∑ b ∈ range (k + 1), A a b * ⟪yv s x a, yv s x b⟫) -/ ring
  have D1 (v) : D v (gs k A s) = fun x => -2 * ℓ v (yv s x) * gs k A s x :=
    funext fun x => ((c1.differentiable one_ne_zero x).hasFDerivAt.hasLineDerivAt v).unique (dg x v)
  have D1' (v) : D v (gs k A s) = ∑ a ∈ range k, ∑ b ∈ range (k + 1), (-2 * A (a + 1) b) • ((fun x => ⟪v (s a), yv s x b⟫) * gs k A s) := by
    rw [D1]; funext x; /-> x : Om  ⊢ -2 * ℓ v (yv s x) * gs k A s x = (∑ a ∈ range k, …) x -/ simp only [ℓ, Finset.sum_apply, Pi.smul_apply, Pi.mul_apply, mul_sum, sum_mul, smul_eq_mul, mul_assoc]
  have sm : Sm (supp k s) (gs k A s) := ⟨c1, g, fun v => D1' v ▸ Dec.sum _ fun a _ => Dec.sum _ fun b hb => Dec.smul (by
    --> v : Om;  a : ℕ;  x✝ : a ∈ range k;  b : ℕ;  hb : b ∈ range (k + 1)
    --> ⊢ Dec (supp k s) 0 ((fun x => ⟪v (s a), yv s x b⟫) * gs k A s)
    cases b; exacts [g.1.smul ⟪v (s a), ez⟫, g.1.lin (mem_supp (by simpa using hb)) _]) _⟩
  have sd (v) : Sm (supp k s) (D v (gs k A s)) := D1' v ▸ Sm.sum _ fun a _ => Sm.sum _ fun b hb => Sm.smul (by
    --> v : Om;  a : ℕ;  x✝ : a ∈ range k;  b : ℕ;  hb : b ∈ range (k + 1)
    --> ⊢ Sm (supp k s) ((fun x => ⟪v (s a), yv s x b⟫) * gs k A s)
    cases b; exacts [sm.smul ⟪v (s a), ez⟫, sm.lin (mem_supp (by simpa using hb)) _]) _
  have D2 (v x) : D v (D v (gs k A s)) x = (4 * ℓ v (yv s x) ^ 2 - 2 * ℓ v (dv v)) * gs k A s x := by
    refine (((sd v).df x).hasFDerivAt.hasLineDerivAt v).unique ?_
    --> ⊢ HasLineDerivAt ℝ (D v (gs k A s)) ((4 * ℓ v (yv s x) ^ 2 - 2 * ℓ v (dv v)) * gs k A s x) x v
    rw [D1]
    --> ⊢ HasLineDerivAt ℝ (fun x => -2 * ℓ v (yv s x) * gs k A s x) … x v
    refine (((HasDerivAt.fun_sum (u := range k) fun a _ => HasDerivAt.fun_sum (u := range (k + 1)) fun b _ =>
      ((hasDerivAt_const _ (v (s a))).inner ℝ (dy x v b)).const_mul (A (a + 1) b)).const_mul (-2)).fun_mul (dg x v)).congr_deriv ?_
    --> ⊢ (-2 * ∑ i ∈ range k, ∑ i_1 ∈ range (k + 1), A (i + 1) i_1 * (⟪v (s i), dv v i_1⟫ + ⟪0, yv s (x + 0 • v) i_1⟫)) * gs k A s (x + 0 • v) + (-2 * ∑ i ∈ range k, ∑ i_1 ∈ range (k + 1), A (i + 1) i_1 * ⟪v (s i), yv s (x + 0 • v) i_1⟫) * (-2 * ℓ v (yv s x) * gs k A s x) = … * gs k A s x
    simp only [zero_smul, add_zero, inner_zero_left, ℓ]; ring
  have one (y : ℕ → Space) (c) (hc : c ∈ range k) (m) : ℓ (ev (s c) m) y = ∑ b ∈ range (k + 1), A (c + 1) b * y b m := by
    refine (sum_eq_single_of_mem c hc fun a ha ne => ?_).trans (by simp [ev, e3, EuclideanSpace.inner_single_left])
    --> a : ℕ;  ha : a ∈ range k;  ne : a ≠ c
    --> ⊢ ∑ b ∈ range (k + 1), A (a + 1) b * ⟪ev (s c) m (s a), y b⟫ = 0
    simp [ev, mt (inj a (mem_range.1 ha) c (mem_range.1 hc)) ne]
  refine ⟨cd, sm, sd, fun e he x => ?_, funext fun x => ?_⟩
  --> e : Space → Space;  he : Iso e;  x : Fin 4 → Space  ⊢ gs k A s (e ∘ x) = gs k A s x
  · have this (a) : yv s (e ∘ x) a = e (yv s x a) := by cases a; /-> ⊢ yv s (e ∘ x) 0 = e (yv s x 0) -/ exacts [he.ez.symm, rfl]
    simp only [gs, qq, this, he.inner]
  --> x : Om  ⊢ kin (gs k A s) x = … x
  have two (c) (hc : c ∈ range k) (m) : ∑ b ∈ range (k + 1), A (c + 1) b * dv (ev (s c) m) b m = A (c + 1) (c + 1) := by
    rw [sum_range_succ', sum_eq_single_of_mem c hc fun a ha ne => by simp [dv, ev, mt (inj a (mem_range.1 ha) c (mem_range.1 hc)) ne]]
    --> ⊢ A (c + 1) (c + 1) * (dv (ev (s c) m) (c + 1)).ofLp m + A (c + 1) 0 * (dv (ev (s c) m) 0).ofLp m = A (c + 1) (c + 1)
    simp [dv, ev, e3]
  have sq (c) : ∑ m, (∑ b ∈ range (k + 1), A (c + 1) b * yv s x b m) ^ 2 =
      ∑ a ∈ range (k + 1), ∑ b ∈ range (k + 1), A (c + 1) a * A (c + 1) b * ⟪yv s x a, yv s x b⟫ := by
    simp only [Fin.sum_univ_three, sq, sum_mul_sum, ← sum_add_distrib, inner3]
    exact sum_congr rfl fun _ _ => sum_congr rfl fun _ _ => by ring
  rw [kin, ← sum_subset (subset_univ (supp k s)) fun i _ hi => sum_eq_zero fun m _ => by rw [(g.2 i hi).D0 sm.df, D_zero], supp,
    sum_image fun a ha b hb => inj a (mem_range.1 ha) b (mem_range.1 hb)]
  --> ⊢ ((-1 / 2) • ∑ x ∈ range k, ∑ x_1, D (ev (s x) x_1) (D (ev (s x) x_1) (gs k A s))) x = …
  simp +contextual only [Pi.smul_apply, Finset.sum_apply, D2, one, two, Pi.mul_apply]
  --> ⊢ (-1 / 2) • ∑ x_1 ∈ range k, ∑ x_2, (4 * (∑ x_3 ∈ range (k + 1), A (x_1 + 1) x_3 * (yv s x x_3).ofLp x_2) ^ 2 - 2 * A (x_1 + 1) (x_1 + 1)) * gs k A s x = … * gs k A s x
  simp only [← sum_mul, sum_sub_distrib, ← mul_sum, sq]
  --> ⊢ (-1 / 2) • ((4 * ∑ i ∈ range k, ∑ a ∈ range (k + 1), ∑ b ∈ range (k + 1), A (i + 1) a * A (i + 1) b * ⟪yv s x a, yv s x b⟫ - (∑ i, 2) * ∑ i ∈ range k, A (i + 1) (i + 1)) * gs k A s x) = …
  simp only [qq, sub_mul _ _ ⟪_, _⟫, sum_sub_distrib, ite_and, ite_mul, zero_mul, sum_ite_irrel, sum_const_zero, sum_ite_eq', mem_range,
    Nat.succ_pos, if_true, mul_assoc (2 : ℝ), ← mul_sum, sum_mul _ _ ⟪_, _⟫, sum_comm (s := range (k + 1)) (t := range k)]
  --> ⊢ … = ((3 * ∑ i ∈ range k, A (i + 1) (i + 1)) * ⟪yv s x 0, yv s x 0⟫ - 2 * ∑ y ∈ range k, ∑ x_1 ∈ range (k + 1), ∑ x_2 ∈ range (k + 1), A (y + 1) x_1 * A (y + 1) x_2 * ⟪yv s x x_1, yv s x x_2⟫) * gs k A s x
  rw [show ⟪yv s x 0, yv s x 0⟫ = 1 from ez_ez]
  --> ⊢ … = (… * 1 - …) * gs k A s x
  simp only [sum_const, card_univ, Fintype.card_fin, nsmul_eq_mul, ← mul_sum, smul_eq_mul]; push_cast; /-> ⊢ -1 / 2 * ((… - 3 * 2 * ∑ i ∈ range k, A (i + 1) (i + 1)) * gs k A s x) = … -/ ring

lemma lapl (hv : Valid) {L : ℕ} (h : supp (L % 4) (sl i j l l) = S ∧ Inj (L % 4) (sl i j l l) ∧ Numerics.mode L = 0) :
    Lap S (lst L i j l) (klst L i j l) := by
  rw [lst_def, klst_def, ← h.1]
  --> ⊢ Lap (supp (L % 4) (sl i j l l)) (∑ t ∈ range (Numerics.length L), Numerics.coef L t • gs (L % 4) (Numerics.mat L t) (sl i j l l)) (∑ t ∈ range (Numerics.length L), Numerics.coef L t • ((fun x => qq (L % 4 + 1) (Numerics.lap (L % 4) (Numerics.entry L t)) (yv (sl i j l l) x)) * gs (L % 4) (Numerics.mat L t) (sl i j l l)))
  refine Lap.sum _ fun t _ => Lap.smul ?_ _
  --> t : ℕ;  x✝ : t ∈ range (Numerics.length L)
  --> ⊢ Lap (supp (L % 4) (sl i j l l)) (gs (L % 4) (Numerics.mat L t) (sl i j l l)) …
  have := lap_gs (sy_mat L t) h.2.1 (good_prim hv L t _)
  --> this : Lap (supp (L % 4) (sl i j l l)) (gs (L % 4) (Numerics.mat L t) (sl i j l l)) ((fun x => qq (L % 4 + 1) (fun a b => (if a = 0 ∧ b = 0 then 3 * ∑ c ∈ range (L % 4), Numerics.mat L t (c + 1) (c + 1) else 0) - 2 * ∑ c ∈ range (L % 4), Numerics.mat L t (c + 1) a * Numerics.mat L t (c + 1) b) (yv (sl i j l l) x)) * gs (L % 4) (Numerics.mat L t) (sl i j l l))
  rw [show Numerics.mat L t = Numerics.base (L % 4) (Numerics.entry L t) from funext₂ fun _ _ => if_pos h.2.2] at this ⊢
  --> ⊢ Lap (supp (L % 4) (sl i j l l)) (gs (L % 4) (Numerics.base (L % 4) (Numerics.entry L t)) (sl i j l l)) (… * gs (L % 4) (Numerics.base (L % 4) (Numerics.entry L t)) (sl i j l l))
  exact this

lemma fd_bound {τ s : ℝ} (h0 : 0 < τ) (h1 : τ < s) (q : ℝ) : |q - Real.sinh (τ * q) / τ| ≤ τ ^ 2 / s ^ 3 * Real.cosh (s * q) := by
  wlog hq : 0 ≤ q
  --> this : ∀ {τ s : ℝ}, 0 < τ → τ < s → ∀ (q : ℝ), 0 ≤ q → |q - Real.sinh (τ * q) / τ| ≤ τ ^ 2 / s ^ 3 * Real.cosh (s * q)
  --> hq : ¬0 ≤ q
  · simpa [neg_div, neg_add_eq_sub, abs_sub_comm] using this h0 h1 (-q) (by linarith)
  --> hq : 0 ≤ q
  have s0 := h0.trans h1
  --> s0 : 0 < s
  have k := hasSum_le (fun n => by
    --> n : ℕ
    --> ⊢ (τ * q) ^ (2 * (n + 1) + 1) / ↑(2 * (n + 1) + 1).factorial ≤ (τ / s) ^ 3 * ((s * q) ^ (2 * (n + 1) + 1) / ↑(2 * (n + 1) + 1).factorial)
    rw [← mul_div_assoc, show τ * q = τ / s * (s * q) by field_simp, mul_pow (τ / s)]
    --> ⊢ (τ / s) ^ (2 * (n + 1) + 1) * (s * q) ^ (2 * (n + 1) + 1) / ↑(2 * (n + 1) + 1).factorial ≤ (τ / s) ^ 3 * (s * q) ^ (2 * (n + 1) + 1) / ↑(2 * (n + 1) + 1).factorial
    gcongr ?_ * _ / _
    --> ⊢ (τ / s) ^ (2 * (n + 1) + 1) ≤ (τ / s) ^ 3
    exact pow_le_pow_of_le_one (by positivity) ((div_le_one s0).2 h1.le) (by omega))
    ((hasSum_nat_add_iff' 1).2 (Real.hasSum_sinh (τ * q))) (((hasSum_nat_add_iff' 1).2 (Real.hasSum_sinh (s * q))).mul_left ((τ / s) ^ 3))
  --> k : Real.sinh (τ * q) - ∑ i ∈ range 1, (τ * q) ^ (2 * i + 1) / ↑(2 * i + 1).factorial ≤ (τ / s) ^ 3 * (Real.sinh (s * q) - ∑ i ∈ range 1, (s * q) ^ (2 * i + 1) / ↑(2 * i + 1).factorial)
  simp only [sum_range_one, mul_zero, zero_add, pow_one, Nat.factorial_one, Nat.cast_one, div_one] at k
  --> k : Real.sinh (τ * q) - τ * q ≤ (τ / s) ^ 3 * (Real.sinh (s * q) - s * q)
  have k2 := k.trans (mul_le_mul_of_nonneg_left (c := Real.cosh (s * q)) (by linarith [Real.sinh_lt_cosh (s * q), mul_nonneg s0.le hq]) (by positivity))
  --> k2 : Real.sinh (τ * q) - τ * q ≤ (τ / s) ^ 3 * Real.cosh (s * q)
  rw [abs_sub_comm, abs_of_nonneg (sub_nonneg.2 ((le_div_iff₀' h0).2 (Real.self_le_sinh_iff.2 (by positivity))))]
  --> ⊢ Real.sinh (τ * q) / τ - q ≤ τ ^ 2 / s ^ 3 * Real.cosh (s * q)
  calc _ = (Real.sinh (τ * q) - τ * q) / τ := by field_simp
    _ ≤ _ := div_le_div_of_nonneg_right k2 h0.le
    _ = _ := by field_simp

lemma fd_sound (hv : Valid) {L L1 L2 : ℕ}
    (h : (supp (L % 4) (sl i j l l) = S ∧ Inj (L % 4) (sl i j l l) ∧ Numerics.mode L = 0) ∧ L1 = L + 4 ∧ L2 = L + 8)
    (e : Ap ∅ S 0 (lst L2 i j l) 0 r) : Ap ∅ S 0 (klst L i j l) (lst L1 i j l) r := by
  obtain ⟨h, h1, h2⟩ := h
  --> h : supp (L % 4) (sl i j l l) = S ∧ Inj (L % 4) (sl i j l l) ∧ Numerics.mode L = 0;  h1 : L1 = L + 4
  --> h2 : L2 = L + 8
  have m0 := h.2.2
  --> m0 : Numerics.mode L = 0
  obtain ⟨a1, a2, m1, m2, c1, c2, o1, o2⟩ : L1 % 4 = L % 4 ∧ L2 % 4 = L % 4 ∧ Numerics.mode L1 = 1 ∧ Numerics.mode L2 = 2 ∧
      Numerics.count L1 = Numerics.count L ∧ Numerics.count L2 = Numerics.count L ∧ L1 / 1048576 = L / 1048576 ∧ L2 / 1048576 = L / 1048576 := by
    simp only [Numerics.mode, Numerics.count] at m0 ⊢; /-> m0 : L / 4 % 4 = 0  ⊢ L1 % 4 = L % 4 ∧ L2 % 4 = L % 4 ∧ L1 / 4 % 4 = 1 ∧ L2 / 4 % 4 = 2 ∧ L1 / 16 % 65536 = L / 16 % 65536 ∧ L2 / 16 % 65536 = L / 16 % 65536 ∧ … -/ omega
  have n1 (t) : Numerics.entry L1 t = Numerics.entry L t := by simp only [Numerics.entry, a1, o1]
  have n2 (t) : Numerics.entry L2 t = Numerics.entry L t := by simp only [Numerics.entry, a2, o2]
  have g1 : Good S 0 (lst L1 i j l) := gl hv (a1 ▸ h.1)
  have g := (lapl hv h).k.sub g1
  --> g : Good S 0 (klst L i j l - lst L1 i j l)
  refine (Ap.mk0 g (by omega) ((nm_mono g.1.up e.g.1.up fun x => ?_).trans e.nm)).unsmall g1
  --> x : Om  ⊢ |(klst L i j l - lst L1 i j l) x| ≤ |lst L2 i j l x|
  have pair (n) (f : ℕ → ℝ) : ∑ t ∈ range (2 * n), f t = ∑ t ∈ range n, (f (2 * t) + f (2 * t + 1)) := by
    induction n with
    --> ⊢ ∑ t ∈ range (2 * 0), f t = ∑ t ∈ range 0, (f (2 * t) + f (2 * t + 1))
    | zero => rfl
    --> ih : ∑ t ∈ range (2 * n), f t = ∑ t ∈ range n, (f (2 * t) + f (2 * t + 1))
    --> ⊢ ∑ t ∈ range (2 * (n + 1)), f t = ∑ t ∈ range (n + 1), (f (2 * t) + f (2 * t + 1))
    | succ n ih => rw [mul_add, mul_one, sum_range_succ, sum_range_succ, sum_range_succ, ih, add_assoc]
  simp only [lst_def, klst_def, Pi.sub_apply, Finset.sum_apply, Numerics.length, m0, m1, m2, c1, c2, a1, a2, if_true, one_ne_zero, OfNat.ofNat_ne_zero, if_false, pair,
    ← sum_sub_distrib]
  refine (abs_sum_le_sum_abs _ _).trans (le_trans (sum_le_sum fun t _ => ?_) (le_abs_self _))
  --> t : ℕ;  x✝ : t ∈ range (Numerics.count L)  ⊢ (long)
  obtain ⟨t0, t1, -⟩ := hv (L % 4) (by omega) _ (entry_lt L t)
  --> t0 : 0 < Numerics.fine (L % 4) (Numerics.entry L t)
  --> t1 : Numerics.fine (L % 4) (Numerics.entry L t) < Numerics.wide (L % 4) (Numerics.entry L t)
  --> ⊢ (long)
  have lin (n) (A B : Mat) (c : ℝ) (y) : -qq n (fun a b => A a b - c * B a b) y = -qq n A y + c * qq n B y := by
    simp only [qq, sub_mul, sum_sub_distrib, mul_assoc, ← mul_sum]; /-> ⊢ -(∑ x ∈ range n, ∑ x_1 ∈ range n, A x x_1 * ⟪y x, y x_1⟫ - c * ∑ i ∈ range n, ∑ i_1 ∈ range n, B i i_1 * ⟪y i, y i_1⟫) = -∑ a ∈ range n, ∑ b ∈ range n, A a b * ⟪y a, y b⟫ + c * ∑ a ∈ range n, ∑ b ∈ range n, B a b * ⟪y a, y b⟫ -/ ring
  unfold Numerics.mat
  simp only [Pi.smul_apply, Pi.mul_apply, gs, Numerics.coef, Numerics.sign, m0, m1, m2, a1, a2, n1, n2, if_true, one_ne_zero, OfNat.ofNat_ne_zero,
    OfNat.ofNat_ne_one, if_false, show 2 * t / 2 = t by omega, show (2 * t + 1) / 2 = t by omega, show 2 * t % 2 = 0 by omega,
    show (2 * t + 1) % 2 = 1 by omega, lin, Real.exp_add, smul_eq_mul]
  generalize qq _ (Numerics.lap _ _) _ = q
  --> q : ℝ  ⊢ (long)
  generalize -qq _ (Numerics.base _ _) _ = E
  --> E : ℝ  ⊢ (long)
  generalize Numerics.fine _ _ = τ at *
  --> τ : ℝ;  t0 : 0 < τ;  t1 : τ < Numerics.wide (L % 4) (Numerics.entry L t)  ⊢ (long)
  generalize Numerics.wide _ _ = s at *
  --> s : ℝ;  t1 : τ < s  ⊢ (long)
  generalize Numerics.par _ _ _ = c
  --> c : ℝ
  --> ⊢ |c * (q * Real.exp E) - (1 * c / (2 * τ) * (Real.exp E * Real.exp (1 * τ * q)) + -1 * c / (2 * τ) * (Real.exp E * Real.exp (-1 * τ * q)))| ≤ |c| * τ ^ 2 / (2 * s ^ 3) * (Real.exp E * Real.exp (1 * s * q)) + |c| * τ ^ 2 / (2 * s ^ 3) * (Real.exp E * Real.exp (-1 * s * q))
  have := mul_le_mul_of_nonneg_left (fd_bound t0 t1 q) (abs_nonneg (c * Real.exp E))
  --> this : |c * Real.exp E| * |q - Real.sinh (τ * q) / τ| ≤ |c * Real.exp E| * (τ ^ 2 / s ^ 3 * Real.cosh (s * q))
  rw [← abs_mul, abs_mul c, Real.abs_exp, Real.sinh_eq, Real.cosh_eq] at this
  --> this : |c * Real.exp E * (q - (Real.exp (τ * q) - Real.exp (-(τ * q))) / 2 / τ)| ≤ |c| * Real.exp E * (τ ^ 2 / s ^ 3 * ((Real.exp (s * q) + Real.exp (-(s * q))) / 2))
  simp only [one_mul, neg_mul]
  --> ⊢ |c * (q * Real.exp E) - (c / (2 * τ) * (Real.exp E * Real.exp (τ * q)) + -c / (2 * τ) * (Real.exp E * Real.exp (-(τ * q))))| ≤ |c| * τ ^ 2 / (2 * s ^ 3) * (Real.exp E * Real.exp (s * q)) + |c| * τ ^ 2 / (2 * s ^ 3) * (Real.exp E * Real.exp (-(s * q)))
  refine le_of_eq_of_le (congrArg _ (by ring)) (this.trans_eq (by ring))

lemma Sc.ub (h : Sc S p (F * G) v r) : ip S F G ≤ v + r := by have := (abs_le.1 h.le).2; unfold ip; /-> this : II S (F * G) 0 - v ≤ r  ⊢ II S (F * G) 0 ≤ v + r -/ linarith
lemma Sc.herm (f : Lap S F K) (g : Lap S G K') (h : Sc S 0 (G * K) v r) : Sc S 0 (F * K') v r := by
  refine ⟨h.hp, (f.s.g.mul g.k).cast (union_self _), ?_⟩
  --> ⊢ |II S (F * K') 0 - v| ≤ r
  have : ip S F K' = ip S G K := by simp only [g.ip f.s, f.ip g.s, Tf_comm]
  exact (congrArg (|· - v|) this).trans_le h.le

def SH (i j : Fin 4) (S T U : ES) : Prop := S ∪ T = U ∧ Disjoint S T ∧ i ≠ j ∧ (i ∈ S ∨ j ∈ S) ∧ i ∈ U ∧ j ∈ U
instance (i j S T U) : Decidable (SH i j S T U) := by unfold SH; /-> ⊢ Decidable (S ∪ T = U ∧ Disjoint S T ∧ i ≠ j ∧ (i ∈ S ∨ j ∈ S) ∧ i ∈ U ∧ j ∈ U) -/ infer_instance
lemma Ap.hardy (H : SH i j S T U) (f : Lap S F K) (t : Sc S 0 (F * K) v r) (g : Ap ∅ T 0 G 0 n) :
    Ap ∅ U 1 (cw i j * (F * G)) 0 (√(8 * (v + r)) * n) := by
  obtain ⟨rfl, d, ne, m, hi, hj⟩ := H
  --> d : Disjoint S T;  ne : i ≠ j;  m : i ∈ S ∨ j ∈ S;  hi : i ∈ S ∪ T;  hj : j ∈ S ∪ T
  --> ⊢ Ap ∅ (S ∪ T) 1 (cw i j * (F * G)) 0 (√(8 * (v + r)) * n)
  refine .mk0 ((f.s.g.mul g.g).cw hi hj) le_rfl ?_
  --> ⊢ Q.nm (S ∪ T) (cw i j * (F * G)) ≤ √(8 * (v + r)) * n
  have key {i j} (m : i ∈ S) (ne : j ≠ i) : Q.nm (S ∪ T) (cw i j * (F * G)) ≤ √(8 * (v + r)) * n := by
    refine (Q.hardy f.s g.g d m ne).trans (mul_le_mul ?_ g.nm (nm_nonneg _ _) (by positivity))
    --> ⊢ √(8 * Tf S i F F) ≤ √(8 * (v + r))
    gcongr
    --> ⊢ Tf S i F F ≤ v + r
    exact (single_le_sum (f := fun i => Tf S i F F) (fun _ _ => Tf_nonneg _ _ _) (mem_univ i)).trans (f.ip f.s ▸ t.ub)
  rcases m with m | m
  --> m : i ∈ S
  exacts [key m ne.symm, cw_comm j i ▸ key m ne]
lemma Ap.hardy1 (H : SH i j S ∅ S) (f : Lap S F K) (t : Sc S 0 (F * K) v r) : Ap ∅ S 1 (cw i j * F) 0 √(8 * (v + r)) := by
  simpa using Ap.hardy H f t (G := 1) (n := 1) (.mk0 (good_cst 1) (by omega) (by simp [nm_empty]))

lemma Ap.wsubst (H : SH i j S T U ∧ Disjoint C U) (f : Lap S F K) (t : Sc S 0 (F * K) v r) (g : Ap C T 0 G L n)
    (m : Ap ∅ U 1 (cw i j * (F * L)) M r') : Ap C U 1 (cw i j * (F * G)) M (√(8 * (v + r)) * n + r') := by
  have a := (Ap.hardy H.1 f t (.mk0 g.er (by omega) g.le)).add m
  --> a : Ap ∅ U 1 (cw i j * (F * (II C G - L)) + cw i j * (F * L)) (0 + M) (√(8 * (v + r)) * n + r')
  obtain ⟨⟨rfl, -, -, -, hi, hj⟩, d⟩ := H
  --> m : Ap ∅ (S ∪ T) 1 (cw i j * (F * L)) M r'
  --> a : Ap ∅ (S ∪ T) 1 (cw i j * (F * (II C G - L)) + cw i j * (F * L)) (0 + M) (√(8 * (v + r)) * n + r')
  --> d : Disjoint C (S ∪ T);  hi : i ∈ S ∪ T;  hj : j ∈ S ∪ T
  --> ⊢ Ap C (S ∪ T) 1 (cw i j * (F * G)) M (√(8 * (v + r)) * n + r')
  refine ⟨d, le_rfl, ((f.s.g.mul g.f).cast (union_left_comm _ _ _) le_rfl).cw (mem_union_right _ hi) (mem_union_right _ hj), m.l, le_of_eq_of_le ?_ a.le⟩
  --> ⊢ Q.nm (S ∪ T) (II C (cw i j * (F * G)) - M) = Q.nm (S ∪ T) (II ∅ (cw i j * (F * (II C G - L)) + cw i j * (F * L)) - (0 + M))
  rw [← mul_assoc, II_mul fun k hk x z => by
    --> k : Fin 4;  hk : k ∈ C;  x : Fin 4 → Space;  z : Space
    --> ⊢ (cw i j * F) (update x k z) = (cw i j * F) x
    have n := disjoint_left.1 d hk
    --> g : Ap C T 0 G L n✝
    --> a : Ap ∅ (S ∪ T) 1 (cw i j * (F * (II C G - L)) + cw i j * (F * L)) (0 + M) (√(8 * (v + r)) * n✝ + r')
    --> n : k ∉ S ∪ T
    simp [cw, f.s.g.2 k (fun h => n (mem_union_left _ h)) x z, ne_of_mem_of_not_mem hi n, ne_of_mem_of_not_mem hj n], II_empty]
  --> ⊢ Q.nm (S ∪ T) (cw i j * F * II C G - M) = Q.nm (S ∪ T) (cw i j * (F * (II C G - L)) + cw i j * (F * L) - (0 + M))
  congr 1; /-> ⊢ cw i j * F * II C G - M = cw i j * (F * (II C G - L)) + cw i j * (F * L) - (0 + M) -/ ring
lemma Ap.hardyC (H : SH i j S T U ∧ Disjoint C U) (f : Lap S F K) (t : Sc S 0 (F * K) v r) (g : Ap C T 0 G 0 n) :
    Ap C U 1 (cw i j * (F * G)) 0 (√(8 * (v + r)) * n) := by
  simpa only [add_zero] using Ap.wsubst H f t g (r' := 0) (M := 0) (by rw [mul_zero, mul_zero]; /-> ⊢ Ap ∅ U 1 0 0 0 -/ exact .mk0 good_zero le_rfl nm_zero.le)

variable {o : Fin 2 → Fn} {b b' k k' : Prof} {α : Al}

def Ty (o : Fin 2 → Fn) (t : Fin 3) (i : Fin 4) (Y : Fn) : Prop := ∀ u : Fin 2, pr i (o u) Y = (if (t : ℕ) = u then 1 else 0 : ℝ) • Y
def Sec (o : Fin 2 → Fn) (S : ES) (α : Al) (Y : Fn) : Prop := ∀ i ∈ S, Ty o (α i) i Y
structure Pf (o : Fin 2 → Fn) (C S : ES) (p : ℕ) (F : Fn) (b : Prof) : Prop where
  ap : ∃ r, Ap C S p F 0 r
  nn : ∀ α, 0 ≤ at4 b α
  le : ∀ α Y, Good S 0 Y → Sec o S α Y → |ip S Y (II C F)| ≤ at4 b α * nm S Y

lemma Pf.g (a : Pf o ∅ S p F b) : Good S p F := a.ap.choose_spec.g
lemma Pf.d (a : Pf o ∅ S p F b) : Dec S 1 F := a.g.1.up a.ap.choose_spec.hp
lemma Pf.base (a : Ap C S p F 0 r) : Pf o C S p F fun _ _ _ _ => r :=
  ⟨⟨r, a⟩, fun _ => a.nn, fun α Y y _ => (ip_le y.1.up (a.c.1.up a.hp)).trans (by
    --> ⊢ nm S Y * nm S (II C F) ≤ at4 (fun x x_1 x_2 x_3 => r) α * nm S Y
    rw [mul_comm]; /-> ⊢ nm S (II C F) * nm S Y ≤ at4 (fun x x_1 x_2 x_3 => r) α * nm S Y -/ exact mul_le_mul_of_nonneg_right (by simpa [at4] using a.le) (nm_nonneg _ _))⟩
lemma Pf.up (a : Pf o C S 0 F b) : Pf o C S 1 F b := ⟨a.ap.imp fun _ => Ap.up, a.nn, a.le⟩
lemma Pf.cg (a : Pf o C S p F b) (F' : Fn) (e : F' = F) : Pf o C S p F' b := e ▸ a
lemma Pf.add (a : Pf o C S p F b) (e : Pf o C S p G b') : Pf o C S p (F + G) fun x y z w => b x y z w + b' x y z w := by
  obtain ⟨_, f⟩ := a.ap; obtain ⟨_, g⟩ := e.ap
  --> w✝¹ : ℝ;  f : Ap C S p F 0 w✝¹;  w✝ : ℝ;  g : Ap C S p G 0 w✝
  refine ⟨⟨_, f.add0 g⟩, fun α => add_nonneg (a.nn α) (e.nn α), fun α Y y s => ?_⟩
  --> α : Al;  Y : Fn;  y : Good S 0 Y;  s : Sec o S α Y
  --> ⊢ |ip S Y (II C (F + G))| ≤ at4 (fun x y z w => b x y z w + b' x y z w) α * nm S Y
  rw [II_add f.dec g.dec, ip_add y.1.up (f.c.1.up f.hp) (g.c.1.up f.hp)]
  --> ⊢ |ip S Y (II C F) + ip S Y (II C G)| ≤ at4 (fun x y z w => b x y z w + b' x y z w) α * nm S Y
  exact (abs_add_le _ _).trans ((add_le_add (a.le α Y y s) (e.le α Y y s)).trans_eq (add_mul _ _ _).symm)
lemma Pf.kmul (e : Cs K c) (a : Pf o C S p F b) : Pf o C S p (K * F) fun x y z w => |c| * b x y z w := by
  refine ⟨⟨_, a.ap.choose_spec.kmul0 e⟩, fun α => mul_nonneg (abs_nonneg _) (a.nn α), fun α Y y s => ?_⟩
  --> α : Al;  Y : Fn;  y : Good S 0 Y;  s : Sec o S α Y
  --> ⊢ |ip S Y (II C (K * F))| ≤ at4 (fun x y z w => |c| * b x y z w) α * nm S Y
  rw [e, cst_mul, II_smul, ip_smul, abs_mul]
  --> ⊢ |c| * |ip S Y (II C F)| ≤ at4 (fun x y z w => |c| * b x y z w) α * nm S Y
  exact (mul_le_mul_of_nonneg_left (a.le α Y y s) (abs_nonneg c)).trans_eq (mul_assoc _ _ _).symm
lemma Pf.neg (a : Pf o C S p F b) : Pf o C S p (-F) b := by simpa using a.kmul Cs.one.neg
lemma Pf.min (a : Pf o C S p F b) (e : Pf o C S p F b') : Pf o C S p F fun x y z w => min (b x y z w) (b' x y z w) :=
  ⟨a.ap, fun α => le_min (a.nn α) (e.nn α), fun α Y y s =>
    (le_min (a.le α Y y s) (e.le α Y y s)).trans_eq (min_mul_of_nonneg _ _ (nm_nonneg _ _)).symm⟩

variable (h : Orb o)
include h in
lemma Orb.sec_con (y : Good (S ∪ T) 0 Y) (s : Sec o S α Y) (g : Good T 0 G) (d : Disjoint S T) :
    Good S 0 (II T (G * Y)) ∧ Sec o S α (II T (G * Y)) ∧ ∀ {p F}, p ≤ 1 → Good S p F → ip S (II T (G * Y)) F = ip (S ∪ T) Y (F * G) := by
  have gy : Good (S ∪ T) 0 (G * Y) := (g.mul y).cast (by simp)
  refine ⟨(gy.II subset_union_right).cast (union_sdiff_cancel_right d), fun i hi u => ?_, fun hp f => ?_⟩
  --> i : Fin 4;  hi : i ∈ S;  u : Fin 2
  --> ⊢ pr i (o u) (II T (G * Y)) = (if ↑(α i) = ↑u then 1 else 0) • II T (G * Y)
  · have : ∀ C ⊆ T, pr i (o u) (II C (G * Y)) = (if (α i : ℕ) = u then 1 else 0 : ℝ) • II C (G * Y) := by
      intro C hC
      --> C : ES;  hC : C ⊆ T
      induction C using Finset.induction with
      --> hC : ∅ ⊆ T  ⊢ pr i (o u) (II ∅ (G * Y)) = (if ↑(α i) = ↑u then 1 else 0) • II ∅ (G * Y)
      | empty => rw [II_empty, pr_mul (g.2 i (disjoint_left.1 d hi)), s i hi u, mul_smul_comm]
      | insert j C hj ih =>
        --> j : Fin 4;  C : Finset (Fin 4);  hj : j ∉ C
        --> ih : C ⊆ T → pr i (o u) (II C (G * Y)) = (if ↑(α i) = ↑u then 1 else 0) • II C (G * Y)
        --> hC : insert j C ⊆ T
        --> ⊢ pr i (o u) (II (insert j C) (G * Y)) = (if ↑(α i) = ↑u then 1 else 0) • II (insert j C) (G * Y)
        rw [II_insert (gy.1.mono (hC.trans subset_union_right) (by omega)) hj]
        --> ⊢ pr i (o u) (I j (II C (G * Y))) = (if ↑(α i) = ↑u then 1 else 0) • I j (II C (G * Y))
        rw [insert_subset_iff] at hC
        --> hC : j ∈ T ∧ C ⊆ T
        have ni := disjoint_left.1 d hi
        --> ni : i ∉ T
        rw [pr_I (gy.1.II (hC.2.trans subset_union_right)).up (h.sm u) (by simp [hi, mt (@hC.2 i) ni]) (by simp [hj, hC.1])
          (ne_of_mem_of_not_mem hC.1 ni), ih hC.2, I_smul]
    exact this T subset_rfl
  --> p✝ : ℕ;  hp : p✝ ≤ 1;  f : Good S p✝ F✝  ⊢ ip S (II T (G * Y)) F✝ = ip (S ∪ T) Y (F✝ * G)
  · rw [ip, mul_comm, ← f.2.II_mul d.symm, ← II_union ((f.mul gy).1.mono subset_union_right (by omega)) d, ip]; congr 1; /-> ⊢ F✝ * (G * Y) = Y * (F✝ * G) -/ ring

include h in
lemma Orb.spect (e : Pf o ∅ T q G b) (f : Good S 0 F) (d : Disjoint S T) (y : Good (S ∪ T) 0 Y) (s : Sec o T α Y) :
    |ip (S ∪ T) Y (F * G)| ≤ at4 b α * (nm S F * nm (S ∪ T) Y) := by
  obtain ⟨g, sc, eq⟩ := h.sec_con (y.cast (union_comm _ _)) s f d.symm
  --> g : Good T 0 (II S (F * Y));  sc : Sec o T α (II S (F * Y))
  --> eq : ∀ {p : ℕ} {F_1 : Fn}, p ≤ 1 → Good T p F_1 → ip T (II S (F * Y)) F_1 = ip (T ∪ S) Y (F_1 * F)
  have n := nm_con f y (by omega)
  --> n : nm ((S ∪ (S ∪ T)) \ (S ∩ (S ∪ T))) (II (S ∩ (S ∪ T)) (F * Y)) ≤ nm S F * nm (S ∪ T) Y
  rw [show S ∩ (S ∪ T) = S by simp, show (S ∪ (S ∪ T)) \ S = T by simpa using union_sdiff_cancel_left d] at n
  --> n : nm T (II S (F * Y)) ≤ nm S F * nm (S ∪ T) Y
  have := (e.le α _ g sc).trans (mul_le_mul_of_nonneg_left n (e.nn α))
  --> this : |ip T (II S (F * Y)) (II ∅ G)| ≤ at4 b α * (nm S F * nm (S ∪ T) Y)
  rwa [II_empty, eq e.ap.choose_spec.hp e.g, union_comm T, mul_comm G] at this

include h in
lemma Pf.mul (H : SU S p T 0 U p) (a : Pf o ∅ S p F b) (e : Pf o ∅ T 0 G b') : Pf o ∅ U p (F * G) fun x y z w => b x y z w * b' x y z w := by
  obtain ⟨rfl, -, hp, d⟩ := H
  --> hp : p ≤ 1;  d : Disjoint S T  ⊢ Pf o ∅ (S ∪ T) p (F * G) fun x y z w => b x y z w * b' x y z w
  refine ⟨⟨_, .mk0 (a.g.mul e.g) hp le_rfl⟩, fun α => mul_nonneg (a.nn α) (e.nn α), fun α Y y s => ?_⟩
  --> α : Al;  Y : Fn;  y : Good (S ∪ T) 0 Y;  s : Sec o (S ∪ T) α Y
  --> ⊢ |ip (S ∪ T) Y (II ∅ (F * G))| ≤ at4 (fun x y z w => b x y z w * b' x y z w) α * nm (S ∪ T) Y
  obtain ⟨g, sc, eq⟩ := h.sec_con y (fun i hi => s i (mem_union_left _ hi)) e.g d
  --> g : Good S 0 (II T (G * Y));  sc : Sec o S α (II T (G * Y))
  --> eq : ∀ {p : ℕ} {F : Fn}, p ≤ 1 → Good S p F → ip S (II T (G * Y)) F = ip (S ∪ T) Y (F * G)
  have n := h.spect e g d y fun i hi => s i (mem_union_right _ hi)
  --> n : |ip (S ∪ T) Y (II T (G * Y) * G)| ≤ at4 b' α * (nm S (II T (G * Y)) * nm (S ∪ T) Y)
  rw [← eq (by omega) g, ← nm_sq, abs_sq] at n
  --> n : nm S (II T (G * Y)) ^ 2 ≤ at4 b' α * (nm S (II T (G * Y)) * nm (S ∪ T) Y)
  have n : nm S (II T (G * Y)) ≤ at4 b' α * nm (S ∪ T) Y := by
    by_contra! k; /-> k : at4 b' α * nm (S ∪ T) Y < nm S (II T (G * Y))  ⊢ False -/ nlinarith [mul_nonneg (e.nn α) (nm_nonneg (S ∪ T) Y)]
  have := (a.le α _ g sc).trans (mul_le_mul_of_nonneg_left n (a.nn α))
  --> this : |ip S (II T (G * Y)) (II ∅ F)| ≤ at4 b α * (at4 b' α * nm (S ∪ T) Y)
  rw [II_empty] at this ⊢
  --> this : |ip S (II T (G * Y)) F| ≤ at4 b α * (at4 b' α * nm (S ∪ T) Y)
  --> ⊢ |ip (S ∪ T) Y (F * G)| ≤ at4 (fun x y z w => b x y z w * b' x y z w) α * nm (S ∪ T) Y
  rwa [eq hp a.g, ← mul_assoc (at4 b α)] at this

lemma at4_pick (i : Fin 4) (α : Al) : Numerics.pick i (α 0) (α 1) (α 2) (α 3) = α i := by fin_cases i <;> rfl
include h in
lemma Orb.nm_put (t i) : nm {i} (put i (o t)) = 1 := by
  rw [nm, ip, II_single, I_put (h.sm t), fib_put (h.sm t), h.unit, if_pos rfl, Real.sqrt_one]

def SP (i : Fin 4) (t : Fin 2) (i' t' : ℕ) (C S C' T : ES) : Prop := (i : ℕ) = i' ∧ (t : ℕ) = t' ∧ i ∉ C ∧ i ∉ T ∧ S = insert i T ∧ C' = insert i C
instance (i t i' t' C S C' T) : Decidable (SP i t i' t' C S C' T) := by unfold SP; /-> ⊢ Decidable (↑i = i' ∧ ↑t = t' ∧ i ∉ C ∧ i ∉ T ∧ S = insert i T ∧ C' = insert i C) -/ infer_instance

include h in
lemma Pf.peel {t : Fin 2} {i' t' : ℕ} (H : SP i t i' t' C S C' T) (x : put i (o t) = X) (a : Pf o C S p F b) (e : Pf o C' T p (X * F) b') :
    Pf o C S p F fun x y z w => if Numerics.pick i' x y z w = t' then Min.min (b x y z w) (b' x y z w) else b x y z w := by
  obtain ⟨rfl, rfl, n1, n2, rfl, rfl⟩ := H
  --> n1 : i ∉ C;  n2 : i ∉ T;  a : Pf o C (insert i T) p F b;  e : Pf o (insert i C) T p (X * F) b'
  --> ⊢ Pf o C (insert i T) p F fun x y z w => if Numerics.pick (↑i) x y z w = ↑t then Min.min (b x y z w) (b' x y z w) else b x y z w
  subst x
  --> e : Pf o (insert i C) T p (put i (o t) * F) b'
  refine ⟨a.ap, fun α => ?_, fun α Y y s => ?_⟩ <;> simp only [at4, at4_pick] <;> split_ifs with k
  --> α : Al;  k : ↑(α i) = ↑t
  --> ⊢ 0 ≤ Min.min (b ↑(α 0) ↑(α 1) ↑(α 2) ↑(α 3)) (b' ↑(α 0) ↑(α 1) ↑(α 2) ↑(α 3))
  · exact le_min (a.nn α) (e.nn α)
  --> α : Al;  k : ¬↑(α i) = ↑t  ⊢ 0 ≤ b ↑(α 0) ↑(α 1) ↑(α 2) ↑(α 3)
  · exact a.nn α
  swap; /-> α : Al;  Y : Fn;  y : Good (insert i T) 0 Y;  s : Sec o (insert i T) α Y;  k : ¬↑(α i) = ↑t  ⊢ |ip (insert i T) Y (II C F)| ≤ b ↑(α 0) ↑(α 1) ↑(α 2) ↑(α 3) * nm (insert i T) Y -/ · exact a.le α Y y s
  --> α : Al;  Y : Fn;  y : Good (insert i T) 0 Y;  s : Sec o (insert i T) α Y;  k : ↑(α i) = ↑t
  --> ⊢ |ip (insert i T) Y (II C F)| ≤ Min.min (b ↑(α 0) ↑(α 1) ↑(α 2) ↑(α 3)) (b' ↑(α 0) ↑(α 1) ↑(α 2) ↑(α 3)) * nm (insert i T) Y
  refine (le_min (a.le α Y y s) ?_).trans_eq (min_mul_of_nonneg _ _ (nm_nonneg _ _)).symm
  --> ⊢ |ip (insert i T) Y (II C F)| ≤ b' ↑(α 0) ↑(α 1) ↑(α 2) ↑(α 3) * nm (insert i T) Y
  have po := ((h.sm t).put i).g
  --> po : Good {i} 0 (put i (o t))
  have d : Disjoint T {i} := by simpa
  obtain ⟨g, sc, -⟩ := h.sec_con (S := T) (y.cast (by simp)) (fun j hj => s j (mem_insert_of_mem hj)) po d
  --> g : Good T 0 (II {i} (put i (o t) * Y));  sc : Sec o T α (II {i} (put i (o t) * Y))
  have ey := s i (mem_insert_self _ _) t
  --> ey : pr i (o t) Y = (if ↑(α i) = ↑t then 1 else 0) • Y
  rw [if_pos k, one_smul, pr, ← II_single] at ey
  --> ey : put i (o t) * II {i} (put i (o t) * Y) = Y
  generalize II {i} (put i (o t) * Y) = Z at *
  --> Z : Fn;  g : Good T 0 Z;  sc : Sec o T α Z;  ey : put i (o t) * Z = Y
  subst ey
  --> y : Good (insert i T) 0 (put i (o t) * Z);  s : Sec o (insert i T) α (put i (o t) * Z)
  --> ⊢ |ip (insert i T) (put i (o t) * Z) (II C F)| ≤ b' ↑(α 0) ↑(α 1) ↑(α 2) ↑(α 3) * nm (insert i T) (put i (o t) * Z)
  have := e.le α Z g sc
  --> this : |ip T Z (II (insert i C) (put i (o t) * F))| ≤ at4 b' α * nm T Z
  have n := nm_prod po g (by omega) d.symm
  --> n : nm ({i} ∪ T) (put i (o t) * Z) = nm {i} (put i (o t)) * nm T Z
  rw [h.nm_put, one_mul, ← insert_eq] at n
  --> n : nm (insert i T) (put i (o t) * Z) = nm T Z
  rw [ip, II_insert e.ap.choose_spec.dec n1, po.2.II_mul (by simpa), ← I_mul (g.2 i n2)] at this
  --> this : |II T (I i (Z * (put i (o t) * II C F))) 0| ≤ at4 b' α * nm T Z
  rwa [n, ip, II_erase (y.1.up.mul2 (a.ap.choose_spec.c.1.up a.ap.choose_spec.hp)) (mem_insert_self _ _), erase_insert n2,
    mul_comm (put _ _), mul_assoc]

include h in
lemma Pf.orb {t : Fin 2} {i' t' : ℕ} (H : SP i t i' t' ∅ S S ∅) (x : put i (o t) = X) :
    Pf o ∅ S 0 X fun x y z w => if Numerics.pick i' x y z w = t' then 1 else 0 := by
  obtain ⟨rfl, rfl, -, -, rfl, -⟩ := H
  --> ⊢ Pf o ∅ (insert i ∅) 0 X fun x y z w => if Numerics.pick (↑i) x y z w = ↑t then 1 else 0
  subst x
  --> ⊢ Pf o ∅ (insert i ∅) 0 (put i (o t)) fun x y z w => if Numerics.pick (↑i) x y z w = ↑t then 1 else 0
  have a : Pf o ∅ {i} 0 _ _ := .base (.mk0 ((h.sm t).put i).g (by omega) (h.nm_put t i).le)
  --> a : Pf o ∅ {i} 0 (put i (o t)) fun x x_1 x_2 x_3 => 1
  refine ⟨a.ap, fun α => ?_, fun α Y y s => ?_⟩ <;> simp only [at4, at4_pick] <;> split_ifs with k
  --> α : Al;  k : ↑(α i) = ↑t  ⊢ 0 ≤ 1
  · exact zero_le_one
  --> α : Al;  k : ¬↑(α i) = ↑t  ⊢ 0 ≤ 0
  · rfl
  --> α : Al;  Y : Fn;  y : Good (insert i ∅) 0 Y;  s : Sec o (insert i ∅) α Y;  k : ↑(α i) = ↑t
  --> ⊢ |ip (insert i ∅) Y (II ∅ (put i (o t)))| ≤ 1 * nm (insert i ∅) Y
  · exact a.le α Y y s
  --> α : Al;  Y : Fn;  y : Good (insert i ∅) 0 Y;  s : Sec o (insert i ∅) α Y;  k : ¬↑(α i) = ↑t
  --> ⊢ |ip (insert i ∅) Y (II ∅ (put i (o t)))| ≤ 0 * nm (insert i ∅) Y
  have e := congrArg (fun F => ip {0} (o t) (fib i F 0)) (s i (mem_insert_self _ _) t)
  --> e : ip {0} (o t) (fib i (pr i (o t) Y) 0) = ip {0} (o t) (fib i ((if ↑(α i) = ↑t then 1 else 0) • Y) 0)
  simp only [if_neg k, zero_smul, fib_pr (h.sm t), ip_smul, h.unit, if_true, mul_one] at e
  --> e : ip {0} (o t) (fib i Y 0) = ip {0} (o t) (fib i 0 0)
  rw [insert_empty, ip_comm, II_empty, ip, II_single, I_put (h.sm t), e.trans ip_zero]; /-> ⊢ |0| ≤ 0 * nm {i} Y -/ simp

lemma Orb.ty {t i} {u : VV} (e : h.P t i u = u) : Ty o t i (fn u) := fun w => by
  --> ⊢ pr i (o w) (fn u) = (if ↑t = ↑w then 1 else 0) • fn u
  rw [← fn_PR i (h.sm w), ← map_smul, ← e]; congr 1
  --> ⊢ (PR i ⋯) ((h.P t i) u) = (if ↑t = ↑w then 1 else 0) • (h.P t i) u
  rcases tri3 t with rfl | rfl | rfl <;> fin_cases w <;> simp [h.P0, h.P1, h.P2, h.PP]
lemma Orb.sec (α u) : Sec o univ α (fn (h.A α u)) := fun i _ => h.ty (h.PA α i u)
lemma Orb.ip_sum (u : VV) (f : Dec univ 1 F) : ip univ (fn u) F = ∑ α, ip univ (fn (h.A α u)) F := by
  conv_lhs => rw [← h.total u]
  --> ⊢ ip univ (fn (∑ α, (h.A α) u)) F = ∑ α, ip univ (fn ((h.A α) u)) F
  simp only [map_sum, ip_comm _ _ F]; /-> ⊢ ip univ F (∑ x, fn ((h.A x) u)) = ∑ x, ip univ F (fn ((h.A x) u)) -/ exact Q.ip_sum _ f fun _ _ => (VV.s _).g1

def sum81 (b : Prof) : ℝ := ∑ w ∈ range 3, ∑ z ∈ range 3, ∑ y ∈ range 3, ∑ x ∈ range 3, b x y z w
lemma sum81_eq (b : Prof) : ∑ α, at4 b α = sum81 b := by rw [sum_al]; simp only [sum81, sum_range]; /-> ⊢ ∑ d, ∑ c, ∑ b_1, ∑ a, at4 b ![a, b_1, c, d] = ∑ i, ∑ i_1, ∑ i_2, ∑ i_3, b ↑i_3 ↑i_2 ↑i_1 ↑i -/ rfl

structure Du (o : Fin 2 → Fn) (F : Fn) (b k : Prof) : Prop where
  d : Dec univ 1 F
  le : ∀ α (u : VV), Sec o univ α (fn u) → |ip univ (fn u) F| ≤ at4 b α * nm univ (fn u) + at4 k α * √(Tq α u)

lemma Du.base (a : Pf o ∅ univ p F b) : Du o F b fun _ _ _ _ => 0 := ⟨a.d, fun α u s => by simpa [at4] using a.le α _ u.s.g s⟩
lemma Du.cg (a : Du o F b k) (F' : Fn) (e : F' = F) : Du o F' b k := e ▸ a
lemma Du.add (a : Du o F b k) (e : Du o G b' k') :
    Du o (F + G) (fun x y z w => b x y z w + b' x y z w) fun x y z w => k x y z w + k' x y z w := by
  refine ⟨a.d.add e.d, fun α u s => ?_⟩
  --> α : Al;  u : VV;  s : Sec o univ α (fn u)
  --> ⊢ |ip univ (fn u) (F + G)| ≤ at4 … α * nm univ (fn u) + at4 (fun x y z w => k x y z w + k' x y z w) α * √(Tq α u)
  rw [ip_add u.s.g1 a.d e.d]
  --> ⊢ |ip univ (fn u) F + ip univ (fn u) G| ≤ …
  exact (abs_add_le _ _).trans ((add_le_add (a.le α u s) (e.le α u s)).trans_eq (by simp only [at4]; /-> ⊢ b ↑(α 0) ↑(α 1) ↑(α 2) ↑(α 3) * nm univ (fn u) + k ↑(α 0) ↑(α 1) ↑(α 2) ↑(α 3) * √(Tq α u) + (b' ↑(α 0) ↑(α 1) ↑(α 2) ↑(α 3) * nm univ (fn u) + k' ↑(α 0) ↑(α 1) ↑(α 2) ↑(α 3) * √(Tq α u)) = (b ↑(α 0) ↑(α 1) ↑(α 2) ↑(α 3) + b' ↑(α 0) ↑(α 1) ↑(α 2) ↑(α 3)) * nm univ (fn u) + (k ↑(α 0) ↑(α 1) ↑(α 2) ↑(α 3) + k' ↑(α 0) ↑(α 1) ↑(α 2) ↑(α 3)) * √(Tq α u) -/ ring))

def SO (m : ℕ) (S T : ES) : Prop := S ∪ T = univ ∧ Disjoint S T ∧ ∀ i ∈ S, m / 2 ^ (i : ℕ) % 2 = 1
instance (m S T) : Decidable (SO m S T) := by unfold SO; /-> ⊢ Decidable (S ∪ T = univ ∧ Disjoint S T ∧ ∀ i ∈ S, m / 2 ^ ↑i % 2 = 1) -/ infer_instance

include h in
lemma Du.kin {m : ℕ} {g : Prof} (H : SO m S T) (f : Lap S X K) (t : Sc S 0 (X * K) v r) (lg : Lap T G K') (pg : Pf o ∅ T 0 G g)
    (a : Pf o ∅ S 1 F b) (e : Pf o ∅ S 1 (F - K) b') :
    Du o (F * G) (fun x y z w => (if Numerics.outer m x y z w = 0 then b' x y z w else b x y z w) * g x y z w)
      fun x y z w => if Numerics.outer m x y z w = 0 then √(v + r) * g x y z w else 0 := by
  obtain ⟨un, d, bits⟩ := H
  --> un : S ∪ T = univ;  d : Disjoint S T;  bits : ∀ i ∈ S, m / 2 ^ ↑i % 2 = 1
  have su : SU S 1 T 0 univ 1 := ⟨un, rfl, le_rfl, d⟩
  have a1 := a.mul h su pg
  --> a1 : Pf o ∅ univ 1 (F * G) fun x y z w => b x y z w * g x y z w
  have e1 := e.mul h su pg
  --> e1 : Pf o ∅ univ 1 ((F - K) * G) fun x y z w => b' x y z w * g x y z w
  refine ⟨a1.d, fun α u s => ?_⟩
  --> α : Al;  u : VV;  s : Sec o univ α (fn u)
  --> ⊢ |ip univ (fn u) (F * G)| ≤ at4 … α * nm univ (fn u) + at4 (fun x y z w => …) α * √(Tq α u)
  have k1 := a1.le α _ u.s.g s
  --> k1 : |ip univ (fn u) (II ∅ (F * G))| ≤ at4 (fun x y z w => b x y z w * g x y z w) α * nm univ (fn u)
  have k2 := e1.le α _ u.s.g s
  --> k2 : |ip univ (fn u) (II ∅ ((F - K) * G))| ≤ at4 (fun x y z w => b' x y z w * g x y z w) α * nm univ (fn u)
  simp only [at4, II_empty] at k1 k2 ⊢
  --> k1 : |ip univ (fn u) (F * G)| ≤ b ↑(α 0) ↑(α 1) ↑(α 2) ↑(α 3) * g ↑(α 0) ↑(α 1) ↑(α 2) ↑(α 3) * nm univ (fn u)
  --> k2 : |ip univ (fn u) ((F - K) * G)| ≤ b' ↑(α 0) ↑(α 1) ↑(α 2) ↑(α 3) * g ↑(α 0) ↑(α 1) ↑(α 2) ↑(α 3) * nm univ (fn u)
  --> ⊢ |ip univ (fn u) (F * G)| ≤ (if Numerics.outer m ↑(α 0) ↑(α 1) ↑(α 2) ↑(α 3) = 0 then b' ↑(α 0) ↑(α 1) ↑(α 2) ↑(α 3) else b ↑(α 0) ↑(α 1) ↑(α 2) ↑(α 3)) * g ↑(α 0) ↑(α 1) ↑(α 2) ↑(α 3) * nm univ (fn u) + (if Numerics.outer m ↑(α 0) ↑(α 1) ↑(α 2) ↑(α 3) = 0 then √(v + r) * g ↑(α 0) ↑(α 1) ↑(α 2) ↑(α 3) else 0) * √(Tq α u)
  split_ifs with z
  swap; /-> z : ¬Numerics.outer m ↑(α 0) ↑(α 1) ↑(α 2) ↑(α 3) = 0  ⊢ |ip univ (fn u) (F * G)| ≤ b ↑(α 0) ↑(α 1) ↑(α 2) ↑(α 3) * g ↑(α 0) ↑(α 1) ↑(α 2) ↑(α 3) * nm univ (fn u) + 0 * √(Tq α u) -/ · linarith
  --> z : Numerics.outer m ↑(α 0) ↑(α 1) ↑(α 2) ↑(α 3) = 0
  --> ⊢ |ip univ (fn u) (F * G)| ≤ b' ↑(α 0) ↑(α 1) ↑(α 2) ↑(α 3) * g ↑(α 0) ↑(α 1) ↑(α 2) ↑(α 3) * nm univ (fn u) + … * √(Tq α u)
  have out (i) (hi : i ∈ S) : α i = 2 := by
    have := sum_eq_zero_iff.1 z i (mem_range.2 i.2)
    --> this : m / 2 ^ ↑i % 2 * (2 - Numerics.pick ↑i ↑(α 0) ↑(α 1) ↑(α 2) ↑(α 3)) = 0
    rw [bits i hi, at4_pick] at this; /-> this : 1 * (2 - ↑(α i)) = 0 -/ omega
  have sm (w) : Sm univ (D w X * G) := un ▸ (f.d w).mul lg.s
  have dd (i k) : Dec univ 1 (D (ev i k) (D (ev i k) X) * G) := un ▸ (((f.d _).b _).mul lg.s.g.1).up
  have each (i k) : |ip univ (fn u) (D (ev i k) (D (ev i k) X) * G)| ≤
      at4 g α * (nm S (D (ev i k) X) * if α i = 2 then nm univ (D (ev i k) (fn u)) else 0) := by
    by_cases hi : i ∈ S
    swap; /-> hi : i ∉ S -/ · simp [(f.s.g.2 i hi).D0 f.s.df]
    --> hi : i ∈ S
    have pp := u.s.parts (sm (ev i k)) i k
    --> pp : ip univ (fn u) (D (ev i k) (D (ev i k) X * G)) = -ip univ (D (ev i k) (fn u)) (D (ev i k) X * G)
    rw [D_mul (f.d _).df lg.s.df, (lg.s.g.2 i (disjoint_left.1 d hi)).D0 lg.s.df, mul_zero, zero_add] at pp
    --> pp : ip univ (fn u) (D (ev i k) (D (ev i k) X) * G) = -ip univ (D (ev i k) (fn u)) (D (ev i k) X * G)
    rw [pp, abs_neg, if_pos (out i hi), ← un]
    --> ⊢ |ip (S ∪ T) (D (ev i k) (fn u)) (D (ev i k) X * G)| ≤ at4 g α * (nm S (D (ev i k) X) * nm (S ∪ T) (D (ev i k) (fn u)))
    refine h.spect pg (f.s.d _) d (un ▸ u.s.d _) fun j hj w => ?_
    --> j : Fin 4;  hj : j ∈ T;  w : Fin 2
    --> ⊢ pr j (o w) (D (ev i k) (fn u)) = (if ↑(α j) = ↑w then 1 else 0) • D (ev i k) (fn u)
    rw [← pr_D u.s (h.sm w) (ne_of_mem_of_not_mem hi (disjoint_right.1 d hj)), s j (mem_univ j) w, D_smul]
  have k3 : |ip univ (fn u) (K * G)| ≤ √(v + r) * at4 g α * √(Tq α u) := by
    have cs := Real.sum_mul_le_sqrt_mul_sqrt univ (fun p : Fin 4 × Fin 3 => nm S (D (ev p.1 p.2) X))
      fun p => if α p.1 = 2 then nm univ (D (ev p.1 p.2) (fn u)) else 0
    --> cs : (∑ i, nm S (D (ev i.1 i.2) X) * if α i.1 = 2 then nm univ (D (ev i.1 i.2) (fn u)) else 0) ≤ √(∑ i, nm S (D (ev i.1 i.2) X) ^ 2) * √(∑ i, (if α i.1 = 2 then nm univ (D (ev i.1 i.2) (fn u)) else 0) ^ 2)
    have s1 : ∑ p : Fin 4 × Fin 3, nm S (D (ev p.1 p.2) X) ^ 2 = 2 * ip S X K := by
      simp only [f.ip f.s, Tf, Fintype.sum_prod_type, nm_sq, ← sum_div]; /-> ⊢ ∑ x, ∑ x_1, ip S (D (ev x x_1) X) (D (ev x x_1) X) = 2 * ((∑ x, ∑ x_1, ip S (D (ev x x_1) X) (D (ev x x_1) X)) / 2) -/ ring
    have s2 : ∑ p : Fin 4 × Fin 3, (if α p.1 = 2 then nm univ (D (ev p.1 p.2) (fn u)) else 0) ^ 2 = 2 * Tq α u := by
      rw [Fintype.sum_prod_type, Tq, mul_sum]
      --> ⊢ ∑ x, ∑ y, (if α (x, y).1 = 2 then nm univ (D (ev (x, y).1 (x, y).2) (fn u)) else 0) ^ 2 = ∑ i, 2 * if α i = 2 then ((TT i) u) u else 0
      refine sum_congr rfl fun i _ => ?_
      --> i : Fin 4;  x✝ : i ∈ univ
      --> ⊢ ∑ y, (if α (i, y).1 = 2 then nm univ (D (ev (i, y).1 (i, y).2) (fn u)) else 0) ^ 2 = …
      by_cases k : α i = 2 <;> simp [k, TT, Bil.bf_apply, Tf, nm_sq]; /-> k : α i = 2  ⊢ ∑ x, ip univ (D (ev i x) (fn u)) (D (ev i x) (fn u)) = 2 * ((∑ x, ip univ (D (ev i x) (fn u)) (D (ev i x) (fn u))) / 2) -/ ring
    rw [s1, s2, Real.sqrt_mul two_pos.le, Real.sqrt_mul two_pos.le, mul_mul_mul_comm, Real.mul_self_sqrt two_pos.le] at cs
    --> cs : … ≤ 2 * (√(ip S X K) * √(Tq α u))
    have tt := mul_le_mul_of_nonneg_right (Real.sqrt_le_sqrt t.ub) (Real.sqrt_nonneg (Tq α u))
    --> tt : √(ip S X K) * √(Tq α u) ≤ √(v + r) * √(Tq α u)
    have := (abs_sum_le_sum_abs _ _).trans (sum_le_sum fun (p : Fin 4 × Fin 3) (_ : p ∈ univ) => each p.1 p.2)
    --> this : |∑ i, ip univ (fn u) (D (ev i.1 i.2) (D (ev i.1 i.2) X) * G)| ≤ ∑ i, at4 g α * (nm S (D (ev i.1 i.2) X) * if α i.1 = 2 then nm univ (D (ev i.1 i.2) (fn u)) else 0)
    rw [← mul_sum, ← Q.ip_sum _ u.s.g1 fun _ _ => dd _ _, ← sum_mul, Fintype.sum_prod_type] at this
    --> this : |ip univ (fn u) ((∑ x, ∑ y, D (ev (x, y).1 (x, y).2) (D (ev (x, y).1 (x, y).2) X)) * G)| ≤ at4 g α * ∑ i, nm S (D (ev i.1 i.2) X) * …
    conv_lhs => rw [← f.eq, Q.kin, smul_mul_assoc, ip_smul, abs_mul, show |(-1 / 2 : ℝ)| = 1 / 2 by norm_num [abs_div]]
    --> ⊢ 1 / 2 * |ip univ (fn u) ((∑ i, ∑ k, D (ev i k) (D (ev i k) X)) * G)| ≤ √(v + r) * at4 g α * √(Tq α u)
    linarith [mul_le_mul_of_nonneg_left cs (pg.nn α), mul_le_mul_of_nonneg_left tt (pg.nn α)]
  rw [show F * G = (F - K) * G + K * G by ring, ip_add u.s.g1 e1.d (un ▸ (f.k.1.mul lg.s.g.1).up)]
  --> ⊢ |ip univ (fn u) ((F - K) * G) + ip univ (fn u) (K * G)| ≤ …
  exact (abs_add_le _ _).trans (add_le_add k2 k3)

lemma Orb.wb {J : ℝ} (H : S = {0, 3}) (x : put 0 (o 0) = X) (y : put 3 (o 0) = Y) (gg : Good S 0 G) (t : Sc S 1 (G * (cw 0 3 * G)) v r)
    (e : Pf o ∅ S 1 (cw 0 3 * G - cst J * (X * Y)) b) (pos : ∀ a < 3, ∀ d < 3, 0 < Numerics.kap a d)
    (le : Numerics.core + ∑ d ∈ range 3, ∑ a ∈ range 3, b a 0 0 d ^ 2 / Numerics.kap a d < 2 * J - (v + r)) : h.WB := by
  subst H x y
  --> gg : Good {0, 3} 0 G;  t : Sc {0, 3} 1 (G * (cw 0 3 * G)) v r
  --> e : Pf o ∅ {0, 3} 1 (cw 0 3 * G - cst J * (put 0 (o 0) * put 3 (o 0))) b
  intro u
  --> u : VV
  --> ⊢ ∑ d, ∑ c, Numerics.wt ↑c ↑d * (NN ((h.P c 0) ((h.P d 3) u))) ((h.P c 0) ((h.P d 3) u)) ≤ ((WW 0 3) u) u
  have ss : Good {0, 3} 0 (put 0 (o 0) * put 3 (o 0)) := ((h.sm 0).put 0).g.mul ((h.sm 0).put 3).g
  have un : ({1, 2} ∪ {0, 3} : ES) = univ := by decide
  have d : Disjoint ({1, 2} : ES) {0, 3} := by decide
  have gt : Good {1, 2} 0 (II {0, 3} (put 0 (o 0) * put 3 (o 0) * fn u)) := ((ss.mul u.s.g).II subset_union_left).cast (by decide)
  have et : fn (h.P 0 0 (h.P 0 3 u)) = II {0, 3} (put 0 (o 0) * put 3 (o 0) * fn u) * (put 0 (o 0) * put 3 (o 0)) := by
    rw [h.P0, h.P0, fn_PR, fn_PR, pr.eq_1 3, ← II_single, pr_step (h.sm 0) ((h.sm 0).put 3).g u (by decide), mul_comm]
  have n1 : nm {0, 3} (put 0 (o 0) * put 3 (o 0)) = 1 :=
    (nm_prod ((h.sm 0).put 0).g ((h.sm 0).put 3).g (by omega) (by decide)).trans (by rw [h.nm_put, h.nm_put, mul_one])
  generalize put 0 (o 0) * put 3 (o 0) = P at *
  --> P : Fn;  e : Pf o ∅ {0, 3} 1 (cw 0 3 * G - cst J * P) b;  ss : Good {0, 3} 0 P
  --> gt : Good {1, 2} 0 (II {0, 3} (P * fn u))
  --> et : fn ((h.P 0 0) ((h.P 0 3) u)) = II {0, 3} (P * fn u) * P;  n1 : nm {0, 3} P = 1
  generalize II {0, 3} (P * fn u) = τ at *
  --> τ : Fn;  gt : Good {1, 2} 0 τ;  et : fn ((h.P 0 0) ((h.P 0 3) u)) = τ * P
  have nn : NN (h.P 0 0 (h.P 0 3 u)) (h.P 0 0 (h.P 0 3 u)) = nm {1, 2} τ ^ 2 := by
    rw [NN, Bil.bf_apply, ← nm_sq, et, ← un, nm_prod gt ss (by omega) d, n1, mul_one]
  have n2 : ip univ (fn u) (τ * P) = nm {1, 2} τ ^ 2 := by
    rw [← nn, h.sa (sa_N _), h.idem, h.sa (sa_N _), h.comm 0 0 (i := 3) (by decide), h.idem, ← et]; /-> ⊢ ip univ (fn u) (fn ((h.P 0 0) ((h.P 0 3) u))) = (NN u) ((h.P 0 0) ((h.P 0 3) u)) -/ rfl
  have f0 : Good univ 0 (τ * G) := un ▸ gt.mul gg
  have w {F} (f : Good univ 0 F) : Dec univ 1 (cw 0 3 * F) := (f.cw (mem_univ _) (mem_univ _)).1
  have dE : Dec univ 1 (τ * (cw 0 3 * G - cst J * P)) := un ▸ (gt.mul e.g).1
  have dP : Dec univ 1 (τ * P) := un ▸ (gt.mul ss).1.up
  have sq : ip univ (fn u) ((2 : ℝ) • (τ * (cw 0 3 * G - cst J * P) + J • (τ * P))) ≤ WW 0 3 u u + ip univ (τ * G) (cw 0 3 * (τ * G)) := by
    refine (II_mono (u.s.g1.mul2 ((dE.add (dP.smul J)).smul 2)) ((u.s.g1.mul2 (w u.s.g)).add (f0.1.up.mul2 (w f0))) (fun x => ?_) 0).trans_eq
      (congrFun (II_add (u.s.g1.mul2 (w u.s.g)) (f0.1.up.mul2 (w f0))) 0)
    --> x : Om  ⊢ (fn u * 2 • …) x ≤ (fn u * (cw 0 3 * fn u) + τ * G * (cw 0 3 * (τ * G))) x
    have : 0 ≤ cw 0 3 x * (fn u x - τ x * G x) ^ 2 := by unfold cw; /-> ⊢ 0 ≤ ‖x 0 - x 3‖⁻¹ * (fn u x - τ x * G x) ^ 2 -/ positivity
    simp only [Pi.mul_apply, Pi.add_apply, Pi.sub_apply, Pi.smul_apply, smul_eq_mul, cst]; /-> ⊢ fn u x * (2 * (τ x * (cw 0 3 x * G x - J * P x) + J * (τ x * P x))) ≤ fn u x * (cw 0 3 x * fn u x) + τ x * G x * (cw 0 3 x * (τ x * G x)) -/ linarith
  have e2 : ip univ (τ * G) (cw 0 3 * (τ * G)) = nm {1, 2} τ ^ 2 * ip {0, 3} G (cw 0 3 * G) := by
    rw [ip, ← un, show τ * G * (cw 0 3 * (τ * G)) = τ * τ * (G * (cw 0 3 * G)) by ring,
      II_prod gt.sq t.f (by omega) subset_rfl subset_rfl d d.symm, nm_sq]; /-> ⊢ (II {1, 2} (τ * τ) * II {0, 3} (G * (cw 0 3 * G))) 0 = ip {1, 2} τ τ * ip {0, 3} G (cw 0 3 * G) -/ rfl
  rw [ip_smul, ip_add u.s.g1 dE (dP.smul J), ip_smul, n2, e2] at sq
  --> sq : 2 * (ip univ (fn u) (τ * (cw 0 3 * G - cst J * P)) + J * nm {1, 2} τ ^ 2) ≤ ((WW 0 3) u) u + nm {1, 2} τ ^ 2 * ip {0, 3} G (cw 0 3 * G)
  have e3 : ip univ (fn u) (τ * (cw 0 3 * G - cst J * P)) = ∑ d, ∑ a, ip univ (fn (h.P a 0 (h.P d 3 u))) (τ * (cw 0 3 * G - cst J * P)) := by
    rw [← Fintype.sum_prod_type']; simp only [ip_comm _ (fn _)]
    --> ⊢ ip univ (τ * (cw 0 3 * G - cst J * P)) (fn u) = ∑ x, ip univ (τ * (cw 0 3 * G - cst J * P)) (fn ((h.P x.2 0) ((h.P x.1 3) u)))
    rw [← Q.ip_sum _ dE fun _ _ => (VV.s _).g1, ← map_sum, Fintype.sum_prod_type]; /-> ⊢ … = ip univ (τ * (cw 0 3 * G - cst J * P)) (fn (∑ x, ∑ y, (h.P (x, y).2 0) ((h.P (x, y).1 3) u))) -/ simp only [h.sum]
  have each (c d : Fin 3) : -(nm {1, 2} τ ^ 2 * (b c 0 0 d ^ 2 / Numerics.kap c d)) - Numerics.kap c d * NN (h.P c 0 (h.P d 3 u)) (h.P c 0 (h.P d 3 u)) ≤
      2 * ip univ (fn (h.P c 0 (h.P d 3 u))) (τ * (cw 0 3 * G - cst J * P)) := by
    have := h.spect (α := ![c, 0, 0, d]) e gt ‹_› (un ▸ (h.P c 0 (h.P d 3 u)).s.g) (by
      --> ⊢ Sec o {0, 3} ![c, 0, 0, d] (fn ((h.P c 0) ((h.P d 3) u)))
      simp only [Sec, mem_insert, mem_singleton, forall_eq_or_imp, forall_eq]
      --> ⊢ Ty o (![c, 0, 0, d] 0) 0 (fn ((h.P c 0) ((h.P d 3) u))) ∧ Ty o (![c, 0, 0, d] 3) 3 (fn ((h.P c 0) ((h.P d 3) u)))
      exact ⟨h.ty (h.idem c 0 _), h.ty (t := d) (by rw [h.comm _ _ (by decide), h.idem])⟩)
    --> this : |ip ({1, 2} ∪ {0, 3}) (fn ((h.P c 0) ((h.P d 3) u))) (τ * (cw 0 3 * G - cst J * P))| ≤ at4 b ![c, 0, 0, d] * (nm {1, 2} τ * nm ({1, 2} ∪ {0, 3}) (fn ((h.P c 0) ((h.P d 3) u))))
    rw [un] at this
    --> this : |ip univ (fn ((h.P c 0) ((h.P d 3) u))) (τ * (cw 0 3 * G - cst J * P))| ≤ at4 b ![c, 0, 0, d] * (nm {1, 2} τ * nm univ (fn ((h.P c 0) ((h.P d 3) u))))
    refine le_trans ?_ (mul_le_mul_of_nonneg_left (abs_le.1 this).1 two_pos.le)
    --> ⊢ … ≤ 2 * -(at4 b ![c, 0, 0, d] * (nm {1, 2} τ * nm univ (fn ((h.P c 0) ((h.P d 3) u)))))
    have k := pos c c.2 d d.2
    --> k : 0 < Numerics.kap ↑c ↑d
    rw [NN, Bil.bf_apply, ← nm_sq, show at4 b ![c, 0, 0, d] = b c 0 0 d from rfl]
    --> ⊢ … - Numerics.kap ↑c ↑d * … ^ 2 ≤ 2 * -(b (↑c) 0 0 ↑d * (nm {1, 2} τ * nm univ (fn ((h.P c 0) ((h.P d 3) u)))))
    generalize nm univ _ = m
    --> m : ℝ  ⊢ … - Numerics.kap ↑c ↑d * m ^ 2 ≤ 2 * -(b (↑c) 0 0 ↑d * (nm {1, 2} τ * m))
    field_simp; /-> ⊢ -(nm {1, 2} τ ^ 2 * b (↑c) 0 0 ↑d ^ 2) - Numerics.kap ↑c ↑d ^ 2 * m ^ 2 ≤ -(nm {1, 2} τ * b (↑c) 0 0 ↑d * Numerics.kap ↑c ↑d * m * 2) -/ nlinarith [sq_nonneg (nm {1, 2} τ * b c 0 0 d - Numerics.kap c d * m)]
  have s := sum_le_sum fun d (_ : d ∈ univ) => sum_le_sum fun c (_ : c ∈ univ) => each c d
  --> s : ∑ i, ∑ i_1, (-(nm {1, 2} τ ^ 2 * (b (↑i_1) 0 0 ↑i ^ 2 / Numerics.kap ↑i_1 ↑i)) - Numerics.kap ↑i_1 ↑i * (NN ((h.P i_1 0) ((h.P i 3) u))) ((h.P i_1 0) ((h.P i 3) u))) ≤ ∑ i, ∑ i_1, 2 * ip univ (fn ((h.P i_1 0) ((h.P i 3) u))) (τ * (cw 0 3 * G - cst J * P))
  simp only [sum_range] at le
  --> le : Numerics.core + ∑ i, ∑ i_1, b (↑i_1) 0 0 ↑i ^ 2 / Numerics.kap ↑i_1 ↑i < 2 * J - (v + r)
  simp only [← e3, sum_sub_distrib, sum_neg_distrib, ← mul_sum] at s
  --> s : -(nm {1, 2} τ ^ 2 * ∑ i, ∑ i_1, b (↑i_1) 0 0 ↑i ^ 2 / Numerics.kap ↑i_1 ↑i) - ∑ x, ∑ x_1, Numerics.kap ↑x_1 ↑x * (NN ((h.P x_1 0) ((h.P x 3) u))) ((h.P x_1 0) ((h.P x 3) u)) ≤ 2 * ip univ (fn u) (τ * (cw 0 3 * G - cst J * P))
  simp only [Numerics.wt, sub_mul, sum_sub_distrib, Fin.val_eq_zero_iff, ite_and, ite_mul, zero_mul, sum_ite_eq', mem_univ, if_true, nn]
  --> ⊢ Numerics.core * nm {1, 2} τ ^ 2 - ∑ x, ∑ x_1, Numerics.kap ↑x_1 ↑x * (NN ((h.P x_1 0) ((h.P x 3) u))) ((h.P x_1 0) ((h.P x 3) u)) ≤ ((WW 0 3) u) u
  linarith [mul_le_mul_of_nonneg_left le.le (sq_nonneg (nm {1, 2} τ)), mul_le_mul_of_nonneg_left t.ub (sq_nonneg (nm {1, 2} τ))]

lemma Lap.ip0 (f : Lap {0} F K) (g : Sm {0} G) : Q.ip {0} G K = Tf {0} 0 G F := by
  rw [f.ip g, Fintype.sum_eq_single 0]
  --> ⊢ ∀ (x : Fin 4), x ≠ 0 → Tf {0} x G F = 0
  intro i hi; /-> i : Fin 4;  hi : i ≠ 0  ⊢ Tf {0} i G F = 0 -/ simp [Tf, (g.g.2 i (by simpa)).D0 g.df]

def mko (L0 L1 : ℕ) (c0 c1 c2 : ℝ) : Fin 2 → Fn := ![cst c0 * lst L0 0 0 0, cst c1 * lst L1 0 0 0 + cst c2 * lst L0 0 0 0]
lemma put_lst (L : ℕ) (i) : put i (lst L 0 0 0) = lst L i i i := by
  have (x : Om) : yv (sl 0 0 0 0) (fun _ => x i) = yv (sl i i i i) x := by funext a; /-> a : ℕ  ⊢ yv (sl 0 0 0 0) (fun x_1 => x i) a = yv (sl i i i i) x a -/ cases a <;> simp [yv, sl]
  --> this : ∀ (x : Om), (yv (sl 0 0 0 0) fun x_1 => x i) = yv (sl i i i i) x
  funext x; /-> x : Om  ⊢ put i (lst L 0 0 0) x = lst L i i i x -/ simp only [put, lst_def, Finset.sum_apply, Pi.smul_apply, gs, this]
lemma put0 {L0 L1 c0 c1 c2} (i) : put i (mko L0 L1 c0 c1 c2 0) = cst c0 * lst L0 i i i := by rw [← put_lst L0 i]; /-> ⊢ put i (mko L0 L1 c0 c1 c2 0) = cst c0 * put i (lst L0 0 0 0) -/ rfl
lemma put1 {L0 L1 c0 c1 c2} (i) : put i (mko L0 L1 c0 c1 c2 1) = cst c1 * lst L1 i i i + cst c2 * lst L0 i i i := by
  rw [← put_lst L0 i, ← put_lst L1 i]; /-> ⊢ put i (mko L0 L1 c0 c1 c2 1) = cst c1 * put i (lst L1 0 0 0) + cst c2 * put i (lst L0 0 0 0) -/ rfl

def Centred : Prop := 12 ≤ Numerics.size 1 ∧ ∀ i < 12, 0 < Numerics.par1 i 0 ∧ 0 < Numerics.par1 i 1 ∧ Numerics.par1 i 2 = 0
lemma Centred.eq (H : Centred) : lst 193 0 0 0 = Us 0 := by
  funext x
  --> x : Om  ⊢ lst 193 0 0 0 x = Us 0 x
  rw [lst_def, Finset.sum_apply, Us, Numerics.screen, show Numerics.length 193 = 12 from rfl]
  --> ⊢ ∑ c ∈ range 12, (Numerics.coef 193 c • gs (193 % 4) (Numerics.mat 193 c) (sl 0 0 0 0)) x = ∑ i ∈ range 12, |Numerics.par1 i 0| * Real.exp (-(|Numerics.par1 i 1| * ‖x 0 - pn 0‖ ^ 2))
  refine sum_congr rfl fun t ht => ?_
  --> t : ℕ;  ht : t ∈ range 12
  --> ⊢ (Numerics.coef 193 t • gs (193 % 4) (Numerics.mat 193 t) (sl 0 0 0 0)) x = |Numerics.par1 t 0| * Real.exp (-(|Numerics.par1 t 1| * ‖x 0 - pn 0‖ ^ 2))
  obtain ⟨a, b, c⟩ := H.2 t (mem_range.1 ht)
  --> a : 0 < Numerics.par1 t 0;  b : 0 < Numerics.par1 t 1;  c : Numerics.par1 t 2 = 0
  have e : Numerics.entry 193 t = t := by have := H.1; have := mem_range.1 ht; simp [Numerics.entry]; /-> this✝ : 12 ≤ Numerics.size 1;  this : t < 12  ⊢ t ≤ Numerics.size 1 -/ omega
  rw [abs_of_pos a, abs_of_pos b, Pi.smul_apply, show 193 % 4 = 1 from rfl, gs_one (sy_mat _ _), g1, ← real_inner_self_eq_norm_sq]
  --> ⊢ Numerics.coef 193 t • Real.exp (-(Numerics.mat 193 t 0 0 + 2 * Numerics.mat 193 t 1 0 * ⟪x (sl 0 0 0 0 0), ez⟫ + Numerics.mat 193 t 1 1 * ⟪x (sl 0 0 0 0 0), x (sl 0 0 0 0 0)⟫)) = Numerics.par1 t 0 * Real.exp (-(Numerics.par1 t 1 * ⟪x 0 - pn 0, x 0 - pn 0⟫))
  simp only [pn, inner_sub_left, inner_sub_right, real_inner_smul_left, real_inner_smul_right, real_inner_comm (x _) ez, ez_ez]
  --> ⊢ … = Numerics.par1 t 0 * Real.exp (-(Numerics.par1 t 1 * (⟪x 0, x 0⟫ - zn 0 * ⟪x 0, ez⟫ - (zn 0 * ⟪x 0, ez⟫ - zn 0 * (zn 0 * 1)))))
  simp only [Numerics.coef, Numerics.mat, show Numerics.mode 193 = 0 from rfl, if_true, e, smul_eq_mul]
  --> ⊢ Numerics.par (193 % 4) t 0 * Real.exp (-(Numerics.base (193 % 4) t 0 0 + 2 * Numerics.base (193 % 4) t 1 0 * ⟪x (sl 0 0 0 0 0), ez⟫ + Numerics.base (193 % 4) t 1 1 * …)) = …
  refine congrArg₂ (· * Real.exp ·) (by simp [Numerics.par]) ?_
  --> ⊢ -(Numerics.base (193 % 4) t 0 0 + 2 * Numerics.base (193 % 4) t 1 0 * ⟪x (sl 0 0 0 0 0), ez⟫ + Numerics.base (193 % 4) t 1 1 * ⟪x (sl 0 0 0 0 0), x (sl 0 0 0 0 0)⟫) = -(Numerics.par1 t 1 * (⟪x 0, x 0⟫ - zn 0 * ⟪x 0, ez⟫ - (zn 0 * ⟪x 0, ez⟫ - zn 0 * (zn 0 * 1))))
  simp [Numerics.base, Numerics.lower, Numerics.raw1, Numerics.raw, Numerics.par, c, zn, sl]; /-> ⊢ -(Numerics.par1 t 1 * ‖x 0‖ ^ 2) + (-(2 * (Numerics.par1 t 1 * 0.545) * ⟪x 0, ez⟫) + -(Numerics.par1 t 1 * 0.545 * 0.545)) = -(Numerics.par1 t 1 * (‖x 0‖ ^ 2 + 0.545 * ⟪x 0, ez⟫ - (-(0.545 * ⟪x 0, ez⟫) - 0.545 * 0.545))) -/ ring

lemma second_moment {a : ℝ} (h : 0 < a) (c b : ℝ) (w : Space) : Integrable (fun z => ‖z - w‖ ^ 2 * g1 c b a z) ∧
    ∫ z, ‖z - w‖ ^ 2 * g1 c b a z = Numerics.volume3 a * Real.exp (b / a * b - c) * (⟪w, w⟫ + 2 * (b / a) * ⟪w, ez⟫ + (b / a) ^ 2 + 1.5 / a) := by
  set φ : ℝ → ℝ := fun t => pp * ((a + t) * √(a + t))⁻¹ *
    Real.exp ((b * b + (⟪w, w⟫ * t - 2 * b * ⟪w, ez⟫) * t) / (a + t) - (c + ⟪w, w⟫ * t))
  have k (t : ℝ) (ht : 0 < a + t) : ∫ z, Real.exp (-t * ‖z - w‖ ^ 2) * g1 c b a z = φ t := by
    refine Eq.trans ?_ ((gauss_int ht (c + ⟪w, w⟫ * t) (b • ez - t • w)).trans ?_)
    --> ⊢ … = ∫ (z : Space), Real.exp (-(c + ⟪w, w⟫ * t + 2 * ⟪z, b • ez - t • w⟫ + (a + t) * ⟪z, z⟫))
    · congr 1; funext z
      --> z : Space
      --> ⊢ Real.exp (-t * ‖z - w‖ ^ 2) * g1 c b a z = Real.exp (-(c + ⟪w, w⟫ * t + 2 * ⟪z, b • ez - t • w⟫ + (a + t) * ⟪z, z⟫))
      rw [g1, ← Real.exp_add, ← real_inner_self_eq_norm_sq]
      --> ⊢ Real.exp (-t * ⟪z - w, z - w⟫ + -(c + 2 * b * ⟪z, ez⟫ + a * ⟪z, z⟫)) = …
      simp only [inner_sub_left, inner_sub_right, real_inner_smul_right, real_inner_comm z w]; congr 1; /-> ⊢ -t * (⟪z, z⟫ - ⟪z, w⟫ - (⟪z, w⟫ - ⟪w, w⟫)) + -(c + 2 * b * ⟪z, ez⟫ + a * ⟪z, z⟫) = -(c + ⟪w, w⟫ * t + 2 * (b * ⟪z, ez⟫ - t * ⟪z, w⟫) + (a + t) * ⟪z, z⟫) -/ ring
    --> ⊢ pp * gc (a + t) * Real.exp (⟪b • ez - t • w, b • ez - t • w⟫ / (a + t) - (c + ⟪w, w⟫ * t)) = φ t
    · simp only [φ, gc, inner_sub_left, inner_sub_right, real_inner_smul_left, real_inner_smul_right, real_inner_comm w ez, ez_ez]
      --> ⊢ pp * ((a + t) * √(a + t))⁻¹ * Real.exp ((b * (b * 1) - b * (t * ⟪w, ez⟫) - (t * (b * ⟪w, ez⟫) - t * (t * ⟪w, w⟫))) / (a + t) - (c + ⟪w, w⟫ * t)) = pp * ((a + t) * √(a + t))⁻¹ * Real.exp ((b * b + (⟪w, w⟫ * t - 2 * b * ⟪w, ez⟫) * t) / (a + t) - (c + ⟪w, w⟫ * t))
      congr 2; /-> ⊢ … - (c + ⟪w, w⟫ * t) = … - (c + ⟪w, w⟫ * t) -/ ring
  have ik (t : ℝ) (ht : 0 < a + t) : Integrable fun z => Real.exp (-t * ‖z - w‖ ^ 2) * g1 c b a z :=
    .of_integral_ne_zero (by rw [k t ht]; simp only [φ, pp]; /-> t : ℝ;  ht : 0 < a + t  ⊢ Real.pi * √Real.pi * ((a + t) * √(a + t))⁻¹ * Real.exp ((b * b + (⟪w, w⟫ * t - 2 * b * ⟪w, ez⟫) * t) / (a + t) - (c + ⟪w, w⟫ * t)) ≠ 0 -/ positivity)
  have gp (z) : 0 < g1 c b a z := Real.exp_pos _
  have i : Integrable fun z => ‖z - w‖ ^ 2 * g1 c b a z := ((ik (-(a / 2)) (by linarith)).const_mul (2 / a)).mono'
    (Continuous.aestronglyMeasurable (by unfold g1; fun_prop)) (.of_forall fun z => by
      --> z : Space  ⊢ ‖‖z - w‖ ^ 2 * g1 c b a z‖ ≤ 2 / a * (Real.exp (- -(a / 2) * ‖z - w‖ ^ 2) * g1 c b a z)
      have := gp z
      --> this : 0 < g1 c b a z
      rw [Real.norm_of_nonneg (by positivity), ← mul_assoc, neg_neg]; gcongr
      --> ⊢ ‖z - w‖ ^ 2 ≤ 2 / a * Real.exp (a / 2 * ‖z - w‖ ^ 2)
      rw [div_mul_eq_mul_div, le_div_iff₀ h]; /-> ⊢ ‖z - w‖ ^ 2 * a ≤ 2 * Real.exp (a / 2 * ‖z - w‖ ^ 2) -/ linarith [Real.add_one_le_exp (a / 2 * ‖z - w‖ ^ 2)])
  refine ⟨i, ?_⟩
  --> ⊢ ∫ (z : Space), ‖z - w‖ ^ 2 * g1 c b a z = Numerics.volume3 a * Real.exp (b / a * b - c) * (⟪w, w⟫ + 2 * (b / a) * ⟪w, ez⟫ + (b / a) ^ 2 + 1.5 / a)
  have a0 : 0 < a + 0 := by linarith
  have mn : IsLocalMin (fun t => φ t + t * ∫ z, ‖z - w‖ ^ 2 * g1 c b a z) 0 := by
    filter_upwards [eventually_gt_nhds (neg_neg_of_pos h)] with t ht
    --> t : ℝ;  ht : -a < t
    --> ⊢ φ 0 + 0 * ∫ (z : Space), ‖z - w‖ ^ 2 * g1 c b a z ≤ φ t + t * ∫ (z : Space), ‖z - w‖ ^ 2 * g1 c b a z
    have ht : 0 < a + t := by linarith
    rw [zero_mul, add_zero, ← k t ht, ← k 0 a0, ← integral_const_mul, ← integral_add (ik t ht) (i.const_mul t)]
    --> ⊢ ∫ (z : Space), Real.exp (-0 * ‖z - w‖ ^ 2) * g1 c b a z ≤ ∫ (a_1 : Space), Real.exp (-t * ‖a_1 - w‖ ^ 2) * g1 c b a a_1 + t * (‖a_1 - w‖ ^ 2 * g1 c b a a_1)
    refine integral_mono (ik 0 a0) ((ik t ht).add (i.const_mul t)) fun z => ?_
    --> z : Space  ⊢ … ≤ Real.exp (-t * ‖z - w‖ ^ 2) * g1 c b a z + t * (‖z - w‖ ^ 2 * g1 c b a z)
    simp only [neg_zero, zero_mul, Real.exp_zero]
    --> ⊢ 1 * g1 c b a z ≤ Real.exp (-t * ‖z - w‖ ^ 2) * g1 c b a z + t * (‖z - w‖ ^ 2 * g1 c b a z)
    linarith [mul_le_mul_of_nonneg_right (Real.add_one_le_exp (-t * ‖z - w‖ ^ 2)) (gp z).le]
  have d0 := hasDerivAt_id' (0 : ℝ)
  --> d0 : HasDerivAt (fun x => x) 1 0
  have d1 := d0.const_add a
  --> d1 : HasDerivAt (fun x => a + x) 1 0
  have := mn.hasDerivAt_eq_zero (((((d1.fun_mul (d1.sqrt a0.ne')).fun_inv (by positivity)).const_mul pp).fun_mul
    ((((((d0.const_mul ⟪w, w⟫).sub_const (2 * b * ⟪w, ez⟫)).fun_mul d0).const_add (b * b)).fun_div d1 a0.ne').fun_sub
      ((d0.const_mul ⟪w, w⟫).const_add c)).exp).fun_add (d0.mul_const _))
  simp only [add_zero, mul_zero, one_mul, mul_one, ← div_mul_eq_mul_div b a b] at this
  --> this : pp * (-(√a + a * (1 / (2 * √a))) / (a * √a) ^ 2) * Real.exp (b / a * b - c) + pp * (a * √a)⁻¹ * (Real.exp (b / a * b - c) * (((0 + (0 - 2 * b * ⟪w, ez⟫)) * a - b * b) / a ^ 2 - ⟪w, w⟫)) + ∫ (z : Space), ‖z - w‖ ^ 2 * g1 c b a z = 0
  rw [eq_neg_of_add_eq_zero_right this, Numerics.volume3, pp]
  --> ⊢ -(Real.pi * √Real.pi * (-(√a + a * (1 / (2 * √a))) / (a * √a) ^ 2) * Real.exp (b / a * b - c) + Real.pi * √Real.pi * (a * √a)⁻¹ * (Real.exp (b / a * b - c) * (((0 + (0 - 2 * b * ⟪w, ez⟫)) * a - b * b) / a ^ 2 - ⟪w, w⟫))) = Real.pi * √Real.pi / (a * √a) * Real.exp (b / a * b - c) * …
  generalize Real.exp _ = E
  --> E : ℝ  ⊢ -(… * E + Real.pi * √Real.pi * (a * √a)⁻¹ * (E * …)) = Real.pi * √Real.pi / (a * √a) * E * …
  obtain ⟨s, s0, rfl⟩ : ∃ s, 0 < s ∧ a = s ^ 2 := ⟨√a, by positivity, (Real.sq_sqrt h.le).symm⟩
  --> ⊢ -(Real.pi * √Real.pi * (-(√(s ^ 2) + s ^ 2 * (1 / (2 * √(s ^ 2)))) / (s ^ 2 * √(s ^ 2)) ^ 2) * E + Real.pi * √Real.pi * (s ^ 2 * √(s ^ 2))⁻¹ * (E * (((0 + (0 - 2 * b * ⟪w, ez⟫)) * s ^ 2 - b * b) / (s ^ 2) ^ 2 - ⟪w, w⟫))) = Real.pi * √Real.pi / (s ^ 2 * √(s ^ 2)) * E * (⟪w, w⟫ + 2 * (b / s ^ 2) * ⟪w, ez⟫ + (b / s ^ 2) ^ 2 + 1.5 / s ^ 2)
  rw [Real.sqrt_sq s0.le]; field_simp; /-> ⊢ -(E * (-(s ^ 2 * (2 + 1)) + 2 * (s ^ 2 * (0 + (0 - 2 * b * ⟪w, ez⟫)) - b ^ 2 - s ^ 4 * ⟪w, w⟫))) = 2 * E * (s ^ 2 * (s ^ 2 * ⟪w, w⟫ + 2 * b * ⟪w, ez⟫) + b ^ 2 + s ^ 2 * 1.5) -/ ring

lemma mk_moment {L0 L1 : ℕ} {c0 c1 c2 : ℝ} {e : Slots} (H : S = supp 1 e) (f : IsL 1 e S (lst L0 0 0 0) L0 0)
    (ok : c0 * c0 * Numerics.moment L0 0 < 1.00001 ∧ |c0 * c0 * Numerics.moment L0 1| < 0.0005 ∧ c0 * c0 * Numerics.moment L0 2 < 0.01534 ∧
      (∀ i < 12, 0.001 < Numerics.par1 i 1) ∧ Numerics.screen 60 < 0.01 ∧ ∀ i < 120000,
        Numerics.screen ((i : ℕ) / 2000) ^ 2 * (1.00001 * (((i : ℕ) + 1) / 2000) ^ 2 + 0.001 * (((i : ℕ) + 1) / 2000) + 0.01534) < 1) :
    Moment (mko L0 L1 c0 c1 c2 0) := by
  subst H
  --> f : IsL 1 e (supp 1 e) (lst L0 0 0 0) L0 0
  intro w
  --> w : Space
  --> ⊢ Integrable (fun z => ‖z - w‖ ^ 2 * (mko L0 L1 c0 c1 c2 0 fun x => z) ^ 2) volume ∧ Numerics.screen ‖w - pn 0‖ ^ 2 * ∫ (z : Space), ‖z - w‖ ^ 2 * (mko L0 L1 c0 c1 c2 0 fun x => z) ^ 2 ≤ 1
  obtain ⟨m0, m1, m2, ex, far, grid⟩ := ok
  --> m0 : c0 * c0 * Numerics.moment L0 0 < 1.00001;  m1 : |c0 * c0 * Numerics.moment L0 1| < 5e-4
  --> m2 : c0 * c0 * Numerics.moment L0 2 < 1534e-5;  ex : ∀ i < 12, 1e-3 < Numerics.par1 i 1
  --> far : Numerics.screen 60 < 1e-2
  --> grid : ∀ i < 120000, Numerics.screen (↑i / 2000) ^ 2 * (1.00001 * ((↑i + 1) / 2000) ^ 2 + 1e-3 * ((↑i + 1) / 2000) + 1534e-5) < 1
  have g := Fam.mul f f
  --> g : Fam 1 e (supp 1 e ∪ supp 1 e) (lst L0 0 0 0 * lst L0 0 0 0) (Numerics.length L0 * Numerics.length L0) (fun t => Numerics.coef L0 (t / Numerics.length L0) * Numerics.coef L0 (t % Numerics.length L0)) fun t a b => Numerics.placed L0 0 (t / Numerics.length L0) a b + Numerics.placed L0 0 (t % Numerics.length L0) a b
  rw [union_self] at g
  --> g : Fam 1 e (supp 1 e) (lst L0 0 0 0 * lst L0 0 0 0) … … …
  have sm (t) := second_moment (pivot_pos (g.sy t) (fun _ _ _ _ _ => by omega) (g.good t))
  have eq (z : Space) := congrArg (c0 * c0 * ‖z - w‖ ^ 2 * ·) (congrFun g.eq fun _ => z)
  --> eq : ∀ (z : Space), (c0 * c0 * ‖z - w‖ ^ 2 * (lst L0 0 0 0 * lst L0 0 0 0) fun x => z) = c0 * c0 * ‖z - w‖ ^ 2 * (∑ t ∈ range (Numerics.length L0 * Numerics.length L0), (Numerics.coef L0 (t / Numerics.length L0) * Numerics.coef L0 (t % Numerics.length L0)) • gs 1 (fun a b => Numerics.placed L0 0 (t / Numerics.length L0) a b + Numerics.placed L0 0 (t % Numerics.length L0) a b) e) fun x => z
  simp only [Finset.sum_apply, Pi.smul_apply, gs_one (g.sy _), smul_eq_mul, mul_assoc (c0 * c0), mul_sum _ _ (‖_‖ ^ 2), mul_left_comm (‖_ - w‖ ^ 2) (_ * _)] at eq
  have e2 (z : Space) : ‖z - w‖ ^ 2 * (mko L0 L1 c0 c1 c2 0 fun _ => z) ^ 2 = c0 * c0 * (‖z - w‖ ^ 2 * (lst L0 0 0 0 * lst L0 0 0 0) fun _ => z) := by
    simp [mko, cst]; /-> ⊢ ‖z - w‖ ^ 2 * (c0 * lst L0 0 0 0 fun x => z) ^ 2 = c0 * c0 * (‖z - w‖ ^ 2 * ((lst L0 0 0 0 fun x => z) * lst L0 0 0 0 fun x => z)) -/ ring
  --> e2 : ∀ (z : Space), ‖z - w‖ ^ 2 * (mko L0 L1 c0 c1 c2 0 fun x => z) ^ 2 = c0 * c0 * (‖z - w‖ ^ 2 * (lst L0 0 0 0 * lst L0 0 0 0) fun x => z)
  simp only [e2, eq]
  refine ⟨(integrable_finset_sum _ fun t _ => (sm t _ _ w).1.const_mul _).const_mul _, ?_⟩
  rw [integral_const_mul, integral_finset_sum _ fun t _ => (sm t _ _ w).1.const_mul _]
  have zz : |⟪w - pn 0, ez⟫| ≤ ‖w - pn 0‖ := by
    simpa [show ‖ez‖ = 1 by rw [norm_eq_sqrt_real_inner, ez_ez, Real.sqrt_one]] using abs_real_inner_le_norm (w - pn 0) ez
  have r0 := norm_nonneg (w - pn 0)
  --> r0 : 0 ≤ ‖w - pn 0‖  ⊢ (long)
  refine le_trans (mul_le_mul_of_nonneg_left (c := 1.00001 * ‖w - pn 0‖ ^ 2 + 0.001 * ‖w - pn 0‖ + 0.01534) (le_of_eq_of_le
    (b := c0 * c0 * (‖w - pn 0‖ ^ 2 * Numerics.moment L0 0 - 2 * ⟪w - pn 0, ez⟫ * Numerics.moment L0 1 + Numerics.moment L0 2)) (congrArg _ ?_) ?_) (sq_nonneg _)) ?_
  · simp only [Numerics.moment, mul_sum, ← sum_sub_distrib, ← sum_add_distrib]
    refine sum_congr rfl fun t _ => ?_
    --> t : ℕ;  x✝ : t ∈ range (Numerics.length L0 * Numerics.length L0)  ⊢ (long)
    rw [integral_const_mul, (sm t _ _ w).2, ← real_inner_self_eq_norm_sq]
    simp only [pn, zn, inner_sub_left, inner_sub_right, real_inner_smul_left, real_inner_smul_right, real_inner_comm w ez, ez_ez, if_true,
      one_ne_zero, OfNat.ofNat_ne_zero, OfNat.ofNat_ne_one, if_false, zero_add]
    generalize Real.exp _ = E
    --> E : ℝ  ⊢ (long)
    generalize Numerics.volume3 _ = V
    --> V : ℝ  ⊢ (long)
    ring
  --> ⊢ c0 * c0 * (‖w - pn 0‖ ^ 2 * Numerics.moment L0 0 - 2 * ⟪w - pn 0, ez⟫ * Numerics.moment L0 1 + Numerics.moment L0 2) ≤ 1.00001 * ‖w - pn 0‖ ^ 2 + 1e-3 * ‖w - pn 0‖ + 1534e-5
  · have := mul_le_mul m1.le zz (abs_nonneg _) (by norm_num)
    --> this : |c0 * c0 * Numerics.moment L0 1| * |⟪w - pn 0, ez⟫| ≤ 5e-4 * ‖w - pn 0‖
    rw [← abs_mul] at this
    --> this : |c0 * c0 * Numerics.moment L0 1 * ⟪w - pn 0, ez⟫| ≤ 5e-4 * ‖w - pn 0‖
    linarith [(abs_le.1 this).1, mul_le_mul_of_nonneg_left m0.le (sq_nonneg ‖w - pn 0‖)]
  --> ⊢ Numerics.screen ‖w - pn 0‖ ^ 2 * (1.00001 * ‖w - pn 0‖ ^ 2 + 1e-3 * ‖w - pn 0‖ + 1534e-5) ≤ 1
  clear zz eq e2 sm g
  generalize ‖w - pn 0‖ = r at *
  --> r : ℝ;  r0 : 0 ≤ r  ⊢ Numerics.screen r ^ 2 * (1.00001 * r ^ 2 + 1e-3 * r + 1534e-5) ≤ 1
  have s0 := screen_nonneg r
  --> s0 : 0 ≤ Numerics.screen r
  rcases lt_or_ge r 60 with l | l
  --> l : r < 60
  · obtain ⟨i, hi, a, b⟩ := grid_cell r0 (n := 120000) (by push_cast; /-> ⊢ r * 2000 < 120000 -/ linarith)
    --> i : ℕ;  hi : i < 120000;  a : ↑i / 2000 ≤ r;  b : r ≤ (↑i + 1) / 2000
    have := screen_anti (by positivity) a
    --> this : Numerics.screen r ≤ Numerics.screen (↑i / 2000)
    exact le_trans (by gcongr) (grid i hi).le
  --> l : 60 ≤ r
  have k : Numerics.screen r * (r / 60) ≤ Numerics.screen 60 := by
    unfold Numerics.screen; rw [sum_mul]
    --> ⊢ ∑ i ∈ range 12, |Numerics.par1 i 0| * Real.exp (-(|Numerics.par1 i 1| * r ^ 2)) * (r / 60) ≤ ∑ i ∈ range 12, |Numerics.par1 i 0| * Real.exp (-(|Numerics.par1 i 1| * 60 ^ 2))
    refine sum_le_sum fun i hi => ?_
    --> i : ℕ;  hi : i ∈ range 12
    --> ⊢ |Numerics.par1 i 0| * Real.exp (-(|Numerics.par1 i 1| * r ^ 2)) * (r / 60) ≤ |Numerics.par1 i 0| * Real.exp (-(|Numerics.par1 i 1| * 60 ^ 2))
    have a := (ex i (mem_range.1 hi)).trans_le (le_abs_self _)
    --> a : 1e-3 < |Numerics.par1 i 1|
    generalize |Numerics.par1 i 1| = A at a
    --> A : ℝ;  a : 1e-3 < A
    --> ⊢ |Numerics.par1 i 0| * Real.exp (-(A * r ^ 2)) * (r / 60) ≤ |Numerics.par1 i 0| * Real.exp (-(A * 60 ^ 2))
    rw [mul_assoc]; gcongr
    --> ⊢ Real.exp (-(A * r ^ 2)) * (r / 60) ≤ Real.exp (-(A * 60 ^ 2))
    rw [← le_div_iff₀' (Real.exp_pos _), ← Real.exp_sub]
    --> ⊢ r / 60 ≤ Real.exp (-(A * 60 ^ 2) - -(A * r ^ 2))
    refine le_trans ?_ (Real.add_one_le_exp _)
    --> ⊢ r / 60 ≤ -(A * 60 ^ 2) - -(A * r ^ 2) + 1
    nlinarith [mul_le_mul_of_nonneg_right a.le (show 0 ≤ r ^ 2 - 60 ^ 2 by nlinarith)]
  have k : (Numerics.screen r * (r / 60)) ^ 2 ≤ 0.01 ^ 2 := pow_le_pow_left₀ (by positivity) (k.trans far.le) 2
  linarith [mul_le_mul_of_nonneg_left (show 1.00001 * r ^ 2 + 0.001 * r + 0.01534 ≤ 2 * r ^ 2 by nlinarith) (sq_nonneg (Numerics.screen r))]

lemma mk_orb {L0 L1 : ℕ} {a b c c0 c1 c2 r0 r1 v0 e0 v1 e1 v2 e2 u0 u1 : ℝ} {A B : Fn} (H : S = {0}) (ce : Centred)
    (sa : Sc S 0 (lst L0 0 0 0 * lst L0 0 0 0) a 0) (sb : Sc S 0 (lst L0 0 0 0 * lst L1 0 0 0) b 0) (sc : Sc S 0 (lst L1 0 0 0 * lst L1 0 0 0) c 0)
    (h0 : c0 = 1 / √a) (h1 : c1 = 1 / √(c - b * b / a)) (h2 : c2 = -(b / a) * c1)
    (eA : put 0 (mko L0 L1 c0 c1 c2 0) = A) (eB : put 0 (mko L0 L1 c0 c1 c2 1) = B) (lA : Lap S A K) (lB : Lap S B K')
    (rA : Ap ∅ S 1 (K - (14 * cn 0 0 + 8 * cn 1 0 + cst (-103.33408)) * A) 0 r0)
    (rB : Ap ∅ S 1 (K' - (14 * cn 0 0 + 8 * cn 1 0 + cst (-41.35589)) * B) 0 r1)
    (tA : Sc S 0 (A * K) v0 e0) (tB : Sc S 0 (B * K') v1 e1) (tC : Sc S 0 (A * K') v2 e2)
    (uA : Ap ∅ S 0 (lst 193 0 0 0 * A - cst 6.18 * A) 0 u0) (uB : Ap ∅ S 0 (lst 193 0 0 0 * B - cst 0.667 * B) 0 u1) (uk : u0 < 1.3 ∧ u1 < 0.06)
    (ok : 0 < a ∧ 0 < c - b * b / a ∧ r0 < 0.003 ∧ r1 < 0.003 ∧ v0 + e0 < 98.05 ∧ v1 + e1 < 32.05 ∧ |v2| + e2 < 0.05) :
    Orb (mko L0 L1 c0 c1 c2) := by
  subst H
  --> sa : Sc {0} 0 (lst L0 0 0 0 * lst L0 0 0 0) a 0;  sb : Sc {0} 0 (lst L0 0 0 0 * lst L1 0 0 0) b 0
  --> sc : Sc {0} 0 (lst L1 0 0 0 * lst L1 0 0 0) c 0;  lA : Lap {0} A K;  lB : Lap {0} B K'
  --> rA : Ap ∅ {0} 1 (K - (14 * cn 0 0 + 8 * cn 1 0 + cst (-103.33408)) * A) 0 r0
  --> rB : Ap ∅ {0} 1 (K' - (14 * cn 0 0 + 8 * cn 1 0 + cst (-41.35589)) * B) 0 r1
  --> tA : Sc {0} 0 (A * K) v0 e0;  tB : Sc {0} 0 (B * K') v1 e1;  tC : Sc {0} 0 (A * K') v2 e2
  --> uA : Ap ∅ {0} 0 (lst 193 0 0 0 * A - cst 6.18 * A) 0 u0
  --> uB : Ap ∅ {0} 0 (lst 193 0 0 0 * B - cst 0.667 * B) 0 u1
  obtain ⟨pa, pc, k0, k1, k2, k3, k4⟩ := ok
  --> pa : 0 < a;  pc : 0 < c - b * b / a;  k0 : r0 < 3e-3;  k1 : r1 < 3e-3;  k2 : v0 + e0 < 98.05
  --> k3 : v1 + e1 < 32.05;  k4 : |v2| + e2 < 5e-2
  have eA : mko L0 L1 c0 c1 c2 0 = A := (put0 0).symm.trans eA
  have eB : mko L0 L1 c0 c1 c2 1 = B := (put1 0).symm.trans eB
  have ex {F v} (s : Sc {0} 0 F v 0) : II {0} F 0 = v := sub_eq_zero.1 (abs_nonpos_iff.1 s.le)
  have qd (x y z : ℝ) := ex (((sa.cmulx x).addx (sb.cmulx y)).addx (sc.cmulx z))
  --> qd : ∀ (x y z : ℝ), II {0} (cst x * (lst L0 0 0 0 * lst L0 0 0 0) + cst y * (lst L0 0 0 0 * lst L1 0 0 0) + cst z * (lst L1 0 0 0 * lst L1 0 0 0)) 0 = x * a + y * b + z * c
  have q0 : c0 * c0 = a⁻¹ := by rw [h0, one_div, ← mul_inv, Real.mul_self_sqrt pa.le]
  have q1 : c1 * c1 * (c - b * b / a) = 1 := by rw [h1, one_div, ← mul_inv, Real.mul_self_sqrt pc.le, inv_mul_cancel₀ pc.ne']
  have o01 : ip {0} (mko L0 L1 c0 c1 c2 0) (mko L0 L1 c0 c1 c2 1) = 0 := by
    refine Eq.trans (congrArg (II {0} · 0) (funext fun x => ?_)) ((qd (c0 * c2) (c0 * c1) 0).trans (by rw [h2]; field_simp; /-> ⊢ c0 * b * c1 * (-1 + 1) + 0 * c = 0 -/ ring))
    --> x : Om
    --> ⊢ (mko L0 L1 c0 c1 c2 0 * mko L0 L1 c0 c1 c2 1) x = (cst (c0 * c2) * (lst L0 0 0 0 * lst L0 0 0 0) + cst (c0 * c1) * (lst L0 0 0 0 * lst L1 0 0 0) + cst 0 * (lst L1 0 0 0 * lst L1 0 0 0)) x
    simp [mko, cst]; /-> ⊢ c0 * lst L0 0 0 0 x * (c1 * lst L1 0 0 0 x + c2 * lst L0 0 0 0 x) = c0 * c2 * (lst L0 0 0 0 x * lst L0 0 0 0 x) + c0 * c1 * (lst L0 0 0 0 x * lst L1 0 0 0 x) -/ ring
  have res {A K e r} (l : Lap {0} A K) (ap : Ap ∅ {0} 1 (K - (14 * cn 0 0 + 8 * cn 1 0 + cst e) * A) 0 r) (k : r < 0.003) (f) (s : Sm {0} f) :
      |hf {0} 0 f A - e * ip {0} f A| ≤ 0.003 * nm {0} f := by
    have := (ip_le s.g1 ap.g.1).trans (mul_le_mul_of_nonneg_left (ap.nm.trans k.le) (nm_nonneg _ _))
    --> this : |ip {0} f (K - (14 * cn 0 0 + 8 * cn 1 0 + cst e) * A)| ≤ nm {0} f * 3e-3
    have vn := (l.s.g.vn (mem_singleton_self 0)).1
    --> vn : Dec {0} 1 (Vn 0 * A)
    rwa [show K - (14 * cn 0 0 + 8 * cn 1 0 + cst e) * A = K + Vn 0 * A - e • A by rw [← cst_mul, Vn]; /-> ⊢ K - (14 * cn 0 0 + 8 * cn 1 0 + cst e) * A = K + -(14 * cn 0 0 + 8 * cn 1 0) * A - cst e * A -/ ring,
      ip_sub s.g1 (l.k.1.up.add vn) (l.s.g1.smul e), ip_add s.g1 l.k.1.up vn, ip_smul, l.ip0 s, mul_comm (nm _ _)] at this
  subst eA eB
  --> eA : put 0 (mko L0 L1 c0 c1 c2 0) = mko L0 L1 c0 c1 c2 0;  lA : Lap {0} (mko L0 L1 c0 c1 c2 0) K
  --> rA : Ap ∅ {0} 1 (K - (14 * cn 0 0 + 8 * cn 1 0 + cst (-103.33408)) * mko L0 L1 c0 c1 c2 0) 0 r0
  --> tA : Sc {0} 0 (mko L0 L1 c0 c1 c2 0 * K) v0 e0;  tC : Sc {0} 0 (mko L0 L1 c0 c1 c2 0 * K') v2 e2
  --> uA : Ap ∅ {0} 0 (lst 193 0 0 0 * mko L0 L1 c0 c1 c2 0 - cst 6.18 * mko L0 L1 c0 c1 c2 0) 0 u0
  --> eB : put 0 (mko L0 L1 c0 c1 c2 1) = mko L0 L1 c0 c1 c2 1;  lB : Lap {0} (mko L0 L1 c0 c1 c2 1) K'
  --> rB : Ap ∅ {0} 1 (K' - (14 * cn 0 0 + 8 * cn 1 0 + cst (-41.35589)) * mko L0 L1 c0 c1 c2 1) 0 r1
  --> tB : Sc {0} 0 (mko L0 L1 c0 c1 c2 1 * K') v1 e1
  --> uB : Ap ∅ {0} 0 (lst 193 0 0 0 * mko L0 L1 c0 c1 c2 1 - cst 0.667 * mko L0 L1 c0 c1 c2 1) 0 u1
  rw [ce.eq] at uA uB
  --> uA : Ap ∅ {0} 0 (Us 0 * mko L0 L1 c0 c1 c2 0 - cst 6.18 * mko L0 L1 c0 c1 c2 0) 0 u0
  --> uB : Ap ∅ {0} 0 (Us 0 * mko L0 L1 c0 c1 c2 1 - cst 0.667 * mko L0 L1 c0 c1 c2 1) 0 u1
  refine ⟨Fin.forall_fin_two.2 ⟨lA.s, lB.s⟩, Fin.forall_fin_two.2 ⟨lA.inv, lB.inv⟩,
    Fin.forall_fin_two.2 ⟨Fin.forall_fin_two.2 ⟨?_, o01⟩, Fin.forall_fin_two.2 ⟨(ip_comm _ _ _).trans o01, ?_⟩⟩,
    Fin.forall_fin_two.2 ⟨res lA rA k0, res lB rB k1⟩, Fin.forall_fin_two.2 ⟨uA.nm.trans uk.1.le, uB.nm.trans uk.2.le⟩, lA.ip0 lA.s ▸ tA.ub.trans k2.le, lB.ip0 lB.s ▸ tB.ub.trans k3.le, ?_⟩
  --> ⊢ ip {0} (mko L0 L1 c0 c1 c2 0) (mko L0 L1 c0 c1 c2 0) = if 0 = 0 then 1 else 0
  · refine Eq.trans (congrArg (II {0} · 0) (funext fun x => ?_)) ((qd (c0 * c0) 0 0).trans (by simp [q0, pa.ne']))
    --> x : Om
    --> ⊢ (mko L0 L1 c0 c1 c2 0 * mko L0 L1 c0 c1 c2 0) x = (cst (c0 * c0) * (lst L0 0 0 0 * lst L0 0 0 0) + cst 0 * (lst L0 0 0 0 * lst L1 0 0 0) + cst 0 * (lst L1 0 0 0 * lst L1 0 0 0)) x
    simp [mko, cst]; /-> ⊢ c0 * lst L0 0 0 0 x * (c0 * lst L0 0 0 0 x) = c0 * c0 * (lst L0 0 0 0 x * lst L0 0 0 0 x) -/ ring
  --> ⊢ ip {0} (mko L0 L1 c0 c1 c2 1) (mko L0 L1 c0 c1 c2 1) = if 1 = 1 then 1 else 0
  · refine Eq.trans (congrArg (II {0} · 0) (funext fun x => ?_)) ((qd (c2 * c2) (2 * c1 * c2) (c1 * c1)).trans (by rw [if_pos rfl, ← q1, h2]; field_simp; /-> ⊢ c1 ^ 2 * (b ^ 2 * (1 + -2) + a * c) = c1 ^ 2 * (a * c - b ^ 2) -/ ring))
    --> x : Om
    --> ⊢ (mko L0 L1 c0 c1 c2 1 * mko L0 L1 c0 c1 c2 1) x = (cst (c2 * c2) * (lst L0 0 0 0 * lst L0 0 0 0) + cst (2 * c1 * c2) * (lst L0 0 0 0 * lst L1 0 0 0) + cst (c1 * c1) * (lst L1 0 0 0 * lst L1 0 0 0)) x
    simp [mko, cst]; /-> ⊢ (c1 * lst L1 0 0 0 x + c2 * lst L0 0 0 0 x) * (c1 * lst L1 0 0 0 x + c2 * lst L0 0 0 0 x) = c2 * c2 * (lst L0 0 0 0 x * lst L0 0 0 0 x) + 2 * c1 * c2 * (lst L0 0 0 0 x * lst L1 0 0 0 x) + c1 * c1 * (lst L1 0 0 0 x * lst L1 0 0 0 x) -/ ring
  --> ⊢ |Tf {0} 0 (mko L0 L1 c0 c1 c2 0) (mko L0 L1 c0 c1 c2 1)| ≤ 5e-2
  · rw [← lB.ip0 lA.s, ip]; /-> ⊢ |II {0} (mko L0 L1 c0 c1 c2 0 * K') 0| ≤ 5e-2 -/ linarith [tC.le, abs_sub_abs_le_abs_sub (II {0} (mko L0 L1 c0 c1 c2 0 * K') 0) v2]

end Q
end
open MeasureTheory
noncomputable section
namespace Q
open Function Finset Filter Topology

variable {S : ES} {F G K R Y Φ ρ F1 F2 F3 F4 F5 : Fn} {p : ℕ} {E U v r : ℝ} {o : Fin 2 → Fn} {b k : Prof}

def q1023 : Pe := ⟨![1, 0, 2, 3], ![1, 0, 2, 3], by decide, by decide⟩
def q2103 : Pe := ⟨![2, 1, 0, 3], ![2, 1, 0, 3], by decide, by decide⟩
def q0213 : Pe := ⟨![0, 2, 1, 3], ![0, 2, 1, 3], by decide, by decide⟩
def q1203 : Pe := ⟨![1, 2, 0, 3], ![2, 0, 1, 3], by decide, by decide⟩
def q2013 : Pe := ⟨![2, 0, 1, 3], ![1, 2, 0, 3], by decide, by decide⟩
def q3120 : Pe := ⟨![3, 1, 2, 0], ![3, 1, 2, 0], by decide, by decide⟩
def asym (F : Fn) : Fn := F + -pm q1023 F + -pm q2103 F + -pm q0213 F + pm q1203 F + pm q2013 F

lemma curry4 (F : Fn) : ∃ f : Space → Space → Space → Space → ℝ, F = fun x => f (x 0) (x 1) (x 2) (x 3) :=
  ⟨fun a b c d => F ![a, b, c, d], funext fun x => congrArg F (by funext i; /-> i : Fin 4  ⊢ x i = ![x 0, x 1, x 2, x 3] i -/ fin_cases i <;> rfl)⟩
lemma asym_curry (f : Space → Space → Space → Space → ℝ) : (asym fun x => f (x 0) (x 1) (x 2) (x 3)) = fun x =>
    f (x 0) (x 1) (x 2) (x 3) + -f (x 1) (x 0) (x 2) (x 3) + -f (x 2) (x 1) (x 0) (x 3) + -f (x 0) (x 2) (x 1) (x 3) +
      f (x 1) (x 2) (x 0) (x 3) + f (x 2) (x 0) (x 1) (x 3) := rfl
lemma asym_eq (a1 : Pm q1023 F F1) (a2 : Pm q2103 F F2) (a3 : Pm q0213 F F3) (a4 : Pm q1203 F F4) (a5 : Pm q2013 F F5) :
    asym F = F - F1 - F2 - F3 + F4 + F5 := by rw [← a1, ← a2, ← a3, ← a4, ← a5, asym]; /-> ⊢ F + -pm q1023 F + -pm q2103 F + -pm q0213 F + pm q1203 F + pm q2013 F = F - pm q1023 F - pm q2103 F - pm q0213 F + pm q1203 F + pm q2013 F -/ ring
lemma asym_anti (F : Fn) (i j : Fin 4) (a : i ≠ j) (b : i ≠ 3) (c : j ≠ 3) : pm (Equiv.swap i j) (asym F) = -asym F := by
  obtain ⟨f, rfl⟩ := curry4 F
  --> f : Space → Space → Space → Space → ℝ
  --> ⊢ pm (Equiv.swap i j) (asym fun x => f (x 0) (x 1) (x 2) (x 3)) = -asym fun x => f (x 0) (x 1) (x 2) (x 3)
  rw [asym_curry]; funext x
  --> x : Om
  --> ⊢ pm (Equiv.swap i j) (fun x => f (x 0) (x 1) (x 2) (x 3) + -f (x 1) (x 0) (x 2) (x 3) + -f (x 2) (x 1) (x 0) (x 3) + -f (x 0) (x 2) (x 1) (x 3) + f (x 1) (x 2) (x 0) (x 3) + f (x 2) (x 0) (x 1) (x 3)) x = (-fun x => f (x 0) (x 1) (x 2) (x 3) + -f (x 1) (x 0) (x 2) (x 3) + -f (x 2) (x 1) (x 0) (x 3) + -f (x 0) (x 2) (x 1) (x 3) + f (x 1) (x 2) (x 0) (x 3) + f (x 2) (x 0) (x 1) (x 3)) x
  fin_cases i <;> fin_cases j <;> simp at a b c <;> simp [pm, Equiv.swap_apply_def] <;> ring
lemma asym_gauge {Z1 Z2 Z3 : Fn} (a1 : Pm q1023 Z1 F1) (a2 : Pm q2103 Z2 F2) (a3 : Pm q0213 Z3 F3) :
    asym (R + (Z1 + F1) + (Z2 + F2) + (Z3 + F3)) = asym R := by
  rw [← a1, ← a2, ← a3]
  --> ⊢ asym (R + (Z1 + pm q1023 Z1) + (Z2 + pm q2103 Z2) + (Z3 + pm q0213 Z3)) = asym R
  obtain ⟨f, rfl⟩ := curry4 R
  --> f : Space → Space → Space → Space → ℝ
  --> ⊢ asym ((fun x => f (x 0) (x 1) (x 2) (x 3)) + (Z1 + pm q1023 Z1) + (Z2 + pm q2103 Z2) + (Z3 + pm q0213 Z3)) = asym fun x => f (x 0) (x 1) (x 2) (x 3)
  obtain ⟨f1, rfl⟩ := curry4 Z1
  --> f1 : Space → Space → Space → Space → ℝ;  a1 : Pm q1023 (fun x => f1 (x 0) (x 1) (x 2) (x 3)) F1
  --> ⊢ asym (… + ((fun x => f1 (x 0) (x 1) (x 2) (x 3)) + pm q1023 fun x => f1 (x 0) (x 1) (x 2) (x 3)) + (Z2 + pm q2103 Z2) + (Z3 + pm q0213 Z3)) = …
  obtain ⟨f2, rfl⟩ := curry4 Z2
  --> f2 : Space → Space → Space → Space → ℝ;  a2 : Pm q2103 (fun x => f2 (x 0) (x 1) (x 2) (x 3)) F2
  --> ⊢ asym (… + ((fun x => f2 (x 0) (x 1) (x 2) (x 3)) + pm q2103 fun x => f2 (x 0) (x 1) (x 2) (x 3)) + (Z3 + pm q0213 Z3)) = …
  obtain ⟨f3, rfl⟩ := curry4 Z3
  --> f3 : Space → Space → Space → Space → ℝ;  a3 : Pm q0213 (fun x => f3 (x 0) (x 1) (x 2) (x 3)) F3
  --> ⊢ asym (… + ((fun x => f3 (x 0) (x 1) (x 2) (x 3)) + pm q0213 fun x => f3 (x 0) (x 1) (x 2) (x 3))) = …
  refine (asym_curry fun a b c d => f a b c d + (f1 a b c d + f1 b a c d) + (f2 a b c d + f2 c b a d) + (f3 a b c d + f3 a c b d)).trans ?_
  rw [asym_curry]; funext x; /-> x : Om  ⊢ (long) -/ ring
lemma asym_ind {P : Fn → Fn → Prop} (add : ∀ {F G F' G'}, P F G → P F' G' → P (F + F') (G + G')) (neg : ∀ {F G}, P F G → P (-F) (-G))
    (h : ∀ σ, P (pm σ F) (pm σ G)) : P (asym F) (asym G) :=
  add (add (add (add (add (h 1) (neg (h _))) (neg (h _))) (neg (h _))) (h _)) (h _)
lemma Dec.pmu (h : Dec univ p F) (σ) : Dec univ p (Q.pm σ F) := by simpa using h.pm σ
lemma Dec.asym (h : Dec univ p F) : Dec univ p (asym F) := asym_ind (P := fun F _ => Dec univ p F) (G := F) Dec.add Dec.neg h.pmu
lemma Dec.good (h : Dec univ p F) : Good univ p F := ⟨h, fun _ h => (h (mem_univ _)).elim⟩

lemma Du.pm (a : Du o F b k) (σ : Pe) (α) (u : VV) (s : Sec o univ α (fn u)) :
    |ip univ (fn u) (pm σ F)| ≤ at4 b (α ∘ σ) * nm univ (fn u) + at4 k (α ∘ σ) * √(Tq α u) := by
  obtain ⟨w, rfl⟩ : ∃ w, PM σ w = u := ⟨PM σ.symm u, vext (funext fun x => by simp [fn_PM, Q.pm, comp_assoc])⟩
  --> ⊢ |ip univ (fn ((PM σ) w)) (Q.pm σ F)| ≤ at4 b (α ∘ ⇑σ) * nm univ (fn ((PM σ) w)) + at4 k (α ∘ ⇑σ) * √(Tq α ((PM σ) w))
  have t : Tq α (PM σ w) = Tq (α ∘ σ) w := by rw [Tq, ← Equiv.sum_comp σ]; simp only [TT_PM]; /-> ⊢ (∑ x, if α (σ x) = 2 then ((TT x) w) w else 0) = Tq (α ∘ ⇑σ) w -/ rfl
  rw [t, fn_PM, nm, ip_pmu w.s.g1 a.d, ip_pmu w.s.g1 w.s.g1]
  --> ⊢ |ip univ (fn w) F| ≤ at4 b (α ∘ ⇑σ) * √(ip univ (fn w) (fn w)) + at4 k (α ∘ ⇑σ) * √(Tq (α ∘ ⇑σ) w)
  refine a.le _ w fun i _ t => funext fun x => ?_
  --> i : Fin 4;  x✝ : i ∈ univ;  t : Fin 2;  x : Om
  --> ⊢ pr i (o t) (fn w) x = ((if ↑((α ∘ ⇑σ) i) = ↑t then 1 else 0) • fn w) x
  have := s (σ i) (mem_univ _) t
  --> this : pr (σ i) (o t) (fn ((PM σ) w)) = (if ↑(α (σ i)) = ↑t then 1 else 0) • fn ((PM σ) w)
  rw [fn_PM, ← pr_pm] at this
  --> this : Q.pm σ (pr i (o t) (fn w)) = (if ↑(α (σ i)) = ↑t then 1 else 0) • Q.pm σ (fn w)
  simpa only [Q.pm, Pi.smul_apply, comp_assoc, Equiv.symm_comp_self, comp_id, comp_apply] using congrFun this (x ∘ σ.symm)

def six (b : Prof) : Prof := fun x y z w => b x y z w + b y x z w + b z y x w + b x z y w + b y z x w + b z x y w

lemma Du.asym (a : Du o F b k) : Du o (asym F) (six b) (six k) := by
  refine ⟨a.d.asym, fun α u s => ?_⟩
  --> α : Al;  u : VV;  s : Sec o univ α (fn u)
  --> ⊢ |ip univ (fn u) (Q.asym F)| ≤ at4 (six b) α * nm univ (fn u) + at4 (six k) α * √(Tq α u)
  have add {F G x y} (f : Dec univ 1 F ∧ |ip univ (fn u) F| ≤ x) (g : Dec univ 1 G ∧ |ip univ (fn u) G| ≤ y) :
      Dec univ 1 (F + G) ∧ |ip univ (fn u) (F + G)| ≤ x + y :=
    ⟨f.1.add g.1, ip_add u.s.g1 f.1 g.1 ▸ (abs_add_le _ _).trans (add_le_add f.2 g.2)⟩
  have pos (σ) := And.intro (a.d.pmu σ) (a.pm σ α u s)
  --> pos : ∀ (σ : Pe), Dec univ 1 (Q.pm σ F) ∧ |ip univ (fn u) (Q.pm σ F)| ≤ at4 b (α ∘ ⇑σ) * nm univ (fn u) + at4 k (α ∘ ⇑σ) * √(Tq α u)
  have neg {F x} (f : Dec univ 1 F ∧ |ip univ (fn u) F| ≤ x) : Dec univ 1 (-F) ∧ |ip univ (fn u) (-F)| ≤ x := ⟨f.1.neg, by simpa [ip_neg] using f.2⟩
  refine (add (add (add (add (add ⟨a.d, a.le α u s⟩ (neg (pos q1023))) (neg (pos q2103))) (neg (pos q0213))) (pos q1203)) (pos q2013)).2.trans_eq ?_
  --> ⊢ at4 b α * nm univ (fn u) + at4 k α * √(Tq α u) + (at4 b (α ∘ ⇑q1023) * nm univ (fn u) + at4 k (α ∘ ⇑q1023) * √(Tq α u)) + (at4 b (α ∘ ⇑q2103) * nm univ (fn u) + at4 k (α ∘ ⇑q2103) * √(Tq α u)) + (at4 b (α ∘ ⇑q0213) * nm univ (fn u) + at4 k (α ∘ ⇑q0213) * √(Tq α u)) + (at4 b (α ∘ ⇑q1203) * nm univ (fn u) + at4 k (α ∘ ⇑q1203) * √(Tq α u)) + (at4 b (α ∘ ⇑q2013) * nm univ (fn u) + at4 k (α ∘ ⇑q2013) * √(Tq α u)) = …
  have (b : Prof) : at4 (six b) α = at4 b α + at4 b (α ∘ q1023) + at4 b (α ∘ q2103) + at4 b (α ∘ q0213) + at4 b (α ∘ q1203) + at4 b (α ∘ q2013) := rfl
  rw [this, this]; /-> ⊢ … = (at4 b α + at4 b (α ∘ ⇑q1023) + at4 b (α ∘ ⇑q2103) + at4 b (α ∘ ⇑q0213) + at4 b (α ∘ ⇑q1203) + at4 b (α ∘ ⇑q2013)) * nm univ (fn u) + (at4 k α + at4 k (α ∘ ⇑q1023) + at4 k (α ∘ ⇑q2103) + at4 k (α ∘ ⇑q0213) + at4 k (α ∘ ⇑q1203) + at4 k (α ∘ ⇑q2013)) * √(Tq α u) -/ ring

def SOrb (β : Al) (m x y z w : ℕ) : Prop := (β 0 : ℕ) = x ∧ (β 1 : ℕ) = y ∧ (β 2 : ℕ) = z ∧ (β 3 : ℕ) = w ∧
  ∀ α : Al, at4 Numerics.orbit α = m → ∃ j k, j ≠ 3 ∧ k ≠ 3 ∧ (α ∘ Equiv.swap 0 j) ∘ Equiv.swap 1 k = β
instance (β m x y z w) : Decidable (SOrb β m x y z w) := by unfold SOrb; /-> ⊢ Decidable (↑(β 0) = x ∧ ↑(β 1) = y ∧ ↑(β 2) = z ∧ ↑(β 3) = w ∧ ∀ (α : Al), at4 Numerics.orbit α = m → ∃ j k, j ≠ 3 ∧ k ≠ 3 ∧ (α ∘ ⇑(Equiv.swap 0 j)) ∘ ⇑(Equiv.swap 1 k) = β) -/ infer_instance

lemma Du.orbit {β m x0 y0 z0 w0} {b' k' : Prof} (H : SOrb β m x0 y0 z0 w0) (a : Du o (Q.asym F) b k) (e : Q.asym F = G) (c : Du o G b' k') :
    Du o (Q.asym F) (fun x y z w => if Numerics.orbit x y z w = m then b' x0 y0 z0 w0 else b x y z w)
      fun x y z w => if Numerics.orbit x y z w = m then k' x0 y0 z0 w0 else k x y z w := by
  obtain ⟨rfl, rfl, rfl, rfl, H⟩ := H
  --> H : ∀ (α : Al), at4 Numerics.orbit α = m → ∃ j k, j ≠ 3 ∧ k ≠ 3 ∧ (α ∘ ⇑(Equiv.swap 0 j)) ∘ ⇑(Equiv.swap 1 k) = β
  --> ⊢ Du o (Q.asym F) (fun x y z w => if Numerics.orbit x y z w = m then b' ↑(β 0) ↑(β 1) ↑(β 2) ↑(β 3) else b x y z w) fun x y z w => if Numerics.orbit x y z w = m then k' ↑(β 0) ↑(β 1) ↑(β 2) ↑(β 3) else k x y z w
  subst e
  --> c : Du o (Q.asym F) b' k'
  refine ⟨a.d, fun α u s => ?_⟩
  --> α : Al;  u : VV;  s : Sec o univ α (fn u)
  --> ⊢ |ip univ (fn u) (Q.asym F)| ≤ at4 … α * nm univ (fn u) + at4 (fun x y z w => …) α * √(Tq α u)
  simp only [at4]; split_ifs with z
  swap; /-> z : ¬Numerics.orbit ↑(α 0) ↑(α 1) ↑(α 2) ↑(α 3) = m  ⊢ |ip univ (fn u) (Q.asym F)| ≤ b ↑(α 0) ↑(α 1) ↑(α 2) ↑(α 3) * nm univ (fn u) + k ↑(α 0) ↑(α 1) ↑(α 2) ↑(α 3) * √(Tq α u) -/ · exact a.le α u s
  --> z : Numerics.orbit ↑(α 0) ↑(α 1) ↑(α 2) ↑(α 3) = m
  --> ⊢ |ip univ (fn u) (Q.asym F)| ≤ b' ↑(β 0) ↑(β 1) ↑(β 2) ↑(β 3) * nm univ (fn u) + k' ↑(β 0) ↑(β 1) ↑(β 2) ↑(β 3) * √(Tq α u)
  obtain ⟨i, j, hi, hj, rfl⟩ := H α z
  --> i j : Fin 4;  hi : i ≠ 3;  hj : j ≠ 3
  --> H : ∀ (α_1 : Al), at4 Numerics.orbit α_1 = m → ∃ j_1 k, j_1 ≠ 3 ∧ k ≠ 3 ∧ (α_1 ∘ ⇑(Equiv.swap 0 j_1)) ∘ ⇑(Equiv.swap 1 k) = (α ∘ ⇑(Equiv.swap 0 i)) ∘ ⇑(Equiv.swap 1 j)
  --> ⊢ (long)
  have sg (i j : Fin 4) (hi : i ≠ 3) (hj : j ≠ 3) : Q.pm (Equiv.swap i j) (Q.asym F) = Q.asym F ∨ Q.pm (Equiv.swap i j) (Q.asym F) = -Q.asym F := by
    by_cases e : i = j
    --> e : i = j
    exacts [.inl (by rw [e, Equiv.swap_self]; rfl), .inr (asym_anti F i j e hi hj)]
  refine le_of_eq_of_le ?_ (c.pm (Equiv.swap 0 i * Equiv.swap 1 j) α u s)
  --> ⊢ |ip univ (fn u) (Q.asym F)| = |ip univ (fn u) (Q.pm (Equiv.swap 0 i * Equiv.swap 1 j) (Q.asym F))|
  have n (σ F) : Q.pm σ (-F) = -Q.pm σ F := rfl
  rw [show ∀ σ τ F, Q.pm (σ * τ) F = Q.pm σ (Q.pm τ F) from fun _ _ _ => rfl]
  --> ⊢ |ip univ (fn u) (Q.asym F)| = |ip univ (fn u) (Q.pm (Equiv.swap 0 i) (Q.pm (Equiv.swap 1 j) (Q.asym F)))|
  rcases sg 0 i (by decide) hi with p | p <;> rcases sg 1 j (by decide) hj with q | q <;> simp only [p, q, n, ip_neg, abs_neg]

lemma hardy_nuc (u : VV) (n i) : nm univ (cn n i * fn u) ≤ √8 * √(TT i u u) := by
  have f := u.s
  --> f : Sm univ (fn u)
  have w := (f.g.cn n (mem_univ i)).1
  --> w : Dec univ (0 + 1) (cn n i * fn u)
  rw [← Real.sqrt_mul (by norm_num)]
  --> ⊢ nm univ (cn n i * fn u) ≤ √(8 * ((TT i) u) u)
  refine Real.sqrt_le_sqrt (((lift_ip i w w).le ((Lift.sum univ fun k => lift_ip i (f.d1 (ev i k)) (f.d1 (ev i k))).mul 4) fun x => ?_).trans_eq
    (by rw [TT, Bil.bf_apply, Tf]; /-> ⊢ 4 * ∑ k, ip univ (D (ev i k) (fn u)) (D (ev i k) (fn u)) = 8 * ((∑ k, ip univ (D (ev i k) (fn u)) (D (ev i k) (fn u))) / 2) -/ ring))
  --> x : Om
  --> ⊢ ip {0} (fib i (cn n i * fn u) x) (fib i (cn n i * fn u) x) ≤ 4 * ∑ k, ip {0} (fib i (D (ev i k) (fn u)) x) (fib i (D (ev i k) (fn u)) x)
  have e (x) : (cn n i * fn u * (cn n i * fn u)) x = (‖x i - pn n‖ ^ 2)⁻¹ * (fn u x * fn u x) := by simp only [Pi.mul_apply, cn]; /-> ⊢ ‖x i - pn n‖⁻¹ * fn u x * (‖x i - pn n‖⁻¹ * fn u x) = (‖x i - pn n‖ ^ 2)⁻¹ * (fn u x * fn u x) -/ ring
  have i3 := (w.mul2 w).int (mem_univ i) x
  --> i3 : Integrable (fun z => (cn n i * fn u * (cn n i * fn u)) (update x i z)) volume
  simp only [ip_fib, I, e, update_self] at i3 ⊢
  --> i3 : Integrable (fun z => (‖z - pn n‖ ^ 2)⁻¹ * (fn u (update x i z) * fn u (update x i z))) volume
  --> ⊢ ∫ (z : Space), (‖z - pn n‖ ^ 2)⁻¹ * (fn u (update x i z) * fn u (update x i z)) ≤ 4 * ∑ k, ∫ (z : Space), (D (ev i k) (fn u) * D (ev i k) (fn u)) (update x i z)
  exact hardy1 _ ((f.g1.mul2 f.g1).int (mem_univ i) x) (fun k => (f.g1.mul2 (f.d1 _)).int (mem_univ i) x)
    (fun k => ((f.d1 _).mul2 (f.d1 _)).int (mem_univ i) x) i3 (line_fiber f.df x i)

lemma Du.single (h : Orb o) {C : ES} {A B A' : Fn} {r1 r2 : ℝ} (H : C = {1, 0, 3} ∧ S = {2}) (a : Du o (Q.asym F) b k) (e : Q.asym F = G)
    (x : put 0 (o 0) = A) (y : put 1 (o 1) = B) (z : put 3 (o 0) = A') (p0 : Ap C S 1 (B * (A * A') * G - cn 0 2 * F1 - cn 1 2 * F2) 0 r)
    (p1 : Ap C S 0 F1 0 r1) (p2 : Ap C S 0 F2 0 r2) :
    Du o (Q.asym F) (fun x y z w => if Numerics.orbit x y z w = 21 then r else b x y z w)
      fun x y z w => if Numerics.orbit x y z w = 21 then √8 * (r1 + r2) else k x y z w := by
  have key : Du o G (fun x y z w => if x = 0 ∧ y = 1 ∧ z = 2 ∧ w = 0 then r else b x y z w)
      fun x y z w => if x = 0 ∧ y = 1 ∧ z = 2 ∧ w = 0 then √8 * (r1 + r2) else k x y z w := by
    rw [e] at a
    --> a : Du o G b k
    refine ⟨a.d, fun α u s => ?_⟩
    --> α : Al;  u : VV;  s : Sec o univ α (fn u)
    --> ⊢ |ip univ (fn u) G| ≤ at4 … α * nm univ (fn u) + at4 (fun x y z w => …) α * √(Tq α u)
    simp only [at4]; split_ifs with c
    swap; /-> c : ¬(↑(α 0) = 0 ∧ ↑(α 1) = 1 ∧ ↑(α 2) = 2 ∧ ↑(α 3) = 0)  ⊢ |ip univ (fn u) G| ≤ b ↑(α 0) ↑(α 1) ↑(α 2) ↑(α 3) * nm univ (fn u) + k ↑(α 0) ↑(α 1) ↑(α 2) ↑(α 3) * √(Tq α u) -/ · exact a.le α u s
    --> c : ↑(α 0) = 0 ∧ ↑(α 1) = 1 ∧ ↑(α 2) = 2 ∧ ↑(α 3) = 0
    --> ⊢ |ip univ (fn u) G| ≤ r * nm univ (fn u) + √8 * (r1 + r2) * √(Tq α u)
    obtain ⟨rfl, rfl⟩ := H
    --> p0 : Ap {1, 0, 3} {2} 1 (B * (A * A') * G - cn 0 2 * F1 - cn 1 2 * F2) 0 r
    --> p1 : Ap {1, 0, 3} {2} 0 F1 0 r1;  p2 : Ap {1, 0, 3} {2} 0 F2 0 r2
    subst x y z
    --> p0 : Ap {1, 0, 3} {2} 1 (put 1 (o 1) * (put 0 (o 0) * put 3 (o 0)) * G - cn 0 2 * F1 - cn 1 2 * F2) 0 r
    have g1 : Good {0, 3} 0 _ := ((h.sm 0).put 0).g.mul ((h.sm 0).put 3).g
    --> g1 : Good {0, 3} 0 (put 0 (o 0) * put 3 (o 0))
    have g2 : Good {1, 0, 3} 0 _ := ((h.sm 1).put 1).g.mul g1
    --> g2 : Good {1, 0, 3} 0 (put 1 (o 1) * (put 0 (o 0) * put 3 (o 0)))
    have n1 : nm {1, 0, 3} (put 1 (o 1) * (put 0 (o 0) * put 3 (o 0))) = 1 := (nm_prod ((h.sm 1).put 1).g g1 (by omega) (by decide)).trans (by
      --> ⊢ nm {1} (put 1 (o 1)) * nm {0, 3} (put 0 (o 0) * put 3 (o 0)) = 1
      rw [show nm {0, 3} _ = _ from nm_prod ((h.sm 0).put 0).g ((h.sm 0).put 3).g (by omega) (by decide)]; /-> ⊢ nm {1} (put 1 (o 1)) * (nm {0} (put 0 (o 0)) * nm {3} (put 3 (o 0))) = 1 -/ simp [h.nm_put])
    have eu : pr 1 (o 1) (pr 0 (o 0) (pr 3 (o 0) (fn u))) = fn u := by simp [s _ (mem_univ _) _, c]
    rw [pr.eq_1 3, ← II_single, pr_step (h.sm 0) ((h.sm 0).put 3).g u (by decide), pr_step (h.sm 1) g1 u (by decide)] at eu
    --> eu : put 1 (o 1) * (put 0 (o 0) * put 3 (o 0)) * II {1, 0, 3} (put 1 (o 1) * (put 0 (o 0) * put 3 (o 0)) * fn u) = fn u
    generalize put 1 (o 1) * (put 0 (o 0) * put 3 (o 0)) = X at *
    --> X : Fn;  p0 : Ap {1, 0, 3} {2} 1 (X * G - cn 0 2 * F1 - cn 1 2 * F2) 0 r;  g2 : Good {1, 0, 3} 0 X
    --> n1 : nm {1, 0, 3} X = 1;  eu : X * II {1, 0, 3} (X * fn u) = fn u
    have gx : Good {2} 0 (II {1, 0, 3} (X * fn u)) := ((g2.mul u.s.g).II subset_union_left).cast (by decide)
    generalize II {1, 0, 3} (X * fn u) = Z at *
    --> Z : Fn;  eu : X * Z = fn u;  gx : Good {2} 0 Z
    have un : ({1, 0, 3} ∪ {2} : ES) = univ := by decide
    have one {p q Z F r} (hp : p ≤ 1) (g : Good {2} p Z) (a : Ap {1, 0, 3} {2} q F 0 r) :
        Dec univ 2 (Z * F) ∧ |II univ (Z * F) 0| ≤ r * nm univ (X * Z) := by
      have d : Dec univ 2 (Z * F) := (g.mul a.f).1.mono (by decide) (by have := a.hp; /-> this : q ≤ 1  ⊢ p + q ≤ 2 -/ omega)
      refine ⟨d, ?_⟩
      --> ⊢ |II univ (Z * F) 0| ≤ r * nm univ (X * Z)
      rw [II_split d (subset_univ {1, 0, 3}), show (univ \ {1, 0, 3} : ES) = {2} by decide, g.2.II_mul (by decide), ← un,
        nm_prod g2 g (by omega) (by decide), n1, one_mul, mul_comm r]
      --> ⊢ |II {2} (Z * II {1, 0, 3} F) 0| ≤ nm {2} Z * r
      exact (ip_le (g.1.up hp) (a.c.1.up a.hp)).trans (mul_le_mul_of_nonneg_left (by simpa using a.le) (nm_nonneg _ _))
    obtain ⟨d0, k0⟩ := one (by omega) gx p0
    --> d0 : Dec univ 2 (Z * (X * G - cn 0 2 * F1 - cn 1 2 * F2))
    --> k0 : |II univ (Z * (X * G - cn 0 2 * F1 - cn 1 2 * F2)) 0| ≤ r * nm univ (X * Z)
    obtain ⟨d1, k1⟩ := one le_rfl (gx.cn 0 (mem_singleton_self 2)) p1
    --> d1 : Dec univ 2 (cn 0 2 * Z * F1)
    --> k1 : |II univ (cn 0 2 * Z * F1) 0| ≤ r1 * nm univ (X * (cn 0 2 * Z))
    obtain ⟨d2, k2⟩ := one le_rfl (gx.cn 1 (mem_singleton_self 2)) p2
    --> d2 : Dec univ 2 (cn 1 2 * Z * F2)
    --> k2 : |II univ (cn 1 2 * Z * F2) 0| ≤ r2 * nm univ (X * (cn 1 2 * Z))
    simp only [mul_left_comm X, eu] at k0 k1 k2
    --> k0 : |II univ (Z * (X * G - cn 0 2 * F1 - cn 1 2 * F2)) 0| ≤ r * nm univ (fn u)
    --> k1 : |II univ (cn 0 2 * Z * F1) 0| ≤ r1 * nm univ (cn 0 2 * fn u)
    --> k2 : |II univ (cn 1 2 * Z * F2) 0| ≤ r2 * nm univ (cn 1 2 * fn u)
    have tq : Tq α u = TT 2 u u := by
      rw [Tq, Fin.sum_univ_four, if_neg (by omega), if_neg (by omega), if_pos (by omega), if_neg (by omega)]; /-> ⊢ 0 + 0 + ((TT 2) u) u + 0 = ((TT 2) u) u -/ ring
    rw [tq, ip, show fn u * G = Z * (X * G - cn 0 2 * F1 - cn 1 2 * F2) + cn 0 2 * Z * F1 + cn 1 2 * Z * F2 by rw [← eu]; /-> ⊢ X * Z * G = Z * (X * G - cn 0 2 * F1 - cn 1 2 * F2) + cn 0 2 * Z * F1 + cn 1 2 * Z * F2 -/ ring,
      II_add (d0.add d1) d2, II_add d0 d1]
    --> ⊢ |(II univ (Z * (X * G - cn 0 2 * F1 - cn 1 2 * F2)) + II univ (cn 0 2 * Z * F1) + II univ (cn 1 2 * Z * F2)) 0| ≤ r * nm univ (fn u) + √8 * (r1 + r2) * √(((TT 2) u) u)
    refine (abs_add_three _ _ _).trans ?_
    --> ⊢ |II univ … 0| + |II univ (cn 0 2 * Z * F1) 0| + |II univ (cn 1 2 * Z * F2) 0| ≤ …
    linarith [mul_le_mul_of_nonneg_left (hardy_nuc u 0 2) p1.nn, mul_le_mul_of_nonneg_left (hardy_nuc u 1 2) p2.nn]
  simpa only [and_self, if_true] using Du.orbit (by decide +kernel : SOrb ![0, 1, 2, 0] 21 0 1 2 0) a e key

lemma Sc.du (h : Orb o) (s : Sm univ F) (nb : ∀ α, 0 ≤ at4 b α) (nk : ∀ α, 0 ≤ at4 k α) (a : Du o F b (six fun _ _ _ _ => 0)) (e : Du o G k (six fun _ _ _ _ => 0)) :
    |ip univ F G| ≤ sum81 fun x y z w => b x y z w * k x y z w := by
  obtain ⟨u, rfl⟩ : ∃ u, fn u = F := ⟨vec F s, rfl⟩
  --> ⊢ |ip univ (fn u) G| ≤ sum81 fun x y z w => b x y z w * k x y z w
  rw [h.ip_sum u e.d, ← sum81_eq]
  --> ⊢ |∑ α, ip univ (fn ((h.A α) u)) G| ≤ ∑ α, at4 (fun x y z w => b x y z w * k x y z w) α
  refine (abs_sum_le_sum_abs _ _).trans (sum_le_sum fun α _ => ?_)
  --> α : Al;  x✝ : α ∈ univ  ⊢ |ip univ (fn ((h.A α) u)) G| ≤ at4 (fun x y z w => b x y z w * k x y z w) α
  have k1 := a.le α _ (h.sec α u)
  --> k1 : |ip univ (fn ((h.A α) u)) (fn u)| ≤ at4 b α * nm univ (fn ((h.A α) u)) + at4 (six fun x x_1 x_2 x_3 => 0) α * √(Tq α ((h.A α) u))
  have k2 := e.le α _ (h.sec α u)
  --> k2 : |ip univ (fn ((h.A α) u)) G| ≤ at4 k α * nm univ (fn ((h.A α) u)) + at4 (six fun x x_1 x_2 x_3 => 0) α * √(Tq α ((h.A α) u))
  rw [show at4 (six fun _ _ _ _ => 0) α = 0 by simp [at4, six], zero_mul, add_zero] at k1 k2
  --> k1 : |ip univ (fn ((h.A α) u)) (fn u)| ≤ at4 b α * nm univ (fn ((h.A α) u))
  --> k2 : |ip univ (fn ((h.A α) u)) G| ≤ at4 k α * nm univ (fn ((h.A α) u))
  rw [← show ip univ _ _ = ip univ _ (fn u) from h.NA α u, ← nm_sq, abs_sq] at k1
  --> k1 : nm univ (fn ((h.A α) u)) ^ 2 ≤ at4 b α * nm univ (fn ((h.A α) u))
  exact k2.trans ((mul_le_mul_of_nonneg_left (by by_contra! k; nlinarith [nb α]) (nk α)).trans_eq (mul_comm _ (at4 b α)))

def Vt : Fn := cw 0 1 + cw 0 2 + cw 1 2 + cw 0 3 + cw 1 3 + cw 2 3 - 14 * (cn 0 0 + cn 0 1 + cn 0 2 + cn 0 3) - 8 * (cn 1 0 + cn 1 1 + cn 1 2 + cn 1 3)

lemma Vt_pm (σ : Pe) : pm σ Vt = Vt := by
  have (x : Om) : Vt x = ∑ i, (Vn i x + (∑ j, cw i j x) / 2) := by
    simp only [Fin.sum_univ_four, cw_comm 1 0, cw_comm 2 0, cw_comm 2 1, cw_comm 3 0, cw_comm 3 1, cw_comm 3 2]
    --> ⊢ Vt x = Vn 0 x + (cw 0 0 x + cw 0 1 x + cw 0 2 x + cw 0 3 x) / 2 + (Vn 1 x + (cw 0 1 x + cw 1 1 x + cw 1 2 x + cw 1 3 x) / 2) + (Vn 2 x + (cw 0 2 x + cw 1 2 x + cw 2 2 x + cw 2 3 x) / 2) + (Vn 3 x + (cw 0 3 x + cw 1 3 x + cw 2 3 x + cw 3 3 x) / 2)
    simp [Vt, Vn, cw]; ring
  funext x; rw [pm, this, this]
  --> x : Om  ⊢ ∑ i, (Vn i (x ∘ ⇑σ) + (∑ j, cw i j (x ∘ ⇑σ)) / 2) = ∑ i, (Vn i x + (∑ j, cw i j x) / 2)
  exact Fintype.sum_equiv σ _ _ fun i => congrArg (Vn (σ i) x + · / 2) (Fintype.sum_equiv σ (fun j => cw i j (x ∘ σ)) (fun j => cw (σ i) j x) fun j => rfl)

lemma ham_eq (u w : VV) : Dec univ 1 (Vt * fn w) ∧ Ham u w = ∑ i, TT i u w + ip univ (fn u) (Vt * fn w) := by
  have add {F G x y} (f : Dec univ 1 (F * fn w) ∧ ip univ (fn u) (F * fn w) = x) (g : Dec univ 1 (G * fn w) ∧ ip univ (fn u) (G * fn w) = y) :
      Dec univ 1 ((F + G) * fn w) ∧ ip univ (fn u) ((F + G) * fn w) = x + y := by
    rw [add_mul]; /-> ⊢ Dec univ 1 (F * fn w + G * fn w) ∧ ip univ (fn u) (F * fn w + G * fn w) = x + y -/ exact ⟨f.1.add g.1, by rw [ip_add u.s.g1 f.1 g.1, f.2, g.2]⟩
  have a (i j) : Dec univ 1 (cw i j * fn w) ∧ ip univ (fn u) (cw i j * fn w) = WW i j u w := ⟨(w.s.g.cw (mem_univ _) (mem_univ _)).1, rfl⟩
  have b (i) : Dec univ 1 (Vn i * fn w) ∧ ip univ (fn u) (Vn i * fn w) = HH i u w - TT i u w :=
    ⟨(w.s.g.vn (mem_univ _)).1, (add_sub_cancel_left _ _).symm⟩
  have := add (add (add (add (add (add (add (add (add (a 0 1) (a 0 2)) (a 1 2)) (a 0 3)) (a 1 3)) (a 2 3)) (b 0)) (b 1)) (b 2)) (b 3)
  rw [show cw 0 1 + cw 0 2 + cw 1 2 + cw 0 3 + cw 1 3 + cw 2 3 + Vn 0 + Vn 1 + Vn 2 + Vn 3 = Vt by unfold Vt Vn; ring] at this
  --> this : Dec univ 1 (Vt * fn w) ∧ ip univ (fn u) (Vt * fn w) = ((WW 0 1) u) w + ((WW 0 2) u) w + ((WW 1 2) u) w + ((WW 0 3) u) w + ((WW 1 3) u) w + ((WW 2 3) u) w + (((HH 0) u) w - ((TT 0) u) w) + (((HH 1) u) w - ((TT 1) u) w) + (((HH 2) u) w - ((TT 2) u) w) + (((HH 3) u) w - ((TT 3) u) w)
  refine ⟨this.1, ?_⟩
  --> ⊢ (Ham u) w = ∑ i, ((TT i) u) w + ip univ (fn u) (Vt * fn w)
  simp only [this.2, Ham, Fin.sum_univ_four, LinearMap.add_apply]; ring

structure St (ψ ρ : Fn) (E : ℝ) : Prop where
  lap : ∃ K, Lap univ ψ K ∧ ρ = K + Vt * ψ - E • ψ
  sym : ∃ Φ, ψ = asym Φ ∧ pm q3120 Φ = Φ

lemma mk_st {Z1 Z2 Z3 : Fn} (H : S = univ) (l : Lap S Φ K) (s : Pm q3120 Φ G) (s' : G = Φ) (a1 : Pm q1023 Z1 F1) (a2 : Pm q2103 Z2 F2) (a3 : Pm q0213 Z3 F3)
    (V : Y = Vt) (e : K + (Y - cst E) * Φ = R + (Z1 + F1) + (Z2 + F2) + (Z3 + F3)) : St (asym Φ) (asym R) E := by
  subst H V
  --> l : Lap univ Φ K;  e : K + (Vt - cst E) * Φ = R + (Z1 + F1) + (Z2 + F2) + (Z3 + F3)
  refine ⟨⟨asym K, asym_ind (P := Lap univ) Lap.add Lap.neg fun σ => by simpa using l.pm σ, ?_⟩, Φ, rfl, Eq.trans s s'⟩
  --> ⊢ asym R = asym K + Vt * asym Φ - E • asym Φ
  have this (σ) : pm σ (K + (Vt - cst E) * Φ) = pm σ K + (Vt - cst E) * pm σ Φ := congrArg (fun V => pm σ K + (V - cst E) * pm σ Φ) (Vt_pm σ)
  rw [← asym_gauge a1 a2 a3, ← e, ← cst_mul]
  --> ⊢ asym (K + (Vt - cst E) * Φ) = asym K + Vt * asym Φ - cst E * asym Φ
  simp only [asym, this]; ring

variable {ψ : Fn}
lemma St.sm (s : St ψ ρ E) : Sm univ ψ := s.lap.choose_spec.1.s
lemma St.ham (s : St ψ ρ E) (u : VV) (U : ℝ) : (Ham - U • NN) u (vec ψ s.sm) = ip univ (fn u) ρ + (E - U) * ip univ (fn u) ψ := by
  obtain ⟨K, l, e⟩ := s.lap
  --> K : Fn;  l : Lap univ ψ K;  e : ρ = K + Vt * ψ - E • ψ
  obtain ⟨d : Dec univ 1 (Vt * ψ), k : _ = ∑ i, Tf univ i (fn u) ψ + ip univ (fn u) (Vt * ψ)⟩ := ham_eq u (vec ψ s.sm)
  --> d : Dec univ 1 (Vt * ψ);  k : (Ham u) (vec ψ ⋯) = ∑ i, Tf univ i (fn u) ψ + ip univ (fn u) (Vt * ψ)
  rw [LinearMap.sub_apply, LinearMap.sub_apply, k, ← l.ip u.s, congrArg (ip univ (fn u)) e, ip_sub u.s.g1 (l.k.1.up.add d) (l.s.g1.smul E),
    ip_add u.s.g1 l.k.1.up d, ip_smul, show (U • NN) u (vec ψ s.sm) = U * ip univ (fn u) ψ from rfl]; /-> ⊢ ip univ (fn u) K + ip univ (fn u) (Vt * ψ) - U * ip univ (fn u) ψ = ip univ (fn u) K + ip univ (fn u) (Vt * ψ) - E * ip univ (fn u) ψ + (E - U) * ip univ (fn u) ψ -/ ring

lemma ip_asym {u : VV} (an : Anti u) (d : Dec univ 1 F) : ip univ (fn u) (asym F) = 6 * ip univ (fn u) F := by
  have y := u.s.g1
  --> y : Dec univ 1 (fn u)
  have n (i j a b c) : pm (Equiv.swap i j) (fn u) = -fn u := congrArg fn (an i j a b c)
  generalize fn u = Y at *
  --> Y : Fn;  y : Dec univ 1 Y;  n : ∀ (i j : Fin 4), i ≠ j → i ≠ 3 → j ≠ 3 → pm (Equiv.swap i j) Y = -Y
  --> ⊢ ip univ Y (asym F) = 6 * ip univ Y F
  have add {F G x z} (f : Dec univ 1 F ∧ ip univ Y F = x) (g : Dec univ 1 G ∧ ip univ Y G = z) :
      Dec univ 1 (F + G) ∧ ip univ Y (F + G) = x + z := ⟨f.1.add g.1, by rw [ip_add y f.1 g.1, f.2, g.2]⟩
  have pos (σ) (k : pm σ Y = Y) : Dec univ 1 (pm σ F) ∧ ip univ Y (pm σ F) = ip univ Y F := ⟨d.pmu σ, by rw [← ip_pmu y d σ, k]⟩
  have neg (σ) (k : pm σ Y = -Y) : Dec univ 1 (-pm σ F) ∧ ip univ Y (-pm σ F) = ip univ Y F :=
    ⟨(d.pmu σ).neg, by rw [← ip_pmu y d σ, k, ip_neg, neg_ip]⟩
  have n1 : pm q1023 Y = -Y := (by decide : Equiv.swap 0 1 = q1023) ▸ n 0 1 (by decide) (by decide) (by decide)
  have n2 : pm q2103 Y = -Y := (by decide : Equiv.swap 0 2 = q2103) ▸ n 0 2 (by decide) (by decide) (by decide)
  have n3 : pm q0213 Y = -Y := (by decide : Equiv.swap 1 2 = q0213) ▸ n 1 2 (by decide) (by decide) (by decide)
  have two {σ τ} (a : pm σ Y = -Y) (b : pm τ Y = -Y) : pm (σ * τ) Y = Y :=
    (congrArg (pm σ) b).trans ((congrArg Neg.neg a).trans (neg_neg _))
  exact (add (add (add (add (add ⟨d, rfl⟩ (neg _ n1)) (neg _ n2)) (neg _ n3)) (pos q1203 ((by decide : q1023 * q0213 = q1203) ▸ two n1 n3)))
    (pos q2013 ((by decide : q0213 * q1023 = q2013) ▸ two n3 n1))).2.trans (by ring)

lemma St.anti (s : St ψ ρ E) : Anti (vec ψ s.sm) := fun i j a b c => vext <| by
  --> ⊢ fn ((PM (Equiv.swap i j)) (vec ψ ⋯)) = fn (-vec ψ ⋯)
  obtain ⟨Φ, rfl, -⟩ := s.sym
  --> Φ : Fn;  s : St (asym Φ) ρ E  ⊢ fn ((PM (Equiv.swap i j)) (vec (asym Φ) ⋯)) = fn (-vec (asym Φ) ⋯)
  exact asym_anti Φ i j a b c
lemma asym_add (F G : Fn) : asym (F + G) = asym F + asym G := by funext x; simp only [asym, pm, Pi.add_apply, Pi.neg_apply]; /-> x : Om  ⊢ F x + G x + -(F (x ∘ ⇑q1023) + G (x ∘ ⇑q1023)) + -(F (x ∘ ⇑q2103) + G (x ∘ ⇑q2103)) + -(F (x ∘ ⇑q0213) + G (x ∘ ⇑q0213)) + (F (x ∘ ⇑q1203) + G (x ∘ ⇑q1203)) + (F (x ∘ ⇑q2013) + G (x ∘ ⇑q2013)) = F x + -F (x ∘ ⇑q1023) + -F (x ∘ ⇑q2103) + -F (x ∘ ⇑q0213) + F (x ∘ ⇑q1203) + F (x ∘ ⇑q2013) + (G x + -G (x ∘ ⇑q1023) + -G (x ∘ ⇑q2103) + -G (x ∘ ⇑q0213) + G (x ∘ ⇑q1203) + G (x ∘ ⇑q2013)) -/ ring

def En (Φ R : Fn) (v r : ℝ) : Prop := Dec univ 1 (asym Φ) ∧ Dec univ 1 R ∧ |ip univ (asym Φ) (asym R) - v| ≤ r

lemma En.sc (H : S = univ) (s : St (asym Φ) ρ E) (e : asym Φ = Y) (g : Good S p F) (hp : p ≤ 1) {q} (a : Sc S q (Y * F) v r) :
    En Φ F (6 * v) (6 * r) := by
  subst H e
  --> g : Good univ p F;  a : Sc univ q (asym Φ * F) v r
  have k := abs_le.1 a.le
  --> k : -r ≤ II univ (asym Φ * F) 0 - v ∧ II univ (asym Φ * F) 0 - v ≤ r
  refine ⟨s.sm.g1, g.1.up hp, ?_⟩
  --> ⊢ |ip univ (asym Φ) (asym F) - 6 * v| ≤ 6 * r
  rw [show ip univ (asym Φ) (asym F) = 6 * ip univ (asym Φ) F from ip_asym s.anti (g.1.up hp), ip, abs_le]; /-> ⊢ -(6 * r) ≤ 6 * II univ (asym Φ * F) 0 - 6 * v ∧ 6 * II univ (asym Φ * F) 0 - 6 * v ≤ 6 * r -/ constructor <;> linarith [k.1, k.2]

lemma En.add {v' r'} (a : En Φ F v r) (b : En Φ G v' r') : En Φ (F + G) (v + v') (r + r') := by
  refine ⟨a.1, a.2.1.add b.2.1, ?_⟩
  --> ⊢ |ip univ (asym Φ) (asym (F + G)) - (v + v')| ≤ r + r'
  rw [asym_add, ip_add a.1 a.2.1.asym b.2.1.asym, add_sub_add_comm]
  --> ⊢ |ip univ (asym Φ) (asym F) - v + (ip univ (asym Φ) (asym G) - v')| ≤ r + r'
  exact (abs_add_le _ _).trans (add_le_add a.2.2 b.2.2)

lemma En.prof (h : Orb o) (H : S = univ) (s : St (asym Φ) ρ E) {q} (a : Pf o ∅ S p Φ b) (e : Pf o ∅ S q F k) :
    En Φ F 0 (sum81 fun x y z w => six b x y z w * six k x y z w) := by
  have nn {p F b} (a : Pf o ∅ S p F b) (α : Al) : 0 ≤ at4 (six b) α :=
    add_nonneg (add_nonneg (add_nonneg (add_nonneg (add_nonneg (a.nn α) (a.nn (α ∘ q1023))) (a.nn (α ∘ q2103))) (a.nn (α ∘ q0213)))
      (a.nn (α ∘ q1203))) (a.nn (α ∘ q2013))
  subst H
  --> a : Pf o ∅ univ p Φ b;  e : Pf o ∅ univ q F k
  --> nn : ∀ {p : ℕ} {F : Fn} {b : Prof}, Pf o ∅ univ p F b → ∀ (α : Al), 0 ≤ at4 (six b) α
  refine ⟨s.sm.g1, e.d, ?_⟩
  --> ⊢ |ip univ (asym Φ) (asym F) - 0| ≤ sum81 fun x y z w => six b x y z w * six k x y z w
  rw [sub_zero]; /-> ⊢ |ip univ (asym Φ) (asym F)| ≤ sum81 fun x y z w => six b x y z w * six k x y z w -/ exact Sc.du h s.sm (nn a) (nn e) (Du.base a).asym (Du.base e).asym

lemma energy_eq (u : VV) : states.energy (fn u) = Ham u u + 224 / 3 * NN u u ∧ ∫ x, fn u x ^ 2 = NN u u := by
  have n := u.s.g1.mul2 u.s.g1
  --> n : Dec univ 2 (fn u * fn u)
  obtain ⟨d, k⟩ := ham_eq u u
  --> d : Dec univ 1 (Vt * fn u);  k : (Ham u) u = ∑ i, ((TT i) u) u + ip univ (fn u) (Vt * fn u)
  have d := u.s.g1.mul2 d
  --> d : Dec univ 2 (fn u * (Vt * fn u))
  have t (i k) := (u.s.d1 (ev i k)).mul2 (u.s.d1 (ev i k))
  --> t : ∀ (i : Fin 4) (k : Fin 3), Dec univ 2 (D (ev i k) (fn u) * D (ev i k) (fn u))
  have tt := (Dec.sum univ fun i _ => Dec.sum univ fun k _ => t i k).smul (1 / 2)
  --> tt : Dec univ 2 ((1 / 2) • ∑ a, ∑ a_1, D (ev a a_1) (fn u) * D (ev a a_1) (fn u))
  have p0 : !₂[0, 0, -0.545] = pn 0 := ext3 (by simp [pn, ez]) (by simp [pn, ez]) (by simp [pn, ez, zn])
  have p1 : !₂[0, 0, 0.955] = pn 1 := ext3 (by simp [pn, ez]) (by simp [pn, ez]) (by simp [pn, ez, zn])
  have ds : ‖pn 0 - pn 1‖ = 3 / 2 := by
    rw [← sq_eq_sq₀ (norm_nonneg _) (by norm_num), dist_sq]; simp [pn, ez, zn]; /-> ⊢ (-0.545 - 0.955) ^ 2 = (3 / 2) ^ 2 -/ norm_num
  have pot (x : Om) : states.potential x = Vt x + 224 / 3 := by
    show coulomb nuclei x + nuclearRepulsion nuclei = _
    --> ⊢ coulomb nuclei x + nuclearRepulsion nuclei = Vt x + 224 / 3
    rw [nuclei, p0, p1, coulomb, Fin.sum_univ_four, show Iio (0 : Fin 4) = ∅ by decide, show Iio (1 : Fin 4) = {0} by decide,
      show Iio (2 : Fin 4) = {0, 1} by decide, show Iio (3 : Fin 4) = {0, 1, 2} by decide, Vt, cw_comm 0 1, cw_comm 0 2, cw_comm 1 2,
      cw_comm 0 3, cw_comm 1 3, cw_comm 2 3]
    simp [nuclearRepulsion, ds, cw, cn]; ring
  refine ⟨Eq.trans (integral_congr_ae (.of_forall fun x => ?_)) ((II_univ ((tt.add d).add (n.smul (224 / 3)))).symm.trans ?_), by
    --> ⊢ ∫ (x : Om), fn u x ^ 2 = (NN u) u
    simp only [sq]; /-> ⊢ ∫ (x : Om), fn u x * fn u x = (NN u) u -/ exact (II_univ n).symm⟩
  --> x : Fin 4 → Space
  --> ⊢ (fun x => kinetic states.mass (fn u) x + states.potential x * fn u x ^ 2) x = ((1 / 2) • ∑ a, ∑ a_1, D (ev a a_1) (fn u) * D (ev a a_1) (fn u) + fn u * (Vt * fn u) + (224 / 3) • (fn u * fn u)) x
  · beta_reduce
    --> ⊢ kinetic states.mass (fn u) x + states.potential x * fn u x ^ 2 = ((1 / 2) • ∑ a, ∑ a_1, D (ev a a_1) (fn u) * D (ev a a_1) (fn u) + fn u * (Vt * fn u) + (224 / 3) • (fn u * fn u)) x
    rw [pot, show kinetic states.mass (fn u) x = ∑ i, ∑ k, D (ev i k) (fn u) x ^ 2 / (2 * 1) from rfl]
    --> ⊢ ∑ i, ∑ k, D (ev i k) (fn u) x ^ 2 / (2 * 1) + (Vt x + 224 / 3) * fn u x ^ 2 = …
    simp only [Pi.add_apply, Pi.mul_apply, Pi.smul_apply, Finset.sum_apply, smul_eq_mul, ← sum_div, sq]; /-> ⊢ (∑ i, ∑ i_1, D (ev i i_1) (fn u) x * D (ev i i_1) (fn u) x) / (2 * 1) + (Vt x + 224 / 3) * (fn u x * fn u x) = 1 / 2 * ∑ x_1, ∑ x_2, D (ev x_1 x_2) (fn u) x * D (ev x_1 x_2) (fn u) x + fn u x * (Vt x * fn u x) + 224 / 3 * (fn u x * fn u x) -/ ring
  --> ⊢ II univ ((1 / 2) • ∑ a, ∑ a_1, D (ev a a_1) (fn u) * D (ev a a_1) (fn u) + fn u * (Vt * fn u) + (224 / 3) • (fn u * fn u)) 0 = (Ham u) u + 224 / 3 * (NN u) u
  · rw [II_add (tt.add d) (n.smul _), II_add tt d, II_smul, II_smul, II_sum _ fun i _ => Dec.sum univ fun k _ => t i k, k]
    --> ⊢ ((1 / 2) • ∑ a, II univ (∑ a_1, …) + II univ (fn u * (Vt * fn u)) + (224 / 3) • II univ (fn u * fn u)) 0 = ∑ i, ((TT i) u) u + ip univ (fn u) (Vt * fn u) + 224 / 3 * (NN u) u
    simp only [fun i => II_sum univ fun k _ => t i k, Pi.add_apply, Pi.smul_apply, Finset.sum_apply, smul_eq_mul, TT, NN, Bil.bf_apply, Tf, ip, ← sum_div]; /-> ⊢ 1 / 2 * ∑ x, ∑ c, II univ (D (ev x c) (fn u) * D (ev x c) (fn u)) 0 + II univ (fn u * (Vt * fn u)) 0 + 224 / 3 * II univ (fn u * fn u) 0 = (∑ x, ∑ c, II univ (D (ev x c) (fn u) * D (ev x c) (fn u)) 0) / 2 + II univ (fn u * (Vt * fn u)) 0 + 224 / 3 * II univ (fn u * fn u) 0 -/ ring

lemma dec_compact (c : Continuous F) (k : HasCompactSupport F) : Dec univ 0 F := by
  obtain ⟨C, hC⟩ := (c.mul (Continuous.inv₀ (by unfold gw; fun_prop) fun x => (gw_pos univ 1 x).ne')).bounded_above_of_compact_support k.mul_right
  --> C : ℝ;  hC : ∀ (x : Om), ‖(F * (gw univ 1)⁻¹) x‖ ≤ C
  refine ⟨c.measurable, C, 1, (norm_nonneg _).trans (hC 0), one_pos, fun x => ?_⟩
  --> x : Om  ⊢ |F x| ≤ C * gw univ 1 x * sg x ^ 0
  have := hC x
  --> this : ‖(F * (gw univ 1)⁻¹) x‖ ≤ C
  simp only [Pi.mul_apply, Pi.inv_apply, Real.norm_eq_abs, abs_mul, abs_inv, abs_of_pos (gw_pos _ _ _)] at this
  --> this : |F x| * (gw univ 1 x)⁻¹ ≤ C
  rwa [pow_zero, mul_one, ← mul_inv_le_iff₀ (gw_pos _ _ _)]

lemma state_vec (s : states.IsState F) : ∃ u : VV, fn u = F ∧ Inv (fn u) ∧ Anti u := by
  obtain ⟨c, k, ⟨pa, -, ax, sy⟩, -⟩ := s
  --> c : ContDiff ℝ (↑⊤) F;  k : HasCompactSupport F;  pa : (molecule 4 3 nuclei).Allowed F
  --> ax : HasAxialMomentum 0 F;  sy : HasSign (fun r => !₂[r.ofLp 0, -r.ofLp 1, r.ofLp 2]) 1 F
  have c1 : ContDiff ℝ 1 F := c.of_le (by simp)
  refine ⟨vec F ⟨c1, (dec_compact c.continuous k).good, fun v =>
    dec_compact ((c1.continuous_fderiv one_ne_zero).clm_apply continuous_const) (k.fderiv_apply ℝ v)⟩, rfl, ?_,
    fun i j ne hi hj => vext (funext (pa i j ne (by omega)))⟩
  --> ⊢ Inv (fn (vec F ⋯))
  obtain ⟨C, hC⟩ := c.continuous.bounded_above_of_compact_support k
  --> C : ℝ;  hC : ∀ (x : Fin 4 → Space), ‖F x‖ ≤ C
  have rot (θ x) : F (rotateAboutZ θ ∘ x) = F x := by
    have inv (x : Om) : rotateAboutZ (-θ) ∘ rotateAboutZ θ ∘ x = x := funext fun i =>
      ext3 (by simp [rotateAboutZ]; /-> x : Om;  i : Fin 4  ⊢ Real.cos θ * (Real.cos θ * (x i).ofLp 0 - Real.sin θ * (x i).ofLp 1) + Real.sin θ * (Real.sin θ * (x i).ofLp 0 + Real.cos θ * (x i).ofLp 1) = (x i).ofLp 0 -/ linear_combination x i 0 * Real.cos_sq_add_sin_sq θ)
        (by simp [rotateAboutZ]; linear_combination x i 1 * Real.cos_sq_add_sin_sq θ) (by simp [rotateAboutZ])
    have (n : ℕ) : ∃ y, F y = F x + n * (F (rotateAboutZ θ ∘ x) - F x) ∧ F (rotateAboutZ θ ∘ y) - F y = F (rotateAboutZ θ ∘ x) - F x := by
      induction n with
      --> ⊢ ∃ y, F y = F x + ↑0 * (F (rotateAboutZ θ ∘ x) - F x) ∧ …
      | zero => exact ⟨x, by simp, rfl⟩
      | succ n ih =>
        --> ih : ∃ y, F y = F x + ↑n * (F (rotateAboutZ θ ∘ x) - F x) ∧ F (rotateAboutZ θ ∘ y) - F y = F (rotateAboutZ θ ∘ x) - F x
        --> ⊢ ∃ y, F y = F x + ↑(n + 1) * (F (rotateAboutZ θ ∘ x) - F x) ∧ …
        obtain ⟨y, a, b⟩ := ih
        --> y : Om;  a : F y = F x + ↑n * (F (rotateAboutZ θ ∘ x) - F x)
        --> b : F (rotateAboutZ θ ∘ y) - F y = F (rotateAboutZ θ ∘ x) - F x
        have := ax θ (rotateAboutZ θ ∘ y)
        --> this : F (rotateAboutZ θ ∘ rotateAboutZ θ ∘ y) + F (rotateAboutZ (-θ) ∘ rotateAboutZ θ ∘ y) = 2 * Real.cos (↑0 * θ) * F (rotateAboutZ θ ∘ y)
        rw [inv, Nat.cast_zero, zero_mul, Real.cos_zero] at this
        --> this : F (rotateAboutZ θ ∘ rotateAboutZ θ ∘ y) + F y = 2 * 1 * F (rotateAboutZ θ ∘ y)
        exact ⟨rotateAboutZ θ ∘ y, by push_cast; linarith, by linarith⟩
    by_contra ne
    --> ne : ¬F (rotateAboutZ θ ∘ x) = F x  ⊢ False
    have pos := abs_sub_pos.2 ne
    --> pos : 0 < |F (rotateAboutZ θ ∘ x) - F x|
    obtain ⟨n, hn⟩ := exists_nat_gt ((C + C) / |F (rotateAboutZ θ ∘ x) - F x|)
    --> n : ℕ;  hn : (C + C) / |F (rotateAboutZ θ ∘ x) - F x| < ↑n
    obtain ⟨y, a, -⟩ := this n
    --> y : Om;  a : F y = F x + ↑n * (F (rotateAboutZ θ ∘ x) - F x)
    have := (abs_sub (F y) (F x)).trans (add_le_add (hC y) (hC x))
    --> this : |F y - F x| ≤ C + C
    rw [a, add_sub_cancel_left, abs_mul, Nat.abs_cast] at this
    --> this : ↑n * |F (rotateAboutZ θ ∘ x) - F x| ≤ C + C
    exact ((div_lt_iff₀ pos).1 hn).not_ge this
  have fy (x) : F (ry ∘ x) = F x := (sy x).trans (one_mul _)
  rintro g (⟨θ, rfl⟩ | rfl | rfl) x
  --> θ : ℝ;  x : Fin 4 → Space  ⊢ fn (vec F ⋯) (rotateAboutZ θ ∘ x) = fn (vec F ⋯) x
  · exact rot θ x
  --> x : Fin 4 → Space  ⊢ fn (vec F ⋯) (rx ∘ x) = fn (vec F ⋯) x
  · exact (congrArg F (funext fun i => by apply ext3 <;> simp [rx, ry, rotateAboutZ])).trans ((rot Real.pi _).trans (fy x))
  --> x : Fin 4 → Space  ⊢ fn (vec F ⋯) (ry ∘ x) = fn (vec F ⋯) x
  · exact fy x

def LS : Set ℝ := {E | ∃ ψ : Fin (3 + 1) → Fn, ∀ c : Fin (3 + 1) → ℝ, ∑ a, c a ^ 2 = 1 →
  states.IsState (∑ a, c a • ψ a) ∧ states.energy (∑ a, c a • ψ a) ≤ E}

lemma compare {n : ℕ} {M : ℕ → ℕ → ℝ} (h : Numerics.psd n M) (c : Fin n → ℝ) : 0 ≤ ∑ k : Fin n, ∑ l : Fin n, |c k| * M k l * |c l| := by
  simpa [sum_range] using h fun k => if h : k < n then |c ⟨k, h⟩| else 0
lemma bf_sum {ι} [Fintype ι] (B : BF) (c : ι → ℝ) (u : ι → VV) : B (∑ k, c k • u k) (∑ k, c k • u k) = ∑ k, ∑ l, c k * B (u k) (u l) * c l := by
  rw [map_sum B, LinearMap.sum_apply]
  --> ⊢ ∑ d, (B (c d • u d)) (∑ k, c k • u k) = ∑ k, ∑ l, c k * (B (u k)) (u l) * c l
  simp only [map_sum, map_smul, LinearMap.smul_apply, smul_eq_mul]
  --> ⊢ ∑ x, ∑ x_1, c x_1 * (c x * (B (u x)) (u x_1)) = ∑ k, ∑ l, c k * (B (u k)) (u l) * c l
  exact sum_congr rfl fun _ _ => sum_congr rfl fun _ _ => by ring
lemma off_le {q m : ℝ} (h : |q| ≤ m) (a b : ℝ) : |a| * -m * |b| ≤ a * q * b := by
  rw [mul_neg, neg_mul]; /-> ⊢ -(|a| * m * |b|) ≤ a * q * b -/ exact neg_le_of_abs_le (by rw [abs_mul, abs_mul]; /-> ⊢ |a| * |q| * |b| ≤ |a| * m * |b| -/ gcongr)

lemma orthonormal {n : ℕ} {V} [AddCommGroup V] [Module ℝ V] {W : V → Prop} {N : V → V → ℝ} (w : Cl W) (b : Bil W N) (v : Fin n → V)
    (hv : ∀ i, W (v i)) (pos : ∀ c : Fin n → ℝ, c ≠ 0 → 0 < N (∑ i, c i • v i) (∑ i, c i • v i)) :
    ∃ e : Fin n → V, (∀ i j, N (e i) (e j) = if i = j then 1 else 0) ∧ (∀ d : Fin n → ℝ, ∃ c : Fin n → ℝ, ∑ i, d i • e i = ∑ i, c i • v i) ∧
      ∀ c : Fin n → ℝ, ∃ d : Fin n → ℝ, ∑ i, d i • e i = ∑ i, c i • v i := by
  obtain ⟨T, hT⟩ : ∃ T : (Fin n → ℝ) →ₗ[ℝ] V, ∀ c, ∑ i, c i • v i = T c := ⟨Fintype.linearCombination ℝ v, fun _ => rfl⟩
  have m (c) : W (T c) := hT c ▸ w.sum _ _ hv
  simp only [hT] at pos ⊢
  --> pos : ∀ (c : Fin n → ℝ), c ≠ 0 → 0 < N (T c) (T c)
  --> ⊢ ∃ e, … ∧ (∀ (d : Fin n → ℝ), ∃ c, ∑ i, d i • e i = T c) ∧ ∀ (c : Fin n → ℝ), ∃ d, ∑ i, d i • e i = T c
  let B : LinearMap.BilinForm ℝ (Fin n → ℝ) := LinearMap.mk₂ ℝ (fun u v => N (T u) (T v))
    (fun u v w => by simp only [map_add, b.comm _ (T w), b.add (m w) (m u) (m v)]) (fun c u w => by simp only [map_smul, b.comm _ (T w), b.smul, smul_eq_mul])
    (fun w u v => by simp only [map_add, b.add (m w) (m u) (m v)]) (fun c u w => by simp only [map_smul, b.smul, smul_eq_mul])
  have ex := LinearMap.BilinForm.exists_orthogonal_basis (B := B) ⟨fun _ _ => b.comm _ _⟩
  --> ex : ∃ v, LinearMap.IsOrthoᵢ B ⇑v
  rw [Module.finrank_fin_fun] at ex
  obtain ⟨e, he⟩ := ex
  --> e : Module.Basis (Fin n) ℝ (Fin n → ℝ);  he : LinearMap.IsOrthoᵢ B ⇑e
  have p (i) := pos _ (e.ne_zero i)
  --> p : ∀ (i : Fin n), 0 < N (T (e i)) (T (e i))
  refine ⟨fun i => (√(N (T (e i)) (T (e i))))⁻¹ • T (e i), fun i j => ?_, fun d => ⟨∑ i, d i • (√(N (T (e i)) (T (e i))))⁻¹ • e i, by simp⟩,
    fun c => ⟨fun i => e.repr c i * √(N (T (e i)) (T (e i))), ?_⟩⟩
  --> i j : Fin n
  --> ⊢ N ((fun i => (√(N (T (e i)) (T (e i))))⁻¹ • T (e i)) i) ((fun i => (√(N (T (e i)) (T (e i))))⁻¹ • T (e i)) j) = if i = j then 1 else 0
  · rw [b.smul, b.comm (_ • _), b.smul]; split_ifs with k
    --> k : i = j
    --> ⊢ (√(N (T (e j)) (T (e j))))⁻¹ * ((√(N (T (e i)) (T (e i))))⁻¹ * N (T (e j)) (T (e i))) = 1
    · rw [k, ← mul_assoc, ← mul_inv, Real.mul_self_sqrt (p j).le, inv_mul_cancel₀ (p j).ne']
    --> k : ¬i = j
    --> ⊢ (√(N (T (e j)) (T (e j))))⁻¹ * ((√(N (T (e i)) (T (e i))))⁻¹ * N (T (e j)) (T (e i))) = 0
    · rw [show N (T (e j)) (T (e i)) = 0 from he (Ne.symm k), mul_zero, mul_zero]
  --> c : Fin n → ℝ
  --> ⊢ ∑ i, (fun i => (e.repr c) i * √(N (T (e i)) (T (e i)))) i • (fun i => (√(N (T (e i)) (T (e i))))⁻¹ • T (e i)) i = T c
  · conv_rhs => rw [← e.sum_repr c, map_sum]
    --> ⊢ … = ∑ x, T ((e.repr c) x • e x)
    exact sum_congr rfl fun i _ => by rw [map_smul, smul_smul, mul_inv_cancel_right₀ (Real.sqrt_pos.2 (p i)).ne']

structure Item (o : Fin 2 → Fn) (a e r : ℝ) (v : Fn) : Prop where
  sm : Sm {0} v
  inv : Inv v
  perp : ∀ t, ip {0} (o t) v = 0
  one : |ip {0} v v - 1| ≤ 0.0001
  res : ∃ e', e - 25 ≤ e' ∧ e' ≤ e ∧ ∀ f, Sm {0} f → (∀ t, ip {0} (o t) f = 0) → |qa {0} 0 a f v - e' * ip {0} f v| ≤ r * nm {0} f
def Near (f g : Fn) : Prop := |ip {0} f g| ≤ 0.0001

lemma mk_near (H : S = {0}) (s : Sc S p (F * G) v r) (k : |v| + r < 0.0001) : Near F G := by
  subst H; unfold Near ip; /-> s : Sc {0} p (F * G) v r  ⊢ |II {0} (F * G) 0| ≤ 1e-4 -/ linarith [s.le, abs_sub_abs_le_abs_sub (II {0} (F * G) 0) v]

lemma mk_item (h : Orb o) {A B L : Fn} {c0 c1 d0 d1 a e e' r0 n : ℝ} (H : S = {0}) (ce : Centred) (ha : a < 0.0505) (x : put 0 (o 0) = A) (y : put 0 (o 1) = B) (gl : Good S 0 L)
    (s0 : Sc S 0 (A * L) c0 0) (s1 : Sc S 0 (B * L) c1 0) (eq : F = L - cst c0 * A - cst c1 * B) (l : Lap S F K) (one : Sc S 0 (F * F) v r)
    (ap : Ap ∅ S 1 (K - cst a * K + cst 1.5 * (lst 193 0 0 0 * F) - (14 * cn 0 0 + 8 * cn 1 0 + cst e') * F - cst d0 * A - cst d1 * B) 0 n)
    (ok : |v - 1| + r < 0.0001 ∧ e - 25 < e' ∧ e' < e ∧ n < r0) : Item o a e r0 F := by
  subst H
  --> gl : Good {0} 0 L;  s0 : Sc {0} 0 (A * L) c0 0;  s1 : Sc {0} 0 (B * L) c1 0;  l : Lap {0} F K
  --> one : Sc {0} 0 (F * F) v r;  ap : Ap ∅ {0} 1 … 0 n
  have z (t) : put 0 (o t) = o t := funext fun x => (h.sm t).g.2.eq (by simp)
  rw [z] at x y; subst x y
  --> s0 : Sc {0} 0 (o 0 * L) c0 0;  s1 : Sc {0} 0 (o 1 * L) c1 0;  eq : F = L - cst c0 * o 0 - cst c1 * o 1
  --> ap : Ap ∅ {0} 1 (… - cst d0 * o 0 - cst d1 * o 1) 0 n
  have ex {F G v} (s : Sc {0} 0 (F * G) v 0) : ip {0} F G = v := sub_eq_zero.1 (abs_nonpos_iff.1 s.le)
  have sub {f X} (c d : ℝ) (s : Sm {0} f) (x : Dec {0} 1 X) :
      ip {0} f (X - cst c * o 0 - cst d * o 1) = ip {0} f X - c * ip {0} (o 0) f - d * ip {0} (o 1) f := by
    rw [cst_mul, cst_mul, ip_sub s.g1 (x.sub ((h.sm 0).g1.smul c)) ((h.sm 1).g1.smul d), ip_sub s.g1 x ((h.sm 0).g1.smul c), ip_smul, ip_smul,
      ip_comm _ f (o 0), ip_comm _ f (o 1)]
  refine ⟨l.s, l.inv, Fin.forall_fin_two.2 ⟨?_, ?_⟩, by unfold ip; linarith [one.le, abs_sub_le (II {0} (F * F) 0) v 1], e', ok.2.1.le, ok.2.2.1.le, fun f s z => ?_⟩
  --> ⊢ ip {0} (o 0) F = 0
  · rw [eq, sub _ _ (h.sm 0) gl.1.up]; /-> ⊢ ip {0} (o 0) L - c0 * ip {0} (o 0) (o 0) - c1 * ip {0} (o 1) (o 0) = 0 -/ simp [h.unit, ex s0]
  --> ⊢ ip {0} (o 1) F = 0
  · rw [eq, sub _ _ (h.sm 1) gl.1.up]; /-> ⊢ ip {0} (o 1) L - c0 * ip {0} (o 0) (o 1) - c1 * ip {0} (o 1) (o 1) = 0 -/ simp [h.unit, ex s1]
  --> f : Fn;  s : Sm {0} f;  z : ∀ (t : Fin 2), ip {0} (o t) f = 0
  --> ⊢ |qa {0} 0 a f F - e' * ip {0} f F| ≤ r0 * nm {0} f
  have := (ip_le s.g1 ap.g.1).trans (mul_le_mul_of_nonneg_left (ap.nm.trans ok.2.2.2.le) (nm_nonneg _ _))
  --> this : |ip {0} f (K - cst a * K + cst 1.5 * (lst 193 0 0 0 * F) - (14 * cn 0 0 + 8 * cn 1 0 + cst e') * F - cst d0 * o 0 - cst d1 * o 1)| ≤ nm {0} f * r0
  have vn := (l.s.g.vn (mem_singleton_self 0)).1
  --> vn : Dec {0} 1 (Vn 0 * F)
  have k1 : Dec {0} 1 ((1 - a) • K) := (l.k.1.smul _).up
  have k2 := (l.s.g1.us 0).smul 1.5
  --> k2 : Dec {0} 1 (1.5 • (Us 0 * F))
  have kk := k1.add k2
  --> kk : Dec {0} 1 ((1 - a) • K + 1.5 • (Us 0 * F))
  rw [ce.eq, show K - cst a * K + cst 1.5 * (Us 0 * F) - (14 * cn 0 0 + 8 * cn 1 0 + cst e') * F = (1 - a) • K + (1.5 : ℝ) • (Us 0 * F) + Vn 0 * F - e' • F by funext x; simp [cst, Vn]; /-> x : Om  ⊢ K x - a * K x + 1.5 * (Us 0 x * F x) - (14 * cn 0 0 x + 8 * cn 1 0 x + e') * F x = (1 - a) * K x + 1.5 * (Us 0 x * F x) + (-(8 * cn 1 0 x) + -(14 * cn 0 0 x)) * F x - e' * F x -/ ring,
    sub _ _ s ((kk.add vn).sub (l.s.g1.smul _)), ip_sub s.g1 (kk.add vn) (l.s.g1.smul _), ip_add s.g1 kk vn, ip_add s.g1 k1 k2, ip_smul, ip_smul, ip_smul, l.ip0 s, z, z, mul_comm (nm _ _)] at this
  --> this : |(1 - a) * Tf {0} 0 f F + 1.5 * ip {0} f (Us 0 * F) + ip {0} f (Vn 0 * F) - e' * ip {0} f F - d0 * 0 - d1 * 0| ≤ r0 * nm {0} f
  exact le_of_eq_of_le (congrArg _ (by rw [qa, Numerics.boost, if_pos ha]; unfold qb uf hf; ring)) this

theorem explicit (h : Orb o) {c J : ℕ} {a e r0 ρ μ0 μ m0 m1 : ℝ} {l : List Fn} (hc : c = 1 ∨ c = 4) (len : l.length = J) (hJ : J ≤ 20)
    (lo : Red o 0 0 a μ0) (red : Red o c J a μ) (it : ∀ f ∈ l, Item o a e r0 f) (near : l.Pairwise Near)
    (ok : 0 < r0 ∧ 0 < ρ ∧ 1.003 * J * r0 ^ 2 < ρ ^ 2 ∧ 0 < μ - e - 0.051 - ρ ∧ m0 < μ0 ∧ m0 < m1 ∧
      m1 < μ - ρ ^ 2 / (μ - e - 0.051 - ρ) - ρ ^ 2 / (μ0 - m0)) : Expl o c a m0 m1 l := by
  obtain ⟨r00, ρ0, hρ, g0, t0, m01, hm⟩ := ok
  --> r00 : 0 < r0;  ρ0 : 0 < ρ;  hρ : 1.003 * ↑J * r0 ^ 2 < ρ ^ 2;  g0 : 0 < μ - e - 51e-3 - ρ
  --> t0 : m0 < μ0;  m01 : m0 < m1;  hm : m1 < μ - ρ ^ 2 / (μ - e - 51e-3 - ρ) - ρ ^ 2 / (μ0 - m0)
  obtain ⟨v, mem, gram⟩ : ∃ v : Fin J → Fn, (∀ i, v i ∈ l) ∧ ∀ i j, |ip {0} (v i) (v j) - if i = j then 1 else 0| ≤ 0.0001 := by
    subst len
    --> hJ : l.length ≤ 20;  red : Red o c l.length a μ;  hρ : 1.003 * ↑l.length * r0 ^ 2 < ρ ^ 2
    --> ⊢ ∃ v, (∀ (i : Fin l.length), v i ∈ l) ∧ ∀ (i j : Fin l.length), …
    refine ⟨l.get, l.get_mem, fun i j => ?_⟩
    --> i j : Fin l.length  ⊢ |ip {0} (l.get i) (l.get j) - if i = j then 1 else 0| ≤ 1e-4
    rcases lt_trichotomy i j with k | rfl | k
    --> k : i < j
    · rw [if_neg k.ne, sub_zero]; /-> ⊢ |ip {0} (l.get i) (l.get j)| ≤ 1e-4 -/ exact near.rel_get_of_lt k
    --> ⊢ |ip {0} (l.get i) (l.get i) - if i = i then 1 else 0| ≤ 1e-4
    · rw [if_pos rfl]; /-> ⊢ |ip {0} (l.get i) (l.get i) - 1| ≤ 1e-4 -/ exact (it _ (l.get_mem i)).one
    --> k : j < i
    · rw [if_neg k.ne', sub_zero, ip_comm]; /-> ⊢ |ip {0} (l.get j) (l.get i)| ≤ 1e-4 -/ exact near.rel_get_of_lt k
  have iv (i) := it _ (mem i)
  --> iv : ∀ (i : Fin J), Item o a e r0 (v i)
  have hv (i) : Wc o c (v i) := ⟨⟨(iv i).sm, fun g s r x w => by
    --> i : Fin J;  g : Space → Space;  s : ℝ;  r : Rel c g s;  x : Fin 4 → Space;  w : Space
    --> ⊢ v i (update x 0 (g w)) = s * v i (update x 0 w)
    obtain ⟨hg, rfl⟩ : Iso g ∧ s = 1 := by
      rcases r with r | r | r | r
      --> r : c = 1 ∧ (g = rx ∨ g = ry) ∧ s = 1
      exacts [⟨.inr r.2.1, r.2.2⟩, by omega, by omega, ⟨.inl r.2.1, r.2.2⟩]
    --> ⊢ v i (update x 0 (g w)) = 1 * v i (update x 0 w)
    rw [one_mul, (iv i).inv.one (iv i).sm.g.2 hg]⟩, (iv i).perp⟩
  choose ε e1 e2 res using fun i => (iv i).res
  --> ε : Fin J → ℝ;  e1 : ∀ (i : Fin J), e - 25 ≤ ε i;  e2 : ∀ (i : Fin J), ε i ≤ e
  --> res : ∀ (i : Fin J) (f : Fn), Sm {0} f → (∀ (t : Fin 2), ip {0} (o t) f = 0) → |qa {0} 0 a f (v i) - ε i * ip {0} f (v i)| ≤ r0 * nm {0} f
  have w := h.cl c
  --> w : Cl (Wc o c)
  have bn : Bil (Wc o c) (ip {0}) := (bil_ip _).mono fun _ h => h.1.1
  have bq : Bil (Wc o c) (qa {0} 0 a) := (bil_q (mem_singleton_self 0) a).mono fun _ h => h.1.1
  have J20 : (J : ℝ) ≤ 20 := by exact_mod_cast hJ
  have key (d : Fin J → ℝ) (u) (hu : u = ∑ i, d i • v i) : 0.998 * ∑ i, d i ^ 2 ≤ ip {0} u u ∧ qa {0} 0 a u u ≤ (e + 0.051 + ρ) * ip {0} u u ∧
      ∀ x, Wc o c x → (∀ i, ip {0} x (v i) = 0) → ip {0} u x = 0 ∧ |qa {0} 0 a u x| ≤ ρ * nm {0} u * nm {0} x := by
    have wu : Wc o c u := hu ▸ w.sum _ _ hv
    have l1 : (∑ i, |d i|) ^ 2 ≤ J * ∑ i, d i ^ 2 := by simpa using sq_sum_le_card_mul_sum_sq (s := univ) (f := fun i => |d i|)
    have s0 : 0 ≤ ∑ i, d i ^ 2 := by positivity
    have l2 := l1.trans (mul_le_mul_of_nonneg_right J20 s0)
    --> l2 : (∑ i, |d i|) ^ 2 ≤ 20 * ∑ i, d i ^ 2
    have g1 (i) : |ip {0} u (v i) - d i| ≤ (∑ j, |d j|) * 0.0001 := by
      rw [ip_comm, hu, bn.sum w (hv i) _ _ hv, show d i = ∑ j, d j * if i = j then 1 else 0 by simp, ← sum_sub_distrib, sum_mul]
      --> ⊢ |∑ x, (d x * ip {0} (v i) (v x) - d x * if i = x then 1 else 0)| ≤ ∑ i, |d i| * 1e-4
      exact (abs_sum_le_sum_abs _ _).trans (sum_le_sum fun j _ => by rw [← mul_sub, abs_mul]; gcongr; /-> j : Fin J;  x✝ : j ∈ univ  ⊢ |ip {0} (v i) (v j) - if i = j then 1 else 0| ≤ 1e-4 -/ exact gram i j)
    have g2 (i) : d i ^ 2 - |d i| * ((∑ j, |d j|) * 0.0001) ≤ d i * ip {0} u (v i) := by
      have := mul_le_mul_of_nonneg_left (g1 i) (abs_nonneg (d i))
      --> this : |d i| * |ip {0} u (v i) - d i| ≤ |d i| * ((∑ j, |d j|) * 1e-4)
      rw [← abs_mul] at this; /-> this : |d i * (ip {0} u (v i) - d i)| ≤ |d i| * ((∑ j, |d j|) * 1e-4) -/ linarith [(abs_le.1 this).1]
    have nu : ip {0} u u = ∑ i, d i * ip {0} u (v i) := by rw [← bn.sum w wu _ _ hv, ← hu]
    have n1 : 0.998 * ∑ i, d i ^ 2 ≤ ip {0} u u := by
      have := sum_le_sum fun i (_ : i ∈ univ) => g2 i
      --> this : ∑ i, (d i ^ 2 - |d i| * ((∑ j, |d j|) * 1e-4)) ≤ ∑ i, d i * ip {0} u (v i)
      rw [sum_sub_distrib, ← sum_mul, ← nu] at this; /-> this : ∑ x, d x ^ 2 - (∑ i, |d i|) * ((∑ j, |d j|) * 1e-4) ≤ ip {0} u u -/ linarith
    have l3 : (∑ i, |d i|) * r0 ≤ ρ * nm {0} u := le_of_sq_le_sq (by
      --> ⊢ ((∑ i, |d i|) * r0) ^ 2 ≤ (ρ * nm {0} u) ^ 2
      rw [mul_pow, mul_pow, nm_sq]
      --> ⊢ (∑ i, |d i|) ^ 2 * r0 ^ 2 ≤ ρ ^ 2 * ip {0} u u
      linarith [mul_le_mul_of_nonneg_right l1 (sq_nonneg r0), mul_le_mul hρ.le n1 (by positivity) (sq_nonneg _),
        show 0 ≤ J * r0 ^ 2 * ∑ i, d i ^ 2 by positivity]) (mul_nonneg ρ0.le (nm_nonneg _ _))
    have rs (x) (wx : Wc o c x) : |qa {0} 0 a x u - ∑ i, d i * (ε i * ip {0} x (v i))| ≤ ρ * nm {0} u * nm {0} x := by
      refine le_trans ?_ (mul_le_mul_of_nonneg_right l3 (nm_nonneg _ _))
      --> ⊢ |qa {0} 0 a x u - ∑ i, d i * (ε i * ip {0} x (v i))| ≤ (∑ i, |d i|) * r0 * nm {0} x
      rw [hu, bq.sum w wx _ _ hv, ← sum_sub_distrib, mul_assoc, sum_mul]
      --> ⊢ |∑ x_1, (d x_1 * qa {0} 0 a x (v x_1) - d x_1 * (ε x_1 * ip {0} x (v x_1)))| ≤ ∑ i, |d i| * (r0 * nm {0} x)
      exact (abs_sum_le_sum_abs _ _).trans (sum_le_sum fun j _ => by rw [← mul_sub, abs_mul]; gcongr; /-> j : Fin J;  x✝ : j ∈ univ  ⊢ |qa {0} 0 a x (v j) - ε j * ip {0} x (v j)| ≤ r0 * nm {0} x -/ exact res j x wx.1.1 wx.2)
    refine ⟨n1, ?_, fun x wx z => ⟨by rw [ip_comm, hu, bn.sum w wx _ _ hv]; simp [z], by simpa [z, bq.comm x] using rs x wx⟩⟩
    --> ⊢ qa {0} 0 a u u ≤ (e + 51e-3 + ρ) * ip {0} u u
    have k1 := (abs_le.1 (rs u wu)).2
    --> k1 : qa {0} 0 a u u - ∑ i, d i * (ε i * ip {0} u (v i)) ≤ ρ * nm {0} u * nm {0} u
    have k2 : ∑ i, d i * (ε i * ip {0} u (v i)) ≤ ∑ i, (e * (d i * ip {0} u (v i)) + |d i| * (25 * ((∑ j, |d j|) * 0.0001))) := sum_le_sum fun i _ => by
      --> i : Fin J;  x✝ : i ∈ univ
      --> ⊢ d i * (ε i * ip {0} u (v i)) ≤ e * (d i * ip {0} u (v i)) + |d i| * (25 * ((∑ j, |d j|) * 1e-4))
      linarith [mul_le_mul_of_nonneg_left (g2 i) (sub_nonneg.2 (e2 i)), mul_nonneg (sub_nonneg.2 (e2 i)) (sq_nonneg (d i)),
        mul_le_mul_of_nonneg_right (e1 i) (show 0 ≤ |d i| * ((∑ j, |d j|) * 0.0001) by positivity)]
    rw [sum_add_distrib, ← mul_sum, ← sum_mul, ← nu] at k2
    --> k2 : ∑ i, d i * (ε i * ip {0} u (v i)) ≤ e * ip {0} u u + (∑ i, |d i|) * (25 * ((∑ j, |d j|) * 1e-4))
    rw [mul_assoc, ← sq, nm_sq] at k1
    --> k1 : qa {0} 0 a u u - ∑ i, d i * (ε i * ip {0} u (v i)) ≤ ρ * ip {0} u u
    linarith
  obtain ⟨b, onb, s1, s2⟩ := orthonormal w bn v hv fun d d0 => by
    --> d : Fin J → ℝ;  d0 : d ≠ 0  ⊢ 0 < ip {0} (∑ i, d i • v i) (∑ i, d i • v i)
    obtain ⟨i, hi : d i ≠ 0⟩ := ne_iff.1 d0
    --> i : Fin J;  hi : d i ≠ 0
    have := sum_pos' (f := fun i => d i ^ 2) (fun _ _ => sq_nonneg _) ⟨i, mem_univ i, by positivity⟩
    --> this : 0 < ∑ i, d i ^ 2
    linarith [(key d _ rfl).1]
  --> b : Fin J → Fn;  onb : ∀ (i j : Fin J), ip {0} (b i) (b j) = if i = j then 1 else 0
  --> s1 : ∀ (d : Fin J → ℝ), ∃ c, ∑ i, d i • b i = ∑ i, c i • v i
  --> s2 : ∀ (c : Fin J → ℝ), ∃ d, ∑ i, d i • b i = ∑ i, c i • v i
  have s3 (j) : ∃ d : Fin J → ℝ, b j = ∑ i, d i • v i := by simpa [Pi.single_apply] using s1 (Pi.single j 1)
  have all {P : Fn → Prop} (p : Cl P) (k : ∀ i, P (v i)) (j : ℕ) : P (if h : j < J then b ⟨j, h⟩ else 0) := by
    split_ifs with l
    --> len : l✝.length = J;  it : ∀ f ∈ l✝, Item o a e r0 f;  near : List.Pairwise Near l✝
    --> mem : ∀ (i : Fin J), v i ∈ l✝;  l : j < J  ⊢ P (b ⟨j, l⟩)
    · obtain ⟨d, e⟩ := s3 ⟨j, l⟩; exact e ▸ p.sum _ _ k
    --> len : l✝.length = J;  it : ∀ f ∈ l✝, Item o a e r0 f;  near : List.Pairwise Near l✝
    --> mem : ∀ (i : Fin J), v i ∈ l✝;  l : ¬j < J  ⊢ P 0
    · exact p.zero
  have wb (j) : Wc o c (b j) := by simpa using all w hv j
  refine ⟨J, fun j => if h : j < J then b ⟨j, h⟩ else 0, ⟨⟨all w hv, fun j => by split_ifs <;> simp [onb], fun i j ne => by split_ifs <;> simp [onb, ne]⟩,
    m01.le, fun f wf => ?_⟩, all ⟨fun _ _ _ => rfl, fun a b => Inv.op a b (· + ·), fun c a => Inv.op a a fun x _ => c * x⟩ fun i => (iv i).inv,
    fun f m => (it f m).sm, all (P := (· ∈ Submodule.span ℝ {f | f ∈ l})) ⟨zero_mem _, add_mem, fun c => Submodule.smul_mem _ c⟩ fun i => Submodule.subset_span (mem i)⟩
  --> f : Fn;  wf : Wc o c f
  --> ⊢ (m1 - 1e-6) * ip {0} f f - (m1 - m0) * ∑ j ∈ range J, ip {0} ((fun j => if h : j < J then b ⟨j, h⟩ else 0) j) f ^ 2 ≤ qa {0} 0 a f f
  simp only [sum_range, Fin.is_lt, dif_pos, Fin.eta]
  --> ⊢ (m1 - 1e-6) * ip {0} f f - (m1 - m0) * ∑ x, ip {0} (b x) f ^ 2 ≤ qa {0} 0 a f f
  obtain ⟨d, hd⟩ := s1 fun j => ip {0} (b j) f
  --> d : Fin J → ℝ;  hd : ∑ i, ip {0} (b i) f • b i = ∑ i, d i • v i
  have wu := w.sum univ (fun j => ip {0} (b j) f) wb
  --> wu : Wc o c (∑ i, ip {0} (b i) f • b i)
  have bu (j) : ip {0} (b j) (∑ i, ip {0} (b i) f • b i) = ip {0} (b j) f := by rw [bn.sum w (wb j) _ _ wb]; /-> ⊢ ∑ i, ip {0} (b i) f * ip {0} (b j) (b i) = ip {0} (b j) f -/ simp [onb]
  have nu := bn.sum w wu univ (fun j => ip {0} (b j) f) wb
  --> nu : ip {0} (∑ i, ip {0} (b i) f • b i) (∑ i, ip {0} (b i) f • b i) = ∑ i, ip {0} (b i) f * ip {0} (∑ i, ip {0} (b i) f • b i) (b i)
  generalize ∑ i, ip {0} (b i) f • b i = u at *
  --> u : Fn;  hd : u = ∑ i, d i • v i;  wu : Wc o c u;  bu : ∀ (j : Fin J), ip {0} (b j) u = ip {0} (b j) f
  --> nu : ip {0} u u = ∑ i, ip {0} (b i) f * ip {0} u (b i)
  simp only [ip_comm _ u (b _), bu, ← sq] at nu
  --> nu : ip {0} u u = ∑ x, ip {0} (b x) f ^ 2
  rw [← nu]
  --> ⊢ (m1 - 1e-6) * ip {0} f f - (m1 - m0) * ip {0} u u ≤ qa {0} 0 a f f
  obtain ⟨x, wx, rfl⟩ : ∃ x, Wc o c x ∧ f = (1 : ℝ) • u + x := ⟨(-1 : ℝ) • u + f, w.add (w.smul _ wu) wf, by simp⟩
  --> ⊢ (m1 - 1e-6) * ip {0} (1 • u + x) (1 • u + x) - (m1 - m0) * ip {0} u u ≤ qa {0} 0 a (1 • u + x) (1 • u + x)
  have z (i) : ip {0} x (v i) = 0 := by
    have this (j) : ip {0} x (b j) = 0 := by have := bu j; rw [one_smul, bn.add (wb j) wu wx, ip_comm _ _ x] at this; /-> this : ip {0} (b j) u = ip {0} (b j) u + ip {0} x (b j) -/ linarith
    obtain ⟨d, e⟩ : ∃ d : Fin J → ℝ, ∑ j, d j • b j = v i := by simpa [Pi.single_apply] using s2 (Pi.single i 1)
    rw [← e, bn.sum w wx _ _ wb]; /-> ⊢ ∑ i, d i * ip {0} x (b i) = 0 -/ simp [this]
  have am {t : ℝ} (t0 : 0 < t) (p q : ℝ) : 2 * (ρ * p * q) ≤ t * p ^ 2 + ρ ^ 2 / t * q ^ 2 := by
    field_simp; /-> ⊢ 2 * ρ * p * q * t ≤ p ^ 2 * t ^ 2 + ρ ^ 2 * q ^ 2 -/ nlinarith [sq_nonneg (t * p - ρ * q)]
  have hx : (μ - ρ ^ 2 / (μ - e - 0.051 - ρ)) * ip {0} x x ≤ qa {0} 0 a x x := by
    obtain ⟨k, k0, hk⟩ := red (Fin.cons x v) (Fin.cases wx hv)
    --> k : Fin (J + 1) → ℝ;  k0 : k ≠ 0
    --> hk : μ * ip {0} (∑ i, k i • Fin.cons x v i) (∑ i, k i • Fin.cons x v i) ≤ qa {0} 0 a (∑ i, k i • Fin.cons x v i) (∑ i, k i • Fin.cons x v i)
    rw [Fin.sum_univ_succ] at hk
    --> hk : μ * ip {0} (k 0 • Fin.cons x v 0 + ∑ i, k i.succ • Fin.cons x v i.succ) (k 0 • Fin.cons x v 0 + ∑ i, k i.succ • Fin.cons x v i.succ) ≤ qa {0} 0 a (k 0 • Fin.cons x v 0 + ∑ i, k i.succ • Fin.cons x v i.succ) (k 0 • Fin.cons x v 0 + ∑ i, k i.succ • Fin.cons x v i.succ)
    simp only [Fin.cons_zero, Fin.cons_succ] at hk
    --> hk : μ * ip {0} (k 0 • x + ∑ x, k x.succ • v x) (k 0 • x + ∑ x, k x.succ • v x) ≤ qa {0} 0 a (k 0 • x + ∑ x, k x.succ • v x) (k 0 • x + ∑ x, k x.succ • v x)
    obtain ⟨a1, a2, a3⟩ := key (fun i => k i.succ) _ rfl
    --> a1 : 0.998 * ∑ i, k i.succ ^ 2 ≤ ip {0} (∑ i, k i.succ • v i) (∑ i, k i.succ • v i)
    --> a2 : qa {0} 0 a (∑ i, k i.succ • v i) (∑ i, k i.succ • v i) ≤ (e + 51e-3 + ρ) * ip {0} (∑ i, k i.succ • v i) (∑ i, k i.succ • v i)
    --> a3 : ∀ (x : Fn), Wc o c x → (∀ (i : Fin J), ip {0} x (v i) = 0) → ip {0} (∑ i, k i.succ • v i) x = 0 ∧ |qa {0} 0 a (∑ i, k i.succ • v i) x| ≤ ρ * nm {0} (∑ i, k i.succ • v i) * nm {0} x
    have wy := w.sum univ (fun i => k i.succ) hv
    --> wy : Wc o c (∑ i, k i.succ • v i)
    generalize ∑ i : Fin J, k i.succ • v i = y at *
    --> y : Fn;  hk : μ * ip {0} (k 0 • x + y) (k 0 • x + y) ≤ qa {0} 0 a (k 0 • x + y) (k 0 • x + y)
    --> a1 : 0.998 * ∑ i, k i.succ ^ 2 ≤ ip {0} y y;  a2 : qa {0} 0 a y y ≤ (e + 51e-3 + ρ) * ip {0} y y
    --> a3 : ∀ (x : Fn), Wc o c x → (∀ (i : Fin J), ip {0} x (v i) = 0) → ip {0} y x = 0 ∧ |qa {0} 0 a y x| ≤ ρ * nm {0} y * nm {0} x
    --> wy : Wc o c y
    obtain ⟨a3, a4⟩ := a3 x wx z
    --> a3 : ip {0} y x = 0;  a4 : |qa {0} 0 a y x| ≤ ρ * nm {0} y * nm {0} x
    rw [bn.sq w wx wy, bq.sq w wx wy, bn.comm x y, bq.comm x y, a3] at hk
    --> hk : μ * (k 0 ^ 2 * ip {0} x x + 2 * k 0 * 0 + ip {0} y y) ≤ k 0 ^ 2 * qa {0} 0 a x x + 2 * k 0 * qa {0} 0 a y x + qa {0} 0 a y y
    have ne : k 0 ≠ 0 := fun e0 => by
      --> e0 : k 0 = 0  ⊢ False
      rw [e0] at hk
      --> hk : μ * (0 ^ 2 * ip {0} x x + 2 * 0 * 0 + ip {0} y y) ≤ 0 ^ 2 * qa {0} 0 a x x + 2 * 0 * qa {0} 0 a y x + qa {0} 0 a y y
      have : ip {0} y y ≤ 0 := nonpos_of_mul_nonpos_right (by linarith) g0
      have := (sum_eq_zero_iff_of_nonneg fun (i : Fin J) (_ : i ∈ univ) => sq_nonneg (k i.succ)).1 (le_antisymm (by linarith) (by positivity))
      --> this : ∀ i ∈ univ, k i.succ ^ 2 = 0
      exact k0 (funext (Fin.cases e0 fun i => sq_eq_zero_iff.1 (this i (mem_univ i))))
    have b1 := am g0 (nm {0} y) (|k 0| * nm {0} x)
    --> b1 : 2 * (ρ * nm {0} y * (|k 0| * nm {0} x)) ≤ (μ - e - 51e-3 - ρ) * nm {0} y ^ 2 + ρ ^ 2 / (μ - e - 51e-3 - ρ) * (|k 0| * nm {0} x) ^ 2
    have b2 := mul_le_mul_of_nonneg_left a4 (abs_nonneg (k 0))
    --> b2 : |k 0| * |qa {0} 0 a y x| ≤ |k 0| * (ρ * nm {0} y * nm {0} x)
    rw [mul_pow, sq_abs, nm_sq, nm_sq] at b1
    --> b1 : … ≤ (μ - e - 51e-3 - ρ) * ip {0} y y + ρ ^ 2 / (μ - e - 51e-3 - ρ) * (k 0 ^ 2 * ip {0} x x)
    rw [← abs_mul] at b2
    --> b2 : |k 0 * qa {0} 0 a y x| ≤ |k 0| * (ρ * nm {0} y * nm {0} x)
    exact le_of_mul_le_mul_left (a := k 0 ^ 2) (by linarith [(abs_le.1 b2).2]) (by positivity)
  obtain ⟨a3, a4⟩ := (key d u hd).2.2 x wx z
  --> a3 : ip {0} u x = 0;  a4 : |qa {0} 0 a u x| ≤ ρ * nm {0} u * nm {0} x
  have b1 := am (sub_pos.2 t0) (nm {0} u) (nm {0} x)
  --> b1 : 2 * (ρ * nm {0} u * nm {0} x) ≤ (μ0 - m0) * nm {0} u ^ 2 + ρ ^ 2 / (μ0 - m0) * nm {0} x ^ 2
  rw [nm_sq, nm_sq] at b1
  --> b1 : 2 * (ρ * nm {0} u * nm {0} x) ≤ (μ0 - m0) * ip {0} u u + ρ ^ 2 / (μ0 - m0) * ip {0} x x
  rw [bn.sq w wu wx, bq.sq w wu wx, a3]
  --> ⊢ (m1 - 1e-6) * (1 ^ 2 * ip {0} u u + 2 * 1 * 0 + ip {0} x x) - (m1 - m0) * ip {0} u u ≤ 1 ^ 2 * qa {0} 0 a u u + 2 * 1 * qa {0} 0 a u x + qa {0} 0 a x x
  linarith [(abs_le.1 a4).1, lo.all ⟨⟨wu.1.1, cls0 _ _⟩, wu.2⟩, mul_le_mul_of_nonneg_right hm.le (ip_nonneg {0} x), ip_nonneg {0} x, ip_nonneg {0} u]

variable {lm lh : List Fn} {X : Fn}
def Sp (l : List Fn) (f : Fn) : Prop := f ∈ Submodule.span ℝ {f | f ∈ l}
lemma Sp.mem (h : F ∈ lm) : Sp lm F := Submodule.subset_span h
lemma Sp.add (a : Sp lm F) (b : Sp lm G) : Sp lm (F + G) := Submodule.add_mem _ a b
lemma Sp.cmul (c : ℝ) (a : Sp lm F) : Sp lm (cst c * F) := Submodule.smul_mem _ c a
def Pu (i : Fin 4) (F G : Fn) : Prop := put i F = G
lemma Pu.add {i} (a : Pu i F F1) (b : Pu i G F2) : Pu i (F + G) (F1 + F2) := by rw [← a, ← b]; /-> ⊢ Pu i (F + G) (put i F + put i G) -/ rfl
lemma Pu.sub {i} (a : Pu i F F1) (b : Pu i G F2) : Pu i (F - G) (F1 - F2) := by rw [← a, ← b]; /-> ⊢ Pu i (F - G) (put i F - put i G) -/ rfl
lemma Pu.mul {i} (a : Pu i F F1) (b : Pu i G F2) : Pu i (F * G) (F1 * F2) := by rw [← a, ← b]; /-> ⊢ Pu i (F * G) (put i F * put i G) -/ rfl
lemma Pu.cst (i) (c : ℝ) : Pu i (cst c) (cst c) := rfl
lemma Pu.lst (i) (L : ℕ) : Pu i (lst L 0 0 0) (lst L i i i) := put_lst L i

def Null (o : Fin 2 → Fn) (lm lh : List Fn) (X : Fn) : Prop := ∀ y, Van o lm lh y → ip univ (fn y) X = 0
lemma null_main {c : ℝ} (k : Cs K c) (s : Sp lm G) (a : put 1 (o 1) = F1) (b : Pu 2 G F2) (d : put 0 (o 0) = F3) (e : put 3 (o 0) = F4) :
    Null o lm lh (K * (F1 * (F2 * (F3 * F4)))) := fun y z => by
  --> ⊢ ip univ (fn y) (K * (F1 * (F2 * (F3 * F4)))) = 0
  rw [k, ← a, ← b, ← d, ← e, cst_mul, ip_smul, ← det4, z.1 G s, mul_zero]
lemma null_hole {c : ℝ} (k : Cs K c) (t : Sp lh F) (s : Sp lh G) (a : Pu 1 F F1) (b : Pu 2 G F2) (d : put 0 (o 0) = F3) (e : put 3 (o 0) = F4) :
    Null o lm lh (K * (F1 * (F2 * (F3 * F4)))) := fun y z => by
  --> ⊢ ip univ (fn y) (K * (F1 * (F2 * (F3 * F4)))) = 0
  rw [k, ← a, ← b, ← d, ← e, cst_mul, ip_smul, ← det4, z.2 F t G s, mul_zero]

def US (o : Fin 2 → Fn) (lm lh : List Fn) (U : ℝ) (Φ R : Fn) (b k : Prof) : Prop :=
  St (asym Φ) (asym R) U ∧ ∃ ρ, Du o ρ b k ∧ ∀ y, Anti y → Van o lm lh y → ip univ (fn y) (asym R) = ip univ (fn y) ρ
lemma US.mk0 (s : St (asym Φ) (asym R) U) (d : Du o (asym R) b k) : US o lm lh U Φ R b k := ⟨s, _, d, fun _ _ _ => rfl⟩
lemma US.mk1 (H : S = univ) (s : St (asym Φ) (asym (R + X)) U) (d : Du o (asym R) b k) (g : Good S 0 X) (n : Null o lm lh X) : US o lm lh U Φ (R + X) b k :=
  ⟨s, _, d, fun y a z => by subst H; rw [asym_add, ip_add y.s.g1 d.d g.1.asym.up, ip_asym a g.1.up, n y z]; /-> g : Good univ 0 X  ⊢ ip univ (fn y) (asym R) + 6 * 0 = ip univ (fn y) (asym R) -/ ring⟩

lemma det4_span (h : Orb o) (y : VV) (s : ∀ f ∈ lm, Sm {0} f) (sf : Sm {0} F) (z : ∀ g ∈ lm, ip univ (fn y) (det4 (o 0) F g) = 0) :
    ∀ g ∈ Submodule.span ℝ {f | f ∈ lm}, Sm {0} g ∧ ip univ (fn y) (det4 (o 0) F g) = 0 := by
  intro g m
  --> g : Fn;  m : g ∈ Submodule.span ℝ {f | f ∈ lm}
  induction m using Submodule.span_induction with
  --> m : g ∈ {f | f ∈ lm}
  | mem g m => exact ⟨s g m, z g m⟩
  --> ⊢ Sm {0} 0 ∧ ip univ (fn y) (det4 (o 0) F 0) = 0
  | zero => exact ⟨sm_zero, by simp [det4, show put 2 0 = 0 from rfl]⟩
  | add f g _ _ a b =>
    --> f : Fn;  hx✝ : f ∈ Submodule.span ℝ {f | f ∈ lm};  a : Sm {0} f ∧ ip univ (fn y) (det4 (o 0) F f) = 0
    --> b : Sm {0} g ∧ ip univ (fn y) (det4 (o 0) F g) = 0
    --> ⊢ Sm {0} (f + g) ∧ ip univ (fn y) (det4 (o 0) F (f + g)) = 0
    refine ⟨a.1.add b.1, ?_⟩
    --> ⊢ ip univ (fn y) (det4 (o 0) F (f + g)) = 0
    rw [show det4 (o 0) F (f + g) = det4 (o 0) F f + det4 (o 0) F g by funext x; simp only [det4, put, Pi.add_apply, Pi.mul_apply]; /-> x : Om  ⊢ (F fun x_1 => x 1) * (((f fun x_1 => x 2) + g fun x_1 => x 2) * ((o 0 fun x_1 => x 0) * o 0 fun x_1 => x 3)) = (F fun x_1 => x 1) * ((f fun x_1 => x 2) * ((o 0 fun x_1 => x 0) * o 0 fun x_1 => x 3)) + (F fun x_1 => x 1) * ((g fun x_1 => x 2) * ((o 0 fun x_1 => x 0) * o 0 fun x_1 => x 3)) -/ ring,
      (bil_ip _).add y.s (sm_det4 (h.sm 0) sf a.1) (sm_det4 (h.sm 0) sf b.1), a.2, b.2, add_zero]
  | smul c f _ a =>
    --> c : ℝ;  f : Fn;  hx✝ : f ∈ Submodule.span ℝ {f | f ∈ lm}
    --> a : Sm {0} f ∧ ip univ (fn y) (det4 (o 0) F f) = 0
    --> ⊢ Sm {0} (c • f) ∧ ip univ (fn y) (det4 (o 0) F (c • f)) = 0
    refine ⟨a.1.smul c, ?_⟩
    --> ⊢ ip univ (fn y) (det4 (o 0) F (c • f)) = 0
    rw [show det4 (o 0) F (c • f) = c • det4 (o 0) F f by funext x; simp only [det4, put, Pi.smul_apply, Pi.mul_apply, smul_eq_mul]; ring, ip_smul, a.2, mul_zero]

lemma van_fun (h : Orb o) (sm : ∀ f ∈ lm, Sm {0} f) (sh : ∀ f ∈ lh, Sm {0} f) (len : lh.length = 3) :
    ∃ L : Fin lm.length ⊕ Fin 3 → VV →ₗ[ℝ] ℝ, ∀ y, Anti y → (∀ j, L j y = 0) → Van o lm lh y := by
  obtain ⟨A, B, C, rfl⟩ := List.length_eq_three.1 len
  --> A B C : Fn;  sh : ∀ f ∈ [A, B, C], Sm {0} f;  len : [A, B, C].length = 3
  --> ⊢ ∃ L, ∀ (y : VV), Anti y → (∀ (j : Fin lm.length ⊕ Fin 3), (L j) y = 0) → Van o lm [A, B, C] y
  let X {f g} (a : Sm {0} f) (b : Sm {0} g) : VV →ₗ[ℝ] ℝ := NN.flip (vec _ (sm_det4 (h.sm 0) a b))
  have sa := sh A (by simp); have sb := sh B (by simp); have sc := sh C (by simp)
  --> sa : Sm {0} A;  sb : Sm {0} B;  sc : Sm {0} C
  refine ⟨Sum.elim (fun i => X (h.sm 1) (sm _ (lm.get_mem i))) ![X sa sb, X sa sc, X sb sc], fun y an z => ?_⟩
  --> y : VV;  an : Anti y
  --> z : ∀ (j : Fin lm.length ⊕ Fin 3), (Sum.elim (fun i => X ⋯ ⋯) ![X sa sb, X sa sc, X sb sc] j) y = 0
  have sw {f g} (a : Sm {0} f) (b : Sm {0} g) : ip univ (fn y) (det4 (o 0) f g) = -ip univ (fn y) (det4 (o 0) g f) := by
    rw [← ip_pmu y.s.g1 (sm_det4 (h.sm 0) a b).g1 (Equiv.swap 1 2), ← fn_PM, an 1 2 (by decide) (by decide) (by decide), map_neg, neg_ip]
    --> ⊢ -ip univ (fn y) (pm (Equiv.swap 1 2) (det4 (o 0) f g)) = -ip univ (fn y) (det4 (o 0) g f)
    congr 2; funext x; simp [det4, pm, put, Equiv.swap_apply_def]; /-> x : Om  ⊢ (f fun x_1 => x 2) * ((g fun x_1 => x 1) * ((o 0 fun x_1 => x 0) * o 0 fun x_1 => x 3)) = (g fun x_1 => x 1) * ((f fun x_1 => x 2) * ((o 0 fun x_1 => x 0) * o 0 fun x_1 => x 3)) -/ ring
  refine ⟨fun g m => (det4_span h y sm (h.sm 1) (fun g m => ?_) g m).2, fun f mf g mg => ?_⟩
  --> m✝ : g✝ ∈ Submodule.span ℝ {f | f ∈ lm};  g : Fn;  m : g ∈ lm
  --> ⊢ ip univ (fn y) (det4 (o 0) (o 1) g) = 0
  · obtain ⟨i, rfl⟩ := List.get_of_mem m; /-> m✝ : g ∈ Submodule.span ℝ {f | f ∈ lm};  i : Fin lm.length;  m : lm.get i ∈ lm  ⊢ ip univ (fn y) (det4 (o 0) (o 1) (lm.get i)) = 0 -/ exact z (.inl i)
  --> f : Fn;  mf : f ∈ Submodule.span ℝ {f | f ∈ [A, B, C]};  g : Fn
  --> mg : g ∈ Submodule.span ℝ {f | f ∈ [A, B, C]}  ⊢ ip univ (fn y) (det4 (o 0) f g) = 0
  have z0 : ip univ (fn y) (det4 (o 0) A B) = 0 := z (.inr 0)
  have z1 : ip univ (fn y) (det4 (o 0) A C) = 0 := z (.inr 1)
  have z2 : ip univ (fn y) (det4 (o 0) B C) = 0 := z (.inr 2)
  have k (g) (m : g ∈ [A, B, C]) := det4_span h y sh (sh g m) (fun f n => by
    --> mf : f✝ ∈ Submodule.span ℝ {f | f ∈ [A, B, C]};  mg : g✝ ∈ Submodule.span ℝ {f | f ∈ [A, B, C]}
    --> m : g ∈ [A, B, C];  n : f ∈ [A, B, C]  ⊢ ip univ (fn y) (det4 (o 0) g f) = 0
    simp only [List.mem_cons, List.not_mem_nil, or_false] at m n
    --> m : g = A ∨ g = B ∨ g = C;  n : f = A ∨ f = B ∨ f = C
    have := sw sa sa; have := sw sb sb; have := sw sc sc; have := sw sa sb; have := sw sa sc; have := sw sb sc
    --> this✝⁴ : ip univ (fn y) (det4 (o 0) A A) = -ip univ (fn y) (det4 (o 0) A A)
    --> this✝³ : ip univ (fn y) (det4 (o 0) B B) = -ip univ (fn y) (det4 (o 0) B B)
    --> this✝² : ip univ (fn y) (det4 (o 0) C C) = -ip univ (fn y) (det4 (o 0) C C)
    --> this✝¹ : ip univ (fn y) (det4 (o 0) A B) = -ip univ (fn y) (det4 (o 0) B A)
    --> this✝ : ip univ (fn y) (det4 (o 0) A C) = -ip univ (fn y) (det4 (o 0) C A)
    --> this : ip univ (fn y) (det4 (o 0) B C) = -ip univ (fn y) (det4 (o 0) C B)
    rcases m with rfl | rfl | rfl <;> rcases n with rfl | rfl | rfl <;> linarith) f mf
  --> k : ∀ g ∈ [A, B, C], Sm {0} f ∧ ip univ (fn y) (det4 (o 0) g f) = 0
  have sf := (k A (by simp)).1
  --> sf : Sm {0} f
  exact (det4_span h y sh sf (fun g m => by rw [sw sf (sh g m), (k g m).2, neg_zero]) g mg).2

lemma Ham_comm (U : ℝ) (u w : VV) : (Ham - U • NN) u w = (Ham - U • NN) w u := by
  have a (i) : HH i u w = HH i w u := (bil_h (mem_univ i)).comm _ _
  have b (i j) : WW i j u w = WW i j w u := by simp only [WW, Bil.bf_apply, ip]; congr 1; /-> ⊢ fn u * (cw i j * fn w) = fn w * (cw i j * fn u) -/ ring
  simp only [Ham, LinearMap.sub_apply, LinearMap.add_apply, LinearMap.smul_apply, LinearMap.sum_apply, a, b, NN_comm u w]

def cmp (v r : ℕ → ℕ → ℝ) (k l : ℕ) : ℝ :=
  if k = l then v k k - r k k - 0.0000000001 else -(|v (max k l) (min k l)| + r (max k l) (min k l))
lemma cmp_le {n : ℕ} {v r : ℕ → ℕ → ℝ} {q : Fin n → Fin n → ℝ} (sy : ∀ k l, q k l = q l k) (h : ∀ k l : Fin n, l ≤ k → |q k l - v k l| ≤ r k l) (c : Fin n → ℝ) :
    ∑ k : Fin n, ∑ l : Fin n, |c k| * cmp v r k l * |c l| + 0.0000000001 * ∑ k, c k ^ 2 ≤ ∑ k, ∑ l, c k * q k l * c l := by
  rw [mul_sum, ← sum_add_distrib]
  --> ⊢ ∑ x, (∑ l, |c x| * cmp v r ↑x ↑l * |c l| + 1e-10 * c x ^ 2) ≤ ∑ k, ∑ l, c k * q k l * c l
  refine sum_le_sum fun k _ => ?_
  --> k : Fin n;  x✝ : k ∈ univ
  --> ⊢ ∑ l, |c k| * cmp v r ↑k ↑l * |c l| + 1e-10 * c k ^ 2 ≤ ∑ l, c k * q k l * c l
  rw [show 0.0000000001 * c k ^ 2 = ∑ l, if k = l then 0.0000000001 * c k ^ 2 else 0 by simp, ← sum_add_distrib]
  --> ⊢ ∑ x, (|c k| * cmp v r ↑k ↑x * |c x| + if k = x then 1e-10 * c k ^ 2 else 0) ≤ ∑ l, c k * q k l * c l
  refine sum_le_sum fun l _ => ?_
  --> l : Fin n;  x✝ : l ∈ univ
  --> ⊢ (|c k| * cmp v r ↑k ↑l * |c l| + if k = l then 1e-10 * c k ^ 2 else 0) ≤ c k * q k l * c l
  simp only [cmp, Fin.val_inj]; split_ifs with e
  --> e : k = l  ⊢ |c k| * (v ↑k ↑k - r ↑k ↑k - 1e-10) * |c l| + 1e-10 * c k ^ 2 ≤ c k * q k l * c l
  · subst e; rw [mul_right_comm, abs_mul_abs_self]; /-> ⊢ c k * c k * (v ↑k ↑k - r ↑k ↑k - 1e-10) + 1e-10 * c k ^ 2 ≤ c k * q k k * c k -/ nlinarith [mul_le_mul_of_nonneg_left (abs_le.1 (h k k le_rfl)).1 (sq_nonneg (c k))]
  --> e : ¬k = l
  --> ⊢ |c k| * -(|v (max ↑k ↑l) (min ↑k ↑l)| + r (max ↑k ↑l) (min ↑k ↑l)) * |c l| + 0 ≤ c k * q k l * c l
  rw [add_zero]; apply off_le
  --> ⊢ |q k l| ≤ |v (max ↑k ↑l) (min ↑k ↑l)| + r (max ↑k ↑l) (min ↑k ↑l)
  rcases le_total l k with e | e
  --> e : l ≤ k
  · rw [max_eq_left (Fin.le_def.1 e), min_eq_right (Fin.le_def.1 e)]; /-> ⊢ |q k l| ≤ |v ↑k ↑l| + r ↑k ↑l -/ linarith [h k l e, abs_sub_abs_le_abs_sub (q k l) (v k l)]
  --> e : k ≤ l
  · rw [max_eq_right (Fin.le_def.1 e), min_eq_left (Fin.le_def.1 e), sy]; /-> ⊢ |q l k| ≤ |v ↑l ↑k| + r ↑l ↑k -/ linarith [h l k e, abs_sub_abs_le_abs_sub (q l k) (v l k)]

theorem lower (h : Orb o) (H : Counts) (w : h.WB) (mo : Moment (o 0)) {n : ℕ} {μ0 : ℝ} (em : Expl o 4 (Numerics.slope 3) μ0 (Numerics.level 16) lm)
    (eh : Expl o 1 (Numerics.slope 1) (Numerics.level 17) (Numerics.level 18) lh) (l1 : lm.length = n) (l2 : lh.length = 3)
    (Φ R : ℕ → Fn) (pb pk : ℕ → Prof) (v r : ℕ → ℕ → ℝ) (hu : ∀ k < n, US o lm lh U (Φ k) (R k) (pb k) (pk k))
    (he : ∀ k < n, ∀ l < k + 1, En (Φ k) (R l) (v k l) (r k l))
    (fl : ∀ x < 3, ∀ y < 3, ∀ z < 3, ∀ w < 3, U < Numerics.floor x y z w)
    (psd : Numerics.psd n fun k l => cmp v r k l - sum81 fun x y z w => pb k x y z w * pb l x y z w / (Numerics.floor x y z w - U) +
      pk k x y z w * pk l x y z w / Numerics.slope (Numerics.kind x y z w)) : ∀ e ∈ LS, U + 224 / 3 ≤ e := by
  rintro e ⟨ψ, hψ⟩
  --> e : ℝ;  ψ : Fin (3 + 1) → Fn
  --> hψ : ∀ (c : Fin (3 + 1) → ℝ), ∑ a, c a ^ 2 = 1 → states.IsState (∑ a, c a • ψ a) ∧ states.energy (∑ a, c a • ψ a) ≤ e
  choose t ht it using fun a => state_vec (F := ψ a) (by simpa [Pi.single_apply] using (hψ (Pi.single a 1) (by simp [Pi.single_apply])).1)
  --> t : Fin (3 + 1) → VV;  ht : ∀ (a : Fin (3 + 1)), fn (t a) = ψ a
  --> it : ∀ (a : Fin (3 + 1)), Inv (fn (t a)) ∧ Anti (t a)
  choose st ρ du nul using fun k : Fin n => hu k k.2
  --> st : ∀ (k : Fin n), St (asym (Φ ↑k)) (asym (R ↑k)) U;  ρ : Fin n → Fn
  --> du : ∀ (k : Fin n), Du o (ρ k) (pb ↑k) (pk ↑k)
  --> nul : ∀ (k : Fin n) (y : VV), Anti y → Van o lm lh y → ip univ (fn y) (asym (R ↑k)) = ip univ (fn y) (ρ k)
  set u : Fin n → VV := fun k => vec _ (st k).sm
  have qu (y k) : (Ham - U • NN) y (u k) = ip univ (fn y) (asym (R k)) := by rw [(st k).ham]; /-> ⊢ ip univ (fn y) (asym (R ↑k)) + (U - U) * ip univ (fn y) (asym (Φ ↑k)) = ip univ (fn y) (asym (R ↑k)) -/ ring
  have qc := Ham_comm U
  --> qc : ∀ (u w : VV), ((Ham - U • NN) u) w = ((Ham - U • NN) w) u
  have en (y : VV) : (Ham - U • NN) y y = states.energy (fn y) - (U + 224 / 3) * ∫ x, fn y x ^ 2 := by
    rw [(energy_eq y).1, (energy_eq y).2]; simp only [LinearMap.sub_apply, LinearMap.smul_apply, smul_eq_mul]; /-> ⊢ (Ham y) y - U * (NN y) y = (Ham y) y + 224 / 3 * (NN y) y - (U + 224 / 3) * (NN y) y -/ ring
  generalize hB : Ham - U • NN = B at qu qc en
  --> B : BF;  hB : Ham - U • NN = B
  --> qu : ∀ (y : VV) (k : Fin n), (B y) (u k) = ip univ (fn y) (asym (R ↑k))
  --> qc : ∀ (u w : VV), (B u) w = (B w) u
  --> en : ∀ (y : VV), (B y) y = states.energy (fn y) - (U + 224 / 3) * ∫ (x : Om), fn y x ^ 2
  obtain ⟨L, hL⟩ := van_fun h (let ⟨_, _, _, _, s, _⟩ := em; s) (let ⟨_, _, _, _, s, _⟩ := eh; s) l2
  --> L : Fin lm.length ⊕ Fin 3 → VV →ₗ[ℝ] ℝ
  --> hL : ∀ (y : VV), Anti y → (∀ (j : Fin lm.length ⊕ Fin 3), (L j) y = 0) → Van o lm lh y
  obtain ⟨x, x0, hx⟩ := exists_kernel (ι := Fin (3 + 1) ⊕ Fin n) univ (by simp; omega) fun j i => L j (Sum.elim t u i)
  --> x : Fin (3 + 1) ⊕ Fin n → ℝ;  x0 : x ≠ 0;  hx : ∀ k ∈ univ, ∑ i, x i * (L k) (Sum.elim t u i) = 0
  have cl : Cl fun y : VV => Inv (fn y) ∧ Anti y := ⟨⟨fun _ _ _ => rfl, fun _ _ _ _ _ => by simp⟩,
    fun a b => ⟨a.1.op b.1 (· + ·), fun i j p q r => by rw [map_add, a.2 i j p q r, b.2 i j p q r, neg_add]⟩,
    fun c a => ⟨a.1.op a.1 fun x _ => c * x, fun i j p q r => by rw [map_smul, a.2 i j p q r, smul_neg]⟩⟩
  obtain ⟨iy, an⟩ := cl.sum univ x (v := Sum.elim t u) (Sum.forall.2 ⟨it, fun k => ⟨(st k).lap.choose_spec.1.inv, (st k).anti⟩⟩)
  --> iy : Inv (fn (∑ i, x i • Sum.elim t u i));  an : Anti (∑ i, x i • Sum.elim t u i)
  have van := hL _ an fun j => by simpa only [map_sum, map_smul, smul_eq_mul] using hx j (mem_univ j)
  --> van : Van o lm lh (∑ i, x i • Sum.elim t u i)
  have ey := Fintype.sum_sum_type fun i => x i • Sum.elim t u i
  --> ey : ∑ x_1, x x_1 • Sum.elim t u x_1 = ∑ a₁, x (Sum.inl a₁) • Sum.elim t u (Sum.inl a₁) + ∑ a₂, x (Sum.inr a₂) • Sum.elim t u (Sum.inr a₂)
  generalize ∑ i, x i • Sum.elim t u i = y at iy an van ey
  --> y : VV;  iy : Inv (fn y);  an : Anti y;  van : Van o lm lh y
  --> ey : y = ∑ a₁, x (Sum.inl a₁) • Sum.elim t u (Sum.inl a₁) + ∑ a₂, x (Sum.inr a₂) • Sum.elim t u (Sum.inr a₂)
  simp only [Sum.elim_inl, Sum.elim_inr] at ey
  --> ey : y = ∑ a₁, x (Sum.inl a₁) • t a₁ + ∑ a₂, x (Sum.inr a₂) • u a₂
  obtain ⟨d, c, rfl⟩ : ∃ d c, x = Sum.elim d c := ⟨_, _, (Sum.elim_comp_inl_inr x).symm⟩
  simp only [Sum.elim_inl, Sum.elim_inr] at ey
  --> ey : y = ∑ a₁, d a₁ • t a₁ + ∑ a₂, c a₂ • u a₂
  have pa := h.partA H w mo em eh iy an van
  --> pa : ∑ α, (at4 Numerics.floor α * (NN ((h.A α) y)) ((h.A α) y) + Numerics.slope (at4 Numerics.kind α) * Tq α ((h.A α) y)) ≤ (Ham y) y
  have k1 := cmp_le (v := v) (r := r) (q := fun k l => B (u k) (u l)) (fun _ _ => qc _ _)
    (fun k l e => by rw [qu]; exact (he k k.2 l (Nat.lt_succ_of_le e)).2.2) c
  --> k1 : ∑ k, ∑ l, |c k| * cmp v r ↑k ↑l * |c l| + 1e-10 * ∑ k, c k ^ 2 ≤ ∑ k, ∑ l, c k * (B (u k)) (u l) * c l
  rw [← bf_sum] at k1
  --> k1 : ∑ k, ∑ l, |c k| * cmp v r ↑k ↑l * |c l| + 1e-10 * ∑ k, c k ^ 2 ≤ (B (∑ k, c k • u k)) (∑ k, c k • u k)
  have k2 := compare psd c
  --> k2 : 0 ≤ ∑ k, ∑ l, |c k| * (cmp v r ↑k ↑l - sum81 fun x y z w => pb (↑k) x y z w * pb (↑l) x y z w / (Numerics.floor x y z w - U) + pk (↑k) x y z w * pk (↑l) x y z w / Numerics.slope (Numerics.kind x y z w)) * |c l|
  set P : Al → ℝ := fun α => ∑ k, |c k| * at4 (pb k) α
  set K : Al → ℝ := fun α => ∑ k, |c k| * at4 (pk k) α
  have k2 : ∑ α, (P α * P α / (at4 Numerics.floor α - U) + K α * K α / Numerics.slope (at4 Numerics.kind α)) ≤ ∑ k : Fin n, ∑ l : Fin n, |c k| * cmp v r k l * |c l| := by
    simp only [mul_sub _ (cmp _ _ _ _), sub_mul, sum_sub_distrib, sub_nonneg, ← sum81_eq] at k2
    --> k2 : ∑ x, ∑ x_1, (|c x| * ∑ α, at4 (fun x_2 y z w => pb (↑x) x_2 y z w * pb (↑x_1) x_2 y z w / (Numerics.floor x_2 y z w - U) + pk (↑x) x_2 y z w * pk (↑x_1) x_2 y z w / Numerics.slope (Numerics.kind x_2 y z w)) α) * |c x_1| ≤ ∑ x, ∑ x_1, |c x| * cmp v r ↑x ↑x_1 * |c x_1|
    refine le_of_eq_of_le ?_ k2
    --> ⊢ … = ∑ x, ∑ x_1, (|c x| * ∑ α, at4 (fun x_2 y z w => pb (↑x) x_2 y z w * pb (↑x_1) x_2 y z w / (Numerics.floor x_2 y z w - U) + pk (↑x) x_2 y z w * pk (↑x_1) x_2 y z w / Numerics.slope (Numerics.kind x_2 y z w)) α) * |c x_1|
    simp only [P, K, sum_mul_sum, sum_div, ← sum_add_distrib]
    --> ⊢ ∑ x, ∑ x_1, ∑ x_2, (|c x_1| * at4 (pb ↑x_1) x * (|c x_2| * at4 (pb ↑x_2) x) / (at4 Numerics.floor x - U) + |c x_1| * at4 (pk ↑x_1) x * (|c x_2| * at4 (pk ↑x_2) x) / Numerics.slope (at4 Numerics.kind x)) = …
    rw [sum_comm]; refine sum_congr rfl fun k _ => ?_
    --> k : Fin n;  x✝ : k ∈ univ
    --> ⊢ ∑ x, ∑ x_1, (|c k| * at4 (pb ↑k) x * (|c x_1| * at4 (pb ↑x_1) x) / (at4 Numerics.floor x - U) + |c k| * at4 (pk ↑k) x * (|c x_1| * at4 (pk ↑x_1) x) / …) = ∑ x, (|c k| * ∑ α, at4 (fun x_1 y z w => pb (↑k) x_1 y z w * pb (↑x) x_1 y z w / (Numerics.floor x_1 y z w - U) + pk (↑k) x_1 y z w * pk (↑x) x_1 y z w / Numerics.slope (Numerics.kind x_1 y z w)) α) * |c x|
    rw [sum_comm]; refine sum_congr rfl fun l _ => ?_
    --> l : Fin n;  x✝ : l ∈ univ
    --> ⊢ ∑ x, (|c k| * at4 (pb ↑k) x * (|c l| * at4 (pb ↑l) x) / (at4 Numerics.floor x - U) + |c k| * at4 (pk ↑k) x * (|c l| * at4 (pk ↑l) x) / …) = (|c k| * ∑ α, at4 (fun x y z w => pb (↑k) x y z w * pb (↑l) x y z w / (Numerics.floor x y z w - U) + pk (↑k) x y z w * pk (↑l) x y z w / Numerics.slope (Numerics.kind x y z w)) α) * |c l|
    rw [mul_sum, sum_mul]; /-> ⊢ … = ∑ i, |c k| * at4 … i * |c l| -/ exact sum_congr rfl fun α _ => by simp only [at4]; /-> α : Al;  x✝ : α ∈ univ  ⊢ (long) -/ ring
  have k3 : B y (∑ k, c k • u k) ≤ ∑ α, (P α * nm univ (fn (h.A α y)) + K α * √(Tq α (h.A α y))) := by
    simp only [P, K, sum_mul, ← sum_add_distrib, map_sum, map_smul, qu, nul _ y an van]
    --> ⊢ ∑ x, c x • ip univ (fn y) (ρ x) ≤ ∑ x, ∑ x_1, (|c x_1| * at4 (pb ↑x_1) x * nm univ (fn ((h.A x) y)) + |c x_1| * at4 (pk ↑x_1) x * √(Tq x ((h.A x) y)))
    rw [sum_comm]; refine sum_le_sum fun k _ => ?_
    --> k : Fin n;  x✝ : k ∈ univ
    --> ⊢ c k • ip univ (fn y) (ρ k) ≤ ∑ x, (|c k| * at4 (pb ↑k) x * nm univ (fn ((h.A x) y)) + |c k| * at4 (pk ↑k) x * √(Tq x ((h.A x) y)))
    rw [h.ip_sum y (du k).d, smul_sum]; refine sum_le_sum fun α _ => (le_abs_self _).trans ?_
    --> α : Al;  x✝ : α ∈ univ
    --> ⊢ |c k • ip univ (fn ((h.A α) y)) (ρ k)| ≤ |c k| * at4 (pb ↑k) α * nm univ (fn ((h.A α) y)) + |c k| * at4 (pk ↑k) α * √(Tq α ((h.A α) y))
    rw [smul_eq_mul, abs_mul]; /-> ⊢ |c k| * |ip univ (fn ((h.A α) y)) (ρ k)| ≤ … -/ linarith [mul_le_mul_of_nonneg_left ((du k).le α _ (h.sec α y)) (abs_nonneg (c k))]
  have am {t : ℝ} (t0 : 0 < t) (p q : ℝ) : 2 * (p * q) ≤ p * p / t + t * q ^ 2 := by field_simp; /-> ⊢ 2 * p * q * t ≤ p ^ 2 + q ^ 2 * t ^ 2 -/ nlinarith [sq_nonneg (p - t * q)]
  have k4 := sum_le_sum fun α (_ : α ∈ univ) => add_le_add
    (am (t := at4 Numerics.floor α - U) (sub_pos.2 (fl _ (α 0).2 _ (α 1).2 _ (α 2).2 _ (α 3).2)) (P α) (nm univ (fn (h.A α y))))
    (am (reduced_pos (H.1 _ (kind_lt α)) (by omega)) (K α) √(Tq α (h.A α y)))
  --> k4 : ∑ i, (2 * (P i * nm univ (fn ((h.A i) y))) + 2 * (K i * √(Tq i ((h.A i) y)))) ≤ ∑ i, (P i * P i / (at4 Numerics.floor i - U) + (at4 Numerics.floor i - U) * nm univ (fn ((h.A i) y)) ^ 2 + (K i * K i / Numerics.slope (at4 Numerics.kind i) + Numerics.slope (at4 Numerics.kind i) * √(Tq i ((h.A i) y)) ^ 2))
  have nn (y : VV) : nm univ (fn y) ^ 2 = NN y y := nm_sq _ _
  simp only [nn, Real.sq_sqrt (Tq_nonneg _ _), sum_add_distrib, sub_mul, sum_sub_distrib, ← mul_sum, h.sumN] at k4 k3 k2 pa
  --> k4 : 2 * ∑ i, P i * nm univ (fn ((h.A i) y)) + 2 * ∑ i, K i * √(Tq i ((h.A i) y)) ≤ ∑ x, P x * P x / (at4 Numerics.floor x - U) + (∑ x, at4 Numerics.floor x * (NN ((h.A x) y)) ((h.A x) y) - U * (NN y) y) + (∑ x, K x * K x / Numerics.slope (at4 Numerics.kind x) + ∑ x, Numerics.slope (at4 Numerics.kind x) * Tq x ((h.A x) y))
  --> k3 : (B y) (∑ k, c k • u k) ≤ ∑ x, P x * nm univ (fn ((h.A x) y)) + ∑ x, K x * √(Tq x ((h.A x) y))
  --> k2 : ∑ x, P x * P x / (at4 Numerics.floor x - U) + ∑ x, K x * K x / Numerics.slope (at4 Numerics.kind x) ≤ …
  --> pa : ∑ x, at4 Numerics.floor x * (NN ((h.A x) y)) ((h.A x) y) + ∑ x, Numerics.slope (at4 Numerics.kind x) * Tq x ((h.A x) y) ≤ (Ham y) y
  have by_ : B y y = Ham y y - U * NN y y := by rw [← hB]; /-> ⊢ ((Ham - U • NN) y) y = (Ham y) y - U * (NN y) y -/ rfl
  have fin : 0.0000000001 * ∑ k, c k ^ 2 ≤ B (∑ a, d a • t a) (∑ a, d a • t a) := by
    rw [eq_sub_of_add_eq ey.symm]
    --> ⊢ 1e-10 * ∑ k, c k ^ 2 ≤ (B (y - ∑ a₂, c a₂ • u a₂)) (y - ∑ a₂, c a₂ • u a₂)
    generalize ∑ k, c k • u k = z at k1 k3
    --> z : VV;  k1 : ∑ k, ∑ l, |c k| * cmp v r ↑k ↑l * |c l| + 1e-10 * ∑ k, c k ^ 2 ≤ (B z) z
    --> k3 : (B y) z ≤ ∑ x, P x * nm univ (fn ((h.A x) y)) + ∑ x, K x * √(Tq x ((h.A x) y))
    --> ⊢ 1e-10 * ∑ k, c k ^ 2 ≤ (B (y - z)) (y - z)
    simp only [map_sub, LinearMap.sub_apply, qc z y]; /-> ⊢ 1e-10 * ∑ k, c k ^ 2 ≤ (B y) y - (B y) z - ((B y) z - (B z) z) -/ linarith
  have dpos : 0 < ∑ a, d a ^ 2 := by
    have z {m} (d : Fin m → ℝ) (k : ∑ a, d a ^ 2 ≤ 0) (a) : d a = 0 :=
      sq_eq_zero_iff.1 ((sum_eq_zero_iff_of_nonneg fun a _ => sq_nonneg (d a)).1 (k.antisymm (by positivity)) a (mem_univ a))
    by_contra! k
    --> k : ∑ a, d a ^ 2 ≤ 0  ⊢ False
    simp only [z d k, zero_smul, sum_const_zero, map_zero] at fin
    --> fin : 1e-10 * ∑ k, c k ^ 2 ≤ 0
    exact x0 (funext (Sum.forall.2 ⟨z d k, z c (by linarith)⟩))
  obtain ⟨s, le⟩ := hψ (fun a => (√(∑ a, d a ^ 2))⁻¹ * d a) (by simp only [mul_pow, ← mul_sum, inv_pow, Real.sq_sqrt dpos.le, inv_mul_cancel₀ dpos.ne'])
  --> s : states.IsState (∑ a, ((√(∑ a, d a ^ 2))⁻¹ * d a) • ψ a)
  --> le : states.energy (∑ a, ((√(∑ a, d a ^ 2))⁻¹ * d a) • ψ a) ≤ e
  generalize (√(∑ a, d a ^ 2))⁻¹ = m at s le
  --> m : ℝ;  s : states.IsState (∑ a, (m * d a) • ψ a);  le : states.energy (∑ a, (m * d a) • ψ a) ≤ e
  rw [show ∑ a, (m * d a) • ψ a = fn (m • ∑ a, d a • t a) by simp only [map_smul, map_sum, ht, smul_sum, smul_smul]] at s le
  --> s : states.IsState (fn (m • ∑ a, d a • t a));  le : states.energy (fn (m • ∑ a, d a • t a)) ≤ e
  have := en (m • ∑ a, d a • t a)
  --> this : (B (m • ∑ a, d a • t a)) (m • ∑ a, d a • t a) = states.energy (fn (m • ∑ a, d a • t a)) - (U + 224 / 3) * ∫ (x : Om), fn (m • ∑ a, d a • t a) x ^ 2
  rw [s.2.2.2, map_smul B, LinearMap.smul_apply, map_smul (B _), smul_eq_mul, smul_eq_mul] at this
  --> this : m * (m * (B (∑ a, d a • t a)) (∑ a, d a • t a)) = states.energy (fn (m • ∑ a, d a • t a)) - (U + 224 / 3) * 1
  linarith [mul_nonneg (mul_self_nonneg m) (le_trans (by positivity) fin)]

def chi (x : Om) : ℝ := Real.smoothTransition (1 - ∑ i, ‖x i‖ ^ 2)
def chin (n : ℕ) : Fn := fun x => chi ((1 / (n + 1) : ℝ) • x)
lemma chi_smooth : ContDiff ℝ (⊤ : ℕ∞) chi := …  -- left out, as it's much like another proof
lemma chi_compact : HasCompactSupport chi := .intro (isCompact_closedBall 0 1) fun x hx => Real.smoothTransition.zero_of_nonpos <| by
  --> ⊢ 1 - ∑ i, ‖x i‖ ^ 2 ≤ 0
  rw [mem_closedBall_zero_iff, pi_norm_le_iff_of_nonneg zero_le_one] at hx
  --> hx : ¬∀ (i : Fin 4), ‖x i‖ ≤ 1
  push Not at hx
  --> hx : ∃ i, 1 < ‖x i‖
  obtain ⟨i, hi⟩ := hx
  --> i : Fin 4;  hi : 1 < ‖x i‖
  nlinarith [single_le_sum (f := fun i => ‖x i‖ ^ 2) (fun _ _ => sq_nonneg _) (mem_univ i)]
lemma chin_smooth (n) : ContDiff ℝ (⊤ : ℕ∞) (chin n) := chi_smooth.comp (contDiff_const_smul _)
lemma chin_compact (n) : HasCompactSupport (chin n) := chi_compact.comp_smul (by positivity)
lemma chin_sm (n) : Sm univ (chin n) :=
  have c1 : ContDiff ℝ 1 (chin n) := (chin_smooth n).of_le (by simp)
  ⟨c1, (dec_compact c1.continuous (chin_compact n)).good, fun v =>
    dec_compact ((c1.continuous_fderiv one_ne_zero).clm_apply continuous_const) ((chin_compact n).fderiv_apply ℝ v)⟩
def cut (n : ℕ) (u : VV) : VV := vec (chin n * fn u) (by simpa using (chin_sm n).mul u.s)

def Conv (X : ℕ → Fn) (F : Fn) : Prop := (∀ n, Dec univ 1 (X n)) ∧ Dec univ 1 F ∧ (∃ M, Dec univ 1 M ∧ ∀ n x, |X n x| ≤ M x) ∧
  ∀ x, Tendsto (X · x) atTop (𝓝 (F x))
lemma Conv.ip {X Y} (a : Conv X F) (b : Conv Y G) : Tendsto (fun n => ip univ (X n) (Y n)) atTop (𝓝 (ip univ F G)) := by
  obtain ⟨a1, a2, ⟨M, m, a3⟩, a4⟩ := a
  --> a1 : ∀ (n : ℕ), Dec univ 1 (X n);  a2 : Dec univ 1 F
  --> a4 : ∀ (x : Om), Tendsto (fun x_1 => X x_1 x) atTop (𝓝 (F x));  M : Fn;  m : Dec univ 1 M
  --> a3 : ∀ (n : ℕ) (x : Om), |X n x| ≤ M x
  obtain ⟨b1, b2, ⟨N, n, b3⟩, b4⟩ := b
  --> b1 : ∀ (n : ℕ), Dec univ 1 (Y n);  b2 : Dec univ 1 G
  --> b4 : ∀ (x : Om), Tendsto (fun x_1 => Y x_1 x) atTop (𝓝 (G x));  N : Fn;  n : Dec univ 1 N
  --> b3 : ∀ (n : ℕ) (x : Om), |Y n x| ≤ N x
  simp only [Q.ip, II_univ (a2.mul2 b2), II_univ ((a1 _).mul2 (b1 _))]
  --> ⊢ Tendsto (fun n => ∫ (x : Om), (X n * Y n) x) atTop (𝓝 (∫ (x : Om), (F * G) x))
  exact tendsto_integral_of_dominated_convergence _ (fun n => ((a1 n).mul2 (b1 n)).integrable.1) (m.mul2 n).integrable
    (fun n => .of_forall fun x => (abs_mul _ _).trans_le (mul_le_mul (a3 n x) (b3 n x) (abs_nonneg _) ((abs_nonneg _).trans (a3 n x))))
    (.of_forall fun x => (a4 x).mul (b4 x))
lemma conv_chin (f : Dec univ 1 F) : Conv (fun n => chin n * F) F := by
  refine ⟨fun n => by simpa using (chin_sm n).g.1.mul f, f, ⟨_, f.abs, fun n x => ?_⟩, fun x => ?_⟩
  --> n : ℕ;  x : Om  ⊢ |(fun n => chin n * F) n x| ≤ |F x|
  · simp only [Pi.mul_apply, abs_mul]
    --> ⊢ |chin n x| * |F x| ≤ |F x|
    exact mul_le_of_le_one_left (abs_nonneg _) ((abs_of_nonneg (Real.smoothTransition.nonneg _)).trans_le (Real.smoothTransition.le_one _))
  --> x : Om  ⊢ Tendsto (fun x_1 => (fun n => chin n * F) x_1 x) atTop (𝓝 (F x))
  · have := ((chi_smooth.continuous.tendsto _).comp ((tendsto_one_div_add_atTop_nhds_zero_nat (𝕜 := ℝ)).smul_const x)).mul_const (F x)
    --> this : Tendsto (fun x_1 => (chi ∘ fun x_2 => (1 / (↑x_2 + 1)) • x) x_1 * F x) atTop (𝓝 (chi (0 • x) * F x))
    rwa [show chi ((0 : ℝ) • x) = 1 by simp [chi], one_mul] at this
lemma conv_D (s : Sm univ F) (v) : Conv (fun n => D v (chin n * F)) (D v F) := by
  have c1 : ContDiff ℝ 1 chi := chi_smooth.of_le (by simp)
  have cd : Continuous (D v chi) := (c1.continuous_fderiv one_ne_zero).clm_apply continuous_const
  obtain ⟨C, hC⟩ := cd.bounded_above_of_compact_support (chi_compact.fderiv_apply ℝ v)
  --> C : ℝ;  hC : ∀ (x : Om), ‖D v chi x‖ ≤ C
  have e (n : ℕ) (x) : D v (chin n) x = 1 / (n + 1) * D v chi ((1 / (n + 1) : ℝ) • x) := by
    unfold chin D; rw [fderiv_comp_smul]; /-> ⊢ ((1 / (↑n + 1)) • fderiv ℝ chi ((1 / (↑n + 1)) • x)) v = 1 / (↑n + 1) * (fderiv ℝ chi ((1 / (↑n + 1)) • x)) v -/ rfl
  obtain ⟨-, -, ⟨M, m, a3⟩, a4⟩ := conv_chin (s.d1 v)
  --> a4 : ∀ (x : Om), Tendsto (fun x_1 => (fun n => chin n * D v F) x_1 x) atTop (𝓝 (D v F x));  M : Fn
  --> m : Dec univ 1 M;  a3 : ∀ (n : ℕ) (x : Om), |(fun n => chin n * D v F) n x| ≤ M x
  refine ⟨fun n => by simpa using ((chin_sm n).mul s).d1 v, s.d1 v, ⟨_, m.add (s.g1.abs.smul (1 * C)), fun n x => ?_⟩, fun x => ?_⟩ <;>
    simp only [D_mul (chin_sm _).df s.df, Pi.add_apply, Pi.mul_apply (D _ _), e]
  --> n : ℕ;  x : Om
  --> ⊢ |(chin n * D v F) x + 1 / (↑n + 1) * D v chi ((1 / (↑n + 1)) • x) * F x| ≤ M x + ((1 * C) • fun x => |F x|) x
  · refine (abs_add_le _ _).trans (add_le_add (a3 n x) ?_)
    --> ⊢ |1 / (↑n + 1) * D v chi ((1 / (↑n + 1)) • x) * F x| ≤ ((1 * C) • fun x => |F x|) x
    rw [abs_mul, abs_mul, Pi.smul_apply, smul_eq_mul, abs_of_pos (by positivity)]; gcongr
    --> ⊢ 1 / (↑n + 1) ≤ 1
    exacts [(div_le_one (by positivity)).2 (by simp), hC _]
  --> x : Om
  --> ⊢ Tendsto (fun x_1 => (chin x_1 * D v F) x + 1 / (↑x_1 + 1) * D v chi ((1 / (↑x_1 + 1)) • x) * F x) atTop (𝓝 (D v F x))
  · have z := tendsto_one_div_add_atTop_nhds_zero_nat (𝕜 := ℝ)
    --> z : Tendsto (fun n => 1 / (↑n + 1)) atTop (𝓝 0)
    simpa only [zero_mul, add_zero, comp_apply] using (a4 x).add ((z.mul ((cd.tendsto _).comp (z.smul_const x))).mul_const (F x))
lemma conv_cut (U : ℝ) (u w : VV) : Tendsto (fun n => (Ham - U • NN) (cut n u) (cut n w)) atTop (𝓝 ((Ham - U • NN) u w)) := by
  simp only [LinearMap.sub_apply, (ham_eq _ _).2]
  --> ⊢ Tendsto (fun n => ∑ i, ((TT i) (cut n u)) (cut n w) + ip univ (fn (cut n u)) (Vt * fn (cut n w)) - ((U • NN) (cut n u)) (cut n w)) atTop (𝓝 (∑ i, ((TT i) u) w + ip univ (fn u) (Vt * fn w) - ((U • NN) u) w))
  refine Tendsto.sub (Tendsto.add (tendsto_finset_sum _ fun i _ => (tendsto_finset_sum _ fun k _ => (conv_D u.s _).ip (conv_D w.s _)).div_const 2) ?_)
    (((conv_chin u.s.g1).ip (conv_chin w.s.g1)).const_mul U)
  --> ⊢ Tendsto (fun n => ip univ (fn (cut n u)) (Vt * fn (cut n w))) atTop (𝓝 (ip univ (fn u) (Vt * fn w)))
  have := (conv_chin u.s.g1).ip (conv_chin (ham_eq u w).1)
  --> this : Tendsto (fun n => ip univ (chin n * fn u) (chin n * (Vt * fn w))) atTop (𝓝 (ip univ (fn u) (Vt * fn w)))
  simp only [mul_left_comm (chin _)] at this; /-> this : Tendsto (fun n => ip univ (chin n * fn u) (Vt * (chin n * fn w))) atTop (𝓝 (ip univ (fn u) (Vt * fn w))) -/ exact this

def Eu (U : ℝ) (Φ Ψ : Fn) (v r : ℝ) : Prop := ∀ u w : VV, fn u = asym Φ → fn w = asym Ψ → |-(Ham - U • NN) u w - v| ≤ r
lemma Eu.mk {v' r'} (U : ℝ) (s : St (asym F) (asym R) E) (a : En Φ R v r) (b : En Φ F v' r') : Eu U Φ F ((U - E) * v' - v) (|U - E| * r' + r) := by
  intro u w hu hw
  --> u w : VV;  hu : fn u = asym Φ;  hw : fn w = asym F
  --> ⊢ |-((Ham - U • NN) u) w - ((U - E) * v' - v)| ≤ |U - E| * r' + r
  rw [show w = vec _ s.sm from vext hw, s.ham, hu, show ∀ x y : ℝ, -(x + (E - U) * y) - ((U - E) * v' - v) = (U - E) * (y - v') - (x - v) by intros; /-> ⊢ -(x✝ + (E - U) * y✝) - ((U - E) * v' - v) = (U - E) * (y✝ - v') - (x✝ - v) -/ ring]
  --> ⊢ |(U - E) * (ip univ (asym Φ) (asym F) - v') - (ip univ (asym Φ) (asym R) - v)| ≤ |U - E| * r' + r
  refine (abs_sub _ _).trans (add_le_add ?_ a.2.2)
  --> ⊢ |(U - E) * (ip univ (asym Φ) (asym F) - v')| ≤ |U - E| * r'
  rw [abs_mul]; gcongr; /-> ⊢ |ip univ (asym Φ) (asym F) - v'| ≤ r' -/ exact b.2.2

theorem upper (Φ : ℕ → Fn) (v r : ℕ → ℕ → ℝ) (hs : ∀ k < 4, ∃ ρ E, St (asym (Φ k)) ρ E)
    (he : ∀ k < 4, ∀ l < k + 1, Eu U (Φ k) (Φ l) (v k l) (r k l)) (psd : Numerics.psd 4 (cmp v r)) : U + 224 / 3 ∈ LS := by
  choose ρ E st using fun k : Fin 4 => hs k k.2
  --> ρ : Fin 4 → Fn;  E : Fin 4 → ℝ;  st : ∀ (k : Fin 4), St (asym (Φ ↑k)) (ρ k) (E k)
  set u : Fin 4 → VV := fun k => vec _ (st k).sm
  obtain ⟨n, hn⟩ := (eventually_all.2 fun k => eventually_all.2 fun l =>
    (conv_cut U (u k) (u l)).eventually (eventually_abs_sub_lt _ (show (0 : ℝ) < 0.00000000001 by norm_num))).exists
  --> n : ℕ
  --> hn : ∀ (i i_1 : Fin 4), |((Ham - U • NN) (cut n (u i))) (cut n (u i_1)) - ((Ham - U • NN) (u i)) (u i_1)| < 1e-11
  have neg (c : Fin 4 → ℝ) : (Ham - U • NN) (∑ k, c k • cut n (u k)) (∑ k, c k • cut n (u k)) ≤ -0.00000000001 * ∑ k, c k ^ 2 := by
    have k1 := cmp_le (v := v) (r := r) (q := fun k l => -(Ham - U • NN) (u k) (u l)) (fun _ _ => by rw [Ham_comm])
      (fun k l e => he k k.2 l (Nat.lt_succ_of_le e) _ _ rfl rfl) c
    --> k1 : ∑ k, ∑ l, |c k| * cmp v r ↑k ↑l * |c l| + 1e-10 * ∑ k, c k ^ 2 ≤ ∑ k, ∑ l, c k * -((Ham - U • NN) (u k)) (u l) * c l
    have k2 := compare psd c
    --> k2 : 0 ≤ ∑ k, ∑ l, |c k| * cmp v r ↑k ↑l * |c l|
    rw [bf_sum]
    --> ⊢ ∑ k, ∑ l, c k * ((Ham - U • NN) (cut n (u k))) (cut n (u l)) * c l ≤ -1e-11 * ∑ k, c k ^ 2
    generalize Ham - U • NN = B at *
    --> B : BF;  hn : ∀ (i i_1 : Fin 4), |(B (cut n (u i))) (cut n (u i_1)) - (B (u i)) (u i_1)| < 1e-11
    --> k1 : ∑ k, ∑ l, |c k| * cmp v r ↑k ↑l * |c l| + 1e-10 * ∑ k, c k ^ 2 ≤ ∑ k, ∑ l, c k * -(B (u k)) (u l) * c l
    --> ⊢ ∑ k, ∑ l, c k * (B (cut n (u k))) (cut n (u l)) * c l ≤ -1e-11 * ∑ k, c k ^ 2
    have k3 : ∑ k, ∑ l, c k * B (cut n (u k)) (cut n (u l)) * c l ≤
        ∑ k, ∑ l, (c k * B (u k) (u l) * c l + 0.000000000005 * c k ^ 2 + 0.000000000005 * c l ^ 2) := sum_le_sum fun k _ => sum_le_sum fun l _ => by
      --> k : Fin 4;  x✝¹ : k ∈ univ;  l : Fin 4;  x✝ : l ∈ univ
      --> ⊢ c k * (B (cut n (u k))) (cut n (u l)) * c l ≤ c k * (B (u k)) (u l) * c l + 5e-12 * c k ^ 2 + 5e-12 * c l ^ 2
      have := (amgm (x := c l * (B (cut n (u k)) (cut n (u l)) - B (u k) (u l))) (r := 0.00000000001) (n := c l) (c k) (by norm_num)
        (by rw [abs_mul, mul_comm]; gcongr; exact (hn k l).le)).2
      --> this : 2 * (c k * (c l * ((B (cut n (u k))) (cut n (u l)) - (B (u k)) (u l)))) ≤ 1e-11 * (c k ^ 2 + c l ^ 2)
      linarith
    simp only [sum_add_distrib, ← mul_sum, sum_const, card_univ, Fintype.card_fin, nsmul_eq_mul, Nat.cast_ofNat] at k3
    --> k3 : … ≤ ∑ x, ∑ x_1, c x * (B (u x)) (u x_1) * c x_1 + 5e-12 * (4 * ∑ i, c i ^ 2) + 5e-12 * (4 * ∑ i, c i ^ 2)
    simp only [mul_neg, neg_mul, sum_neg_distrib] at k1
    --> k1 : ∑ k, ∑ l, |c k| * cmp v r ↑k ↑l * |c l| + 1e-10 * ∑ k, c k ^ 2 ≤ -∑ x, ∑ x_1, c x * (B (u x)) (u x_1) * c x_1
    linarith [show 0 ≤ ∑ k, c k ^ 2 by positivity]
  obtain ⟨e, onb, sp, -⟩ := orthonormal (W := fun _ : VV => True) (N := fun a b => NN a b) ⟨trivial, fun _ _ => trivial, fun _ _ => trivial⟩
    ⟨NN_comm, fun _ _ _ => map_add _ _ _, fun _ _ _ => map_smul _ _ _⟩ (fun k => cut n (u k)) (fun _ => trivial) fun c c0 => by
      --> c : Fin 4 → ℝ;  c0 : c ≠ 0  ⊢ 0 < (NN (∑ i, c i • cut n (u i))) (∑ i, c i • cut n (u i))
      obtain ⟨i, hi : c i ≠ 0⟩ := ne_iff.1 c0
      --> i : Fin 4;  hi : c i ≠ 0
      have p := sum_pos' (f := fun i => c i ^ 2) (fun _ _ => sq_nonneg _) ⟨i, mem_univ i, by positivity⟩
      --> p : 0 < ∑ i, c i ^ 2
      have k := neg c
      --> k : ((Ham - U • NN) (∑ k, c k • cut n (u k))) (∑ k, c k • cut n (u k)) ≤ -1e-11 * ∑ k, c k ^ 2
      generalize ∑ k, c k • cut n (u k) = y at *
      --> y : VV;  k : ((Ham - U • NN) y) y ≤ -1e-11 * ∑ k, c k ^ 2  ⊢ 0 < (NN y) y
      obtain ⟨x, hx⟩ : ∃ x, fn y x ≠ 0 := by
        by_contra! z
        --> z : ∀ (x : Om), fn y x = 0  ⊢ False
        rw [show y = 0 from vext (funext z), map_zero] at k; /-> k : 0 ≤ -1e-11 * ∑ k, c k ^ 2 -/ linarith
      exact (integral_pos_of_integrable_nonneg_nonzero (y.s.c.continuous.mul y.s.c.continuous) (y.s.g1.mul2 y.s.g1).integrable
        (fun x => mul_self_nonneg (fn y x)) (mul_ne_zero hx hx)).trans_eq (II_univ (y.s.g1.mul2 y.s.g1)).symm
  --> e : Fin 4 → VV;  onb : ∀ (i j : Fin 4), (NN (e i)) (e j) = if i = j then 1 else 0
  --> sp : ∀ (d : Fin 4 → ℝ), ∃ c, ∑ i, d i • e i = ∑ i, c i • cut n (u i)
  refine ⟨fun a => fn (e a), fun d d1 => ?_⟩
  --> d : Fin (3 + 1) → ℝ;  d1 : ∑ a, d a ^ 2 = 1
  --> ⊢ states.IsState (∑ a, d a • (fun a => fn (e a)) a) ∧ states.energy (∑ a, d a • (fun a => fn (e a)) a) ≤ U + 224 / 3
  have one : NN (∑ a, d a • e a) (∑ a, d a • e a) = 1 := by rw [bf_sum, ← d1]; /-> ⊢ ∑ k, ∑ l, d k * (NN (e k)) (e l) * d l = ∑ a, d a ^ 2 -/ simp [onb, sq]
  rw [show ∑ a, d a • fn (e a) = fn (∑ a, d a • e a) by simp only [map_sum, map_smul]]
  --> ⊢ states.IsState (fn (∑ a, d a • e a)) ∧ states.energy (fn (∑ a, d a • e a)) ≤ U + 224 / 3
  obtain ⟨c, hc⟩ := sp d
  --> c : Fin 4 → ℝ;  hc : ∑ i, d i • e i = ∑ i, c i • cut n (u i)
  rw [hc] at one ⊢
  --> one : (NN (∑ i, c i • cut n (u i))) (∑ i, c i • cut n (u i)) = 1
  --> ⊢ states.IsState (fn (∑ i, c i • cut n (u i))) ∧ states.energy (fn (∑ i, c i • cut n (u i))) ≤ U + 224 / 3
  have k := neg c
  --> k : ((Ham - U • NN) (∑ k, c k • cut n (u k))) (∑ k, c k • cut n (u k)) ≤ -1e-11 * ∑ k, c k ^ 2
  simp only [LinearMap.sub_apply, LinearMap.smul_apply, one, smul_eq_mul] at k
  --> k : (Ham (∑ k, c k • cut n (u k))) (∑ k, c k • cut n (u k)) - U * 1 ≤ -1e-11 * ∑ k, c k ^ 2
  refine ⟨?_, by rw [(energy_eq _).1, one]; /-> ⊢ (Ham (∑ i, c i • cut n (u i))) (∑ i, c i • cut n (u i)) + 224 / 3 * 1 ≤ U + 224 / 3 -/ linarith [show 0 ≤ ∑ k, c k ^ 2 by positivity]⟩
  --> ⊢ states.IsState (fn (∑ i, c i • cut n (u i)))
  rw [← (energy_eq _).2] at one
  --> one : ∫ (x : Om), fn (∑ i, c i • cut n (u i)) x ^ 2 = 1
  have ef : fn (∑ k, c k • cut n (u k)) = chin n * ∑ k, c k • asym (Φ k) := by simp only [map_sum, map_smul, mul_sum, mul_smul_comm]; /-> ⊢ ∑ x, c x • fn (cut n (u x)) = ∑ x, c x • (chin n * asym (Φ ↑x)) -/ rfl
  rw [ef] at one ⊢
  --> one : ∫ (x : Om), (chin n * ∑ k, c k • asym (Φ ↑k)) x ^ 2 = 1
  --> ⊢ states.IsState (chin n * ∑ k, c k • asym (Φ ↑k))
  have cl : Cl fun ψ : Fn => (∃ K, Lap univ ψ K) ∧ ∃ Φ, ψ = asym Φ ∧ pm q3120 Φ = Φ := by
    refine ⟨⟨⟨0, lap_zero⟩, 0, by funext x; simp [asym, pm], rfl⟩, ?_, ?_⟩
    --> ⊢ ∀ {x y : Fn}, ((∃ K, Lap univ x K) ∧ ∃ Φ, x = asym Φ ∧ pm q3120 Φ = Φ) → ((∃ K, Lap univ y K) ∧ ∃ Φ, y = asym Φ ∧ pm q3120 Φ = Φ) → (∃ K, Lap univ (x + y) K) ∧ ∃ Φ, x + y = asym Φ ∧ pm q3120 Φ = Φ
    · rintro _ _ ⟨⟨_, a⟩, F, rfl, f⟩ ⟨⟨_, b⟩, G, rfl, g⟩
      --> w✝¹ F : Fn;  f : pm q3120 F = F;  a : Lap univ (asym F) w✝¹;  w✝ G : Fn;  g : pm q3120 G = G
      --> b : Lap univ (asym G) w✝
      --> ⊢ (∃ K, Lap univ (asym F + asym G) K) ∧ ∃ Φ, asym F + asym G = asym Φ ∧ pm q3120 Φ = Φ
      exact ⟨⟨_, a.add b⟩, F + G, (asym_add F G).symm, congrArg₂ (· + ·) f g⟩
    --> ⊢ ∀ {x : Fn} (c : ℝ), ((∃ K, Lap univ x K) ∧ ∃ Φ, x = asym Φ ∧ pm q3120 Φ = Φ) → (∃ K, Lap univ (c • x) K) ∧ ∃ Φ, c • x = asym Φ ∧ pm q3120 Φ = Φ
    · rintro _ c ⟨⟨_, a⟩, F, rfl, f⟩
      --> one : ∫ (x : Om), (chin n * ∑ k, c✝ k • asym (Φ ↑k)) x ^ 2 = 1
      --> hc : ∑ i, d i • e i = ∑ i, c✝ i • cut n (u i)
      --> k : (Ham (∑ k, c✝ k • cut n (u k))) (∑ k, c✝ k • cut n (u k)) - U * 1 ≤ -1e-11 * ∑ k, c✝ k ^ 2
      --> ef : fn (∑ k, c✝ k • cut n (u k)) = chin n * ∑ k, c✝ k • asym (Φ ↑k);  c : ℝ;  w✝ F : Fn
      --> f : pm q3120 F = F;  a : Lap univ (asym F) w✝
      --> ⊢ (∃ K, Lap univ (c • asym F) K) ∧ ∃ Φ, c • asym F = asym Φ ∧ pm q3120 Φ = Φ
      exact ⟨⟨_, a.smul c⟩, c • F, by funext x; simp [asym, pm]; ring, congrArg (c • ·) f⟩
  obtain ⟨⟨K, lap⟩, F, eF, sy⟩ := cl.sum univ c (v := fun k => asym (Φ k)) fun k => ⟨(st k).lap.imp fun _ => And.left, (st k).sym⟩
  --> K : Fn;  lap : Lap univ (∑ i, c i • asym (Φ ↑i)) K;  F : Fn;  eF : ∑ i, c i • asym (Φ ↑i) = asym F
  --> sy : pm q3120 F = F
  rw [eF] at one lap ⊢
  --> lap : Lap univ (asym F) K;  one : ∫ (x : Om), (chin n * asym F) x ^ 2 = 1
  --> ⊢ states.IsState (chin n * asym F)
  have cp (σ : Pe) (x : Om) : chin n (x ∘ σ) = chin n x := congrArg (fun s => Real.smoothTransition (1 - s)) (Fintype.sum_equiv σ _ _ fun _ => rfl)
  have iv : Inv (chin n * asym F) := Inv.op (F := chin n) (fun g hg x => by
    --> g : Space → Space;  hg : Iso g;  x : Fin 4 → Space  ⊢ chin n (g ∘ x) = chin n x
    obtain ⟨e, rfl⟩ := hg.lin
    --> onb : ∀ (i j : Fin 4), (NN (e✝ i)) (e✝ j) = if i = j then 1 else 0
    --> sp : ∀ (d : Fin 4 → ℝ), ∃ c, ∑ i, d i • e✝ i = ∑ i, c i • cut n (u i)
    --> hc : ∑ i, d i • e✝ i = ∑ i, c i • cut n (u i);  e : Space ≃ₗᵢ[ℝ] Space;  hg : Iso ⇑e
    --> ⊢ chin n (⇑e ∘ x) = chin n x
    simp [chin, chi, norm_smul]) lap.inv (· * ·)
  refine ⟨(chin_smooth n).mul lap.c, (chin_compact n).mul_right, ⟨fun i j ne s x => ?_, fun j hj x => ?_, fun θ x => ?_,
    fun x => (iv ry (.inr (.inr rfl)) x).trans (one_mul _).symm⟩, one⟩
  --> i j : Fin 4;  ne : i ≠ j;  s : ↑i < 3 ↔ ↑j < 3;  x : Fin 4 → Space
  --> ⊢ (chin n * asym F) (x ∘ ⇑(Equiv.swap i j)) = -(chin n * asym F) x
  · rw [Pi.mul_apply, cp, show asym F (x ∘ _) = _ from congrFun (asym_anti F i j ne (by omega) (by omega)) x]; /-> ⊢ chin n x * (-asym F) x = -(chin n * asym F) x -/ simp
  --> j : Fin 4;  hj : 3 ≤ ↑j;  x : Fin 4 → Space
  --> ⊢ (chin n * asym F) x = ∑ i with ↑i < 3, (chin n * asym F) (x ∘ ⇑(Equiv.swap i j))
  · obtain rfl : j = 3 := by omega
    --> ⊢ (chin n * asym F) x = ∑ i with ↑i < 3, (chin n * asym F) (x ∘ ⇑(Equiv.swap i 3))
    obtain ⟨f, rfl⟩ := curry4 F
    --> f : Space → Space → Space → Space → ℝ;  lap : Lap univ (asym fun x => f (x 0) (x 1) (x 2) (x 3)) K
    --> one : ∫ (x : Om), (chin n * asym fun x => f (x 0) (x 1) (x 2) (x 3)) x ^ 2 = 1
    --> eF : ∑ i, c i • asym (Φ ↑i) = asym fun x => f (x 0) (x 1) (x 2) (x 3)
    --> sy : (pm q3120 fun x => f (x 0) (x 1) (x 2) (x 3)) = fun x => f (x 0) (x 1) (x 2) (x 3)
    --> iv : Inv (chin n * asym fun x => f (x 0) (x 1) (x 2) (x 3))
    --> ⊢ (chin n * asym fun x => f (x 0) (x 1) (x 2) (x 3)) x = ∑ i with ↑i < 3, (chin n * asym fun x => f (x 0) (x 1) (x 2) (x 3)) (x ∘ ⇑(Equiv.swap i 3))
    have s (a b c d) : f d b c a = f a b c d := congrFun sy ![a, b, c, d]
    simp only [Pi.mul_apply, cp, ← mul_sum]; congr 1
    --> ⊢ asym (fun x => f (x 0) (x 1) (x 2) (x 3)) x = ∑ i with ↑i < 3, asym (fun x => f (x 0) (x 1) (x 2) (x 3)) (x ∘ ⇑(Equiv.swap i 3))
    rw [asym_curry, sum_filter, Fin.sum_univ_four]
    simp [Equiv.swap_apply_def]
    simp only [s (x 0) _ _ (x 1), s (x 0) _ _ (x 2), s (x 0) _ _ (x 3), s (x 1) _ _ (x 2), s (x 1) _ _ (x 3), s (x 2) _ _ (x 3)]; ring
  --> θ : ℝ;  x : Fin 4 → Space
  --> ⊢ (chin n * asym F) (rotateAboutZ θ ∘ x) + (chin n * asym F) (rotateAboutZ (-θ) ∘ x) = 2 * Real.cos (↑0 * θ) * (chin n * asym F) x
  · rw [iv _ (.inl ⟨_, rfl⟩), iv _ (.inl ⟨_, rfl⟩), Nat.cast_zero, zero_mul, Real.cos_zero]; /-> ⊢ (chin n * asym F) x + (chin n * asym F) x = 2 * 1 * (chin n * asym F) x -/ ring

theorem finish {L a b : ℝ} (lo : ∀ e ∈ LS, L + 224 / 3 ≤ e) (up : U + 224 / 3 ∈ LS) (ha : a < L + 224 / 3) (hb : U + 224 / 3 < b) :
    Claim a ∧ ¬Claim b :=
  ⟨ha.le.trans (le_csInf ⟨_, up⟩ lo), not_le.2 ((csInf_le ⟨_, lo⟩ up).trans_lt hb)⟩

end Q
end
noncomputable section
namespace Q

lemma glX (hv : Valid) (S : ES) (L : ℕ) (i j l : Fin 4) (h : decide (supp (L % 4) (sl i j l l) = S) = true) : Good S 0 (lst L i j l) :=
  gl hv (of_decide_eq_true h)
lemma laplX (hv : Valid) (S : ES) (L : ℕ) (i j l : Fin 4) (h : decide (supp (L % 4) (sl i j l l) = S ∧ Inj (L % 4) (sl i j l l) ∧ L / 4 % 4 = 0) = true) :
    Lap S (lst L i j l) (klst L i j l) := lapl hv (of_decide_eq_true h :)
lemma isLX (hv : Valid) (k : ℕ) (a b c d : Fin 4) (S : ES) (L : ℕ) (i j l : Fin 4) (P : ℕ)
    (h : decide (supp (L % 4) (sl i j l l) = S ∧ ∀ n < L % 4, P / 4 ^ n % 4 < k ∧ sl a b c d (P / 4 ^ n % 4) = sl i j l l n) = true) :
    IsL k (sl a b c d) S (lst L i j l) L P := isL hv (of_decide_eq_true h)
lemma isL1X (hv : Valid) (k : ℕ) (a b c d : Fin 4) : IsL k (sl a b c d) ∅ 1 16 0 := isL1 hv
lemma fdX {r : ℝ} (hv : Valid) (S : ES) (L : ℕ) (i j l : Fin 4) (L1 L2 : ℕ)
    (h : decide ((supp (L % 4) (sl i j l l) = S ∧ Inj (L % 4) (sl i j l l) ∧ L / 4 % 4 = 0) ∧ L1 = L + 4 ∧ L2 = L + 8) = true)
    (e : Ap ∅ S 0 (lst L2 i j l) 0 r) : Ap ∅ S 0 (klst L i j l) (lst L1 i j l) r := fd_sound hv (of_decide_eq_true h :) e
lemma pfBase {C S : ES} {p : ℕ} {F : Fn} {r : ℝ} (o : Fin 2 → Fn) (a : Ap C S p F 0 r) : Pf o C S p F fun _ _ _ _ => r := .base a
lemma goodSub {S T : ES} {F G : Fn} (f : Good S 0 F) (g : Good T 0 G) (h : S ∪ T = T) : Good T 0 (F * G) := (f.mul g).cast h

open Finset in
/-- Bounds for the norm of `asym F` in each sector. -/
def Du0 (o : Fin 2 → Fn) (F : Fn) (k : Prof) : Prop := Dec univ 1 F ∧ (∀ α, 0 ≤ at4 k α) ∧ Du o (asym F) k (six fun _ _ _ _ => 0)

lemma Pf.six_nn {o S p F b} (a : Pf o ∅ S p F b) (α : Al) : 0 ≤ at4 (six b) α := …  -- left out, as it's much like another proof

lemma Du0.single {o : Fin 2 → Fn} {U S C : ES} {p : ℕ} {F G A B A' : Fn} {k : Prof} {r : ℝ} (h : Orb o) (u : U = Finset.univ)
    (H : C = {1, 0, 3} ∧ S = {2}) (a : Pf o ∅ U p F k) (e : asym F = G) (x : put 0 (o 0) = A) (y : put 1 (o 1) = B) (z : put 3 (o 0) = A')
    (p0 : Ap C S 1 (B * (A * A') * G) 0 r) : Du0 o F fun x y z w => if Numerics.orbit x y z w = 21 then r else six k x y z w := by
  subst u
  --> a : Pf o ∅ Finset.univ p F k
  have p1 : Ap C S 0 0 0 0 := by
    have := p0.cmul0 0
    --> this : Ap C S 1 (cst 0 * (B * (A * A') * G)) 0 (|0| * r)
    rw [cst_mul, zero_smul, abs_zero, zero_mul] at this
    --> this : Ap C S 1 0 0 0
    exact ⟨this.d, by omega, good_zero, this.l, this.le⟩
  have d := Du.single (F1 := 0) (F2 := 0) (r := r) h H (Du.base a).asym e x y z (by rwa [mul_zero, mul_zero, sub_zero, sub_zero]) p1 p1
  --> d : Du o (asym F) (fun x y z w => if Numerics.orbit x y z w = 21 then r else six k x y z w) fun x y z w => if Numerics.orbit x y z w = 21 then √8 * (0 + 0) else six (fun x x_1 x_2 x_3 => 0) x y z w
  refine ⟨a.d, fun α => ?_, d.d, fun α u s => (d.le α u s).trans_eq ?_⟩
  --> α : Al  ⊢ 0 ≤ at4 (fun x y z w => if Numerics.orbit x y z w = 21 then r else six k x y z w) α
  · have := a.six_nn α
    --> this : 0 ≤ at4 (six k) α
    simp only [at4] at this ⊢; split_ifs; /-> this : 0 ≤ six k ↑(α 0) ↑(α 1) ↑(α 2) ↑(α 3);  h✝ : Numerics.orbit ↑(α 0) ↑(α 1) ↑(α 2) ↑(α 3) = 21  ⊢ 0 ≤ r -/ exacts [p0.nn, this]
  --> α : Al;  u : VV;  s : Sec o Finset.univ α (fn u)
  --> ⊢ at4 (fun x y z w => …) α * nm Finset.univ (fn u) + at4 (fun x y z w => if Numerics.orbit x y z w = 21 then √8 * (0 + 0) else six (fun x x_1 x_2 x_3 => 0) x y z w) α * √(Tq α u) = at4 (fun x y z w => if Numerics.orbit x y z w = 21 then r else six k x y z w) α * nm Finset.univ (fn u) + at4 (six fun x x_1 x_2 x_3 => 0) α * √(Tq α u)
  · simp only [at4, six, add_zero, mul_zero, ite_self]

lemma En.du0 {o : Fin 2 → Fn} {S : ES} {p : ℕ} {Φ ρ F : Fn} {b k : Prof} {E : ℝ} (h : Orb o) (H : S = Finset.univ) (s : St (asym Φ) ρ E)
    (a : Pf o ∅ S p Φ b) (e : Du0 o F k) : En Φ F 0 (sum81 fun x y z w => six b x y z w * k x y z w) := by
  subst H
  --> a : Pf o ∅ Finset.univ p Φ b
  refine ⟨s.sm.g1, e.1, ?_⟩
  --> ⊢ |ip Finset.univ (asym Φ) (asym F) - 0| ≤ sum81 fun x y z w => six b x y z w * k x y z w
  rw [sub_zero]; /-> ⊢ |ip Finset.univ (asym Φ) (asym F)| ≤ sum81 fun x y z w => six b x y z w * k x y z w -/ exact Sc.du h s.sm a.six_nn e.2.1 (Du.base a).asym e.2.2

lemma En.cg {Φ F G : Fn} {v r : ℝ} (a : En Φ F v r) (e : G = F) : En Φ G v r := e ▸ a

/-! Identities of commutative rings, by computation. A variable is a prime, and a monomial a product of primes. -/
inductive Ex
  | var (p : ℕ) | num (n : ℕ) | add (a b : Ex) | sub (a b : Ex) | mul (a b : Ex) | neg (a : Ex) | pow1 (a : Ex) | pow2 (a : Ex)
inductive Ts
  | nil | cons (p n m : ℕ) (t : Ts)

def mono (x : Lean.RArray Fn) (m : ℕ) : Fn := if m = 0 then 0 else (m.primeFactorsList.map x.get).prod

lemma mono_mul (x) (a b : ℕ) : mono x (Nat.mul a b) = mono x a * mono x b := by
  by_cases ha : a = 0; /-> ha : a = 0 -/ · simp [mono, ha]
  --> ha : ¬a = 0
  by_cases hb : b = 0; /-> hb : b = 0 -/ · simp [mono, hb]
  --> hb : ¬b = 0
  simp [mono, ha, hb, ((Nat.perm_primeFactorsList_mul ha hb).map x.get).prod_eq]

def isP (p : ℕ) : Bool := Bool.rec false (Bool.rec false (Nat.beq (Nat.gcd p (nat_lit 933262154439441526816992…(158 characters))) (nat_lit 1)) (Nat.ble p (nat_lit 10000))) (Nat.ble (nat_lit 2) p)

lemma isP_prime {p : ℕ} (h : isP p = true) : p.Prime := by
  have e (a b : Bool) : (Bool.rec false b a : Bool) = (a && b) := by cases a <;> rfl
  simp only [isP, e, Bool.and_eq_true, Nat.ble_eq, Nat.beq_eq] at h
  obtain ⟨h1 : 2 ≤ p, h2 : p ≤ 10000, h3⟩ := h
  by_contra c
  have a := Nat.minFac_sq_le_self (by omega) c
  have b : p.minFac ≤ 100 := by nlinarith
  have d := Nat.dvd_gcd p.minFac_dvd (Nat.dvd_factorial p.minFac_pos b)
  rw [show p.gcd (Nat.factorial 100) = 1 from (congrArg p.gcd (by decide +kernel)).trans h3] at d
  exact (Nat.minFac_prime (by omega)).not_dvd_one d

def Ex.den (x : Lean.RArray Fn) (e : Ex) : Fn :=
  Ex.rec (fun p => Bool.rec (mono x p) (x.get p) (isP p))
    (fun n => Bool.rec (Bool.rec (n : Fn) 1 (Nat.beq n (nat_lit 1))) 0 (Nat.beq n (nat_lit 0)))
    (fun _ _ a b => a + b) (fun _ _ a b => a - b) (fun _ _ a b => a * b) (fun _ a => -a) (fun _ a => a ^ 1) (fun _ a => a ^ 2) e

abbrev Cont := ℕ → ℕ → ℕ → Ts → Ts
def Ex.terms (e : Ex) : Cont → Cont :=
  Ex.rec (motive := fun _ => Cont → Cont) (fun v k p n m => k p n (Nat.mul m v)) (fun c k p n => k (Nat.mul p c) (Nat.mul n c))
    (fun _ _ a b k p n m t => a k p n m (b k p n m t)) (fun _ _ a b k p n m t => a k p n m (b k n p m t))
    (fun _ _ a b k => a (b k)) (fun _ a k p n => a k n p) (fun _ a => a) (fun _ a k => a (a k)) e

def Ts.den (x : Lean.RArray Fn) : Ts → Fn
  | .nil => 0
  | .cons p n m t => ((p : Fn) - n) * mono x m + t.den x

lemma Ex.terms_sound (x) (e : Ex) : ∀ (k : Cont) (K : Fn), (∀ p n m t, (k p n m t).den x = ((p : Fn) - n) * mono x m * K + t.den x) →
    ∀ p n m t, (e.terms k p n m t).den x = ((p : Fn) - n) * mono x m * (e.den x * K) + t.den x := by
  induction e with intro k K h p n m t
  | var v =>
    --> v : ℕ;  k : Cont;  K : Fn
    --> h : ∀ (p n m : ℕ) (t : Ts), Ts.den x (k p n m t) = (↑p - ↑n) * mono x m * K + Ts.den x t;  p n m : ℕ
    --> t : Ts
    --> ⊢ Ts.den x ((var v).terms k p n m t) = (↑p - ↑n) * mono x m * (den x (var v) * K) + Ts.den x t
    have : (Ex.var v).den x = mono x v := by
      show (Bool.rec (mono x v) (x.get v) (isP v) : Fn) = _
      --> ⊢ Bool.rec (mono x v) (x.get v) (isP v) = mono x v
      cases c : isP v; /-> c : isP v = false  ⊢ Bool.rec (mono x v) (x.get v) false = mono x v -/ · rfl
      --> c : isP v = true  ⊢ Bool.rec (mono x v) (x.get v) true = mono x v
      simp [mono, (isP_prime c).ne_zero, Nat.primeFactorsList_prime (isP_prime c)]
    exact (h _ _ _ _).trans (by rw [mono_mul, this]; /-> ⊢ (↑p - ↑n) * (mono x m * mono x v) * K + Ts.den x t = (↑p - ↑n) * mono x m * (mono x v * K) + Ts.den x t -/ ring)
  | num c =>
    --> c : ℕ;  k : Cont;  K : Fn
    --> h : ∀ (p n m : ℕ) (t : Ts), Ts.den x (k p n m t) = (↑p - ↑n) * mono x m * K + Ts.den x t;  p n m : ℕ
    --> t : Ts
    --> ⊢ Ts.den x ((num c).terms k p n m t) = (↑p - ↑n) * mono x m * (den x (num c) * K) + Ts.den x t
    have : (Ex.num c).den x = c := by
      obtain _ | _ | c := c
      --> ⊢ den x (num 0) = ↑0
      exacts [Nat.cast_zero.symm, Nat.cast_one.symm, rfl]
    exact (h _ _ _ _).trans (by simp only [this, Nat.mul_eq, Nat.cast_mul]; /-> ⊢ (↑p * ↑c - ↑n * ↑c) * mono x m * K + Ts.den x t = (↑p - ↑n) * mono x m * (↑c * K) + Ts.den x t -/ ring)
  --> a b : Ex
  --> u : ∀ (k : Cont) (K : Fn), (∀ (p n m : ℕ) (t : Ts), Ts.den x (k p n m t) = (↑p - ↑n) * mono x m * K + Ts.den x t) → ∀ (p n m : ℕ) (t : Ts), Ts.den x (a.terms k p n m t) = (↑p - ↑n) * mono x m * (den x a * K) + Ts.den x t
  --> v : ∀ (k : Cont) (K : Fn), (∀ (p n m : ℕ) (t : Ts), Ts.den x (k p n m t) = (↑p - ↑n) * mono x m * K + Ts.den x t) → ∀ (p n m : ℕ) (t : Ts), Ts.den x (b.terms k p n m t) = (↑p - ↑n) * mono x m * (den x b * K) + Ts.den x t
  --> k : Cont;  K : Fn
  --> h : ∀ (p n m : ℕ) (t : Ts), Ts.den x (k p n m t) = (↑p - ↑n) * mono x m * K + Ts.den x t;  p n m : ℕ
  --> t : Ts
  --> ⊢ Ts.den x ((a.add b).terms k p n m t) = (↑p - ↑n) * mono x m * (den x (a.add b) * K) + Ts.den x t
  | add a b u v => exact (u k K h _ _ _ (b.terms k p n m t)).trans (by rw [v k K h, show (a.add b).den x = a.den x + b.den x from rfl]; /-> ⊢ (↑p - ↑n) * mono x m * (den x a * K) + ((↑p - ↑n) * mono x m * (den x b * K) + Ts.den x t) = (↑p - ↑n) * mono x m * ((den x a + den x b) * K) + Ts.den x t -/ ring)
  --> a b : Ex
  --> u : ∀ (k : Cont) (K : Fn), (∀ (p n m : ℕ) (t : Ts), Ts.den x (k p n m t) = (↑p - ↑n) * mono x m * K + Ts.den x t) → ∀ (p n m : ℕ) (t : Ts), Ts.den x (a.terms k p n m t) = (↑p - ↑n) * mono x m * (den x a * K) + Ts.den x t
  --> v : ∀ (k : Cont) (K : Fn), (∀ (p n m : ℕ) (t : Ts), Ts.den x (k p n m t) = (↑p - ↑n) * mono x m * K + Ts.den x t) → ∀ (p n m : ℕ) (t : Ts), Ts.den x (b.terms k p n m t) = (↑p - ↑n) * mono x m * (den x b * K) + Ts.den x t
  --> k : Cont;  K : Fn
  --> h : ∀ (p n m : ℕ) (t : Ts), Ts.den x (k p n m t) = (↑p - ↑n) * mono x m * K + Ts.den x t;  p n m : ℕ
  --> t : Ts
  --> ⊢ Ts.den x ((a.sub b).terms k p n m t) = (↑p - ↑n) * mono x m * (den x (a.sub b) * K) + Ts.den x t
  | sub a b u v => exact (u k K h _ _ _ (b.terms k n p m t)).trans (by rw [v k K h, show (a.sub b).den x = a.den x - b.den x from rfl]; /-> ⊢ (↑p - ↑n) * mono x m * (den x a * K) + ((↑n - ↑p) * mono x m * (den x b * K) + Ts.den x t) = (↑p - ↑n) * mono x m * ((den x a - den x b) * K) + Ts.den x t -/ ring)
  --> a b : Ex
  --> u : ∀ (k : Cont) (K : Fn), (∀ (p n m : ℕ) (t : Ts), Ts.den x (k p n m t) = (↑p - ↑n) * mono x m * K + Ts.den x t) → ∀ (p n m : ℕ) (t : Ts), Ts.den x (a.terms k p n m t) = (↑p - ↑n) * mono x m * (den x a * K) + Ts.den x t
  --> v : ∀ (k : Cont) (K : Fn), (∀ (p n m : ℕ) (t : Ts), Ts.den x (k p n m t) = (↑p - ↑n) * mono x m * K + Ts.den x t) → ∀ (p n m : ℕ) (t : Ts), Ts.den x (b.terms k p n m t) = (↑p - ↑n) * mono x m * (den x b * K) + Ts.den x t
  --> k : Cont;  K : Fn
  --> h : ∀ (p n m : ℕ) (t : Ts), Ts.den x (k p n m t) = (↑p - ↑n) * mono x m * K + Ts.den x t;  p n m : ℕ
  --> t : Ts
  --> ⊢ Ts.den x ((a.mul b).terms k p n m t) = (↑p - ↑n) * mono x m * (den x (a.mul b) * K) + Ts.den x t
  | mul a b u v => exact (u _ _ (v k K h) _ _ _ _).trans (by rw [show (a.mul b).den x = a.den x * b.den x from rfl]; /-> ⊢ (↑p - ↑n) * mono x m * (den x a * (den x b * K)) + Ts.den x t = (↑p - ↑n) * mono x m * (den x a * den x b * K) + Ts.den x t -/ ring)
  --> a : Ex
  --> u : ∀ (k : Cont) (K : Fn), (∀ (p n m : ℕ) (t : Ts), Ts.den x (k p n m t) = (↑p - ↑n) * mono x m * K + Ts.den x t) → ∀ (p n m : ℕ) (t : Ts), Ts.den x (a.terms k p n m t) = (↑p - ↑n) * mono x m * (den x a * K) + Ts.den x t
  --> k : Cont;  K : Fn
  --> h : ∀ (p n m : ℕ) (t : Ts), Ts.den x (k p n m t) = (↑p - ↑n) * mono x m * K + Ts.den x t;  p n m : ℕ
  --> t : Ts  ⊢ Ts.den x (a.neg.terms k p n m t) = (↑p - ↑n) * mono x m * (den x a.neg * K) + Ts.den x t
  | neg a u => exact (u k K h _ _ _ _).trans (by rw [show a.neg.den x = -a.den x from rfl]; /-> ⊢ (↑n - ↑p) * mono x m * (den x a * K) + Ts.den x t = (↑p - ↑n) * mono x m * (-den x a * K) + Ts.den x t -/ ring)
  --> a : Ex
  --> u : ∀ (k : Cont) (K : Fn), (∀ (p n m : ℕ) (t : Ts), Ts.den x (k p n m t) = (↑p - ↑n) * mono x m * K + Ts.den x t) → ∀ (p n m : ℕ) (t : Ts), Ts.den x (a.terms k p n m t) = (↑p - ↑n) * mono x m * (den x a * K) + Ts.den x t
  --> k : Cont;  K : Fn
  --> h : ∀ (p n m : ℕ) (t : Ts), Ts.den x (k p n m t) = (↑p - ↑n) * mono x m * K + Ts.den x t;  p n m : ℕ
  --> t : Ts  ⊢ Ts.den x (a.pow1.terms k p n m t) = (↑p - ↑n) * mono x m * (den x a.pow1 * K) + Ts.den x t
  | pow1 a u => exact (u k K h _ _ _ _).trans (by rw [show a.pow1.den x = a.den x ^ 1 from rfl]; /-> ⊢ (↑p - ↑n) * mono x m * (den x a * K) + Ts.den x t = (↑p - ↑n) * mono x m * (den x a ^ 1 * K) + Ts.den x t -/ ring)
  --> a : Ex
  --> u : ∀ (k : Cont) (K : Fn), (∀ (p n m : ℕ) (t : Ts), Ts.den x (k p n m t) = (↑p - ↑n) * mono x m * K + Ts.den x t) → ∀ (p n m : ℕ) (t : Ts), Ts.den x (a.terms k p n m t) = (↑p - ↑n) * mono x m * (den x a * K) + Ts.den x t
  --> k : Cont;  K : Fn
  --> h : ∀ (p n m : ℕ) (t : Ts), Ts.den x (k p n m t) = (↑p - ↑n) * mono x m * K + Ts.den x t;  p n m : ℕ
  --> t : Ts  ⊢ Ts.den x (a.pow2.terms k p n m t) = (↑p - ↑n) * mono x m * (den x a.pow2 * K) + Ts.den x t
  | pow2 a u => exact (u _ _ (u k K h) _ _ _ _).trans (by rw [show a.pow2.den x = a.den x ^ 2 from rfl]; /-> ⊢ (↑p - ↑n) * mono x m * (den x a * (den x a * K)) + Ts.den x t = (↑p - ↑n) * mono x m * (den x a ^ 2 * K) + Ts.den x t -/ ring)

def Ts.split (z : Ts → Bool) (v : ℕ) (l : Ts) : ℕ → ℕ → Ts → Ts → Bool :=
  Ts.rec (motive := fun _ => ℕ → ℕ → Ts → Ts → Bool) (fun p n a b => Bool.rec false (Bool.rec false (z b) (z a)) (Nat.beq p n))
    (fun p' n' m _ k p n a b => Bool.rec
      (Bool.rec (k p n (.cons p' n' m a) b) (k p n a (.cons p' n' m b)) (Nat.ble (Nat.mod m (nat_lit 10007)) (Nat.mod v (nat_lit 10007))))
      (k (Nat.add p p') (Nat.add n n') a b) (Nat.beq m v)) l

lemma Ts.split_sound (x) {z : Ts → Bool} (hz : ∀ l, z l = true → l.den x = 0) (v : ℕ) (l : Ts) :
    ∀ (p n : ℕ) a b, l.split z v p n a b = true → l.den x + ((p : Fn) - n) * mono x v + a.den x + b.den x = 0 := by
  have e (a b c : Bool) : (Bool.rec c b a : Bool) = if a = true then b else c := by cases a <;> rfl
  induction l with intro p n a b h
  | nil =>
    --> p n : ℕ;  a b : Ts;  h : split z v nil p n a b = true
    --> ⊢ den x nil + (↑p - ↑n) * mono x v + den x a + den x b = 0
    replace h : (Bool.rec false (Bool.rec false (z b) (z a)) (Nat.beq p n) : Bool) = true := h
    simp only [e, Nat.beq_eq] at h
    --> h : (if p = n then if z a = true then z b else false else false) = true
    split_ifs at h with c d
    --> c : p = n;  d : z a = true;  h : z b = true
    simp [Ts.den, c, hz a d, hz b h]
  | cons p' n' m t k =>
    --> p' n' m : ℕ;  t : Ts
    --> k : ∀ (p n : ℕ) (a b : Ts), split z v t p n a b = true → den x t + (↑p - ↑n) * mono x v + den x a + den x b = 0
    --> p n : ℕ;  a b : Ts;  h : split z v (cons p' n' m t) p n a b = true
    --> ⊢ den x (cons p' n' m t) + (↑p - ↑n) * mono x v + den x a + den x b = 0
    replace h : (Bool.rec (Bool.rec (t.split z v p n (.cons p' n' m a) b) (t.split z v p n a (.cons p' n' m b)) (Nat.ble (m % 10007) (v % 10007)))
      (t.split z v (p + p') (n + n') a b) (Nat.beq m v) : Bool) = true := h
    simp only [e, Nat.beq_eq] at h
    --> h : (if m = v then split z v t (p + p') (n + n') a b else if (m % 10007).ble (v % 10007) = true then split z v t p n a (cons p' n' m b) else split z v t p n (cons p' n' m a) b) = true
    split_ifs at h with c <;> refine Eq.trans ?_ (k _ _ _ _ h) <;> simp only [Ts.den, c, Nat.cast_add] <;> ring

def Ts.zero (fuel : ℕ) : Ts → Bool :=
  Nat.rec (fun _ => false) (fun _ z l => Ts.rec true (fun p n m t _ => t.split z m p n .nil .nil) l) fuel

lemma Ts.zero_sound (x) (fuel : ℕ) : ∀ l, Ts.zero fuel l = true → l.den x = 0 := by
  induction fuel with intro l h
  --> l : Ts;  h : zero 0 l = true
  | zero => cases h
  | succ f z =>
    --> f : ℕ;  z : ∀ (l : Ts), zero f l = true → den x l = 0;  l : Ts;  h : zero (f + 1) l = true
    cases l with
    --> h : zero (f + 1) nil = true  ⊢ den x nil = 0
    | nil => rfl
    --> p n m : ℕ;  t : Ts;  h : zero (f + 1) (cons p n m t) = true  ⊢ den x (cons p n m t) = 0
    | cons p n m t => exact Eq.trans (by simp only [Ts.den]; ring) (t.split_sound x z m p n .nil .nil h)

lemma ring_sound (x : Lean.RArray Fn) (a b : Ex)
    (h : Ts.zero (nat_lit 100) ((a.sub b).terms .cons (nat_lit 1) (nat_lit 0) (nat_lit 1) .nil) = true) : a.den x = b.den x := by
  have := ((a.sub b).terms_sound x .cons 1 (by simp [Ts.den]) 1 0 1 .nil).symm.trans (Ts.zero_sound x _ _ h)
  --> this : (↑1 - ↑0) * mono x 1 * (Ex.den x (a.sub b) * 1) + Ts.den x Ts.nil = 0
  rw [show (a.sub b).den x = a.den x - b.den x from rfl] at this
  --> this : (↑1 - ↑0) * mono x 1 * ((Ex.den x a - Ex.den x b) * 1) + Ts.den x Ts.nil = 0
  simpa [mono, Ts.den, sub_eq_zero] using this

end Q
end

noncomputable section
namespace Q

def Ts.filter (f : ℕ → Bool) (l : Ts) : Ts := Ts.rec .nil (fun p n m _ t => Bool.rec t (.cons p n m t) (f m)) l

lemma Ts.filter_sound (x) (f : ℕ → Bool) (l : Ts) : l.den x = (l.filter f).den x + (l.filter fun m => Bool.rec true false (f m)).den x := by
  have e (f p n m t) : Ts.filter f (.cons p n m t) = Bool.rec (t.filter f) (.cons p n m (t.filter f)) (f m) := rfl
  induction l with
  --> ⊢ den x nil = den x (filter f nil) + den x (filter (fun m => Bool.rec true false (f m)) nil)
  | nil => exact (add_zero (0 : Fn)).symm
  --> p n m : ℕ;  t : Ts
  --> h : den x t = den x (filter f t) + den x (filter (fun m => Bool.rec true false (f m)) t)
  --> ⊢ den x (cons p n m t) = den x (filter f (cons p n m t)) + den x (filter … (cons p n m t))
  | cons p n m t h => rw [e, e]; /-> ⊢ den x (cons p n m t) = den x (Bool.rec (filter f t) (cons p n m (filter f t)) (f m)) + den x (Bool.rec (filter … t) (cons p n m (filter (fun m => Bool.rec true false (f m)) t)) (Bool.rec true false (f m))) -/ cases f m <;> simp only [Ts.den, h] <;> ring

/-- Long lists are first cut into `2 ^ d` parts, to keep the recursion shallow. -/
def Ts.zeros (d : ℕ) : Ts → Bool :=
  Nat.rec (Ts.zero (nat_lit 100)) (fun d z l =>
    (fun f : ℕ → Bool => Bool.rec false (z (l.filter fun m => Bool.rec true false (f m))) (z (l.filter f)))
      fun m => Nat.beq (Nat.land (Nat.shiftRight (Nat.mod m (nat_lit 65537)) d) (nat_lit 1)) (nat_lit 0)) d

lemma Ts.zeros_sound (x) (d : ℕ) : ∀ l, Ts.zeros d l = true → l.den x = 0 := by
  have e {a b : Bool} (h : (Bool.rec false b a : Bool) = true) : a = true ∧ b = true := by cases a; /-> h : Bool.rec false b false = true  ⊢ false = true ∧ b = true -/ exacts [absurd h Bool.false_ne_true, ⟨rfl, h⟩]
  induction d with intro l h
  --> l : Ts;  h : zeros 0 l = true
  | zero => exact Ts.zero_sound x 100 l h
  --> z : ∀ (l : Ts), zeros d l = true → den x l = 0;  l : Ts;  h : zeros (d + 1) l = true
  | succ d z => exact (l.filter_sound x _).trans ((congrArg₂ (· + ·) (z _ (e h).1) (z _ (e h).2)).trans (add_zero _))

lemma ring_sounds (d : ℕ) (x : Lean.RArray Fn) (a b : Ex)
    (h : Ts.zeros d ((a.sub b).terms .cons (nat_lit 1) (nat_lit 0) (nat_lit 1) .nil) = true) : a.den x = b.den x := …  -- left out, as it's much like another proof

end Q
end

/-! The generated part of the proof is a long list of applications of the lemmas above.
To fit the size limit it is written in prefix notation with short tokens, and this command turns it
into ordinary definitions and theorems, which the kernel checks as usual. -/
namespace Q.Steps
open Lean Meta Elab Command

structure Ctx where
  text : ByteArray
  table : Array Expr
  hF : Expr

structure St where
  pos : Nat := 0
  nums : Std.HashMap (Expr × Nat) Expr := {}
  vars : Array Expr := #[]

abbrev M := ReaderT Ctx (StateRefT St MetaM)

def next : M Char := do
  let p := (← get).pos
  modify fun s => { s with pos := p + 1 }
  return Char.ofNat ((← read).text.get! p).toNat

def digits (n : Nat) : M Nat := do
  let mut v := 0
  for _ in [0:n] do
    let c := (← next).toNat
    v := 62 * v + if c < 58 then c - 48 else if c < 91 then c - 55 else c - 61
  return v

def numeral (type : Expr) (n : Nat) : M Expr := do
  if let some e := (← get).nums[(type, n)]? then return e
  let e ← mkNumeral type n
  modify fun s => { s with nums := s.nums.insert (type, n) e }
  return e

def named (space : Name) (s : String) (n : Nat) : Name := .str space (s ++ toString n)

/-- Finds the implicit arguments. Checking is left to the kernel. -/
partial def unify (d t : Expr) : MetaM Unit := do
  let d ← instantiateMVars d
  if let .mvar m := d then
    m.assign t
  else if d.hasMVar || t.hasMVar then
    if d.isApp && d.getAppFn.isConst && d.getAppFn == t.getAppFn then spine d t
    else unless ← isDefEq d t do throwError "expected {d}\nbut got {t}"
where spine : Expr → Expr → MetaM Unit
  | .app f a, .app g b => do spine f g; if a.hasMVar || b.hasMVar then unify a b
  | _, _ => pure ()

mutual
partial def apply (f : Expr) (arity : Nat) : M Expr := do
  let mut type ← inferType f
  let mut args : Array Expr := #[]
  let mut left := arity
  while left > 0 do
    let .forallE _ d b info := type | throwError "too many arguments for {f}"
    let d := d.instantiateRev args
    if info.isExplicit then
      let a ← term d
      if d.hasMVar then unify d (← inferType a)
      args := args.push a
      left := left - 1
    else
      args := args.push (← mkFreshExprMVar d)
    type := b
  instantiateMVars (mkAppN f args)

partial def term (type : Expr) : M Expr := do
  let fn := mkConst ``Q.Fn
  let t := (← read).table
  match ← next with
  | '+' => return mkApp2 t[0]! (← term fn) (← term fn)
  | '-' => return mkApp2 t[1]! (← term fn) (← term fn)
  | '*' => return mkApp2 t[2]! (← term fn) (← term fn)
  | '~' => return mkApp t[3]! (← term fn)
  | '^' => return mkApp2 t[4]! (← term fn) (← term (mkConst ``Nat))
  | '_' => mkFreshExprMVar type
  | '!' => return reflBoolTrue
  | 'a' => return (← get).vars[← digits 1]!
  | 'b' => return (← get).vars[← digits 2]!
  | 'n' => numeral type (← digits 3)
  | 'L' => numeral type (← digits 7)
  | 'x' => return mkConst (named `Q "x" (← digits 3))
  | 'r' => return mkConst (named `Numerics "r" (← digits 4))
  | 'p' => return mkConst (named `Q "t" (← digits 3))
  | 't' => return mkApp (mkConst (named `Q "t" (← digits 3))) (← read).hF
  | 'k' => return t[← digits 2]!
  | 'f' => do let f := t[← digits 2]!; apply f (← digits 1)
  | 'i' => do let f := mkConst (named `Q "t" (← digits 3)); apply f (← digits 2)
  | c => numeral type (c.toNat - 48)
end

def primes : Array Nat := (Array.range 10000).filter fun p => 100 < p && p.minFac == p

partial def reflect : M Expr := do
  let op (s : String) := mkConst (.str ``Q.Ex s)
  let int (n : Nat) := mkApp (op "num") (mkRawNatLit n)
  match ← next with
  | '+' => return mkApp2 (op "add") (← reflect) (← reflect)
  | '-' => return mkApp2 (op "sub") (← reflect) (← reflect)
  | '*' => return mkApp2 (op "mul") (← reflect) (← reflect)
  | '~' => return mkApp (op "neg") (← reflect)
  | '^' => do let a ← reflect; return mkApp (op ("pow".push (← next))) a
  | 'a' => return mkApp (op "var") (mkRawNatLit primes[← digits 1]!)
  | 'b' => return mkApp (op "var") (mkRawNatLit primes[← digits 2]!)
  | 'n' => return int (← digits 3)
  | c => return int (c.toNat - 48)

def count : Expr → Nat
  | .app (.app f a) b => if f.isConstOf ``Q.Ex.mul then count a * count b else count a + count b
  | .app _ a => count a
  | _ => 1

partial def context (vars : Array Expr) (lo hi : Nat) : Expr :=
  let mid := (lo + hi) / 2
  if hi ≤ lo + 1 then mkApp2 (mkConst ``RArray.leaf [0]) (mkConst ``Q.Fn) vars[lo]!
  else mkApp4 (mkConst ``RArray.branch [0]) (mkConst ``Q.Fn) (mkRawNatLit primes[mid]!) (context vars lo mid) (context vars mid hi)

def item : M Unit := do
  let fn := mkConst ``Q.Fn
  let kind ← next
  let id ← digits 3
  if kind == 'D' then
    let value ← term fn
    let name := named `Q "x" id
    addDecl (.defnDecl { name, levelParams := [], type := fn, value, hints := .regular (getMaxHeight (← getEnv) value + 1), safety := .safe })
  else if kind == 'I' then
    let n ← digits 2
    withLocalDeclsDND (Array.replicate n (`a, fn)) fun vars => do
      modify fun s => { s with vars }
      let start := (← get).pos
      let goal := mkApp3 (mkConst ``Eq [1]) fn (← term fn) (← term fn)
      modify fun s => { s with pos := start }
      let a ← reflect
      let b ← reflect
      let proof := mkApp5 (mkConst ``Q.ring_sounds) (mkRawNatLit ((count a + count b) / 40).log2) (context vars 0 n) a b eagerReflBoolTrue
      addDecl (.thmDecl { name := named `Q "t" id, levelParams := [], type := ← mkForallFVars vars goal, value := ← mkLambdaFVars vars proof })
  else
    let value ← term fn
    let type ← instantiateMVars (← inferType value)
    let n ← digits 1
    let mut args := type.getAppArgs
    for i in [0:n] do
      let a ← term fn
      unless a.isMVar do args := args.set! (args.size - n + i) a
    let hF := (← read).hF
    let hyp := if kind == 'T' then #[hF] else #[]
    addDecl (.thmDecl { name := named `Q "t" id, levelParams := [], type := ← mkForallFVars hyp (mkAppN type.getAppFn args), value := ← mkLambdaFVars hyp value })

/-- Undoes byte pair encoding. Each symbol takes two characters, and the first one is the number of pairs in the dictionary. -/
def unpack (s : String) : String := Id.run do
  let b := (String.join (s.splitOn "\n")).toUTF8
  let digit (i : Nat) := let c := (b.get! i).toNat; if c == 33 then 57 else c - 35
  let symbol (i : Nat) := 92 * digit (2 * i) + digit (2 * i + 1)
  let n := symbol 0
  let mut words := (Array.range 128).map fun c => ByteArray.mk #[c.toUInt8]
  for i in [0:n] do words := words.push (words[symbol (2 * i + 1)]! ++ words[symbol (2 * i + 2)]!)
  let mut out := ByteArray.emptyWithCapacity 10000000
  for i in [2 * n + 1:b.size / 2] do out := out ++ words[symbol i]!
  return String.fromUTF8! out

elab "proof_steps " "[" terms:term,* "]" s:str : command => liftTermElabM do
  let table ← terms.getElems.mapM fun t => do instantiateMVars (← Term.elabTermAndSynthesize t none)
  withLocalDeclD `hF (mkConst `Facts) fun hF => do
    let mut st : St := {}
    for line in (unpack s.getString).splitOn "\n" do
      unless line.isEmpty do
        try
          let mctx ← getMCtx
          st := (← withCurrHeartbeats ((item.run ⟨line.toUTF8, table, hF⟩).run { st with pos := 0 })).2
          setMCtx mctx
        catch e => throwError "{line.take 4}: {e.toMessageData}"

end Q.Steps
noncomputable section
namespace Q
set_option maxHeartbeats 4000000
set_option maxRecDepth 100000
set_option Elab.async false
def s1 : ES := {0}
def s2 : ES := {1}
def s3 : ES := {0, 1}
def s4 : ES := {2}
def s5 : ES := {0, 2}
def s6 : ES := {1, 2}
def s7 : ES := {0, 1, 2}
def s8 : ES := {3}
def s9 : ES := {0, 3}
def s10 : ES := {1, 3}
def s11 : ES := {0, 1, 3}
def s12 : ES := {2, 3}
def s13 : ES := {0, 2, 3}
def s14 : ES := {1, 2, 3}
def s15 : ES := {0, 1, 2, 3}

-- Left out here: 18 repetitive declarations (q0123, q0132, q0231, …, q3210).
noncomputable def OO : Fin 2 → Fn := /- 193 -/ mko 12584225 98568225 Numerics.r6 Numerics.r7 Numerics.r8
noncomputable def fam14 : List Fn := [ x10 , x14 , x18 , x22 , x26 , x30 , x34 , x38 , x42 , x46 , x50 , x54 , x58 , x62 ]
noncomputable def fam3 : List Fn := [ x66 , x70 , x74 ]
noncomputable def PhiU (k : ℕ) : Fn := if k = 0 then x93 else if k = 1 then ((2 : Fn) * (x80 * (x81 * x94))) else if k = 2 then ((2 : Fn) * (x80 * (x81 * x95))) else if k = 3 then ((2 : Fn) * (x80 * (x81 * x96))) else if k = 4 then ((2 : Fn) * (x80 * (x81 * x97))) else if k = 5 then ((2 : Fn) * (x80 * (x81 * x98))) else if k = 6 then ((2 : Fn) * (x80 * (x81 * x99))) else if k = 7 then ((2 : Fn) * (x80 * (x81 * x100))) else if k = 8 then ((2 : Fn) * (x80 * (x81 * x101))) else if k = 9 then ((2 : Fn) * (x80 * (x81 * x102))) else if k = 10 then ((2 : Fn) * (x80 * (x81 * x103))) else if k = 11 then ((2 : Fn) * (x80 * (x104 * x105))) else if k = 12 then ((2 : Fn) * (x80 * (x106 * x107))) else ((2 : Fn) * (x80 * (x108 * x109)))
noncomputable def ResU (k : ℕ) : Fn := if k = 0 then x293 else if k = 1 then x382 else if k = 2 then x430 else if k = 3 then x478 else if k = 4 then x526 else if k = 5 then x574 else if k = 6 then x622 else if k = 7 then x670 else if k = 8 then x718 else if k = 9 then x766 else if k = 10 then x814 else if k = 11 then x901 else if k = 12 then x974 else x1047
noncomputable def PhiL (k : ℕ) : Fn := if k = 0 then x93 else if k = 1 then ((2 : Fn) * (x80 * (x81 * x1048))) else if k = 2 then ((2 : Fn) * (x80 * (x81 * x1049))) else ((2 : Fn) * (x80 * (x81 * x1050)))
theorem t6 : s1 = {0} := by decide +kernel
theorem t7 (hF : Facts) : Centred := (hF.2.2.1.1.1.1.1.1.1.1)
theorem t8 : SL 1 (sl 0 1 2 3) 0 0 0 1 s1 ∅ s1 ∅ s1 := by decide +kernel
theorem t9 (hF : Facts) : Valid := (hF.1 :)
theorem t21 : put 0 (OO 0) = x4 := put0 0
theorem t22 : put 0 (OO 1) = x9 := put1 0
theorem t27 : 0 ≤ 1 := by decide +kernel
theorem t30 : SL 1 (sl 0 1 2 3) 2 0 0 1 s1 ∅ s1 ∅ s1 := by decide +kernel
theorem t31 : 1 ≤ 1 ∧ 2 = 1 + 1 ∧ 2 = 1 + 1 ∧ 4 = 1 + 3 ∧ s1 ∪ ∅ = s1 ∧ s1 ∪ ∅ = s1 := by decide +kernel
theorem t34 : SL 1 (sl 0 1 2 3) 1 0 0 1 s1 ∅ s1 ∅ s1 := by decide +kernel
theorem t38 : (0 : Fin 4) ∈ s1 := by decide +kernel
theorem t42 : 1 ≤ 1 := by decide +kernel
theorem t44 : SL 1 (sl 0 1 2 3) 2 1 0 1 s1 ∅ s1 ∅ s1 := by decide +kernel
theorem t46 : SL 1 (sl 0 1 2 3) 1 1 0 1 s1 ∅ s1 ∅ s1 := by decide +kernel
theorem t69 : 0 ≤ 1 ∧ 1 = 0 + 1 ∧ 0 = 0 + 0 ∧ 3 = 0 + 3 ∧ s1 ∪ ∅ = s1 ∧ s1 ∪ ∅ = s1 := by decide +kernel
theorem t86 : SL 1 (sl 0 1 2 3) 0 0 0 1 s1 ∅ ∅ s1 s1 := by decide +kernel
theorem t88 : SL 1 (sl 0 1 2 3) 0 0 0 1 ∅ ∅ s1 s1 s1 := by decide +kernel
theorem t103 : SM ∅ s1 0 ∅ s1 0 s1 s1 ∅ 0 := by decide +kernel
theorem t126 : SL 1 (sl 0 1 2 3) 0 0 0 1 s1 s1 s1 s1 s1 := by decide +kernel
theorem t130 : SL 1 (sl 0 1 2 3) 0 0 0 1 s1 s1 s1 ∅ s1 := by decide +kernel
theorem t134 : s1 ∪ s1 = s1 := by decide +kernel
theorem t143 : s9 = {0, 3} := by decide +kernel
theorem t144 : put 3 (OO 0) = x371 := put0 3
theorem t146 : q0312 0 = 0 := by decide +kernel
theorem t147 : q0312 1 = 3 := by decide +kernel
theorem t149 : Finset.image q0312 s3 = s9 := by decide +kernel
theorem t151 : SL 2 (sl 3 0 1 2) 1 2 3 0 s9 ∅ s9 ∅ s9 := by decide +kernel
theorem t154 : SL 2 (sl 0 3 1 2) 1 2 0 3 s9 ∅ s9 ∅ s9 := by decide +kernel
theorem t159 : SP 3 1 3 1 ∅ s9 s8 s1 := by decide +kernel
theorem t160 : put 3 (OO 1) = x1105 := put1 3
theorem t161 : SP 3 0 3 0 ∅ s9 s8 s1 := by decide +kernel
theorem t162 : SP 0 1 0 1 ∅ s9 s1 s8 := by decide +kernel
theorem t163 : SP 0 0 0 0 ∅ s9 s1 s8 := by decide +kernel
theorem t164 : SL 2 (sl 1 0 2 3) 2 2 1 0 s3 ∅ s3 ∅ s3 := by decide +kernel
theorem t165 : 1 ≤ 1 ∧ 2 = 1 + 1 ∧ 2 = 1 + 1 ∧ 4 = 1 + 3 ∧ s3 ∪ ∅ = s3 ∧ s3 ∪ ∅ = s3 := by decide +kernel
theorem t168 : SL 2 (sl 0 1 2 3) 2 2 0 1 s3 ∅ s3 ∅ s3 := by decide +kernel
theorem t174 : SL 2 (sl 1 0 2 3) 1 2 1 0 s3 ∅ s3 ∅ s3 := by decide +kernel
theorem t176 : SL 2 (sl 0 1 2 3) 1 2 0 1 s3 ∅ s3 ∅ s3 := by decide +kernel
theorem t178 : SL 2 (sl 1 0 2 3) 0 0 1 0 s3 ∅ s3 ∅ s3 := by decide +kernel
theorem t180 : SL 2 (sl 0 1 2 3) 0 0 0 1 s3 ∅ s3 ∅ s3 := by decide +kernel
theorem t185 : q1023 0 = 1 := by decide +kernel
theorem t186 : q1023 1 = 0 := by decide +kernel
theorem t193 : Finset.image q1023 s3 = s3 := by decide +kernel
theorem t195 : (0 : Fin 4) ∈ s3 ∧ (1 : Fin 4) ∈ s3 := by decide +kernel
theorem t199 : Finset.image q0312 ∅ = ∅ := by decide +kernel
theorem t201 : SM ∅ s1 0 ∅ s8 0 ∅ ∅ s9 0 := by decide +kernel
theorem t209 : q3012 0 = 3 := by decide +kernel
theorem t212 : Finset.image q3012 ∅ = ∅ := by decide +kernel
theorem t213 : Finset.image q3012 s1 = s8 := by decide +kernel
theorem t215 : SM ∅ s8 0 ∅ s1 0 ∅ ∅ s9 0 := by decide +kernel
theorem t218 : SU s1 0 s8 0 s9 0 := by decide +kernel
theorem t220 : q0231 0 = 0 := by decide +kernel
theorem t221 : q0231 3 = 1 := by decide +kernel
theorem t229 : Finset.image q0231 ∅ = ∅ := by decide +kernel
theorem t230 : Finset.image q0231 s9 = s3 := by decide +kernel
theorem t233 : SL 2 (sl 1 0 2 3) 0 0 1 0 s2 s1 s3 ∅ s3 := by decide +kernel
theorem t235 : SL 2 (sl 0 1 2 3) 0 0 0 1 s1 s2 s3 ∅ s3 := by decide +kernel
theorem t238 : SU s1 0 s2 0 s3 0 := by decide +kernel
theorem t239 : SL 1 (sl 1 0 2 3) 0 0 1 0 s2 ∅ s2 ∅ s2 := by decide +kernel
theorem t251 : SP 3 1 3 1 s1 s8 s9 ∅ := by decide +kernel
theorem t252 : SP 3 0 3 0 s1 s8 s9 ∅ := by decide +kernel
theorem t253 : SM ∅ s1 0 ∅ s3 1 s1 s1 s2 1 := by decide +kernel
theorem t259 : SM ∅ s3 1 ∅ s1 0 s1 s1 s2 1 := by decide +kernel
theorem t261 : SD 1 2 (sl 1 0 2 3) s3 s1 s2 s1 := by decide +kernel
theorem t268 : Finset.image q1023 ∅ = ∅ := by decide +kernel
theorem t269 : Finset.image q1023 s1 = s2 := by decide +kernel
theorem t271 : SD 1 2 (sl 0 1 2 3) s3 s2 s1 s2 := by decide +kernel
theorem t278 : Finset.image q1023 s2 = s1 := by decide +kernel
theorem t280 : SM s1 ∅ 0 ∅ s2 0 ∅ s1 s2 0 := by decide +kernel
theorem t287 : Finset.image q0312 s1 = s1 := by decide +kernel
theorem t288 : Finset.image q0312 s2 = s8 := by decide +kernel
theorem t301 : Finset.image q0231 s1 = s1 := by decide +kernel
theorem t302 : Finset.image q0231 s8 = s2 := by decide +kernel
theorem t304 : SM ∅ s1 0 s2 s1 1 s3 s3 ∅ 1 := by decide +kernel
theorem t320 : q3012 1 = 0 := by decide +kernel
theorem t326 : Finset.image q3012 s2 = s1 := by decide +kernel
theorem t330 : SM ∅ s2 0 s1 s2 1 s3 s3 ∅ 1 := by decide +kernel
theorem t335 : SL 2 (sl 1 0 2 3) 1 2 1 0 s3 ∅ s2 s1 s3 := by decide +kernel
theorem t338 : SL 2 (sl 0 1 2 3) 1 2 0 1 s3 ∅ s1 s2 s3 := by decide +kernel
theorem t368 : SM ∅ s2 0 ∅ s3 1 s2 s2 s1 1 := by decide +kernel
theorem t374 : SL 2 (sl 0 1 2 3) 1 2 0 1 s3 ∅ s2 s1 s3 := by decide +kernel
theorem t416 : Finset.image q3012 s3 = s9 := by decide +kernel
theorem t433 : SM s1 ∅ 0 s2 ∅ 0 s2 s3 ∅ 0 := by decide +kernel
theorem t434 : SM ∅ s2 0 ∅ s2 0 s2 s2 ∅ 0 := by decide +kernel
theorem t442 : s1 = supp 1 (sl 0 1 2 3) := by decide +kernel
theorem t444 (hF : Facts) : Numerics.nmain = 14 := (hF.2.2.1.1.1.1.1.1.1.2)
theorem t1411 : s15 = Finset.univ := by decide +kernel
theorem t1412 : SU s9 0 s6 0 s15 0 := by decide +kernel
theorem t1418 : SU s2 0 s4 0 s6 0 := by decide +kernel
theorem t1427 : SU s13 0 s2 0 s15 0 := by decide +kernel
theorem t1428 : SU s8 0 s5 0 s13 0 := by decide +kernel
theorem t1430 : SU s1 0 s12 0 s13 0 := by decide +kernel
theorem t1432 : q3120 0 = 3 := by decide +kernel
theorem t1434 : q3120 3 = 0 := by decide +kernel
theorem t1439 : q3120 1 = 1 := by decide +kernel
theorem t1441 : q3120 2 = 2 := by decide +kernel
theorem t1452 : q1023 3 = 3 := by decide +kernel
theorem t1458 : q1023 2 = 2 := by decide +kernel
theorem t1586 : q2103 0 = 2 := by decide +kernel
theorem t1587 : q2103 3 = 3 := by decide +kernel
theorem t1591 : q2103 2 = 0 := by decide +kernel
theorem t1594 : q2103 1 = 1 := by decide +kernel
theorem t1660 : q0213 0 = 0 := by decide +kernel
theorem t1662 : q0213 3 = 3 := by decide +kernel
theorem t1665 : q0213 2 = 1 := by decide +kernel
theorem t1668 : q0213 1 = 2 := by decide +kernel
theorem t1771 : x1926 = Vt := rfl
theorem t1774 : s11 = {1, 0, 3} ∧ s4 = {2} := by decide +kernel
theorem t1775 : SU s4 1 s11 0 s15 1 := by decide +kernel
theorem t1776 : SP 2 1 2 1 ∅ s4 s4 ∅ := by decide +kernel
theorem t1777 : put 2 (OO 1) = x306 := put1 2
theorem t1778 : SP 2 0 2 0 ∅ s4 s4 ∅ := by decide +kernel
theorem t1779 : put 2 (OO 0) = x304 := put0 2
theorem t1888 : q2013 0 = 2 := by decide +kernel
theorem t1904 : Finset.image q2013 ∅ = ∅ := by decide +kernel
theorem t1905 : Finset.image q2013 s1 = s4 := by decide +kernel
theorem t1907 : SM ∅ s4 1 ∅ s4 0 s4 s4 ∅ 1 := by decide +kernel
theorem t1957 : SU s9 0 s2 0 s11 0 := by decide +kernel
theorem t1958 : SP 0 1 0 1 ∅ s1 s1 ∅ := by decide +kernel
theorem t1967 : SP 0 0 0 0 ∅ s1 s1 ∅ := by decide +kernel
theorem t1971 : SP 3 1 3 1 ∅ s8 s8 ∅ := by decide +kernel
theorem t1975 : SP 3 0 3 0 ∅ s8 s8 ∅ := by decide +kernel
theorem t1979 : SP 1 0 1 0 ∅ s2 s2 ∅ := by decide +kernel
theorem t1980 : put 1 (OO 0) = x826 := put0 1
theorem t1992 : SP 1 1 1 1 ∅ s2 s2 ∅ := by decide +kernel
theorem t1993 : put 1 (OO 1) = x375 := put1 1
theorem t1999 : SO 6 s6 s9 := by decide +kernel
theorem t2000 : SM ∅ s3 0 ∅ s3 0 s3 s3 ∅ 0 := by decide +kernel
theorem t2016 : q1203 0 = 1 := by decide +kernel
theorem t2017 : q1203 1 = 2 := by decide +kernel
theorem t2019 : Finset.image q1203 s3 = s6 := by decide +kernel
theorem t2020 : SP 2 1 2 1 ∅ s6 s4 s2 := by decide +kernel
theorem t2021 : SP 2 0 2 0 ∅ s6 s4 s2 := by decide +kernel
theorem t2022 : SP 1 1 1 1 ∅ s6 s2 s4 := by decide +kernel
theorem t2023 : SP 1 0 1 0 ∅ s6 s2 s4 := by decide +kernel
theorem t2024 : SL 2 (sl 1 0 2 3) 2 2 1 0 s2 s1 s2 s1 s3 := by decide +kernel
theorem t2025 : 1 ≤ 1 ∧ 2 = 1 + 1 ∧ 2 = 1 + 1 ∧ 4 = 1 + 3 ∧ s2 ∪ s1 = s3 ∧ s2 ∪ s1 = s3 := by decide +kernel
theorem t2029 : SL 2 (sl 0 1 2 3) 2 2 0 1 s1 s2 s2 s1 s3 := by decide +kernel
theorem t2030 : 1 ≤ 1 ∧ 2 = 1 + 1 ∧ 2 = 1 + 1 ∧ 4 = 1 + 3 ∧ s1 ∪ s2 = s3 ∧ s2 ∪ s1 = s3 := by decide +kernel
theorem t2036 : SL 2 (sl 1 0 2 3) 1 2 1 0 s2 s1 s3 ∅ s3 := by decide +kernel
theorem t2037 : 0 ≤ 1 ∧ 1 = 0 + 1 ∧ 0 = 0 + 0 ∧ 3 = 0 + 3 ∧ s2 ∪ s1 = s3 ∧ s3 ∪ ∅ = s3 := by decide +kernel
theorem t2040 : SL 2 (sl 0 1 2 3) 1 2 0 1 s1 s2 s3 ∅ s3 := by decide +kernel
theorem t2041 : 0 ≤ 1 ∧ 1 = 0 + 1 ∧ 0 = 0 + 0 ∧ 3 = 0 + 3 ∧ s1 ∪ s2 = s3 ∧ s3 ∪ ∅ = s3 := by decide +kernel
theorem t2060 : SU s2 0 s1 0 s3 0 := by decide +kernel
theorem t2064 : SL 2 (sl 0 1 2 3) 2 2 0 1 s1 s2 s1 s2 s3 := by decide +kernel
theorem t2065 : 1 ≤ 1 ∧ 2 = 1 + 1 ∧ 2 = 1 + 1 ∧ 4 = 1 + 3 ∧ s1 ∪ s2 = s3 ∧ s1 ∪ s2 = s3 := by decide +kernel
theorem t2071 : SH 0 1 s2 s1 s3 := by decide +kernel

-- Left out here: 89 repetitive declarations (t2096, t2139, t2142, …, t4726).
theorem t4727 : SP 3 0 3 0 s1 s10 s9 s2 := by decide +kernel
theorem t4728 : SP 1 0 1 0 s1 s10 s3 s8 := by decide +kernel
theorem t4729 : SM ∅ s3 1 ∅ s6 0 s2 s2 s5 1 := by decide +kernel
theorem t4731 : SL 2 (sl 1 0 2 3) 1 2 1 0 s2 s1 s2 s1 s3 := by decide +kernel
theorem t4758 : SM ∅ s4 0 s1 s2 0 s1 s1 s6 0 := by decide +kernel
theorem t4759 : SM s1 s2 0 ∅ s4 0 ∅ s1 s6 0 := by decide +kernel
theorem t4761 : q1203 2 = 0 := by decide +kernel
theorem t4764 : Finset.image q1203 s6 = s5 := by decide +kernel
theorem t4792 : q2013 1 = 0 := by decide +kernel
theorem t4797 : q2013 2 = 1 := by decide +kernel
theorem t4801 : Finset.image q2013 s2 = s1 := by decide +kernel
theorem t4802 : Finset.image q2013 s5 = s6 := by decide +kernel
theorem t4806 : SM s2 s4 0 ∅ s1 0 ∅ s2 s5 0 := by decide +kernel
theorem t4818 : Finset.image q0312 s6 = s10 := by decide +kernel
theorem t4819 : SM ∅ s5 1 ∅ s7 0 s5 s5 s2 1 := by decide +kernel
theorem t4828 : SM s1 s2 0 ∅ s6 0 s2 s3 s4 0 := by decide +kernel
theorem t4835 : Finset.image q2013 s3 = s5 := by decide +kernel
theorem t4836 : Finset.image q2013 s4 = s2 := by decide +kernel
theorem t4844 : Finset.image q0213 s5 = s3 := by decide +kernel
theorem t4845 : SM s1 ∅ 0 s2 s4 0 s2 s3 s4 0 := by decide +kernel
theorem t4851 : Finset.image q1023 s4 = s4 := by decide +kernel
theorem t4852 : SM s4 ∅ 0 s1 s2 0 s1 s5 s2 0 := by decide +kernel
theorem t4867 : Finset.image q0213 s4 = s2 := by decide +kernel
theorem t4870 : Finset.image q0312 s5 = s3 := by decide +kernel
theorem t4872 : SM s2 s5 1 ∅ s1 0 s1 s3 s4 1 := by decide +kernel
theorem t4873 : SH 0 1 s1 s2 s3 ∧ Disjoint s4 s3 := by decide +kernel

-- Left out here: 78 repetitive declarations (t4888, t4896, t4897, …, t5534).
theorem t5579 : SM s2 s4 0 s1 ∅ 0 s1 s3 s4 0 := by decide +kernel
theorem t5592 : SM s2 s1 0 ∅ s5 1 s1 s3 s4 1 := by decide +kernel
theorem t5598 : SH 0 2 s4 s1 s5 := by decide +kernel
theorem t5622 : SM s4 s3 0 ∅ s2 0 s2 s6 s1 0 := by decide +kernel
theorem t5627 : SM s3 ∅ 0 ∅ s4 0 ∅ s3 s4 0 := by decide +kernel
theorem t5663 : Finset.image q2103 s5 = s5 := by decide +kernel
theorem t5678 : SL 3 (sl 1 2 0 3) 1 2 1 2 s3 s4 s4 s3 s7 := by decide +kernel
theorem t5761 : SL 2 (sl 0 1 2 3) 0 0 0 1 s1 ∅ s3 s2 s3 := by decide +kernel
theorem t5797 : SM s2 s5 0 ∅ s1 0 s1 s3 s4 0 := by decide +kernel
theorem t5808 : SM s5 ∅ 0 ∅ s2 0 ∅ s5 s2 0 := by decide +kernel
theorem t5809 : SM s4 s1 0 ∅ s1 0 s1 s5 ∅ 0 := by decide +kernel

-- Left out here: 354 repetitive declarations (t5820, t5826, t5834, …, t9576).
theorem t9579 : 0 ≤ 1 ∧ 1 = 0 + 1 ∧ 0 = 0 + 0 ∧ 3 = 0 + 3 ∧ s3 ∪ ∅ = s3 ∧ s2 ∪ s1 = s3 := by decide +kernel

-- Left out here: 35 repetitive declarations (t9600, t9603, t9604, …, t10007).
theorem t10009 : SM s1 s4 0 s2 s4 0 s6 s7 ∅ 0 := by decide +kernel

-- Left out here: 25 repetitive declarations (t10022, t10031, t10050, …, t10494).
theorem t10552 : SM s1 s2 0 s4 s8 1 s4 s5 s10 1 := by decide +kernel

-- Left out here: 81 repetitive declarations (t10556, t10567, t10577, …, t12226).
theorem t12244 : Pu 2 x4 x304 := ((Pu.mul (Pu.cst 2 Numerics.r6) (Pu.lst 2 12584225)) :)
theorem t12245 : Pu 2 x9 x306 := ((Pu.add (Pu.mul (Pu.cst 2 Numerics.r7) (Pu.lst 2 98568225)) (Pu.mul (Pu.cst 2 Numerics.r8) (Pu.lst 2 12584225))) :)
theorem t12246 : Pu 2 x10 x307 := ((Pu.sub (Pu.sub (Pu.lst 2 115664226737) (Pu.mul (Pu.cst 2 Numerics.r2839) t12244)) (Pu.mul (Pu.cst 2 Numerics.r2840) t12245)) :)
theorem t12247 : Pu 2 x14 x310 := …  -- left out, as it's much like another proof
theorem t12248 : Pu 2 x18 x313 := …  -- left out, as it's much like another proof
theorem t12249 : Pu 2 x22 x316 := …  -- left out, as it's much like another proof
theorem t12250 : Pu 2 x26 x319 := …  -- left out, as it's much like another proof
theorem t12251 : Pu 2 x30 x322 := …  -- left out, as it's much like another proof
theorem t12252 : Pu 2 x34 x325 := …  -- left out, as it's much like another proof
theorem t12253 : Pu 2 x38 x328 := …  -- left out, as it's much like another proof
theorem t12254 : Pu 2 x42 x331 := …  -- left out, as it's much like another proof
theorem t12255 : Pu 2 x46 x334 := …  -- left out, as it's much like another proof
theorem t12256 : Pu 2 x50 x337 := …  -- left out, as it's much like another proof
theorem t12257 : Pu 2 x54 x340 := …  -- left out, as it's much like another proof
theorem t12258 : Pu 2 x58 x343 := …  -- left out, as it's much like another proof
theorem t12259 : Pu 2 x62 x346 := …  -- left out, as it's much like another proof
theorem t12260 : Pu 2 x5106 x5107 := (Pu.add (Pu.add (Pu.add (Pu.add (Pu.add (Pu.add (Pu.add (Pu.add (Pu.add (Pu.add (Pu.add (Pu.add (Pu.add (Pu.mul (Pu.cst 2 (Numerics.cv 79)) t12246) (Pu.mul (Pu.cst 2 (Numerics.cv 80)) t12247)) (Pu.mul (Pu.cst 2 (Numerics.cv 81)) t12248)) (Pu.mul (Pu.cst 2 (Numerics.cv 82)) t12249)) (Pu.mul (Pu.cst 2 (Numerics.cv 83)) t12250)) (Pu.mul (Pu.cst 2 (Numerics.cv 84)) t12251)) (Pu.mul (Pu.cst 2 (Numerics.cv 85)) t12252)) (Pu.mul (Pu.cst 2 (Numerics.cv 86)) t12253)) (Pu.mul (Pu.cst 2 (Numerics.cv 87)) t12254)) (Pu.mul (Pu.cst 2 (Numerics.cv 88)) t12255)) (Pu.mul (Pu.cst 2 (Numerics.cv 89)) t12256)) (Pu.mul (Pu.cst 2 (Numerics.cv 90)) t12257)) (Pu.mul (Pu.cst 2 (Numerics.cv 91)) t12258)) (Pu.mul (Pu.cst 2 (Numerics.cv 92)) t12259) :)
theorem t12261 : Pu 2 x4924 x347 := t12260

-- Left out here: 27 repetitive declarations (t12840, t12841, t13381, …, t17692).
theorem t17693 : Pu 1 x7678 x834 := (Pu.add (Pu.add (Pu.mul (Pu.cst 1 (Numerics.cv 249)) t17690) (Pu.mul (Pu.cst 1 (Numerics.cv 250)) t17691)) (Pu.mul (Pu.cst 1 (Numerics.cv 251)) t17692))

-- Left out here: 71 repetitive declarations (t17694, t17695, t17696, …, t19921).
theorem t19931 : SH 0 1 s3 ∅ s3 := by decide +kernel

-- Left out here: 299 repetitive declarations (t19951, t19952, t19955, …, t36129).
theorem t142 (hF : Facts) : Orb OO := mk_orb t6 (t7 hF) (t14 hF) (t18 hF) (t20 hF) rfl rfl rfl t21 t22 (t24 hF) (t25 hF) (t63 hF) (t102 hF) (t110 hF) (t121 hF) (t125 hF) (t135 hF) (t141 hF) (hF.2.2.1.1.1.1.1.1.2.2) (hF.2.2.1.1.1.1.1.1.2.1)
theorem t443 (hF : Facts) : Moment (OO 0) := mk_moment t442 (t10 hF) (hF.2.2.1.2.2.2.2.2.1.1)
theorem t514 (hF : Facts) : Item OO (Numerics.slope 3) (Numerics.cv 19) (Numerics.cv 20) x10 := mk_item (t142 hF) t6 (t7 hF) (hF.2.2.1.2.2.1.1.1.2.2) t21 t22 (t445 hF) (t449 hF) (t451 hF) rfl (t452 hF) (t458 hF) (t513 hF) (hF.2.2.1.2.2.1.1.1.2.1)
theorem t551 (hF : Facts) : Item OO (Numerics.slope 3) (Numerics.cv 19) (Numerics.cv 20) x14 := mk_item (t142 hF) t6 (t7 hF) (hF.2.2.1.2.1.2.1.2.2.2.1) t21 t22 (t515 hF) (t518 hF) (t519 hF) rfl (t520 hF) (t526 hF) (t550 hF) (hF.2.2.1.2.1.2.1.2.2.1)

-- Left out here: 12 repetitive declarations (t594, t636, t674, …, t1012).
theorem t1015 (hF : Facts) : Near x10 x14 := mk_near t6 (t1014 hF) (hF.2.2.1.2.2.1.2.2.2.2.1)
theorem t1018 (hF : Facts) : Near x10 x18 := mk_near t6 (t1017 hF) (hF.2.2.1.2.2.1.2.2.2.1)

-- Left out here: 89 repetitive declarations (t1021, t1024, t1027, …, t1285).
theorem t1286 (hF : Facts) : Expl OO 4 (Numerics.slope 3) (Numerics.level 19) (Numerics.level 16) fam14 := explicit (t142 hF) (J := Numerics.nmain) (Or.inr rfl) (Eq.symm (t444 hF) ) (Eq.trans_le (t444 hF) (by decide)) (Orb.red0 (t142 hF) hF.2.1 (k := 3) (by decide)) (Orb.red (t142 hF) (by decide) hF.2.1.2.1 hF.2.1.2.2.1) ( List.forall_mem_cons.2 ⟨ (t514 hF) , List.forall_mem_cons.2 ⟨ (t551 hF) , List.forall_mem_cons.2 ⟨ (t594 hF) , List.forall_mem_cons.2 ⟨ (t636 hF) , List.forall_mem_cons.2 ⟨ (t674 hF) , List.forall_mem_cons.2 ⟨ (t711 hF) , List.forall_mem_cons.2 ⟨ (t752 hF) , List.forall_mem_ … (4671 more characters)
theorem t1328 (hF : Facts) : Item OO (Numerics.slope 1) (Numerics.cv 64) (Numerics.cv 65) x66 := …  -- left out, as it's much like another proof
theorem t1364 (hF : Facts) : Item OO (Numerics.slope 1) (Numerics.cv 64) (Numerics.cv 65) x70 := …  -- left out, as it's much like another proof
theorem t1400 (hF : Facts) : Item OO (Numerics.slope 1) (Numerics.cv 64) (Numerics.cv 65) x74 := …  -- left out, as it's much like another proof
theorem t1403 (hF : Facts) : Near x66 x70 := mk_near t6 (t1402 hF) (hF.2.2.1.2.2.2.1.2.2.2.2)
theorem t1406 (hF : Facts) : Near x66 x74 := mk_near t6 (t1405 hF) (hF.2.2.1.2.2.2.1.2.2.2.1)
theorem t1409 (hF : Facts) : Near x70 x74 := mk_near t6 (t1408 hF) (hF.2.2.1.2.2.2.1.2.1.1)
theorem t1410 (hF : Facts) : Expl OO 1 (Numerics.slope 1) (Numerics.level 17) (Numerics.level 18) fam3 := explicit (t142 hF) (J := 3) (Or.inl rfl) rfl (by decide) (Orb.red0 (t142 hF) hF.2.1 (k := 1) (by decide)) (Orb.red (t142 hF) (n := 3) (by decide) hF.2.1.2.2.2.2.1 (by decide)) ( List.forall_mem_cons.2 ⟨ (t1328 hF) , List.forall_mem_cons.2 ⟨ (t1364 hF) , List.forall_mem_cons.2 ⟨ (t1400 hF) , List.forall_mem_nil _ ⟩ ⟩ ⟩ ) ( List.Pairwise.cons ( List.forall_mem_cons.2 ⟨ (t1403 hF) , List.forall_mem_cons.2 ⟨ (t1406 hF) , List.forall_mem_nil _ ⟩ ⟩ ) ( List.Pairwise.cons ( List.forall_mem_cons.2 ⟨ (t1409 hF) , List.forall_mem_nil _ ⟩ ) ( List.Pairwise.cons ( List.forall_mem_nil _ ) ( List.Pairwise.nil ) ) ) ) (hF.2.2.1.2.2.2.2.1.1.1)
theorem t1773 (hF : Facts) : St (asym x93 ) (asym x293 ) (Numerics.cv 0) := mk_st t1411 (t1431 hF) t1450 ( t1451 x76 x75 x78 x77 x89 (x75 * x91) (x76 * x90) x81 ) t1584 t1658 t1770 t1771 ( t1772 x75 x76 x77 x78 x81 x110 x231 x82 x83 x1853 x1854 x84 x141 x198 x195 x125 x126 x86 x87 x90 x91 x173 x162 x239 x176 x146 x134 x252 x165 x128 x142 x111 x129 x131 x144 x112 x132 x116 x113 x114 x115 x117 x119 x121 x122 x123 x135 x136 x137 x147 x148 x149 x151 x152 x153 x155 x156 x157 x159 x160 x166 x167 x168 x169 x170 x171 x177 x178 x179 x180 x181 x183 x184 x187 x188 x189 x190 x191 x192 x196 x199 x202 x204 x206 x212 x216 x217 x220 x221 x222 x224 x232 x233 x234 x235 x240 x242 x244 x245 x247 x249 x253 x257 x267 x271 x272 x277 x286 x287 x288 x1893 x1862 x1863 x1869 x1870 x1871 x1872 x1865 x1866 x1873 x1878 x1879 x1880 x1883 x1884 x1887 x1888 x1889 x1898 x1899 x1900 )
theorem t8608 : asym x3816 = x3999 := (asym_eq t8216 t8310 t8388 t8497 t8607 :)
theorem t11548 (hF : Facts) : St (asym ((2 : Fn) * (x80 * (x81 * x94))) ) (asym x382 ) (Numerics.cv 0) := mk_st t1411 (t11508 hF) t11510 ( t11511 x76 x75 x78 x77 (x81 * x94) ) t11524 t11528 t11546 t1771 ( t11547 x75 x76 x77 x78 x81 x294 x231 x94 x198 x195 x125 x126 x239 x176 x146 x134 x252 x165 x128 x142 x111 x129 x131 x144 x112 x132 x116 x295 x296 x297 x117 x119 x298 x122 x299 x84 x300 x301 x302 x1 x2 x303 x5 x6 x305 x8 x308 x309 x12 x13 x311 x312 x16 x17 x314 x315 x20 x21 x317 x318 x24 x25 x320 x321 x28 x29 x323 x324 x32 x33 x326 x327 x36 x37 x329 x330 x40 x41 x332 x333 x44 x45 x335 x336 x48 x49 x338 x339 x52 x53 x341 x342 x56 x57 x344 x345 x60 x61 x147 x349 x350 x148 x351 x353 x152 x354 x355 x358 x167 x360 x178 x362 x363 x189 x135 x136 x137 x196 x199 x232 x233 x234 x235 x83 x240 x253 x242 x3 x370 x373 x374 x267 x216 x217 x187 x378 x380 x1862 x1863 x1878 )
theorem t12262 (hF : Facts) : Null OO fam14 fam3 (((2 : Fn) * x300) * (x375 * (x347 * (x4 * x371)))) := null_main t12186 ( Sp.add ( Sp.add ( Sp.add ( Sp.add ( Sp.add ( Sp.add ( Sp.add ( Sp.add ( Sp.add ( Sp.add ( Sp.add ( Sp.add ( Sp.add ( Sp.cmul (Numerics.cv 79) (Sp.mem (F := x10 ) (lm := fam14) (List.Mem.head _)) ) ( Sp.cmul (Numerics.cv 80) (Sp.mem (F := x14 ) (lm := fam14) (List.Mem.tail _ <| List.Mem.head _)) ) ) ( Sp.cmul (Numerics.cv 81) (Sp.mem (F := x18 ) (lm := fam14) (List.Mem.tail _ <| List.Mem.tail _ <| List.Mem.head _)) ) ) ( Sp.cmul (Numerics.cv 82) (Sp.mem (F := x22 ) (lm := f … (2563 more characters)

-- Left out here: 19 repetitive declarations (t12290, t12842, t12867, …, t16773).
theorem t17698 (hF : Facts) : Null OO fam14 fam3 (((2 : Fn) * x900) * (x834 * (x854 * (x4 * x371)))) := null_hole t17681 ( Sp.add ( Sp.add ( Sp.cmul (Numerics.cv 249) (Sp.mem (F := x66 ) (lm := fam3) (List.Mem.head _)) ) ( Sp.cmul (Numerics.cv 250) (Sp.mem (F := x70 ) (lm := fam3) (List.Mem.tail _ <| List.Mem.head _)) ) ) ( Sp.cmul (Numerics.cv 251) (Sp.mem (F := x74 ) (lm := fam3) (List.Mem.tail _ <| List.Mem.tail _ <| List.Mem.head _)) ) ) ( Sp.add ( Sp.add ( Sp.cmul (Numerics.cv 256) (Sp.mem (F := x66 ) (lm := fam3) (List.Mem.head _)) ) ( Sp.cmul (Numerics.cv 257) (Sp.mem (F := x70 ) (lm := fam3) (List.Mem.tail _ <| List.Mem.head _)) ) ) ( Sp.cmul (Numerics.cv 258) (Sp.mem (F := x74 ) (lm := fam3) (List.Mem.tail _ <| List.Mem.tail _ <| List.Mem.head _)) ) ) t17693 t17697 t21 t144
theorem t17754 (hF : Facts) : St (asym ((2 : Fn) * (x80 * (x106 * x107))) ) (asym x974 ) (Numerics.cv 0) := …  -- left out, as it's much like another proof
theorem t18613 (hF : Facts) : Null OO fam14 fam3 (((2 : Fn) * x973) * (x914 * (x928 * (x4 * x371)))) := …  -- left out, as it's much like another proof
theorem t18667 (hF : Facts) : St (asym ((2 : Fn) * (x80 * (x108 * x109))) ) (asym x1047 ) (Numerics.cv 0) := …  -- left out, as it's much like another proof
theorem t19440 (hF : Facts) : Null OO fam14 fam3 (((2 : Fn) * x1046) * (x987 * (x1001 * (x4 * x371)))) := …  -- left out, as it's much like another proof
theorem t19453 : asym x93 = x8659 := (asym_eq t19444 t19446 t19448 t19450 t19452 :)
theorem t24862 : asym ((2 : Fn) * (x80 * (x81 * x94))) = x9620 := (asym_eq t24853 t24855 t24856 t24858 t24861 :)
theorem t26606 : asym ((2 : Fn) * (x80 * (x81 * x95))) = x9946 := (asym_eq t26597 t26599 t26600 t26602 t26605 :)
theorem t27497 : asym ((2 : Fn) * (x80 * (x81 * x96))) = x10146 := (asym_eq t27490 t27491 t27492 t27493 t27496 :)
theorem t27661 : asym x292 = x10169 := (asym_eq t8214 t8308 t8386 t8495 t8605 :)
theorem t28038 : asym ((2 : Fn) * (x80 * (x81 * x97))) = x10229 := (asym_eq t28031 t28032 t28033 t28034 t28037 :)
theorem t28519 : asym ((2 : Fn) * (x80 * (x81 * x98))) = x10294 := (asym_eq t28512 t28513 t28514 t28515 t28518 :)
theorem t28949 : asym ((2 : Fn) * (x80 * (x81 * x99))) = x10355 := (asym_eq t28942 t28943 t28944 t28945 t28948 :)
theorem t29375 : asym ((2 : Fn) * (x80 * (x81 * x100))) = x10435 := (asym_eq t29368 t29369 t29370 t29371 t29374 :)
theorem t29799 : asym ((2 : Fn) * (x80 * (x81 * x101))) = x10499 := (asym_eq t29792 t29793 t29794 t29795 t29798 :)
theorem t30214 : asym ((2 : Fn) * (x80 * (x81 * x102))) = x10567 := (asym_eq t30207 t30208 t30209 t30210 t30213 :)
theorem t30638 : asym ((2 : Fn) * (x80 * (x81 * x103))) = x10652 := (asym_eq t30631 t30632 t30633 t30634 t30637 :)
theorem t31031 : asym ((2 : Fn) * (x80 * (x104 * x105))) = x10713 := (asym_eq t31022 t31023 t31024 t31026 t31030 :)
theorem t32587 : asym ((2 : Fn) * (x80 * (x106 * x107))) = x11062 := (asym_eq t32578 t32579 t32580 t32582 t32586 :)
theorem t33854 : asym ((2 : Fn) * (x80 * (x108 * x109))) = x11375 := (asym_eq t33846 t33847 t33848 t33850 t33853 :)
theorem t34867 (hF : Facts) : ∃ ρ E, St (asym x93 ) ρ E := ⟨_, _, (t1773 hF) ⟩
theorem t34889 (hF : Facts) : St (asym ((2 : Fn) * (x80 * (x81 * x1048))) ) (asym x11668 ) (Numerics.cv 289) := …  -- left out, as it's much like another proof
theorem t34890 (hF : Facts) : ∃ ρ E, St (asym ((2 : Fn) * (x80 * (x81 * x1048))) ) ρ E := ⟨_, _, (t34889 hF) ⟩
theorem t34911 (hF : Facts) : St (asym ((2 : Fn) * (x80 * (x81 * x1049))) ) (asym x11712 ) (Numerics.cv 292) := …  -- left out, as it's much like another proof
theorem t34912 (hF : Facts) : ∃ ρ E, St (asym ((2 : Fn) * (x80 * (x81 * x1049))) ) ρ E := ⟨_, _, (t34911 hF) ⟩
theorem t34933 (hF : Facts) : St (asym ((2 : Fn) * (x80 * (x81 * x1050))) ) (asym x11755 ) (Numerics.cv 295) := …  -- left out, as it's much like another proof
theorem t34934 (hF : Facts) : ∃ ρ E, St (asym ((2 : Fn) * (x80 * (x81 * x1050))) ) ρ E := ⟨_, _, (t34933 hF) ⟩
theorem t34935 (hF : Facts) : ∀ k < 4, ∃ ρ E, St (asym (PhiL k)) ρ E := Nat.forall_lt_succ_right.2 ⟨ Nat.forall_lt_succ_right.2 ⟨ Nat.forall_lt_succ_right.2 ⟨ Nat.forall_lt_succ_right.2 ⟨ fun _ h => absurd h (Nat.not_lt_zero _) , (by simp only [PhiL, Nat.reduceEqDiff, ↓reduceIte]; exact (t34867 hF) ) ⟩ , (by simp only [PhiL, Nat.reduceEqDiff, ↓reduceIte]; exact (t34890 hF) ) ⟩ , (by simp only [PhiL, Nat.reduceEqDiff, ↓reduceIte]; exact (t34912 hF) ) ⟩ , (by simp only [PhiL, Nat.reduceEqDiff, ↓reduceIte]; /-> ⊢ ∃ ρ E, St (asym (2 * (x80 * (x81 * x1050)))) ρ E -/ exact (t34934 hF) ) ⟩
theorem t35004 : asym ((2 : Fn) * (x80 * (x81 * x1048))) = x11772 := (asym_eq t34999 t35000 t35001 t35002 t35003 :)
theorem t35489 : asym ((2 : Fn) * (x80 * (x81 * x1049))) = x11902 := (asym_eq t35484 t35485 t35486 t35487 t35488 :)
theorem t35945 : asym ((2 : Fn) * (x80 * (x81 * x1050))) = x12029 := (asym_eq t35940 t35941 t35942 t35943 t35944 :)
proof_steps [@HAdd.hAdd Fn Fn Fn _, @HSub.hSub Fn Fn Fn _, @HMul.hMul Fn Fn Fn _, @Neg.neg Fn _, @HPow.hPow Fn ℕ Fn _, @Pf.peel, @pfBase, OO, @Ap.pm, @Pm.zero, q0312, @Pf.cg, @Ap.toSmall, @Sc.pm, @Sc.subst, @Sc.cg, @Ap.cg, @Ap.add0, @Ap.neg0, @Ap.mul0, @Ap.small, @Sc.addx, @leafV, @leafW, @Sc.up1, @Sc.kmulx, @Sc.mulx, @Pm.mul, q0231, @Ap.trans, @Ap.subst, @Ap.add, @Ap.addr, @Ap.kmul0, @Pm.add, @Pm.lst, @Ap.ofSc, (show Cs 2 2 from Cs.nat 2), @Good.add, q3012, q1023, @Pf.orb, @Pf.min, @Pf.add, @Pf.kmul, @Cs.cst, @Pm.sub, @Pf.mul, q1203, @Du.kin, @Lap.sub, @laplX, s6, @Ap.neg, @Good.sub, @glX, s3, @leaf0, @Sc.neg, @isLX, @Ap.up, @Good.neg, s12, q3201, q0213, @Du.add, @Du.base, s5, @Pm.neg, @Pm.klst, @Cs.neg, @Cs.mul, @Pm.cs, q2013, @Ap.hardyC, @Ap.hardy, q3102, q1230, q3210, q2301, @Pf.up, @Pf.neg, @Du.asym, @Lap.add, s9, @Lap.kmul, s4, s1, @Lap.mulx, @Ap.refl, @Lap.k, q0321, q3021, @Cs.add, @Good.kmul, @Sc.add, @Sc.kmul, @Sc.ofAp, s10, @fdX, @Good.pmx, (show Cs 4 4 from Cs.nat 4), @Cs.sub, Numerics.cv, @En.sc, @Good.up1, @En.add, @En.cg, @En.prof, @Du0.single, @En.du0, @Good.mulx, @cdist_sound, s2] "… (81516 characters of data)"
theorem t441 (hF : Facts) : Orb.WB (t142 hF) := Orb.wb (t142 hF) t143 t21 t144 (t150 hF) (t158 hF) (t440 hF) (hF.2.2.1.2.2.2.2.1.1.2) (hF.2.2.1.2.2.2.2.1.2.1)
theorem t8158 (hF : Facts) : Du OO (asym x3816 ) Numerics.r2427 Numerics.r2428 := (Du.cg (Du.add (t6338 hF) (t8156 hF) ) _ (Eq.trans (congrArg asym ( t8157 ((2 : Fn) * (x124 * ((x75 * x76) * x81))) (x138 * ((2 : Fn) * (x81 * x82))) (x161 * (x75 * x76)) (x172 * ((2 : Fn) * (x75 * x81))) (x194 * (x76 * x81)) x230 x291 (x3308 * (x375 * (x4 * x371))) ) ) (asym_add x3817 x3818 )) :)
theorem t12263 (hF : Facts) : US OO fam14 fam3 (Numerics.cv 0) ((2 : Fn) * (x80 * (x81 * x94))) x382 Numerics.r4890 Numerics.r4902 := US.mk1 t1411 (t11548 hF) (t12223 hF) (t12243 hF) (t12262 hF)

-- Left out here: 12 repetitive declarations (t12843, t13384, t13857, …, t19441).
theorem t34865 (hF : Facts) : ∀ k < 14, ∀ l < k + 1, En (PhiU k) (ResU l) (Numerics.lowv k l) (Numerics.lowr k l) := Nat.forall_lt_succ_right.2 ⟨ Nat.forall_lt_succ_right.2 ⟨ Nat.forall_lt_succ_right.2 ⟨ Nat.forall_lt_succ_right.2 ⟨ Nat.forall_lt_succ_right.2 ⟨ Nat.forall_lt_succ_right.2 ⟨ Nat.forall_lt_succ_right.2 ⟨ Nat.forall_lt_succ_right.2 ⟨ Nat.forall_lt_succ_right.2 ⟨ Nat.forall_lt_succ_right.2 ⟨ Nat.forall_lt_succ_right.2 ⟨ Nat.forall_lt_succ_right.2 ⟨ Nat.forall_lt_succ_right.2 ⟨ Nat.forall_lt_succ_right.2 ⟨ fun _ h => absurd h (Nat.not_lt_zero _) , ( Nat.forall_lt_succ_right.2 ⟨ fun  … (15440 more characters)
theorem t34998 (hF : Facts) : Eu (Numerics.cv 1) x93 x93 Numerics.r11190 Numerics.r11192 := (Eu.mk (Numerics.cv 1) (t1773 hF) (t24852 hF) (t34997 hF) :)
theorem t35177 (hF : Facts) : Eu (Numerics.cv 1) ((2 : Fn) * (x80 * (x81 * x1048))) x93 Numerics.r11269 Numerics.r11270 := (Eu.mk (Numerics.cv 1) (t1773 hF) (t35171 hF) (t35176 hF) :)
theorem t35483 (hF : Facts) : Eu (Numerics.cv 1) ((2 : Fn) * (x80 * (x81 * x1048))) ((2 : Fn) * (x80 * (x81 * x1048))) Numerics.r11394 Numerics.r11395 := (Eu.mk (Numerics.cv 1) (t34889 hF) (t35446 hF) (t35482 hF) :)
theorem t35657 (hF : Facts) : Eu (Numerics.cv 1) ((2 : Fn) * (x80 * (x81 * x1049))) x93 Numerics.r11468 Numerics.r11469 := (Eu.mk (Numerics.cv 1) (t1773 hF) (t35655 hF) (t35656 hF) :)
theorem t35681 (hF : Facts) : Eu (Numerics.cv 1) ((2 : Fn) * (x80 * (x81 * x1049))) ((2 : Fn) * (x80 * (x81 * x1048))) Numerics.r11477 Numerics.r11478 := (Eu.mk (Numerics.cv 1) (t34889 hF) (t35658 hF) (t35680 hF) :)
theorem t35939 (hF : Facts) : Eu (Numerics.cv 1) ((2 : Fn) * (x80 * (x81 * x1049))) ((2 : Fn) * (x80 * (x81 * x1049))) Numerics.r11593 Numerics.r11594 := (Eu.mk (Numerics.cv 1) (t34911 hF) (t35910 hF) (t35938 hF) :)
theorem t36116 (hF : Facts) : Eu (Numerics.cv 1) ((2 : Fn) * (x80 * (x81 * x1050))) x93 Numerics.r11667 Numerics.r11668 := (Eu.mk (Numerics.cv 1) (t1773 hF) (t36114 hF) (t36115 hF) :)
theorem t36138 (hF : Facts) : Eu (Numerics.cv 1) ((2 : Fn) * (x80 * (x81 * x1050))) ((2 : Fn) * (x80 * (x81 * x1048))) Numerics.r11675 Numerics.r11676 := (Eu.mk (Numerics.cv 1) (t34889 hF) (t36117 hF) (t36137 hF) :)
theorem t36155 (hF : Facts) : Eu (Numerics.cv 1) ((2 : Fn) * (x80 * (x81 * x1050))) ((2 : Fn) * (x80 * (x81 * x1049))) Numerics.r11684 Numerics.r11685 := (Eu.mk (Numerics.cv 1) (t34911 hF) (t36139 hF) (t36154 hF) :)
theorem t36415 (hF : Facts) : Eu (Numerics.cv 1) ((2 : Fn) * (x80 * (x81 * x1050))) ((2 : Fn) * (x80 * (x81 * x1050))) Numerics.r11802 Numerics.r11803 := (Eu.mk (Numerics.cv 1) (t34933 hF) (t36394 hF) (t36414 hF) :)
theorem t36416 (hF : Facts) : ∀ k < 4, ∀ l < k + 1, Eu (Numerics.cv 1) (PhiL k) (PhiL l) (Numerics.upv k l) (Numerics.upr k l) := Nat.forall_lt_succ_right.2 ⟨ Nat.forall_lt_succ_right.2 ⟨ Nat.forall_lt_succ_right.2 ⟨ Nat.forall_lt_succ_right.2 ⟨ fun _ h => absurd h (Nat.not_lt_zero _) , ( Nat.forall_lt_succ_right.2 ⟨ fun _ h => absurd h (Nat.not_lt_zero _) , (by simp only [PhiL, Numerics.upv, Numerics.upr, Nat.reduceEqDiff, ↓reduceIte]; exact (t34998 hF) ) ⟩ ) ⟩ , ( Nat.forall_lt_succ_right.2 ⟨ Nat.forall_lt_succ_right.2 ⟨ fun _ h => absurd h (Nat.not_lt_zero _) , (by simp only [PhiL, Numerics.upv, Numerics.upr, Nat.reduceEqDiff, ↓reduceIte]; exact (t35177 hF) ) ⟩ , (by simp only [PhiL, Numerics.upv, Numerics.upr, Nat.reduceEqDiff, ↓reduceIte]; exact (t35483 hF) ) ⟩ ) ⟩ , ( Nat.forall_lt_succ_right.2 ⟨ Nat.forall_lt_succ_right.2 ⟨ Nat.forall_lt_succ_right.2 ⟨ fun _ h => absurd h (Nat.not_lt_zero _) , (by simp only [PhiL, Numerics.upv, Numerics.upr, Nat.reduceEqDiff, ↓reduceIte]; exact (t35657 hF) ) ⟩ , (by simp only [PhiL, Numerics.upv, Numerics.upr, Nat.reduceEqDiff, ↓reduceIte]; exact (t35681 hF) ) ⟩ , (by simp only [PhiL, Numerics.upv, Numerics.upr, Nat.reduceEqDiff, ↓reduceIte]; exact (t35939 hF) ) ⟩ ) ⟩ , ( Nat.forall_lt_succ_right.2 ⟨ Nat.forall_lt_succ_right.2 ⟨ Nat.forall_lt_succ_right.2 ⟨ Nat.forall_lt_succ_right.2 ⟨ fun _ h => absurd h (Nat.not_lt_zero _) , (by simp only [PhiL, Numerics.upv, Numerics.upr, Nat.reduceEqDiff, ↓reduceIte]; exact (t36116 hF) ) ⟩ , (by simp only [PhiL, Numerics.upv, Numerics.upr, Nat.reduceEqDiff, ↓reduceIte]; exact (t36138 hF) ) ⟩ , (by simp only [PhiL, Numerics.upv, Numerics.upr, Nat.reduceEqDiff, ↓reduceIte]; exact (t36155 hF) ) ⟩ , (by simp only [PhiL, Numerics.upv, Numerics.upr, Nat.reduceEqDiff, ↓reduceIte]; /-> ⊢ Eu (Numerics.cv 1) (2 * (x80 * (x81 * x1050))) (2 * (x80 * (x81 * x1050))) Numerics.r11802 Numerics.r11803 -/ exact (t36415 hF) ) ⟩ ) ⟩
theorem t36417 (hF : Facts) : (Numerics.cv 1) + 224 / 3 ∈ LS := upper PhiL Numerics.upv Numerics.upr (t34935 hF) (t36416 hF) (hF.2.2.1.2.2.2.2.2.2.1)
proof_steps [@HAdd.hAdd Fn Fn Fn _, @HSub.hSub Fn Fn Fn _, @HMul.hMul Fn Fn Fn _, @Neg.neg Fn _, @HPow.hPow Fn ℕ Fn _, @Du.single, @Ap.trans, @Ap.cg, @Ap.add, @Ap.kmul0] "… (889 characters of data)"
theorem t11505 (hF : Facts) : Du OO (asym x293 ) Numerics.r2835 Numerics.r2836 := (Du.cg (Du.add (t11498 hF) (t11503 hF) ) _ (Eq.trans (congrArg asym ( t11504 x293 x3307 x6 x373 x8 x374 x2 x3 x370 ) ) (asym_add x3816 (x3308 * (x375 * (x4 * x371))) )) :)
theorem t11506 (hF : Facts) : US OO fam14 fam3 (Numerics.cv 0) x93 x293 Numerics.r2835 Numerics.r2836 := US.mk0 (t1773 hF) (t11505 hF)
theorem t19442 (hF : Facts) : ∀ k < 14, US OO fam14 fam3 (Numerics.cv 0) (PhiU k) (ResU k) (fun x y z w => Numerics.pb k x y z w) (fun x y z w => Numerics.pk k x y z w) := Nat.forall_lt_succ_right.2 ⟨ Nat.forall_lt_succ_right.2 ⟨ Nat.forall_lt_succ_right.2 ⟨ Nat.forall_lt_succ_right.2 ⟨ Nat.forall_lt_succ_right.2 ⟨ Nat.forall_lt_succ_right.2 ⟨ Nat.forall_lt_succ_right.2 ⟨ Nat.forall_lt_succ_right.2 ⟨ Nat.forall_lt_succ_right.2 ⟨ Nat.forall_lt_succ_right.2 ⟨ Nat.forall_lt_succ_right.2 ⟨ Nat.forall_lt_succ_right.2 ⟨ Nat.forall_lt_succ_right.2 ⟨ Nat.forall_lt_succ_right.2 ⟨ fun _ h => absurd h (Nat.not_lt_zero _) , (by simp only [PhiU, ResU, Numerics.pb, Numerics.pk, Nat.reduceEqDiff, ↓reduceIte]; exact (t11506 hF) ) ⟩ , (by simp only [PhiU, ResU, Numerics.pb, Numerics.pk, Nat.reduceEqDiff, ↓reduceIte]; exact (t12263 hF) ) ⟩ , (by simp only [PhiU, ResU, Numerics.pb, Numerics.pk, Nat.reduceEqDiff, ↓reduceIte]; exact (t12843 hF) ) ⟩ , (by simp only [PhiU, ResU, Numerics.pb, Numerics.pk, Nat.reduceEqDiff, ↓reduceIte]; exact (t13384 hF) ) ⟩ , (by simp only [PhiU, ResU, Numerics.pb, Numerics.pk, Nat.reduceEqDiff, ↓reduceIte]; exact (t13857 hF) ) ⟩ , (by simp only [PhiU, ResU, Numerics.pb, Numerics.pk, Nat.reduceEqDiff, ↓reduceIte]; exact (t14358 hF) ) ⟩ , (by simp only [PhiU, ResU, Numerics.pb, Numerics.pk, Nat.reduceEqDiff, ↓reduceIte]; exact (t14842 hF) ) ⟩ , (by simp only [PhiU, ResU, Numerics.pb, Numerics.pk, Nat.reduceEqDiff, ↓reduceIte]; exact (t15299 hF) ) ⟩ , (by simp only [PhiU, ResU, Numerics.pb, Numerics.pk, Nat.reduceEqDiff, ↓reduceIte]; exact (t15758 hF) ) ⟩ , (by simp only [PhiU, ResU, Numerics.pb, Numerics.pk, Nat.reduceEqDiff, ↓reduceIte]; exact (t16226 hF) ) ⟩ , (by simp only [PhiU, ResU, Numerics.pb, Numerics.pk, Nat.reduceEqDiff, ↓reduceIte]; exact (t16711 hF) ) ⟩ , (by simp only [PhiU, ResU, Numerics.pb, Numerics.pk, Nat.reduceEqDiff, ↓reduceIte]; exact (t17699 hF) ) ⟩ , (by simp only [PhiU, ResU, Numerics.pb, Numerics.pk, Nat.reduceEqDiff, ↓reduceIte]; exact (t18614 hF) ) ⟩ , (by simp only [PhiU, ResU, Numerics.pb, Numerics.pk, Nat.reduceEqDiff, ↓reduceIte]; exact (t19441 hF) ) ⟩
theorem t34866 (hF : Facts) : ∀ e ∈ LS, (Numerics.cv 0) + 224 / 3 ≤ e := lower (t142 hF) hF.2.1 (t441 hF) (t443 hF) (t1286 hF) (t1410 hF) (rfl : _ = 14) rfl PhiU ResU (fun k x y z w => Numerics.pb k x y z w) (fun k x y z w => Numerics.pk k x y z w) Numerics.lowv Numerics.lowr (t19442 hF) (t34865 hF) (hF.2.2.1.2.2.2.2.1.2.2) (hF.2.2.1.2.2.2.2.2.1.2)
theorem result (hF : Facts) : Claim (-176.42706618207) ∧ ¬Claim (-176.42483302605) := /- t0 t1 t2 t3 t4 t5 -/ finish (t34866 hF) (t36417 hF) (hF.2.2.1.2.2.2.2.2.2.2.1) (hF.2.2.1.2.2.2.2.2.2.2.2)
end Q
end

theorem main : Facts → Claim (-176.42706618207) ∧ ¬Claim (-176.42483302605) :=
  Q.result
```
